# Energy of H₇²⁺ as a ring of 7 nuclei with neighbours about 1.8 bohr apart: bounds proved in Lean

## Problem

I want rigorous lower and upper bounds on the ground-state energy of H₇²⁺ as a ring of 7 nuclei with neighbours about 1.8 bohr apart, in hartree. It has 5 electrons, whose total spin is free. The Hamiltonian is the nonrelativistic Coulomb one, with fixed point nuclei, and the energy includes their repulsion. The Lean file below gives their positions in bohr.

## Result

The exact value is between -2.7956862 and -2.7904205. The bounds differ by 0.19% of the size of the lower one.

## The claim in Lean 4

```lean
import Mathlib

open MeasureTheory

abbrev Space := EuclideanSpace ℝ (Fin 3)

/-- `N` quantum particles: their masses, their potential energy, and a condition on their wave function. -/
structure Particles (N : ℕ) where
  mass : Fin N → ℝ
  potential : (Fin N → Space) → ℝ
  Allowed : ((Fin N → Space) → ℝ) → Prop

def Particles.IsState {N : ℕ} (S : Particles N) (ψ : (Fin N → Space) → ℝ) : Prop :=
  ContDiff ℝ (⊤ : ℕ∞) ψ ∧ HasCompactSupport ψ ∧ S.Allowed ψ ∧ ∫ x, ψ x ^ 2 = 1

noncomputable def kinetic {N : ℕ} (mass : Fin N → ℝ) (ψ : (Fin N → Space) → ℝ)
    (x : Fin N → Space) : ℝ :=
  ∑ i, ∑ k, fderiv ℝ ψ x (Pi.single i (EuclideanSpace.single k 1)) ^ 2 / (2 * mass i)

noncomputable def Particles.energy {N : ℕ} (S : Particles N) (ψ : (Fin N → Space) → ℝ) : ℝ :=
  ∫ x, (kinetic S.mass ψ x + S.potential x * ψ x ^ 2)

noncomputable def Particles.groundEnergy {N : ℕ} (S : Particles N) : ℝ :=
  sInf (S.energy '' {ψ | S.IsState ψ})

/-- The Pauli principle for electrons, of which the first `up` have spin up and the rest spin down. -/
def Pauli {N : ℕ} (up : ℕ) (ψ : (Fin N → Space) → ℝ) : Prop :=
  ∀ i j : Fin N, i ≠ j → (i.val < up ↔ j.val < up) → ∀ x, ψ (x ∘ Equiv.swap i j) = -ψ x

/-- The Coulomb energy of electrons at `x`, among nuclei given as (charge, position). -/
noncomputable def coulomb {N : ℕ} (nuclei : List (ℝ × Space)) (x : Fin N → Space) : ℝ :=
  ∑ i, ((∑ j ∈ Finset.Iio i, 1 / ‖x i - x j‖) - (nuclei.map fun n => n.1 / ‖x i - n.2‖).sum)

/-- The Coulomb repulsion of the nuclei, with each pair counted once. -/
noncomputable def nuclearRepulsion : List (ℝ × Space) → ℝ
  | [] => 0
  | n :: rest => (rest.map fun m => n.1 * m.1 / ‖n.2 - m.2‖).sum + nuclearRepulsion rest

/-- `N` electrons, `up` of them with spin up, among fixed nuclei. -/
noncomputable def molecule (N up : ℕ) (nuclei : List (ℝ × Space)) : Particles N where
  mass _ := 1
  potential x := coulomb nuclei x + nuclearRepulsion nuclei
  Allowed := Pauli up

/-- The same particles, with a further condition on their wave function. -/
def Particles.restrict {N : ℕ} (S : Particles N) (P : ((Fin N → Space) → ℝ) → Prop) : Particles N :=
  { S with Allowed := fun ψ => S.Allowed ψ ∧ P ψ }

/-- The same particles, with `V` added to their potential energy. -/
def Particles.perturb {N : ℕ} (S : Particles N) (V : (Fin N → Space) → ℝ) : Particles N :=
  { S with potential := fun x => S.potential x + V x }

/-- The energy levels, by the min-max principle. They are counted from 0, with multiplicity. -/
noncomputable def Particles.level {N : ℕ} (S : Particles N) (k : ℕ) : ℝ :=
  sInf {E | ∃ ψ : Fin (k + 1) → (Fin N → Space) → ℝ, ∀ c : Fin (k + 1) → ℝ, ∑ a, c a ^ 2 = 1 →
    S.IsState (∑ a, c a • ψ a) ∧ S.energy (∑ a, c a • ψ a) ≤ E}

noncomputable def mean {N : ℕ} (f ψ : (Fin N → Space) → ℝ) : ℝ :=
  ∫ x, f x * ψ x ^ 2

/-- The value of `A` in the ground state, or its least value if there are several: the lower limit of
`A ψ` as the energy of `ψ` tends to the lowest. -/
noncomputable def Particles.groundValue {N : ℕ} (S : Particles N) (A : ((Fin N → Space) → ℝ) → ℝ) : ℝ :=
  sSup {a | ∃ ε > 0, ∀ ψ, S.IsState ψ → S.energy ψ ≤ S.groundEnergy + ε → a ≤ A ψ}

noncomputable def nuclei : List (ℝ × Space) :=
  [(1, !₂[1.293, 1.622, 0]), (1, !₂[-0.462, 2.022, 0]), (1, !₂[-1.869, 0.9, 0]),
   (1, !₂[-1.869, -0.9, 0]), (1, !₂[-0.462, -2.022, 0]), (1, !₂[1.293, -1.622, 0]),
   (1, !₂[2.074, 0, 0])]

noncomputable def quantity : ℝ :=
  (molecule 5 3 nuclei).groundEnergy

def Claim (bound : ℝ) : Prop :=
  bound ≤ quantity
```

## Numerical facts

These assertions were checked in ball arithmetic. The proof assumes them, as the proposition `Facts` about exact real numbers, with their definitions in the namespace `Numerics`. A body of `...` stands for an array in the certificate.

```python
# Numerical facts for the H7(2+) bounds; see Solution.lean for their meaning.
bits = 100
def par(a: Nat) -> Nat: ...
def ta(a: Nat) -> Nat: ...
def tb(a: Nat) -> Nat: ...
def cst(a: Nat) -> Real: ...
def gl(a: Nat) -> Real: ...
def gx(a: Nat) -> Real: ...
def gy(a: Nat) -> Real: ...
def gz(a: Nat) -> Real: ...
nG = par(0)
nB = par(1)
nX = par(2)
nF = par(3)
oB = par(4)
nb = par(5)
oG = par(6)
nGa = par(7)
oP = par(8)
nP = par(9)
nLo = par(10)
nd = par(11)
mf = par(12)
nA = par(13)
nT = par(14)
nE = par(15)
rk = par(16)
nSt = par(17)
lO = par(18)
lR = par(19)
lM = par(20)
lB = par(21)
lN = par(22)
lQ = par(23)
lRw = par(24)
uO = par(25)
uR = par(26)
um = par(27)
uM = par(28)
uF = par(29)
uB = par(30)
uN = par(31)
uN0 = par(32)
uQ = par(33)
uRw = par(34)
th0 = cst(0)
thr = cst(1)
thw = cst(2)
lam = cst(3)
FQ = cst(4)
kap = cst(5)
gap = cst(6)
e10 = cst(7)
dlt = cst(8)
eta = cst(9)
eup = cst(10)
nv = nd + mf
PI = pi
SP = sqrt(pi) / 2

# Gaussians, their 28 symmetry images, and integrals
@table(14)
def cs(n: Nat) -> Real:
    return cos(9 * pi * n / 7)
@table(14)
def sn(n: Nat) -> Real:
    return sin(9 * pi * n / 7)
@table(7)
def c7(n: Nat) -> Real:
    return cs(8 * n % 14)
@table(7)
def s7(n: Nat) -> Real:
    return sn(8 * n % 14)
@table(7)
def cas(n: Nat) -> Real:
    return c7(n) + s7(n)
@table(28 * nG)
def ow(n: Nat) -> Real:
    return exp(gl(n // 28))
def my(n: Nat) -> Real:
    return gy(n // 28) if n % 28 < 14 else -gy(n // 28)
@table(28 * nG)
def ox(n: Nat) -> Real:
    return cs(8 * (n % 28) % 14) * gx(n // 28) - sn(8 * (n % 28) % 14) * my(n)
@table(28 * nG)
def oy(n: Nat) -> Real:
    return sn(8 * (n % 28) % 14) * gx(n // 28) + cs(8 * (n % 28) % 14) * my(n)
@table(28 * nG)
def oz(n: Nat) -> Real:
    return cs(7 * (n % 28) % 14) * gz(n // 28)
def F1(s: Real) -> Real:
    return SP * erf(s) / s
def F0(x: Real) -> Real:
    return boys(0, x) if x < 0.000000001 else F1(sqrt(x))
def vol(w: Real) -> Real:
    return PI * w * sqrt(PI * w)
def pot(w: Real, d: Real) -> Real:
    return 2 / sqrt(PI * w) * F0(d / w)
def dis(w: Real, d: Real) -> Real:
    x = d / w
    return w / sqrt(PI * w) * (exp(-x) + (1 + 2 * x) * F0(x))
def sq3(x: Real, y: Real, z: Real) -> Real:
    return x * x + y * y + z * z
def sqr(x: Real) -> Real:
    return x * x
def dd(n: Nat, m: Nat) -> Real:
    return sq3(ox(n) - ox(m), oy(n) - oy(m), oz(n) - oz(m))
def pw(n: Nat, m: Nat) -> Real:
    return ow(n) * ow(m) / (ow(n) + ow(m))
def px(n: Nat, m: Nat) -> Real:
    return (ow(m) * ox(n) + ow(n) * ox(m)) / (ow(n) + ow(m))
def py(n: Nat, m: Nat) -> Real:
    return (ow(m) * oy(n) + ow(n) * oy(m)) / (ow(n) + ow(m))
def pz(n: Nat, m: Nat) -> Real:
    return (ow(m) * oz(n) + ow(n) * oz(m)) / (ow(n) + ow(m))
def kS(n: Nat, m: Nat) -> Real:
    return exp(-dd(n, m) / (ow(n) + ow(m))) * vol(pw(n, m))
def kT(n: Nat, m: Nat) -> Real:
    return kS(n, m) * ((3 - 2 * dd(n, m) / (ow(n) + ow(m))) / (ow(n) + ow(m)))
def kD(n: Nat, m: Nat) -> Real:
    return vol(ow(n)) * vol(ow(m)) * pot(ow(n) + ow(m), dd(n, m)) / (2 * PI)
def rg(t: Nat, d: Nat) -> Nat:
    return 28 * t + 8 * d % 14
def k8(k: Nat) -> Nat:
    return min(k, 14 - k)
@table(7)
def tx(a: Nat) -> Real:
    return 2.074 if a == 0 else 1.293 if a == 1 or a == 6 else -0.462 if a == 2 or a == 5 else -1.869
@table(7)
def ty(a: Nat) -> Real:
    return 0 if a == 0 else 1.622 if a == 1 else 2.022 if a == 2 else 0.9 if a == 3 else -0.9 if a == 4 else -2.022 if a == 5 else -1.622
def da(x: Real, y: Real, z: Real, a: Nat) -> Real:
    return sq3(x - ox(a), y - oy(a), z - oz(a))
def kVs(n: Nat, m: Nat) -> Real:
    w = pw(n, m)
    x = px(n, m)
    y = py(n, m)
    z = pz(n, m)
    return kS(n, m) * sum(pot(w, da(x, y, z, rg(oG, a))) for a in range(7))
def kVt(n: Nat, m: Nat) -> Real:
    w = pw(n, m)
    x = px(n, m)
    y = py(n, m)
    z = pz(n, m)
    return kS(n, m) * sum(pot(w, sq3(x - (tx(a) + 0.000286), y - ty(a), z - 0)) for a in range(7))
def gam(a: Nat) -> Real: ...
def stair(a: Nat) -> Real: ...
def kGa(n: Nat, m: Nat) -> Real:
    w = pw(n, m)
    @table(7)
    def r(a: Nat) -> Real:
        return da(px(n, m), py(n, m), pz(n, m), rg(oG, a))
    def f(v: Real) -> Real:
        return sum(exp(-r(a) / (w + v)) for a in range(7)) * vol(w * v / (w + v))
    return exp(-dd(n, m) / (ow(n) + ow(m))) * sum(gam(i) * f(ow(28 * (oG + i))) for i in range(nGa))
def kAP(n: Nat, m: Nat) -> Real:
    return 0.97999993 * kS(n, m) + (-59 / 9 * kVs(n, m) + -1 * kGa(n, m))
def kR(n: Nat, m: Nat) -> Real:
    return kS(n, m) * dis(pw(n, m), da(px(n, m), py(n, m), pz(n, m), rg(oG, 0))) if n % 7 == 0 else 0
enn = sum(1 / sqrt(sq3(tx(a) - tx(b), ty(a) - ty(b), 0)) for a in range(7) for b in range(a))
def tri(a: Nat, b: Nat) -> Nat:
    return a * (a + 1) // 2 + b
def trs(s: Nat, t: Nat) -> Nat:
    return tri(s, t) if t <= s else tri(t, s)

# Orbital pairs and the configuration interaction vector (u)
def ulab(a: Nat) -> Nat: ...
def uwt(a: Nat) -> Nat: ...
def ucj(a: Nat) -> Nat: ...
def upa(a: Nat, b: Nat, c: Nat) -> Nat: ...
def upb(a: Nat, b: Nat, c: Nat) -> Nat: ...
def upos(a: Nat, b: Nat, c: Nat) -> Nat: ...
def unp(a: Nat, b: Nat) -> Nat: ...
def uln(a: Nat, b: Nat, c: Nat) -> Nat: ...
def uqa(a: Nat, b: Nat) -> Nat: ...
def uqb(a: Nat, b: Nat) -> Nat: ...
def uqp(a: Nat, b: Nat) -> Nat: ...
def uco(a: Nat) -> Real: ...
def ug2(a: Nat, b: Nat) -> Nat:
    return (ulab(a) + ulab(b)) % 14
def ug3(x: Nat, y: Nat, z: Nat) -> Nat:
    return (8 + 13 * (ulab(x) + ulab(y) + ulab(z))) % 14
def uw3(x: Nat, y: Nat, z: Nat) -> Nat:
    return uwt(x) + uwt(y) + uwt(z)
def ulen(t: Nat, x: Nat, y: Nat, z: Nat) -> Nat:
    return uln(t, ug3(x, y, z), uw3(x, y, z)) if uw3(x, y, z) <= uB else 0
assert all((t == 0 and a <= b) or (upos(t, a, b) < unp(t, ug2(a, b)) and upa(t, ug2(a, b), upos(t, a, b)) == a and upb(t, ug2(a, b), upos(t, a, b)) == b and all(uB < v + uwt(a) + uwt(b) or upos(t, a, b) < uln(t, ug2(a, b), v) for v in range(uB+1))) for t in range(2) for a in range(uM) for b in range(uM))
assert all(upa(t, g, i) < uM and upb(t, g, i) < uM and (t == 1 or upb(t, g, i) < upa(t, g, i)) and ug2(upa(t, g, i), upb(t, g, i)) == g and upos(t, upa(t, g, i), upb(t, g, i)) == i for t in range(2) for g in range(14) for i in range(unp(t,g)))
assert all(uln(t, g, v) <= unp(t, g) for t in range(2) for g in range(14) for v in range(uB+1))
def ucnt(n: Nat) -> Nat:
    a = n // uM // uM
    b = n // uM % uM
    c = n % uM
    return ulen(0, a, b, c) if c < b and b < a else 0
@table(uM * uM * uM)
def uoff(n: Nat) -> Nat:
    return 0 if n == 0 else uoff(n - 1) + ucnt(n - 1)
def uraw(a: Nat, b: Nat, c: Nat, d: Nat, e: Nat) -> Real:
    return uco(uoff((a * uM + b) * uM + c) + upos(0, d, e)) / 2097152 if b < a and c < b and e < d and ug2(d, e) == ug3(a, b, c) and uw3(a, b, c) + uwt(d) + uwt(e) <= uB else 0
def ups2(a: Nat, b: Nat, c: Nat, d: Nat, e: Nat) -> Real:
    return uraw(a, b, c, d, e) - uraw(a, b, c, e, d)
def upsi(a: Nat, b: Nat, c: Nat, d: Nat, e: Nat) -> Real:
    return ups2(a, b, c, d, e) - ups2(b, a, c, d, e) + ups2(b, c, a, d, e) - ups2(c, b, a, d, e) + ups2(c, a, b, d, e) - ups2(a, c, b, d, e)
def usl(t: Nat, x: Nat, y: Nat, z: Nat, a: Nat, b: Nat) -> Real:
    return upsi(a, b, x, y, z) if t == 0 else upsi(a, x, y, b, z) if t == 1 else upsi(x, y, z, a, b)
uP = tri(uR, 0)
assert all(ta(tri(a, b)) == a and tb(tri(a, b)) == b and (uR <= a or tri(a, b) < uP) for a in range(max(uP,uR)) for b in range(a+1))
def umr(a: Nat) -> Nat: ...
def urp(a: Nat) -> Nat: ...
def uri(a: Nat, b: Nat) -> Nat: ...
assert all(umr(s) < uR and gl(uO + umr(s)) == gl(uO + s) and gx(uO + umr(s)) == gx(uO + s) and gz(uO + umr(s)) == -gz(uO + s) and all(urp(uri(s, t)) == trs(s, t) or urp(uri(umr(s), umr(t))) == trs(umr(s), umr(t)) for t in range(uR)) for s in range(uR))
assert all(gy(uO + s) == 0 for s in range(uR))
assert all(ulab(a) < 14 and ucj(a) < uM and ucj(ucj(a)) == a and ug2(a, ucj(a)) == 0 for a in range(uM))
assert all((uqa((ulab(a) + ulab(b)) % 7, uqp(a, b)) == a and uqb((ulab(a) + ulab(b)) % 7, uqp(a, b)) == b) or (uqa((ulab(a) + ulab(b)) % 7, uqp(a, b)) == b and uqb((ulab(a) + ulab(b)) % 7, uqp(a, b)) == a) for a in range(uM) for b in range(uM))
@table(uP, 7, 7)
def upK(p: Nat, d: Nat, e: Nat) -> Real:
    return kS(rg(uO + ta(p), d), rg(uO + tb(p), e))
@table(uP, 7, 7)
def upW(p: Nat, d: Nat, e: Nat) -> Real:
    return pw(rg(uO + ta(p), d), rg(uO + tb(p), e))
@table(uP, 7, 7)
def upX(p: Nat, d: Nat, e: Nat) -> Real:
    return px(rg(uO + ta(p), d), rg(uO + tb(p), e))
@table(uP, 7, 7)
def upY(p: Nat, d: Nat, e: Nat) -> Real:
    return py(rg(uO + ta(p), d), rg(uO + tb(p), e))
@table(uP, 7, 7)
def upZ(p: Nat, d: Nat, e: Nat) -> Real:
    return pz(rg(uO + ta(p), d), rg(uO + tb(p), e))
def uI(p: Nat, q: Nat, c: Nat, d: Nat, e: Nat) -> Real:
    return upK(p, 0, c) * upK(q, d, e) * pot(upW(p, 0, c) + upW(q, d, e), sq3(upX(p, 0, c) - upX(q, d, e), upY(p, 0, c) - upY(q, d, e), upZ(p, 0, c) - upZ(q, d, e)))

# Upper bound
def uC0(a: Nat, b: Nat, c: Nat) -> Real: ...
def kH(n: Nat, m: Nat) -> Real:
    return kT(n, m) - kVt(n, m)
@table(uR, uR, 7, 7)
def uT0(s: Nat, t: Nat, d: Nat, e: Nat) -> Real:
    return kH(rg(uO + s, d), rg(uO + t, e))
@table(7, uR, uR)
def uT(k: Nat, s: Nat, t: Nat) -> Real:
    return sum(c7(k * (6 * d + e) % 7) * uT0(s, t, d, e) for d in range(7) for e in range(7))
@table(14, 2, 2, 14)
def csn(k: Nat, a: Nat, b: Nat, d: Nat) -> Real:
    return cs(k * d % 14) if a == b else sn(k * d % 14)
@table(8, 2 * uF, 2 * uF)
def uS(k: Nat, j: Nat, i: Nat) -> Real:
    return 28 * sum(csn(k, i % 2, j % 2, d) * (kS(28 * (uO + i // 2) + (d), 28 * (uO + j // 2)) + kS(28 * (uO + i // 2) + (14 + d), 28 * (uO + j // 2)) if i % 2 == 0 else kS(28 * (uO + i // 2) + (14 + d), 28 * (uO + j // 2)) - kS(28 * (uO + i // 2) + (d), 28 * (uO + j // 2)) if j % 2 == 0 else kS(28 * (uO + i // 2) + (d), 28 * (uO + j // 2)) - kS(28 * (uO + i // 2) + (14 + d), 28 * (uO + j // 2))) for d in range(14))
@table(8, um, um)
def uS0(k: Nat, a: Nat, b: Nat) -> Real:
    return sum((uC0(k, b, j // 2) if j % 2 == 0 else 0) * sum((uC0(k, a, i // 2) if i % 2 == 0 else 0) * uS(k, j, i) for i in range(2*uF)) for j in range(2*uF))
@table(8, um + 1, um, um)
def uGS(k: Nat, n: Nat, i: Nat, j: Nat) -> Real:
    return uS0(k, i, j) if n == 0 else (real(1) if i == j else 0) if i == n - 1 or j == n - 1 else uGS(k, n - 1, i, j) - uGS(k, n - 1, i, n - 1) * uGS(k, n - 1, n - 1, j) / uGS(k, n - 1, n - 1, n - 1)
@table(8, um + 1, um, uF)
def uGU(k: Nat, n: Nat, i: Nat, s: Nat) -> Real:
    return uC0(k, i, s) if n == 0 else uGU(k, n - 1, i, s) / sqrt(uGS(k, n - 1, i, i)) if i == n - 1 else uGU(k, n - 1, i, s) - uGS(k, n - 1, i, n - 1) / uGS(k, n - 1, n - 1, n - 1) * uGU(k, n - 1, n - 1, s)
def umk(a: Nat) -> Nat: ...
def ujx(a: Nat) -> Nat: ...
assert all(0 < uGS(k, n, n, n) for k in range(8) for n in range(umk(k)))
assert all(ujx(p) < umk(k8(ulab(p))) and ujx(ucj(p)) == ujx(p) and all(ulab(p) != ulab(q) or ujx(p) != ujx(q) or p == q for q in range(uM)) for p in range(uM))
assert uF <= uR and uR <= 2 * uF and all((gl(uO + (uF + s)) == gl(uO + s) and gx(uO + (uF + s)) == gx(uO + s) and gz(uO + (uF + s)) == -gz(uO + s)) if uF + s < uR else gz(uO + s) == 0 for s in range(uF))
def uc(p: Nat, s: Nat) -> Real:
    return uGU(k8(ulab(p)), umk(k8(ulab(p))), ujx(p), s)
@table(uM, uR)
def uC(p: Nat, s: Nat) -> Real:
    return 2 * uc(p, s) * (1 if uF + s < uR else 1 + (-1) ** ulab(p)) if s < uF else 2 * uc(p, s - uF) * (-1) ** ulab(p)
@table(uM, uM)
def uh(a: Nat, b: Nat) -> Real:
    return sum(uC(a, s) * sum(uC(b, t) * uT(ulab(a) % 7, s, t) for t in range(uR)) for s in range(uR))
u10 = (eup - enn) / 10
def upper() -> Real:
    @table(tri(uP, 0), 4, 7, 7)
    def uH0(n: Nat, c: Nat, d: Nat, e: Nat) -> Real:
        return uI(ta(n), tb(n), c, d, e)
    @table(tri(uP, 0), 4, 7, 7)
    def uH1(n: Nat, c: Nat, d: Nat, l: Nat) -> Real:
        return sum(cas(l * e % 7) * uH0(n, c, d, e) for e in range(7))
    @table(tri(uP, 0), 4, 7, 7)
    def uH2(n: Nat, c: Nat, k: Nat, l: Nat) -> Real:
        return sum(c7(k * d % 7) * uH1(n, c, d, l) + s7(k * d % 7) * uH1(n, c, d, 6 * l % 7) for d in range(7))
    def uTu(n: Nat, j: Nat, k: Nat, l: Nat) -> Real:
        return 7 * (uH2(n, 0, k, l) + sum(cas(6 * j * (d + 1) % 7) * uH2(n, d + 1, k, l) + cas(j * (d + 1) % 7) * uH2(n, d + 1, 6 * k % 7, 6 * l % 7) for d in range(3)))
    def uTp(p: Nat, q: Nat, i: Nat, j: Nat, k: Nat, l: Nat) -> Real:
        return uTu(tri(p, q), j, k, l) if q <= p else uTu(tri(q, p), l, i, j)
    @table(4, 7, uRw, 7, uR, uR)
    def uTF(q: Nat, j: Nat, p: Nat, l: Nat, u: Nat, v: Nat) -> Real:
        return uTp(urp(p), tri(u, v), (q + 6 * j) % 7, j, 6 * (q + l) % 7, l) if v <= u else uTp(urp(p), tri(v, u), (q + 6 * j) % 7, j, l, 6 * (q + l) % 7)
    @table(4, 7, uRw, uM, uR)
    def uQ1(q: Nat, j: Nat, p: Nat, d: Nat, u: Nat) -> Real:
        l = ulab(d) % 7
        return sum(uC(d, v) * uTF(q, j, p, l, u, v) for v in range(uR))
    @table(4, 7, uRw, uQ)
    def uQ2(q: Nat, j: Nat, p: Nat, i: Nat) -> Real:
        b = uqa(6 * q % 7, i)
        d = uqb(6 * q % 7, i)
        return sum(uC(b, u) * uQ1(q, j, p, d, u) for u in range(uR))
    def uQs(q: Nat, i: Nat, j: Nat, s: Nat, t: Nat) -> Real:
        return uQ2(q, j if t <= s else (q + 6 * j) % 7, uri(s, t), i)
    @table(4, uQ, 7, uR, uR)
    def uQf(q: Nat, i: Nat, j: Nat, s: Nat, t: Nat) -> Real:
        return uQs(q, i, j, s, t) if urp(uri(s, t)) == trs(s, t) else uQs(q, i, j, umr(s), umr(t)) if (ulab(uqa(6 * q % 7, i)) + ulab(uqb(6 * q % 7, i))) % 2 == 0 else -uQs(q, i, j, umr(s), umr(t))
    @table(4, uQ, uM, uR)
    def uQ3(q: Nat, i: Nat, c: Nat, s: Nat) -> Real:
        j = ulab(c) % 7
        return sum(uC(c, t) * uQf(q, i, j, s, t) for t in range(uR))
    @table(4, uQ, uQ)
    def uQ4(q: Nat, i: Nat, j: Nat) -> Real:
        a = uqa(q, j)
        c = uqb(q, j)
        return sum(uC(a, s) * uQ3(q, i, c, s) for s in range(uR)) if (ulab(a) + ulab(c) + ulab(uqa(6 * q % 7, i)) + ulab(uqb(6 * q % 7, i))) % 2 == 0 else 0
    def uG(a: Nat, c: Nat, b: Nat, d: Nat) -> Real:
        return uQ4((ulab(a) + ulab(c)) % 7, uqp(b, d), uqp(a, c))
    def uV(a: Nat, b: Nat, c: Nat, d: Nat) -> Real:
        return uG(ucj(a), c, ucj(b), d) if (ulab(ucj(a)) + ulab(c)) % 7 < 4 else uG(a, ucj(c), b, ucj(d))
    def uK(a: Nat, b: Nat, c: Nat, d: Nat) -> Real:
        return uV(a, b, c, d) + ((uh(a, c) / 4 if b == d else 0) + (uh(b, d) / 4 - (u10 if b == d else 0) if a == c else 0))
    @table(14, uN0, uN0)
    def uK0(g: Nat, i: Nat, j: Nat) -> Real:
        return uK(upa(0, g, i), upb(0, g, i), upa(0, g, j), upb(0, g, j)) - uK(upa(0, g, i), upb(0, g, i), upb(0, g, j), upa(0, g, j)) if j <= i else 0
    @table(14, uN, uN)
    def uK1(g: Nat, i: Nat, j: Nat) -> Real:
        return uK(upa(1, g, i), upb(1, g, i), upa(1, g, j), upb(1, g, j)) if j <= i else 0
    def pe(t: Nat, x: Nat, y: Nat, z: Nat) -> Real:
        g = ug3(x, y, z)
        n = ulen(t % 2, x, y, z)
        @table(n)
        def v(i: Nat) -> Real:
            return usl(t, x, y, z, upa(t % 2, g, i), upb(t % 2, g, i))
        return sum(v(i) * (2 * sum(uK1(g, i, j) * v(j) for j in range(i)) + uK1(g, i, i) * v(i)) for i in range(n)) if t == 1 else sum(v(i) * (2 * sum(uK0(g, i, j) * v(j) for j in range(i)) + uK0(g, i, i) * v(i)) for i in range(n))
    @table(3, uM, uM)
    def row(t: Nat, x: Nat, y: Nat) -> Real:
        return sum(pe(t, x, y, z) if (t == 0 or y < x) and (t == 1 or z < y) else 0 for z in range(uM))
    return sum(row(t, x, y) for t in range(3) for x in range(uM) for y in range(uM))
assert show(upper()) < 0

# Orbital pairs and the configuration interaction vector (l)
def llab(a: Nat) -> Nat: ...
def lwt(a: Nat) -> Nat: ...
def lcj(a: Nat) -> Nat: ...
def lpa(a: Nat, b: Nat, c: Nat) -> Nat: ...
def lpb(a: Nat, b: Nat, c: Nat) -> Nat: ...
def lpos(a: Nat, b: Nat, c: Nat) -> Nat: ...
def lnp(a: Nat, b: Nat) -> Nat: ...
def lln(a: Nat, b: Nat, c: Nat) -> Nat: ...
def lqa(a: Nat, b: Nat) -> Nat: ...
def lqb(a: Nat, b: Nat) -> Nat: ...
def lqp(a: Nat, b: Nat) -> Nat: ...
def lco(a: Nat) -> Real: ...
def lg2(a: Nat, b: Nat) -> Nat:
    return (llab(a) + llab(b)) % 14
def lg3(x: Nat, y: Nat, z: Nat) -> Nat:
    return (8 + 13 * (llab(x) + llab(y) + llab(z))) % 14
def lw3(x: Nat, y: Nat, z: Nat) -> Nat:
    return lwt(x) + lwt(y) + lwt(z)
def llen(t: Nat, x: Nat, y: Nat, z: Nat) -> Nat:
    return lln(t, lg3(x, y, z), lw3(x, y, z)) if lw3(x, y, z) <= lB else 0
assert all((t == 0 and a <= b) or (lpos(t, a, b) < lnp(t, lg2(a, b)) and lpa(t, lg2(a, b), lpos(t, a, b)) == a and lpb(t, lg2(a, b), lpos(t, a, b)) == b and all(lB < v + lwt(a) + lwt(b) or lpos(t, a, b) < lln(t, lg2(a, b), v) for v in range(lB+1))) for t in range(2) for a in range(lM) for b in range(lM))
assert all(lpa(t, g, i) < lM and lpb(t, g, i) < lM and (t == 1 or lpb(t, g, i) < lpa(t, g, i)) and lg2(lpa(t, g, i), lpb(t, g, i)) == g and lpos(t, lpa(t, g, i), lpb(t, g, i)) == i for t in range(2) for g in range(14) for i in range(lnp(t,g)))
assert all(lln(t, g, v) <= lnp(t, g) for t in range(2) for g in range(14) for v in range(lB+1))
def lcnt(n: Nat) -> Nat:
    a = n // lM // lM
    b = n // lM % lM
    c = n % lM
    return llen(0, a, b, c) if c < b and b < a else 0
@table(lM * lM * lM)
def loff(n: Nat) -> Nat:
    return 0 if n == 0 else loff(n - 1) + lcnt(n - 1)
def lraw(a: Nat, b: Nat, c: Nat, d: Nat, e: Nat) -> Real:
    return lco(loff((a * lM + b) * lM + c) + lpos(0, d, e)) / 2097152 if b < a and c < b and e < d and lg2(d, e) == lg3(a, b, c) and lw3(a, b, c) + lwt(d) + lwt(e) <= lB else 0
def lps2(a: Nat, b: Nat, c: Nat, d: Nat, e: Nat) -> Real:
    return lraw(a, b, c, d, e) - lraw(a, b, c, e, d)
def lpsi(a: Nat, b: Nat, c: Nat, d: Nat, e: Nat) -> Real:
    return lps2(a, b, c, d, e) - lps2(b, a, c, d, e) + lps2(b, c, a, d, e) - lps2(c, b, a, d, e) + lps2(c, a, b, d, e) - lps2(a, c, b, d, e)
def lsl(t: Nat, x: Nat, y: Nat, z: Nat, a: Nat, b: Nat) -> Real:
    return lpsi(a, b, x, y, z) if t == 0 else lpsi(a, x, y, b, z) if t == 1 else lpsi(x, y, z, a, b)
lP = tri(lR, 0)
assert all(ta(tri(a, b)) == a and tb(tri(a, b)) == b and (lR <= a or tri(a, b) < lP) for a in range(max(lP,lR)) for b in range(a+1))
def lmr(a: Nat) -> Nat: ...
def lrp(a: Nat) -> Nat: ...
def lri(a: Nat, b: Nat) -> Nat: ...
assert all(lmr(s) < lR and gl(lO + lmr(s)) == gl(lO + s) and gx(lO + lmr(s)) == gx(lO + s) and gz(lO + lmr(s)) == -gz(lO + s) and all(lrp(lri(s, t)) == trs(s, t) or lrp(lri(lmr(s), lmr(t))) == trs(lmr(s), lmr(t)) for t in range(lR)) for s in range(lR))
assert all(gy(lO + s) == 0 for s in range(lR))
assert all(llab(a) < 14 and lcj(a) < lM and lcj(lcj(a)) == a and lg2(a, lcj(a)) == 0 for a in range(lM))
assert all((lqa((llab(a) + llab(b)) % 7, lqp(a, b)) == a and lqb((llab(a) + llab(b)) % 7, lqp(a, b)) == b) or (lqa((llab(a) + llab(b)) % 7, lqp(a, b)) == b and lqb((llab(a) + llab(b)) % 7, lqp(a, b)) == a) for a in range(lM) for b in range(lM))
@table(lP, 7, 7)
def lpK(p: Nat, d: Nat, e: Nat) -> Real:
    return kS(rg(lO + ta(p), d), rg(lO + tb(p), e))
@table(lP, 7, 7)
def lpW(p: Nat, d: Nat, e: Nat) -> Real:
    return pw(rg(lO + ta(p), d), rg(lO + tb(p), e))
@table(lP, 7, 7)
def lpX(p: Nat, d: Nat, e: Nat) -> Real:
    return px(rg(lO + ta(p), d), rg(lO + tb(p), e))
@table(lP, 7, 7)
def lpY(p: Nat, d: Nat, e: Nat) -> Real:
    return py(rg(lO + ta(p), d), rg(lO + tb(p), e))
@table(lP, 7, 7)
def lpZ(p: Nat, d: Nat, e: Nat) -> Real:
    return pz(rg(lO + ta(p), d), rg(lO + tb(p), e))
def lI(p: Nat, q: Nat, c: Nat, d: Nat, e: Nat) -> Real:
    return lpK(p, 0, c) * lpK(q, d, e) * dis(lpW(p, 0, c) + lpW(q, d, e), sq3(lpX(p, 0, c) - lpX(q, d, e), lpY(p, 0, c) - lpY(q, d, e), lpZ(p, 0, c) - lpZ(q, d, e)))

# Lower bound: the lower-bound orbitals
def mk(a: Nat) -> Nat: ...
def ix(a: Nat, b: Nat) -> Nat: ...
def jx(a: Nat) -> Nat: ...
def fc(a: Nat, b: Nat, c: Nat) -> Real: ...
@table(8, mf, 2 * nF)
def FC(k: Nat, j: Nat, i: Nat) -> Real:
    return fc(k, j, i // 2) if i % 2 == 0 and j < mk(k) else 0
assert all(jx(p) < mk(k8(llab(p))) and ix(llab(p), jx(p)) == p and jx(lcj(p)) == jx(p) and (p < nA and ix(k8(llab(p)), jx(p)) < nA or nA <= p and nA <= ix(k8(llab(p)), jx(p))) for p in range(lM))
assert all(3 <= mk(k8(k)) and mk(k8(k)) <= mf and all(ix(k, j) < lM and llab(ix(k, j)) == k and jx(ix(k, j)) == j for j in range(mk(k8(k)))) for k in range(14))
assert lO == nB + nX and nF <= lR and lR <= 2 * nF and nA <= lM and all((gl(lO + (nF + s)) == gl(lO + s) and gx(lO + (nF + s)) == gx(lO + s) and gz(lO + (nF + s)) == -gz(lO + s)) if nF + s < lR else gz(lO + s) == 0 for s in range(nF))
@table(lM, lR)
def lC(p: Nat, s: Nat) -> Real:
    return 2 * fc(k8(llab(p)), jx(p), s) * (1 if nF + s < lR else 1 + (-1) ** llab(p)) if s < nF else 2 * fc(k8(llab(p)), jx(p), s - nF) * (-1) ** llab(p)

# Pointwise inequalities for the nuclear attraction
def bw(a: Nat) -> Real: ...
def grid(a: Nat, b: Nat) -> Real: ...
def ngr(a: Nat) -> Nat: ...
assert gy(oG) == 0 and gz(oG) == 0 and all(da(tx(a) + 0.000286, ty(a), 0, rg(oG, a)) <= 0.000301 ** 2 for a in range(7))
def Gam(r: Real) -> Real:
    return sum(gam(i) * exp(-(r ** 2) / ow(28 * (oG + i))) for i in range(nGa))
assert all(0 <= gam(i) for i in range(nGa)) and stair(0) == 0 and 4 <= stair(nSt) and all(0 <= stair(i) and (1 <= 0.00006 * Gam(stair(i + 1)) or 0.000301 <= stair(i) and 0.000301 ** 2 <= (Gam(stair(i + 1)) + 0.00000001) * (0.2 * stair(i) * (stair(i) - 0.000301) ** 2 + 0.00006 * stair(i) ** 2)) for i in range(nSt))
def dmin(a: Nat, i: Nat, c: Real) -> Real:
    return sqr(max(max(grid(a, i) - c, c - grid(a, i + 1) if i < ngr(a) else 0), 0))
def dnode(a: Nat, i: Nat, c: Real) -> Real:
    return min(dmin(a, i - 1, c), dmin(a, i, c))
def lg(a: Nat, i: Nat, c: Real, v: Real) -> Real:
    return -sqr(grid(a, i) - c) / v
def ec(h: Nat, a: Nat, i: Nat, j: Nat, c: Real, v: Real) -> Real:
    return (exp(sqr(grid(a, i + 1) - grid(a, i)) / (4 * v)) * exp(lg(a, j, c, v)) if i < ngr(a) else exp(-dmin(a, i, c) / v)) if h == 1 else exp((lg(a, i, c, v) + lg(a, i + 1, c, v)) / 2) * (1 + lg(a, j, c, v) - (lg(a, i, c, v) + lg(a, i + 1, c, v)) / 2) if i < ngr(a) and abs(lg(a, i, c, v) - lg(a, i + 1, c, v)) < 2 else 0
def eb(h: Nat, a: Nat, i: Nat, c: Real, v: Real) -> Real:
    return max(ec(h, a, i - 1, i, c, v), ec(h, a, i, i, c, v)) if h == 1 else min(ec(h, a, i - 1, i, c, v), ec(h, a, i, i, c, v))
@table(2, ngr(0) + 1, nb, 14)
def Ex(h: Nat, i: Nat, b: Nat, g: Nat) -> Real:
    return eb(h, 0, i, ox(28 * (oB + b) + 2 * g), ow(28 * (oB + b)))
@table(2, ngr(1) + 1, nb, 14)
def Ey(h: Nat, i: Nat, b: Nat, g: Nat) -> Real:
    return eb(h, 1, i, oy(28 * (oB + b) + 2 * g), ow(28 * (oB + b)))
@table(2, ngr(2) + 1, nb)
def Ez(h: Nat, i: Nat, b: Nat) -> Real:
    v = ow(28 * (oB + b))
    return 28 * bw(b) ** 2 * vol(v) * v ** h * (eb(h, 2, i, gz(oB + b), v) + eb(h, 2, i, -gz(oB + b), v))
def column(i: Nat, j: Nat) -> Nat:
    @table(2, nb)
    def e(h: Nat, b: Nat) -> Real:
        return sum(Ex(h, i, b, g) * Ey(h, j, b, g) for g in range(14))
    @table(7)
    def r(a: Nat) -> Real:
        return dnode(0, i, ox(rg(oG, a))) + dnode(1, j, oy(rg(oG, a)))
    def u(z: Real) -> Real:
        return sum(1.38 / max(sqrt(r(a) + z), 0.001739) for a in range(7))
    return sum(0 if u(dnode(2, l, 0)) <= 0.98 + sum(e(0, b) * Ez(0, l, b) for b in range(nb)) and sum(e(1, b) * Ez(1, l, b) for b in range(nb)) <= th0 else 1 for l in range(ngr(2) + 1))
assert 0 < sn(8) and cs(8) < 1 and 1 - cs(8) <= 0.482 * sn(8) and all((i < ngr(0) and 0.482 * grid(0, i + 1) < min(grid(1, j - 1), grid(1, j)) and grid(0, i) <= grid(0, i + 1)) or column(i, j) == 0 for i in range(ngr(0)+1) for j in range(ngr(1)+1)) and all(grid(a, 0) == 0 for a in range(3))

# The one-electron inequality
def UC(a: Nat, b: Nat, c: Nat) -> Real: ...
def Ph(a: Nat, b: Nat, c: Nat) -> Real: ...
def XC(a: Nat, b: Nat, c: Nat) -> Real: ...
def EC(a: Nat, b: Nat, c: Nat) -> Real: ...
def Lm(a: Nat, b: Nat, c: Nat) -> Real: ...
def Pm(a: Nat, b: Nat, c: Nat) -> Real: ...
def hb(a: Nat, b: Nat, c: Nat) -> Real: ...
def La(a: Nat, b: Nat) -> Real: ...
def sl(a: Nat, b: Nat) -> Real: ...
def sw(a: Nat, b: Nat) -> Real: ...
def DC(a: Nat, b: Nat) -> Real: ...
def DL(a: Nat, b: Nat) -> Real: ...
def GD(a: Nat) -> Real: ...
def vv(a: Nat, b: Nat) -> Real: ...
def nu(a: Nat) -> Real: ...
@table(8, nv, 2 * nB)
def PC(k: Nat, a: Nat, i: Nat) -> Real:
    return sum(Ph(k, a, j) * UC(k, j, i) for j in range(nd))
@table(8, nv, 2 * (nB + nX + nF))
def RC(k: Nat, a: Nat, i: Nat) -> Real:
    return 0.98 * PC(k, a, i) if i < 2 * nB else -XC(k, a, i - 2 * nB) if i < 2 * (nB + nX) else sum(EC(k, a, j) * FC(k, j, i - 2 * (nB + nX)) for j in range(mf))
@table(nB, nB, 28)
def gTTI(t: Nat, u: Nat, g: Nat) -> Real:
    return kT(28 * (0 + t) + g, 28 * (0 + u))
@table(8, 2 * nB, 2 * nB)
def gTT(k: Nat, j: Nat, i: Nat) -> Real:
    return 28 * sum(csn(k, i % 2, j % 2, d) * (gTTI(i // 2, j // 2, d) + gTTI(i // 2, j // 2, 14 + d) if i % 2 == 0 else gTTI(i // 2, j // 2, 14 + d) - gTTI(i // 2, j // 2, d) if j % 2 == 0 else gTTI(i // 2, j // 2, d) - gTTI(i // 2, j // 2, 14 + d)) for d in range(14))
@table(8, nd, 2 * nB)
def hTT(k: Nat, a: Nat, j: Nat) -> Real:
    return sum(UC(k, a, i) * gTT(k, j, i) for i in range(2*nB))
@table(8, nd, nd)
def mTT(k: Nat, a: Nat, b: Nat) -> Real:
    return sum(UC(k, b, j) * hTT(k, a, j) for j in range(2*nB))
@table(nF, nF, 28)
def gFFI(t: Nat, u: Nat, g: Nat) -> Real:
    return kS(28 * (lO + t) + g, 28 * (lO + u))
@table(8, 2 * nF, 2 * nF)
def gFF(k: Nat, j: Nat, i: Nat) -> Real:
    return 28 * sum(csn(k, i % 2, j % 2, d) * (gFFI(i // 2, j // 2, d) + gFFI(i // 2, j // 2, 14 + d) if i % 2 == 0 else gFFI(i // 2, j // 2, 14 + d) - gFFI(i // 2, j // 2, d) if j % 2 == 0 else gFFI(i // 2, j // 2, d) - gFFI(i // 2, j // 2, 14 + d)) for d in range(14))
@table(8, mf, 2 * nF)
def hFF(k: Nat, a: Nat, j: Nat) -> Real:
    return sum(FC(k, a, i) * gFF(k, j, i) for i in range(2*nF))
@table(8, mf, mf)
def mFF(k: Nat, a: Nat, b: Nat) -> Real:
    return sum(FC(k, b, j) * hFF(k, a, j) for j in range(2*nF))
@table(nB, nF, 28)
def gSFI(t: Nat, u: Nat, g: Nat) -> Real:
    return kS(28 * (0 + t) + g, 28 * (lO + u))
@table(8, 2 * nF, 2 * nB)
def gSF(k: Nat, j: Nat, i: Nat) -> Real:
    return 28 * sum(csn(k, i % 2, j % 2, d) * (gSFI(i // 2, j // 2, d) + gSFI(i // 2, j // 2, 14 + d) if i % 2 == 0 else gSFI(i // 2, j // 2, 14 + d) - gSFI(i // 2, j // 2, d) if j % 2 == 0 else gSFI(i // 2, j // 2, d) - gSFI(i // 2, j // 2, 14 + d)) for d in range(14))
@table(8, nd, 2 * nF)
def hSF(k: Nat, a: Nat, j: Nat) -> Real:
    return sum(UC(k, a, i) * gSF(k, j, i) for i in range(2*nB))
@table(8, nd, mf)
def mSF(k: Nat, a: Nat, b: Nat) -> Real:
    return sum(FC(k, b, j) * hSF(k, a, j) for j in range(2*nF))
@table(nB, nB, 28)
def gSPI(t: Nat, u: Nat, g: Nat) -> Real:
    return kS(28 * (0 + t) + g, 28 * (0 + u))
@table(8, 2 * nB, 2 * nB)
def gSP(k: Nat, j: Nat, i: Nat) -> Real:
    return 28 * sum(csn(k, i % 2, j % 2, d) * (gSPI(i // 2, j // 2, d) + gSPI(i // 2, j // 2, 14 + d) if i % 2 == 0 else gSPI(i // 2, j // 2, 14 + d) - gSPI(i // 2, j // 2, d) if j % 2 == 0 else gSPI(i // 2, j // 2, d) - gSPI(i // 2, j // 2, 14 + d)) for d in range(14))
@table(8, nd, 2 * nB)
def hSP(k: Nat, a: Nat, j: Nat) -> Real:
    return sum(UC(k, a, i) * gSP(k, j, i) for i in range(2*nB))
@table(8, nd, nv)
def mSP(k: Nat, a: Nat, b: Nat) -> Real:
    return sum(PC(k, b, j) * hSP(k, a, j) for j in range(2*nB))
@table(nB, nX, 28)
def gSXI(t: Nat, u: Nat, g: Nat) -> Real:
    return kS(28 * (0 + t) + g, 28 * (nB + u))
@table(8, 2 * nX, 2 * nB)
def gSX(k: Nat, j: Nat, i: Nat) -> Real:
    return 28 * sum(csn(k, i % 2, j % 2, d) * (gSXI(i // 2, j // 2, d) + gSXI(i // 2, j // 2, 14 + d) if i % 2 == 0 else gSXI(i // 2, j // 2, 14 + d) - gSXI(i // 2, j // 2, d) if j % 2 == 0 else gSXI(i // 2, j // 2, d) - gSXI(i // 2, j // 2, 14 + d)) for d in range(14))
@table(8, nd, 2 * nX)
def hSX(k: Nat, a: Nat, j: Nat) -> Real:
    return sum(UC(k, a, i) * gSX(k, j, i) for i in range(2*nB))
@table(8, nd, nv)
def mSX(k: Nat, a: Nat, b: Nat) -> Real:
    return sum(XC(k, b, j) * hSX(k, a, j) for j in range(2*nX))
@table(nB, nB, 28)
def gAPI(t: Nat, u: Nat, g: Nat) -> Real:
    return kAP(28 * (0 + t) + g, 28 * (0 + u)) if t <= u else 0
@table(8, 2 * nB, 2 * nB)
def gAP(k: Nat, j: Nat, i: Nat) -> Real:
    return 28 * sum(csn(k, i % 2, j % 2, d) * (gAPI(i // 2, j // 2, d) + gAPI(i // 2, j // 2, 14 + d) if i % 2 == 0 else gAPI(i // 2, j // 2, 14 + d) - gAPI(i // 2, j // 2, d) if j % 2 == 0 else gAPI(i // 2, j // 2, d) - gAPI(i // 2, j // 2, 14 + d)) for d in range(14)) if i <= j else 0
@table(8, 2 * nB, nv)
def hAP(k: Nat, j: Nat, a: Nat) -> Real:
    return 2 * sum(gAP(k, j, i) * PC(k, a, i) for i in range(j)) + gAP(k, j, j) * PC(k, a, j)
@table(8, nv, nv)
def mAP(k: Nat, a: Nat, b: Nat) -> Real:
    return sum(hAP(k, j, a) * PC(k, b, j) for j in range(2*nB))
@table(nX, nX, 28)
def gRXI(t: Nat, u: Nat, g: Nat) -> Real:
    return kR(28 * (nB + t) + g, 28 * (nB + u)) if t <= u else 0
@table(8, 2 * nX, 2 * nX)
def gRX(k: Nat, j: Nat, i: Nat) -> Real:
    return 28 * sum(csn(k, i % 2, j % 2, d) * (gRXI(i // 2, j // 2, d) + gRXI(i // 2, j // 2, 14 + d) if i % 2 == 0 else gRXI(i // 2, j // 2, 14 + d) - gRXI(i // 2, j // 2, d) if j % 2 == 0 else gRXI(i // 2, j // 2, d) - gRXI(i // 2, j // 2, 14 + d)) for d in range(14)) if i <= j else 0
@table(8, 2 * nX, nv)
def hRX(k: Nat, j: Nat, a: Nat) -> Real:
    return 2 * sum(gRX(k, j, i) * XC(k, a, i) for i in range(j)) + gRX(k, j, j) * XC(k, a, j)
@table(8, nv, nv)
def mRX(k: Nat, a: Nat, b: Nat) -> Real:
    return sum(hRX(k, j, a) * XC(k, b, j) for j in range(2*nX))
@table((nB+nX+nF), (nB+nX+nF), 28)
def gDRI(t: Nat, u: Nat, g: Nat) -> Real:
    return kD(28 * (0 + t) + g, 28 * (0 + u)) if t <= u else 0
@table(8, 2 * (nB+nX+nF), 2 * (nB+nX+nF))
def gDR(k: Nat, j: Nat, i: Nat) -> Real:
    return 28 * sum(csn(k, i % 2, j % 2, d) * (gDRI(i // 2, j // 2, d) + gDRI(i // 2, j // 2, 14 + d) if i % 2 == 0 else gDRI(i // 2, j // 2, 14 + d) - gDRI(i // 2, j // 2, d) if j % 2 == 0 else gDRI(i // 2, j // 2, d) - gDRI(i // 2, j // 2, 14 + d)) for d in range(14)) if i <= j else 0
@table(8, 2 * (nB+nX+nF), nv)
def hDR(k: Nat, j: Nat, a: Nat) -> Real:
    return 2 * sum(gDR(k, j, i) * RC(k, a, i) for i in range(j)) + gDR(k, j, j) * RC(k, a, j)
@table(8, nv, nv)
def mDR(k: Nat, a: Nat, b: Nat) -> Real:
    return sum(hDR(k, j, a) * RC(k, b, j) for j in range(2*(nB+nX+nF)))
@table(nB, nb, 28)
def gSbI(t: Nat, u: Nat, g: Nat) -> Real:
    return kS(28 * (0 + t) + g, 28 * (oB + u))
@table(8, 2 * nb, 2 * nB)
def gSb(k: Nat, j: Nat, i: Nat) -> Real:
    return 28 * sum(csn(k, i % 2, j % 2, d) * (gSbI(i // 2, j // 2, d) + gSbI(i // 2, j // 2, 14 + d) if i % 2 == 0 else gSbI(i // 2, j // 2, 14 + d) - gSbI(i // 2, j // 2, d) if j % 2 == 0 else gSbI(i // 2, j // 2, d) - gSbI(i // 2, j // 2, 14 + d)) for d in range(14))
@table(8, nd, 2 * nb)
def hSb(k: Nat, a: Nat, j: Nat) -> Real:
    return sum(UC(k, a, i) * gSb(k, j, i) for i in range(2*nB))
@table(nb, nb, 28)
def gDbI(t: Nat, u: Nat, g: Nat) -> Real:
    return kD(28 * (oB + t) + g, 28 * (oB + u))
@table(8, 2 * nb, 2 * nb)
def gDb(k: Nat, j: Nat, i: Nat) -> Real:
    return 28 * sum(csn(k, i % 2, j % 2, d) * (gDbI(i // 2, j // 2, d) + gDbI(i // 2, j // 2, 14 + d) if i % 2 == 0 else gDbI(i // 2, j // 2, 14 + d) - gDbI(i // 2, j // 2, d) if j % 2 == 0 else gDbI(i // 2, j // 2, d) - gDbI(i // 2, j // 2, 14 + d)) for d in range(14))
@table(8, nd, 2 * nb)
def mSb(k: Nat, j: Nat, b: Nat) -> Real:
    return bw(b // 2) * hSb(k, j, b)
assert all(psd(nd, lambda a, b: (real(1) if a == b else 0) - mTT(k, a, b)) for k in range(8))
assert all(psd(mf, lambda a, b: (real(1) if a == b else 0) - mFF(k, a, b)) for k in range(8))
assert all(psd(2 * nb, lambda a, b: (lam if a == b else 0) - bw(a // 2) * (bw(b // 2) * gDb(k, b, a)) + sum(mSb(k, j, a) * mSb(k, j, b) for j in range(nd))) for k in range(8))
@table(nv, nv)
def Id(a: Nat, b: Nat) -> Real:
    return (real(1) if a == b else 0)
@table(8, nd, nv)
def ZP(k: Nat, j: Nat, a: Nat) -> Real:
    return Id(j, a) - Ph(k, a, j)
@table(8, mf, nv)
def Ct(k: Nat, p: Nat, a: Nat) -> Real:
    return sum(mSF(k, j, p) * Id(j, a) for j in range(nd)) + Id(nd + p, a)
@table(8, 2 * nb, nv)
def BZ(k: Nat, b: Nat, a: Nat) -> Real:
    return sum(mSb(k, j, b) * ZP(k, j, a) for j in range(nd))
@table(8, nd, nv)
def D0(k: Nat, j: Nat, a: Nat) -> Real:
    return 0.98 * mSP(k, j, a) - mSX(k, j, a)
@table(8, nd, nv)
def D1(k: Nat, j: Nat, a: Nat) -> Real:
    return D0(k, j, a) + sum(mSF(k, j, p) * EC(k, a, p) for p in range(mf))
@table(8, nd, nv)
def YP(k: Nat, j: Nat, a: Nat) -> Real:
    return Ph(k, a, j) - (La(k, j) * Ct(k, j, a) if j < 3 else 0)
thp = th0 + 0.0572
@table(8, nv, nv)
def Km(k: Nat, a: Nat, b: Nat) -> Real:
    return sum(Id(j, a) * Id(j, b) for j in range(nd)) - thp * sum(ZP(k, j, a) * ZP(k, j, b) for j in range(nd)) - 9 * sum(BZ(k, j, a) * BZ(k, j, b) for j in range(2*nb)) + mAP(k, a, b) + 100 / 9 * sum(Ph(k, a, j) * mSX(k, j, b) for j in range(nd)) - 50 / 9 * mRX(k, a, b) + 2 * sum(ZP(k, j, a) * D0(k, j, b) for j in range(nd)) - 2 * sum(EC(k, a, j) * Id(nd + j, b) for j in range(mf)) - 1 / thr * (mDR(k, a, b) - sum(D1(k, j, a) * D1(k, j, b) for j in range(nd))) - sum(DC(k, j) * Ct(k, j, a) * Ct(k, j, b) for j in range(3)) - sum(DL(k, j) * YP(k, j, a) * YP(k, j, b) for j in range(nd)) - sum(Ct(k, j, a) * sum(hb(k, j, p) * Ct(k, p, b) for p in range(mf)) for j in range(mf))
assert all(psd(nv + nd, lambda a, b: (Km(k, a, b) if b < nv else 0) if a < nv else 2 * (Id(a - nv, b) - sum(Pm(k, p, a - nv) * Ct(k, p, b) for p in range(mf))) if b < nv else sum(Lm(k, j, a - nv) * Lm(k, j, b - nv) for j in range(nd))) for k in range(8))
assert 0 <= th0 and 0 < thr and 0 < thw and 0 < lam and thp + thr + thw + 9 / 8 * lam <= 1 and 3 <= nd and nLo <= nB and all(i < 2 * nLo or UC(k, l, i) == 0 for k in range(8) for l in range(3) for i in range(2*nB))

# Displacement of the nuclei from a regular heptagon
def xs(k: Nat, i: Nat) -> Real:
    return real(1) if k < 8 or i % 2 == 0 else -1
def er(k: Nat, t: Nat, g: Nat) -> Real:
    return cs(k * g % 14) if t == 0 else -sn(k * g % 14) if g < 14 else sn(k * g % 14)
def ei(k: Nat, t: Nat, g: Nat) -> Real:
    return sn(k * g % 14) if t == 0 else cs(k * g % 14) if g < 14 else -cs(k * g % 14)
@table(28 * nB, 28 * nLo)
def dV0(m: Nat, n: Nat) -> Real:
    return kVt(n, m) - kVs(n, m)
@table(14, 3, 2 * nLo, 28)
def dcr(k: Nat, l: Nat, i: Nat, g: Nat) -> Real:
    return xs(k, i) * UC(k8(k), l, i) * er(k, i % 2, g)
@table(14, 3, 28 * nB)
def dVr(k: Nat, l: Nat, m: Nat) -> Real:
    return sum(dcr(k, l, i, g) * dV0(m, 28 * (i // 2) + g) for i in range(2*nLo) for g in range(28))
@table(14, 3, 2 * nLo, 28)
def dci(k: Nat, l: Nat, i: Nat, g: Nat) -> Real:
    return xs(k, i) * UC(k8(k), l, i) * ei(k, i % 2, g)
@table(14, 3, 28 * nB)
def dVi(k: Nat, l: Nat, m: Nat) -> Real:
    return sum(dci(k, l, i, g) * dV0(m, 28 * (i // 2) + g) for i in range(2*nLo) for g in range(28))
@table(14, 3, 14, 2 * nB)
def dV2(k: Nat, l: Nat, q: Nat, i: Nat) -> Real:
    return sum(er(q, i % 2, g) * dVr(k, l, 28 * (i // 2) + g) + ei(q, i % 2, g) * dVi(k, l, 28 * (i // 2) + g) for g in range(28))
@table(14, 3, 14, nd)
def dV(k: Nat, l: Nat, q: Nat, j: Nat) -> Real:
    return sum(xs(q, i) * UC(k8(q), j, i) * dV2(k, l, q, i) for i in range(2*nB))
assert all(0 < sl(k8(k), l) and sum(abs(dV(k, l, q, j)) * (sw(k8(q), j) / sl(k8(k), l)) for q in range(14) for j in range(nd)) * La(k8(k), l) ** 2 <= DC(k8(k), l) for k in range(14) for l in range(3))
assert all(0 < sw(k8(q), j) and sum(abs(dV(k, l, q, j)) * (sl(k8(k), l) / sw(k8(q), j)) for k in range(14) for l in range(3)) + 0.016856 <= DL(k8(q), j) for q in range(14) for j in range(nd))
def dh(a: Nat, b: Nat) -> Real:
    return La(k8(llab(a)), jx(a)) * dV(llab(a), jx(a), llab(b), jx(b)) * La(k8(llab(b)), jx(b)) if jx(a) < 3 and jx(b) < 3 else 0
assert psd(lM, lambda a, b: (GD(a) if a == b else 0) - dh(a, b) + sum(vv(j, a) * vv(j, b) for j in range(3))) and all(sum(vv(j, a) ** 2 for a in range(lM)) < nu(j) for j in range(3))
@table(lM, lM)
def lh(a: Nat, b: Nat) -> Real:
    return (hb(k8(llab(a)), jx(a), jx(b)) if llab(a) == llab(b) else 0) - (GD(a) if a == b else 0)

# A finite-rank minorant W of the electron repulsion
@table(tri(lP, 0), 4, 7, 7)
def lH0(n: Nat, c: Nat, d: Nat, e: Nat) -> Real:
    return lI(ta(n), tb(n), c, d, e)
@table(tri(lP, 0), 4, 7, 7)
def lH1(n: Nat, c: Nat, d: Nat, l: Nat) -> Real:
    return sum(cas(l * e % 7) * lH0(n, c, d, e) for e in range(7))
@table(tri(lP, 0), 4, 7, 7)
def lH2(n: Nat, c: Nat, k: Nat, l: Nat) -> Real:
    return sum(c7(k * d % 7) * lH1(n, c, d, l) + s7(k * d % 7) * lH1(n, c, d, 6 * l % 7) for d in range(7))
def lTu(n: Nat, j: Nat, k: Nat, l: Nat) -> Real:
    return 7 * (lH2(n, 0, k, l) + sum(cas(6 * j * (d + 1) % 7) * lH2(n, d + 1, k, l) + cas(j * (d + 1) % 7) * lH2(n, d + 1, 6 * k % 7, 6 * l % 7) for d in range(3)))
def lTp(p: Nat, q: Nat, i: Nat, j: Nat, k: Nat, l: Nat) -> Real:
    return lTu(tri(p, q), j, k, l) if q <= p else lTu(tri(q, p), l, i, j)
@table(4, 7, lRw, 7, lR, lR)
def lTF(q: Nat, j: Nat, p: Nat, l: Nat, u: Nat, v: Nat) -> Real:
    return lTp(lrp(p), tri(u, v), (q + 6 * j) % 7, j, 6 * (q + l) % 7, l) if v <= u else lTp(lrp(p), tri(v, u), (q + 6 * j) % 7, j, l, 6 * (q + l) % 7)
@table(4, 7, lRw, lM, lR)
def lQ1(q: Nat, j: Nat, p: Nat, d: Nat, u: Nat) -> Real:
    l = llab(d) % 7
    return sum(lC(d, v) * lTF(q, j, p, l, u, v) for v in range(lR))
@table(4, 7, lRw, lQ)
def lQ2(q: Nat, j: Nat, p: Nat, i: Nat) -> Real:
    b = lqa(6 * q % 7, i)
    d = lqb(6 * q % 7, i)
    return sum(lC(b, u) * lQ1(q, j, p, d, u) for u in range(lR))
def lQs(q: Nat, i: Nat, j: Nat, s: Nat, t: Nat) -> Real:
    return lQ2(q, j if t <= s else (q + 6 * j) % 7, lri(s, t), i)
@table(4, lQ, 7, lR, lR)
def lQf(q: Nat, i: Nat, j: Nat, s: Nat, t: Nat) -> Real:
    return lQs(q, i, j, s, t) if lrp(lri(s, t)) == trs(s, t) else lQs(q, i, j, lmr(s), lmr(t)) if (llab(lqa(6 * q % 7, i)) + llab(lqb(6 * q % 7, i))) % 2 == 0 else -lQs(q, i, j, lmr(s), lmr(t))
@table(4, lQ, lM, lR)
def lQ3(q: Nat, i: Nat, c: Nat, s: Nat) -> Real:
    j = llab(c) % 7
    return sum(lC(c, t) * lQf(q, i, j, s, t) for t in range(lR))
@table(4, lQ, lQ)
def lQ4(q: Nat, i: Nat, j: Nat) -> Real:
    a = lqa(q, j)
    c = lqb(q, j)
    return sum(lC(a, s) * lQ3(q, i, c, s) for s in range(lR)) if (llab(a) + llab(c) + llab(lqa(6 * q % 7, i)) + llab(lqb(6 * q % 7, i))) % 2 == 0 else 0
def lG(a: Nat, c: Nat, b: Nat, d: Nat) -> Real:
    return lQ4((llab(a) + llab(c)) % 7, lqp(b, d), lqp(a, c))
def lV(a: Nat, b: Nat, c: Nat, d: Nat) -> Real:
    return lG(lcj(a), c, lcj(b), d) if (llab(lcj(a)) + llab(c)) % 7 < 4 else lG(a, lcj(c), b, lcj(d))
def Wd(a: Nat, b: Nat, c: Nat) -> Real: ...
def sp(a: Nat, b: Nat) -> Nat: ...
def W0(a: Nat, b: Nat, c: Nat, d: Nat) -> Real:
    i = tri(max(sp(a, b), sp(c, d)), min(sp(a, b), sp(c, d)))
    return (Wd(lg2(a, b), 0, i) + (0 if a == b or c == d else Wd(lg2(a, b), 1, i) if (a < b and c < d) or (b < a and d < c) else -Wd(lg2(a, b), 1, i))) / 134217728
@table(lM, lM, lN)
def W1(a: Nat, b: Nat, j: Nat) -> Real:
    c = lpa(1, lg2(a, b), j)
    d = lpb(1, lg2(a, b), j)
    return W0(a, b, c, d) if lg2(a, b) < 8 else W0(lcj(a), lcj(b), lcj(c), lcj(d))
def Wp(a: Nat, b: Nat, c: Nat, d: Nat) -> Real:
    return W1(a, b, lpos(1, c, d)) if lg2(a, b) == lg2(c, d) else 0
assert all(lg2(a, b) != lg2(c, d) or (Wp(a, b, c, d) == Wp(c, d, a, b) and Wp(b, a, d, c) == Wp(a, b, c, d) and Wp(lcj(a), lcj(b), lcj(c), lcj(d)) == Wp(a, b, c, d)) for a in range(lM) for b in range(lM) for c in range(lM) for d in range(lM))
def rowsq(a: Nat, b: Nat) -> Real:
    g = lg2(a, b)
    @table(lnp(1, g))
    def r(j: Nat) -> Real:
        return lV(a, b, lpa(1, g, j), lpb(1, g, j)) + (eta if a == lpa(1, g, j) and b == lpb(1, g, j) else 0)
    def e(c: Nat, d: Nat) -> Real:
        return sum(r(j) * W1(c, d, j) for j in range(lnp(1, g))) - (real(1) if a == c and b == d else 0)
    return sum(sqr(e(lpa(1, g, i), lpb(1, g, i))) for i in range(lnp(1, g)))
@table(lM, lM)
def rs0(a: Nat, b: Nat) -> Real:
    return rowsq(a, b) if b <= a and lg2(a, b) < 8 else 0
def rs1(a: Nat, b: Nat) -> Real:
    return rs0(a, b) if b <= a else rs0(b, a)
assert 0 < eta and show(sum(rs1(a, b) if lg2(a, b) < 8 else rs1(lcj(a), lcj(b)) for a in range(lM) for b in range(lM))) <= 4 * eta * dlt
def Wm(a: Nat, b: Nat, c: Nat, d: Nat) -> Real:
    return Wp(a, b, c, d) - (dlt if a == c and b == d else 0)

# A coarse one-body minorant, from two-particle positivity conditions
def Ad(a: Nat, b: Nat, c: Nat, d: Nat) -> Real: ...
def Al(a: Nat) -> Real: ...
def Fd(a: Nat) -> Real: ...
@table(2, lM, lM, rk)
def At(s: Nat, a: Nat, b: Nat, l: Nat) -> Real:
    return Ad(s, a, b, l) if (llab(a) + 13 * llab(b)) % 14 < 8 else Ad(s, lcj(a), lcj(b), l)
def zz(s: Nat, a: Nat, b: Nat, c: Nat, d: Nat) -> Real:
    return sum(At(s, a, b, l) * At(s, c, d, l) for l in range(rk)) if (llab(a) + llab(d)) % 14 == (llab(b) + llab(c)) % 14 else 0
@table(lM, lM)
def o1(a: Nat, b: Nat) -> Real:
    return lh(a, b) - (Fd(a) - FQ if a == b else 0) - sum(zz(0, p, a, p, b) for p in range(lM)) - 3 * sum(zz(1, p, a, p, b) for p in range(lM)) - 2 * (sum(Al(l) * At(0, a, b, l) for l in range(rk)) if llab(a) % 14 == llab(b) % 14 else 0)
@table(2, lM, lM, lN)
def zt(s: Nat, a: Nat, b: Nat, j: Nat) -> Real:
    return zz(s, lpa(1, lg2(a, b), j), a, b, lpb(1, lg2(a, b), j))
def zu(s: Nat, c: Nat, a: Nat, b: Nat, d: Nat) -> Real:
    return zt(s, a, b, lpos(1, c, d))
def o2(a: Nat, b: Nat, c: Nat, d: Nat) -> Real:
    return Wm(a, b, c, d) - (zu(0, c, a, b, d) + zu(0, d, b, a, c)) + (zu(1, c, a, b, d) + zu(1, d, b, a, c)) + 2 * (zu(1, d, a, b, c) + zu(1, c, b, a, d)) + ((o1(a, c) / 4 if b == d else 0) + (o1(b, d) / 4 - (kap if b == d else 0) if a == c else 0))
assert all(psd(lnp(1, g), lambda i, j: o2(lpa(1, g, i), lpb(1, g, i), lpa(1, g, j), lpb(1, g, j))) for g in range(14))
assert psd(lM, lambda a, b: o1(a, b) - (4 * kap if a == b else 0)) and kap <= 0
c0 = 10 * kap - sum(Al(l) ** 2 for l in range(rk)) - 5 * FQ - 10 * e10
assert 3 <= lM and 0 < gap and gap < show(c0) and gap <= FQ and e10 <= 0 and llab(0) == 0 and llab(1) == 8 and llab(2) == 6 and lcj(0) == 0 and lcj(1) == 2 and lcj(2) == 1 and lpsi(2, 1, 0, 1, 0) == 1 and all((-gap if a == 0 else 0 if a < 3 else gap) <= Fd(a) and Fd(lcj(a)) == Fd(a) and all(lh(a, b) == lh(b, a) and lh(lcj(a), lcj(b)) == lh(a, b) for b in range(lM)) for a in range(lM))

# Short-range geminal corrections
@table(8, nd, 2 * nB)
def LU(k: Nat, a: Nat, i: Nat) -> Real:
    return sum(Lm(k, a, j) * UC(k, j, i) for j in range(nd))
@table(8, mf, 2 * nB)
def PU(k: Nat, a: Nat, i: Nat) -> Real:
    return sum(Pm(k, a, j) * UC(k, j, i) for j in range(nd))
def pty(a: Nat, b: Nat) -> Nat: ...
def n1(a: Nat) -> Nat: ...
def n2(a: Nat) -> Nat: ...
def zd(a: Nat, b: Nat, c: Nat) -> Real: ...
def yd(a: Nat, b: Nat, c: Nat, d: Nat, e: Nat) -> Real: ...
def ysg(a: Nat, b: Nat) -> Real: ...
assert all(k % 7 != 0 or all(all(i % 2 == pty(k, j) or (UC(k, j, i) == 0 and LU(k, j, i) == 0) for j in range(nd)) and all(i % 2 == 0 or PU(k, j, i) == 0 for j in range(mf)) for i in range(2*nB)) for k in range(8))
assert all(j < mk(k) or Pm(k, j, i) == 0 for k in range(8) for j in range(mf) for i in range(nd))
@table(nB, nP, 28)
def gBPI(t: Nat, u: Nat, g: Nat) -> Real:
    return kS(28 * (0 + t) + g, 28 * (oP + u))
@table(8, 2 * nP, 2 * nB)
def gBP(k: Nat, j: Nat, i: Nat) -> Real:
    return 28 * sum(csn(k, i % 2, j % 2, d) * (gBPI(i // 2, j // 2, d) + gBPI(i // 2, j // 2, 14 + d) if i % 2 == 0 else gBPI(i // 2, j // 2, 14 + d) - gBPI(i // 2, j // 2, d) if j % 2 == 0 else gBPI(i // 2, j // 2, d) - gBPI(i // 2, j // 2, 14 + d)) for d in range(14))
@table(nF, nP, 28)
def gFPI(t: Nat, u: Nat, g: Nat) -> Real:
    return kS(28 * (lO + t) + g, 28 * (oP + u))
@table(8, 2 * nP, 2 * nF)
def gFP(k: Nat, j: Nat, i: Nat) -> Real:
    return 28 * sum(csn(k, i % 2, j % 2, d) * (gFPI(i // 2, j // 2, d) + gFPI(i // 2, j // 2, 14 + d) if i % 2 == 0 else gFPI(i // 2, j // 2, 14 + d) - gFPI(i // 2, j // 2, d) if j % 2 == 0 else gFPI(i // 2, j // 2, d) - gFPI(i // 2, j // 2, 14 + d)) for d in range(14))
@table(8, nd, 2 * nP)
def cD(k: Nat, a: Nat, j: Nat) -> Real:
    return sum(UC(k, a, i) * gBP(k, j, i) for i in range(2*nB))
@table(8, nd, 2 * nP)
def cL(k: Nat, a: Nat, j: Nat) -> Real:
    return sum(LU(k, a, i) * gBP(k, j, i) for i in range(2*nB))
@table(8, mf, 2 * nP)
def cP(k: Nat, a: Nat, j: Nat) -> Real:
    return sum(PU(k, a, i) * gBP(k, j, i) for i in range(2*nB))
@table(8, mf, 2 * nP)
def cF(k: Nat, a: Nat, j: Nat) -> Real:
    return sum(FC(k, a, i) * gFP(k, j, i) for i in range(2*nF))
@table(8, mf, 2 * nP)
def cA(k: Nat, a: Nat, j: Nat) -> Real:
    return (0.5 if ix(k, a) < nA else 0) * (cF(k, a, j) + cP(k, a, j))
@table(8, mf, 2 * nP)
def cV(k: Nat, a: Nat, j: Nat) -> Real:
    return (0 if ix(k, a) < nA else 0.5) * (cF(k, a, j) + cP(k, a, j))
@table(8, 2 * nP, nd)
def cLt(k: Nat, j: Nat, a: Nat) -> Real:
    return cL(k, a, j)
@table(8, 2 * nP, nd)
def cDt(k: Nat, j: Nat, a: Nat) -> Real:
    return cD(k, a, j)
def fg(c: Nat, k: Nat, i: Nat, j: Nat) -> Real:
    return sum(cLt(k, i, a) * cLt(k, j, a) for a in range(nd)) if c == 0 else sum(cDt(k, i, a) * cDt(k, j, a) for a in range(nd)) if c == 1 else sum(cF(k, a, i) * cF(k, a, j) for a in range(mf)) if c == 2 else sum(cA(k, a, i) * cA(k, a, j) for a in range(mf)) if c == 3 else sum(cV(k, a, i) * cV(k, a, j) for a in range(mf))
@table(5, nP, nP, 8, 2, 2)
def fh(c: Nat, t: Nat, u: Nat, k: Nat, i: Nat, j: Nat) -> Real:
    return (real(1) if k % 7 == 0 else 2) / 784 * fg(c, k, 2 * t + i, 2 * u + j) if u <= t else 0
def fk(c: Nat, t: Nat, u: Nat, g: Nat) -> Real:
    return sum(cs(k * g % 14) * (fh(c, t, u, k, 0, 0) + fh(c, t, u, k, 1, 1)) + sn(k * g % 14) * (fh(c, t, u, k, 0, 1) - fh(c, t, u, k, 1, 0)) if g < 14 else cs(k * g % 14) * (fh(c, t, u, k, 0, 0) - fh(c, t, u, k, 1, 1)) + sn(k * g % 14) * (fh(c, t, u, k, 0, 1) + fh(c, t, u, k, 1, 0)) for k in range(8))
@table(nP, nP, 28, 7)
def PK(t: Nat, u: Nat, g: Nat, c: Nat) -> Real:
    return (fk(c, t, u, g) if c < 5 else kS(28 * (oP + t) + g, 28 * (oP + u)) if c == 5 else kD(28 * (oP + t) + g, 28 * (oP + u))) if u <= t else 0
def gm(g: Nat, h: Nat) -> Nat:
    return (g // 14 + h // 14) % 2 * 14 + (g + (h if g < 14 else 13 * h)) % 14
def gi(g: Nat) -> Nat:
    return 13 * g % 14 if g < 14 else g
def ac(g: Nat, n: Nat) -> Nat:
    return 28 * (n // 28) + gm(g, n % 28)
def pk(c: Nat, a: Nat, b: Nat) -> Real:
    return PK(a // 28, b // 28, gm(gi(b % 28), a % 28), c) if b // 28 <= a // 28 else PK(b // 28, a // 28, gm(gi(a % 28), b % 28), c)
def kh(a: Nat, b: Nat, c: Nat, d: Nat) -> Real:
    n = (pk(6, a, c) - pk(1, a, c)) / thw
    return (pk(0, a, c) + n) * ((pk(5, b, d) - pk(2, b, d)) / 4 + pk(4, b, d)) + 4 * n * pk(3, b, d)
def kd(a: Nat, b: Nat, c: Nat, d: Nat) -> Real:
    return dis(pw(a, c) + pw(b, d), sq3(px(a, c) - px(b, d), py(a, c) - py(b, d), pz(a, c) - pz(b, d)))
def kt(a: Nat, b: Nat, c: Nat, d: Nat) -> Real:
    return pk(5, a, c) * pk(5, b, d) * kd(28 * oP + a, 28 * oP + b, 28 * oP + c, 28 * oP + d) + (kh(a, b, c, d) + kh(b, a, d, c))
@table(2, nT, nT, 28)
def K2(s: Nat, t: Nat, u: Nat, g: Nat) -> Real:
    return (kt(ac(g, n1(t)), ac(g, n2(t)), n1(u), n2(u)) if s == 0 else kt(ac(g, n1(t)), ac(g, n2(t)), n2(u), n1(u))) if u <= t else 0
@table(2)
def sg(s: Nat) -> Real:
    return -1 if s == 0 else 1
def se(e: Nat) -> Nat:
    return 0 if e < nE else 1
@table(2, nT, nT, 28)
def K3(s: Nat, t: Nat, u: Nat, g: Nat) -> Real:
    return K2(0, t, u, g) + sg(s) * K2(1, t, u, g)
@table(2, 2 * nT, 14, 2 * nT)
def K4t(s: Nat, i: Nat, k: Nat, j: Nat) -> Real:
    return 28 * sum(csn(k, i % 2, j % 2, d) * (K3(s, i // 2, j // 2, d) + K3(s, i // 2, j // 2, 14 + d) if i % 2 == 0 else K3(s, i // 2, j // 2, 14 + d) - K3(s, i // 2, j // 2, d) if j % 2 == 0 else K3(s, i // 2, j // 2, d) - K3(s, i // 2, j // 2, 14 + d)) for d in range(14)) if j <= i else 0
def K4(k: Nat, s: Nat, i: Nat, j: Nat) -> Real:
    return K4t(s, i, k, j)
@table(14, 2 * nE, 2 * nT)
def ZC(k: Nat, e: Nat, i: Nat) -> Real:
    return xs(k, i) * zd(k8(k), e, i)
@table(14, 2 * nT, 2 * nE)
def GZt(k: Nat, i: Nat, e: Nat) -> Real:
    s = se(e)
    return sum(ZC(k, e, j) * K4t(s, max(i, j), k, min(i, j)) for j in range(2*nT))
def GZ(k: Nat, e: Nat, i: Nat) -> Real:
    return GZt(k, i, e)
@table(nT, lR, 7)
def x1K(t: Nat, s: Nat, d: Nat) -> Real:
    return kS(rg(lO + s, d), 28 * oP + n1(t))
@table(nT, lR, 7)
def x1W(t: Nat, s: Nat, d: Nat) -> Real:
    return pw(rg(lO + s, d), 28 * oP + n1(t))
@table(nT, lR, 7)
def x1X(t: Nat, s: Nat, d: Nat) -> Real:
    return px(rg(lO + s, d), 28 * oP + n1(t))
@table(nT, lR, 7)
def x1Y(t: Nat, s: Nat, d: Nat) -> Real:
    return py(rg(lO + s, d), 28 * oP + n1(t))
@table(nT, lR, 7)
def x1Z(t: Nat, s: Nat, d: Nat) -> Real:
    return pz(rg(lO + s, d), 28 * oP + n1(t))
@table(nT, lR, 7)
def x2K(t: Nat, s: Nat, d: Nat) -> Real:
    return kS(rg(lO + s, d), 28 * oP + n2(t))
@table(nT, lR, 7)
def x2W(t: Nat, s: Nat, d: Nat) -> Real:
    return pw(rg(lO + s, d), 28 * oP + n2(t))
@table(nT, lR, 7)
def x2X(t: Nat, s: Nat, d: Nat) -> Real:
    return px(rg(lO + s, d), 28 * oP + n2(t))
@table(nT, lR, 7)
def x2Y(t: Nat, s: Nat, d: Nat) -> Real:
    return py(rg(lO + s, d), 28 * oP + n2(t))
@table(nT, lR, 7)
def x2Z(t: Nat, s: Nat, d: Nat) -> Real:
    return pz(rg(lO + s, d), 28 * oP + n2(t))
@table(nT, lR, lR, 7, 7)
def YH0(t: Nat, s: Nat, u: Nat, d: Nat, e: Nat) -> Real:
    return x1K(t, s, d) * x2K(t, u, e) * dis(x1W(t, s, d) + x2W(t, u, e), sq3(x1X(t, s, d) - x2X(t, u, e), x1Y(t, s, d) - x2Y(t, u, e), x1Z(t, s, d) - x2Z(t, u, e)))
@table(nT, lR, lR, 7, 7)
def YH1(t: Nat, s: Nat, u: Nat, d: Nat, l: Nat) -> Real:
    return sum(cas(l * e % 7) * YH0(t, s, u, d, e) for e in range(7))
@table(nT, lR, lR, 7, 7)
def YH2(t: Nat, s: Nat, u: Nat, k: Nat, l: Nat) -> Real:
    return sum(c7(k * d % 7) * YH1(t, s, u, d, l) + s7(k * d % 7) * YH1(t, s, u, d, 6 * l % 7) for d in range(7))
@table(nT, 7, lM, lR)
def YH3(t: Nat, k: Nat, b: Nat, s: Nat) -> Real:
    return sum(lC(b, u) * YH2(t, s, u, k, llab(b) % 7) for u in range(lR))
@table(nT, lM, lM)
def YH4(t: Nat, a: Nat, b: Nat) -> Real:
    return sum(lC(a, s) * YH3(t, llab(a) % 7, b, s) for s in range(lR))
@table(lM, lM, 2 * nT)
def YC(a: Nat, b: Nat, i: Nat) -> Real:
    return 14 * (YH4(i // 2, a, b) + YH4(i // 2, lcj(a), lcj(b)) if i % 2 == 0 else YH4(i // 2, a, b) - YH4(i // 2, lcj(a), lcj(b)))
def val(r: Nat, k: Nat, g: Nat, x: Real, y: Real) -> Real:
    z = y if g < 14 else -y
    return (cs(k8(k) * g % 14) * x - sn(k8(k) * g % 14) * z) / 28 if r == 0 else (sn(k8(k) * g % 14) * x + cs(k8(k) * g % 14) * z) / (-28 if k < 8 else 28)
def nn(h: Nat, t: Nat) -> Nat:
    return n1(t) if h == 0 else n2(t)
@table(lM, nT, 2, 2)
def vP(a: Nat, t: Nat, h: Nat, r: Nat) -> Real:
    return val(r, llab(a), nn(h, t) % 28, cP(k8(llab(a)), jx(a), 2 * (nn(h, t) // 28)), cP(k8(llab(a)), jx(a), 2 * (nn(h, t) // 28) + 1))
@table(nA, nT, 2, 2)
def vA(a: Nat, t: Nat, h: Nat, r: Nat) -> Real:
    return val(r, llab(a), nn(h, t) % 28, cA(k8(llab(a)), jx(a), 2 * (nn(h, t) // 28)), cA(k8(llab(a)), jx(a), 2 * (nn(h, t) // 28) + 1))
@table(14, nd, nT, 2, 2)
def vL(k: Nat, j: Nat, t: Nat, h: Nat, r: Nat) -> Real:
    return val(r, k, nn(h, t) % 28, cL(k8(k), j, 2 * (nn(h, t) // 28)), cL(k8(k), j, 2 * (nn(h, t) // 28) + 1))
def cm(r: Nat, a: Real, b: Real, c: Real, d: Real) -> Real:
    return 28 * (a * c - b * d) if r == 0 else -28 * (a * d + b * c)
@table(lM, lM, 2 * nT)
def PPC(a: Nat, b: Nat, i: Nat) -> Real:
    return cm(i % 2, vP(a, i // 2, 0, 0), vP(a, i // 2, 0, 1), vP(b, i // 2, 1, 0), vP(b, i // 2, 1, 1))
@table(lM, lM, 2 * nE)
def Yz(a: Nat, b: Nat, e: Nat) -> Real:
    g = lg2(a, b)
    return sum(ZC(g, e, i) * YC(a, b, i) for i in range(2*nT))
@table(2 * nE, lM, lM)
def Ye(e: Nat, a: Nat, b: Nat) -> Real:
    return Yz(a, b, e) + sg(se(e)) * Yz(b, a, e)
@table(lM, lM, 2 * nE)
def Pz(a: Nat, b: Nat, e: Nat) -> Real:
    g = lg2(a, b)
    return sum(ZC(g, e, i) * PPC(a, b, i) for i in range(2*nT))
@table(2 * nE, lM, lM)
def Pe(e: Nat, a: Nat, b: Nat) -> Real:
    return Pz(a, b, e) + sg(se(e)) * Pz(b, a, e)
@table(2 * nE, lM, lM)
def WY(e: Nat, a: Nat, b: Nat) -> Real:
    g = lg2(a, b)
    return sum(W1(a, b, j) * Ye(e, lpa(1, g, j), lpb(1, g, j)) for j in range(lnp(1,g))) - dlt * Ye(e, a, b)
@table(lM, lM, 2 * nE)
def bv(a: Nat, b: Nat, e: Nat) -> Real:
    return Pe(e, a, b) - WY(e, a, b)
@table(14, 2 * nE, 2 * nE)
def AA(g: Nat, e: Nat, f: Nat) -> Real:
    return (1 + sg(se(e)) * sg(se(f))) * sum(ZC(g, f, i) * GZ(g, e, i) for i in range(2*nT)) - sum(Ye(e, lpa(1, g, j), lpb(1, g, j)) * WY(f, lpa(1, g, j), lpb(1, g, j)) for j in range(lnp(1,g)))
@table(14, nd, nA, 2, 2 * nT)
def LAC(k: Nat, j: Nat, p: Nat, s: Nat, i: Nat) -> Real:
    return cm(i % 2, vL(k, j, i // 2, 0, 0), vL(k, j, i // 2, 0, 1), vA(p, i // 2, 1, 0), vA(p, i // 2, 1, 1)) + sg(s) * cm(i % 2, vL(k, j, i // 2, 1, 0), vL(k, j, i // 2, 1, 1), vA(p, i // 2, 0, 0), vA(p, i // 2, 0, 1))
@table(14, nd, nA, 2 * nE)
def Lw(k: Nat, j: Nat, p: Nat, e: Nat) -> Real:
    g = (k + llab(p)) % 14
    s = se(e)
    return sum(ZC(g, e, i) * LAC(k, j, p, s, i) for i in range(2*nT))
def ne(t: Nat) -> Nat:
    return 2 * nE if t == 1 else nE
def gs(s: Nat, x: Nat, y: Nat, z: Nat) -> Nat:
    return (8 + 12 * s + 13 * (llab(x) + llab(y) + llab(z))) % 14
def y0(t: Nat, x: Nat, y: Nat, z: Nat, e: Nat) -> Real:
    return yd(t, x, y, z, e) - yd(t, x, z, y, e) if t == 0 else yd(t, x, y, z, e) - yd(t, y, x, z, e) if t == 1 else yd(t, x, y, z, e) - yd(t, y, x, z, e) + yd(t, y, z, x, e) - yd(t, z, y, x, e) + yd(t, z, x, y, e) - yd(t, x, z, y, e)
@table(2, 3, nA, nA, nA, 2 * nE)
def yy(s: Nat, t: Nat, x: Nat, y: Nat, z: Nat, e: Nat) -> Real:
    return y0(t, x, y, z, e) if s == 0 else ysg(gs(1, x, y, z), e) * y0(t, lcj(x), lcj(y), lcj(z), e)
assert all((t == 0 or yy(s, t, y, x, z, e) == -yy(s, t, x, y, z, e)) and (t == 1 or yy(s, t, x, z, y, e) == -yy(s, t, x, y, z, e)) for s in range(2) for t in range(3) for x in range(nA) for y in range(nA) for z in range(nA) for e in range(ne(t)))
def A2(s: Nat, t: Nat) -> Real:
    return sum(yy(s, t, x, y, z, e) * AA(gs(s, x, y, z), e, f) * yy(s, t, x, y, z, f) for x in range(nA) for y in range(nA) for z in range(nA) for e in range(ne(t)) for f in range(ne(t)))
def ly(s: Nat, k: Nat, j: Nat, t: Nat, p: Nat, x: Nat, y: Nat, z: Nat) -> Real:
    return sum(yy(s, t, x, y, z, e) * Lw(k, j, p, e) for e in range(ne(t)))
@table(14, nd, nA, 2 * nE)
def Lv(k: Nat, j: Nat, p: Nat, e: Nat) -> Real:
    return sg(se(e)) * Lw(k, j, p, e)
def lv(s: Nat, k: Nat, j: Nat, p: Nat, x: Nat, y: Nat, z: Nat) -> Real:
    return sum(yy(s, 1, x, y, z, e) * Lv(k, j, p, e) for e in range(ne(1)))
def tu(s: Nat, a: Nat, b: Nat, c: Nat, d: Nat) -> Real:
    k = (gs(s, b, c, d) + 13 * llab(a)) % 14
    return sum(sqr(ly(s, k, j, 0, a, b, c, d) - ly(s, k, j, 0, b, a, c, d) + ly(s, k, j, 1, c, a, b, d) - ly(s, k, j, 1, d, a, b, c)) for j in range(nd))
def td(s: Nat, a: Nat, b: Nat, c: Nat, d: Nat) -> Real:
    k = (gs(s, b, c, d) + 13 * llab(a)) % 14
    return sum(sqr(lv(s, k, j, a, b, c, d) - lv(s, k, j, b, a, c, d) + lv(s, k, j, c, a, b, d) + ly(s, k, j, 2, d, a, b, c)) for j in range(nd))
@table(2)
def Aq(s: Nat) -> Real:
    return 3 * A2(s, 0) + 6 * A2(s, 1) + A2(s, 2) + 12 * sum(tu(s, a, b, c, d) if b < a and d < c else 0 for a in range(nA) for b in range(nA) for c in range(nA) for d in range(nA)) + 12 * sum(td(s, a, b, c, d) if b < a and c < b else 0 for a in range(nA) for b in range(nA) for c in range(nA) for d in range(nA))

# The five-electron residual
def lK(a: Nat, b: Nat, c: Nat, d: Nat) -> Real:
    return Wm(a, b, c, d) + ((lh(a, c) / 4 if b == d else 0) + (lh(b, d) / 4 - (e10 if b == d else 0) if a == c else 0))
def lKt(t: Nat, g: Nat, i: Nat, j: Nat) -> Real:
    return lK(lpa(t, g, i), lpb(t, g, i), lpa(t, g, j), lpb(t, g, j)) - (lK(lpa(t, g, i), lpb(t, g, i), lpb(t, g, j), lpa(t, g, j)) if t == 0 else 0)
def rnd(n: Nat, x: Real, a: Nat, h: Nat) -> Nat:
    return a if n == 0 else rnd(n - 1, x, a if x < real(a + h) else a + h, h // 2)
@table(28 * lN * lN)
def Kf(n: Nat) -> Nat:
    return rnd(31, (lKt(n // lN // lN // 14, n // lN // lN % 14, n // lN % lN, n % lN) + 8) * 134217728, 0, 1073741824) if max(n // lN % lN, n % lN) < lnp(n // lN // lN // 14, n // lN // lN % 14) else 0
assert all(Kf(((t * 14 + g) * lN + i) * lN + j) <= 2147483648 and real(Kf(((t * 14 + g) * lN + i) * lN + j)) == (lKt(t, g, i, j) + 8) * 134217728 for t in range(2) for g in range(14) for i in range(lnp(t,g)) for j in range(lnp(t,g)))
nS = 3 * lM * lM * lM
def xl(n: Nat) -> Nat:
    t = n // lM // lM // lM
    x = n // lM // lM % lM
    y = n // lM % lM
    z = n % lM
    return llen(t % 2, x, y, z) if (t == 0 or y < x) and (t == 1 or z < y) else 0
@table(nS + 1)
def xo(n: Nat) -> Nat:
    return 0 if n == 0 else xo(n - 1) + xl(n - 1)
def own(n: Nat, i: Nat, a: Nat, h: Nat) -> Nat:
    return a if n == 0 else own(n - 1, i, a + h if a + h < nS and xo(a + h) <= i else a, h // 2)
def xv(n: Nat, i: Nat) -> Real:
    t = n // lM // lM // lM
    x = n // lM // lM % lM
    y = n // lM % lM
    z = n % lM
    return lsl(t, x, y, z, lpa(t % 2, lg3(x, y, z), i - xo(n)), lpb(t % 2, lg3(x, y, z), i - xo(n)))
@table(xo(nS))
def Xf(i: Nat) -> Nat:
    return rnd(23, (xv(own(23, i, 0, 4194304), i) + 1) * 2097152, 0, 4194304)
def xp(t: Nat, x: Nat, y: Nat, z: Nat) -> Nat:
    return xo(((t * lM + x) * lM + y) * lM + z)
assert all(not ((t == 0 or y < x) and (t == 1 or z < y)) or all(Xf(xp(t, x, y, z) + j) <= 4194304 and real(Xf(xp(t, x, y, z) + j)) == (lsl(t, x, y, z, lpa(t % 2, lg3(x, y, z), j), lpb(t % 2, lg3(x, y, z), j)) + 1) * 2097152 for j in range(llen(t%2,x,y,z))) for x in range(lM) for y in range(lM) for z in range(lM) for t in range(3))
def mac(k: Nat, x: Nat) -> Nat:
    return k * x + (2147483648 - k) * (4194304 - x)
def dt(n: Nat, p: Nat, q: Nat) -> Real:
    return real(sum(mac(Kf(p + j), Xf(q + j)) for j in range(n))) / 562949953421312 - real(8 * n)
def dot(t: Nat, x: Nat, y: Nat, z: Nat, a: Nat, b: Nat) -> Real:
    return 0 if llen(t % 2, x, y, z) == 0 else dt(llen(t % 2, x, y, z), ((t % 2 * 14 + lg3(x, y, z)) * lN + lpos(t % 2, a, b)) * lN, xp(t, x, y, z))
def bb(s: Nat, t: Nat, x: Nat, y: Nat, z: Nat, a: Nat, b: Nat) -> Real:
    return sum(yy(s, t, x, y, z, e) * bv(a, b, e) for e in range(ne(t))) if x < nA and y < nA and z < nA and lg2(a, b) == gs(s, x, y, z) else 0
def act(a: Nat) -> Nat:
    return 1 if a < nA else 0
def acj(a: Nat) -> Nat:
    return act(lcj(a))
def ba(s: Nat, a: Nat, b: Nat, c: Nat, d: Nat, e: Nat) -> Real:
    return 0 if act(a) + act(b) + act(c) + act(d) + act(e) < 3 else bb(s, 0, c, d, e, a, b) - bb(s, 0, b, d, e, a, c) + bb(s, 0, a, d, e, b, c) + bb(s, 1, b, c, e, a, d) - bb(s, 1, a, c, e, b, d) + bb(s, 1, a, b, e, c, d) - bb(s, 1, b, c, d, a, e) + bb(s, 1, a, c, d, b, e) - bb(s, 1, a, b, d, c, e) + bb(s, 2, a, b, c, d, e)
def gain(p: Real, r: Real, v: Real, b: Real) -> Real:
    return p * (r + 2 * b) - v * sqr(r + b)
def det(a: Nat, b: Nat, c: Nat, d: Nat, e: Nat) -> Real:
    p = lraw(a, b, c, d, e)
    r = dot(0, c, d, e, a, b) - dot(0, b, d, e, a, c) + dot(0, a, d, e, b, c) + dot(1, b, c, e, a, d) - dot(1, a, c, e, b, d) + dot(1, a, b, e, c, d) - dot(1, b, c, d, a, e) + dot(1, a, c, d, b, e) - dot(1, a, b, d, c, e) + dot(2, a, b, c, d, e)
    u = c0 + (Fd(a) + Fd(b) + Fd(c) + Fd(d) + Fd(e))
    v = 1 / u if 0 < u else 0
    return p * r - v * sqr(r) if act(a) + act(b) + act(c) + act(d) + act(e) < 3 and acj(a) + acj(b) + acj(c) + acj(d) + acj(e) < 3 else min(gain(p, r, v, ba(0, a, b, c, d, e)), gain(p, r, v, ba(1, lcj(a), lcj(b), lcj(c), lcj(d), lcj(e))))
total = sum(sum(det(a, b, c, lpa(0, lg3(a, b, c), i), lpb(0, lg3(a, b, c), i)) for i in range(lnp(0,lg3(a,b,c)))) if b < a and c < b else 0 for a in range(lM) for b in range(lM) for c in range(lM))
assert 0 <= show(12 * total - max(show(Aq(0)), show(Aq(1))))
assert -2.7956862 <= show(10 * e10 - 4.9 - 2 * sum(nu(j) for j in range(3)) + enn) and eup <= -2.7904205
```

## Proof

Comments that start with `-->` or `/->` are Lean's own output: what is new in the first goal and its hypotheses before the next tactic, apart from very long entries. In them, … is a subterm that hasn't changed since that goal or hypothesis was last shown.

```lean
-- Left out here: 11 repetitive declarations (f_ue1, f_ue2, f_ue3, …, f_uring).
namespace H7
lemma f_up (H : Facts) : (((Numerics.«upper»)) < (0 : ℝ)) := H.2.2.2.2.2.2.2.2.2.2.2.1

-- Left out here: 32 repetitive declarations (f_le1, f_le2, f_le3, …, f_Xf).
lemma f_res (H : Facts) : ((0 : ℝ) ≤ ((((12 : ℝ) * Numerics.«total») - (max ((Numerics.«Aq» (0 : ℕ))) ((Numerics.«Aq» (1 : ℕ))))))) := H.2.2.2.2.2.2.2.2.2.2.2.2.2.2.2.2.2.2.2.2.2.2.2.2.2.2.2.2.2.2.2.2.2.2.2.2.2.2.2.2.2.2.2.2.1
lemma f_fin (H : Facts) : (((-(2.7956862 : ℝ)) ≤ ((((((10 : ℝ) * Numerics.«e10») - (4.9 : ℝ)) - ((2 : ℝ) * (∑ «j» ∈ Finset.range (3 : ℕ), (Numerics.«nu» «j»)))) + Numerics.«enn»))) ∧ (Numerics.«eup» ≤ (-(2.7904205 : ℝ)))) := H.2.2.2.2.2.2.2.2.2.2.2.2.2.2.2.2.2.2.2.2.2.2.2.2.2.2.2.2.2.2.2.2.2.2.2.2.2.2.2.2.2.2.2.2.2.1
end H7

noncomputable section
namespace H7
open MeasureTheory Real Set Filter Topology

section Dec
variable {E : Type*} [NormedAddCommGroup E] {K : Type*} [RCLike K] {K' : Type*} [RCLike K']
def Dec (f : E → K) : Prop := Continuous f ∧ ∀ n : ℕ, ∃ C, ∀ x, (1 + ‖x‖) ^ n * ‖f x‖ ≤ C
variable {f g : E → K}
lemma Dec.bd (h : Dec f) : ∃ C, ∀ x, ‖f x‖ ≤ C := by simpa using h.2 0
lemma Dec.of_le {g : E → K'} (h : Dec f) (hc : Continuous g) (C : ℝ)
    (hb : ∀ x, ‖g x‖ ≤ C * (1 + ‖x‖) * ‖f x‖) : Dec g := by
  refine ⟨hc, fun n => ?_⟩
  --> n : ℕ  ⊢ ∃ C, ∀ (x : E), (1 + ‖x‖) ^ n * ‖g x‖ ≤ C
  obtain ⟨D, hD⟩ := h.2 (n + 1)
  --> D : ℝ;  hD : ∀ (x : E), (1 + ‖x‖) ^ (n + 1) * ‖f x‖ ≤ D
  refine ⟨|C| * D, fun x => ?_⟩
  --> x : E  ⊢ (1 + ‖x‖) ^ n * ‖g x‖ ≤ |C| * D
  calc _ ≤ (1 + ‖x‖) ^ n * (|C| * (1 + ‖x‖) * ‖f x‖) := by
        gcongr; refine (hb x).trans ?_; gcongr; /-> ⊢ C ≤ |C| -/ exact le_abs_self _
    _ = |C| * ((1 + ‖x‖) ^ (n + 1) * ‖f x‖) := by ring
    _ ≤ _ := by gcongr; /-> ⊢ (1 + ‖x‖) ^ (n + 1) * ‖f x‖ ≤ D -/ exact hD x
lemma Dec.of_le' {g : E → K'} (h : Dec f) (hc : Continuous g) (C : ℝ)
    (hb : ∀ x, ‖g x‖ ≤ C * ‖f x‖) : Dec g :=
  h.of_le hc C fun x => by nlinarith [hb x, mul_nonneg ((norm_nonneg _).trans (hb x)) (norm_nonneg x)]
lemma Dec.add (h : Dec f) (k : Dec g) : Dec fun x => f x + g x := by
  refine ⟨h.1.add k.1, fun n => ?_⟩
  --> n : ℕ  ⊢ ∃ C, ∀ (x : E), (1 + ‖x‖) ^ n * ‖(fun x => f x + g x) x‖ ≤ C
  obtain ⟨C, hC⟩ := h.2 n
  --> C : ℝ;  hC : ∀ (x : E), (1 + ‖x‖) ^ n * ‖f x‖ ≤ C
  obtain ⟨D, hD⟩ := k.2 n
  --> D : ℝ;  hD : ∀ (x : E), (1 + ‖x‖) ^ n * ‖g x‖ ≤ D
  refine ⟨C + D, fun x => ?_⟩
  --> x : E  ⊢ (1 + ‖x‖) ^ n * ‖(fun x => f x + g x) x‖ ≤ C + D
  have := mul_le_mul_of_nonneg_left (norm_add_le (f x) (g x)) (show 0 ≤ (1 + ‖x‖) ^ n by positivity)
  --> this : (1 + ‖x‖) ^ n * ‖f x + g x‖ ≤ (1 + ‖x‖) ^ n * (‖f x‖ + ‖g x‖)
  linarith [hC x, hD x]
lemma Dec.zero : Dec (fun _ : E => (0 : K)) := ⟨continuous_const, fun n => ⟨0, by simp⟩⟩
lemma Dec.bmul (h : Dec f) (hc : Continuous g) (C : ℝ) (hb : ∀ x, ‖g x‖ ≤ C) : Dec fun x => g x * f x :=
  h.of_le' (hc.mul h.1) C fun x => by rw [norm_mul]; gcongr; /-> ⊢ ‖g x‖ ≤ C -/ exact hb x
lemma Dec.mul (h : Dec f) (k : Dec g) : Dec fun x => f x * g x :=
  let ⟨C, hC⟩ := h.bd; k.bmul h.1 C hC
lemma Dec.cmul (h : Dec f) (c : K) : Dec fun x => c * f x := h.bmul continuous_const ‖c‖ fun _ => le_rfl
lemma Dec.sq (h : Dec f) : Dec fun x => f x ^ 2 := by simpa [_root_.sq] using h.mul h
lemma Dec.norm (h : Dec f) : Dec fun x => ‖f x‖ := h.of_le' h.1.norm 1 (by simp)
lemma Dec.conj {f : E → ℂ} (h : Dec f) : Dec fun x => (starRingEnd ℂ) (f x) :=
  h.of_le' (Complex.continuous_conj.comp h.1) 1 (by simp)
lemma Dec.clm (h : Dec f) (L : K →L[ℝ] K') : Dec fun x => L (f x) :=
  h.of_le' (L.continuous.comp h.1) ‖L‖ fun x => L.le_opNorm _
lemma Dec.coe {f : E → ℝ} (h : Dec f) : Dec fun x => (f x : ℂ) := h.clm Complex.ofRealCLM
lemma Dec.sum {ι : Type*} (s : Finset ι) {f : ι → E → K} (h : ∀ i, Dec (f i)) : Dec fun x => ∑ i ∈ s, f i x := …  -- left out, as it's much like another proof
lemma Dec.of_cs (hc : Continuous f) (hs : HasCompactSupport f) : Dec f := by
  refine ⟨hc, fun n => ?_⟩
  --> n : ℕ  ⊢ ∃ C, ∀ (x : E), (1 + ‖x‖) ^ n * ‖f x‖ ≤ C
  obtain ⟨C, hC⟩ := Continuous.bounded_above_of_compact_support (f := fun x => (1 + ‖x‖) ^ n * ‖f x‖)
    (by fun_prop) hs.norm.mul_left
  --> C : ℝ;  hC : ∀ (x : E), ‖(1 + ‖x‖) ^ n * ‖f x‖‖ ≤ C
  exact ⟨C, fun x => (le_abs_self _).trans (hC x)⟩
lemma Dec.int [NormedSpace ℝ E] [FiniteDimensional ℝ E] [MeasureSpace E] [BorelSpace E]
    [(volume : Measure E).IsAddHaarMeasure] (h : Dec f) : Integrable f := …  -- left out, as it's much like another proof
lemma Dec.lin {f g : E → ℝ} (h : Dec f) (hc : Continuous g) (A : E) (hb : ∀ x, ‖g x‖ ≤ ‖x - A‖) :
    Dec fun x => g x * f x :=
  h.of_le (hc.mul h.1) (1 + ‖A‖) fun x => by
    --> ⊢ ‖g x * f x‖ ≤ (1 + ‖A‖) * (1 + ‖x‖) * ‖f x‖
    rw [norm_mul]; gcongr
    --> ⊢ ‖g x‖ ≤ (1 + ‖A‖) * (1 + ‖x‖)
    nlinarith [hb x, norm_sub_le x A, mul_nonneg (norm_nonneg x) (norm_nonneg A)]
end Dec

lemma Dec.coord {f : Space → ℝ} (h : Dec f) (A : Space) (i : Fin 3) : Dec fun x => (x i - A i) * f x :=
  h.lin (by fun_prop) A fun x => PiLp.norm_apply_le (x - A) i
lemma nsq (x c : Space) : ‖x - c‖ ^ 2 = ∑ i, (x i - c i) ^ 2 := by simp [EuclideanSpace.norm_sq_eq]

def gs (w : ℝ) (c x : Space) : ℝ := exp (-‖x - c‖ ^ 2 / w)
def vol (w : ℝ) : ℝ := π * w * √(π * w)
def mid (w w' : ℝ) (c c' : Space) : Space := (w + w')⁻¹ • (w' • c + w • c')
lemma gs_pos (w c x) : 0 < gs w c x := exp_pos _
lemma vol_pos {w} (h : 0 < w) : 0 < vol w := by unfold vol; /-> ⊢ 0 < π * w * √(π * w) -/ positivity
@[fun_prop] lemma gs_cont (w c) : Continuous (gs w c) := by unfold gs; /-> ⊢ Continuous fun x => rexp (-‖x - c‖ ^ 2 / w) -/ fun_prop
lemma gs_le {w} (h : 0 < w) (c x) : gs w c x ≤ 1 := by
  rw [gs, exp_le_one_iff, neg_div, neg_nonpos]; /-> ⊢ 0 ≤ ‖x - c‖ ^ 2 / w -/ positivity
lemma gs_dec {w} (h : 0 < w) (c) : Dec (gs w c) := by
  refine ⟨gs_cont _ _, fun n => ⟨exp (n * ‖c‖ + n ^ 2 * w), fun x => ?_⟩⟩
  --> n : ℕ;  x : Space  ⊢ (1 + ‖x‖) ^ n * ‖gs w c x‖ ≤ rexp (↑n * ‖c‖ + ↑n ^ 2 * w)
  rw [norm_of_nonneg (gs_pos _ _ _).le]
  --> ⊢ (1 + ‖x‖) ^ n * gs w c x ≤ rexp (↑n * ‖c‖ + ↑n ^ 2 * w)
  calc _ ≤ exp (‖c‖ + ‖x - c‖) ^ n * gs w c x := by
        gcongr; /-> ⊢ 0 ≤ gs w c x -/ exact (gs_pos _ _ _).le
        --> ⊢ 1 + ‖x‖ ≤ rexp (‖c‖ + ‖x - c‖)
        linarith [add_one_le_exp (‖c‖ + ‖x - c‖), norm_sub_norm_le x c]
    _ ≤ _ := by
      rw [← exp_nat_mul, gs, ← exp_add, exp_le_exp]
      --> ⊢ ↑n * (‖c‖ + ‖x - c‖) + -‖x - c‖ ^ 2 / w ≤ ↑n * ‖c‖ + ↑n ^ 2 * w
      have : -‖x - c‖ ^ 2 / w ≤ n ^ 2 * w - n * ‖x - c‖ := by
        rw [div_le_iff₀ h]; /-> ⊢ -‖x - c‖ ^ 2 ≤ (↑n ^ 2 * w - ↑n * ‖x - c‖) * w -/ nlinarith [sq_nonneg (‖x - c‖ - n * w / 2), sq_nonneg (n * w)]
      linarith
lemma gs_mul {w w'} (h : 0 < w) (h' : 0 < w') (c c' x) :
    gs w c x * gs w' c' x = gs (w + w') c' c * gs (w * w' / (w + w')) (mid w w' c c') x := by
  simp only [gs, ← exp_add, nsq, mid, Fin.sum_univ_three, PiLp.smul_apply, PiLp.add_apply, smul_eq_mul]
  congr 1; field_simp; ring
lemma int_gs {w} (h : 0 < w) (c) : ∫ x, gs w c x = vol w := by
  have := GaussianFourier.integral_rexp_neg_mul_sq_norm (V := Space) (inv_pos.2 h)
  --> this : ∫ (v : Space), rexp (-w⁻¹ * ‖v‖ ^ 2) = (π / w⁻¹) ^ (↑(Module.finrank ℝ Space) / 2)
  rw [← integral_sub_right_eq_self _ c] at this
  --> this : ∫ (x : Space), rexp (-w⁻¹ * ‖x - c‖ ^ 2) ∂volume = (π / w⁻¹) ^ (↑(Module.finrank ℝ Space) / 2)
  convert this using 1
  --> ⊢ ∫ (x : Space), gs w c x = ∫ (x : Space), rexp (-w⁻¹ * ‖x - c‖ ^ 2) ∂volume
  · congr; ext x; unfold gs; congr 1; /-> x : Space  ⊢ -‖x - c‖ ^ 2 / w = -w⁻¹ * ‖x - c‖ ^ 2 -/ ring
  --> ⊢ vol w = (π / w⁻¹) ^ (↑(Module.finrank ℝ Space) / 2)
  · rw [finrank_euclideanSpace_fin, show ((3:ℕ):ℝ) / 2 = 1 + 1 / 2 by norm_num, rpow_add (by positivity), ← sqrt_eq_rpow]
    --> ⊢ vol w = (π / w⁻¹) ^ 1 * √(π / w⁻¹)
    simp [vol]

abbrev ee (i : Fin 3) : Space := EuclideanSpace.single i 1
section PD
variable {K : Type*} [RCLike K] {K' : Type*} [RCLike K']
def PD (i : Fin 3) (f f' : Space → K) : Prop := ∀ x, HasDerivAt (fun t : ℝ => f (x + t • ee i)) (f' x) 0
variable {i : Fin 3} {f f' g g' : Space → K}
lemma PD.mul (h : PD i f f') (k : PD i g g') : PD i (fun x => f x * g x) (fun x => f' x * g x + f x * g' x) :=
  fun x => ((h x).mul (k x)).congr_deriv (by simp)
lemma PD.add (h : PD i f f') (k : PD i g g') : PD i (fun x => f x + g x) (fun x => f' x + g' x) :=
  fun x => (h x).add (k x)
lemma PD.cmul (h : PD i f f') (c : K) : PD i (fun x => c * f x) (fun x => c * f' x) := fun x => (h x).const_mul c
lemma PD.clm (h : PD i f f') (L : K →L[ℝ] K') : PD i (fun x => L (f x)) (fun x => L (f' x)) :=
  fun x => L.hasFDerivAt.comp_hasDerivAt _ (h x)
lemma PD.int0 (h : PD i f f') (d : Dec f) (d' : Dec f') : ∫ x, f' x = 0 := by
  simpa using integral_bilinear_hasLineDerivAt_right_eq_neg_left_of_integrable (μ := volume)
    (f := fun _ : Space => (1 : K)) (f' := fun _ => 0) (g := f) (g' := f') (v := ee i) (B := ContinuousLinearMap.mul ℝ K)
    (by simp) (by simpa using d'.int) (by simpa using d.int) (fun x _ => hasDerivAt_const _ _) (fun x _ => h x)
end PD
lemma pd_coord (i : Fin 3) (c : Space) : PD i (fun x => x i - c i) (fun _ => 1) := fun x => by
  --> ⊢ HasDerivAt (fun t => (fun x => x.ofLp i - c.ofLp i) (x + t • ee i)) ((fun x => 1) x) 0
  simpa using ((hasDerivAt_id' (0:ℝ)).const_add (x i)).sub_const (c i)
lemma pd_nsq (i : Fin 3) (c : Space) : PD i (fun x => ‖x - c‖ ^ 2) (fun x => 2 * (x i - c i)) := fun x => by
  --> ⊢ HasDerivAt (fun t => (fun x => ‖x - c‖ ^ 2) (x + t • ee i)) ((fun x => 2 * (x.ofLp i - c.ofLp i)) x) 0
  refine ((((hasDerivAt_id' (0:ℝ)).smul_const (ee i)).const_add x).sub_const c).norm_sq.congr_deriv ?_
  --> ⊢ 2 * inner ℝ (x + 0 • ee i - c) (1 • ee i) = (fun x => 2 * (x.ofLp i - c.ofLp i)) x
  simp [EuclideanSpace.inner_single_right]
lemma pd_gs (i w c) : PD i (gs w c) (fun x => -2 / w * ((x i - c i) * gs w c x)) := fun x => by
  --> ⊢ HasDerivAt (fun t => gs w c (x + t • ee i)) ((fun x => -2 / w * ((x.ofLp i - c.ofLp i) * gs w c x)) x) 0
  refine ((pd_nsq i c x).neg.div_const w).exp.congr_deriv ?_
  --> ⊢ rexp ((-fun t => (fun x => ‖x - c‖ ^ 2) (x + t • ee i)) 0 / w) * (-(fun x => 2 * (x.ofLp i - c.ofLp i)) x / w) = … x
  simp [gs]; /-> ⊢ rexp (-‖x - c‖ ^ 2 / w) * (-(2 * (x.ofLp i - c.ofLp i)) / w) = -2 / w * ((x.ofLp i - c.ofLp i) * rexp (-‖x - c‖ ^ 2 / w)) -/ ring

lemma mom1 {w} (h : 0 < w) (c A B : Space) (i) :
    ∫ x : Space, (x i - A i) * ((x i - B i) * gs w c x) = ((c i - A i) * (c i - B i) + w / 2) * vol w := by
  have d := gs_dec h c
  --> d : Dec (gs w c)
  have d2 := (d.cmul 1).add (((d.coord c i).cmul (-2 / w)).coord (A + B - c) i)
  --> d2 : Dec fun x => 1 * gs w c x + (x.ofLp i - (A + B - c).ofLp i) * (-2 / w * ((x.ofLp i - c.ofLp i) * gs w c x))
  have := ((pd_coord i (A + B - c)).mul (pd_gs i w c)).int0 (d.coord _ i) d2
  --> this : ∫ (x : Space), 1 * gs w c x + (x.ofLp i - (A + B - c).ofLp i) * (-2 / w * ((x.ofLp i - c.ofLp i) * gs w c x)) = 0
  have e := integral_add (d2.int.const_mul (-w / 2)) (d.int.const_mul ((c i - A i) * (c i - B i) + w / 2))
  --> e : ∫ (a : Space), -w / 2 * (1 * gs w c a + (a.ofLp i - (A + B - c).ofLp i) * (-2 / w * ((a.ofLp i - c.ofLp i) * gs w c a))) + ((c.ofLp i - A.ofLp i) * (c.ofLp i - B.ofLp i) + w / 2) * gs w c a = (∫ (a : Space), -w / 2 * (1 * gs w c a + (a.ofLp i - (A + B - c).ofLp i) * (-2 / w * ((a.ofLp i - c.ofLp i) * gs w c a)))) + ∫ (a : Space), ((c.ofLp i - A.ofLp i) * (c.ofLp i - B.ofLp i) + w / 2) * gs w c a
  rw [integral_const_mul, integral_const_mul, this, int_gs h, mul_zero, zero_add] at e
  --> e : … = … * vol w
  rw [← e]; congr; ext x; simp; field_simp; /-> x : Space  ⊢ (x.ofLp i - A.ofLp i) * (x.ofLp i - B.ofLp i) * gs w c x * 2 = gs w c x * (-(w + -(2 * (x.ofLp i - (A.ofLp i + B.ofLp i - c.ofLp i)) * (x.ofLp i - c.ofLp i))) + (2 * (c.ofLp i - A.ofLp i) * (c.ofLp i - B.ofLp i) + w)) -/ ring
lemma mom2 {w} (h : 0 < w) (c A : Space) : Integrable (fun x => ‖x - A‖ ^ 2 * gs w c x) ∧
    ∫ x, ‖x - A‖ ^ 2 * gs w c x = (‖c - A‖ ^ 2 + 3 * w / 2) * vol w := by
  have d := fun i => (((gs_dec h c).coord A i).coord A i).int
  --> d : ∀ (i : Fin 3), Integrable (fun x => (x.ofLp i - A.ofLp i) * ((x.ofLp i - A.ofLp i) * gs w c x)) volume
  simp only [nsq, Finset.sum_mul, sq (_ - _), mul_assoc]
  --> ⊢ Integrable (fun x => ∑ x_1, (x.ofLp x_1 - A.ofLp x_1) * ((x.ofLp x_1 - A.ofLp x_1) * gs w c x)) volume ∧ ∫ (x : Space), ∑ x_1, (x.ofLp x_1 - A.ofLp x_1) * ((x.ofLp x_1 - A.ofLp x_1) * gs w c x) = (∑ x, (c.ofLp x - A.ofLp x) * (c.ofLp x - A.ofLp x) + 3 * w / 2) * vol w
  refine ⟨integrable_finset_sum _ fun i _ => d i, ?_⟩
  --> ⊢ ∫ (x : Space), ∑ x_1, (x.ofLp x_1 - A.ofLp x_1) * ((x.ofLp x_1 - A.ofLp x_1) * gs w c x) = (∑ x, (c.ofLp x - A.ofLp x) * (c.ofLp x - A.ofLp x) + 3 * w / 2) * vol w
  rw [integral_finset_sum _ fun i _ => d i]
  --> ⊢ ∑ i, ∫ (a : Space), (a.ofLp i - A.ofLp i) * ((a.ofLp i - A.ofLp i) * gs w c a) = …
  simp only [mom1 h, Fin.sum_univ_three]; /-> ⊢ ((c.ofLp 0 - A.ofLp 0) * (c.ofLp 0 - A.ofLp 0) + w / 2) * vol w + ((c.ofLp 1 - A.ofLp 1) * (c.ofLp 1 - A.ofLp 1) + w / 2) * vol w + ((c.ofLp 2 - A.ofLp 2) * (c.ofLp 2 - A.ofLp 2) + w / 2) * vol w = ((c.ofLp 0 - A.ofLp 0) * (c.ofLp 0 - A.ofLp 0) + (c.ofLp 1 - A.ofLp 1) * (c.ofLp 1 - A.ofLp 1) + (c.ofLp 2 - A.ofLp 2) * (c.ofLp 2 - A.ofLp 2) + 3 * w / 2) * vol w -/ ring

def F0 (x : ℝ) : ℝ := ∫ t in (0:ℝ)..1, exp (-x * t ^ 2)
def pot (w d : ℝ) : ℝ := 2 / √(π * w) * F0 (d / w)
def dis (w d : ℝ) : ℝ := w / √(π * w) * (exp (-(d / w)) + (1 + 2 * (d / w)) * F0 (d / w))

lemma subst {w : ℝ} (h : 0 < w) (f : ℝ → ℝ) (hf : Continuous f) (h0 : ∀ s > 0, 0 ≤ f (w / (w + s))) :
    IntegrableOn (fun s => f (w / (w + s)) / vol (w + s)) (Ioi 0) ∧
    π * ∫ s in Ioi 0, f (w / (w + s)) / vol (w + s) = 2 / √(π * w) * ∫ t in (0:ℝ)..1, f (t ^ 2) := by
  have hc : Continuous fun t : ℝ => f (t ^ 2) := by fun_prop
  have hF := fun u => (hc.integral_hasStrictDerivAt 0 u).hasDerivAt
  --> hF : ∀ (u : ℝ), HasDerivAt (fun u => ∫ (x : ℝ) in 0..u, f (x ^ 2)) (f (u ^ 2)) u
  have hd : ∀ s ∈ Ici (0:ℝ), HasDerivAt (fun s => -2 / (π * √(π * w)) * ∫ t in (0:ℝ)..√(w / (w + s)), f (t ^ 2))
      (f (w / (w + s)) / vol (w + s)) s := by
    intro s hs
    --> s : ℝ;  hs : s ∈ Ici 0
    have hs : 0 < w + s := by simp at hs; /-> hs : 0 ≤ s -/ linarith
    have := ((hasDerivAt_const s w).fun_div ((hasDerivAt_id' s).const_add w) hs.ne').sqrt (by positivity)
    --> this : HasDerivAt (fun y => √(w / (w + y))) ((0 * (w + s) - w * 1) / (w + s) ^ 2 / (2 * √(w / (w + s)))) s
    refine (((hF _).comp s this).const_mul _).congr_deriv ?_
    --> ⊢ -2 / (π * √(π * w)) * (f (√(w / (w + s)) ^ 2) * ((0 * (w + s) - w * 1) / (w + s) ^ 2 / (2 * √(w / (w + s))))) = f (w / (w + s)) / vol (w + s)
    rw [sq_sqrt (by positivity), vol, sqrt_div h.le, sqrt_mul pi_pos.le, sqrt_mul pi_pos.le]
    --> ⊢ -2 / (π * (√π * √w)) * (f (w / (w + s)) * ((0 * (w + s) - w * 1) / (w + s) ^ 2 / (2 * (√w / √(w + s))))) = f (w / (w + s)) / (π * (w + s) * (√π * √(w + s)))
    field_simp; rw [sq_sqrt h.le, sq_sqrt hs.le]; /-> ⊢ -(f (w / (w + s)) * ((w + s) * 0 - w) * (w + s)) = w * (w + s) * f (w / (w + s)) -/ ring
  have ht : Tendsto (fun s => -2 / (π * √(π * w)) * ∫ t in (0:ℝ)..√(w / (w + s)), f (t ^ 2)) atTop (𝓝 0) := by
    have := ((tendsto_const_nhds (x := w)).div_atTop (tendsto_atTop_add_const_left atTop w tendsto_id)).sqrt
    --> this : Tendsto (fun x => √(w / (w + id x))) atTop (𝓝 √0)
    simpa using ((hF _).continuousAt.tendsto.comp this).const_mul (-2 / (π * √(π * w)))
  have hn : ∀ s ∈ Ioi (0:ℝ), 0 ≤ f (w / (w + s)) / vol (w + s) := fun s hs =>
    div_nonneg (h0 s hs) (vol_pos (add_pos h hs)).le
  refine ⟨integrableOn_Ioi_deriv_of_nonneg' hd hn ht, ?_⟩
  --> ⊢ π * ∫ (s : ℝ) in Ioi 0, f (w / (w + s)) / vol (w + s) = 2 / √(π * w) * ∫ (t : ℝ) in 0..1, f (t ^ 2)
  rw [integral_Ioi_of_hasDerivAt_of_nonneg' hd hn ht]
  --> ⊢ π * (0 - -2 / (π * √(π * w)) * ∫ (t : ℝ) in 0..√(w / (w + 0)), f (t ^ 2)) = …
  simp [h.ne']; /-> ⊢ -(π * (-2 / (π * √(π * w)) * ∫ (t : ℝ) in 0..1, f (t ^ 2))) = 2 / √(π * w) * ∫ (t : ℝ) in 0..1, f (t ^ 2) -/ field_simp

lemma pot_eq {w : ℝ} (h : 0 < w) (c A : Space) : IntegrableOn (fun s => gs (w + s) A c / vol (w + s)) (Ioi 0) ∧
    π * ∫ s in Ioi 0, gs (w + s) A c / vol (w + s) = pot w (‖c - A‖ ^ 2) := by
  have := subst h (fun u => exp (-(‖c - A‖ ^ 2 / w) * u)) (by fun_prop) (fun _ _ => (exp_pos _).le)
  --> this : IntegrableOn (fun s => rexp (-(‖c - A‖ ^ 2 / w) * (w / (w + s))) / vol (w + s)) (Ioi 0) volume ∧ π * ∫ (s : ℝ) in Ioi 0, rexp (-(‖c - A‖ ^ 2 / w) * (w / (w + s))) / vol (w + s) = 2 / √(π * w) * ∫ (t : ℝ) in 0..1, rexp (-(‖c - A‖ ^ 2 / w) * t ^ 2)
  have e : ∀ s, exp (-(‖c - A‖ ^ 2 / w) * (w / (w + s))) = gs (w + s) A c := fun s => by
    --> s : ℝ  ⊢ rexp (-(‖c - A‖ ^ 2 / w) * (w / (w + s))) = gs (w + s) A c
    unfold gs; congr 1; /-> ⊢ -(‖c - A‖ ^ 2 / w) * (w / (w + s)) = -‖c - A‖ ^ 2 / (w + s) -/ field_simp
  simp only [e] at this; /-> this : IntegrableOn (fun s => gs (w + s) A c / vol (w + s)) (Ioi 0) volume ∧ π * ∫ (s : ℝ) in Ioi 0, gs (w + s) A c / vol (w + s) = … -/ exact this

lemma inv_eq {x A : Space} (h : x ≠ A) : π * ∫ s in Ioi 0, gs s A x / vol s = ‖x - A‖⁻¹ := by
  have hr : 0 < ‖x - A‖ := norm_pos_iff.2 (sub_ne_zero.2 h)
  rw [← integral_comp_rpow_Ioi _ (p := -2) (by norm_num),
    setIntegral_congr_fun measurableSet_Ioi (g := fun t => 2 / (π * √π) * exp (-‖x - A‖ ^ 2 * t ^ 2)),
    integral_const_mul, integral_gaussian_Ioi, sqrt_div pi_pos.le, sqrt_sq hr.le]
  --> ⊢ π * (2 / (π * √π) * (√π / ‖x - A‖ / 2)) = ‖x - A‖⁻¹
  · field_simp
  --> ⊢ EqOn (fun x_1 => (|(-2)| * x_1 ^ (-2 - 1)) • (gs (x_1 ^ (-2)) A x / vol (x_1 ^ (-2)))) (fun t => 2 / (π * √π) * rexp (-‖x - A‖ ^ 2 * t ^ 2)) (Ioi 0)
  · intro t (ht : 0 < t)
    --> t : ℝ;  ht : 0 < t
    --> ⊢ (fun x_1 => (|(-2)| * x_1 ^ (-2 - 1)) • (gs (x_1 ^ (-2)) A x / vol (x_1 ^ (-2)))) t = (fun t => 2 / (π * √π) * rexp (-‖x - A‖ ^ 2 * t ^ 2)) t
    simp only [show (-2 - 1 : ℝ) = -3 by norm_num, rpow_neg ht.le, rpow_ofNat, gs, vol, div_inv_eq_mul,
      sqrt_mul pi_pos.le, sqrt_inv, sqrt_sq ht.le, smul_eq_mul]
    --> ⊢ |(-2)| * (t ^ 3)⁻¹ * (rexp (-‖x - A‖ ^ 2 * t ^ 2) / (π * (t ^ 2)⁻¹ * (√π * t⁻¹))) = …
    norm_num; /-> ⊢ 2 * (t ^ 3)⁻¹ * (rexp (-(‖x - A‖ ^ 2 * t ^ 2)) / (π * (t ^ 2)⁻¹ * (√π * t⁻¹))) = 2 / (π * √π) * rexp (-(‖x - A‖ ^ 2 * t ^ 2)) -/ field_simp

lemma tonelli {X Y : Type*} [MeasurableSpace X] [MeasurableSpace Y] {μ : Measure X} {ν : Measure Y} [SFinite μ] [SFinite ν]
    (F : X → Y → ℝ) (g : X → ℝ) (hm : Measurable (Function.uncurry F)) (hg : Integrable g μ)
    (h : ∀ᵐ s ∂μ, (∀ x, 0 ≤ F s x) ∧ Integrable (F s) ν ∧ ∫ x, F s x ∂ν = g s) :
    Integrable (Function.uncurry F) (μ.prod ν) ∧ ∫ p, Function.uncurry F p ∂(μ.prod ν) = ∫ s, g s ∂μ := by
  have : Integrable (Function.uncurry F) (μ.prod ν) := by
    refine (integrable_prod_iff hm.aestronglyMeasurable).2 ⟨h.mono fun s hs => hs.2.1, hg.congr (h.mono fun s hs => ?_)⟩
    --> s : X;  hs : (∀ (x : Y), 0 ≤ F s x) ∧ Integrable (F s) ν ∧ ∫ (x : Y), F s x ∂ν = g s
    --> ⊢ g s = (fun x => ∫ (y : Y), ‖Function.uncurry F (x, y)‖ ∂ν) s
    simp [abs_of_nonneg (hs.1 _), hs.2.2]
  exact ⟨this, (integral_prod _ this).trans (integral_congr_ae (h.mono fun s hs => hs.2.2))⟩

lemma coul_gen (A : Space) (f : Space → ℝ) (hf : Continuous f) (h0 : ∀ x, 0 ≤ f x) (g : ℝ → ℝ) (hg : IntegrableOn g (Ioi 0))
    (h : ∀ s > 0, Integrable (fun x => f x * gs s A x) ∧ ∫ x, f x * gs s A x = g s * vol s) :
    ∫ x, ‖x - A‖⁻¹ * f x = π * ∫ s in Ioi 0, g s := by
  obtain ⟨h1, h2⟩ := tonelli (μ := volume.restrict (Ioi 0)) (ν := volume) (fun s x => f x * gs s A x / vol s) g
    (by unfold gs vol Function.uncurry; fun_prop) hg (by
      --> ⊢ ∀ᵐ (s : ℝ) ∂volume.restrict (Ioi 0), (∀ (x : Space), 0 ≤ f x * gs s A x / vol s) ∧ Integrable (fun x => f x * gs s A x / vol s) volume ∧ ∫ (x : Space), f x * gs s A x / vol s = g s
      filter_upwards [ae_restrict_mem measurableSet_Ioi] with s hs
      --> s : ℝ;  hs : s ∈ Ioi 0
      have := vol_pos hs
      --> this : 0 < vol s
      refine ⟨fun x => div_nonneg (mul_nonneg (h0 x) (gs_pos _ _ _).le) this.le, (h s hs).1.div_const _, ?_⟩
      --> ⊢ ∫ (x : Space), f x * gs s A x / vol s = g s
      rw [integral_div, (h s hs).2]; /-> ⊢ g s * vol s / vol s = g s -/ field_simp)
  --> h1 : Integrable (Function.uncurry fun s x => f x * gs s A x / vol s) ((volume.restrict (Ioi 0)).prod volume)
  --> h2 : ∫ (p : ℝ × Space), Function.uncurry (fun s x => f x * gs s A x / vol s) p ∂(volume.restrict (Ioi 0)).prod volume = ∫ (s : ℝ) in Ioi 0, g s
  rw [← h2, integral_prod_symm _ h1, ← integral_const_mul]
  --> ⊢ ∫ (x : Space), ‖x - A‖⁻¹ * f x = ∫ (a : Space), π * ∫ (x : ℝ) in Ioi 0, Function.uncurry (fun s x => f x * gs s A x / vol s) (x, a)
  refine integral_congr_ae ?_
  --> ⊢ (fun x => ‖x - A‖⁻¹ * f x) =ᵐ[volume] fun a => …
  filter_upwards [volume.ae_ne A] with x hx
  --> x : Space;  hx : x ≠ A
  --> ⊢ ‖x - A‖⁻¹ * f x = π * ∫ (x_1 : ℝ) in Ioi 0, Function.uncurry (fun s x => f x * gs s A x / vol s) (x_1, x)
  simp only [Function.uncurry, mul_div_assoc, integral_const_mul, ← inv_eq hx]; /-> ⊢ (π * ∫ (s : ℝ) in Ioi 0, gs s A x / vol s) * f x = π * (f x * ∫ (s : ℝ) in Ioi 0, gs s A x / vol s) -/ ring

lemma vol_mul {w s : ℝ} (h : 0 < w) (hs : 0 < s) : vol (w * s / (w + s)) = vol w * vol s / vol (w + s) := by
  simp only [vol, sqrt_mul pi_pos.le, sqrt_div (mul_pos h hs).le, sqrt_mul h.le]; /-> ⊢ π * (w * s / (w + s)) * (√π * (√w * √s / √(w + s))) = π * w * (√π * √w) * (π * s * (√π * √s)) / (π * (w + s) * (√π * √(w + s))) -/ field_simp

lemma int_gs2 {w s : ℝ} (h : 0 < w) (hs : 0 < s) (c A) :
    ∫ x, gs w c x * gs s A x = gs (w + s) A c * vol (w * s / (w + s)) := by
  simp only [gs_mul h hs]; /-> ⊢ ∫ (x : Space), gs (w + s) A c * gs (w * s / (w + s)) (mid w s c A) x = gs (w + s) A c * vol (w * s / (w + s)) -/ rw [integral_const_mul, int_gs (by positivity)]

lemma int_pot {w} (h : 0 < w) (c A : Space) : ∫ x, ‖x - A‖⁻¹ * gs w c x = vol w * pot w (‖c - A‖ ^ 2) := by
  rw [coul_gen A _ (gs_cont _ _) (fun x => (gs_pos _ _ _).le) _ ((pot_eq h c A).1.const_mul (vol w)), integral_const_mul,
    ← (pot_eq h c A).2]
  --> ⊢ π * (vol w * ∫ (a : ℝ) in Ioi 0, gs (w + a) A c / vol (w + a)) = vol w * (π * ∫ (s : ℝ) in Ioi 0, gs (w + s) A c / vol (w + s))
  · ring
  --> ⊢ ∀ s > 0, Integrable (fun x => gs w c x * gs s A x) volume ∧ ∫ (x : Space), gs w c x * gs s A x = vol w * (gs (w + s) A c / vol (w + s)) * vol s
  · intro s hs
    --> s : ℝ;  hs : s > 0
    refine ⟨((gs_dec h c).mul (gs_dec hs A)).int, ?_⟩
    --> ⊢ ∫ (x : Space), gs w c x * gs s A x = vol w * (gs (w + s) A c / vol (w + s)) * vol s
    rw [int_gs2 h hs, vol_mul h hs]; /-> ⊢ gs (w + s) A c * (vol w * vol s / vol (w + s)) = vol w * (gs (w + s) A c / vol (w + s)) * vol s -/ ring

lemma int_dis {w} (h : 0 < w) (c A : Space) : ∫ x, ‖x - A‖ * gs w c x = vol w * dis w (‖c - A‖ ^ 2) := by
  set X := ‖c - A‖ ^ 2 / w with hX
  obtain ⟨h1, h2⟩ := subst h (fun u => exp (-X * u) * (X * (1 - u) ^ 2 + 3 / 2 * (1 - u))) (by fun_prop) (fun s hs => by
    --> s : ℝ;  hs : s > 0
    --> ⊢ 0 ≤ rexp (-X * (w / (w + s))) * (X * (1 - w / (w + s)) ^ 2 + 3 / 2 * (1 - w / (w + s)))
    have : 0 ≤ 1 - w / (w + s) := by rw [sub_nonneg, div_le_one (by positivity)]; /-> ⊢ w ≤ w + s -/ linarith
    positivity)
  --> h1 : IntegrableOn (fun s => rexp (-X * (w / (w + s))) * (X * (1 - w / (w + s)) ^ 2 + 3 / 2 * (1 - w / (w + s))) / vol (w + s)) (Ioi 0) volume
  --> h2 : π * ∫ (s : ℝ) in Ioi 0, rexp (-X * (w / (w + s))) * (X * (1 - w / (w + s)) ^ 2 + 3 / 2 * (1 - w / (w + s))) / vol (w + s) = 2 / √(π * w) * ∫ (t : ℝ) in 0..1, rexp (-X * t ^ 2) * (X * (1 - t ^ 2) ^ 2 + 3 / 2 * (1 - t ^ 2))
  have e : ∫ t in (0:ℝ)..1, exp (-X * t ^ 2) * (X * (1 - t ^ 2) ^ 2 + 3 / 2 * (1 - t ^ 2)) = (exp (-X) + (1 + 2 * X) * F0 X) / 2 := by
    have hc : Continuous fun t : ℝ => exp (-X * t ^ 2) := by fun_prop
    rw [intervalIntegral.integral_eq_sub_of_hasDerivAt (f := fun t => exp (-X * t ^ 2) * (t - t ^ 3 / 2) + (1 / 2 + X) * ∫ t in (0:ℝ)..t, exp (-X * t ^ 2))]
    --> ⊢ (rexp (-X * 1 ^ 2) * (1 - 1 ^ 3 / 2) + (1 / 2 + X) * ∫ (t : ℝ) in 0..1, rexp (-X * t ^ 2)) - (rexp (-X * 0 ^ 2) * (0 - 0 ^ 3 / 2) + (1 / 2 + X) * ∫ (t : ℝ) in 0..0, rexp (-X * t ^ 2)) = …
    · simp [F0]; /-> ⊢ rexp (-X) * (1 - 2⁻¹) + (2⁻¹ + X) * ∫ (t : ℝ) in 0..1, rexp (-(X * t ^ 2)) = (rexp (-X) + (1 + 2 * X) * ∫ (t : ℝ) in 0..1, rexp (-(X * t ^ 2))) / 2 -/ ring
    --> ⊢ ∀ x ∈ uIcc 0 1, HasDerivAt (fun t => rexp (-X * t ^ 2) * (t - t ^ 3 / 2) + (1 / 2 + X) * ∫ (t : ℝ) in 0..t, rexp (-X * t ^ 2)) (rexp (-X * x ^ 2) * (X * (1 - x ^ 2) ^ 2 + 3 / 2 * (1 - x ^ 2))) x
    · intro t _
      --> t : ℝ;  a✝ : t ∈ uIcc 0 1
      --> ⊢ HasDerivAt … (rexp (-X * t ^ 2) * (X * (1 - t ^ 2) ^ 2 + 3 / 2 * (1 - t ^ 2))) t
      refine ((((hasDerivAt_pow 2 t).const_mul (-X)).exp.mul ((hasDerivAt_id' t).sub ((hasDerivAt_pow 3 t).div_const 2))).add
        ((hc.integral_hasStrictDerivAt 0 t).hasDerivAt.const_mul _)).congr_deriv ?_
      --> ⊢ rexp (-X * t ^ 2) * (-X * (↑2 * t ^ (2 - 1))) * ((fun x => x) - fun x => x ^ 3 / 2) t + rexp (-X * t ^ 2) * (1 - ↑3 * t ^ (3 - 1) / 2) + (1 / 2 + X) * rexp (-X * t ^ 2) = rexp (-X * t ^ 2) * …
      simp; /-> ⊢ -(rexp (-(X * t ^ 2)) * (X * (2 * t)) * (t - t ^ 3 / 2)) + rexp (-(X * t ^ 2)) * (1 - 3 * t ^ 2 / 2) + (2⁻¹ + X) * rexp (-(X * t ^ 2)) = rexp (-(X * t ^ 2)) * … -/ ring
    --> ⊢ IntervalIntegrable (fun t => rexp (-X * t ^ 2) * (X * (1 - t ^ 2) ^ 2 + 3 / 2 * (1 - t ^ 2))) volume 0 1
    · exact Continuous.intervalIntegrable (by fun_prop) _ _
  have := coul_gen A (fun x => ‖x - A‖ ^ 2 * gs w c x) (by fun_prop) (fun x => mul_nonneg (sq_nonneg _) (gs_pos _ _ _).le) _
    (h1.const_mul (vol w * w)) (fun s hs => by
      --> s : ℝ;  hs : s > 0
      --> ⊢ Integrable (fun x => ‖x - A‖ ^ 2 * gs w c x * gs s A x) volume ∧ ∫ (x : Space), ‖x - A‖ ^ 2 * gs w c x * gs s A x = vol w * w * (rexp (-X * (w / (w + s))) * (X * (1 - w / (w + s)) ^ 2 + 3 / 2 * (1 - w / (w + s))) / vol (w + s)) * vol s
      obtain ⟨m1, m2⟩ := mom2 (w := w * s / (w + s)) (by positivity) (mid w s c A) A
      --> m1 : Integrable (fun x => ‖x - A‖ ^ 2 * gs (w * s / (w + s)) (mid w s c A) x) volume
      --> m2 : ∫ (x : Space), ‖x - A‖ ^ 2 * gs (w * s / (w + s)) (mid w s c A) x = (‖mid w s c A - A‖ ^ 2 + 3 * (w * s / (w + s)) / 2) * vol (w * s / (w + s))
      simp only [mul_assoc, gs_mul h hs, mul_left_comm (‖_‖ ^ 2)]
      --> ⊢ Integrable (fun x => gs (w + s) A c * (‖x - A‖ ^ 2 * gs (w * s / (w + s)) (mid w s c A) x)) volume ∧ ∫ (x : Space), gs (w + s) A c * (‖x - A‖ ^ 2 * gs (w * s / (w + s)) (mid w s c A) x) = vol w * (w * (… / vol (w + s) * vol s))
      refine ⟨m1.const_mul _, ?_⟩
      --> ⊢ ∫ (x : Space), gs (w + s) A c * (‖x - A‖ ^ 2 * gs (w * s / (w + s)) (mid w s c A) x) = vol w * (w * (rexp (-X * (w / (w + s))) * (X * (1 - w / (w + s)) ^ 2 + 3 / 2 * (1 - w / (w + s))) / vol (w + s) * vol s))
      have e1 : ‖mid w s c A - A‖ ^ 2 = (s / (w + s)) ^ 2 * ‖c - A‖ ^ 2 := by
        simp only [nsq, mid, Fin.sum_univ_three, PiLp.smul_apply, PiLp.add_apply, smul_eq_mul]; field_simp; /-> ⊢ (s * c.ofLp 0 + w * A.ofLp 0 - (w + s) * A.ofLp 0) ^ 2 + (s * c.ofLp 1 + w * A.ofLp 1 - (w + s) * A.ofLp 1) ^ 2 + (s * c.ofLp 2 + w * A.ofLp 2 - (w + s) * A.ofLp 2) ^ 2 = s ^ 2 * ((c.ofLp 0 - A.ofLp 0) ^ 2 + (c.ofLp 1 - A.ofLp 1) ^ 2 + (c.ofLp 2 - A.ofLp 2) ^ 2) -/ ring
      have e2 : exp (-X * (w / (w + s))) = gs (w + s) A c := by rw [gs, hX]; congr 1; field_simp
      have := vol_pos (add_pos h hs)
      --> this : 0 < vol (w + s)
      rw [integral_const_mul, m2, e1, e2, vol_mul h hs, hX]; field_simp; /-> ⊢ s * gs (w + s) A c * (s * ‖c - A‖ ^ 2 * 2 + w * (w + s) * 3) * vol w * vol s = gs (w + s) A c * vol w * vol s * (w + s - w) * (‖c - A‖ ^ 2 * 2 * (w + s - w) + w * (w + s) * 3) -/ ring)
  --> this : ∫ (x : Space), ‖x - A‖⁻¹ * (‖x - A‖ ^ 2 * gs w c x) = π * ∫ (s : ℝ) in Ioi 0, vol w * w * (rexp (-X * (w / (w + s))) * (X * (1 - w / (w + s)) ^ 2 + 3 / 2 * (1 - w / (w + s))) / vol (w + s))
  rw [integral_const_mul, mul_left_comm, h2, e] at this
  --> this : … = vol w * w * (2 / √(π * w) * ((rexp (-X) + (1 + 2 * X) * F0 X) / 2))
  convert this using 1
  --> ⊢ ∫ (x : Space), ‖x - A‖ * gs w c x = ∫ (x : Space), ‖x - A‖⁻¹ * (‖x - A‖ ^ 2 * gs w c x)
  · congr; ext x; by_cases hx : ‖x - A‖ = 0
    --> x : Space;  hx : ‖x - A‖ = 0  ⊢ ‖x - A‖ * gs w c x = ‖x - A‖⁻¹ * (‖x - A‖ ^ 2 * gs w c x)
    · simp [hx]
    --> x : Space;  hx : ¬‖x - A‖ = 0  ⊢ ‖x - A‖ * gs w c x = ‖x - A‖⁻¹ * (‖x - A‖ ^ 2 * gs w c x)
    · field_simp
  --> ⊢ vol w * dis w (‖c - A‖ ^ 2) = vol w * w * (2 / √(π * w) * ((rexp (-X) + (1 + 2 * X) * F0 X) / 2))
  · unfold dis; rw [← hX]; /-> ⊢ vol w * (w / √(π * w) * (rexp (-X) + (1 + 2 * X) * F0 X)) = … -/ ring

/-- admissible weights -/
def Wt (w : Space → ℝ) : Prop := Measurable w ∧ ∀ f : Space → ℝ, Dec f → Integrable fun x => w x * f x
lemma Wt.add {v w} (h : Wt v) (k : Wt w) : Wt fun x => v x + w x :=
  ⟨h.1.add k.1, fun f d => by simp only [add_mul]; exact (h.2 f d).add (k.2 f d)⟩
lemma Wt.cmul {v} (h : Wt v) (c : ℝ) : Wt fun x => c * v x :=
  ⟨h.1.const_mul c, fun f d => by simp only [mul_assoc]; exact (h.2 f d).const_mul c⟩
lemma Wt.const (c : ℝ) : Wt fun _ => c := ⟨measurable_const, fun f d => d.int.const_mul c⟩
lemma Dec.wt {w : Space → ℝ} (h : Dec w) : Wt w := ⟨h.1.measurable, fun f d => (h.mul d).int⟩
lemma Wt.sum {ι : Type*} (s : Finset ι) {f : ι → Space → ℝ} (h : ∀ i, Wt (f i)) : Wt fun x => ∑ i ∈ s, f i x :=
  ⟨Finset.measurable_sum _ fun i _ => (h i).1, fun g d => by
    --> ⊢ Integrable (fun x => (fun x => ∑ i ∈ s, f i x) x * g x) volume
    simp only [Finset.sum_mul]; /-> ⊢ Integrable (fun x => ∑ i ∈ s, f i x * g x) volume -/ exact integrable_finset_sum _ fun i _ => (h i).2 g d⟩
lemma wt_r (A : Space) : Wt fun x => ‖x - A‖ := ⟨by fun_prop, fun f d => (d.lin (by fun_prop) A (by simp)).int⟩
lemma inv2_le : ∃ k : Space → ℝ, Integrable k ∧ (∀ x, 0 ≤ k x) ∧ ∀ x, ‖x‖⁻¹ ^ 2 ≤ k x + 1 := …  -- left out, as it's proved elsewhere
lemma wt_v2 (A : Space) : Wt fun x => ‖x - A‖⁻¹ ^ 2 := by
  refine ⟨by fun_prop, fun f d => ?_⟩
  --> f : Space → ℝ;  d : Dec f  ⊢ Integrable (fun x => (fun x => ‖x - A‖⁻¹ ^ 2) x * f x) volume
  obtain ⟨k, k1, k0, k2⟩ := inv2_le
  --> k : Space → ℝ;  k1 : Integrable k volume;  k0 : ∀ (x : Space), 0 ≤ k x
  --> k2 : ∀ (x : Space), ‖x‖⁻¹ ^ 2 ≤ k x + 1
  obtain ⟨C, hC⟩ := d.bd
  --> C : ℝ;  hC : ∀ (x : Space), ‖f x‖ ≤ C
  have := d.1
  --> this : Continuous f
  refine (((k1.comp_sub_right A).mul_const C).add d.int.norm).mono' (Measurable.aestronglyMeasurable (by fun_prop)) (ae_of_all _ fun x => ?_)
  --> x : Space  ⊢ ‖(fun x => ‖x - A‖⁻¹ ^ 2) x * f x‖ ≤ ((fun x => k (x - A) * C) + fun a => ‖f a‖) x
  rw [norm_mul, norm_of_nonneg (sq_nonneg _), Pi.add_apply]
  --> ⊢ ‖x - A‖⁻¹ ^ 2 * ‖f x‖ ≤ k (x - A) * C + ‖f x‖
  nlinarith [hC x, k0 (x - A), k2 (x - A), norm_nonneg (f x)]
lemma wt_v (A : Space) : Wt fun x => ‖x - A‖⁻¹ := by
  refine ⟨by fun_prop, fun f d => ?_⟩
  --> f : Space → ℝ;  d : Dec f  ⊢ Integrable (fun x => (fun x => ‖x - A‖⁻¹) x * f x) volume
  have := d.1
  --> this : Continuous f
  refine (((wt_v2 A).add (Wt.const 1)).2 _ d.norm).mono' (Measurable.aestronglyMeasurable (by fun_prop)) (ae_of_all _ fun x => ?_)
  --> x : Space  ⊢ ‖(fun x => ‖x - A‖⁻¹) x * f x‖ ≤ (fun x => ‖x - A‖⁻¹ ^ 2 + 1) x * ‖f x‖
  rw [norm_mul, norm_inv, norm_norm]; gcongr; /-> ⊢ ‖x - A‖⁻¹ ≤ (fun x => ‖x - A‖⁻¹ ^ 2 + 1) x -/ nlinarith [sq_nonneg (‖x - A‖⁻¹ - 1), sq_nonneg ‖x - A‖⁻¹]
lemma Wt.intC {w} (h : Wt w) {f : Space → ℂ} (d : Dec f) : Integrable fun x => (w x : ℂ) * f x := by
  have := d.1; have := h.1
  --> this✝ : Continuous f;  this : Measurable w
  exact (h.2 _ d.norm).mono (Measurable.aestronglyMeasurable (by fun_prop)) (ae_of_all _ fun x => by simp)

/-- A pair kernel with known Gaussian averages. -/
structure Ker (k : ℝ → ℝ) (Φ : ℝ → ℝ → ℝ) : Prop where
  pos : ∀ r, 0 ≤ r → 0 ≤ k r
  wt : ∀ A : Space, Wt fun x => k ‖x - A‖
  val : ∀ {w}, 0 < w → ∀ c A : Space, ∫ x, k ‖x - A‖ * gs w c x = vol w * Φ w (‖c - A‖ ^ 2)
lemma kerV : Ker (·⁻¹) pot := ⟨fun _ => inv_nonneg.2, wt_v, int_pot⟩
lemma kerR : Ker (·) dis := ⟨fun _ h => h, wt_r, int_dis⟩

lemma Ker.two {k Φ} (K : Ker k Φ) {w w' : ℝ} (h : 0 < w) (h' : 0 < w') (c c' : Space) :
    Integrable (fun p : Space × Space => k ‖p.1 - p.2‖ * (gs w c p.1 * gs w' c' p.2)) ∧
    ∫ p : Space × Space, k ‖p.1 - p.2‖ * (gs w c p.1 * gs w' c' p.2) = vol w * vol w' * Φ (w + w') (‖c - c'‖ ^ 2) := by
  have W := K.wt 0
  --> W : Wt fun x => k ‖x - 0‖
  have V := K.val (add_pos h h') (c - c') 0
  --> V : ∫ (x : Space), k ‖x - 0‖ * gs (w + w') (c - c') x = vol (w + w') * Φ (w + w') (‖c - c' - 0‖ ^ 2)
  simp only [sub_zero] at W V
  --> W : Wt fun x => k ‖x‖
  --> V : ∫ (x : Space), k ‖x‖ * gs (w + w') (c - c') x = vol (w + w') * Φ (w + w') (‖c - c'‖ ^ 2)
  obtain ⟨h1, h2⟩ := tonelli (μ := volume) (ν := volume) (fun u y : Space => k ‖u‖ * (gs w (c - u) y * gs w' c' y)) _
    ((W.1.comp measurable_fst).mul (by unfold gs; fun_prop)) ((W.2 _ (gs_dec (add_pos h h') (c - c'))).mul_const (vol (w * w' / (w + w'))))
    (ae_of_all _ fun u => ⟨fun x => mul_nonneg (K.pos _ (norm_nonneg _)) (mul_pos (gs_pos _ _ _) (gs_pos _ _ _)).le,
      ((gs_dec h _).mul (gs_dec h' _)).int.const_mul _, by
        --> u : Space
        --> ⊢ ∫ (x : Space), k ‖u‖ * (gs w (c - u) x * gs w' c' x) = (fun x => k ‖x‖) u * gs (w + w') (c - c') u * vol (w * w' / (w + w'))
        rw [integral_const_mul, int_gs2 h h', mul_assoc, gs, gs, sub_right_comm, norm_sub_rev]⟩)
  --> h1 : Integrable (Function.uncurry fun u y => k ‖u‖ * (gs w (c - u) y * gs w' c' y)) (volume.prod volume)
  --> h2 : ∫ (p : Space × Space), Function.uncurry (fun u y => k ‖u‖ * (gs w (c - u) y * gs w' c' y)) p ∂volume.prod volume = ∫ (s : Space), (fun x => k ‖x‖) s * gs (w + w') (c - c') s * vol (w * w' / (w + w'))
  rw [integral_mul_const, V, vol_mul h h'] at h2
  --> h2 : … = vol (w + w') * Φ (w + w') (‖c - c'‖ ^ 2) * (vol w * vol w' / vol (w + w'))
  have mp := measurePreserving_sub_prod (volume : Measure Space) (volume : Measure Space)
  --> mp : MeasurePreserving (fun z => (z.1 - z.2, z.2)) (volume.prod volume) (volume.prod volume)
  have e : (fun p : Space × Space => k ‖p.1 - p.2‖ * (gs w c p.1 * gs w' c' p.2)) =
      Function.uncurry (fun u y : Space => k ‖u‖ * (gs w (c - u) y * gs w' c' y)) ∘ fun z => (z.1 - z.2, z.2) := by
    ext p; /-> p : Space × Space  ⊢ … = (… ∘ fun z => (z.1 - z.2, z.2)) p -/ simp [gs, show p.2 - (c - (p.1 - p.2)) = p.1 - c by abel]
  rw [e]
  --> ⊢ Integrable ((Function.uncurry fun u y => k ‖u‖ * (gs w (c - u) y * gs w' c' y)) ∘ fun z => (z.1 - z.2, z.2)) volume ∧ integral volume ((Function.uncurry fun u y => k ‖u‖ * (gs w (c - u) y * gs w' c' y)) ∘ fun z => (z.1 - z.2, z.2)) = …
  refine ⟨mp.integrable_comp_of_integrable h1, ?_⟩
  --> ⊢ integral volume ((Function.uncurry fun u y => k ‖u‖ * (gs w (c - u) y * gs w' c' y)) ∘ fun z => (z.1 - z.2, z.2)) = vol w * vol w' * Φ (w + w') (‖c - c'‖ ^ 2)
  rw [← mp.map_eq] at h1 h2
  --> h1 : Integrable … (Measure.map (fun z => (z.1 - z.2, z.2)) (volume.prod volume))
  --> h2 : ∫ (p : Space × Space), … ∂Measure.map (fun z => (z.1 - z.2, z.2)) (volume.prod volume) = …
  rw [integral_map mp.measurable.aemeasurable h1.1] at h2
  --> h2 : ∫ (x : Space × Space), Function.uncurry … (x.1 - x.2, x.2) ∂volume.prod volume = …
  refine h2.trans ?_
  --> ⊢ vol (w + w') * Φ (w + w') (‖c - c'‖ ^ 2) * (vol w * vol w' / vol (w + w')) = …
  have := vol_pos (add_pos h h'); /-> this : 0 < vol (w + w') -/ field_simp
end H7
end

noncomputable section
namespace H7
open MeasureTheory Real Set Filter Topology

lemma hardyR (u : Space → ℝ) (u' : Fin 3 → Space → ℝ) (d : Dec u) (d' : ∀ i, Dec (u' i)) (h : ∀ i, PD i u (u' i)) (A : Space) :
    ∫ x, ‖x - A‖⁻¹ ^ 2 * u x ^ 2 ≤ 4 * ∑ i, ∫ x, u' i x ^ 2 := by
  have key : ∀ e > 0, ∫ x, (‖x - A‖ ^ 2 + e)⁻¹ * u x ^ 2 ≤ 4 * ∑ i, ∫ x, u' i x ^ 2 := by
    intro e he
    --> e : ℝ;  he : e > 0
    let q : Space → ℝ := fun x => (‖x - A‖ ^ 2 + e)⁻¹
    have dq : ∀ {f : Space → ℝ}, Dec f → Dec fun x => q x * f x := fun df =>
      df.bmul (Continuous.inv₀ (by fun_prop) fun x => by positivity) e⁻¹ fun x => by
        --> df : Dec f✝;  x : Space  ⊢ ‖q x‖ ≤ e⁻¹
        rw [norm_of_nonneg (by positivity)]; /-> ⊢ q x ≤ e⁻¹ -/ exact inv_anti₀ he (by nlinarith [sq_nonneg ‖x - A‖])
    let F := fun i x => q x * u x ^ 2 + -2 * ((x i - A i) * ((x i - A i) * (q x * (q x * u x ^ 2)))) + 2 * ((x i - A i) * (q x * (u x * u' i x)))
    have dF : ∀ i, Dec (F i) := fun i => ((dq d.sq).add ((((dq (dq d.sq)).coord A i).coord A i).cmul _)).add (((dq (d.mul (d' i))).coord A i).cmul _)
    have z : ∀ i, ∫ x, F i x = 0 := fun i => by
      --> i : Fin 3  ⊢ ∫ (x : Space), F i x = 0
      have pq : PD i q _ := fun x => (((pd_nsq i A x).add_const e).fun_inv (by positivity))
      --> pq : PD i q fun x => -(fun x => 2 * (x.ofLp i - A.ofLp i)) x / ((fun x => ‖x - A‖ ^ 2) (x + 0 • ee i) + e) ^ 2
      refine PD.int0 (i := i) (fun x => (((pd_coord i A).mul (pq.mul ((h i).mul (h i)))) x).congr_deriv ?_) ((dq (d.mul d)).coord A i) (dF i)
      --> x : Space
      --> ⊢ (fun x => 1 * (q x * (u x * u x)) + (x.ofLp i - A.ofLp i) * (-(fun x => 2 * (x.ofLp i - A.ofLp i)) x / ((fun x => ‖x - A‖ ^ 2) (x + 0 • ee i) + e) ^ 2 * (u x * u x) + q x * (u' i x * u x + u x * u' i x))) x = F i x
      simp only [F, q, zero_smul, add_zero]; field_simp; /-> ⊢ u x * ((‖x - A‖ ^ 2 + e) * u x + (x.ofLp i - A.ofLp i) * (-(u x * (x.ofLp i - A.ofLp i) * 2) + (‖x - A‖ ^ 2 + e) * u' i x * (1 + 1))) = u x * (u x * (‖x - A‖ ^ 2 + e + -((x.ofLp i - A.ofLp i) ^ 2 * 2)) + (‖x - A‖ ^ 2 + e) * (x.ofLp i - A.ofLp i) * 2 * u' i x) -/ ring
    have : 4 * ∑ i, ∫ x, u' i x ^ 2 = ∫ x, ∑ i, (2 * F i x + 4 * u' i x ^ 2) := by
      rw [integral_finset_sum _ fun i _ => (((dF i).cmul 2).add ((d' i).sq.cmul 4)).int, Finset.mul_sum]
      --> ⊢ ∑ i, 4 * ∫ (x : Space), u' i x ^ 2 = ∑ i, ∫ (a : Space), 2 * F i a + 4 * u' i a ^ 2
      congr; ext i; /-> i : Fin 3  ⊢ 4 * ∫ (x : Space), u' i x ^ 2 = ∫ (a : Space), 2 * F i a + 4 * u' i a ^ 2 -/ rw [integral_add ((dF i).cmul 2).int ((d' i).sq.cmul 4).int, integral_const_mul, z, integral_const_mul, mul_zero, zero_add]
    rw [this]
    --> ⊢ ∫ (x : Space), (‖x - A‖ ^ 2 + e)⁻¹ * u x ^ 2 ≤ ∫ (x : Space), ∑ i, (2 * F i x + 4 * u' i x ^ 2)
    refine integral_mono (dq d.sq).int (Dec.sum _ fun i => ((dF i).cmul 2).add ((d' i).sq.cmul 4)).int fun x => ?_
    --> x : Space  ⊢ (‖x - A‖ ^ 2 + e)⁻¹ * u x ^ 2 ≤ ∑ i, (2 * F i x + 4 * u' i x ^ 2)
    have q0 : 0 ≤ q x := by positivity
    have q1 : q x * ‖x - A‖ ^ 2 ≤ 1 := inv_mul_le_one_of_le₀ (by linarith) (by positivity)
    have q2 := mul_le_mul_of_nonneg_left q1 (mul_nonneg q0 (sq_nonneg (u x)))
    --> q2 : q x * u x ^ 2 * (q x * ‖x - A‖ ^ 2) ≤ q x * u x ^ 2 * 1
    have s := fun i => sq_nonneg ((x i - A i) * q x * u x + 2 * u' i x)
    --> s : ∀ (i : Fin 3), 0 ≤ ((x.ofLp i - A.ofLp i) * q x * u x + 2 * u' i x) ^ 2
    change q x * _ ≤ _
    --> ⊢ q x * u x ^ 2 ≤ ∑ i, (2 * F i x + 4 * u' i x ^ 2)
    rw [nsq] at q2
    --> q2 : q x * u x ^ 2 * (q x * ∑ i, (x.ofLp i - A.ofLp i) ^ 2) ≤ q x * u x ^ 2 * 1
    simp only [F, Fin.sum_univ_three] at q2 ⊢
    --> q2 : q x * u x ^ 2 * (q x * ((x.ofLp 0 - A.ofLp 0) ^ 2 + (x.ofLp 1 - A.ofLp 1) ^ 2 + (x.ofLp 2 - A.ofLp 2) ^ 2)) ≤ q x * u x ^ 2 * 1
    --> ⊢ (long)
    clear_value q
    linarith [s 0, s 1, s 2]
  have := d.1
  --> this : Continuous u
  refine le_of_tendsto (x := 𝓝[>] (0:ℝ)) (tendsto_integral_filter_of_dominated_convergence (F := fun e x => (‖x - A‖ ^ 2 + e)⁻¹ * u x ^ 2) _
    (Eventually.of_forall fun e => Measurable.aestronglyMeasurable (by fun_prop)) ?_ ((wt_v2 A).2 _ d.sq) ?_) (eventually_nhdsWithin_of_forall key)
  --> ⊢ ∀ᶠ (n : ℝ) in 𝓝[>] 0, ∀ᵐ (a : Space), ‖(‖a - A‖ ^ 2 + n)⁻¹ * u a ^ 2‖ ≤ (fun x => ‖x - A‖⁻¹ ^ 2) a * u a ^ 2
  · refine eventually_nhdsWithin_of_forall fun e (he : 0 < e) => ?_
    --> e : ℝ;  he : 0 < e
    --> ⊢ ∀ᵐ (a : Space), ‖(‖a - A‖ ^ 2 + e)⁻¹ * u a ^ 2‖ ≤ (fun x => ‖x - A‖⁻¹ ^ 2) a * u a ^ 2
    filter_upwards [volume.ae_ne A] with x hx
    --> x : Space;  hx : x ≠ A  ⊢ ‖(‖x - A‖ ^ 2 + e)⁻¹ * u x ^ 2‖ ≤ ‖x - A‖⁻¹ ^ 2 * u x ^ 2
    have hr : 0 < ‖x - A‖ := norm_pos_iff.2 (sub_ne_zero.2 hx)
    rw [norm_of_nonneg (by positivity), inv_pow]; gcongr; /-> ⊢ ‖x - A‖ ^ 2 ≤ ‖x - A‖ ^ 2 + e -/ linarith
  --> ⊢ ∀ᵐ (a : Space), Tendsto (fun n => (‖a - A‖ ^ 2 + n)⁻¹ * u a ^ 2) (𝓝[>] 0) (𝓝 (‖a - A‖⁻¹ ^ 2 * u a ^ 2))
  · filter_upwards [volume.ae_ne A] with x hx
    --> x : Space;  hx : x ≠ A
    --> ⊢ Tendsto (fun n => (‖x - A‖ ^ 2 + n)⁻¹ * u x ^ 2) (𝓝[>] 0) (𝓝 (‖x - A‖⁻¹ ^ 2 * u x ^ 2))
    have hr : 0 < ‖x - A‖ := norm_pos_iff.2 (sub_ne_zero.2 hx)
    refine tendsto_nhdsWithin_of_tendsto_nhds ?_
    --> ⊢ Tendsto (fun n => (‖x - A‖ ^ 2 + n)⁻¹ * u x ^ 2) (𝓝 0) (𝓝 (‖x - A‖⁻¹ ^ 2 * u x ^ 2))
    simpa using (((tendsto_id (x := 𝓝 (0:ℝ))).const_add (‖x - A‖ ^ 2)).inv₀ (by positivity)).mul_const (u x ^ 2)

section BM
variable {X Y : Type*} [MeasurableSpace X] [MeasurableSpace Y]
def BM (f : X → ℝ) : Prop := Measurable f ∧ ∃ C, ∀ x, ‖f x‖ ≤ C
lemma BM.comp {f : X → ℝ} (h : BM f) {g : Y → X} (k : Measurable g) : BM fun y => f (g y) :=
  ⟨h.1.comp k, h.2.imp fun _ h _ => h _⟩
lemma BM.sq {f : X → ℝ} (h : BM f) : BM fun x => f x ^ 2 :=
  let ⟨C, hC⟩ := h.2; ⟨h.1.pow_const 2, C ^ 2, fun x => by rw [norm_pow]; gcongr; exact hC x⟩
lemma BM.sub {f g : X → ℝ} (h : BM f) (k : BM g) : BM fun x => f x - g x :=
  let ⟨C, hC⟩ := h.2; let ⟨D, hD⟩ := k.2; ⟨h.1.sub k.1, C + D, fun x => norm_sub_le_of_le (hC x) (hD x)⟩
lemma BM.add {f g : X → ℝ} (h : BM f) (k : BM g) : BM fun x => f x + g x :=
  let ⟨C, hC⟩ := h.2; let ⟨D, hD⟩ := k.2; ⟨h.1.add k.1, C + D, fun x => norm_add_le_of_le (hC x) (hD x)⟩
lemma BM.const (c : ℝ) : BM fun _ : X => c := ⟨measurable_const, _, fun _ => le_rfl⟩
variable {μ : Measure X} {ν : Measure Y} [IsProbabilityMeasure μ] [IsProbabilityMeasure ν]
lemma BM.int {f : X → ℝ} (h : BM f) : Integrable f μ :=
  let ⟨C, hC⟩ := h.2; Integrable.of_bound h.1.aestronglyMeasurable C (ae_of_all _ hC)
lemma BM.shift {f : X → ℝ} (h : BM f) (c : ℝ) :
    ∫ x, (f x - c) ^ 2 ∂μ = ∫ x, f x ^ 2 ∂μ - (∫ x, f x ∂μ) ^ 2 + (∫ x, f x ∂μ - c) ^ 2 := by
  have e : ∀ x, (f x - c) ^ 2 = f x ^ 2 + (-2 * c * f x + c ^ 2) := fun x => by ring
  simp only [e]
  --> ⊢ ∫ (x : X), f x ^ 2 + (-2 * c * f x + c ^ 2) ∂μ = …
  rw [integral_add h.sq.int (by exact (h.int.const_mul _).add (integrable_const _)),
    integral_add (h.int.const_mul _) (integrable_const _), integral_const_mul]
  --> ⊢ ∫ (a : X), f a ^ 2 ∂μ + (-2 * c * ∫ (a : X), f a ∂μ + ∫ (a : X), c ^ 2 ∂μ) = …
  simp; /-> ⊢ ∫ (a : X), f a ^ 2 ∂μ + (-(2 * c * ∫ (a : X), f a ∂μ) + c ^ 2) = ∫ (a : X), f a ^ 2 ∂μ - (∫ (a : X), f a ∂μ) ^ 2 + (∫ (a : X), f a ∂μ - c) ^ 2 -/ ring
lemma BM.jensen {f : X → ℝ} (h : BM f) : (∫ x, f x ∂μ) ^ 2 ≤ ∫ x, f x ^ 2 ∂μ := by
  have := h.shift (μ := μ) (∫ x, f x ∂μ)
  --> this : ∫ (x : X), (f x - ∫ (x : X), f x ∂μ) ^ 2 ∂μ = ∫ (x : X), f x ^ 2 ∂μ - (∫ (x : X), f x ∂μ) ^ 2 + (∫ (x : X), f x ∂μ - ∫ (x : X), f x ∂μ) ^ 2
  have h0 : 0 ≤ ∫ x, (f x - ∫ x, f x ∂μ) ^ 2 ∂μ := by positivity
  rw [sub_self] at this; /-> this : ∫ (x : X), (f x - ∫ (x : X), f x ∂μ) ^ 2 ∂μ = ∫ (x : X), f x ^ 2 ∂μ - (∫ (x : X), f x ∂μ) ^ 2 + 0 ^ 2 -/ linarith
lemma tensorize (k : ℝ) {f g h : X × Y → ℝ} (bf : BM f) (bg : BM g) (bh : BM h)
    (h1 : ∀ y, ∫ x, f (x, y) ^ 2 ∂μ - (∫ x, f (x, y) ∂μ) ^ 2 ≤ k * ∫ x, g (x, y) ∂μ)
    (h2 : ∀ x, ∫ y, f (x, y) ^ 2 ∂ν - (∫ y, f (x, y) ∂ν) ^ 2 ≤ k * ∫ y, h (x, y) ∂ν) :
    ∫ p, f p ^ 2 ∂μ.prod ν - (∫ p, f p ∂μ.prod ν) ^ 2 ≤ k * ∫ p, g p + h p ∂μ.prod ν := by
  obtain ⟨C, hC⟩ := bf.2
  --> C : ℝ;  hC : ∀ (x : X × Y), ‖f x‖ ≤ C
  have bn : BM fun x => ∫ y, f (x, y) ∂ν := ⟨bf.1.stronglyMeasurable.integral_prod_right'.measurable, _,
    fun x => norm_integral_le_of_norm_le_const (ae_of_all _ fun y => hC _)⟩
  have bm : BM fun y => ∫ x, f (x, y) ∂μ := ⟨bf.1.stronglyMeasurable.integral_prod_left'.measurable, _,
    fun x => norm_integral_le_of_norm_le_const (ae_of_all _ fun y => hC _)⟩
  have bd := bf.sub (bm.comp measurable_snd)
  --> bd : BM fun x => f x - ∫ (x_1 : X), f (x_1, x.2) ∂μ
  have a1 : ∫ p, f p ^ 2 ∂μ.prod ν - ∫ x, (∫ y, f (x, y) ∂ν) ^ 2 ∂μ ≤ k * ∫ p, h p ∂μ.prod ν := by
    rw [integral_prod _ bf.sq.int, integral_prod _ bh.int, ← integral_const_mul, ← integral_sub bf.sq.int.integral_prod_left bn.sq.int]
    --> ⊢ ∫ (a : X), ∫ (y : Y), f (a, y) ^ 2 ∂ν - (∫ (y : Y), f (a, y) ∂ν) ^ 2 ∂μ ≤ ∫ (a : X), k * ∫ (y : Y), h (a, y) ∂ν ∂μ
    exact integral_mono (bf.sq.int.integral_prod_left.sub bn.sq.int) (bh.int.integral_prod_left.const_mul _) h2
  have a2 : ∫ p, (f p - ∫ x, f (x, p.2) ∂μ) ^ 2 ∂μ.prod ν ≤ k * ∫ p, g p ∂μ.prod ν := by
    rw [integral_prod_symm _ bd.sq.int, integral_prod_symm _ bg.int, ← integral_const_mul]
    --> ⊢ ∫ (y : Y), ∫ (x : X), (f (x, y) - ∫ (x_1 : X), f (x_1, (x, y).2) ∂μ) ^ 2 ∂μ ∂ν ≤ ∫ (a : Y), k * ∫ (x : X), g (x, a) ∂μ ∂ν
    refine integral_mono bd.sq.int.integral_prod_right (bg.int.integral_prod_right.const_mul _) fun y => ?_
    --> y : Y
    --> ⊢ ∫ (x : X), (f (x, y) - ∫ (x_1 : X), f (x_1, (x, y).2) ∂μ) ^ 2 ∂μ ≤ k * ∫ (x : X), g (x, y) ∂μ
    dsimp only; rw [(bf.comp measurable_prodMk_right).shift]; /-> ⊢ ∫ (x : X), f (x, y) ^ 2 ∂μ - (∫ (x : X), f (x, y) ∂μ) ^ 2 + (∫ (x : X), f (x, y) ∂μ - ∫ (x : X), f (x, y) ∂μ) ^ 2 ≤ k * ∫ (x : X), g (x, y) ∂μ -/ simpa using h1 y
  have a3 : ∫ x, (∫ y, f (x, y) ∂ν - ∫ p, f p ∂μ.prod ν) ^ 2 ∂μ ≤ ∫ p, (f p - ∫ x, f (x, p.2) ∂μ) ^ 2 ∂μ.prod ν := by
    rw [integral_prod _ bd.sq.int]
    --> ⊢ … ≤ ∫ (x : X), ∫ (y : Y), (f (x, y) - ∫ (x_1 : X), f (x_1, (x, y).2) ∂μ) ^ 2 ∂ν ∂μ
    refine integral_mono (bn.sub (.const _)).sq.int bd.sq.int.integral_prod_left fun x => ?_
    --> x : X
    --> ⊢ (∫ (y : Y), f (x, y) ∂ν - ∫ (p : X × Y), f p ∂μ.prod ν) ^ 2 ≤ ∫ (y : Y), (f (x, y) - ∫ (x_1 : X), f (x_1, (x, y).2) ∂μ) ^ 2 ∂ν
    dsimp only; rw [integral_prod_symm _ bf.int, ← integral_sub (bf.comp measurable_prodMk_left).int bm.int]
    --> ⊢ (∫ (a : Y), f (x, a) - ∫ (x : X), f (x, a) ∂μ ∂ν) ^ 2 ≤ ∫ (y : Y), (f (x, y) - ∫ (x : X), f (x, y) ∂μ) ^ 2 ∂ν
    exact ((bf.comp measurable_prodMk_left).sub bm).jensen
  rw [bn.shift, ← integral_prod _ bf.int, sub_self] at a3
  --> a3 : ∫ (x : X), (∫ (y : Y), f (x, y) ∂ν) ^ 2 ∂μ - (∫ (z : X × Y), f z ∂μ.prod ν) ^ 2 + 0 ^ 2 ≤ …
  rw [integral_add bg.int bh.int]; /-> ⊢ … ≤ k * (∫ (a : X × Y), g a ∂μ.prod ν + ∫ (a : X × Y), h a ∂μ.prod ν) -/ linarith
end BM

open ProbabilityTheory in
lemma poinc1 (c : ℝ) (v : NNReal) (hv : v ≠ 0) {u u' : ℝ → ℝ} (b : BM u) (b' : BM u') (h : ∀ x, HasDerivAt u (u' x) x) :
    ∫ x, u x ^ 2 ∂gaussianReal c v - (∫ x, u x ∂gaussianReal c v) ^ 2 ≤ v * ∫ x, u' x ^ 2 ∂gaussianReal c v := by
  suffices 0 ≤ v * ∫ x, u' x ^ 2 ∂gaussianReal c v - ∫ x, (u x - u c) ^ 2 ∂gaussianReal c v by
    --> this : 0 ≤ ↑v * ∫ (x : ℝ), u' x ^ 2 ∂gaussianReal c v - ∫ (x : ℝ), (u x - u c) ^ 2 ∂gaussianReal c v
    rw [b.shift] at this; /-> this : 0 ≤ … - (∫ (x : ℝ), u x ^ 2 ∂gaussianReal c v - (∫ (x : ℝ), u x ∂gaussianReal c v) ^ 2 + (∫ (x : ℝ), u x ∂gaussianReal c v - u c) ^ 2) -/ nlinarith [sq_nonneg (∫ x, u x ∂gaussianReal c v - u c)]
  have v0 : (0:ℝ) < v := by positivity
  set p := gaussianPDFReal c v with hp
  have p0 : ∀ x, 0 ≤ p x := gaussianPDFReal_nonneg c v
  have ip : ∀ {f : ℝ → ℝ}, BM f → Integrable fun x => p x * f x := fun ⟨m, C, hC⟩ =>
    (integrable_gaussianPDFReal c v).mul_bdd m.aestronglyMeasurable (ae_of_all _ hC)
  have dp : ∀ x, HasDerivAt p (-(x - c) / v * p x) x := fun x => by
    --> x : ℝ  ⊢ HasDerivAt p (-(x - c) / ↑v * p x) x
    refine (((((hasDerivAt_id' x).sub_const c).fun_pow 2).fun_neg.div_const (2 * (v:ℝ))).exp.const_mul (√(2 * π * v))⁻¹).congr_deriv ?_
    --> ⊢ (√(2 * π * ↑v))⁻¹ * (rexp (-(x - c) ^ 2 / (2 * ↑v)) * (-(↑2 * (x - c) ^ (2 - 1) * 1) / (2 * ↑v))) = -(x - c) / ↑v * p x
    simp only [hp, gaussianPDFReal]; push_cast; /-> ⊢ (√(2 * π * ↑v))⁻¹ * (rexp (-(x - c) ^ 2 / (2 * ↑v)) * (-(2 * (x - c) ^ 1 * 1) / (2 * ↑v))) = -(x - c) / ↑v * ((√(2 * π * ↑v))⁻¹ * rexp (-(x - c) ^ 2 / (2 * ↑v))) -/ ring
  simp only [integral_gaussianReal_eq_integral_smul hv, smul_eq_mul]
  --> ⊢ 0 ≤ (↑v * ∫ (x : ℝ), gaussianPDFReal c v x * u' x ^ 2) - ∫ (x : ℝ), gaussianPDFReal c v x * (u x - u c) ^ 2
  have i1 := (ip b'.sq).const_mul v
  --> i1 : Integrable (fun x => ↑v * (p x * u' x ^ 2)) ℙ
  have i2 := ip (b.sub (.const (u c))).sq
  --> i2 : Integrable (fun x => p x * (u x - u c) ^ 2) ℙ
  rw [← integral_const_mul, ← integral_sub i1 i2]
  --> ⊢ 0 ≤ ∫ (a : ℝ), ↑v * (p a * u' a ^ 2) - p a * (u a - u c) ^ 2 ∂ℙ
  have i3 : Integrable fun x => v * (p x * u' x ^ 2) - p x * (u x - u c) ^ 2 := i1.sub i2
  have cu : Continuous u := continuous_iff_continuousAt.2 fun x => (h x).continuousAt
  have cp : Continuous p := continuous_iff_continuousAt.2 fun x => (dp x).continuousAt
  have cd : Continuous (dslope u c) := continuousOn_univ.1 ((continuousOn_dslope univ_mem).2 ⟨cu.continuousOn, (h c).differentiableAt⟩)
  let Φ := fun x => v * (p x * ((u x - u c) ^ 2 / (x - c)))
  have cΦ : Continuous Φ := by
    refine (show Continuous fun x => v * (p x * ((u x - u c) * dslope u c x)) by fun_prop).congr fun x => ?_
    --> x : ℝ  ⊢ ↑v * (p x * ((u x - u c) * dslope u c x)) = Φ x
    by_cases e : x = c
    --> e : x = c
    · simp [Φ, e]
    --> e : ¬x = c
    · simp only [Φ, dslope_of_ne _ e, slope_def_field]; /-> ⊢ ↑v * (p x * ((u x - u c) * ((u x - u c) / (x - c)))) = ↑v * (p x * ((u x - u c) ^ 2 / (x - c))) -/ ring
  have key : ∀ a b, a ≤ b → c ∉ Ioo a b → Φ b - Φ a ≤ ∫ x in a..b, v * (p x * u' x ^ 2) - p x * (u x - u c) ^ 2 := by
    intro a b ab hc
    --> a b : ℝ;  ab : a ≤ b;  hc : c ∉ Ioo a b
    have ne : ∀ x ∈ Ioo a b, x - c ≠ 0 := fun x hx e => hc (sub_eq_zero.1 e ▸ hx)
    refine intervalIntegral.sub_le_integral_of_hasDeriv_right_of_le
      (g' := fun x => v * (p x * u' x ^ 2) - p x * (u x - u c) ^ 2 - v * p x * (u' x - (u x - u c) / (x - c)) ^ 2)
      ab cΦ.continuousOn (fun x hx => HasDerivAt.hasDerivWithinAt ?_) i3.integrableOn fun x _ => sub_le_self _ (by have := p0 x; /-> x : ℝ;  x✝ : x ∈ Ioo a b;  this : 0 ≤ p x  ⊢ 0 ≤ ↑v * p x * (u' x - (u x - u c) / (x - c)) ^ 2 -/ positivity)
    --> x : ℝ;  hx : x ∈ Ioo a b
    --> ⊢ HasDerivAt Φ (↑v * (p x * u' x ^ 2) - p x * (u x - u c) ^ 2 - ↑v * p x * (u' x - (u x - u c) / (x - c)) ^ 2) x
    have := ne x hx
    --> this : x - c ≠ 0
    refine (((dp x).mul ((((h x).sub_const (u c)).fun_pow 2).fun_div ((hasDerivAt_id' x).sub_const c) this)).const_mul (v:ℝ)).congr_deriv ?_
    --> ⊢ ↑v * (-(x - c) / ↑v * p x * ((u x - u c) ^ 2 / (x - c)) + p x * ((↑2 * (u x - u c) ^ (2 - 1) * u' x * (x - c) - (u x - u c) ^ 2 * 1) / (x - c) ^ 2)) = … - …
    push_cast; field_simp; /-> ⊢ p x * (u x - u c) * (-((x - c) ^ 2 * (u x - u c)) + ↑v * ((x - c) * 2 * u' x - (u x - u c))) = p x * ((x - c) ^ 2 * (↑v * u' x ^ 2 - (u x - u c) ^ 2) - ↑v * ((x - c) * u' x - (u x - u c)) ^ 2) -/ ring
  refine ge_of_tendsto (intervalIntegral_tendsto_integral i3 tendsto_neg_atTop_atBot tendsto_id) ?_
  --> ⊢ ∀ᶠ (c_1 : ℝ) in atTop, 0 ≤ ∫ (x : ℝ) in -c_1..id c_1, ↑v * (p x * u' x ^ 2) - p x * (u x - u c) ^ 2
  filter_upwards [eventually_ge_atTop c, eventually_ge_atTop (-c)] with R r1 r2
  --> R : ℝ;  r1 : c ≤ R;  r2 : -c ≤ R
  --> ⊢ 0 ≤ ∫ (x : ℝ) in -R..id R, ↑v * (p x * u' x ^ 2) - p x * (u x - u c) ^ 2
  rw [id, ← intervalIntegral.integral_add_adjacent_intervals (b := c) i3.intervalIntegrable i3.intervalIntegrable]
  --> ⊢ 0 ≤ (∫ (x : ℝ) in -R..c, …) + ∫ (x : ℝ) in c..R, ↑v * (p x * u' x ^ 2) - p x * (u x - u c) ^ 2
  have a1 : 0 ≤ Φ R := mul_nonneg v0.le (mul_nonneg (p0 _) (div_nonneg (sq_nonneg _) (by linarith)))
  have a2 : Φ (-R) ≤ 0 := mul_nonpos_of_nonneg_of_nonpos v0.le (mul_nonpos_of_nonneg_of_nonpos (p0 _) (div_nonpos_of_nonneg_of_nonpos (sq_nonneg _) (by linarith)))
  linarith [key c R r1 (by simp), key (-R) c (by linarith) (by simp)]

def p3 (p : ℝ × ℝ × ℝ) : Space := !₂[p.1, p.2.1, p.2.2]
lemma int_p3 (f : Space → ℝ) : ∫ p, f (p3 p) = ∫ x, f x := …  -- left out, as it's proved elsewhere

open ProbabilityTheory in
lemma poincR (u : Space → ℝ) (u' : Fin 3 → Space → ℝ) (d : Dec u) (d' : ∀ i, Dec (u' i)) (h : ∀ i, PD i u (u' i)) {w : ℝ} (hw : 0 < w) (c : Space) :
    ∫ x, gs w c x * u x ^ 2 ≤ (∫ x, gs w c x * u x) ^ 2 / vol w + w / 2 * ∫ x, gs w c x * ∑ i, u' i x ^ 2 := by
  obtain ⟨v, hv⟩ : ∃ v : NNReal, (v:ℝ) = w / 2 := ⟨⟨w / 2, by positivity⟩, rfl⟩
  have v0 : v ≠ 0 := by rintro rfl; simp at hv; /-> hv : 0 = w / 2  ⊢ False -/ linarith
  have mp : Measurable p3 := by unfold p3; /-> ⊢ Measurable fun p => !₂[p.1, p.2.1, p.2.2] -/ exact Continuous.measurable (by fun_prop)
  have b : ∀ {f : Space → ℝ}, Dec f → BM fun p => f (p3 p) := fun d => BM.comp ⟨d.1.measurable, d.bd⟩ mp
  have ln : ∀ i (g : ℝ → Space), (∀ s t, g t = g s + (t - s) • ee i) → ∀ s, HasDerivAt (fun t => u (g t)) (u' i (g s)) s := by
    intro i g hg s
    --> i : Fin 3;  g : ℝ → Space;  hg : ∀ (s t : ℝ), g t = g s + (t - s) • ee i;  s : ℝ
    have := HasDerivAt.comp_sub_const s s (f := fun t : ℝ => u (g s + t • ee i)) (by rw [sub_self]; /-> ⊢ HasDerivAt (fun t => u (g s + t • ee i)) ?m.390 0 -/ exact h i (g s))
    --> this : HasDerivAt (fun x => u (g s + (x - s) • ee i)) (u' i (g s)) s
    simpa only [← hg] using this
  have H := tensorize (μ := gaussianReal (c 0) v) (ν := (gaussianReal (c 1) v).prod (gaussianReal (c 2) v)) v (b d) (b (d' 0)).sq ((b (d' 1)).sq.add (b (d' 2)).sq)
    (fun y => poinc1 _ v v0 ((b d).comp (by fun_prop)) ((b (d' 0)).comp (by fun_prop)) (ln 0 _ fun s t => by ext i; /-> y : ℝ × ℝ;  s t : ℝ;  i : Fin 3  ⊢ (p3 (t, y)).ofLp i = (p3 (s, y) + (t - s) • ee 0).ofLp i -/ fin_cases i <;> simp [p3]))
    (fun x => tensorize v ((b d).comp measurable_prodMk_left) ((b (d' 1)).sq.comp measurable_prodMk_left) ((b (d' 2)).sq.comp measurable_prodMk_left)
      (fun y => poinc1 _ v v0 ((b d).comp (by fun_prop)) ((b (d' 1)).comp (by fun_prop)) (ln 1 _ fun s t => by ext i; /-> x y s t : ℝ;  i : Fin 3  ⊢ (p3 (x, t, y)).ofLp i = (p3 (x, s, y) + (t - s) • ee 1).ofLp i -/ fin_cases i <;> simp [p3]))
      (fun y => poinc1 _ v v0 ((b d).comp (by fun_prop)) ((b (d' 2)).comp (by fun_prop)) (ln 2 _ fun s t => by ext i; /-> x y s t : ℝ;  i : Fin 3  ⊢ (p3 (x, y, t)).ofLp i = (p3 (x, y, s) + (t - s) • ee 2).ofLp i -/ fin_cases i <;> simp [p3])))
  have e : ∀ f : Space → ℝ, ∫ p, f (p3 p) ∂(gaussianReal (c 0) v).prod ((gaussianReal (c 1) v).prod (gaussianReal (c 2) v)) = (∫ x, gs w c x * f x) / vol w := by
    intro f
    --> f : Space → ℝ
    simp only [gaussianReal_of_var_ne_zero _ v0]
    --> ⊢ ∫ (p : ℝ × ℝ × ℝ), f (p3 p) ∂(ℙ.withDensity (gaussianPDF (c.ofLp 0) v)).prod ((ℙ.withDensity (gaussianPDF (c.ofLp 1) v)).prod (ℙ.withDensity (gaussianPDF (c.ofLp 2) v))) = …
    rw [prod_withDensity (by fun_prop) (by fun_prop), prod_withDensity (by fun_prop) (by fun_prop),
      integral_withDensity_eq_integral_toReal_smul (by fun_prop) (ae_of_all _ fun _ => by unfold gaussianPDF; finiteness), ← int_p3, ← integral_div]
    --> ⊢ ∫ (x : ℝ × ℝ × ℝ), (gaussianPDF (c.ofLp 0) v x.1 * (gaussianPDF (c.ofLp 1) v x.2.1 * gaussianPDF (c.ofLp 2) v x.2.2)).toReal • f (p3 x) ∂ℙ.prod (ℙ.prod ℙ) = ∫ (a : ℝ × ℝ × ℝ), gs w c (p3 a) * f (p3 a) / vol w
    refine integral_congr_ae (ae_of_all _ fun p => ?_)
    --> p : ℝ × ℝ × ℝ  ⊢ (fun x => …) p = (fun a => gs w c (p3 a) * f (p3 a) / vol w) p
    have s : 2 * π * (w / 2) = π * w := by ring
    have s2 : 2 * (w / 2) = w := by ring
    have s3 : vol w = √(π * w) ^ 3 := by rw [pow_succ, sq_sqrt (by positivity), vol]
    simp only [ENNReal.toReal_mul, toReal_gaussianPDF, gaussianPDFReal, hv, s, s2, s3, gs, nsq, Fin.sum_univ_three, neg_add, add_div, exp_add, smul_eq_mul]
    --> ⊢ (√(π * w))⁻¹ * rexp (-(p.1 - c.ofLp 0) ^ 2 / w) * ((√(π * w))⁻¹ * rexp (-(p.2.1 - c.ofLp 1) ^ 2 / w) * ((√(π * w))⁻¹ * rexp (-(p.2.2 - c.ofLp 2) ^ 2 / w))) * f (p3 p) = rexp (-((p3 p).ofLp 0 - c.ofLp 0) ^ 2 / w) * rexp (-((p3 p).ofLp 1 - c.ofLp 1) ^ 2 / w) * rexp (-((p3 p).ofLp 2 - c.ofLp 2) ^ 2 / w) * f (p3 p) / √(π * w) ^ 3
    rw [show p3 p 0 = p.1 from rfl, show p3 p 1 = p.2.1 from rfl, show p3 p 2 = p.2.2 from rfl]; /-> ⊢ … = rexp (-(p.1 - c.ofLp 0) ^ 2 / w) * rexp (-(p.2.1 - c.ofLp 1) ^ 2 / w) * rexp (-(p.2.2 - c.ofLp 2) ^ 2 / w) * f (p3 p) / √(π * w) ^ 3 -/ ring
  rw [e fun x => u x ^ 2, e u, e fun x => u' 0 x ^ 2 + (u' 1 x ^ 2 + u' 2 x ^ 2), hv] at H
  --> H : (∫ (x : Space), gs w c x * u x ^ 2) / vol w - ((∫ (x : Space), gs w c x * u x) / vol w) ^ 2 ≤ w / 2 * ((∫ (x : Space), gs w c x * (u' 0 x ^ 2 + (u' 1 x ^ 2 + u' 2 x ^ 2))) / vol w)
  simp only [Fin.sum_univ_three, add_assoc]
  --> ⊢ ∫ (x : Space), gs w c x * u x ^ 2 ≤ … + w / 2 * ∫ (x : Space), gs w c x * (u' 0 x ^ 2 + (u' 1 x ^ 2 + u' 2 x ^ 2))
  have := vol_pos hw
  --> this : 0 < vol w
  rw [← sub_le_iff_le_add']
  --> ⊢ (∫ (x : Space), gs w c x * u x ^ 2) - … ≤ …
  convert mul_le_mul_of_nonneg_right H this.le using 1 <;> first | rfl | field_simp
end H7
end

noncomputable section
namespace H7
open Finset ComplexConjugate

section Ev
variable {X Y Z : Type*}
/-- value of a formal combination under a functional -/
def ev (a : X → ℂ) : (X →₀ ℂ) →ₗ[ℂ] ℂ := Finsupp.linearCombination ℂ a
lemma ev_def (a : X → ℂ) (F) : ev a F = ∑ x ∈ F.support, F x * a x := rfl
@[simp] lemma ev_single (a : X → ℂ) (x c) : ev a (Finsupp.single x c) = c * a x := by simp [ev]
lemma ev_add (a b : X → ℂ) (F) : ev (fun x => a x + b x) F = ev a F + ev b F := by simp [ev_def, mul_add, sum_add_distrib]
lemma ev_sub (a b : X → ℂ) (F) : ev (fun x => a x - b x) F = ev a F - ev b F := by simp [ev_def, mul_sub]
lemma ev_cmul (a : X → ℂ) (c F) : ev (fun x => c * a x) F = c * ev a F := by simp [ev_def, mul_sum, mul_left_comm]
lemma ev_mulc (a : X → ℂ) (c F) : ev (fun x => a x * c) F = ev a F * c := by simp [ev_def, sum_mul, mul_assoc]
@[simp] lemma ev_zero (F) : ev (fun _ : X => 0) F = 0 := by simp [ev_def]
lemma ev_sum {ι : Type*} (s : Finset ι) (a : ι → X → ℂ) (F) : ev (fun x => ∑ i ∈ s, a i x) F = ∑ i ∈ s, ev (a i) F := by
  simp only [ev_def, mul_sum]; /-> ⊢ ∑ x ∈ F.support, ∑ i ∈ s, F x * a i x = ∑ i ∈ s, ∑ x ∈ F.support, F x * a i x -/ exact sum_comm
lemma ev_comm (a : X → Y → ℂ) (F G) : ev (fun x => ev (a x) G) F = ev (fun y => ev (a · y) F) G := by
  simp only [ev_def _ G, ev_sum, ev_cmul]
/-- the functional `⟨F|I|·⟩` -/
def fn (I : X → Y → ℝ) (F : X →₀ ℂ) (y : Y) : ℂ := conj (ev (fun x => (I x y : ℂ)) F)
def ses (I : X → Y → ℝ) (F : X →₀ ℂ) (G : Y →₀ ℂ) : ℂ := ev (fn I F) G
lemma ses_def (I : X → Y → ℝ) (F G) : ses I F G = ∑ y ∈ G.support, ∑ x ∈ F.support, conj (F x) * G y * I x y := by
  simp only [ses, fn, ev_def, map_sum, map_mul, mul_sum, Complex.conj_ofReal]; congr! 2; /-> x✝¹ : Y;  a✝¹ : x✝¹ ∈ G.support;  x✝ : X;  a✝ : x✝ ∈ F.support  ⊢ G x✝¹ * ((starRingEnd ℂ) (F x✝) * ↑(I x✝ x✝¹)) = (starRingEnd ℂ) (F x✝) * G x✝¹ * ↑(I x✝ x✝¹) -/ ring
lemma ses_conj (I : X → Y → ℝ) (F G) : conj (ses I F G) = ses (fun y x => I x y) G F := by
  simp only [ses_def, map_sum, map_mul, Complex.conj_ofReal, Complex.conj_conj]; rw [sum_comm]; congr! 2; /-> x✝¹ : X;  a✝¹ : x✝¹ ∈ F.support;  x✝ : Y;  a✝ : x✝ ∈ G.support  ⊢ F x✝¹ * (starRingEnd ℂ) (G x✝) * ↑(I x✝¹ x✝) = (starRingEnd ℂ) (G x✝) * F x✝¹ * ↑(I x✝¹ x✝) -/ ring
lemma ses_herm {I : X → X → ℝ} (h : ∀ x y, I x y = I y x) (F G) : conj (ses I F G) = ses I G F := by
  rw [ses_conj]; congr; ext; /-> x✝¹ x✝ : X  ⊢ I x✝ x✝¹ = I x✝¹ x✝ -/ exact h _ _
lemma ses_add (I J : X → Y → ℝ) (F G) : ses (fun x y => I x y + J x y) F G = ses I F G + ses J F G := by
  simp [ses_def, mul_add, sum_add_distrib]
lemma ses_cmul (I : X → Y → ℝ) (c : ℝ) (F G) : ses (fun x y => c * I x y) F G = c * ses I F G := by
  simp [ses_def, mul_sum, mul_left_comm]
lemma ses_sum {ι : Type*} (s : Finset ι) (I : ι → X → Y → ℝ) (F G) : ses (fun x y => ∑ i ∈ s, I i x y) F G = ∑ i ∈ s, ses (I i) F G := by
  unfold ses fn; /-> ⊢ (ev fun y => (starRingEnd ℂ) ((ev fun x => ↑((fun x y => ∑ i ∈ s, I i x y) x y)) F)) G = ∑ i ∈ s, (ev fun y => (starRingEnd ℂ) ((ev fun x => ↑(I i x y)) F)) G -/ simp only [Complex.ofReal_sum, ev_sum, map_sum]
section
variable (I : X → Y → ℝ)
lemma ses_addl (F F' G) : ses I (F + F') G = ses I F G + ses I F' G := by unfold ses fn; /-> ⊢ (ev fun y => (starRingEnd ℂ) ((ev fun x => ↑(I x y)) (F + F'))) G = (ev fun y => (starRingEnd ℂ) ((ev fun x => ↑(I x y)) F)) G + (ev fun y => (starRingEnd ℂ) ((ev fun x => ↑(I x y)) F')) G -/ simp only [map_add, ev_add]
lemma ses_addr (F G G') : ses I F (G + G') = ses I F G + ses I F G' := map_add _ _ _
lemma ses_subl (F F' G) : ses I (F - F') G = ses I F G - ses I F' G := by unfold ses fn; /-> ⊢ (ev fun y => (starRingEnd ℂ) ((ev fun x => ↑(I x y)) (F - F'))) G = (ev fun y => (starRingEnd ℂ) ((ev fun x => ↑(I x y)) F)) G - (ev fun y => (starRingEnd ℂ) ((ev fun x => ↑(I x y)) F')) G -/ simp only [map_sub, ev_sub]
lemma ses_subr (F G G') : ses I F (G - G') = ses I F G - ses I F G' := map_sub _ _ _
lemma ses_smull (c : ℂ) (F G) : ses I (c • F) G = conj c * ses I F G := by unfold ses fn; /-> ⊢ (ev fun y => (starRingEnd ℂ) ((ev fun x => ↑(I x y)) (c • F))) G = (starRingEnd ℂ) c * (ev fun y => (starRingEnd ℂ) ((ev fun x => ↑(I x y)) F)) G -/ simp only [map_smul, smul_eq_mul, map_mul, ev_cmul]
lemma ses_smulr (c : ℂ) (F G) : ses I F (c • G) = c * ses I F G := map_smul _ _ _
lemma ses_suml {ι : Type*} (s : Finset ι) (F : ι → _) (G) : ses I (∑ i ∈ s, F i) G = ∑ i ∈ s, ses I (F i) G := by
  unfold ses fn; /-> ⊢ (ev fun y => (starRingEnd ℂ) ((ev fun x => ↑(I x y)) (∑ i ∈ s, F i))) G = ∑ i ∈ s, (ev fun y => (starRingEnd ℂ) ((ev fun x => ↑(I x y)) (F i))) G -/ simp only [map_sum, ev_sum]
lemma ses_sumr {ι : Type*} (s : Finset ι) (G : ι → _) (F) : ses I F (∑ i ∈ s, G i) = ∑ i ∈ s, ses I F (G i) := map_sum _ _ _
end
end Ev

def cs (n : ℕ) : ℝ := Real.cos (9 * Real.pi * n / 7)
def sn (n : ℕ) : ℝ := Real.sin (9 * Real.pi * n / 7)
def ch (d : ZMod 14) : ℂ := ZMod.stdAddChar (9 * d)
lemma ch_add (a b) : ch (a + b) = ch a * ch b := by simp [ch, mul_add, AddChar.map_add_eq_mul]
@[simp] lemma ch_zero : ch 0 = 1 := by simp [ch]
lemma ch_neg (a) : ch (-a) = conj (ch a) := by simp only [ch, mul_neg]; /-> ⊢ ZMod.stdAddChar (-(9 * a)) = (starRingEnd ℂ) (ZMod.stdAddChar (9 * a)) -/ exact AddChar.map_neg_eq_conj _ _
lemma ch_nat (n : ℕ) : ch n = ⟨cs n, sn n⟩ := by
  have := ZMod.stdAddChar_coe (N := 14) (9 * n)
  --> this : ZMod.stdAddChar ↑(9 * ↑n) = Complex.exp (2 * ↑Real.pi * Complex.I * ↑(9 * ↑n) / ↑14)
  push_cast at this
  --> this : ZMod.stdAddChar (9 * ↑n) = Complex.exp (2 * ↑Real.pi * Complex.I * (9 * ↑n) / 14)
  rw [ch, this, Complex.mk_eq_add_mul_I, cs, sn]; push_cast; rw [← Complex.exp_mul_I]; congr 1; /-> ⊢ 2 * ↑Real.pi * Complex.I * (9 * ↑n) / 14 = 9 * ↑Real.pi * ↑n / 7 * Complex.I -/ ring
lemma ch_mod (k d : ℕ) : ch (k * d) = ⟨cs (k * d % 14), sn (k * d % 14)⟩ := by rw [← ch_nat]; /-> ⊢ ch (↑k * ↑d) = ch ↑(k * d % 14) -/ simp
lemma ch_sum (k : ZMod 14) : ∑ d, ch (k * d) = if k = 0 then 14 else 0 := by
  have := AddChar.sum_mulShift (9 * k) (ZMod.isPrimitive_stdAddChar 14)
  --> this : ∑ x, ZMod.stdAddChar (x * (9 * k)) = ↑(if 9 * k = 0 then Fintype.card (ZMod 14) else 0)
  have e : ∀ k : ZMod 14, 9 * k = 0 ↔ k = 0 := by decide
  simpa [ch, e, mul_comm _ (9 * k), mul_assoc] using this
lemma sum_zmod {A : Type*} [AddCommMonoid A] (f : ZMod 14 → A) : ∑ d, f d = ∑ d ∈ range 14, f d := by
  rw [sum_range]; /-> ⊢ ∑ d, f d = ∑ i, f ↑↑i -/ exact Fintype.sum_congr _ _ fun d => congrArg f (ZMod.natCast_zmod_val d).symm
lemma cast14 {a b : ℕ} (ha : a < 14) (hb : b < 14) : (a : ZMod 14) = b ↔ a = b := by
  rw [ZMod.natCast_eq_natCast_iff']; /-> ⊢ a % 14 = b % 14 ↔ a = b -/ omega

class Act (X : Type*) where
  rot : ZMod 14 → X → X
  mir : X → X
  rot0 : ∀ x, rot 0 x = x
  rot_rot : ∀ a b x, rot a (rot b x) = rot (a + b) x
  mir_mir : ∀ x, mir (mir x) = x
  mir_rot : ∀ a x, mir (rot a x) = rot (-a) (mir x)
export Act (rot mir rot0 rot_rot mir_mir mir_rot)
section Sym
variable {X Y : Type*} [Act X] [Act Y]
instance : Act (X × Y) where
  rot d p := (rot d p.1, rot d p.2)
  mir p := (mir p.1, mir p.2)
  rot0 := by simp [rot0]
  rot_rot := by simp [rot_rot]
  mir_mir := by simp [mir_mir]
  mir_rot := by simp [mir_rot]
lemma rot_pair (d) (p : X × Y) : rot d p = (rot d p.1, rot d p.2) := rfl
lemma mir_pair (p : X × Y) : mir p = (mir p.1, mir p.2) := rfl
def Cov (k : ZMod 14) (a : X → ℂ) : Prop := (∀ d x, a (rot d x) = ch (-(k * d)) * a x) ∧ ∀ x, a (mir x) = conj (a x)
def Invt (I : X → Y → ℝ) : Prop := (∀ d x y, I (rot d x) (rot d y) = I x y) ∧ ∀ x y, I (mir x) (mir y) = I x y
def uu (t : ℕ) : ℂ := if t = 0 then 1 else Complex.I
def EE (k : ZMod 14) (x : X) (t : ℕ) : X →₀ ℂ :=
  ∑ d, ch (k * d) • (Finsupp.single (rot d x) (uu t) + Finsupp.single (rot d (mir x)) (conj (uu t)))
lemma ev_EE (a : X → ℂ) (k x t) : ev a (EE k x t) = ∑ d, ch (k * d) * (uu t * a (rot d x) + conj (uu t) * a (rot d (mir x))) := by
  simp only [EE, map_sum, map_smul, map_add, ev_single, smul_eq_mul]
/-- `F` transforms with label `k` -/
def Lab (k : ZMod 14) (F : X →₀ ℂ) : Prop :=
  (∀ (a : X → ℂ) d, ev (fun x => a (rot d x)) F = ch (-(k * d)) * ev a F) ∧ ∀ a : X → ℂ, ev (fun x => conj (a (mir x))) F = conj (ev a F)
lemma lab_EE (k) (x : X) (t) : Lab k (EE k x t) := by
  constructor
  --> ⊢ ∀ (a : X → ℂ) (d : ZMod 14), (ev fun x => a (rot d x)) (EE k x t) = ch (-(k * d)) * (ev a) (EE k x t)
  · intro a e
    --> a : X → ℂ;  e : ZMod 14  ⊢ (ev fun x => a (rot e x)) (EE k x t) = ch (-(k * e)) * (ev a) (EE k x t)
    simp only [ev_EE, rot_rot, mul_sum]
    --> ⊢ ∑ x_1, ch (k * x_1) * (uu t * a (rot (e + x_1) x) + (starRingEnd ℂ) (uu t) * a (rot (e + x_1) (mir x))) = ∑ i, ch (-(k * e)) * (ch (k * i) * (uu t * a (rot i x) + (starRingEnd ℂ) (uu t) * a (rot i (mir x))))
    refine Fintype.sum_equiv (Equiv.addLeft e) _ _ fun d => ?_
    --> d : ZMod 14
    --> ⊢ ch (k * d) * (uu t * a (rot (e + d) x) + (starRingEnd ℂ) (uu t) * a (rot (e + d) (mir x))) = ch (-(k * e)) * (ch (k * (Equiv.addLeft e) d) * (uu t * a (rot ((Equiv.addLeft e) d) x) + (starRingEnd ℂ) (uu t) * a (rot ((Equiv.addLeft e) d) (mir x))))
    simp only [Equiv.coe_addLeft, ← mul_assoc, ← ch_add]; congr 2; /-> ⊢ k * d = -(k * e) + k * (e + d) -/ ring
  --> ⊢ ∀ (a : X → ℂ), (ev fun x => (starRingEnd ℂ) (a (mir x))) (EE k x t) = (starRingEnd ℂ) ((ev a) (EE k x t))
  · intro a
    --> a : X → ℂ
    simp only [ev_EE, mir_rot, mir_mir, map_sum]
    --> ⊢ ∑ x_1, ch (k * x_1) * (uu t * (starRingEnd ℂ) (a (rot (-x_1) (mir x))) + (starRingEnd ℂ) (uu t) * (starRingEnd ℂ) (a (rot (-x_1) x))) = ∑ x_1, (starRingEnd ℂ) (ch (k * x_1) * (uu t * a (rot x_1 x) + (starRingEnd ℂ) (uu t) * a (rot x_1 (mir x))))
    refine Fintype.sum_equiv (Equiv.neg _) _ _ fun d => ?_
    --> d : ZMod 14
    --> ⊢ ch (k * d) * (uu t * (starRingEnd ℂ) (a (rot (-d) (mir x))) + (starRingEnd ℂ) (uu t) * (starRingEnd ℂ) (a (rot (-d) x))) = (starRingEnd ℂ) (ch (k * (Equiv.neg (ZMod 14)) d) * (uu t * a (rot ((Equiv.neg (ZMod 14)) d) x) + (starRingEnd ℂ) (uu t) * a (rot ((Equiv.neg (ZMod 14)) d) (mir x))))
    simp only [Equiv.neg_apply, mul_neg, ch_neg, map_mul, map_add, Complex.conj_conj]; /-> ⊢ … = ch (k * d) * ((starRingEnd ℂ) (uu t) * (starRingEnd ℂ) (a (rot (-d) x)) + uu t * (starRingEnd ℂ) (a (rot (-d) (mir x)))) -/ ring
/-- real combination of symmetry-adapted orbits -/
def comb (k : ZMod 14) (n : ℕ) (x : ℕ → X) (c : ℕ → ℝ) : X →₀ ℂ := ∑ i ∈ range n, (c i : ℂ) • EE k (x (i / 2)) (i % 2)
lemma lab_comb (k n) (x : ℕ → X) (c) : Lab k (comb k n x c) := by
  constructor
  --> ⊢ ∀ (a : X → ℂ) (d : ZMod 14), (ev fun x => a (rot d x)) (comb k n x c) = ch (-(k * d)) * (ev a) (comb k n x c)
  · intro a d; /-> a : X → ℂ;  d : ZMod 14 -/ simp only [comb, map_sum, map_smul, (lab_EE _ _ _).1 a, mul_sum, smul_eq_mul, mul_left_comm]
  --> ⊢ ∀ (a : X → ℂ), (ev fun x => (starRingEnd ℂ) (a (mir x))) (comb k n x c) = (starRingEnd ℂ) ((ev a) (comb k n x c))
  · intro a; /-> a : X → ℂ -/ simp only [comb, map_sum, map_smul, (lab_EE _ _ _).2 a, smul_eq_mul, map_mul, Complex.conj_ofReal]
lemma Lab.cov {k} {F : X →₀ ℂ} (h : Lab k F) {I : X → Y → ℝ} (hI : Invt I) : Cov k (fn I F) := by
  constructor
  --> ⊢ ∀ (d : ZMod 14) (x : Y), fn I F (rot d x) = ch (-(k * d)) * fn I F x
  · intro d y
    --> d : ZMod 14;  y : Y  ⊢ fn I F (rot d y) = ch (-(k * d)) * fn I F y
    have e : ∀ x, I x (rot d y) = I (rot (-d) x) y := fun x => by rw [← hI.1 (-d), rot_rot, neg_add_cancel, rot0]
    simp only [fn, e, h.1 (fun x => I x y), map_mul, mul_neg, ch_neg, Complex.conj_conj]
  --> ⊢ ∀ (x : Y), fn I F (mir x) = (starRingEnd ℂ) (fn I F x)
  · intro y
    --> y : Y  ⊢ fn I F (mir y) = (starRingEnd ℂ) (fn I F y)
    have e : ∀ x, I x (mir y) = I (mir x) y := fun x => by rw [← hI.2, mir_mir]
    have := h.2 (fun x => I x y)
    --> this : (ev fun x => (starRingEnd ℂ) ↑(I (mir x) y)) F = (starRingEnd ℂ) ((ev fun x => ↑(I x y)) F)
    simp only [Complex.conj_ofReal] at this
    --> this : (ev fun x => ↑(I (mir x) y)) F = (starRingEnd ℂ) ((ev fun x => ↑(I x y)) F)
    simp only [fn, e, this]
lemma Cov.ne {k k'} {a : X → ℂ} (h : Cov k a) {F} (hF : Lab k' F) (ne : k ≠ k') : ev a F = 0 := by
  have e : ∀ d, ch ((k' - k) * d) * ev a F = ev a F := fun d => by
    --> d : ZMod 14  ⊢ ch ((k' - k) * d) * (ev a) F = (ev a) F
    have := hF.1 a d
    --> this : (ev fun x => a (rot d x)) F = ch (-(k' * d)) * (ev a) F
    simp only [h.1, ev_cmul] at this
    --> this : ch (-(k * d)) * (ev a) F = ch (-(k' * d)) * (ev a) F
    rw [sub_mul, sub_eq_add_neg, ch_add, mul_assoc, this, ← mul_assoc, ← ch_add]; /-> ⊢ ch (k' * d + -(k' * d)) * (ev a) F = (ev a) F -/ simp
  have := Fintype.sum_congr _ _ e
  --> this : ∑ a_1, ch ((k' - k) * a_1) * (ev a) F = ∑ a_1, (ev a) F
  rw [← sum_mul, ch_sum, if_neg (sub_ne_zero.2 ne.symm)] at this
  --> this : 0 * (ev a) F = ∑ a_1, (ev a) F
  simpa using this
def cp (t : ℕ) (z : ℂ) : ℝ := 28 * (uu t * z).re
lemma Cov.EE {k} {a : X → ℂ} (h : Cov k a) (x t) : ev a (EE k x t) = cp t (a x) := by
  have e : ∀ d, ch (k * d) * (uu t * a (rot d x) + conj (uu t) * a (rot d (mir x))) = uu t * a x + conj (uu t * a x) := fun d => by
    --> d : ZMod 14
    --> ⊢ ch (k * d) * (uu t * a (rot d x) + (starRingEnd ℂ) (uu t) * a (rot d (mir x))) = uu t * a x + (starRingEnd ℂ) (uu t * a x)
    have : ch (k * d) * ch (-(k * d)) = 1 := by rw [← ch_add]; /-> ⊢ ch (k * d + -(k * d)) = 1 -/ simp
    rw [h.1, h.1, h.2, map_mul]; /-> ⊢ ch (k * d) * (uu t * (ch (-(k * d)) * a x) + (starRingEnd ℂ) (uu t) * (ch (-(k * d)) * (starRingEnd ℂ) (a x))) = uu t * a x + (starRingEnd ℂ) (uu t) * (starRingEnd ℂ) (a x) -/ linear_combination (uu t * a x + conj (uu t) * conj (a x)) * this
  simp only [ev_EE, e, Complex.add_conj, cp, sum_const, card_univ, ZMod.card, nsmul_eq_mul]; push_cast; /-> ⊢ 14 * (2 * ↑(uu t * a x).re) = 28 * ↑(uu t * a x).re -/ ring
lemma Cov.comb {k} {a : X → ℂ} (h : Cov k a) (n x c) :
    ev a (comb k n x c) = (∑ i ∈ range n, c i * cp (i % 2) (a (x (i / 2))) : ℝ) := by
  simp only [H7.comb, map_sum, map_smul, h.EE, smul_eq_mul]; push_cast; /-> ⊢ ∑ x_1 ∈ range n, ↑(c x_1) * ↑(cp (x_1 % 2) (a (x (x_1 / 2)))) = ∑ x_1 ∈ range n, ↑(c x_1) * ↑(cp (x_1 % 2) (a (x (x_1 / 2)))) -/ rfl
lemma Cov.mul {k k'} {a : X → ℂ} {b : Y → ℂ} (h : Cov k a) (h' : Cov k' b) : Cov (k + k') fun p : X × Y => a p.1 * b p.2 := by
  constructor
  --> ⊢ ∀ (d : ZMod 14) (x : X × Y), (fun p => a p.1 * b p.2) (rot d x) = ch (-((k + k') * d)) * (fun p => a p.1 * b p.2) x
  · intro d p; simp only [rot_pair, h.1, h'.1, add_mul, neg_add, ch_add]; /-> d : ZMod 14;  p : X × Y  ⊢ ch (-(k * d)) * a p.1 * (ch (-(k' * d)) * b p.2) = ch (-(k * d)) * ch (-(k' * d)) * (a p.1 * b p.2) -/ ring
  --> ⊢ ∀ (x : X × Y), (fun p => a p.1 * b p.2) (mir x) = (starRingEnd ℂ) ((fun p => a p.1 * b p.2) x)
  · intro p; /-> p : X × Y  ⊢ (fun p => a p.1 * b p.2) (mir p) = (starRingEnd ℂ) ((fun p => a p.1 * b p.2) p) -/ simp only [mir_pair, h.2, h'.2, map_mul]
lemma Cov.sum {k} {ι : Type*} (s : Finset ι) (c : ι → ℝ) {a : ι → X → ℂ} (h : ∀ i, Cov k (a i)) : Cov k fun x => ∑ i ∈ s, c i * a i x := by
  constructor
  --> ⊢ ∀ (d : ZMod 14) (x : X), (fun x => ∑ i ∈ s, ↑(c i) * a i x) (rot d x) = ch (-(k * d)) * (fun x => ∑ i ∈ s, ↑(c i) * a i x) x
  · intro d p; /-> d : ZMod 14;  p : X  ⊢ (fun x => ∑ i ∈ s, ↑(c i) * a i x) (rot d p) = ch (-(k * d)) * (fun x => ∑ i ∈ s, ↑(c i) * a i x) p -/ simp only [(h _).1, mul_sum, mul_left_comm]
  --> ⊢ ∀ (x : X), (fun x => ∑ i ∈ s, ↑(c i) * a i x) (mir x) = (starRingEnd ℂ) ((fun x => ∑ i ∈ s, ↑(c i) * a i x) x)
  · intro p; /-> p : X  ⊢ (fun x => ∑ i ∈ s, ↑(c i) * a i x) (mir p) = (starRingEnd ℂ) ((fun x => ∑ i ∈ s, ↑(c i) * a i x) p) -/ simp [(h _).2]
/-- Fourier transform of the 28 orbit values -/
def dft (k t t' : ℕ) (I1 I2 : ℕ → ℝ) : ℝ :=
  28 * ∑ d ∈ range 14, (if t = t' then cs (k * d % 14) else sn (k * d % 14)) *
    (if t = 0 then I1 d + I2 d else if t' = 0 then I2 d - I1 d else I1 d - I2 d)
def gram (I : X → Y → ℝ) (x : ℕ → X) (y : ℕ → Y) (k i j : ℕ) : ℝ :=
  dft k (i % 2) (j % 2) (fun d => I (rot d (x (i / 2))) (y (j / 2))) (fun d => I (rot d (mir (x (i / 2)))) (y (j / 2)))
lemma ses_EE {I : X → Y → ℝ} (hI : Invt I) (x : ℕ → X) (y : ℕ → Y) (k i j : ℕ) :
    ses I (EE k (x (i / 2)) (i % 2)) (EE k (y (j / 2)) (j % 2)) = gram I x y k i j := by
  rw [ses, ((lab_EE _ _ _).cov hI).EE, cp, gram, dft, fn, ev_EE, sum_zmod, map_sum, mul_sum, Complex.re_sum]
  congr 3; ext d
  --> d : ℕ  ⊢ (long)
  rcases Nat.mod_two_eq_zero_or_one i with a | a <;> rcases Nat.mod_two_eq_zero_or_one j with b | b <;>
    simp [a, b, uu, ch_mod, -mul_eq_mul_left_iff] <;> ring
lemma ses_comb1 {I : X → Y → ℝ} (hI : Invt I) (x : ℕ → X) (y : ℕ → Y) (k n j : ℕ) (c) :
    ses I (comb k n x c) (EE k (y (j / 2)) (j % 2)) = (∑ i ∈ range n, c i * gram I x y k i j : ℝ) := by
  simp only [comb, ses_suml, ses_smull, ses_EE hI, Complex.conj_ofReal]; push_cast; /-> ⊢ ∑ x_1 ∈ range n, ↑(c x_1) * ↑(gram I x y k x_1 j) = ∑ x_1 ∈ range n, ↑(c x_1) * ↑(gram I x y k x_1 j) -/ rfl
lemma ses_comb {I : X → Y → ℝ} (hI : Invt I) (x : ℕ → X) (y : ℕ → Y) (k n m : ℕ) (c c') :
    ses I (comb k n x c) (comb k m y c') = (∑ j ∈ range m, c' j * ∑ i ∈ range n, c i * gram I x y k i j : ℝ) := by
  rw [comb.eq_1 _ m]; simp only [ses_sumr, ses_smulr, ses_comb1 hI]; push_cast; /-> ⊢ ∑ x_1 ∈ range m, ↑(c' x_1) * ∑ x_2 ∈ range n, ↑(c x_2) * ↑(gram I x y k x_2 x_1) = ∑ x_1 ∈ range m, ↑(c' x_1) * ∑ x_2 ∈ range n, ↑(c x_2) * ↑(gram I x y k x_2 x_1) -/ rfl
lemma cp_fn {I : X → Y → ℝ} (hI : Invt I) (x : ℕ → X) (y : ℕ → Y) (k n j : ℕ) (c) :
    cp (j % 2) (fn I (comb k n x c) (y (j / 2))) = ∑ i ∈ range n, c i * gram I x y k i j := by
  have := ses_comb1 hI x y k n j c
  --> this : ses I (comb (↑k) n x c) (EE (↑k) (y (j / 2)) (j % 2)) = ↑(∑ i ∈ range n, c i * gram I x y k i j)
  rw [ses, ((lab_comb _ _ _ _).cov hI).EE] at this; /-> this : ↑(cp (j % 2) (fn I (comb (↑k) n x c) (y (j / 2)))) = ↑(∑ i ∈ range n, c i * gram I x y k i j) -/ exact_mod_cast this
lemma ses_ne {I : X → Y → ℝ} (hI : Invt I) {k k' F G} (h : Lab k F) (h' : Lab k' G) (ne : k ≠ k') : ses I F G = 0 :=
  (h.cov hI).ne h' ne
lemma gram_symm {I : X → X → ℝ} (hI : Invt I) (hs : ∀ x y, I x y = I y x) (x : ℕ → X) (k i j) : gram I x x k i j = gram I x x k j i := by
  have := ses_herm hs (EE k (x (i / 2)) (i % 2)) (EE k (x (j / 2)) (j % 2))
  --> this : (starRingEnd ℂ) (ses I (EE (↑k) (x (i / 2)) (i % 2)) (EE (↑k) (x (j / 2)) (j % 2))) = ses I (EE (↑k) (x (j / 2)) (j % 2)) (EE (↑k) (x (i / 2)) (i % 2))
  simpa [ses_EE hI] using this
end Sym

@[ext] structure Gs where
  w : ℝ
  x : ℝ
  y : ℝ
  z : ℝ
  pos : 0 < w
lemma ch7 (d : ZMod 14) : (ch (7 * d)).im = 0 := by
  have e : ∀ d : ZMod 14, -(7 * d) = 7 * d := by decide
  rw [← Complex.conj_eq_iff_im, ← ch_neg, e]
lemma ch_sq (d : ZMod 14) : (ch d).re ^ 2 + (ch d).im ^ 2 = 1 := by
  have := congrArg Complex.re (ch_add d (-d)); simp [ch_neg] at this; /-> this : 1 = (ch d).re * (ch d).re + (ch d).im * (ch d).im -/ linarith
instance : Act Gs where
  rot d g := ⟨g.w, (ch (8 * d)).re * g.x - (ch (8 * d)).im * g.y, (ch (8 * d)).im * g.x + (ch (8 * d)).re * g.y, (ch (7 * d)).re * g.z, g.pos⟩
  mir g := ⟨g.w, g.x, -g.y, g.z, g.pos⟩
  rot0 g := by simp
  rot_rot a b g := by ext <;> simp only [mul_add, ch_add, Complex.mul_re, Complex.mul_im, ch7] <;> ring
  mir_mir g := by simp
  mir_rot a g := by ext <;> simp only [mul_neg, ch_neg, Complex.conj_re, Complex.conj_im] <;> ring
lemma rot_gs (d) (g : Gs) : rot d g = ⟨g.w, (ch (8 * d)).re * g.x - (ch (8 * d)).im * g.y, (ch (8 * d)).im * g.x + (ch (8 * d)).re * g.y, (ch (7 * d)).re * g.z, g.pos⟩ := rfl
lemma mir_gs (g : Gs) : mir g = ⟨g.w, g.x, -g.y, g.z, g.pos⟩ := rfl
@[simp] lemma rot_w (d) (g : Gs) : (rot d g).w = g.w := rfl
@[simp] lemma mir_w (g : Gs) : (mir g).w = g.w := rfl
def d2 (g h : Gs) : ℝ := (g.x - h.x) * (g.x - h.x) + (g.y - h.y) * (g.y - h.y) + (g.z - h.z) * (g.z - h.z)
def pr (g h : Gs) : Gs := ⟨g.w * h.w / (g.w + h.w), (h.w * g.x + g.w * h.x) / (g.w + h.w), (h.w * g.y + g.w * h.y) / (g.w + h.w),
  (h.w * g.z + g.w * h.z) / (g.w + h.w), by have := g.pos; have := h.pos; /-> this✝ : 0 < g.w;  this : 0 < h.w  ⊢ 0 < g.w * h.w / (g.w + h.w) -/ positivity⟩
@[simp] lemma d2_rot (d g h) : d2 (rot d g) (rot d h) = d2 g h := by
  have a := ch_sq (8 * d); have b := ch_sq (7 * d); rw [ch7] at b
  --> a : (ch (8 * d)).re ^ 2 + (ch (8 * d)).im ^ 2 = 1;  b : (ch (7 * d)).re ^ 2 + 0 ^ 2 = 1
  simp only [d2, rot_gs]; linear_combination ((g.x - h.x) ^ 2 + (g.y - h.y) ^ 2) * a + (g.z - h.z) ^ 2 * b
@[simp] lemma d2_mir (g h) : d2 (mir g) (mir h) = d2 g h := by simp only [d2, mir_gs]; /-> ⊢ (g.x - h.x) * (g.x - h.x) + (-g.y - -h.y) * (-g.y - -h.y) + (g.z - h.z) * (g.z - h.z) = (g.x - h.x) * (g.x - h.x) + (g.y - h.y) * (g.y - h.y) + (g.z - h.z) * (g.z - h.z) -/ ring
lemma d2_comm (g h) : d2 g h = d2 h g := by unfold d2; /-> ⊢ (g.x - h.x) * (g.x - h.x) + (g.y - h.y) * (g.y - h.y) + (g.z - h.z) * (g.z - h.z) = (h.x - g.x) * (h.x - g.x) + (h.y - g.y) * (h.y - g.y) + (h.z - g.z) * (h.z - g.z) -/ ring
@[simp] lemma pr_rot (d g h) : pr (rot d g) (rot d h) = rot d (pr g h) := by ext <;> simp only [pr, rot_gs] <;> ring
@[simp] lemma pr_mir (g h) : pr (mir g) (mir h) = mir (pr g h) := by ext <;> simp only [pr, mir_gs] <;> ring
lemma pr_comm (g h) : pr g h = pr h g := by ext <;> simp only [pr] <;> ring
def kS (g h : Gs) : ℝ := Real.exp (-d2 g h / (g.w + h.w)) * vol (pr g h).w
def kT (g h : Gs) : ℝ := kS g h * ((3 - 2 * d2 g h / (g.w + h.w)) / (g.w + h.w))
def kP (Φ : ℝ → ℝ → ℝ) (A g h : Gs) : ℝ := kS g h * Φ (pr g h).w (d2 (pr g h) A)
def kG (A g h : Gs) : ℝ := Real.exp (-d2 g h / (g.w + h.w)) * kS (pr g h) A
def kD (g h : Gs) : ℝ := vol g.w * vol h.w * pot (g.w + h.w) (d2 g h) / (2 * Real.pi)
def k4 (Φ : ℝ → ℝ → ℝ) (a b c d : Gs) : ℝ := kS a b * kS c d * Φ ((pr a b).w + (pr c d).w) (d2 (pr a b) (pr c d))
lemma kS_comm (g h) : kS g h = kS h g := by rw [kS, kS, d2_comm, pr_comm, add_comm]
lemma kD_comm (g h) : kD g h = kD h g := by rw [kD, kD, d2_comm, add_comm, mul_comm (vol _)]
lemma iS : Invt kS := by constructor <;> simp [kS]
lemma iT : Invt kT := by constructor <;> simp [kT, iS.1, iS.2]
lemma iD : Invt kD := by constructor <;> simp [kD]
lemma kP_rot (Φ d A g h) : kP Φ (rot d A) (rot d g) (rot d h) = kP Φ A g h := by simp [kP, iS.1]
lemma kP_mir (Φ A g h) : kP Φ (mir A) (mir g) (mir h) = kP Φ A g h := by simp [kP, iS.2]
lemma kG_rot (d A g h) : kG (rot d A) (rot d g) (rot d h) = kG A g h := by simp [kG, iS.1]
lemma kG_mir (A g h) : kG (mir A) (mir g) (mir h) = kG A g h := by simp [kG, iS.2]
lemma k4_rot (Φ e a b c d) : k4 Φ (rot e a) (rot e b) (rot e c) (rot e d) = k4 Φ a b c d := by simp [k4, iS.1]
lemma k4_mir (Φ a b c d) : k4 Φ (mir a) (mir b) (mir c) (mir d) = k4 Φ a b c d := by simp [k4, iS.2]
lemma k4_swap (Φ a b c d) : k4 Φ a b c d = k4 Φ c d a b := by rw [k4, k4, d2_comm, add_comm, mul_comm (kS _ _)]
lemma k4_12 (Φ a b c d) : k4 Φ a b c d = k4 Φ b a c d := by rw [k4, k4, kS_comm, pr_comm]
lemma k4_34 (Φ a b c d) : k4 Φ a b c d = k4 Φ a b d c := by rw [k4_swap, k4_12, k4_swap]

def Gs.c (g : Gs) : Space := !₂[g.x - 0.000286, g.y, g.z]
def Gs.f (g : Gs) : Space → ℝ := gs g.w g.c
lemma Gs.dec (g : Gs) : Dec g.f := gs_dec g.pos _
lemma d2_eq (g h : Gs) : ‖g.c - h.c‖ ^ 2 = d2 g h := by rw [nsq, Fin.sum_univ_three]; simp [Gs.c, d2]; /-> ⊢ (g.x - h.x) ^ 2 + (g.y - h.y) ^ 2 + (g.z - h.z) ^ 2 = (g.x - h.x) * (g.x - h.x) + (g.y - h.y) * (g.y - h.y) + (g.z - h.z) * (g.z - h.z) -/ ring
lemma f_mul (g h : Gs) (x) : g.f x * h.f x = Real.exp (-d2 g h / (g.w + h.w)) * (pr g h).f x := by
  rw [Gs.f, Gs.f, gs_mul g.pos h.pos, gs, d2_eq, Gs.f]; congr 2
  --> ⊢ mid g.w h.w g.c h.c = (pr g h).c
  have := g.pos; have := h.pos
  --> this✝ : 0 < g.w;  this : 0 < h.w
  ext i; /-> i : Fin 3  ⊢ (mid g.w h.w g.c h.c).ofLp i = (pr g h).c.ofLp i -/ fin_cases i <;> simp [mid, Gs.c, pr] <;> field_simp <;> ring
open MeasureTheory
lemma int_S (g h : Gs) : ∫ x, g.f x * h.f x = kS g h := by
  simp only [f_mul]; rw [integral_const_mul, Gs.f, int_gs (Gs.pos _)]; /-> ⊢ Real.exp (-d2 g h / (g.w + h.w)) * vol (pr g h).w = kS g h -/ rfl
lemma int_G (A g h : Gs) : ∫ x, A.f x * (g.f x * h.f x) = kG A g h := by
  rw [kG, ← int_S, ← integral_const_mul]; congr; ext x; rw [f_mul g]; /-> x : Space  ⊢ A.f x * (Real.exp (-d2 g h / (g.w + h.w)) * (pr g h).f x) = Real.exp (-d2 g h / (g.w + h.w)) * ((pr g h).f x * A.f x) -/ ring
lemma int_P {k Φ} (K : Ker k Φ) (A g h : Gs) : ∫ x, k ‖x - A.c‖ * (g.f x * h.f x) = kP Φ A g h := by
  simp only [f_mul, mul_left_comm (k _)]; /-> ⊢ ∫ (x : Space), Real.exp (-d2 g h / (g.w + h.w)) * (k ‖x - A.c‖ * (pr g h).f x) = kP Φ A g h -/ rw [integral_const_mul, Gs.f, K.val (Gs.pos _), d2_eq, kP, kS, mul_assoc]
lemma int_4 {k Φ} (K : Ker k Φ) (a b c d : Gs) :
    Integrable (fun p : Space × Space => k ‖p.1 - p.2‖ * (a.f p.1 * b.f p.1 * (c.f p.2 * d.f p.2))) ∧
    ∫ p : Space × Space, k ‖p.1 - p.2‖ * (a.f p.1 * b.f p.1 * (c.f p.2 * d.f p.2)) = k4 Φ a b c d := by
  obtain ⟨h1, h2⟩ := K.two (pr a b).pos (pr c d).pos (pr a b).c (pr c d).c
  --> h1 : Integrable (fun p => k ‖p.1 - p.2‖ * (gs (pr a b).w (pr a b).c p.1 * gs (pr c d).w (pr c d).c p.2)) volume
  --> h2 : ∫ (p : Space × Space), k ‖p.1 - p.2‖ * (gs (pr a b).w (pr a b).c p.1 * gs (pr c d).w (pr c d).c p.2) = vol (pr a b).w * vol (pr c d).w * Φ ((pr a b).w + (pr c d).w) (‖(pr a b).c - (pr c d).c‖ ^ 2)
  simp only [f_mul, mul_mul_mul_comm (Real.exp _), mul_left_comm (k _) (Real.exp _ * _)]
  --> ⊢ Integrable (fun p => Real.exp (-d2 a b / (a.w + b.w)) * Real.exp (-d2 c d / (c.w + d.w)) * (k ‖p.1 - p.2‖ * ((pr a b).f p.1 * (pr c d).f p.2))) volume ∧ ∫ (p : Space × Space), Real.exp (-d2 a b / (a.w + b.w)) * Real.exp (-d2 c d / (c.w + d.w)) * (k ‖p.1 - p.2‖ * ((pr a b).f p.1 * (pr c d).f p.2)) = k4 Φ a b c d
  refine ⟨h1.const_mul _, ?_⟩
  --> ⊢ ∫ (p : Space × Space), Real.exp (-d2 a b / (a.w + b.w)) * Real.exp (-d2 c d / (c.w + d.w)) * (k ‖p.1 - p.2‖ * ((pr a b).f p.1 * (pr c d).f p.2)) = k4 Φ a b c d
  rw [integral_const_mul, Gs.f, Gs.f, h2, d2_eq, k4, kS, kS]; /-> ⊢ … * (vol (pr a b).w * vol (pr c d).w * Φ ((pr a b).w + (pr c d).w) (d2 (pr a b) (pr c d))) = Real.exp (-d2 a b / (a.w + b.w)) * vol (pr a b).w * (Real.exp (-d2 c d / (c.w + d.w)) * vol (pr c d).w) * Φ ((pr a b).w + (pr c d).w) (d2 (pr a b) (pr c d)) -/ ring
end H7
end

noncomputable section
namespace H7
open MeasureTheory Filter Topology ComplexConjugate

def NS : Submodule ℂ (Space → ℂ) where
  carrier := {u | Dec u ∧ ∀ i, ∃ u', Dec u' ∧ PD i u u'}
  add_mem' := fun h k => ⟨h.1.add k.1, fun i => let ⟨_, a, b⟩ := h.2 i; let ⟨_, c, d⟩ := k.2 i; ⟨_, a.add c, b.add d⟩⟩
  zero_mem' := ⟨Dec.zero, fun i => ⟨_, Dec.zero, fun x => hasDerivAt_const _ _⟩⟩
  smul_mem' := fun c u h => ⟨h.1.cmul c, fun i => let ⟨_, a, b⟩ := h.2 i; ⟨_, a.cmul c, b.cmul c⟩⟩
def pd (i : Fin 3) (u : NS) : Space → ℂ := (u.2.2 i).choose
lemma ns_dec (u : NS) : Dec u.1 := u.2.1
lemma pd_dec (i u) : Dec (pd i u) := (u.2.2 i).choose_spec.1
lemma pd_pd (i) (u : NS) : PD i u.1 (pd i u) := (u.2.2 i).choose_spec.2
lemma pd_eq {i} {u : NS} {u'} (h : PD i u.1 u') (x) : pd i u x = u' x := (pd_pd i u x).unique (h x)
lemma pd_add (i u v x) : pd i (u + v) x = pd i u x + pd i v x := pd_eq (u := u + v) ((pd_pd i u).add (pd_pd i v)) x
lemma pd_smul (i) (c : ℂ) (u x) : pd i (c • u) x = c * pd i u x := pd_eq (u := c • u) ((pd_pd i u).cmul c) x
def Gs.d (g : Gs) (i : Fin 3) (x : Space) : ℝ := -2 / g.w * ((x i - g.c i) * g.f x)
lemma Gs.ddec (g : Gs) (i) : Dec (g.d i) := (g.dec.coord _ i).cmul _
def Gs.n (g : Gs) : NS := ⟨fun x => g.f x, g.dec.coe, fun i => ⟨_, (g.ddec i).coe, (pd_gs i _ _).clm Complex.ofRealCLM⟩⟩
lemma Gs.pd (g : Gs) (i x) : pd i g.n x = g.d i x := pd_eq (u := g.n) ((pd_gs i _ _).clm Complex.ofRealCLM) x
def fu : (Gs →₀ ℂ) →ₗ[ℂ] NS := Finsupp.linearCombination ℂ Gs.n
lemma fu_def (F) : fu F = ∑ g ∈ F.support, F g • g.n := rfl
lemma fu_val (F x) : (fu F).1 x = ev (fun g : Gs => g.f x) F := by simp [fu_def, ev_def, Gs.n]

structure HF (B : NS → NS → ℂ) : Prop where
  add : ∀ u v w, B u (v + w) = B u v + B u w
  smul : ∀ (c : ℂ) u v, B u (c • v) = c * B u v
  herm : ∀ u v, conj (B u v) = B v u
section
variable {B} (h : HF B)
include h
def HF.lin (u : NS) : NS →ₗ[ℂ] ℂ := ⟨⟨B u, h.add u⟩, fun c v => h.smul c u v⟩
lemma HF.sum {ι : Type*} (s : Finset ι) (u) (v : ι → NS) : B u (∑ i ∈ s, v i) = ∑ i ∈ s, B u (v i) := map_sum (h.lin u) _ _
lemma HF.sub (u v w) : B u (v - w) = B u v - B u w := map_sub (h.lin u) _ _
lemma HF.suml {ι : Type*} (s : Finset ι) (u) (v : ι → NS) : B (∑ i ∈ s, v i) u = ∑ i ∈ s, B (v i) u := by
  rw [← h.herm, h.sum, map_sum]; /-> ⊢ ∑ x ∈ s, (starRingEnd ℂ) (B u (v x)) = ∑ i ∈ s, B (v i) u -/ simp only [h.herm]
lemma HF.smull (c : ℂ) (u v) : B (c • u) v = conj c * B u v := by rw [← h.herm, h.smul, map_mul, h.herm]
lemma HF.addl (u v w) : B (u + v) w = B u w + B v w := by rw [← h.herm, h.add, map_add, h.herm, h.herm]
lemma HF.subl (u v w) : B (u - v) w = B u w - B v w := by rw [← h.herm, h.sub, map_sub, h.herm, h.herm]
lemma HF.re (u v) : (B u v).re = (B v u).re := by rw [← h.herm u v]; /-> ⊢ (B u v).re = ((starRingEnd ℂ) (B u v)).re -/ rfl
lemma HF.subq (u v) : (B (u - v) (u - v)).re = (B u u).re - 2 * (B v u).re + (B v v).re := by
  simp only [h.sub, h.subl, Complex.sub_re, h.re u v]; /-> ⊢ (B u u).re - (B v u).re - ((B v u).re - (B v v).re) = (B u u).re - 2 * (B v u).re + (B v v).re -/ ring
lemma HF.fur (u F) : B u (fu F) = ev (fun g => B u g.n) F := by simp only [fu_def, h.sum, h.smul, ev_def]
lemma HF.ful (u F) : B (fu F) u = conj (ev (fun g => B u g.n) F) := by rw [← h.fur, h.herm]
lemma HF.ses {I : Gs → Gs → ℝ} (e : ∀ g k : Gs, B g.n k.n = I g k) (F G) : B (fu F) (fu G) = ses I F G := by
  rw [h.fur, H7.ses]; congr; ext y; rw [h.ful, fn]; congr; ext x; /-> y x : Gs  ⊢ B y.n x.n = ↑(I x y) -/ rw [← h.herm, e, Complex.conj_ofReal]
end
def Wf (w : Space → ℝ) (u v : NS) : ℂ := ∫ x, (w x : ℂ) * (conj (u.1 x) * v.1 x)
def Sf (u v : NS) : ℂ := ∫ x, conj (u.1 x) * v.1 x
def Tf (u v : NS) : ℂ := (∑ i, ∫ x, conj (pd i u x) * pd i v x) / 2
lemma hW {w} (h : Wt w) : HF (Wf w) where
  add u v z := by
    --> ⊢ Wf w u (v + z) = Wf w u v + Wf w u z
    unfold Wf; rw [← integral_add (h.intC ((ns_dec u).conj.mul (ns_dec v))) (h.intC ((ns_dec u).conj.mul (ns_dec z)))]
    --> ⊢ ∫ (x : Space), ↑(w x) * ((starRingEnd ℂ) (↑u x) * ↑(v + z) x) = ∫ (a : Space), ↑(w a) * ((starRingEnd ℂ) (↑u a) * ↑v a) + ↑(w a) * ((starRingEnd ℂ) (↑u a) * ↑z a)
    simp [mul_add]
  smul c u v := by unfold Wf; rw [← integral_const_mul]; congr; ext x; simp; /-> x : Space  ⊢ ↑(w x) * ((starRingEnd ℂ) (↑u x) * (c * ↑v x)) = c * (↑(w x) * ((starRingEnd ℂ) (↑u x) * ↑v x)) -/ ring
  herm u v := by unfold Wf; rw [← integral_conj]; /-> ⊢ ∫ (x : Space), (starRingEnd ℂ) (↑(w x) * ((starRingEnd ℂ) (↑u x) * ↑v x)) = ∫ (x : Space), ↑(w x) * ((starRingEnd ℂ) (↑v x) * ↑u x) -/ simp [mul_comm]
lemma Sf_eq : Sf = Wf fun _ => 1 := by ext; /-> x✝¹ x✝ : ↥NS  ⊢ Sf x✝¹ x✝ = Wf (fun x => 1) x✝¹ x✝ -/ simp [Sf, Wf]
lemma hS : HF Sf := Sf_eq ▸ hW (Wt.const 1)
lemma hT : HF Tf where
  add u v z := by
    --> ⊢ Tf u (v + z) = Tf u v + Tf u z
    simp only [Tf, pd_add, mul_add, ← add_div, ← Finset.sum_add_distrib]; congr; ext i
    --> i : Fin 3
    --> ⊢ ∫ (x : Space), (starRingEnd ℂ) (pd i u x) * pd i v x + (starRingEnd ℂ) (pd i u x) * pd i z x = (∫ (x : Space), (starRingEnd ℂ) (pd i u x) * pd i v x) + ∫ (x : Space), (starRingEnd ℂ) (pd i u x) * pd i z x
    exact integral_add ((pd_dec i u).conj.mul (pd_dec i v)).int ((pd_dec i u).conj.mul (pd_dec i z)).int
  smul c u v := by simp only [Tf, pd_smul, mul_left_comm _ c, integral_const_mul, ← Finset.mul_sum, mul_div_assoc]
  herm u v := by simp [Tf, ← integral_conj, mul_comm, map_ofNat]
lemma int_cc {X} [MeasureSpace X] (f : X → ℂ) : ∫ x, conj (f x) * f x = (∫ x, ‖f x‖ ^ 2 : ℝ) := by
  rw [← integral_complex_ofReal]; /-> ⊢ ∫ (x : X), (starRingEnd ℂ) (f x) * f x = ∫ (x : X), ↑(‖f x‖ ^ 2) -/ simp [Complex.conj_mul']
lemma Wf_re (w u) : (Wf w u u).re = ∫ x, w x * ‖u.1 x‖ ^ 2 := by
  have : Wf w u u = (∫ x, w x * ‖u.1 x‖ ^ 2 : ℝ) := by rw [← integral_complex_ofReal]; /-> ⊢ Wf w u u = ∫ (x : Space), ↑(w x * ‖↑u x‖ ^ 2) -/ simp [Wf, Complex.conj_mul']
  rw [this]; /-> ⊢ (↑(∫ (x : Space), w x * ‖↑u x‖ ^ 2)).re = ∫ (x : Space), w x * ‖↑u x‖ ^ 2 -/ rfl
lemma Sf_re (u) : (Sf u u).re = ∫ x, ‖u.1 x‖ ^ 2 := by rw [Sf, int_cc]; /-> ⊢ (↑(∫ (x : Space), ‖↑u x‖ ^ 2)).re = ∫ (x : Space), ‖↑u x‖ ^ 2 -/ rfl
lemma Tf_re (u) : (Tf u u).re = (∑ i, ∫ x, ‖pd i u x‖ ^ 2) / 2 := by simp [Tf, int_cc]
lemma Tf_pos (u) : 0 ≤ (Tf u u).re := by rw [Tf_re]; /-> ⊢ 0 ≤ (∑ i, ∫ (x : Space), ‖pd i u x‖ ^ 2) / 2 -/ positivity
lemma Wf_g (w) (g h : Gs) : Wf w g.n h.n = (∫ x, w x * (g.f x * h.f x) : ℝ) := by
  rw [← integral_complex_ofReal]; /-> ⊢ Wf w g.n h.n = ∫ (x : Space), ↑(w x * (g.f x * h.f x)) -/ simp [Wf, Gs.n]
lemma Wf_fu {w} (hw : Wt w) {I : Gs → Gs → ℝ} (e : ∀ g h : Gs, ∫ x, w x * (g.f x * h.f x) = I g h) (F G) :
    Wf w (fu F) (fu G) = ses I F G := (hW hw).ses (fun g h => by rw [Wf_g, e]) F G
lemma Sf_g (g h : Gs) : Sf g.n h.n = kS g h := by simp [Sf_eq, Wf_g, int_S]
lemma Sf_fu (F G) : Sf (fu F) (fu G) = ses kS F G := hS.ses Sf_g F G
lemma Tf_g (g h : Gs) : Tf g.n h.n = kT g h := by
  have e : ∀ i, ∫ x, g.d i x * h.d i x = 4 / (g.w * h.w) * Real.exp (-d2 g h / (g.w + h.w)) *
      ((((pr g h).c i - g.c i) * ((pr g h).c i - h.c i) + (pr g h).w / 2) * vol (pr g h).w) := fun i => by
    --> i : Fin 3
    --> ⊢ ∫ (x : Space), g.d i x * h.d i x = 4 / (g.w * h.w) * Real.exp (-d2 g h / (g.w + h.w)) * ((((pr g h).c.ofLp i - g.c.ofLp i) * ((pr g h).c.ofLp i - h.c.ofLp i) + (pr g h).w / 2) * vol (pr g h).w)
    rw [← mom1 (Gs.pos _), ← integral_const_mul]; congr; ext x
    --> x : Space
    --> ⊢ g.d i x * h.d i x = … * ((x.ofLp i - g.c.ofLp i) * ((x.ofLp i - h.c.ofLp i) * gs (pr g h).w (pr g h).c x))
    have := f_mul g h x
    --> this : g.f x * h.f x = Real.exp (-d2 g h / (g.w + h.w)) * (pr g h).f x
    simp only [Gs.d, Gs.f] at *; /-> this : gs g.w g.c x * gs h.w h.c x = Real.exp (-d2 g h / (g.w + h.w)) * gs (pr g h).w (pr g h).c x  ⊢ -2 / g.w * ((x.ofLp i - g.c.ofLp i) * gs g.w g.c x) * (-2 / h.w * ((x.ofLp i - h.c.ofLp i) * gs h.w h.c x)) = … -/ linear_combination 4 / (g.w * h.w) * (x i - g.c i) * (x i - h.c i) * this
  simp only [Tf, Gs.pd, Complex.conj_ofReal, ← Complex.ofReal_mul, integral_complex_ofReal, e]
  --> ⊢ (∑ x, ↑(4 / (g.w * h.w) * Real.exp (-d2 g h / (g.w + h.w)) * ((((pr g h).c.ofLp x - g.c.ofLp x) * ((pr g h).c.ofLp x - h.c.ofLp x) + (pr g h).w / 2) * vol (pr g h).w))) / 2 = ↑(kT g h)
  norm_cast
  --> ⊢ (∑ x, … * …) / 2 = kT g h
  rw [kT, kS]; generalize Real.exp _ = E; generalize vol _ = V
  --> E V : ℝ
  --> ⊢ (∑ x, 4 / (g.w * h.w) * E * (… * V)) / 2 = E * V * ((3 - 2 * d2 g h / (g.w + h.w)) / (g.w + h.w))
  have := g.pos; have := h.pos
  --> this✝ : 0 < g.w;  this : 0 < h.w
  simp [Fin.sum_univ_three, Gs.c, pr, d2]; field_simp; ring
lemma Tf_fu (F G) : Tf (fu F) (fu G) = ses kT F G := hT.ses Tf_g F G
lemma nsqC (z : ℂ) : ‖z‖ ^ 2 = z.re ^ 2 + z.im ^ 2 := by rw [Complex.sq_norm, Complex.normSq_apply]; ring
lemma Dec.re {f : Space → ℂ} (h : Dec f) : Dec fun x => (f x).re := h.clm Complex.reCLM
lemma Dec.im {f : Space → ℂ} (h : Dec f) : Dec fun x => (f x).im := h.clm Complex.imCLM
lemma Wt.split {w} (h : Wt w) {f : Space → ℂ} (d : Dec f) :
    ∫ x, w x * ‖f x‖ ^ 2 = (∫ x, w x * (f x).re ^ 2) + ∫ x, w x * (f x).im ^ 2 := by
  simp only [nsqC, mul_add]; /-> ⊢ ∫ (x : Space), w x * (f x).re ^ 2 + w x * (f x).im ^ 2 = … -/ exact integral_add (h.2 _ d.re.sq) (h.2 _ d.im.sq)
lemma hardy (u : NS) (A : Space) : ∫ x, ‖x - A‖⁻¹ ^ 2 * ‖u.1 x‖ ^ 2 ≤ 8 * (Tf u u).re := by
  have a := hardyR _ _ (ns_dec u).re (fun i => (pd_dec i u).re) (fun i => (pd_pd i u).clm Complex.reCLM) A
  --> a : ∫ (x : Space), ‖x - A‖⁻¹ ^ 2 * (↑u x).re ^ 2 ≤ 4 * ∑ i, ∫ (x : Space), (pd i u x).re ^ 2
  have b := hardyR _ _ (ns_dec u).im (fun i => (pd_dec i u).im) (fun i => (pd_pd i u).clm Complex.imCLM) A
  --> b : ∫ (x : Space), ‖x - A‖⁻¹ ^ 2 * (↑u x).im ^ 2 ≤ 4 * ∑ i, ∫ (x : Space), (pd i u x).im ^ 2
  have e := fun i => (Wt.const 1).split (pd_dec i u)
  --> e : ∀ (i : Fin 3), ∫ (x : Space), 1 * ‖pd i u x‖ ^ 2 = (∫ (x : Space), 1 * (pd i u x).re ^ 2) + ∫ (x : Space), 1 * (pd i u x).im ^ 2
  simp only [one_mul] at e
  --> e : ∀ (i : Fin 3), ∫ (x : Space), ‖pd i u x‖ ^ 2 = (∫ (x : Space), (pd i u x).re ^ 2) + ∫ (x : Space), (pd i u x).im ^ 2
  rw [(wt_v2 A).split (ns_dec u), Tf_re]; simp only [e, Finset.sum_add_distrib]; /-> ⊢ (∫ (x : Space), ‖x - A‖⁻¹ ^ 2 * (↑u x).re ^ 2) + ∫ (x : Space), ‖x - A‖⁻¹ ^ 2 * (↑u x).im ^ 2 ≤ 8 * (((∑ x, ∫ (x_1 : Space), (pd x u x_1).re ^ 2) + ∑ x, ∫ (x_1 : Space), (pd x u x_1).im ^ 2) / 2) -/ linarith
def gr2 (u : NS) (x : Space) : ℝ := ∑ i, ‖pd i u x‖ ^ 2
lemma gr2_dec (u) : Dec (gr2 u) := Dec.sum _ fun i => (pd_dec i u).norm.sq
lemma gr2_int (u) : ∫ x, gr2 u x = 2 * (Tf u u).re := by
  unfold gr2; rw [Tf_re, integral_finset_sum _ fun i _ => (pd_dec i u).norm.sq.int]; /-> ⊢ ∑ i, ∫ (a : Space), ‖pd i u a‖ ^ 2 = 2 * ((∑ i, ∫ (x : Space), ‖pd i u x‖ ^ 2) / 2) -/ ring
lemma poinc (u : NS) (g : Gs) : ∫ x, g.f x * ‖u.1 x‖ ^ 2 ≤ ‖Sf u g.n‖ ^ 2 / vol g.w + g.w / 2 * ∫ x, g.f x * gr2 u x := by
  have a := poincR _ _ (ns_dec u).re (fun i => (pd_dec i u).re) (fun i => (pd_pd i u).clm Complex.reCLM) g.pos g.c
  --> a : ∫ (x : Space), gs g.w g.c x * (↑u x).re ^ 2 ≤ (∫ (x : Space), gs g.w g.c x * (↑u x).re) ^ 2 / vol g.w + g.w / 2 * ∫ (x : Space), gs g.w g.c x * ∑ i, (pd i u x).re ^ 2
  have b := poincR _ _ (ns_dec u).im (fun i => (pd_dec i u).im) (fun i => (pd_pd i u).clm Complex.imCLM) g.pos g.c
  --> b : ∫ (x : Space), gs g.w g.c x * (↑u x).im ^ 2 ≤ (∫ (x : Space), gs g.w g.c x * (↑u x).im) ^ 2 / vol g.w + g.w / 2 * ∫ (x : Space), gs g.w g.c x * ∑ i, (pd i u x).im ^ 2
  have e : ∫ x, g.f x * gr2 u x = (∫ x, g.f x * ∑ i, (pd i u x).re ^ 2) + ∫ x, g.f x * ∑ i, (pd i u x).im ^ 2 := by
    simp only [gr2, nsqC, Finset.sum_add_distrib, mul_add]
    --> ⊢ ∫ (x : Space), g.f x * ∑ x_1, (pd x_1 u x).re ^ 2 + g.f x * ∑ x_1, (pd x_1 u x).im ^ 2 = …
    exact integral_add (g.dec.mul (Dec.sum _ fun i => (pd_dec i u).re.sq)).int (g.dec.mul (Dec.sum _ fun i => (pd_dec i u).im.sq)).int
  have I := ((ns_dec g.n).conj.mul (ns_dec u)).int
  --> I : Integrable (fun x => (starRingEnd ℂ) (↑g.n x) * ↑u x) volume
  have e1 : (Sf g.n u).re = ∫ x, g.f x * (u.1 x).re := (integral_re I).symm.trans (by simp [Gs.n])
  have e2 : (Sf g.n u).im = ∫ x, g.f x * (u.1 x).im := (integral_im I).symm.trans (by simp [Gs.n])
  rw [g.dec.wt.split (ns_dec u), e, ← hS.herm, Complex.norm_conj, nsqC, e1, e2, add_div]
  --> ⊢ (∫ (x : Space), g.f x * (↑u x).re ^ 2) + ∫ (x : Space), g.f x * (↑u x).im ^ 2 ≤ (∫ (x : Space), g.f x * (↑u x).re) ^ 2 / vol g.w + (∫ (x : Space), g.f x * (↑u x).im) ^ 2 / vol g.w + g.w / 2 * ((∫ (x : Space), g.f x * ∑ i, (pd i u x).re ^ 2) + ∫ (x : Space), g.f x * ∑ i, (pd i u x).im ^ 2)
  unfold Gs.f; /-> ⊢ (∫ (x : Space), gs g.w g.c x * (↑u x).re ^ 2) + ∫ (x : Space), gs g.w g.c x * (↑u x).im ^ 2 ≤ (∫ (x : Space), gs g.w g.c x * (↑u x).re) ^ 2 / vol g.w + (∫ (x : Space), gs g.w g.c x * (↑u x).im) ^ 2 / vol g.w + g.w / 2 * ((∫ (x : Space), gs g.w g.c x * ∑ i, (pd i u x).re ^ 2) + ∫ (x : Space), gs g.w g.c x * ∑ i, (pd i u x).im ^ 2) -/ linarith

def Gs.heat (g : Gs) (s : ℝ) : Gs := ⟨g.w + |s|, g.x, g.y, g.z, by have := g.pos; /-> this : 0 < g.w  ⊢ 0 < g.w + |s| -/ positivity⟩
def Gs.H (g : Gs) (s : ℝ) : NS := (((vol (g.w + |s|))⁻¹ : ℝ) : ℂ) • (g.heat s).n
lemma Tf_lap (g : Gs) (u : NS) : Tf u g.n = ∫ x, (((3 - 2 * (‖x - g.c‖ ^ 2 / g.w)) * g.f x / g.w : ℝ) : ℂ) * conj (u.1 x) := by
  let l := fun i (x : Space) => -2 / g.w * (1 * g.f x + (x i - g.c i) * g.d i x)
  have dl : ∀ i, Dec (l i) := fun i => ((g.dec.cmul 1).add ((g.ddec i).coord _ i)).cmul _
  have e : ∀ i, ∫ x, conj (pd i u x) * (g.d i x : ℂ) = -∫ x, conj (u.1 x) * (l i x : ℂ) := fun i => by
    --> i : Fin 3
    --> ⊢ ∫ (x : Space), (starRingEnd ℂ) (pd i u x) * ↑(g.d i x) = -∫ (x : Space), (starRingEnd ℂ) (↑u x) * ↑(l i x)
    have a := (pd_dec i u).conj.mul (g.ddec i).coe
    --> a : Dec fun x => (starRingEnd ℂ) (pd i u x) * ↑(g.d i x)
    have b := (ns_dec u).conj.mul (dl i).coe
    --> b : Dec fun x => (starRingEnd ℂ) (↑u x) * ↑(l i x)
    rw [eq_neg_iff_add_eq_zero, ← integral_add a.int b.int]
    --> ⊢ ∫ (a : Space), (starRingEnd ℂ) (pd i u a) * ↑(g.d i a) + (starRingEnd ℂ) (↑u a) * ↑(l i a) = 0
    exact (((pd_pd i u).clm Complex.conjCLE.toContinuousLinearMap).mul ((((pd_coord i g.c).mul (pd_gs i g.w g.c)).cmul (-2 / g.w)).clm Complex.ofRealCLM)).int0
      ((ns_dec u).conj.mul (g.ddec i).coe) (a.add b)
  simp only [Tf, Gs.pd, e, Finset.sum_neg_distrib]
  --> ⊢ (-∑ x, ∫ (x_1 : Space), (starRingEnd ℂ) (↑u x_1) * ↑(l x x_1)) / 2 = …
  rw [← integral_finset_sum _ fun i _ => ((ns_dec u).conj.mul (dl i).coe).int, ← integral_neg, ← integral_div]
  --> ⊢ ∫ (a : Space), (-∑ i, (starRingEnd ℂ) (↑u a) * ↑(l i a)) / 2 = …
  congr; ext x; simp only [l, nsq, Fin.sum_univ_three, Gs.d]; push_cast; /-> x : Space  ⊢ (long) -/ ring
open Real in
lemma vol_rpow {w} (h : 0 < w) : (vol w * w)⁻¹ = (π * √π)⁻¹ * w ^ (-(5 / 2) : ℝ) := by
  rw [rpow_neg h.le, show (5 / 2 : ℝ) = 2 + 1 / 2 by norm_num, rpow_add h, ← sqrt_eq_rpow, vol, sqrt_mul pi_pos.le, rpow_two]; /-> ⊢ (π * w * (√π * √w) * w)⁻¹ = (π * √π)⁻¹ * (w ^ 2 * √w)⁻¹ -/ ring
open Real Set in
lemma heat_int (g : Gs) (u : NS) : ∫ s in Ioi 0, Tf u (g.H s) = ((2 / vol g.w : ℝ) : ℂ) * Sf u g.n := by
  have g0 := g.pos
  --> g0 : 0 < g.w
  let L := fun (s : ℝ) (x : Space) => (3 - 2 * (‖x - g.c‖ ^ 2 / (g.w + s))) * gs (g.w + s) g.c x * (vol (g.w + s) * (g.w + s))⁻¹
  have mL : Measurable (Function.uncurry L) := by unfold Function.uncurry L gs vol; /-> ⊢ Measurable fun a => (3 - 2 * (‖a.2 - g.c‖ ^ 2 / (g.w + a.1))) * rexp (-‖a.2 - g.c‖ ^ 2 / (g.w + a.1)) * (π * (g.w + a.1) * √(π * (g.w + a.1)) * (g.w + a.1))⁻¹ -/ fun_prop
  have ib : IntegrableOn (fun s => 3 * ((π * √π)⁻¹ * (s + g.w) ^ (-(5 / 2) : ℝ))) (Ioi 0) :=
    ((integrableOn_add_rpow_Ioi_of_lt (by norm_num) (by linarith)).const_mul _).const_mul _
  have bL : ∀ᵐ s ∂volume.restrict (Ioi 0), ∀ x, ‖L s x‖ ≤ 3 * ((π * √π)⁻¹ * (s + g.w) ^ (-(5 / 2) : ℝ)) := by
    filter_upwards [ae_restrict_mem measurableSet_Ioi] with s (hs : 0 < s) x
    --> s : ℝ;  hs : 0 < s;  x : Space
    have := vol_pos (add_pos g0 hs)
    --> this : 0 < vol (g.w + s)
    rw [add_comm s, ← vol_rpow (by positivity), norm_mul, norm_of_nonneg (r := (_)⁻¹) (by positivity)]; gcongr
    --> ⊢ ‖(3 - 2 * (‖x - g.c‖ ^ 2 / (g.w + s))) * gs (g.w + s) g.c x‖ ≤ 3
    have t0 : 0 ≤ ‖x - g.c‖ ^ 2 / (g.w + s) := by positivity
    rw [gs, neg_div]; generalize ‖x - g.c‖ ^ 2 / (g.w + s) = t at t0
    --> t : ℝ;  t0 : 0 ≤ t  ⊢ ‖(3 - 2 * t) * rexp (-t)‖ ≤ 3
    rw [norm_mul, norm_of_nonneg (exp_pos _).le, exp_neg, mul_inv_le_iff₀ (exp_pos _), norm_eq_abs, abs_le]
    --> ⊢ -(3 * rexp t) ≤ 3 - 2 * t ∧ 3 - 2 * t ≤ 3 * rexp t
    constructor <;> linarith [add_one_le_exp t]
  have iL : ∀ x, ∫ s in Ioi 0, L s x = 2 / vol g.w * g.f x := fun x => by
    --> x : Space  ⊢ ∫ (s : ℝ) in Ioi 0, L s x = 2 / vol g.w * g.f x
    rw [integral_Ioi_of_hasDerivAt_of_tendsto' (f := fun s => -2 * (gs (g.w + s) g.c x / vol (g.w + s))) (m := 0)]
    --> ⊢ 0 - -2 * (gs (g.w + 0) g.c x / vol (g.w + 0)) = 2 / vol g.w * g.f x
    · simp [Gs.f]; /-> ⊢ 2 * (gs g.w g.c x / vol g.w) = 2 / vol g.w * gs g.w g.c x -/ ring
    --> ⊢ ∀ x_1 ∈ Ici 0, HasDerivAt (fun s => -2 * (gs (g.w + s) g.c x / vol (g.w + s))) (L x_1 x) x_1
    · intro s (hs : 0 ≤ s)
      --> s : ℝ;  hs : 0 ≤ s  ⊢ HasDerivAt (fun s => -2 * (gs (g.w + s) g.c x / vol (g.w + s))) (L s x) s
      have p : 0 < g.w + s := by positivity
      have d := (hasDerivAt_id' s).const_add g.w
      --> d : HasDerivAt (fun x => g.w + x) 1 s
      refine ((((hasDerivAt_const s (-‖x - g.c‖ ^ 2)).fun_div d p.ne').exp.fun_div ((d.const_mul π).fun_mul ((d.const_mul π).sqrt (by positivity))) (by positivity)).const_mul (-2)).congr_deriv ?_
      --> ⊢ -2 * ((rexp (-‖x - g.c‖ ^ 2 / (g.w + s)) * ((0 * (g.w + s) - -‖x - g.c‖ ^ 2 * 1) / (g.w + s) ^ 2) * (π * (g.w + s) * √(π * (g.w + s))) - rexp (-‖x - g.c‖ ^ 2 / (g.w + s)) * (π * 1 * √(π * (g.w + s)) + π * (g.w + s) * (π * 1 / (2 * √(π * (g.w + s)))))) / (π * (g.w + s) * √(π * (g.w + s))) ^ 2) = L s x
      simp only [L, gs, vol]; generalize exp _ = E
      --> E : ℝ
      --> ⊢ -2 * ((E * … * (π * (g.w + s) * √(π * (g.w + s))) - E * …) / …) = (3 - 2 * (‖x - g.c‖ ^ 2 / (g.w + s))) * E * (π * (g.w + s) * √(π * (g.w + s)) * (g.w + s))⁻¹
      have q := sq_sqrt (mul_pos pi_pos p).le
      --> q : √(π * (g.w + s)) ^ 2 = π * (g.w + s)
      have q0 := sqrt_pos.2 (mul_pos pi_pos p)
      --> q0 : 0 < √(π * (g.w + s))
      generalize √(π * (g.w + s)) = r at q q0; generalize g.w + s = W at *
      --> r : ℝ;  q0 : 0 < r;  W : ℝ;  p : 0 < W;  q : r ^ 2 = π * W
      --> ⊢ -2 * ((E * ((0 * W - -‖x - g.c‖ ^ 2 * 1) / W ^ 2) * (π * W * r) - E * (π * 1 * r + π * W * (π * 1 / (2 * r)))) / (π * W * r) ^ 2) = (3 - 2 * (‖x - g.c‖ ^ 2 / W)) * E * (π * W * r * W)⁻¹
      obtain rfl : W = r ^ 2 / π := by rw [q]; /-> ⊢ W = π * W / π -/ field_simp
      --> ⊢ -2 * ((E * ((0 * (r ^ 2 / π) - -‖x - g.c‖ ^ 2 * 1) / (r ^ 2 / π) ^ 2) * (π * (r ^ 2 / π) * r) - E * (π * 1 * r + π * (r ^ 2 / π) * (π * 1 / (2 * r)))) / (π * (r ^ 2 / π) * r) ^ 2) = (3 - 2 * (‖x - g.c‖ ^ 2 / (r ^ 2 / π))) * E * (π * (r ^ 2 / π) * r * (r ^ 2 / π))⁻¹
      field_simp; /-> ⊢ -(E * (2 * (0 * r ^ 2 - -(π * ‖x - g.c‖ ^ 2)) - r ^ 2 * (2 + 1))) = E * (r ^ 2 * 3 - 2 * π * ‖x - g.c‖ ^ 2) -/ ring
    --> ⊢ IntegrableOn (fun s => L s x) (Ioi 0) volume
    · exact ib.mono' (mL.comp measurable_prodMk_right).aestronglyMeasurable (bL.mono fun s h => h x)
    --> ⊢ Tendsto (fun s => -2 * (gs (g.w + s) g.c x / vol (g.w + s))) atTop (𝓝 0)
    · have t := tendsto_atTop_add_const_left atTop g.w tendsto_id
      --> t : Tendsto (fun x => g.w + id x) atTop atTop
      have t2 := t.const_mul_atTop pi_pos
      --> t2 : Tendsto (fun x => π * (g.w + id x)) atTop atTop
      simpa [gs, vol] using (((tendsto_const_nhds (x := -‖x - g.c‖ ^ 2)).div_atTop t).rexp.div_atTop (t2.atTop_mul_atTop₀ (tendsto_sqrt_atTop.comp t2))).const_mul (-2)
  rw [setIntegral_congr_fun measurableSet_Ioi (g := fun s => ∫ x, (L s x : ℂ) * conj (u.1 x)), integral_integral_swap]
  --> ⊢ ∫ (y : Space), ∫ (x : ℝ) in Ioi 0, ↑(L x y) * (starRingEnd ℂ) (↑u y) ∂volume = ↑(2 / vol g.w) * Sf u g.n
  · simp only [integral_mul_const, integral_complex_ofReal, iL, Sf, ← integral_const_mul]
    --> ⊢ ∫ (y : Space), ↑(2 / vol g.w * g.f y) * (starRingEnd ℂ) (↑u y) = ∫ (a : Space), ↑(2 / vol g.w) * ((starRingEnd ℂ) (↑u a) * ↑g.n a)
    congr; ext x; simp [Gs.n]; /-> x : Space  ⊢ 2 / ↑(vol g.w) * ↑(g.f x) * (starRingEnd ℂ) (↑u x) = 2 / ↑(vol g.w) * ((starRingEnd ℂ) (↑u x) * ↑(g.f x)) -/ ring
  --> ⊢ Integrable (Function.uncurry fun x x_1 => ↑(L x x_1) * (starRingEnd ℂ) (↑u x_1)) ((volume.restrict (Ioi 0)).prod volume)
  · refine (ib.mul_prod (ns_dec u).norm.int).mono' ((Complex.measurable_ofReal.comp mL).mul ((ns_dec u).conj.1.measurable.comp measurable_snd)).aestronglyMeasurable ?_
    --> ⊢ ∀ᵐ (a : ℝ × Space) ∂(volume.restrict (Ioi 0)).prod volume, ‖Function.uncurry (fun x x_1 => …) a‖ ≤ 3 * ((π * √π)⁻¹ * (a.1 + g.w) ^ (-(5 / 2))) * ‖↑u a.2‖
    filter_upwards [Measure.quasiMeasurePreserving_fst.ae bL] with p hp
    --> p : ℝ × Space;  hp : ∀ (x : Space), ‖L p.1 x‖ ≤ 3 * ((π * √π)⁻¹ * (p.1 + g.w) ^ (-(5 / 2)))
    --> ⊢ ‖Function.uncurry … p‖ ≤ 3 * ((π * √π)⁻¹ * (p.1 + g.w) ^ (-(5 / 2))) * ‖↑u p.2‖
    rw [Function.uncurry, norm_mul, Complex.norm_conj, Complex.norm_real]; gcongr; /-> ⊢ ‖L p.1 p.2‖ ≤ 3 * ((π * √π)⁻¹ * (p.1 + g.w) ^ (-(5 / 2))) -/ exact hp _
  --> ⊢ EqOn (fun s => Tf u (g.H s)) (fun s => ∫ (x : Space), ↑(L s x) * (starRingEnd ℂ) (↑u x)) (Ioi 0)
  · intro s (hs : 0 < s)
    --> s : ℝ;  hs : 0 < s
    --> ⊢ (fun s => Tf u (g.H s)) s = (fun s => ∫ (x : Space), ↑(L s x) * (starRingEnd ℂ) (↑u x)) s
    simp only [Gs.H, hT.smul, Tf_lap, ← integral_const_mul, ← mul_assoc, ← Complex.ofReal_mul]
    --> ⊢ ∫ (a : Space), ↑((vol (g.w + |s|))⁻¹ * ((3 - 2 * (‖a - (g.heat s).c‖ ^ 2 / (g.heat s).w)) * (g.heat s).f a / (g.heat s).w)) * (starRingEnd ℂ) (↑u a) = …
    congr; ext x; congr 2
    --> x : Space
    --> ⊢ (vol (g.w + |s|))⁻¹ * ((3 - 2 * (‖x - (g.heat s).c‖ ^ 2 / (g.heat s).w)) * (g.heat s).f x / (g.heat s).w) = L s x
    rw [Gs.f, show (g.heat s).c = g.c from rfl]; simp only [L, Gs.heat, abs_of_pos hs, mul_inv]; /-> ⊢ (vol (g.w + s))⁻¹ * ((3 - 2 * (‖x - g.c‖ ^ 2 / (g.w + s))) * gs (g.w + s) g.c x / (g.w + s)) = (3 - 2 * (‖x - g.c‖ ^ 2 / (g.w + s))) * gs (g.w + s) g.c x * ((vol (g.w + s))⁻¹ * (g.w + s)⁻¹) -/ ring

lemma Dec.l2 {f : Space → ℂ} (h : Dec f) : MemLp f 2 := (memLp_two_iff_integrable_sq_norm h.1.aestronglyMeasurable).2 h.norm.sq.int
abbrev L2 := Lp ℂ 2 (volume : Measure Space)
lemma inner_l2 {f g : Space → ℂ} (hf : MemLp f 2) (hg : MemLp g 2) : inner ℂ (hf.toLp f) (hg.toLp g) = ∫ x, conj (f x) * g x := …  -- left out, as it's much like another proof
open Real Set in
lemma dual_abs {H : Type} [NormedAddCommGroup H] [InnerProductSpace ℂ H] [CompleteSpace H] (J : NS → H)
    (hJ : ∀ u v, inner ℂ (J u) (J v) = 2 * Tf u v) (F u) : 2 * (Sf (fu F) u).re - (ses kD F F).re ≤ (Tf u u).re := by
  have gg : ∀ (g : Gs) s t, (inner ℂ (J (g.H s)) (J (g.H t))).re = 2 * ((vol (g.w + |t|))⁻¹ * ((vol (g.w + |s|))⁻¹ * kT (g.heat s) (g.heat t))) := by
    intro g s t; rw [hJ, Gs.H, Gs.H, hT.smul, hT.smull, Tf_g, Complex.conj_ofReal]; /-> g : Gs;  s t : ℝ  ⊢ (2 * (↑(vol (g.w + |t|))⁻¹ * (↑(vol (g.w + |s|))⁻¹ * ↑(kT (g.heat s) (g.heat t))))).re = … -/ norm_cast
  have g2 : ∀ (g : Gs) s t, RCLike.re (inner ℂ (J (g.H s)) (J (g.H t))) = 6 * ((π * √π)⁻¹ * (g.w + |s| + (g.w + |t|)) ^ (-(5 / 2) : ℝ)) := by
    intro g s t
    --> g : Gs;  s t : ℝ
    have a : 0 < g.w + |s| := (g.heat s).pos
    have b : 0 < g.w + |t| := (g.heat t).pos
    have := vol_pos a; have := vol_pos b
    --> this✝ : 0 < vol (g.w + |s|);  this : 0 < vol (g.w + |t|)
    rw [RCLike.re_to_complex, gg, ← vol_rpow (add_pos a b)]; simp [kT, kS, d2, Gs.heat, pr, vol_mul a b]; field_simp; /-> ⊢ 2 * 3 / vol (g.w + |s| + (g.w + |t|)) = 6 / vol (g.w + |s| + (g.w + |t|)) -/ ring
  have I : ∀ g : Gs, IntegrableOn (fun s => J (g.H s)) (Ioi 0) := fun g => by
    --> g : Gs  ⊢ IntegrableOn (fun s => J (g.H s)) (Ioi 0) volume
    have g0 := g.pos
    --> g0 : 0 < g.w
    have c : Continuous fun s => J (g.H s) := continuous_iff_continuousAt.2 fun t => tendsto_iff_norm_sub_tendsto_zero.2 (by
      --> t : ℝ  ⊢ Tendsto (fun e => ‖J (g.H e) - (fun s => J (g.H s)) t‖) (𝓝 t) (𝓝 0)
      have : Continuous fun s => ‖J (g.H s) - J (g.H t)‖ ^ 2 := by
        simp only [norm_sub_sq (𝕜 := ℂ)]; simp only [← inner_self_eq_norm_sq (𝕜 := ℂ), g2]
        --> ⊢ Continuous fun s => 6 * ((π * √π)⁻¹ * (g.w + |s| + (g.w + |s|)) ^ (-(5 / 2))) - 2 * (6 * ((π * √π)⁻¹ * (g.w + |s| + (g.w + |t|)) ^ (-(5 / 2)))) + 6 * ((π * √π)⁻¹ * (g.w + |t| + (g.w + |t|)) ^ (-(5 / 2)))
        have c1 : Continuous fun s => (g.w + |s| + (g.w + |s|)) ^ (-(5 / 2) : ℝ) := Continuous.rpow_const (by fun_prop) fun s => .inl (by positivity)
        have c2 : Continuous fun s => (g.w + |s| + (g.w + |t|)) ^ (-(5 / 2) : ℝ) := Continuous.rpow_const (by fun_prop) fun s => .inl (by positivity)
        exact (((c1.const_mul _).const_mul _).sub (((c2.const_mul _).const_mul _).const_mul _)).add_const _
      simpa using this.sqrt.tendsto t)
    refine ((integrableOn_add_rpow_Ioi_of_lt (a := -(5 / 4)) (m := g.w) (by norm_num) (by linarith)).const_mul √(6 * (π * √π)⁻¹)).mono' c.aestronglyMeasurable ?_
    --> ⊢ ∀ᵐ (a : ℝ) ∂volume.restrict (Ioi 0), ‖J (g.H a)‖ ≤ √(6 * (π * √π)⁻¹) * (a + g.w) ^ (-(5 / 4))
    filter_upwards [ae_restrict_mem measurableSet_Ioi] with s (hs : 0 < s)
    --> s : ℝ;  hs : 0 < s  ⊢ ‖J (g.H s)‖ ≤ √(6 * (π * √π)⁻¹) * (s + g.w) ^ (-(5 / 4))
    refine le_of_sq_le_sq ?_ (by positivity)
    --> ⊢ ‖J (g.H s)‖ ^ 2 ≤ (√(6 * (π * √π)⁻¹) * (s + g.w) ^ (-(5 / 4))) ^ 2
    rw [← inner_self_eq_norm_sq (𝕜 := ℂ), g2, mul_pow, sq_sqrt (by positivity), ← rpow_mul_natCast (by positivity), ← mul_assoc, abs_of_pos hs]
    --> ⊢ 6 * (π * √π)⁻¹ * (g.w + s + (g.w + s)) ^ (-(5 / 2)) ≤ 6 * (π * √π)⁻¹ * (s + g.w) ^ (-(5 / 4) * ↑2)
    refine mul_le_mul_of_nonneg_left ?_ (by positivity)
    --> ⊢ (g.w + s + (g.w + s)) ^ (-(5 / 2)) ≤ (s + g.w) ^ (-(5 / 4) * ↑2)
    rw [show -(5 / 4) * ((2:ℕ):ℝ) = -(5 / 2) by norm_num]
    --> ⊢ (g.w + s + (g.w + s)) ^ (-(5 / 2)) ≤ (s + g.w) ^ (-(5 / 2))
    exact rpow_le_rpow_of_nonpos (by positivity) (by linarith) (by norm_num)
  let Ξ := fun g : Gs => ((vol g.w / 2 : ℝ) : ℂ) • ∫ s in Ioi 0, J (g.H s)
  have x1 : ∀ g u, inner ℂ (J u) (Ξ g) = 2 * Sf u g.n := fun g u => by
    --> g : Gs  ⊢ inner ℂ (J u) (Ξ g) = 2 * Sf u g.n
    have : (vol g.w : ℂ) ≠ 0 := by exact_mod_cast (vol_pos g.pos).ne'
    rw [inner_smul_right, ← integral_inner (I g)]; simp only [hJ]; rw [integral_const_mul, heat_int]; push_cast; /-> ⊢ ↑(vol g.w) / 2 * (2 * (2 / ↑(vol g.w) * Sf u g.n)) = 2 * Sf u g.n -/ field_simp
  have x2 : ∀ g h, inner ℂ (Ξ g) (Ξ h) = 2 * (kD g h : ℂ) := fun g h => by
    --> g h : Gs  ⊢ inner ℂ (Ξ g) (Ξ h) = 2 * ↑(kD g h)
    rw [inner_smul_right, ← integral_inner (I h), setIntegral_congr_fun measurableSet_Ioi
      (g := fun s => ((2 * vol g.w * (gs (g.w + h.w + s) h.c g.c / vol (g.w + h.w + s)) : ℝ) : ℂ)), integral_complex_ofReal, integral_const_mul,
      kD, ← d2_eq, ← (pot_eq (add_pos g.pos h.pos) g.c h.c).2]
    --> ⊢ ↑(vol h.w / 2) * ↑(2 * vol g.w * ∫ (a : ℝ) in Ioi 0, gs (g.w + h.w + a) h.c g.c / vol (g.w + h.w + a) ∂volume) = 2 * ↑(vol g.w * vol h.w * (π * ∫ (s : ℝ) in Ioi 0, gs (g.w + h.w + s) h.c g.c / vol (g.w + h.w + s)) / (2 * π))
    · norm_cast; /-> ⊢ vol h.w / 2 * … = 2 * … -/ field_simp
    --> ⊢ EqOn (fun x => inner ℂ (Ξ g) (J (h.H x))) (fun s => ↑(2 * vol g.w * (gs (g.w + h.w + s) h.c g.c / vol (g.w + h.w + s)))) (Ioi 0)
    · intro s (hs : 0 < s)
      --> s : ℝ;  hs : 0 < s
      --> ⊢ (fun x => inner ℂ (Ξ g) (J (h.H x))) s = (fun s => ↑(2 * vol g.w * (gs (g.w + h.w + s) h.c g.c / vol (g.w + h.w + s)))) s
      have b := add_pos h.pos hs
      --> b : 0 < h.w + s
      have := vol_pos b
      --> this : 0 < vol (h.w + s)
      dsimp only
      --> ⊢ inner ℂ (Ξ g) (J (h.H s)) = ↑(2 * vol g.w * (gs (g.w + h.w + s) h.c g.c / vol (g.w + h.w + s)))
      rw [← inner_conj_symm, x1, map_mul, hS.herm, Gs.H, hS.smul, Sf_g, map_ofNat]; norm_cast
      --> ⊢ 2 * ((vol (h.w + |s|))⁻¹ * kS g (h.heat s)) = 2 * vol g.w * (gs (g.w + h.w + s) h.c g.c / vol (g.w + h.w + s))
      rw [kS, gs, d2_eq, show d2 g (h.heat s) = d2 g h from rfl]; simp only [pr, Gs.heat, abs_of_pos hs, vol_mul g.pos b, add_assoc]; /-> ⊢ 2 * ((vol (h.w + s))⁻¹ * (rexp (-d2 g h / (g.w + (h.w + s))) * (vol g.w * vol (h.w + s) / vol (g.w + (h.w + s))))) = 2 * vol g.w * (rexp (-d2 g h / (g.w + (h.w + s))) / vol (g.w + (h.w + s))) -/ field_simp
  have a : inner ℂ (J u) (∑ g ∈ F.support, F g • Ξ g) = 2 * Sf u (fu F) := by
    clear_value Ξ
    simp only [inner_sum, inner_smul_right, x1, hS.fur, ev_def, Finset.mul_sum, mul_left_comm]
  clear_value Ξ
  have b : inner ℂ (∑ g ∈ F.support, F g • Ξ g) (∑ g ∈ F.support, F g • Ξ g) = 2 * ses kD F F := by
    rw [inner_sum]; simp only [sum_inner, inner_smul_right, inner_smul_left, x2, ses_def, Finset.mul_sum]; congr! 2; /-> x✝¹ : Gs;  a✝¹ : x✝¹ ∈ F.support;  x✝ : Gs;  a✝ : x✝ ∈ F.support  ⊢ F x✝¹ * ((starRingEnd ℂ) (F x✝) * (2 * ↑(kD x✝ x✝¹))) = 2 * ((starRingEnd ℂ) (F x✝) * F x✝¹ * ↑(kD x✝ x✝¹)) -/ ring
  have := inner_self_nonneg (𝕜 := ℂ) (x := J u - ∑ g ∈ F.support, F g • Ξ g)
  --> this : 0 ≤ RCLike.re (inner ℂ (J u - ∑ g ∈ F.support, F g • Ξ g) (J u - ∑ g ∈ F.support, F g • Ξ g))
  rw [inner_sub_sub_self, b, hJ, ← inner_conj_symm (∑ g ∈ F.support, F g • Ξ g), a] at this
  --> this : 0 ≤ RCLike.re (2 * Tf u u - 2 * Sf u (fu F) - (starRingEnd ℂ) (2 * Sf u (fu F)) + 2 * ses kD F F)
  rw [hS.re]; simp at this; /-> this : 0 ≤ 2 * (Tf u u).re - 2 * (Sf u (fu F)).re - 2 * (Sf u (fu F)).re + 2 * (ses kD F F).re  ⊢ 2 * (Sf u (fu F)).re - (ses kD F F).re ≤ (Tf u u).re -/ linarith
lemma dual (F u) : 2 * (Sf (fu F) u).re - (ses kD F F).re ≤ (Tf u u).re :=
  dual_abs (H := PiLp 2 fun _ : Fin 3 => L2) (fun u => WithLp.toLp 2 fun i => (pd_dec i u).l2.toLp _)
    (fun u v => by simp only [PiLp.inner_apply, inner_l2, Tf]; ring) F u
end H7
end

noncomputable section
namespace H7
open Finset
abbrev T5 (A : Type) := ℕ → ℕ → ℕ → ℕ → ℕ → A
def S2 (N : ℕ) (f : ℕ → ℕ → ℝ) : ℝ := ∑ a ∈ range N, ∑ b ∈ range N, f a b
def S3 (N : ℕ) (f : ℕ → ℕ → ℕ → ℝ) : ℝ := ∑ a ∈ range N, ∑ b ∈ range N, ∑ c ∈ range N, f a b c
def S4 (N : ℕ) (f : ℕ → ℕ → ℕ → ℕ → ℝ) : ℝ := ∑ a ∈ range N, ∑ b ∈ range N, ∑ c ∈ range N, ∑ d ∈ range N, f a b c d
def S5 (N : ℕ) (f : T5 ℝ) : ℝ := ∑ a ∈ range N, ∑ b ∈ range N, ∑ c ∈ range N, ∑ d ∈ range N, ∑ e ∈ range N, f a b c d e
structure Anti {I A : Type} [Neg A] (t : I → I → I → I → I → A) : Prop where
  s1 : ∀ a b c d e, t b a c d e = -t a b c d e
  s2 : ∀ a b c d e, t a c b d e = -t a b c d e
  s4 : ∀ a b c d e, t a b c e d = -t a b c d e
def OS {A : Type} (N : ℕ) (q : (ℕ → A) → ℝ) (t : T5 A) : ℝ :=
  3 * S4 N (fun b c d e => q fun a => t a b c d e) + 2 * S4 N (fun a b c e => q fun d => t a b c d e)
def PS {A : Type} (N : ℕ) (q : (ℕ → ℕ → A) → ℝ) (t : T5 A) : ℝ :=
  3 * S3 N (fun c d e => q fun a b => t a b c d e) + 6 * S3 N (fun b c e => q fun a d => t a b c d e) +
    S3 N (fun a b c => q fun d e => t a b c d e)
def q1 (M : ℕ) (h : ℕ → ℕ → ℝ) (x : ℕ → ℝ) : ℝ := S2 M fun a b => x a * h a b * x b
def q2 (M : ℕ) (W : ℕ → ℕ → ℕ → ℕ → ℝ) (x : ℕ → ℕ → ℝ) : ℝ := S2 M fun a b => S2 M fun c d => x a b * W a b c d * x c d
def nr (N : ℕ) (t : T5 ℝ) : ℝ := S5 N fun a b c d e => t a b c d e ^ 2
def box (k N : ℕ) : Finset (Fin k → ℕ) := Fintype.piFinset fun _ => range N
lemma box_succ {A : Type} [AddCommMonoid A] (k N) (f : (Fin (k + 1) → ℕ) → A) :
    ∑ s ∈ box (k + 1) N, f s = ∑ a ∈ range N, ∑ s ∈ box k N, f (Matrix.vecCons a s) := by
  rw [← sum_product']; symm
  --> ⊢ ∑ x ∈ range N ×ˢ box k N, f (Matrix.vecCons x.1 x.2) = ∑ s ∈ box (k + 1) N, f s
  refine sum_equiv (Fin.consEquiv fun _ => ℕ) (fun p => ?_) (fun _ _ => rfl)
  --> p : ℕ × (Fin k → ℕ)  ⊢ p ∈ range N ×ˢ box k N ↔ (Fin.consEquiv fun x => ℕ) p ∈ box (k + 1) N
  simp [box, Fin.forall_fin_succ]
lemma box_zero {A : Type} [AddCommMonoid A] (N) (f : (Fin 0 → ℕ) → A) : ∑ s ∈ box 0 N, f s = f ![] := by
  simp [box]; /-> ⊢ f default = f ![] -/ congr
end H7
end

noncomputable section
namespace H7
open MeasureTheory Filter Topology ComplexConjugate
abbrev Cf (k : ℕ) := Fin k → Space
abbrev Fn := Space → ℂ
def ip (a u : Fn) : ℂ := ∫ x, conj (a x) * u x
structure Frame (e : ℕ → Fn) : Prop where
  l2 : ∀ n, MemLp (e n) 2
  par : ∀ u v : Fn, MemLp u 2 → MemLp v 2 → HasSum (fun n => conj (ip (e n) u) * ip (e n) v) (ip u v)
lemma Frame.sq {e} (h : Frame e) {u : Fn} (hu : MemLp u 2) : HasSum (fun n => ‖ip (e n) u‖ ^ 2) (∫ x, ‖u x‖ ^ 2) := by
  have := h.par u u hu hu
  --> this : HasSum (fun n => (starRingEnd ℂ) (ip (e n) u) * ip (e n) u) (ip u u)
  rw [ip.eq_1 u, int_cc] at this; simp only [Complex.conj_mul'] at this; /-> this : HasSum (fun n => ↑‖ip (e n) u‖ ^ 2) ↑(∫ (x : Space), ‖u x‖ ^ 2) -/ exact_mod_cast this

lemma frame_abs {H : Type} [NormedAddCommGroup H] [InnerProductSpace ℂ H] [CompleteSpace H] [TopologicalSpace.SeparableSpace H]
    (M : ℕ) (f : ℕ → H) (hf : ∀ x : ℕ → ℂ, ‖∑ p ∈ Finset.range M, x p • f p‖ ^ 2 ≤ ∑ p ∈ Finset.range M, ‖x p‖ ^ 2) :
    ∃ e : ℕ → H, ∀ u v, HasSum (fun n => inner ℂ u (e n) * inner ℂ (e n) v) (inner ℂ u v - ∑ p ∈ Finset.range M, inner ℂ u (f p) * inner ℂ (f p) v) := by
  let Q : H →L[ℂ] H := 1 - ∑ p ∈ Finset.range M, InnerProductSpace.rankOne ℂ (f p) (f p)
  have hQ : ∀ u v, inner ℂ u (Q v) = inner ℂ u v - ∑ p ∈ Finset.range M, inner ℂ u (f p) * inner ℂ (f p) v := fun u v => by
    --> u v : H  ⊢ inner ℂ u (Q v) = inner ℂ u v - ∑ p ∈ Finset.range M, inner ℂ u (f p) * inner ℂ (f p) v
    simp [Q, inner_sub_right, inner_sum, inner_smul_right, mul_comm]
  have Q0 : 0 ≤ Q := by
    rw [ContinuousLinearMap.nonneg_iff_isPositive]
    --> ⊢ Q.IsPositive
    refine ⟨fun u v => ?_, fun u => ?_⟩
    --> u v : H  ⊢ inner ℂ (↑Q u) v = inner ℂ u (↑Q v)
    · change inner ℂ (Q u) v = inner ℂ u (Q v)
      rw [← inner_conj_symm, hQ, hQ]; /-> ⊢ (starRingEnd ℂ) (inner ℂ v u - ∑ p ∈ Finset.range M, inner ℂ v (f p) * inner ℂ (f p) u) = inner ℂ u v - ∑ p ∈ Finset.range M, inner ℂ u (f p) * inner ℂ (f p) v -/ simp [mul_comm]
    --> u : H  ⊢ 0 ≤ Q.reApplyInnerSelf u
    · have e : ∑ p ∈ Finset.range M, inner ℂ u (f p) * inner ℂ (f p) u = (∑ p ∈ Finset.range M, ‖inner ℂ (f p) u‖ ^ 2 : ℝ) := by
        push_cast; /-> ⊢ ∑ p ∈ Finset.range M, inner ℂ u (f p) * inner ℂ (f p) u = ∑ x ∈ Finset.range M, ↑‖inner ℂ (f x) u‖ ^ 2 -/ simp only [← Complex.conj_mul', inner_conj_symm]
      have a := norm_sub_sq (𝕜 := ℂ) u (∑ p ∈ Finset.range M, inner ℂ (f p) u • f p)
      --> a : ‖u - ∑ p ∈ Finset.range M, inner ℂ (f p) u • f p‖ ^ 2 = ‖u‖ ^ 2 - 2 * RCLike.re (inner ℂ u (∑ p ∈ Finset.range M, inner ℂ (f p) u • f p)) + ‖∑ p ∈ Finset.range M, inner ℂ (f p) u • f p‖ ^ 2
      simp only [inner_sum, inner_smul_right, mul_comm (inner ℂ (f _) u), e] at a
      --> a : … = ‖u‖ ^ 2 - 2 * RCLike.re ↑(∑ p ∈ Finset.range M, ‖inner ℂ (f p) u‖ ^ 2) + …
      rw [ContinuousLinearMap.reApplyInnerSelf, inner_re_symm, hQ, e, map_sub, inner_self_eq_norm_sq]
      --> ⊢ 0 ≤ ‖u‖ ^ 2 - RCLike.re ↑(∑ p ∈ Finset.range M, ‖inner ℂ (f p) u‖ ^ 2)
      simp only [RCLike.re_to_complex, Complex.ofReal_re] at a ⊢
      --> a : … = ‖u‖ ^ 2 - 2 * ∑ p ∈ Finset.range M, ‖inner ℂ (f p) u‖ ^ 2 + …
      --> ⊢ 0 ≤ ‖u‖ ^ 2 - ∑ p ∈ Finset.range M, ‖inner ℂ (f p) u‖ ^ 2
      linarith [hf fun p => inner ℂ (f p) u, sq_nonneg ‖u - ∑ p ∈ Finset.range M, inner ℂ (f p) u • f p‖]
  obtain ⟨B, hB⟩ := CStarAlgebra.nonneg_iff_eq_star_mul_self.1 Q0
  --> B : H →L[ℂ] H;  hB : Q = star B * B
  obtain ⟨w, b, -⟩ := exists_hilbertBasis ℂ H
  --> w : Set H;  b : HilbertBasis ↑w ℂ H
  have : Countable w := Pairwise.countable_of_isOpen_disjoint (s := fun i => Metric.ball (b i) (1 / 2)) (fun i j ne => Metric.ball_disjoint_ball (by
    --> i j : ↑w;  ne : i ≠ j  ⊢ 1 / 2 + 1 / 2 ≤ dist (b i) (b j)
    have := norm_sub_sq (𝕜 := ℂ) (b i) (b j)
    --> this : ‖b i - b j‖ ^ 2 = ‖b i‖ ^ 2 - 2 * RCLike.re (inner ℂ (b i) (b j)) + ‖b j‖ ^ 2
    rw [b.orthonormal.2 ne, b.orthonormal.1, b.orthonormal.1] at this; simp at this
    --> this : ‖b i - b j‖ ^ 2 = 1 + 1
    rw [dist_eq_norm]; nlinarith [norm_nonneg (b i - b j)])) (fun _ => Metric.isOpen_ball) (fun _ => by simp)
  obtain ⟨ι, hι⟩ := Countable.exists_injective_nat w
  --> ι : ↑w → ℕ;  hι : Function.Injective ι
  refine ⟨Function.extend ι (fun i => B.adjoint (b i)) 0, fun u v => ?_⟩
  --> u v : H
  --> ⊢ HasSum (fun n => inner ℂ u (Function.extend ι (fun i => (ContinuousLinearMap.adjoint B) (b i)) 0 n) * inner ℂ (Function.extend ι (fun i => (ContinuousLinearMap.adjoint B) (b i)) 0 n) v) …
  rw [← hι.hasSum_iff fun n hn => by rw [Function.extend_apply' _ _ _ hn]; simp, ← hQ, hB]
  --> ⊢ HasSum (… ∘ ι) (inner ℂ u ((star B * B) v))
  simpa [Function.comp_def, hι.extend_apply, ContinuousLinearMap.star_eq_adjoint, ContinuousLinearMap.adjoint_inner_left, ContinuousLinearMap.adjoint_inner_right]
    using b.hasSum_inner_mul_inner (B u) (B v)

lemma frame_ex (M : ℕ) (f : ℕ → NS) (hf : ∀ x : ℕ → ℂ, (Sf (∑ p ∈ Finset.range M, x p • f p) (∑ p ∈ Finset.range M, x p • f p)).re ≤ ∑ p ∈ Finset.range M, ‖x p‖ ^ 2) :
    ∃ e, Frame e ∧ ∀ p < M, e p = (f p).1 := by
  have : Fact ((2 : ENNReal) ≠ ⊤) := ⟨by simp⟩
  obtain ⟨e, he⟩ := frame_abs (H := L2) M (fun p => (ns_dec (f p)).l2.toLp _) (fun x => by
    --> x : ℕ → ℂ  ⊢ ‖∑ p ∈ Finset.range M, x p • MemLp.toLp ↑(f p) ⋯‖ ^ 2 ≤ ∑ p ∈ Finset.range M, ‖x p‖ ^ 2
    refine le_of_eq_of_le ?_ (hf x)
    --> ⊢ … = (Sf (∑ p ∈ Finset.range M, x p • f p) (∑ p ∈ Finset.range M, x p • f p)).re
    rw [← inner_self_eq_norm_sq (𝕜 := ℂ), inner_sum, hS.sum]
    --> ⊢ RCLike.re (∑ i ∈ Finset.range M, inner ℂ (∑ p ∈ Finset.range M, x p • MemLp.toLp ↑(f p) ⋯) (x i • MemLp.toLp ↑(f i) ⋯)) = (∑ i ∈ Finset.range M, Sf (∑ p ∈ Finset.range M, x p • f p) (x i • f i)).re
    simp only [sum_inner, inner_smul_left, inner_smul_right, inner_l2, hS.smul]; simp only [hS.suml, hS.smull]; /-> ⊢ RCLike.re (∑ x_1 ∈ Finset.range M, x x_1 * ∑ x_2 ∈ Finset.range M, (starRingEnd ℂ) (x x_2) * ∫ (x : Space), (starRingEnd ℂ) (↑(f x_2) x) * ↑(f x_1) x) = (∑ x_1 ∈ Finset.range M, x x_1 * ∑ x_2 ∈ Finset.range M, (starRingEnd ℂ) (x x_2) * Sf (f x_2) (f x_1)).re -/ rfl)
  --> e : ℕ → ↥L2
  --> he : ∀ (u v : ↥L2), HasSum (fun n => inner ℂ u (e n) * inner ℂ (e n) v) (inner ℂ u v - ∑ p ∈ Finset.range M, inner ℂ u (MemLp.toLp ↑(f p) ⋯) * inner ℂ (MemLp.toLp ↑(f p) ⋯) v)
  refine ⟨fun n => if n < M then (f n).1 else e (n - M), ⟨fun n => ?_, fun u v hu hv => ?_⟩, fun p hp => if_pos hp⟩
  --> n : ℕ  ⊢ MemLp (if n < M then ↑(f n) else ↑↑(e (n - M))) 2 volume
  · split_ifs; /-> h✝ : n < M  ⊢ MemLp (↑(f n)) 2 volume -/ exacts [(ns_dec _).l2, Lp.memLp _]
  --> u v : Fn;  hu : MemLp u 2 volume;  hv : MemLp v 2 volume
  --> ⊢ HasSum (fun n => (starRingEnd ℂ) (ip (if n < M then ↑(f n) else ↑↑(e (n - M))) u) * ip (if n < M then ↑(f n) else ↑↑(e (n - M))) v) (ip u v)
  · have k : ∀ (g : L2) {u : Fn} (hu : MemLp u 2), inner ℂ g (hu.toLp u) = ip g u := fun g u hu => by
      --> hu✝ : MemLp u✝ 2 volume;  g : ↥L2  ⊢ inner ℂ g (MemLp.toLp u hu) = ip (↑↑g) u
      rw [ip, ← inner_l2 (Lp.memLp g) hu, Lp.toLp_coeFn]
    have := he (hu.toLp u) (hv.toLp v)
    --> this : HasSum (fun n => inner ℂ (MemLp.toLp u hu) (e n) * inner ℂ (e n) (MemLp.toLp v hv)) (inner ℂ (MemLp.toLp u hu) (MemLp.toLp v hv) - ∑ p ∈ Finset.range M, inner ℂ (MemLp.toLp u hu) (MemLp.toLp ↑(f p) ⋯) * inner ℂ (MemLp.toLp ↑(f p) ⋯) (MemLp.toLp v hv))
    rw [inner_l2] at this
    --> this : HasSum … ((∫ (x : Space), (starRingEnd ℂ) (u x) * v x) - …)
    simp only [← inner_conj_symm (hu.toLp u), inner_l2] at this; simp only [k] at this
    --> this : HasSum (fun n => (starRingEnd ℂ) (ip (↑↑(e n)) u) * ip (↑↑(e n)) v) (… - ∑ x ∈ Finset.range M, (starRingEnd ℂ) (∫ (x_1 : Space), (starRingEnd ℂ) (↑(f x) x_1) * u x_1) * ∫ (x_1 : Space), (starRingEnd ℂ) (↑(f x) x_1) * v x_1)
    rw [← hasSum_nat_add_iff' M, Finset.sum_congr rfl fun p hp => by rw [if_pos (Finset.mem_range.1 hp)]]
    --> ⊢ HasSum (fun n => (starRingEnd ℂ) (ip (if n + M < M then ↑(f (n + M)) else ↑↑(e (n + M - M))) u) * ip (if n + M < M then ↑(f (n + M)) else ↑↑(e (n + M - M))) v) (ip u v - ∑ p ∈ Finset.range M, (starRingEnd ℂ) (ip (↑(f p)) u) * ip (↑(f p)) v)
    simpa [ip] using this

def CS {X : Type} [TopologicalSpace X] (F : X → ℂ) : Prop := Continuous F ∧ HasCompactSupport F
def co {k} (F : Cf k → ℂ) (a : Fin k → Fn) : ℂ := ∫ x, (∏ i, conj (a i (x i))) * F x
lemma co_int {k} {F : Cf k → ℂ} (h : CS F) {a : Fin k → Fn} (ha : ∀ i, MemLp (a i) 2) : LocallyIntegrable (fun x : Cf k => ∏ i, conj (a i (x i))) := by
  intro x
  --> x : Cf k  ⊢ IntegrableAtFilter (fun x => ∏ i, (starRingEnd ℂ) (a i (x i))) (𝓝 x) volume
  refine ⟨Set.univ.pi fun i => Metric.closedBall (x i) 1, set_pi_mem_nhds Set.finite_univ fun i _ => Metric.closedBall_mem_nhds _ one_pos, ?_⟩
  --> ⊢ IntegrableOn … (Set.univ.pi fun i => Metric.closedBall (x i) 1) volume
  rw [IntegrableOn, volume_pi, Measure.restrict_pi_pi]
  --> ⊢ Integrable … (Measure.pi fun i => volume.restrict (Metric.closedBall (x i) 1))
  exact Integrable.fintype_prod (f := fun i y => conj (a i y)) fun i => ((ha i).star.locallyIntegrable one_le_two).integrableOn_isCompact (isCompact_closedBall _ _)
def ins {k} (j : Fin (k + 1)) (p : Space × Cf k) : Cf (k + 1) := j.insertNth p.1 p.2
lemma CS.ins {k} {F : Cf (k + 1) → ℂ} (h : CS F) (j) : CS fun p => F (ins j p) := by
  let e : Space × Cf k ≃ₜ Cf (k + 1) := ⟨Fin.insertNthEquiv (fun _ => Space) j, continuous_fst.finInsertNth (A := fun _ => Space) j continuous_snd,
    (continuous_apply j).prodMk (continuous_pi fun i => continuous_apply _)⟩
  exact ⟨h.1.comp e.continuous, h.2.comp_homeomorph e⟩
lemma CS.right {X Y : Type} [TopologicalSpace X] [TopologicalSpace Y] [T2Space Y] {F : X × Y → ℂ} (h : CS F) (x : X) : CS fun y => F (x, y) :=
  ⟨h.1.comp (by fun_prop), .intro (h.2.image continuous_snd) fun y hy => image_eq_zero_of_notMem_tsupport fun k => hy ⟨_, k, rfl⟩⟩
lemma CS.co {X : Type} [TopologicalSpace X] [T2Space X] {k} {F : X × Cf k → ℂ} (h : CS F) {a : Fin k → Fn} (ha : ∀ i, MemLp (a i) 2) :
    CS fun x => co (fun y => F (x, y)) a := by
  constructor
  --> ⊢ Continuous[inst✝¹, _] fun x => H7.co (fun y => F (x, y)) a
  · rw [← continuousOn_univ]
    --> ⊢ ContinuousOn (fun x => H7.co (fun y => F (x, y)) a) Set.univ
    exact continuousOn_integral_bilinear_of_locally_integrable_of_compact_support (ContinuousLinearMap.mul ℝ ℂ) (f := fun x y => F (x, y))
      (h.2.image continuous_snd) h.1.continuousOn (fun x y _ hy => image_eq_zero_of_notMem_tsupport fun k => hy ⟨_, k, rfl⟩)
      ((co_int (F := 0) ⟨continuous_const, .zero⟩ ha).integrableOn_isCompact (h.2.image continuous_snd))
  --> ⊢ HasCompactSupport fun x => H7.co (fun y => F (x, y)) a
  · refine .intro (h.2.image continuous_fst) fun x hx => ?_
    --> x : X;  hx : x ∉ Prod.fst '' tsupport F  ⊢ H7.co (fun y => F (x, y)) a = 0
    have : ∀ y, F (x, y) = 0 := fun y => image_eq_zero_of_notMem_tsupport fun k => hx ⟨_, k, rfl⟩
    simp [H7.co, this]
lemma ins_mp {k} (j : Fin (k + 1)) : MeasurePreserving (ins j) := (volume_preserving_piFinSuccAbove (fun _ => Space) j).symm
lemma mp_int {X Y A : Type} [MeasureSpace X] [MeasureSpace Y] [NormedAddCommGroup A] [NormedSpace ℝ A] {g : X → Y} (h : MeasurePreserving g) {f : Y → A} (hf : Integrable f) :
    ∫ y, f y = ∫ x, f (g x) := by
  rw [← h.map_eq] at hf ⊢; /-> hf : Integrable f (Measure.map g volume)  ⊢ ∫ (y : Y), f y ∂Measure.map g volume = ∫ (x : X), f (g x) -/ exact integral_map h.measurable.aemeasurable hf.1
def sl {k} (F : Cf (k + 1) → ℂ) (j : Fin (k + 1)) (a : Fin k → Fn) : Fn := fun x => co (fun y => F (ins j (x, y))) a
lemma co_ins {k} {F : Cf (k + 1) → ℂ} (h : CS F) (j : Fin (k + 1)) {b : Fn} (hb : MemLp b 2) {a : Fin k → Fn} (ha : ∀ i, MemLp (a i) 2) :
    co F (j.insertNth b a) = ip b (sl F j a) := by
  have I := (co_int h (a := j.insertNth b a) (j.forall_iff_succAbove.2 ⟨by simpa, by simpa⟩)).integrable_smul_right_of_hasCompactSupport h.1 h.2
  --> I : Integrable (fun x => (∏ i, (starRingEnd ℂ) (j.insertNth b a i (x i))) • F x) volume
  refine (mp_int (ins_mp j) I).trans ((integral_prod _ ((ins_mp j).integrable_comp_of_integrable I)).trans ?_)
  --> ⊢ ∫ (x : Space) (y : Cf k), ((fun x => (∏ i, (starRingEnd ℂ) (j.insertNth b a i (x i))) • F x) ∘ ins j) (x, y) = ip b (sl F j a)
  simp only [ip, sl, co, ← integral_const_mul, Function.comp, Fin.prod_univ_succAbove _ j]
  --> ⊢ ∫ (x : Space) (y : Cf k), ((starRingEnd ℂ) (j.insertNth b a j (ins j (x, y) j)) * ∏ i, (starRingEnd ℂ) (j.insertNth b a (j.succAbove i) (ins j (x, y) (j.succAbove i)))) • F (ins j (x, y)) = ∫ (x : Space) (a_1 : Cf k), (starRingEnd ℂ) (b x) * ((∏ i, (starRingEnd ℂ) (a i (a_1 i))) * F (ins j (x, a_1)))
  simp [ins, mul_assoc]
lemma CS.dec {E : Type} [NormedAddCommGroup E] {F : E → ℂ} (h : CS F) : Dec F := .of_cs h.1 h.2
lemma hasSum_int {X ι : Type} [MeasureSpace X] [Countable ι] {f : ι → X → ℝ} {g : X → ℝ} (hm : ∀ i, Measurable (f i)) (h0 : ∀ i x, 0 ≤ f i x)
    (hg : Integrable g) (h : ∀ x, HasSum (f · x) (g x)) : HasSum (fun i => ∫ x, f i x) (∫ x, g x) :=
  hasSum_integral_of_dominated_convergence f (fun i => (hm i).aestronglyMeasurable) (fun i => ae_of_all _ fun x => (Real.norm_of_nonneg (h0 i x)).le)
    (ae_of_all _ fun x => (h x).summable) (by simpa only [(h _).tsum_eq] using hg) (ae_of_all _ h)
lemma Frame.pi {e} (he : Frame e) {k} {F : Cf k → ℂ} (h : CS F) : HasSum (fun s : Fin k → ℕ => ‖co F fun i => e (s i)‖ ^ 2) (∫ x, ‖F x‖ ^ 2) := by
  induction k with
  --> F : Cf 0 → ℂ  ⊢ HasSum (fun s => ‖co F fun i => e (s i)‖ ^ 2) (∫ (x : Cf 0), ‖F x‖ ^ 2)
  | zero => simpa [co, Measure.volume_pi_eq_dirac (α := fun _ : Fin 0 => Space) default] using hasSum_unique fun _ : Fin 0 → ℕ => ‖F default‖ ^ 2
  | succ k ih =>
    --> ih : ∀ {F : Cf k → ℂ}, CS F → HasSum (fun s => ‖co F fun i => e (s i)‖ ^ 2) (∫ (x : Cf k), ‖F x‖ ^ 2)
    --> F : Cf (k + 1) → ℂ  ⊢ HasSum (fun s => ‖co F fun i => e (s i)‖ ^ 2) (∫ (x : Cf (k + 1)), ‖F x‖ ^ 2)
    have I := h.dec.norm.sq.int
    --> I : Integrable (fun x => ‖F x‖ ^ 2) volume
    have I2 := (ins_mp 0).integrable_comp_of_integrable I
    --> I2 : Integrable ((fun x => ‖F x‖ ^ 2) ∘ ins 0) volume
    have c : ∀ s : Fin k → ℕ, CS (sl F 0 fun i => e (s i)) := fun s => (h.ins 0).co fun i => he.l2 _
    have h1 := hasSum_int (f := fun (s : Fin k → ℕ) x => ‖sl F 0 (fun i => e (s i)) x‖ ^ 2) (fun s => ((c s).1.norm.pow 2).measurable) (fun _ _ => sq_nonneg _)
      I2.integral_prod_left fun x => ih ((h.ins 0).right x)
    --> h1 : HasSum (fun i => ∫ (x : Space), ‖sl F 0 (fun i_1 => e (i i_1)) x‖ ^ 2) (∫ (x : Space) (y : Cf k), ((fun x => ‖F x‖ ^ 2) ∘ ins 0) (x, y))
    rw [← integral_prod _ I2] at h1
    --> h1 : HasSum … (∫ (z : Space × Cf k), ((fun x => ‖F x‖ ^ 2) ∘ ins 0) z ∂volume.prod volume)
    have h2 := fun s => he.sq (c s).dec.l2
    --> h2 : ∀ (s : Fin k → ℕ), HasSum (fun n => ‖ip (e n) (sl F 0 fun i => e (s i))‖ ^ 2) (∫ (x : Space), ‖sl F 0 (fun i => e (s i)) x‖ ^ 2)
    have h3 : Summable fun p : (Fin k → ℕ) × ℕ => ‖ip (e p.2) (sl F 0 fun i => e (p.1 i))‖ ^ 2 :=
      (summable_prod_of_nonneg fun _ => sq_nonneg _).2 ⟨fun s => (h2 s).summable, by simpa only [(h2 _).tsum_eq] using h1.summable⟩
    have h4 := h3.hasSum
    --> h4 : HasSum (fun p => ‖ip (e p.2) (sl F 0 fun i => e (p.1 i))‖ ^ 2) (∑' (b : (Fin k → ℕ) × ℕ), ‖ip (e b.2) (sl F 0 fun i => e (b.1 i))‖ ^ 2)
    rw [(h4.prod_fiberwise h2).unique h1] at h4
    --> h4 : HasSum … (∫ (z : Space × Cf k), ((fun x => ‖F x‖ ^ 2) ∘ ins 0) z ∂volume.prod volume)
    rw [mp_int (ins_mp 0) I, ← ((Equiv.prodComm _ _).trans (Fin.consEquiv fun _ : Fin (k + 1) => ℕ)).hasSum_iff]
    --> ⊢ HasSum (… ∘ ⇑((Equiv.prodComm (Fin k → ℕ) ℕ).trans (Fin.consEquiv fun x => ℕ))) (∫ (x : Space × Cf k), ‖F (ins 0 x)‖ ^ 2)
    refine h4.congr_fun fun p => ?_
    --> p : (Fin k → ℕ) × ℕ  ⊢ … p = ‖ip (e p.2) (sl F 0 fun i => e (p.1 i))‖ ^ 2
    rw [← co_ins h 0 (he.l2 _) fun i => he.l2 _, Function.comp]; congr 3; funext i; /-> i : Fin (k + 1)  ⊢ e (… p i) = Fin.insertNth 0 (e p.2) (fun i => e (p.1 i)) i -/ cases i using Fin.cases <;> simp
lemma Frame.wt {e} (he : Frame e) {X : Type} [TopologicalSpace X] [T2Space X] [MeasureSpace X] [OpensMeasurableSpace X] [SFinite (volume : Measure X)] {k} {F : X × Cf k → ℂ} (h : CS F)
    {w : X → ℝ} (hw : Measurable w) (h0 : ∀ x, 0 ≤ w x) (I : Integrable fun p => w p.1 * ‖F p‖ ^ 2) :
    Tendsto (fun N => ∑ s ∈ box k N, ∫ x, w x * ‖co (fun y => F (x, y)) fun i => e (s i)‖ ^ 2) atTop (𝓝 (∫ p, w p.1 * ‖F p‖ ^ 2)) := by
  have h1 := hasSum_int (f := fun (s : Fin k → ℕ) x => w x * ‖co (fun y => F (x, y)) fun i => e (s i)‖ ^ 2)
    (fun s => hw.mul ((h.co fun i => he.l2 _).1.norm.pow 2).measurable) (fun _ x => mul_nonneg (h0 x) (sq_nonneg _))
    I.integral_prod_left fun x => by simp only [integral_const_mul]; /-> x : X  ⊢ HasSum (fun x_1 => w x * ‖co (fun y => F (x, y)) fun i => e (x_1 i)‖ ^ 2) (w x * ∫ (a : Cf k), ‖F (x, a)‖ ^ 2) -/ exact (he.pi (h.right x)).mul_left _
  --> h1 : HasSum (fun i => ∫ (x : X), w x * ‖co (fun y => F (x, y)) fun i_1 => e (i i_1)‖ ^ 2) (∫ (x : X) (y : Cf k), w (x, y).1 * ‖F (x, y)‖ ^ 2)
  rw [← integral_prod _ I] at h1
  --> h1 : HasSum … (∫ (z : X × Cf k), w z.1 * ‖F z‖ ^ 2 ∂volume.prod volume)
  have h2 : Tendsto (fun t : Finset (Fin k → ℕ) => ∑ s ∈ t, ∫ x, w x * ‖co (fun y => F (x, y)) fun i => e (s i)‖ ^ 2) atTop (𝓝 (∫ p, w p.1 * ‖F p‖ ^ 2)) := h1
  refine h2.comp (f := box k) (tendsto_atTop_finset_of_monotone (fun a b ab => Fintype.piFinset_subset _ _ fun _ => Finset.range_mono ab) fun s => ⟨Finset.univ.sup s + 1, ?_⟩)
  --> s : Fin k → ℕ  ⊢ s ∈ box k (Finset.univ.sup s + 1)
  simp only [box, Fintype.mem_piFinset, Finset.mem_range, Nat.lt_succ_iff]; /-> ⊢ ∀ (a : Fin k), s a ≤ Finset.univ.sup s -/ exact fun i => Finset.le_sup (Finset.mem_univ i)

lemma line_at {E : Type} [NormedAddCommGroup E] [NormedSpace ℝ E] {F F' : E → ℂ} {v : E} (h : ∀ x, HasLineDerivAt ℝ F (F' x) x v) (x) (s : ℝ) :
    HasDerivAt (fun t : ℝ => F (x + t • v)) (F' (x + s • v)) s := by
  have := HasDerivAt.comp_sub_const s s (f := fun t : ℝ => F (x + s • v + t • v)) (by rw [sub_self]; /-> ⊢ HasDerivAt (fun t => F (x + s • v + t • v)) ?m.58 0 -/ exact h _)
  --> this : HasDerivAt (fun x_1 => F (x + s • v + (x_1 - s) • v)) (F' (x + s • v)) s
  simpa [add_assoc, ← add_smul] using this
lemma sl_pd {k} {F F' : Cf (k + 1) → ℂ} (h : CS F) (h' : CS F') (j i) (hd : ∀ x, HasLineDerivAt ℝ F (F' x) x (Pi.single j (ee i)))
    {a : Fin k → Fn} (ha : ∀ i, MemLp (a i) 2) : PD i (sl F j a) (sl F' j a) := by
  intro x
  --> x : Space  ⊢ HasDerivAt (fun t => sl F j a (x + t • ee i)) (sl F' j a x) 0
  have L := co_int ((h.ins j).right x) ha
  --> L : LocallyIntegrable (fun x => ∏ i, (starRingEnd ℂ) (a i (x i))) volume
  have I := fun {G : Cf (k + 1) → ℂ} (h : CS G) x => L.integrable_smul_right_of_hasCompactSupport ((h.ins j).right x).1 ((h.ins j).right x).2
  --> I : ∀ {G : Cf (k + 1) → ℂ}, CS G → ∀ (x : Space), Integrable (fun x_1 => (∏ i, (starRingEnd ℂ) (a i (x_1 i))) • G (ins j (x, x_1))) volume
  obtain ⟨C, hC⟩ := h'.dec.bd
  --> C : ℝ;  hC : ∀ (x : Cf (k + 1)), ‖F' x‖ ≤ C
  have K := (h'.ins j).2.image continuous_snd
  --> K : IsCompact (Prod.snd '' tsupport fun p => F' (ins j p))
  have := (hasDerivAt_integral_of_dominated_loc_of_deriv_le (x₀ := (0:ℝ)) (μ := volume) univ_mem
    (F := fun t y => (∏ i, conj (a i (y i))) * F (ins j (x + t • ee i, y))) (F' := fun t y => (∏ i, conj (a i (y i))) * F' (ins j (x + t • ee i, y)))
    (Eventually.of_forall fun t => (I h _).1) (I h _) (I h' _).1 (ae_of_all _ fun y t _ => ?_)
    (IntegrableOn.integrable_indicator ((L.integrableOn_isCompact K).norm.mul_const C) K.measurableSet) (ae_of_all _ fun y t _ => ?_)).2
  --> this : HasDerivAt (fun n => ∫ (a_1 : Cf k), (∏ i, (starRingEnd ℂ) (a i (a_1 i))) * F (ins j (x + n • ee i, a_1))) (∫ (a_1 : Cf k), (∏ i, (starRingEnd ℂ) (a i (a_1 i))) * F' (ins j (x + 0 • ee i, a_1))) 0
  · simpa [sl, co] using this
  --> y : Cf k;  t : ℝ;  x✝ : t ∈ Set.univ
  --> ⊢ ‖(∏ i, (starRingEnd ℂ) (a i (y i))) * F' (ins j (x + t • ee i, y))‖ ≤ (Prod.snd '' tsupport fun p => F' (ins j p)).indicator (fun x => ‖∏ i, (starRingEnd ℂ) (a i (x i))‖ * C) y
  · by_cases hy : y ∈ Prod.snd '' tsupport fun p => F' (ins j p)
    --> hy : y ∈ Prod.snd '' tsupport fun p => F' (ins j p)
    · rw [Set.indicator_of_mem hy, norm_mul]; gcongr; /-> ⊢ ‖F' (ins j (x + t • ee i, y))‖ ≤ C -/ exact hC _
    --> hy : y ∉ Prod.snd '' tsupport fun p => F' (ins j p)
    · rw [Set.indicator_of_notMem hy, image_eq_zero_of_notMem_tsupport (f := fun p => F' (ins j p)) fun k => hy ⟨_, k, rfl⟩]; /-> ⊢ ‖(∏ i, (starRingEnd ℂ) (a i (y i))) * 0‖ ≤ 0 -/ simp
  --> y : Cf k;  t : ℝ;  x✝ : t ∈ Set.univ
  --> ⊢ HasDerivAt (fun x_1 => (∏ i, (starRingEnd ℂ) (a i (y i))) * F (ins j (x + x_1 • ee i, y))) ((∏ i, (starRingEnd ℂ) (a i (y i))) * F' (ins j (x + t • ee i, y))) t
  · have e : ∀ t : ℝ, ins j (x + t • ee i, y) = ins j (x, y) + t • (Pi.single j (ee i) : Cf (k + 1)) := fun t =>
      funext (j.forall_iff_succAbove.2 (by simp [ins]))
    simp only [e]; /-> ⊢ HasDerivAt (fun x_1 => (∏ i, (starRingEnd ℂ) (a i (y i))) * F (ins j (x, y) + x_1 • Pi.single j (ee i))) ((∏ i, (starRingEnd ℂ) (a i (y i))) * F' (ins j (x, y) + t • Pi.single j (ee i))) t -/ exact (line_at hd _ t).const_mul _

def PDec (F : Cf 5 → ℂ) : Prop := Continuous F ∧ ∃ ρ : Space → ℝ, Dec ρ ∧ ∃ C, ∀ x, ‖F x‖ ≤ C * ∏ i, ρ (x i)
lemma CS.pdec {F : Cf 5 → ℂ} (h : CS F) : PDec F := by
  have p : ∀ x : Cf 5, 0 < ∏ i, gs 1 0 (x i) := fun x => Finset.prod_pos fun _ _ => gs_pos _ _ _
  obtain ⟨C, hC⟩ := Continuous.bounded_above_of_compact_support (f := fun x => (∏ i, gs 1 0 (x i))⁻¹ * ‖F x‖)
    ((Continuous.inv₀ (by fun_prop) fun x => (p x).ne').mul h.1.norm) h.2.norm.mul_left
  --> C : ℝ;  hC : ∀ (x : Cf 5), ‖(∏ i, gs 1 0 (x i))⁻¹ * ‖F x‖‖ ≤ C
  exact ⟨h.1, _, gs_dec one_pos 0, C, fun x => (inv_mul_le_iff₀' (p x)).1 ((le_abs_self _).trans (hC x))⟩
def ins2 (i : Fin 5) (j : Fin 4) (p : (Space × Space) × Cf 3) : Cf 5 := ins i (p.1.1, ins j (p.1.2, p.2))
lemma ins2_mp (i j) : MeasurePreserving (ins2 i j) :=
  (ins_mp i).comp (((MeasurePreserving.id volume).prod (ins_mp j)).comp (measurePreserving_prodAssoc volume volume volume))
lemma CS.ins2 {F : Cf 5 → ℂ} (h : CS F) (i j) : CS fun p => F (ins2 i j p) := by
  let e : Space × Cf 3 ≃ₜ Cf 4 := ⟨Fin.insertNthEquiv (fun _ => Space) j, continuous_fst.finInsertNth (A := fun _ => Space) j continuous_snd,
    (continuous_apply j).prodMk (continuous_pi fun i => continuous_apply _)⟩
  let e2 := (Homeomorph.prodAssoc Space Space (Cf 3)).trans ((Homeomorph.refl Space).prodCongr e)
  exact ⟨(h.ins i).1.comp e2.continuous, (h.ins i).2.comp_homeomorph e2⟩
lemma pair_int {f g : Space → ℝ} (hf : Dec f) (hg : Dec g) : Integrable fun p : Space × Space => ‖p.1 - p.2‖⁻¹ * (f p.1 * g p.2) := by
  obtain ⟨k, k1, k0, k2⟩ := inv2_le
  --> k : Space → ℝ;  k1 : Integrable k volume;  k0 : ∀ (x : Space), 0 ≤ k x
  --> k2 : ∀ (x : Space), ‖x‖⁻¹ ^ 2 ≤ k x + 1
  obtain ⟨C, hC⟩ := hf.bd
  --> C : ℝ;  hC : ∀ (x : Space), ‖f x‖ ≤ C
  have := hf.1; have := hg.1
  --> this✝ : Continuous f;  this : Continuous g
  refine (((hg.int.norm.convolution_integrand (ContinuousLinearMap.mul ℝ ℝ) k1).const_mul C).add (hf.int.norm.mul_prod hg.int.norm)).mono'
    (Measurable.aestronglyMeasurable (by fun_prop)) (ae_of_all _ fun p => ?_)
  --> p : Space × Space
  --> ⊢ ‖‖p.1 - p.2‖⁻¹ * (f p.1 * g p.2)‖ ≤ ((fun x => C * ((ContinuousLinearMap.mul ℝ ℝ) ‖g x.2‖) (k (x.1 - x.2))) + fun z => ‖f z.1‖ * ‖g z.2‖) p
  have a : ‖p.1 - p.2‖⁻¹ ≤ k (p.1 - p.2) + 1 := by nlinarith [k2 (p.1 - p.2), k0 (p.1 - p.2), sq_nonneg (‖p.1 - p.2‖⁻¹ - 1)]
  have b := mul_le_mul_of_nonneg_right a (mul_nonneg (norm_nonneg (f p.1)) (norm_nonneg (g p.2)))
  --> b : ‖p.1 - p.2‖⁻¹ * (‖f p.1‖ * ‖g p.2‖) ≤ (k (p.1 - p.2) + 1) * (‖f p.1‖ * ‖g p.2‖)
  have c := mul_le_mul_of_nonneg_right (hC p.1) (mul_nonneg (k0 (p.1 - p.2)) (norm_nonneg (g p.2)))
  --> c : ‖f p.1‖ * (k (p.1 - p.2) * ‖g p.2‖) ≤ C * (k (p.1 - p.2) * ‖g p.2‖)
  simp only [norm_mul, norm_inv, norm_norm, Pi.add_apply, ContinuousLinearMap.mul_apply']; /-> ⊢ ‖p.1 - p.2‖⁻¹ * (‖f p.1‖ * ‖g p.2‖) ≤ C * (‖g p.2‖ * k (p.1 - p.2)) + ‖f p.1‖ * ‖g p.2‖ -/ linarith
lemma ins_emb {k} (j : Fin (k + 1)) : MeasurableEmbedding (ins j) := (MeasurableEquiv.piFinSuccAbove (fun _ => Space) j).symm.measurableEmbedding
lemma ins2_emb (i j) : MeasurableEmbedding (ins2 i j) :=
  (ins_emb i).comp ((MeasurableEmbedding.id.prodMap (ins_emb j)).comp MeasurableEquiv.prodAssoc.measurableEmbedding)
lemma prod1 {w} (hw : Wt w) (i : Fin 5) {f : Fin 5 → Space → ℂ} (h : ∀ i, Dec (f i)) : Integrable (fun x : Cf 5 => (w (x i) : ℂ) * ∏ l, f l (x l)) ∧
    ∫ x : Cf 5, (w (x i) : ℂ) * ∏ l, f l (x l) = (∫ x, (w x : ℂ) * f i x) * ∏ l, ∫ x, f (i.succAbove l) x := by
  rw [← (ins_mp i).integrable_comp_emb (ins_emb i), ← (ins_mp i).integral_comp (ins_emb i), ← integral_fintype_prod_volume_eq_prod, ← integral_prod_mul]
  --> ⊢ Integrable (… ∘ ins i) volume ∧ ∫ (x : Space × Cf 4), ↑(w (ins i x i)) * ∏ l, f l (ins i x l) ∂volume = ∫ (z : Space × (Fin 4 → Space)), ↑(w z.1) * f i z.1 * ∏ i_1, f (i.succAbove i_1) (z.2 i_1) ∂volume.prod volume
  simp only [Function.comp_def, Fin.prod_univ_succAbove _ i, ins, Fin.insertNth_apply_same, Fin.insertNth_apply_succAbove, ← mul_assoc]
  --> ⊢ Integrable (fun x => ↑(w x.1) * f i x.1 * ∏ x_1, f (i.succAbove x_1) (x.2 x_1)) volume ∧ ∫ (x : Space × Cf 4), ↑(w x.1) * f i x.1 * ∏ x_1, f (i.succAbove x_1) (x.2 x_1) ∂volume = …
  exact ⟨(hw.intC (h i)).mul_prod (Integrable.fintype_prod fun l => (h (i.succAbove l)).int), rfl⟩
lemma prod2 (i : Fin 5) (j : Fin 4) {f : Fin 5 → Space → ℂ} (h : ∀ i, Dec (f i)) : Integrable (fun x : Cf 5 => ((‖x i - x (i.succAbove j)‖⁻¹ : ℝ) : ℂ) * ∏ l, f l (x l)) ∧
    ∫ x : Cf 5, ((‖x i - x (i.succAbove j)‖⁻¹ : ℝ) : ℂ) * ∏ l, f l (x l) =
      (∫ p : Space × Space, ((‖p.1 - p.2‖⁻¹ : ℝ) : ℂ) * f i p.1 * f (i.succAbove j) p.2) * ∏ l, ∫ x, f (i.succAbove (j.succAbove l)) x := by
  rw [← (ins2_mp i j).integrable_comp_emb (ins2_emb i j), ← (ins2_mp i j).integral_comp (ins2_emb i j), ← integral_fintype_prod_volume_eq_prod, ← integral_prod_mul]
  --> ⊢ Integrable (… ∘ ins2 i j) volume ∧ ∫ (x : (Space × Space) × Cf 3), ↑‖ins2 i j x i - ins2 i j x (i.succAbove j)‖⁻¹ * ∏ l, f l (ins2 i j x l) ∂volume = ∫ (z : (Space × Space) × (Fin 3 → Space)), ↑‖z.1.1 - z.1.2‖⁻¹ * f i z.1.1 * f (i.succAbove j) z.1.2 * ∏ i_1, f (i.succAbove (j.succAbove i_1)) (z.2 i_1) ∂volume.prod volume
  simp only [Function.comp_def, Fin.prod_univ_succAbove _ i, Fin.prod_univ_succAbove _ j, ins, ins2, Fin.insertNth_apply_same, Fin.insertNth_apply_succAbove, ← mul_assoc]
  --> ⊢ Integrable (fun x => ↑‖x.1.1 - x.1.2‖⁻¹ * f i x.1.1 * f (i.succAbove j) x.1.2 * ∏ x_1, f (i.succAbove (j.succAbove x_1)) (x.2 x_1)) volume ∧ ∫ (x : (Space × Space) × Cf 3), ↑‖x.1.1 - x.1.2‖⁻¹ * f i x.1.1 * f (i.succAbove j) x.1.2 * ∏ x_1, f (i.succAbove (j.succAbove x_1)) (x.2 x_1) ∂volume = …
  have := (h i).1; have := (h (i.succAbove j)).1
  --> this✝ : Continuous (f i);  this : Continuous (f (i.succAbove j))
  have I : Integrable fun p : Space × Space => ((‖p.1 - p.2‖⁻¹ : ℝ) : ℂ) * f i p.1 * f (i.succAbove j) p.2 :=
    (pair_int (h i).norm (h (i.succAbove j)).norm).mono' (Measurable.aestronglyMeasurable (by fun_prop)) (ae_of_all _ fun p => by simp [mul_assoc])
  exact ⟨I.mul_prod (Integrable.fintype_prod fun l => (h (i.succAbove (j.succAbove l))).int), rfl⟩
def W5 (w : Cf 5 → ℝ) : Prop := Measurable w ∧ ∀ f : Fin 5 → Fn, (∀ i, Dec (f i)) → Integrable fun x : Cf 5 => (w x : ℂ) * ∏ l, f l (x l)
lemma Wt.w5 {w} (h : Wt w) (i) : W5 fun x => w (x i) := ⟨h.1.comp (measurable_pi_apply i), fun _ d => (prod1 h i d).1⟩
lemma w5_pair (i j) : W5 fun x => ‖x i - x j‖⁻¹ := ⟨by fun_prop, fun f d => by
  --> ⊢ Integrable (fun x => ↑((fun x => ‖x i - x j‖⁻¹) x) * ∏ l, f l (x l)) volume
  revert j; /-> ⊢ ∀ (j : Fin 5), Integrable (fun x => ↑((fun x => ‖x i - x j‖⁻¹) x) * ∏ l, f l (x l)) volume -/ exact i.forall_iff_succAbove.2 ⟨by simp, fun j => (prod2 i j d).1⟩⟩
lemma W5.int {w F} (h : W5 w) (d : PDec F) : Integrable fun x => w x * ‖F x‖ ^ 2 := by
  obtain ⟨c, ρ, d, C, hC⟩ := d
  --> c : Continuous F;  ρ : Space → ℝ;  d : Dec ρ;  C : ℝ;  hC : ∀ (x : Cf 5), ‖F x‖ ≤ C * ∏ i, ρ (x i)
  refine ((h.2 _ fun _ => d.sq.coe).norm.const_mul (C ^ 2)).mono' (h.1.mul (c.norm.pow 2).measurable).aestronglyMeasurable (ae_of_all _ fun x => ?_)
  --> x : Cf 5  ⊢ ‖w x * ‖F x‖ ^ 2‖ ≤ C ^ 2 * ‖↑(w x) * ∏ l, ↑(ρ (x l) ^ 2)‖
  simp only [norm_mul, norm_prod, Complex.norm_real, Real.norm_of_nonneg (sq_nonneg _), Finset.prod_pow]
  --> ⊢ ‖w x‖ * ‖F x‖ ^ 2 ≤ C ^ 2 * (‖w x‖ * (∏ x_1, ρ (x x_1)) ^ 2)
  rw [mul_left_comm, ← mul_pow]; gcongr; /-> ⊢ ‖F x‖ ≤ C * ∏ x_1, ρ (x x_1) -/ exact hC x
lemma PDec.int {F} (d : PDec F) : Integrable fun x => ‖F x‖ ^ 2 := by simpa using ((Wt.const 1).w5 0).int d

def nuc : Fin 7 → Space := ![!₂[2.074, 0, 0], !₂[1.293, 1.622, 0], !₂[-0.462, 2.022, 0], !₂[-1.869, 0.9, 0], !₂[-1.869, -0.9, 0], !₂[-0.462, -2.022, 0], !₂[1.293, -1.622, 0]]
def Vt (x : Space) : ℝ := ∑ A, ‖x - nuc A‖⁻¹
lemma wt_Vt : Wt Vt := Wt.sum _ fun _ => wt_v _
def dF (F : Cf 5 → ℂ) (i : Fin 5) (k : Fin 3) (x : Cf 5) : ℂ := fderiv ℝ F x (Pi.single i (ee k))
structure Good (F : Cf 5 → ℂ) : Prop where
  sm : ContDiff ℝ (⊤ : ℕ∞) F
  d0 : PDec F
  d1 : ∀ i k, PDec (dF F i k)
  pa : ∀ i j : Fin 5, i ≠ j → (i.val < 3 ↔ j.val < 3) → ∀ x, F (x ∘ Equiv.swap i j) = -F x
lemma dF_line {F : Cf 5 → ℂ} (h : ContDiff ℝ (⊤ : ℕ∞) F) (i k x) : HasLineDerivAt ℝ F (dF F i k x) x (Pi.single i (ee k)) :=
  (h.differentiable (by simp) x).hasFDerivAt.hasLineDerivAt _
def E1 (F : Cf 5 → ℂ) (i : Fin 5) : ℝ := (∑ k, ∫ x, ‖dF F i k x‖ ^ 2) / 2 - ∫ x, Vt (x i) * ‖F x‖ ^ 2
def E2 (F : Cf 5 → ℂ) (i j : Fin 5) : ℝ := ∫ x, ‖x i - x j‖⁻¹ * ‖F x‖ ^ 2
def Etot (F : Cf 5 → ℂ) : ℝ := 3 * E1 F 0 + 2 * E1 F 3 + 3 * E2 F 0 1 + 6 * E2 F 0 3 + E2 F 3 4 + nuclearRepulsion nuclei * ∫ x, ‖F x‖ ^ 2
abbrev Mol := molecule 5 3 nuclei
lemma int_perm {A : Type} [NormedAddCommGroup A] [NormedSpace ℝ A] (i j : Fin 5) (f : Cf 5 → A) : ∫ x : Cf 5, f (x ∘ Equiv.swap i j) = ∫ x, f x :=
  (volume_preserving_arrowCongr' (Equiv.swap i j) (MeasurableEquiv.refl Space) (.id _)).integral_comp' f
lemma Good.pot {F} (h : Good F) : Integrable (fun x => Mol.potential x * ‖F x‖ ^ 2) ∧
    (∫ x, ∑ i, ∑ k, ‖dF F i k x‖ ^ 2 / 2) + ∫ x, Mol.potential x * ‖F x‖ ^ 2 = Etot F := by
  have e : ∀ x, Mol.potential x * ‖F x‖ ^ 2 = ∑ i, (∑ j ∈ Finset.Iio i, ‖x i - x j‖⁻¹ * ‖F x‖ ^ 2 - Vt (x i) * ‖F x‖ ^ 2) + nuclearRepulsion nuclei * ‖F x‖ ^ 2 := fun x => by
    --> x : Fin 5 → Space
    --> ⊢ Mol.potential x * ‖F x‖ ^ 2 = ∑ i, (∑ j < i, ‖x i - x j‖⁻¹ * ‖F x‖ ^ 2 - Vt (x i) * ‖F x‖ ^ 2) + nuclearRepulsion nuclei * ‖F x‖ ^ 2
    have : ∀ y, (nuclei.map fun n => n.1 / ‖y - n.2‖).sum = Vt y := fun y => by simp [nuclei, Vt, nuc, Fin.sum_univ_seven]; /-> y : Space  ⊢ (long) -/ ring
    simp only [Mol, molecule, coulomb, this, add_mul, sub_mul, Finset.sum_mul, one_div]
  have i1 := fun i => integrable_finset_sum (Finset.Iio i) fun j _ => (w5_pair i j).int h.d0
  --> i1 : ∀ (i : Fin 5), Integrable (fun a => ∑ i_1 < i, ‖a i - a i_1‖⁻¹ * ‖F a‖ ^ 2) volume
  have i2 := fun i => (i1 i).sub ((wt_Vt.w5 i).int h.d0)
  --> i2 : ∀ (i : Fin 5), Integrable ((fun a => ∑ i_1 < i, ‖a i - a i_1‖⁻¹ * ‖F a‖ ^ 2) - fun x => Vt (x i) * ‖F x‖ ^ 2) volume
  have i3 := integrable_finset_sum Finset.univ fun i _ => i2 i
  --> i3 : Integrable (fun a => ∑ i, ((fun a => ∑ i_1 < i, ‖a i - a i_1‖⁻¹ * ‖F a‖ ^ 2) - fun x => Vt (x i) * ‖F x‖ ^ 2) a) volume
  simp only [e]
  --> ⊢ Integrable (fun x => ∑ i, (∑ j < i, ‖x i - x j‖⁻¹ * ‖F x‖ ^ 2 - Vt (x i) * ‖F x‖ ^ 2) + nuclearRepulsion nuclei * ‖F x‖ ^ 2) volume ∧ … + ∫ (x : Fin 5 → Space), ∑ i, (∑ j < i, ‖x i - x j‖⁻¹ * ‖F x‖ ^ 2 - Vt (x i) * ‖F x‖ ^ 2) + nuclearRepulsion nuclei * ‖F x‖ ^ 2 = Etot F
  refine ⟨i3.add (h.d0.int.const_mul _), ?_⟩
  --> ⊢ (∫ (x : Cf 5), ∑ i, ∑ k, ‖dF F i k x‖ ^ 2 / 2) + ∫ (x : Fin 5 → Space), ∑ i, (∑ j < i, ‖x i - x j‖⁻¹ * ‖F x‖ ^ 2 - Vt (x i) * ‖F x‖ ^ 2) + nuclearRepulsion nuclei * ‖F x‖ ^ 2 = Etot F
  simp only [Pi.sub_def] at i2 i3
  --> i2 : ∀ (i : Fin 5), Integrable (fun i_1 => ∑ i_2 < i, ‖i_1 i - i_1 i_2‖⁻¹ * ‖F i_1‖ ^ 2 - Vt (i_1 i) * ‖F i_1‖ ^ 2) volume
  --> i3 : Integrable (fun a => ∑ x, (∑ i < x, ‖a x - a i‖⁻¹ * ‖F a‖ ^ 2 - Vt (a x) * ‖F a‖ ^ 2)) volume
  have i4 := fun i k => (h.d1 i k).int.div_const 2
  --> i4 : ∀ (i : Fin 5) (k : Fin 3), Integrable (fun x => ‖dF F i k x‖ ^ 2 / 2) volume
  rw [integral_add i3 (h.d0.int.const_mul _), integral_finset_sum _ fun i _ => i2 i, integral_const_mul,
    integral_finset_sum _ fun i _ => integrable_finset_sum _ fun k _ => i4 i k, ← add_assoc, ← Finset.sum_add_distrib,
    Finset.sum_congr rfl (g := fun i => E1 F i + ∑ j, if j < i then E2 F j i else 0)]
  --> ⊢ ∑ i, (E1 F i + ∑ j, if j < i then E2 F j i else 0) + nuclearRepulsion nuclei * ∫ (a : Cf 5), ‖F a‖ ^ 2 = Etot F
  · have s1 : ∀ i j : Fin 5, i ≠ j → (i.val < 3 ↔ j.val < 3) → E1 F i = E1 F j := fun i j a b => by
      --> i j : Fin 5;  a : i ≠ j;  b : ↑i < 3 ↔ ↑j < 3  ⊢ E1 F i = E1 F j
      have : ∀ k x, dF F i k (x ∘ Equiv.swap i j) = -dF F j k x := fun k x => by
        --> k : Fin 3;  x : Fin 5 → Space  ⊢ dF F i k (x ∘ ⇑(Equiv.swap i j)) = -dF F j k x
        refine HasDerivAt.unique (dF_line h.sm i k _) ?_
        --> ⊢ HasDerivAt (fun t => F (x ∘ ⇑(Equiv.swap i j) + t • Pi.single i (ee k))) (-dF F j k x) 0
        convert HasDerivAt.fun_neg (dF_line h.sm j k x) using 2 with t
        --> t : ℝ  ⊢ F (x ∘ ⇑(Equiv.swap i j) + t • Pi.single i (ee k)) = -F (x + t • Pi.single j (ee k))
        rw [← h.pa i j a b]; congr; funext l; /-> l : Fin 5  ⊢ Pi.single i (ee k) l = Pi.single j (ee k) ((Equiv.swap i j) l) -/ simp [Pi.single_apply, Equiv.swap_apply_eq_iff]
      rw [E1, ← int_perm i j]; simp only [← int_perm i j fun x => ‖dF F i _ x‖ ^ 2]; /-> ⊢ (∑ x, ∫ (x_1 : Cf 5), ‖dF F i x (x_1 ∘ ⇑(Equiv.swap i j))‖ ^ 2) / 2 - ∫ (x : Cf 5), Vt ((x ∘ ⇑(Equiv.swap i j)) i) * ‖F (x ∘ ⇑(Equiv.swap i j))‖ ^ 2 = E1 F j -/ simp [this, h.pa i j a b, E1]
    have s2 : ∀ i j p q p' q' : Fin 5, i ≠ j ∧ (i.val < 3 ↔ j.val < 3) ∧ Equiv.swap i j p = p' ∧ Equiv.swap i j q = q' → E2 F p q = E2 F p' q' :=
      fun i j p q _ _ ⟨a, b, c, d⟩ => by rw [E2, ← int_perm i j]; /-> i j p q x✝² x✝¹ : Fin 5;  x✝ : i ≠ j ∧ (↑i < 3 ↔ ↑j < 3) ∧ (Equiv.swap i j) p = x✝² ∧ (Equiv.swap i j) q = x✝¹;  a : i ≠ j;  b : ↑i < 3 ↔ ↑j < 3;  c : (Equiv.swap i j) p = x✝²;  d : (Equiv.swap i j) q = x✝¹  ⊢ ∫ (x : Cf 5), ‖(x ∘ ⇑(Equiv.swap i j)) p - (x ∘ ⇑(Equiv.swap i j)) q‖⁻¹ * ‖F (x ∘ ⇑(Equiv.swap i j))‖ ^ 2 = E2 F x✝² x✝¹ -/ simp [h.pa i j a b, E2, c, d]
    simp [Fin.sum_univ_five, Etot]
    --> ⊢ E1 F 0 + (E1 F 1 + E2 F 0 1) + (E1 F 2 + (E2 F 0 2 + E2 F 1 2)) + (E1 F 3 + (E2 F 0 3 + E2 F 1 3 + E2 F 2 3)) + (E1 F 4 + (E2 F 0 4 + E2 F 1 4 + E2 F 2 4 + E2 F 3 4)) = 3 * E1 F 0 + 2 * E1 F 3 + 3 * E2 F 0 1 + 6 * E2 F 0 3 + E2 F 3 4
    linarith [s1 0 1 (by decide) (by decide), s1 0 2 (by decide) (by decide), s1 3 4 (by decide) (by decide),
      s2 1 2 0 1 0 2 (by decide), s2 0 1 0 2 1 2 (by decide), s2 0 1 0 3 1 3 (by decide), s2 0 2 0 3 2 3 (by decide),
      s2 3 4 0 3 0 4 (by decide), s2 3 4 1 3 1 4 (by decide), s2 3 4 2 3 2 4 (by decide)]
  --> ⊢ ∀ x ∈ Finset.univ, (∫ (a : Cf 5), ∑ i, ‖dF F x i a‖ ^ 2 / 2) + ∫ (a : Cf 5), ∑ i < x, ‖a x - a i‖⁻¹ * ‖F a‖ ^ 2 - Vt (a x) * ‖F a‖ ^ 2 = E1 F x + ∑ j, if j < x then E2 F j x else 0
  · intro i _
    --> i : Fin 5;  a✝ : i ∈ Finset.univ
    --> ⊢ (∫ (a : Cf 5), ∑ i_1, ‖dF F i i_1 a‖ ^ 2 / 2) + ∫ (a : Cf 5), ∑ i_1 < i, ‖a i - a i_1‖⁻¹ * ‖F a‖ ^ 2 - Vt (a i) * ‖F a‖ ^ 2 = E1 F i + ∑ j, if j < i then E2 F j i else 0
    rw [integral_sub (i1 i) ((wt_Vt.w5 i).int h.d0), integral_finset_sum _ fun k _ => i4 i k, integral_finset_sum _ fun j _ => (w5_pair i j).int h.d0,
      ← Finset.sum_filter, Finset.filter_gt_eq_Iio]
    --> ⊢ (∑ i_1, ∫ (a : Cf 5), ‖dF F i i_1 a‖ ^ 2 / 2) + ((∑ i_1 < i, ∫ (a : Cf 5), ‖a i - a i_1‖⁻¹ * ‖F a‖ ^ 2) - ∫ (a : Cf 5), Vt (a i) * ‖F a‖ ^ 2) = E1 F i + ∑ a < i, E2 F a i
    simp only [E1, E2, integral_div, Finset.sum_div, norm_sub_rev (_ : Space) ((_ : Cf 5) i)]; /-> ⊢ ∑ x, (∫ (a : Cf 5), ‖dF F i x a‖ ^ 2) / 2 + … = (∑ i_1, (∫ (x : Cf 5), ‖dF F i i_1 x‖ ^ 2) / 2 - ∫ (a : Cf 5), Vt (a i) * ‖F a‖ ^ 2) + ∑ a < i, ∫ (x : Cf 5), ‖x i - x a‖⁻¹ * ‖F x‖ ^ 2 -/ ring
lemma dF_cont {F : Cf 5 → ℂ} (h : ContDiff ℝ (⊤ : ℕ∞) F) (i k) : Continuous (dF F i k) := (h.continuous_fderiv (by simp)).clm_apply continuous_const
lemma fd_clm {K K' : Type} [RCLike K] [RCLike K'] (L : K →L[ℝ] K') {F : Cf 5 → K} (h : ContDiff ℝ (⊤ : ℕ∞) F) (x v) :
    fderiv ℝ (fun x => L (F x)) x v = L (fderiv ℝ F x v) :=
  congrArg (· v) (L.hasFDerivAt.comp x (h.differentiable (by simp) x).hasFDerivAt).fderiv
lemma state_good {ψ} (h : Mol.IsState ψ) : ∃ F, Good F ∧ CS F ∧ ∫ x, ‖F x‖ ^ 2 = 1 ∧ Mol.energy ψ = Etot F := by
  have sm : ContDiff ℝ (⊤ : ℕ∞) fun x => (ψ x : ℂ) := Complex.ofRealCLM.contDiff.comp h.1
  have c : CS fun x => (ψ x : ℂ) := ⟨sm.continuous, h.2.1.comp_left Complex.ofReal_zero⟩
  have g : Good fun x => (ψ x : ℂ) := ⟨sm, c.pdec, fun i k => CS.pdec ⟨dF_cont sm i k, c.2.fderiv_apply ℝ _⟩, fun i j a b x => by simp [h.2.2.1 i j a b]⟩
  refine ⟨_, g, c, by simpa using h.2.2.2, ?_⟩
  --> ⊢ Mol.energy ψ = Etot fun x => ↑(ψ x)
  rw [← g.pot.2, ← integral_add (integrable_finset_sum _ fun i _ => integrable_finset_sum _ fun k _ => (g.d1 i k).int.div_const 2) g.pot.1]
  --> ⊢ Mol.energy ψ = ∫ (a : Cf 5), ∑ i, ∑ i_1, ‖dF (fun x => ↑(ψ x)) i i_1 a‖ ^ 2 / 2 + Mol.potential a * ‖↑(ψ a)‖ ^ 2
  have := fd_clm Complex.ofRealCLM h.1
  --> this : ∀ (x v : Cf 5), (fderiv ℝ (fun x => Complex.ofRealCLM (ψ x)) x) v = Complex.ofRealCLM ((fderiv ℝ ψ x) v)
  simp only [Complex.ofRealCLM_apply] at this
  --> this : ∀ (x v : Cf 5), (fderiv ℝ (fun x => ↑(ψ x)) x) v = ↑((fderiv ℝ ψ x) v)
  simp [Particles.energy, kinetic, dF, this, molecule]

def hq (u : NS) : ℝ := (Tf u u).re - (Wf Vt u u).re + 0.98 * (Sf u u).re
def CC (F : Cf 5 → ℂ) (a b c d e : Fn) : ℂ := co F ![a, b, c, d, e]
lemma Good.anti {F} (h : Good F) : Anti (CC F) := by
  have : ∀ (i j : Fin 5) (a b : Fin 5 → Fn), i ≠ j → (i.val < 3 ↔ j.val < 3) → (∀ l, a l = b (Equiv.swap i j l)) → co F a = -co F b := fun i j a b p q e => by
    --> i j : Fin 5;  a b : Fin 5 → Fn;  p : i ≠ j;  q : ↑i < 3 ↔ ↑j < 3
    --> e : ∀ (l : Fin 5), a l = b ((Equiv.swap i j) l)  ⊢ co F a = -co F b
    rw [co, ← int_perm i j, co, ← integral_neg]; congr; ext x
    --> x : Cf 5
    --> ⊢ (∏ i_1, (starRingEnd ℂ) (a i_1 ((x ∘ ⇑(Equiv.swap i j)) i_1))) * F (x ∘ ⇑(Equiv.swap i j)) = -((∏ i, (starRingEnd ℂ) (b i (x i))) * F x)
    rw [h.pa i j p q, ← Equiv.prod_comp (Equiv.swap i j) fun l => conj (b l (x l))]; /-> ⊢ … * -F x = -((∏ i_1, (starRingEnd ℂ) (b ((Equiv.swap i j) i_1) (x ((Equiv.swap i j) i_1)))) * F x) -/ simp [e]
  exact ⟨fun _ _ _ _ _ => this 0 1 _ _ (by decide) (by decide) fun l => by fin_cases l <;> rfl,
    fun _ _ _ _ _ => this 1 2 _ _ (by decide) (by decide) fun l => by fin_cases l <;> rfl,
    fun _ _ _ _ _ => this 3 4 _ _ (by decide) (by decide) fun l => by fin_cases l <;> rfl⟩
def Slot (K : Fn → ℂ) : Prop := ∃ u : Fn, MemLp u 2 ∧ ∀ a, MemLp a 2 → K a = ip a u
lemma slot {F : Cf 5 → ℂ} (h : CS F) (j : Fin 5) {b c d e : Fn} (hb : MemLp b 2) (hc : MemLp c 2) (hd : MemLp d 2) (he : MemLp e 2) :
    Slot fun a => co F (j.insertNth a ![b, c, d, e]) := by
  have : ∀ i, MemLp (![b, c, d, e] i) 2 := fun i => by fin_cases i <;> assumption
  exact ⟨_, ((h.ins j).co this).dec.l2, fun a ha => co_ins h j ha this⟩
def OneB (E : ℝ) (K : Fn → ℕ → ℕ → ℕ → ℕ → ℂ) : Prop := ∃ u : ℕ → ℕ → ℕ → ℕ → NS,
  (∀ (v : NS) a b c d, Sf v (u a b c d) = K v.1 a b c d) ∧ Tendsto (fun N => S4 N fun a b c d => hq (u a b c d)) atTop (𝓝 E)
lemma oneB {e} (he : Frame e) {F} (g : Good F) (h : CS F) (j : Fin 5) :
    OneB (E1 F j + 0.98 * ∫ x, ‖F x‖ ^ 2) fun v a b c d => co F (j.insertNth v ![e a, e b, e c, e d]) := by
  have h' : ∀ k, CS (dF F j k) := fun k => ⟨dF_cont g.sm j k, h.2.fderiv_apply ℝ _⟩
  have l := fun (s : Fin 4 → ℕ) i => he.l2 (s i)
  --> l : ∀ (s : Fin 4 → ℕ) (i : Fin 4), MemLp (e (s i)) 2 volume
  have p := fun s k => sl_pd h (h' k) j k (dF_line g.sm j k) (l s)
  --> p : ∀ (s : Fin 4 → ℕ) (k : Fin 3), PD k (sl F j fun i => e (s i)) (sl (dF F j k) j fun i => e (s i))
  let u : (Fin 4 → ℕ) → NS := fun s => ⟨sl F j fun i => e (s i), ((h.ins j).co (l s)).dec, fun k => ⟨_, (((h' k).ins j).co (l s)).dec, p s k⟩⟩
  refine ⟨fun a b c d => u ![a, b, c, d], fun v a b c d => (co_ins h j (ns_dec v).l2 (l _)).symm.trans ?_, ?_⟩
  --> v : ↥NS;  a b c d : ℕ
  --> ⊢ co F (j.insertNth ↑v fun i => e (![a, b, c, d] i)) = (fun v a b c d => …) (↑v) a b c d
  · dsimp only; congr; funext i; /-> i : Fin 4  ⊢ e (![a, b, c, d] i) = ![e a, e b, e c, e d] i -/ fin_cases i <;> rfl
  --> ⊢ Tendsto (fun N => S4 N fun a b c d => hq ((fun a b c d => u ![a, b, c, d]) a b c d)) atTop (𝓝 …)
  have T : ∀ {w G}, Wt w → (∀ x, 0 ≤ w x) → CS G → Tendsto (fun N => ∑ s ∈ box 4 N, ∫ x, w x * ‖sl G j (fun i => e (s i)) x‖ ^ 2) atTop (𝓝 (∫ x, w (x j) * ‖G x‖ ^ 2)) := by
    intro w G hw h0 c
    --> w : Space → ℝ;  G : Cf (4 + 1) → ℂ;  hw : Wt w;  h0 : ∀ (x : Space), 0 ≤ w x;  c : CS G
    have I := (hw.w5 j).int c.pdec
    --> I : Integrable (fun x => w (x j) * ‖G x‖ ^ 2) volume
    rw [mp_int (ins_mp j) I]
    --> ⊢ Tendsto … atTop (𝓝 (∫ (x : Space × Cf 4), w (ins j x j) * ‖G (ins j x)‖ ^ 2))
    simpa [ins, sl] using he.wt (c.ins j) hw.1 h0 (by simpa [ins, Function.comp_def] using (ins_mp j).integrable_comp_of_integrable I)
  have T1 := fun {G} => T (G := G) (Wt.const 1) fun _ => zero_le_one
  --> T1 : ∀ {G : Cf (4 + 1) → ℂ}, CS G → Tendsto (fun N => ∑ s ∈ box 4 N, ∫ (x : Space), 1 * ‖sl G j (fun i => e (s i)) x‖ ^ 2) atTop (𝓝 (∫ (x : Cf (4 + 1)), 1 * ‖G x‖ ^ 2))
  simp only [one_mul] at T1
  --> T1 : ∀ {G : Cf (4 + 1) → ℂ}, CS G → Tendsto (fun N => ∑ x ∈ box 4 N, ∫ (x_1 : Space), ‖sl G j (fun i => e (x i)) x_1‖ ^ 2) atTop (𝓝 (∫ (x : Cf (4 + 1)), ‖G x‖ ^ 2))
  refine ((((tendsto_finset_sum Finset.univ fun k _ => T1 (h' k)).div_const 2).sub (T wt_Vt (fun x => by unfold Vt; positivity) h)).add ((T1 h).const_mul 0.98)).congr fun N => ?_
  --> N : ℕ
  --> ⊢ ((∑ c, ∑ x ∈ box 4 N, ∫ (x_1 : Space), ‖sl (dF F j c) j (fun i => e (x i)) x_1‖ ^ 2) / 2 - ∑ s ∈ box 4 N, ∫ (x : Space), Vt x * ‖sl F j (fun i => e (s i)) x‖ ^ 2) + 0.98 * ∑ x ∈ box 4 N, ∫ (x_1 : Space), ‖sl F j (fun i => e (x i)) x_1‖ ^ 2 = …
  trans ∑ s ∈ box 4 N, hq (u s)
  --> ⊢ … = ∑ s ∈ box 4 N, hq (u s)
  · simp only [hq, Tf_re, Wf_re, Sf_re, fun s k => pd_eq (u := u s) (p s k), Finset.sum_add_distrib, Finset.sum_sub_distrib, ← Finset.sum_div, ← Finset.mul_sum]
    --> ⊢ … = ((∑ i ∈ box 4 N, ∑ x, ∫ (x_1 : Space), ‖sl (dF F j x) j (fun i_1 => e (i i_1)) x_1‖ ^ 2) / 2 - ∑ x ∈ box 4 N, ∫ (x_1 : Space), Vt x_1 * ‖↑(u x) x_1‖ ^ 2) + 0.98 * ∑ i ∈ box 4 N, ∫ (x : Space), ‖↑(u i) x‖ ^ 2
    rw [Finset.sum_comm]
  --> ⊢ ∑ s ∈ box 4 N, hq (u s) = S4 N fun a b c d => hq ((fun a b c d => u ![a, b, c, d]) a b c d)
  · simp only [box_succ, box_zero, S4]
def ip2 (a b : Fn) (Φ : Space × Space → ℂ) : ℂ := ∫ p : Space × Space, conj (a p.1 * b p.2) * Φ p
def vq (Φ : Space × Space → ℂ) : ℝ := ∫ p : Space × Space, ‖p.1 - p.2‖⁻¹ * ‖Φ p‖ ^ 2
lemma CS.int2 {Φ g : Space × Space → ℂ} (h : CS Φ) (c : Continuous g) : Integrable fun p => g p * Φ p :=
  (c.mul h.1).integrable_of_hasCompactSupport h.2.mul_left
def TwoB (E : ℝ) (K : Fn → Fn → ℕ → ℕ → ℕ → ℂ) : Prop := ∃ Φ : ℕ → ℕ → ℕ → Space × Space → ℂ, (∀ a b c, CS (Φ a b c)) ∧
  (∀ (v w : NS) a b c, ip2 v.1 w.1 (Φ a b c) = K v.1 w.1 a b c) ∧ Tendsto (fun N => S3 N fun a b c => vq (Φ a b c)) atTop (𝓝 E)
lemma twoB {e} (he : Frame e) {F : Cf 5 → ℂ} (h : CS F) (i : Fin 5) (j : Fin 4) :
    TwoB (E2 F i (i.succAbove j)) fun v w a b c => co F (i.insertNth v (j.insertNth w ![e a, e b, e c])) := by
  have l := fun (s : Fin 3 → ℕ) i => he.l2 (s i)
  --> l : ∀ (s : Fin 3 → ℕ) (i : Fin 3), MemLp (e (s i)) 2 volume
  refine ⟨fun a b c p => co (fun y => F (ins2 i j (p, y))) fun i => e (![a, b, c] i), fun a b c => (h.ins2 i j).co (l _), fun v w a b c => ?_, ?_⟩
  --> v w : ↥NS;  a b c : ℕ
  --> ⊢ ip2 (↑v) (↑w) ((fun a b c p => co (fun y => F (ins2 i j (p, y))) fun i => e (![a, b, c] i)) a b c) = (fun v w a b c => …) (↑v) (↑w) a b c
  · have := (ns_dec v).1; have := (ns_dec w).1
    --> this✝ : Continuous ↑v;  this : Continuous ↑w
    have e1 : ![e a, e b, e c] = fun i => e (![a, b, c] i) := by funext i; /-> i : Fin (Nat.succ 0).succ.succ  ⊢ ![e a, e b, e c] i = e (![a, b, c] i) -/ fin_cases i <;> rfl
    dsimp only
    --> ⊢ (ip2 ↑v ↑w fun p => …) = co F (i.insertNth (↑v) (j.insertNth ↑w ![e a, e b, e c]))
    rw [e1, co_ins h i (ns_dec v).l2 (j.forall_iff_succAbove.2 ⟨by simpa using (ns_dec w).l2, by simpa using l _⟩)]
    --> ⊢ … = ip (↑v) (sl F i (j.insertNth ↑w fun i => e (![a, b, c] i)))
    refine (integral_prod _ (((h.ins2 i j).co (l _)).int2 (by fun_prop))).trans ?_
    --> ⊢ (∫ (x : Space) (y : Space), (starRingEnd ℂ) (↑v (x, y).1 * ↑w (x, y).2) * co (fun y_1 => F (ins2 i j ((x, y), y_1))) fun i => e (![a, b, c] i)) = …
    rw [ip]; congr 1; ext x
    --> x : Space  ⊢ (∫ (y : Space), …) = (starRingEnd ℂ) (↑v x) * sl F i … x
    rw [sl, co_ins ((h.ins i).right x) j (ns_dec w).l2 (l _), ip, ← integral_const_mul]; simp only [map_mul, mul_assoc]; /-> ⊢ ∫ (y : Space), (starRingEnd ℂ) (↑v x) * ((starRingEnd ℂ) (↑w y) * …) = ∫ (a_1 : Space), (starRingEnd ℂ) (↑v x) * ((starRingEnd ℂ) (↑w a_1) * sl (fun y => F (ins i (x, y))) j (fun i => e (![a, b, c] i)) a_1) -/ rfl
  --> ⊢ Tendsto (fun N => S3 N fun a b c => vq ((fun a b c p => co (fun y => F (ins2 i j (p, y))) fun i => e (![a, b, c] i)) a b c)) atTop (𝓝 (E2 F i (i.succAbove j)))
  · have I := (w5_pair i (i.succAbove j)).int h.pdec
    --> I : Integrable (fun x => ‖x i - x (i.succAbove j)‖⁻¹ * ‖F x‖ ^ 2) volume
    have := he.wt (h.ins2 i j) (w := fun p => ‖p.1 - p.2‖⁻¹) (by fun_prop) (fun _ => by positivity)
      (by simpa [ins, ins2, Function.comp_def] using (ins2_mp i j).integrable_comp_of_integrable I)
    --> this : Tendsto (fun N => ∑ s ∈ box 3 N, ∫ (x : Space × Space), ‖x.1 - x.2‖⁻¹ * ‖co (fun y => F (ins2 i j (x, y))) fun i => e (s i)‖ ^ 2) atTop (𝓝 (∫ (p : (Space × Space) × Cf 3), ‖p.1.1 - p.1.2‖⁻¹ * ‖F (ins2 i j p)‖ ^ 2))
    rw [E2, mp_int (ins2_mp i j) I]
    --> ⊢ Tendsto … atTop (𝓝 (∫ (x : (Space × Space) × Cf 3), ‖ins2 i j x i - ins2 i j x (i.succAbove j)‖⁻¹ * ‖F (ins2 i j x)‖ ^ 2))
    simpa only [box_succ, box_zero, S3, vq, ins, ins2, Fin.insertNth_apply_same, Fin.insertNth_apply_succAbove] using this
lemma normB {e} (he : Frame e) {F : Cf 5 → ℂ} (h : CS F) (N) : S5 N (fun a b c d f => ‖CC F (e a) (e b) (e c) (e d) (e f)‖ ^ 2) ≤ ∫ x, ‖F x‖ ^ 2 := by
  refine le_of_eq_of_le ?_ (sum_le_hasSum (box 5 N) (fun _ _ => sq_nonneg _) (he.pi h))
  --> ⊢ … = ∑ i ∈ box 5 N, ‖co F fun i_1 => e (i i_1)‖ ^ 2
  simp only [box_succ, box_zero, S5, CC]; congr! 8; funext i; /-> a✝⁴ : x✝⁴ ∈ Finset.range N;  a✝³ : x✝³ ∈ Finset.range N;  a✝² : x✝² ∈ Finset.range N;  a✝¹ : x✝¹ ∈ Finset.range N;  a✝ : x✝ ∈ Finset.range N;  i : Fin (Nat.succ 4)  ⊢ ![e x✝⁴, e x✝³, e x✝², e x✝¹, e x✝] i = e (![x✝⁴, x✝³, x✝², x✝¹, x✝] i) -/ fin_cases i <;> rfl
end H7
end

noncomputable section
namespace H7
open MeasureTheory Filter Topology ComplexConjugate
lemma good_cs {F : Cf 5 → ℂ} (sm : ContDiff ℝ (⊤ : ℕ∞) F) (c : HasCompactSupport F)
    (pa : ∀ i j : Fin 5, i ≠ j → (i.val < 3 ↔ j.val < 3) → ∀ x, F (x ∘ Equiv.swap i j) = -F x) : Good F :=
  ⟨sm, CS.pdec ⟨sm.continuous, c⟩, fun i k => CS.pdec ⟨dF_cont sm i k, c.fderiv_apply ℝ _⟩, pa⟩
def dens (b : ℝ) (F : Cf 5 → ℂ) (x : Cf 5) : ℝ := ∑ i, ∑ k, ‖dF F i k x‖ ^ 2 / 2 + Mol.potential x * ‖F x‖ ^ 2 - b * ‖F x‖ ^ 2
lemma Good.dens {F} (g : Good F) (b) : Integrable (dens b F) ∧ ∫ x, dens b F x = Etot F - b * ∫ x, ‖F x‖ ^ 2 := by
  have I : Integrable fun x => ∑ i, ∑ k, ‖dF F i k x‖ ^ 2 / 2 := integrable_finset_sum _ fun i _ => integrable_finset_sum _ fun k _ => (g.d1 i k).int.div_const 2
  refine ⟨(I.add g.pot.1).sub (g.d0.int.const_mul b), ?_⟩
  --> ⊢ ∫ (x : Cf 5), H7.dens b F x = Etot F - b * ∫ (x : Cf 5), ‖F x‖ ^ 2
  rw [← g.pot.2, ← integral_add I g.pot.1, ← integral_const_mul]; /-> ⊢ ∫ (x : Cf 5), H7.dens b F x = (∫ (a : Cf 5), ∑ i, ∑ k, ‖dF F i k a‖ ^ 2 / 2 + Mol.potential a * ‖F a‖ ^ 2) - ∫ (a : Cf 5), b * ‖F a‖ ^ 2 -/ exact integral_sub (I.add g.pot.1) (g.d0.int.const_mul b)
lemma up_cs {b : ℝ} (hb : ∀ ψ, Mol.IsState ψ → b ≤ Mol.energy ψ) {F} (g : Good F) (c : HasCompactSupport F) : 0 ≤ Etot F - b * ∫ x, ‖F x‖ ^ 2 := by
  let D := fun (L : ℂ →L[ℝ] ℝ) x => ∑ i, ∑ k, L (dF F i k x) ^ 2 / 2 + Mol.potential x * L (F x) ^ 2 - b * L (F x) ^ 2
  have G : ∀ L : ℂ →L[ℝ] ℝ, Good fun x => (Complex.ofRealCLM.comp L) (F x) := fun L =>
    good_cs ((ContinuousLinearMap.contDiff _).comp g.sm) (c.comp_left (map_zero _)) fun i j a b x => by rw [g.pa i j a b, map_neg]
  have I : ∀ L, Integrable (D L) := fun L => ((G L).dens b).1.congr (ae_of_all _ fun x => by simp only [dens, dF, fd_clm _ g.sm, D]; /-> L : ℂ →L[ℝ] ℝ;  x : Cf 5  ⊢ ∑ x_1, ∑ x_2, ‖(Complex.ofRealCLM ∘SL L) ((fderiv ℝ F x) (Pi.single x_1 (ee x_2)))‖ ^ 2 / 2 + Mol.potential x * ‖(Complex.ofRealCLM ∘SL L) (F x)‖ ^ 2 - b * ‖(Complex.ofRealCLM ∘SL L) (F x)‖ ^ 2 = ∑ i, ∑ k, L ((fderiv ℝ F x) (Pi.single i (ee k))) ^ 2 / 2 + Mol.potential x * L (F x) ^ 2 - b * L (F x) ^ 2 -/ simp)
  have I0 : ∀ L : ℂ →L[ℝ] ℝ, Integrable fun x => L (F x) ^ 2 := fun L => by simpa using (G L).d0.int
  have P : ∀ L, 0 ≤ ∫ x, D L x := fun L => by
    --> L : ℂ →L[ℝ] ℝ  ⊢ 0 ≤ ∫ (x : Cf 5), D L x
    rcases (show 0 ≤ ∫ x, L (F x) ^ 2 by positivity).eq_or_lt with z | z
    --> z : 0 = ∫ (x : Cf 5), L (F x) ^ 2
    · have := (Continuous.ae_eq_iff_eq volume ((L.continuous.comp g.sm.continuous).pow 2) (continuous_const (y := (0:ℝ)))).1 ((integral_eq_zero_iff_of_nonneg (fun x => sq_nonneg _) (I0 L)).1 z.symm)
      --> this : ⇑L ∘ F ^ 2 = fun x => 0
      have z : ∀ x, L (F x) = 0 := fun x => by simpa using congrFun this x
      simp [D, dF, ← fd_clm L g.sm, z]
    --> z : 0 < ∫ (x : Cf 5), L (F x) ^ 2
    · obtain ⟨r, r0, hr⟩ : ∃ r : ℝ, 0 < r ∧ r ^ 2 * ∫ x, L (F x) ^ 2 = 1 := ⟨(√(∫ x, L (F x) ^ 2))⁻¹, by positivity, by rw [inv_pow, Real.sq_sqrt z.le, inv_mul_cancel₀ z.ne']⟩
      have n : ∫ x, (r • L) (F x) ^ 2 = 1 := by simpa [mul_pow, integral_const_mul] using hr
      have := hb (fun x => (r • L) (F x)) ⟨(ContinuousLinearMap.contDiff _).comp g.sm, c.comp_left (map_zero _), fun i j a b x => by dsimp only; rw [g.pa i j a b, map_neg], n⟩
      --> this : b ≤ Mol.energy fun x => (r • L) (F x)
      have e : Mol.energy (fun x => (r • L) (F x)) = ∫ x, r ^ 2 * D L x + b * (r • L) (F x) ^ 2 := by
        unfold Particles.energy; congr 1; ext x
        --> x : Fin 5 → Space
        --> ⊢ kinetic Mol.mass (fun x => (r • L) (F x)) x + Mol.potential x * (fun x => (r • L) (F x)) x ^ 2 = …
        simp only [kinetic, fd_clm _ g.sm, D, dF, show ∀ i, Mol.mass i = 1 from fun _ => rfl]
        --> ⊢ ∑ x_1, ∑ x_2, (r • L) ((fderiv ℝ F x) (Pi.single x_1 (EuclideanSpace.single x_2 1))) ^ 2 / (2 * 1) + Mol.potential x * (r • L) (F x) ^ 2 = r ^ 2 * (∑ i, ∑ k, L ((fderiv ℝ F x) (Pi.single i (ee k))) ^ 2 / 2 + Mol.potential x * L (F x) ^ 2 - b * L (F x) ^ 2) + b * (r • L) (F x) ^ 2
        simp only [ContinuousLinearMap.smul_apply, smul_eq_mul, mul_pow, mul_div_assoc, ← Finset.mul_sum, mul_one]; /-> ⊢ r ^ 2 * ∑ i, ∑ i_1, L ((fderiv ℝ F x) (Pi.single i (EuclideanSpace.single i_1 1))) ^ 2 / 2 + Mol.potential x * (r ^ 2 * L (F x) ^ 2) = … + b * (r ^ 2 * L (F x) ^ 2) -/ ring
      rw [e, integral_add ((I L).const_mul _) ((I0 _).const_mul _), integral_const_mul, integral_const_mul, n] at this
      --> this : b ≤ r ^ 2 * ∫ (a : Cf 5), D L a ∂volume + b * 1
      exact nonneg_of_mul_nonneg_right (by linarith) (pow_pos r0 2)
  rw [← (g.dens b).2]
  --> ⊢ 0 ≤ ∫ (x : Cf 5), dens b F x
  refine (add_nonneg (P Complex.reCLM) (P Complex.imCLM)).trans_eq ?_
  --> ⊢ (∫ (x : Cf 5), D Complex.reCLM x) + ∫ (x : Cf 5), D Complex.imCLM x = ∫ (x : Cf 5), dens b F x
  rw [← integral_add (I _) (I _)]; congr 1; ext x
  --> x : Cf 5  ⊢ D Complex.reCLM x + D Complex.imCLM x = dens b F x
  simp only [D, dens, nsqC, add_div, Finset.sum_add_distrib, Complex.reCLM_apply, Complex.imCLM_apply]; /-> ⊢ ∑ i, ∑ k, (dF F i k x).re ^ 2 / 2 + Mol.potential x * (F x).re ^ 2 - b * (F x).re ^ 2 + (∑ i, ∑ k, (dF F i k x).im ^ 2 / 2 + Mol.potential x * (F x).im ^ 2 - b * (F x).im ^ 2) = ∑ x_1, ∑ x_2, (dF F x_1 x_2 x).re ^ 2 / 2 + ∑ x_1, ∑ x_2, (dF F x_1 x_2 x).im ^ 2 / 2 + Mol.potential x * ((F x).re ^ 2 + (F x).im ^ 2) - b * ((F x).re ^ 2 + (F x).im ^ 2) -/ ring
lemma up_good {b : ℝ} (hb : ∀ ψ, Mol.IsState ψ → b ≤ Mol.energy ψ) {F} (g : Good F) : 0 ≤ Etot F - b * ∫ x, ‖F x‖ ^ 2 := by
  obtain ⟨χ, sm, c, c0, cp⟩ : ∃ χ : Cf 5 → ℂ, ContDiff ℝ (⊤ : ℕ∞) χ ∧ HasCompactSupport χ ∧ χ 0 = 1 ∧ ∀ (σ : Equiv.Perm (Fin 5)) x, χ (x ∘ σ) = χ x := by
    let B : ContDiffBump (0 : Space) := ⟨1, 2, one_pos, one_lt_two⟩
    refine ⟨fun x => ∏ i, (B (x i) : ℂ), contDiff_prod fun i _ => Complex.ofRealCLM.contDiff.comp (B.contDiff.comp (contDiff_apply _ _ i)),
      .intro (isCompact_univ_pi fun _ => B.hasCompactSupport) fun x hx => ?_, by simp [B.one_of_mem_closedBall (Metric.mem_closedBall_self zero_le_one)],
      fun σ x => Equiv.prod_comp σ fun i => (B (x i) : ℂ)⟩
    --> x : Cf 5;  hx : x ∉ Set.univ.pi fun x => tsupport ↑B  ⊢ ∏ i, ↑(↑B (x i)) = 0
    obtain ⟨i, hi⟩ := not_forall.1 (Set.mem_univ_pi.not.1 hx)
    --> i : Fin 5;  hi : x i ∉ tsupport ↑B
    exact Finset.prod_eq_zero (Finset.mem_univ i) (by simp [image_eq_zero_of_notMem_tsupport hi])
  have d : ∀ (t : ℝ) i k x, dF (fun x => χ (t • x) * F x) i k x = χ (t • x) * dF F i k x + t * dF χ i k (t • x) * F x := fun t i k x => by
    --> t : ℝ;  i : Fin 5;  k : Fin 3;  x : Cf 5
    --> ⊢ dF (fun x => χ (t • x) * F x) i k x = χ (t • x) * dF F i k x + ↑t * dF χ i k (t • x) * F x
    have := (((sm.differentiable (by simp) (t • x)).hasFDerivAt.comp x ((hasFDerivAt_id (𝕜 := ℝ) x).const_smul t)).mul (g.sm.differentiable (by simp) x).hasFDerivAt).fderiv
    --> this : fderiv ℝ (χ ∘ HSMul.hSMul t * F) x = (χ ∘ HSMul.hSMul t) x • fderiv ℝ F x + F x • fderiv ℝ χ (t • x) ∘SL (t • ContinuousLinearMap.id ℝ (Cf 5))
    refine (congrArg (· (Pi.single i (ee k))) this).trans ?_
    --> ⊢ ((χ ∘ HSMul.hSMul t) x • fderiv ℝ F x + F x • fderiv ℝ χ (t • x) ∘SL (t • ContinuousLinearMap.id ℝ (Cf 5))) (Pi.single i (ee k)) = …
    simp [dF]; /-> ⊢ F x * (↑t * (fderiv ℝ χ (t • x)) (Pi.single i (ee k))) = ↑t * (fderiv ℝ χ (t • x)) (Pi.single i (ee k)) * F x -/ ring
  have T : ∀ {w G} {χ' : Cf 5 → ℂ}, W5 w → PDec G → CS χ' →
      Tendsto (fun t : ℝ => ∫ x, w x * ‖χ (t • x) * G x + t * χ' (t • x) * F x‖ ^ 2) (𝓝 0) (𝓝 (∫ x, w x * ‖G x‖ ^ 2)) := by
    intro w G χ' hw hG h'
    --> w : Cf 5 → ℝ;  G χ' : Cf 5 → ℂ;  hw : W5 w;  hG : PDec G;  h' : CS χ'
    obtain ⟨C, hC⟩ := (Dec.of_cs sm.continuous c).bd
    --> C : ℝ;  hC : ∀ (x : Cf 5), ‖χ x‖ ≤ C
    obtain ⟨D, hD⟩ := h'.dec.bd
    --> D : ℝ;  hD : ∀ (x : Cf 5), ‖χ' x‖ ≤ D
    have := hw.1; have := hG.1; have := h'.1; have := sm.continuous; have := g.d0.1
    --> this✝³ : Measurable w;  this✝² : Continuous G;  this✝¹ : Continuous χ';  this✝ : Continuous χ
    --> this : Continuous F
    refine tendsto_integral_filter_of_dominated_convergence _ (Eventually.of_forall fun t => Measurable.aestronglyMeasurable (by fun_prop)) ?_
      (((hw.int hG).norm.const_mul (2 * C ^ 2)).add ((hw.int g.d0).norm.const_mul (2 * D ^ 2))) (ae_of_all _ fun x => Continuous.tendsto' (by fun_prop) _ _ (by simp [c0]))
    --> ⊢ ∀ᶠ (n : ℝ) in 𝓝 0, ∀ᵐ (a : Cf 5), ‖w a * ‖χ (n • a) * G a + ↑n * χ' (n • a) * F a‖ ^ 2‖ ≤ ((fun x => 2 * C ^ 2 * ‖w x * ‖G x‖ ^ 2‖) + fun x => 2 * D ^ 2 * ‖w x * ‖F x‖ ^ 2‖) a
    filter_upwards [Metric.closedBall_mem_nhds (0:ℝ) one_pos] with t ht
    --> t : ℝ;  ht : t ∈ Metric.closedBall 0 1
    --> ⊢ ∀ᵐ (a : Cf 5), ‖w a * ‖χ (t • a) * G a + ↑t * χ' (t • a) * F a‖ ^ 2‖ ≤ …
    refine ae_of_all _ fun x => ?_
    --> x : Cf 5  ⊢ ‖w x * ‖χ (t • x) * G x + ↑t * χ' (t • x) * F x‖ ^ 2‖ ≤ … x
    have : ‖χ (t • x) * G x + t * χ' (t • x) * F x‖ ≤ C * ‖G x‖ + 1 * D * ‖F x‖ := norm_add_le_of_le (norm_mul_le_of_le (hC _) le_rfl)
      (norm_mul_le_of_le (norm_mul_le_of_le (by simpa using ht) (hD _)) le_rfl)
    have := mul_le_mul_of_nonneg_left (pow_le_pow_left₀ (norm_nonneg _) this 2) (norm_nonneg (w x))
    --> this : ‖w x‖ * ‖χ (t • x) * G x + ↑t * χ' (t • x) * F x‖ ^ 2 ≤ ‖w x‖ * (C * ‖G x‖ + 1 * D * ‖F x‖) ^ 2
    simp only [Pi.add_apply, norm_mul, norm_pow, norm_norm]
    --> ⊢ ‖w x‖ * … ≤ 2 * C ^ 2 * (‖w x‖ * ‖G x‖ ^ 2) + 2 * D ^ 2 * (‖w x‖ * ‖F x‖ ^ 2)
    linarith [mul_nonneg (norm_nonneg (w x)) (sq_nonneg (C * ‖G x‖ - D * ‖F x‖))]
  have T0 := fun {w} hw => T (w := w) (χ' := 0) hw g.d0 ⟨continuous_const, .zero⟩
  --> T0 : ∀ {w : Cf 5 → ℝ}, W5 w → Tendsto (fun t => ∫ (x : Cf 5), w x * ‖χ (t • x) * F x + ↑t * 0 (t • x) * F x‖ ^ 2) (𝓝 0) (𝓝 (∫ (x : Cf 5), w x * ‖F x‖ ^ 2))
  simp only [Pi.zero_apply, mul_zero, zero_mul, add_zero] at T0
  --> T0 : ∀ {w : Cf 5 → ℝ}, W5 w → Tendsto (fun t => ∫ (x : Cf 5), w x * ‖χ (t • x) * F x‖ ^ 2) (𝓝 0) (𝓝 (∫ (x : Cf 5), w x * ‖F x‖ ^ 2))
  have T1 := T0 ((Wt.const 1).w5 0)
  --> T1 : Tendsto (fun t => ∫ (x : Cf 5), 1 * ‖χ (t • x) * F x‖ ^ 2) (𝓝 0) (𝓝 (∫ (x : Cf 5), 1 * ‖F x‖ ^ 2))
  have T2 := fun i k => T ((Wt.const 1).w5 0) (g.d1 i k) ⟨dF_cont sm i k, c.fderiv_apply ℝ _⟩
  --> T2 : ∀ (i : Fin 5) (k : Fin 3), Tendsto (fun t => ∫ (x : Cf 5), 1 * ‖χ (t • x) * dF F i k x + ↑t * dF χ i k (t • x) * F x‖ ^ 2) (𝓝 0) (𝓝 (∫ (x : Cf 5), 1 * ‖dF F i k x‖ ^ 2))
  simp only [one_mul, ← d] at T1 T2
  --> T1 : Tendsto (fun t => ∫ (x : Cf 5), ‖χ (t • x) * F x‖ ^ 2) (𝓝 0) (𝓝 (∫ (x : Cf 5), ‖F x‖ ^ 2))
  --> T2 : ∀ (i : Fin 5) (k : Fin 3), Tendsto (fun t => ∫ (x : Cf 5), ‖dF (fun x => χ (t • x) * F x) i k x‖ ^ 2) (𝓝 0) (𝓝 (∫ (x : Cf 5), ‖dF F i k x‖ ^ 2))
  have e1 := fun i => ((tendsto_finset_sum Finset.univ fun k _ => T2 i k).div_const 2).sub (T0 (wt_Vt.w5 i))
  --> e1 : ∀ (i : Fin 5), Tendsto (fun x => (∑ c, ∫ (x_1 : Cf 5), ‖dF (fun x_2 => χ (x • x_2) * F x_2) i c x_1‖ ^ 2) / 2 - ∫ (x_1 : Cf 5), Vt (x_1 i) * ‖χ (x • x_1) * F x_1‖ ^ 2) (𝓝 0) (𝓝 ((∑ c, ∫ (x : Cf 5), ‖dF F i c x‖ ^ 2) / 2 - ∫ (x : Cf 5), Vt (x i) * ‖F x‖ ^ 2))
  have e : Tendsto (fun t : ℝ => Etot fun x => χ (t • x) * F x) (𝓝 0) (𝓝 (Etot F)) :=
    ((((((e1 0).const_mul 3).add ((e1 3).const_mul 2)).add ((T0 (w5_pair 0 1)).const_mul 3)).add ((T0 (w5_pair 0 3)).const_mul 6)).add (T0 (w5_pair 3 4))).add (T1.const_mul _)
  refine ge_of_tendsto (x := 𝓝[≠] 0) (tendsto_nhdsWithin_of_tendsto_nhds (e.sub (T1.const_mul b))) (eventually_nhdsWithin_of_forall fun t (ht : t ≠ 0) => ?_)
  --> t : ℝ;  ht : t ≠ 0  ⊢ 0 ≤ (Etot fun x => χ (t • x) * F x) - b * ∫ (x : Cf 5), ‖χ (t • x) * F x‖ ^ 2
  have c2 : HasCompactSupport fun x => χ (t • x) * F x := (c.comp_smul ht).mul_right
  exact up_cs hb (good_cs ((sm.comp (contDiff_const_smul t)).mul g.sm) c2 fun i j a b x => by
    --> hb : ∀ (ψ : (Fin 5 → Space) → ℝ), Mol.IsState ψ → b✝ ≤ Mol.energy ψ;  i j : Fin 5;  a : i ≠ j
    --> b : ↑i < 3 ↔ ↑j < 3;  x : Fin 5 → Space
    --> ⊢ χ (t • x ∘ ⇑(Equiv.swap i j)) * F (x ∘ ⇑(Equiv.swap i j)) = -(χ (t • x) * F x)
    change χ ((t • x) ∘ Equiv.swap i j) * _ = -(χ (t • x) * _); rw [cp, g.pa i j a b, mul_neg]) c2

def kk (Φ : ℝ → ℝ → ℝ) (p q : Gs × Gs) : ℝ := k4 Φ p.1 q.1 p.2 q.2
def tp (F G : Gs →₀ ℂ) : Gs × Gs →₀ ℂ := ∑ g ∈ F.support, ∑ h ∈ G.support, Finsupp.single (g, h) (F g * G h)
lemma ev_tp (a : Gs × Gs → ℂ) (F G) : ev a (tp F G) = ev (fun g => ev (fun h => a (g, h)) G) F := by
  simp only [tp, map_sum, ev_single]; /-> ⊢ ∑ x ∈ F.support, ∑ x_1 ∈ G.support, F x * G x_1 * a (x, x_1) = (ev fun g => (ev fun h => a (g, h)) G) F -/ simp only [ev_def, Finset.mul_sum, mul_assoc]
def fu2 (Z : Gs × Gs →₀ ℂ) (p : Space × Space) : ℂ := ev (fun g : Gs × Gs => (g.1.f p.1 : ℂ) * g.2.f p.2) Z
lemma fu2_tp (F G p) : fu2 (tp F G) p = (fu F).1 p.1 * (fu G).1 p.2 := by simp only [fu2, ev_tp, ev_cmul, ev_mulc, fu_val]
lemma Ker.fu2 {k Φ} (K : Ker k Φ) (Z Z') : Integrable (fun p : Space × Space => (k ‖p.1 - p.2‖ : ℂ) * (conj (fu2 Z p) * fu2 Z' p)) ∧
    ∫ p : Space × Space, (k ‖p.1 - p.2‖ : ℂ) * (conj (fu2 Z p) * fu2 Z' p) = ses (kk Φ) Z Z' := by
  have e : ∀ p : Space × Space, (k ‖p.1 - p.2‖ : ℂ) * (conj (H7.fu2 Z p) * H7.fu2 Z' p) = ∑ y ∈ Z'.support, ∑ x ∈ Z.support, conj (Z x) * Z' y *
      (k ‖p.1 - p.2‖ * (x.1.f p.1 * y.1.f p.1 * (x.2.f p.2 * y.2.f p.2)) : ℝ) := fun p => by
    --> p : Space × Space
    --> ⊢ … = ∑ y ∈ Z'.support, ∑ x ∈ Z.support, (starRingEnd ℂ) (Z x) * Z' y * ↑(k ‖p.1 - p.2‖ * (x.1.f p.1 * y.1.f p.1 * (x.2.f p.2 * y.2.f p.2)))
    simp only [H7.fu2, ev_def, map_sum, Finset.mul_sum, Finset.sum_mul, map_mul, Complex.conj_ofReal]; congr! 2; push_cast; /-> x✝¹ : Gs × Gs;  a✝¹ : x✝¹ ∈ Z'.support;  x✝ : Gs × Gs;  a✝ : x✝ ∈ Z.support  ⊢ ↑(k ‖p.1 - p.2‖) * ((starRingEnd ℂ) (Z x✝) * (↑(x✝.1.f p.1) * ↑(x✝.2.f p.2)) * (Z' x✝¹ * (↑(x✝¹.1.f p.1) * ↑(x✝¹.2.f p.2)))) = (starRingEnd ℂ) (Z x✝) * Z' x✝¹ * (↑(k ‖p.1 - p.2‖) * (↑(x✝.1.f p.1) * ↑(x✝¹.1.f p.1) * (↑(x✝.2.f p.2) * ↑(x✝¹.2.f p.2)))) -/ ring
  have I : ∀ x y : Gs × Gs, Integrable fun p : Space × Space => conj (Z x) * Z' y * (k ‖p.1 - p.2‖ * (x.1.f p.1 * y.1.f p.1 * (x.2.f p.2 * y.2.f p.2)) : ℝ) :=
    fun x y => (int_4 K x.1 y.1 x.2 y.2).1.ofReal.const_mul _
  have I2 := fun y => integrable_finset_sum Z.support fun x _ => I x y
  --> I2 : ∀ (y : Gs × Gs), Integrable (fun a => ∑ i ∈ Z.support, (starRingEnd ℂ) (Z i) * Z' y * ↑(k ‖a.1 - a.2‖ * (i.1.f a.1 * y.1.f a.1 * (i.2.f a.2 * y.2.f a.2)))) volume
  simp only [e]
  --> ⊢ Integrable (fun p => ∑ y ∈ Z'.support, ∑ x ∈ Z.support, (starRingEnd ℂ) (Z x) * Z' y * ↑(k ‖p.1 - p.2‖ * (x.1.f p.1 * y.1.f p.1 * (x.2.f p.2 * y.2.f p.2)))) volume ∧ ∫ (p : Space × Space), ∑ y ∈ Z'.support, ∑ x ∈ Z.support, (starRingEnd ℂ) (Z x) * Z' y * ↑(k ‖p.1 - p.2‖ * (x.1.f p.1 * y.1.f p.1 * (x.2.f p.2 * y.2.f p.2))) = ses (kk Φ) Z Z'
  refine ⟨integrable_finset_sum _ fun y _ => I2 y, ?_⟩
  --> ⊢ ∫ (p : Space × Space), ∑ y ∈ Z'.support, ∑ x ∈ Z.support, (starRingEnd ℂ) (Z x) * Z' y * ↑(k ‖p.1 - p.2‖ * (x.1.f p.1 * y.1.f p.1 * (x.2.f p.2 * y.2.f p.2))) = ses (kk Φ) Z Z'
  rw [integral_finset_sum _ fun y _ => I2 y, ses_def]; refine Finset.sum_congr rfl fun y _ => ?_
  --> y : Gs × Gs;  x✝ : y ∈ Z'.support
  --> ⊢ ∫ (a : Space × Space), ∑ i ∈ Z.support, (starRingEnd ℂ) (Z i) * Z' y * ↑(k ‖a.1 - a.2‖ * (i.1.f a.1 * y.1.f a.1 * (i.2.f a.2 * y.2.f a.2))) ∂volume = ∑ x ∈ Z.support, (starRingEnd ℂ) (Z x) * Z' y * ↑(kk Φ x y)
  rw [integral_finset_sum _ fun x _ => I x y]; /-> ⊢ ∑ i ∈ Z.support, ∫ (a : Space × Space), … ∂volume = … -/ simp only [integral_const_mul, integral_complex_ofReal, (int_4 K _ _ _ _).2, kk]

def h0 (u v : NS) : ℝ := (Tf u v).re - (Wf Vt u v).re
lemma ins3 {A : Type} (v a b c d : A) : (Fin.insertNth 3 v ![a, b, c, d] : Fin 5 → A) = ![a, b, c, v, d] := by funext i; /-> i : Fin (4 + 1)  ⊢ Fin.insertNth 3 v ![a, b, c, d] i = ![a, b, c, v, d] i -/ fin_cases i <;> rfl
lemma ins2' {A : Type} (v a b c : A) : (Fin.insertNth 2 v ![a, b, c] : Fin 4 → A) = ![a, b, v, c] := by funext i; /-> i : Fin (3 + 1)  ⊢ Fin.insertNth 2 v ![a, b, c] i = ![a, b, v, c] i -/ fin_cases i <;> rfl
lemma ins3' {A : Type} (v a b c : A) : (Fin.insertNth 3 v ![a, b, c] : Fin 4 → A) = ![a, b, c, v] := by funext i; /-> i : Fin (3 + 1)  ⊢ Fin.insertNth 3 v ![a, b, c] i = ![a, b, c, v] i -/ fin_cases i <;> rfl
lemma ins0 {A : Type} {k} (v : A) (a : Fin k → A) : (Fin.insertNth 0 v a : Fin (k + 1) → A) = Matrix.vecCons v a := Fin.insertNth_zero' _ _
set_option maxHeartbeats 300000 in
lemma upper_an {b : ℝ} (hb : ∀ ψ, Mol.IsState ψ → b ≤ Mol.energy ψ) (M : ℕ) (φ : ℕ → Gs →₀ ℂ)
    (on : ∀ p < M, ∀ q < M, ses kS (φ p) (φ q) = if p = q then 1 else 0) {t : T5 ℝ} (ht : Anti t) :
    (b - nuclearRepulsion nuclei) * nr M t ≤ OS M (q1 M fun p q => h0 (fu (φ p)) (fu (φ q))) t +
      PS M (q2 M fun a b c d => (ses (kk pot) (tp (φ a) (φ b)) (tp (φ c) (φ d))).re) t := by
  let f := fun p => fu (φ p)
  let c := fun I : Fin 5 → ℕ => t (I 0) (I 1) (I 2) (I 3) (I 4)
  let P := fun (g : Fin 5 → ℕ → Space → ℂ) (x : Cf 5) => ∑ I ∈ box 5 M, (c I : ℂ) * ∏ l, g l (I l) (x l)
  have mem : ∀ {I : Fin 5 → ℕ}, I ∈ box 5 M ↔ ∀ l, I l < M := by simp [box]
  have Pd : ∀ g, (∀ l p, Dec (g l p)) → PDec (P g) := fun g d => by
    --> g : Fin 5 → ℕ → Space → ℂ;  d : ∀ (l : Fin 5) (p : ℕ), Dec (g l p)  ⊢ PDec (P g)
    refine ⟨continuous_finset_sum _ fun I _ => continuous_const.mul (continuous_finset_prod _ fun l _ => (d _ _).1.comp (continuous_apply l)),
      fun y => ∑ q ∈ Finset.univ ×ˢ Finset.range M, ‖g q.1 q.2 y‖, Dec.sum _ fun _ => (d _ _).norm, ∑ I ∈ box 5 M, ‖(c I : ℂ)‖, fun x => ?_⟩
    --> x : Cf 5
    --> ⊢ ‖P g x‖ ≤ (∑ I ∈ box 5 M, ‖↑(c I)‖) * ∏ i, (fun y => ∑ q ∈ Finset.univ ×ˢ Finset.range M, ‖g q.1 q.2 y‖) (x i)
    rw [Finset.sum_mul]; refine norm_sum_le_of_le _ fun I hI => ?_
    --> I : Fin 5 → ℕ;  hI : I ∈ box 5 M  ⊢ ‖↑(c I) * ∏ l, g l (I l) (x l)‖ ≤ ‖↑(c I)‖ * …
    rw [norm_mul, norm_prod]; gcongr with l
    --> l : Fin 5;  a✝ : l ∈ Finset.univ
    --> ⊢ ‖g l (I l) (x l)‖ ≤ (fun y => ∑ q ∈ Finset.univ ×ˢ Finset.range M, ‖g q.1 q.2 y‖) (x l)
    exact Finset.single_le_sum (f := fun q : Fin 5 × ℕ => ‖g q.1 q.2 (x l)‖) (a := (l, I l)) (fun _ _ => norm_nonneg _) (by simpa using mem.1 hI l)
  have fs : ∀ p, ContDiff ℝ (⊤ : ℕ∞) (f p).1 := fun p => by
    --> p : ℕ  ⊢ ContDiff ℝ ↑⊤ ↑(f p)
    rw [funext (fu_val (φ p))]; simp only [ev_def]
    --> ⊢ ContDiff ℝ ↑⊤ fun x => ∑ x_1 ∈ (φ p).support, (φ p) x_1 * ↑(x_1.f x)
    exact ContDiff.sum fun g _ => contDiff_const.mul (Complex.ofRealCLM.contDiff.comp (((contDiff_id.sub contDiff_const).norm_sq ℝ).neg.div_const _).exp)
  let F := P fun _ p => (f p).1
  have sm : ContDiff ℝ (⊤ : ℕ∞) F := ContDiff.sum fun I _ => contDiff_const.mul (contDiff_prod fun l _ => (fs _).comp (contDiff_apply _ _ l))
  let g' := fun (i : Fin 5) k (l : Fin 5) p => if l = i then pd k (f p) else (f p).1
  have dg : ∀ i k l p, Dec (g' i k l p) := fun i k l p => by dsimp only [g']; split_ifs; /-> i : Fin 5;  k : Fin 3;  l : Fin 5;  p : ℕ;  h✝ : l = i  ⊢ Dec (pd k (f p)) -/ exacts [pd_dec _ _, ns_dec _]
  have d : ∀ i k, dF F i k = P (g' i k) := fun i k => funext fun x => by
    --> i : Fin 5;  k : Fin 3;  x : Cf 5  ⊢ dF F i k x = P (g' i k) x
    refine HasDerivAt.unique (dF_line sm i k x) (HasDerivAt.fun_sum fun I _ => HasDerivAt.const_mul _ ?_)
    --> I : Fin 5 → ℕ;  x✝ : I ∈ box 5 M
    --> ⊢ HasDerivAt (fun t => ∏ l, (fun x p => ↑(f p)) l (I l) ((x + t • Pi.single i (ee k)) l)) (∏ l, g' i k l (I l) (x l)) 0
    simpa [Fin.prod_univ_succAbove _ i, g'] using (pd_pd k (f (I i)) (x i)).mul_const (∏ l, (f (I (i.succAbove l))).1 (x (i.succAbove l)))
  have G : Good F := by
    refine ⟨sm, Pd (fun _ p => (f p).1) fun _ p => ns_dec (f p), fun i k => by rw [d i k]; exact Pd (g' i k) (dg i k), fun i j a b x => ?_⟩
    --> hb : ∀ (ψ : (Fin 5 → Space) → ℝ), Mol.IsState ψ → b✝ ≤ Mol.energy ψ;  i j : Fin 5;  a : i ≠ j
    --> b : ↑i < 3 ↔ ↑j < 3;  x : Fin 5 → Space  ⊢ F (x ∘ ⇑(Equiv.swap i j)) = -F x
    simp only [F, P, ← Finset.sum_neg_distrib]
    --> ⊢ ∑ x_1 ∈ box 5 M, ↑(c x_1) * ∏ x_2, ↑(f (x_1 x_2)) ((x ∘ ⇑(Equiv.swap i j)) x_2) = ∑ x_1 ∈ box 5 M, -(↑(c x_1) * ∏ x_2, ↑(f (x_1 x_2)) (x x_2))
    refine Finset.sum_nbij' (· ∘ Equiv.swap i j) (· ∘ Equiv.swap i j) (fun I h => mem.2 fun l => mem.1 h (Equiv.swap i j l)) (fun I h => mem.2 fun l => mem.1 h (Equiv.swap i j l))
      (fun I _ => by ext; simp) (fun I _ => by ext; simp) fun I _ => ?_
    --> I : Fin 5 → ℕ;  x✝ : I ∈ box 5 M
    --> ⊢ ↑(c I) * ∏ x_1, ↑(f (I x_1)) ((x ∘ ⇑(Equiv.swap i j)) x_1) = -(↑(c (I ∘ ⇑(Equiv.swap i j))) * ∏ x_1, ↑(f ((I ∘ ⇑(Equiv.swap i j)) x_1)) (x x_1))
    have s3 : ∀ a b c d e, t c b a d e = -t a b c d e := fun a b c d e => by rw [ht.s1, ht.s2, ht.s1, neg_neg]
    have : c (I ∘ Equiv.swap i j) = -c I := by
      have : ∀ i j : Fin 5, i ≠ j → (i.val < 3 ↔ j.val < 3) → ⇑(Equiv.swap i j) = ![1,0,2,3,4] ∨ ⇑(Equiv.swap i j) = ![0,2,1,3,4] ∨ ⇑(Equiv.swap i j) = ![0,1,2,4,3] ∨ ⇑(Equiv.swap i j) = ![2,1,0,3,4] := by decide +kernel
      rcases this i j a b with h | h | h | h <;> rw [h]
      --> h : ⇑(Equiv.swap i j) = ![1, 0, 2, 3, 4]  ⊢ c (I ∘ ![1, 0, 2, 3, 4]) = -c I
      exacts [ht.s1 (I 0) (I 1) (I 2) (I 3) (I 4), ht.s2 (I 0) (I 1) (I 2) (I 3) (I 4), ht.s4 (I 0) (I 1) (I 2) (I 3) (I 4), s3 (I 0) (I 1) (I 2) (I 3) (I 4)]
    rw [this, ← Equiv.prod_comp (Equiv.swap i j)]; /-> ⊢ ↑(c I) * ∏ i_1, ↑(f (I ((Equiv.swap i j) i_1))) ((x ∘ ⇑(Equiv.swap i j)) ((Equiv.swap i j) i_1)) = -(↑(-c I) * …) -/ simp
  have X : ∀ {w}, W5 w → ∀ g, (∀ l p, Dec (g l p)) → ∫ x, w x * ‖P g x‖ ^ 2 =
      ∑ I ∈ box 5 M, ∑ J ∈ box 5 M, c I * (∫ x : Cf 5, (w x : ℂ) * ∏ l, conj (g l (I l) (x l)) * g l (J l) (x l)).re * c J := by
    intro w hw g d
    --> w : Cf 5 → ℝ;  hw : W5 w;  g : Fin 5 → ℕ → Space → ℂ;  d : ∀ (l : Fin 5) (p : ℕ), Dec (g l p)
    have I1 := fun I J : Fin 5 → ℕ => hw.2 _ fun l => (d l (I l)).conj.mul (d l (J l))
    --> I1 : ∀ (I J : Fin 5 → ℕ), Integrable (fun x => ↑(w x) * ∏ l, (starRingEnd ℂ) (g l (I l) (x l)) * g l (J l) (x l)) volume
    have I2 := fun I J => ((I1 I J).re.const_mul (c I)).mul_const (c J)
    --> I2 : ∀ (I J : Fin 5 → ℕ), Integrable (fun x => c I * RCLike.re (↑(w x) * ∏ l, (starRingEnd ℂ) (g l (I l) (x l)) * g l (J l) (x l)) * c J) volume
    simp only [← RCLike.re_to_complex, ← integral_re (I1 _ _), ← integral_const_mul, ← integral_mul_const, ← integral_finset_sum _ fun J _ => I2 _ J]
    --> ⊢ ∫ (x : Cf 5), w x * ‖P g x‖ ^ 2 = ∑ x ∈ box 5 M, ∫ (a : Cf 5), ∑ i ∈ box 5 M, c x * RCLike.re (↑(w a) * ∏ l, (starRingEnd ℂ) (g l (x l) (a l)) * g l (i l) (a l)) * c i ∂volume
    rw [← integral_finset_sum _ fun I _ => integrable_finset_sum _ fun J _ => I2 I J]; congr 1; ext x
    --> x : Cf 5
    --> ⊢ w x * ‖P g x‖ ^ 2 = ∑ i ∈ box 5 M, ∑ i_1 ∈ box 5 M, c i * RCLike.re (↑(w x) * ∏ l, (starRingEnd ℂ) (g l (i l) (x l)) * g l (i_1 l) (x l)) * c i_1
    have : w x * ‖P g x‖ ^ 2 = (w x * (conj (P g x) * P g x)).re := by rw [Complex.conj_mul']; /-> ⊢ w x * ‖P g x‖ ^ 2 = (↑(w x) * ↑‖P g x‖ ^ 2).re -/ norm_cast
    rw [this]; simp only [P, map_sum]; rw [Finset.sum_mul_sum]; simp only [Finset.mul_sum, Complex.re_sum, Finset.prod_mul_distrib, map_mul, map_prod, Complex.conj_ofReal]
    --> ⊢ ∑ x_1 ∈ box 5 M, ∑ i ∈ box 5 M, (↑(w x) * ((↑(c x_1) * ∏ x_2, (starRingEnd ℂ) (g x_2 (x_1 x_2) (x x_2))) * (↑(c i) * ∏ l, g l (i l) (x l)))).re = ∑ x_1 ∈ box 5 M, ∑ x_2 ∈ box 5 M, c x_1 * RCLike.re (↑(w x) * ((∏ x_3, (starRingEnd ℂ) (g x_3 (x_1 x_3) (x x_3))) * ∏ x_3, g x_3 (x_2 x_3) (x x_3))) * c x_2
    congr! 2; simp only [RCLike.re_to_complex, Complex.mul_re, Complex.mul_im, Complex.ofReal_re, Complex.ofReal_im]; /-> x✝¹ : Fin 5 → ℕ;  a✝¹ : x✝¹ ∈ box 5 M;  x✝ : Fin 5 → ℕ;  a✝ : x✝ ∈ box 5 M  ⊢ (long) -/ ring
  have O : ∀ {k} (σ : Fin k → Fin 5), ∀ I ∈ box 5 M, ∀ J ∈ box 5 M, ∏ l, ∫ x, conj ((f (I (σ l))).1 x) * (f (J (σ l))).1 x = if ∀ l, I (σ l) = J (σ l) then 1 else 0 := by
    intro k σ I hI J hJ
    --> k : ℕ;  σ : Fin k → Fin 5;  I : Fin 5 → ℕ;  hI : I ∈ box 5 M;  J : Fin 5 → ℕ;  hJ : J ∈ box 5 M
    have : ∀ l, ∫ x, conj ((f (I (σ l))).1 x) * (f (J (σ l))).1 x = if I (σ l) = J (σ l) then 1 else 0 := fun l => by
      --> l : Fin k
      --> ⊢ ∫ (x : Space), (starRingEnd ℂ) (↑(f (I (σ l))) x) * ↑(f (J (σ l))) x = if I (σ l) = J (σ l) then 1 else 0
      rw [← on _ (mem.1 hI (σ l)) _ (mem.1 hJ (σ l)), ← Sf_fu]; /-> ⊢ … = Sf (fu (φ (I (σ l)))) (fu (φ (J (σ l)))) -/ rfl
    simp only [this]; /-> ⊢ (∏ x, if I (σ x) = J (σ x) then 1 else 0) = if ∀ (l : Fin k), I (σ l) = J (σ l) then 1 else 0 -/ simp [Finset.prod_boole]
  have ins : ∀ {k} (i : Fin (k + 1)) (g : (Fin (k + 1) → ℕ) → ℝ), ∑ I ∈ box (k + 1) M, g I = ∑ s ∈ box k M, ∑ a ∈ Finset.range M, g (i.insertNth a s) := by
    intro k i g; rw [Finset.sum_comm, ← Finset.sum_product']; symm
    --> k : ℕ;  i : Fin (k + 1);  g : (Fin (k + 1) → ℕ) → ℝ
    --> ⊢ ∑ x ∈ Finset.range M ×ˢ box k M, g (i.insertNth x.1 x.2) = ∑ I ∈ box (k + 1) M, g I
    exact Finset.sum_equiv (Fin.insertNthEquiv (fun _ => ℕ) i) (fun p => by simp [box, i.forall_iff_succAbove]) (fun _ _ => rfl)
  have Y1 : ∀ {w}, Wt w → ∀ i (g : Fin 5 → ℕ → Space → ℂ), (∀ l p, Dec (g l p)) → (∀ l p, g (i.succAbove l) p = (f p).1) → ∫ x, w (x i) * ‖P g x‖ ^ 2 =
      ∑ s ∈ box 4 M, q1 M (fun p q => (∫ x, (w x : ℂ) * (conj (g i p x) * g i q x)).re) fun a => c (i.insertNth a s) := by
    intro w hw i g d e
    --> w : Space → ℝ;  hw : Wt w;  i : Fin 5;  g : Fin 5 → ℕ → Space → ℂ
    --> d : ∀ (l : Fin 5) (p : ℕ), Dec (g l p);  e : ∀ (l : Fin 4) (p : ℕ), g (i.succAbove l) p = ↑(f p)
    rw [X (hw.w5 i) g d, Finset.sum_congr rfl fun I hI => Finset.sum_congr rfl fun J hJ => by
      --> I : Fin 5 → ℕ;  hI : I ∈ box 5 M;  J : Fin 5 → ℕ;  hJ : J ∈ box 5 M
      --> ⊢ c I * (∫ (x : Cf 5), ↑(w (x i)) * ∏ l, (starRingEnd ℂ) (g l (I l) (x l)) * g l (J l) (x l)).re * c J = ?m.1731 I J
      rw [(prod1 hw i fun l => (d l (I l)).conj.mul (d l (J l))).2]]
    --> ⊢ ∑ I ∈ box 5 M, ∑ J ∈ box 5 M, c I * ((∫ (x : Space), ↑(w x) * ((starRingEnd ℂ) (g i (I i) x) * g i (J i) x)) * ∏ l, ∫ (x : Space), (starRingEnd ℂ) (g (i.succAbove l) (I (i.succAbove l)) x) * g (i.succAbove l) (J (i.succAbove l)) x).re * c J = …
    simp only [e]
    --> ⊢ ∑ x ∈ box 5 M, ∑ x_1 ∈ box 5 M, c x * ((∫ (x_2 : Space), ↑(w x_2) * ((starRingEnd ℂ) (g i (x i) x_2) * g i (x_1 i) x_2)) * ∏ x_2, ∫ (x_3 : Space), (starRingEnd ℂ) (↑(f (x (i.succAbove x_2))) x_3) * ↑(f (x_1 (i.succAbove x_2))) x_3).re * c x_1 = …
    rw [Finset.sum_congr rfl fun I hI => Finset.sum_congr rfl fun J hJ => by rw [O i.succAbove I hI J hJ], ins i]
    --> ⊢ ∑ s ∈ box 4 M, ∑ a ∈ Finset.range M, ∑ J ∈ box 5 M, c (i.insertNth a s) * ((∫ (x : Space), ↑(w x) * ((starRingEnd ℂ) (g i (i.insertNth a s i) x) * g i (J i) x)) * if ∀ (l : Fin 4), i.insertNth a s (i.succAbove l) = J (i.succAbove l) then 1 else 0).re * c J = …
    refine Finset.sum_congr rfl fun s hs => Finset.sum_congr rfl fun a _ => ?_
    --> s : Fin 4 → ℕ;  hs : s ∈ box 4 M;  a : ℕ;  x✝ : a ∈ Finset.range M
    --> ⊢ … = ∑ b ∈ Finset.range M, (fun a b => (fun a => c (i.insertNth a s)) a * … a b * (fun a => c (i.insertNth a s)) b) a b
    rw [ins i]; /-> ⊢ ∑ s_1 ∈ box 4 M, ∑ a_1 ∈ Finset.range M, c (i.insertNth a s) * ((∫ (x : Space), ↑(w x) * (… * g i (i.insertNth a_1 s_1 i) x)) * if ∀ (l : Fin 4), i.insertNth a s (i.succAbove l) = i.insertNth a_1 s_1 (i.succAbove l) then 1 else 0).re * c (i.insertNth a_1 s_1) = … -/ simp [← funext_iff, apply_ite Complex.re, hs]
  have Y2 : ∀ (i : Fin 5) (j : Fin 4), E2 F i (i.succAbove j) = ∑ s ∈ box 3 M, q2 M (fun a b c d => (ses (kk pot) (tp (φ a) (φ b)) (tp (φ c) (φ d))).re) fun a b => c (i.insertNth a (j.insertNth b s)) := by
    intro i j
    --> i : Fin 5;  j : Fin 4
    have e : ∀ a b c d, ∫ p : Space × Space, ((‖p.1 - p.2‖⁻¹ : ℝ) : ℂ) * (conj ((f a).1 p.1) * (f c).1 p.1) * (conj ((f b).1 p.2) * (f d).1 p.2) = ses (kk pot) (tp (φ a) (φ b)) (tp (φ c) (φ d)) := by
      intro a b c d; rw [← (kerV.fu2 _ _).2]; congr 1; ext p; simp only [fu2_tp, map_mul, f]; ring
    rw [E2, X (w5_pair _ _) _ fun _ _ => ns_dec _, Finset.sum_congr rfl fun I hI => Finset.sum_congr rfl fun J hJ => by
      --> I : Fin 5 → ℕ;  hI : I ∈ box 5 M;  J : Fin 5 → ℕ;  hJ : J ∈ box 5 M
      --> ⊢ c I * (∫ (x : Cf 5), ↑‖x i - x (i.succAbove j)‖⁻¹ * ∏ l, (starRingEnd ℂ) (↑(f (I l)) (x l)) * ↑(f (J l)) (x l)).re * c J = ?m.2013 I J
      rw [(prod2 i j fun l => (ns_dec (f (I l))).conj.mul (ns_dec (f (J l)))).2, O (fun l => i.succAbove (j.succAbove l)) I hI J hJ, e], ins i, ins j]
    --> ⊢ ∑ s ∈ box 3 M, ∑ a ∈ Finset.range M, ∑ a_1 ∈ Finset.range M, ∑ J ∈ box 5 M, c (i.insertNth a_1 (j.insertNth a s)) * (ses (kk pot) (tp (φ (i.insertNth a_1 (j.insertNth a s) i)) (φ (i.insertNth a_1 (j.insertNth a s) (i.succAbove j)))) (tp (φ (J i)) (φ (J (i.succAbove j)))) * if ∀ (l : Fin 3), i.insertNth a_1 (j.insertNth a s) (i.succAbove (j.succAbove l)) = J (i.succAbove (j.succAbove l)) then 1 else 0).re * c J = …
    refine Finset.sum_congr rfl fun s hs => Finset.sum_comm.trans (Finset.sum_congr rfl fun a _ => Finset.sum_congr rfl fun b _ => ?_)
    --> hb : ∀ (ψ : (Fin 5 → Space) → ℝ), Mol.IsState ψ → b✝ ≤ Mol.energy ψ;  s : Fin 3 → ℕ;  hs : s ∈ box 3 M
    --> a : ℕ;  x✝¹ : a ∈ Finset.range M;  b : ℕ;  x✝ : b ∈ Finset.range M  ⊢ (long)
    rw [ins i, ins j]; simp [← funext_iff, apply_ite Complex.re, hs]; /-> ⊢ ∑ x ∈ Finset.range M, ∑ x_1 ∈ Finset.range M, c (i.insertNth a (j.insertNth b s)) * (ses (kk pot) (tp (φ a) (φ b)) (tp (φ x_1) (φ x))).re * c (i.insertNth x_1 (j.insertNth x s)) = S2 M fun c_1 d => c (i.insertNth a (j.insertNth b s)) * (ses (kk pot) (tp (φ a) (φ b)) (tp (φ c_1) (φ d))).re * c (i.insertNth c_1 (j.insertNth d s)) -/ exact Finset.sum_comm
  have Z1 : ∀ i, E1 F i = ∑ s ∈ box 4 M, q1 M (fun p q => h0 (f p) (f q)) fun a => c (i.insertNth a s) := fun i => by
    --> i : Fin 5  ⊢ E1 F i = ∑ s ∈ box 4 M, q1 M (fun p q => h0 (f p) (f q)) fun a => c (i.insertNth a s)
    have a := fun k => Y1 (Wt.const 1) i (g' i k) (dg i k) (by simp [g'])
    --> a : ∀ (k : Fin 3), ∫ (x : Cf 5), 1 * ‖P (g' i k) x‖ ^ 2 = ∑ s ∈ box 4 M, q1 M (fun p q => (∫ (x : Space), ↑1 * ((starRingEnd ℂ) (g' i k i p x) * g' i k i q x)).re) fun a => c (i.insertNth a s)
    simp only [one_mul, Complex.ofReal_one] at a
    --> a : ∀ (k : Fin 3), ∫ (x : Cf 5), ‖P (g' i k) x‖ ^ 2 = ∑ x ∈ box 4 M, q1 M (fun p q => (∫ (x : Space), (starRingEnd ℂ) (g' i k i p x) * g' i k i q x).re) fun a => c (i.insertNth a x)
    rw [E1, Y1 wt_Vt i _ (fun _ _ => ns_dec _) fun _ _ => rfl]
    --> ⊢ ((∑ k, ∫ (x : Cf 5), ‖dF F i k x‖ ^ 2) / 2 - ∑ s ∈ box 4 M, q1 M (fun p q => (∫ (x : Space), ↑(Vt x) * ((starRingEnd ℂ) (↑(f p) x) * ↑(f q) x)).re) fun a => c (i.insertNth a s)) = …
    simp only [d, a, Fin.sum_univ_three, q1, S2, ← Finset.sum_add_distrib, Finset.sum_div, ← Finset.sum_sub_distrib]
    congr! 3; simp [g', h0, Tf, Wf, Fin.sum_univ_three]; /-> x✝² : Fin 4 → ℕ;  a✝² : x✝² ∈ box 4 M;  a✝¹ : x✝¹ ∈ Finset.range M;  a✝ : x✝ ∈ Finset.range M  ⊢ (long) -/ ring
  have Z0 : ∫ x, ‖F x‖ ^ 2 = nr M t := by
    have a := X ((Wt.const 1).w5 0) (fun _ p => (f p).1) fun _ _ => ns_dec _
    --> a : ∫ (x : Cf 5), 1 * ‖P (fun x p => ↑(f p)) x‖ ^ 2 = ∑ I ∈ box 5 M, ∑ J ∈ box 5 M, c I * (∫ (x : Cf 5), ↑1 * ∏ l, (starRingEnd ℂ) (↑(f (I l)) (x l)) * ↑(f (J l)) (x l)).re * c J
    simp only [one_mul, Complex.ofReal_one] at a
    --> a : ∫ (x : Cf 5), ‖P (fun x p => ↑(f p)) x‖ ^ 2 = ∑ x ∈ box 5 M, ∑ x_1 ∈ box 5 M, c x * (∫ (x_2 : Cf 5), ∏ l, (starRingEnd ℂ) (↑(f (x l)) (x_2 l)) * ↑(f (x_1 l)) (x_2 l)).re * c x_1
    rw [a, Finset.sum_congr rfl (g := fun I => c I ^ 2)]
    --> ⊢ ∑ I ∈ box 5 M, c I ^ 2 = nr M t
    · simp only [box_succ, box_zero]; /-> ⊢ ∑ x ∈ Finset.range M, ∑ x_1 ∈ Finset.range M, ∑ x_2 ∈ Finset.range M, ∑ x_3 ∈ Finset.range M, ∑ x_4 ∈ Finset.range M, c ![x, x_1, x_2, x_3, x_4] ^ 2 = nr M t -/ rfl
    --> ⊢ ∀ x ∈ box 5 M, ∑ x_1 ∈ box 5 M, c x * (∫ (x_2 : Cf 5), ∏ l, (starRingEnd ℂ) (↑(f (x l)) (x_2 l)) * ↑(f (x_1 l)) (x_2 l)).re * c x_1 = c x ^ 2
    · intro I hI
      --> I : Fin 5 → ℕ;  hI : I ∈ box 5 M
      --> ⊢ ∑ x ∈ box 5 M, c I * (∫ (x_1 : Cf 5), ∏ l, (starRingEnd ℂ) (↑(f (I l)) (x_1 l)) * ↑(f (x l)) (x_1 l)).re * c x = c I ^ 2
      rw [Finset.sum_congr rfl fun J hJ => by rw [integral_fintype_prod_volume_eq_prod fun l x => conj ((f (I l)).1 x) * (f (J l)).1 x, O (fun l => l) I hI J hJ]]
      --> ⊢ ∑ J ∈ box 5 M, c I * (if ∀ (l : Fin 5), I l = J l then 1 else 0).re * c J = c I ^ 2
      simp [← funext_iff, apply_ite Complex.re, hI, sq]
  have := up_good hb G
  --> this : 0 ≤ Etot F - b * ∫ (x : Cf 5), ‖F x‖ ^ 2
  have e : Etot F = OS M (q1 M fun p q => h0 (fu (φ p)) (fu (φ q))) t +
      PS M (q2 M fun a b c d => (ses (kk pot) (tp (φ a) (φ b)) (tp (φ c) (φ d))).re) t + nuclearRepulsion nuclei * nr M t := by
    rw [Etot, Z0, Z1, Z1, (congrArg (E2 F 0) (by decide : 1 = Fin.succAbove (0 : Fin 5) 0)).trans (Y2 0 0), (congrArg (E2 F 0) (by decide : 3 = Fin.succAbove (0 : Fin 5) 2)).trans (Y2 0 2), (congrArg (E2 F 3) (by decide : 4 = Fin.succAbove (3 : Fin 5) 3)).trans (Y2 3 3)]
    simp only [box_succ, box_zero, OS, PS, ← add_assoc, ins0, ins3, ins2', ins3', S4, S3, c, f, Matrix.cons_val]
  rw [e, Z0] at this; /-> this : 0 ≤ OS M (q1 M fun p q => h0 (fu (φ p)) (fu (φ q))) t + PS M (q2 M fun a b c d => (ses (kk pot) (tp (φ a) (φ b)) (tp (φ c) (φ d))).re) t + nuclearRepulsion nuclei * nr M t - b * nr M t -/ linarith
end H7
end

noncomputable section
namespace H7
open Finset
variable {N M : ℕ}
lemma rc {A : Type*} [AddCommMonoid A] {n : ℕ} {f g : ℕ → A} (h : ∀ i < n, f i = g i) : ∑ i ∈ range n, f i = ∑ i ∈ range n, g i :=
  sum_congr rfl fun i hi => h i (mem_range.1 hi)
lemma rl {n : ℕ} {f g : ℕ → ℝ} (h : ∀ i < n, f i ≤ g i) : ∑ i ∈ range n, f i ≤ ∑ i ∈ range n, g i :=
  sum_le_sum fun i hi => h i (mem_range.1 hi)
lemma S2c {f g} (h : ∀ a < N, ∀ b < N, f a b = g a b) : S2 N f = S2 N g := rc fun a ha => rc (h a ha)
lemma S3c {f g} (h : ∀ a < N, ∀ b < N, ∀ c < N, f a b c = g a b c) : S3 N f = S3 N g := rc fun a ha => S2c (h a ha)
lemma S4c {f g} (h : ∀ a < N, ∀ b < N, ∀ c < N, ∀ d < N, f a b c d = g a b c d) : S4 N f = S4 N g := rc fun a ha => S3c (h a ha)
lemma S5c {f g : T5 ℝ} (h : ∀ a < N, ∀ b < N, ∀ c < N, ∀ d < N, ∀ e < N, f a b c d e = g a b c d e) : S5 N f = S5 N g := rc fun a ha => S4c (h a ha)
lemma S5l {f g : T5 ℝ} (h : ∀ a < N, ∀ b < N, ∀ c < N, ∀ d < N, ∀ e < N, f a b c d e ≤ g a b c d e) : S5 N f ≤ S5 N g :=
  rl fun a ha => rl fun b hb => rl fun c hc => rl fun d hd => rl (h a ha b hb c hc d hd)
lemma sum_lt {A : Type*} [AddCommMonoid A] (h : M ≤ N) (f : ℕ → A) : ∑ i ∈ range N, (if i < M then f i else 0) = ∑ i ∈ range M, f i := by
  rw [← sum_filter]; congr; ext; simp; omega
lemma w12 (f : T5 ℝ) : S5 N f = S5 N fun a b c d e => f b a c d e := sum_comm
lemma w23 (f : T5 ℝ) : S5 N f = S5 N fun a b c d e => f a c b d e := rc fun _ _ => sum_comm
lemma w34 (f : T5 ℝ) : S5 N f = S5 N fun a b c d e => f a b d c e := rc fun _ _ => rc fun _ _ => sum_comm
lemma w45 (f : T5 ℝ) : S5 N f = S5 N fun a b c d e => f a b c e d := rc fun _ _ => rc fun _ _ => rc fun _ _ => sum_comm
lemma w13 (f : T5 ℝ) : S5 N f = S5 N fun a b c d e => f c b a d e := (w12 f).trans ((w23 _).trans (w12 _))
lemma w14 (f : T5 ℝ) : S5 N f = S5 N fun a b c d e => f d b c a e := (w13 f).trans ((w34 _).trans (w13 _))
lemma w15 (f : T5 ℝ) : S5 N f = S5 N fun a b c d e => f e b c d a := (w14 f).trans ((w45 _).trans (w14 _))
lemma w24 (f : T5 ℝ) : S5 N f = S5 N fun a b c d e => f a d c b e := (w23 f).trans ((w34 _).trans (w23 _))
lemma o1 (f : T5 ℝ) : S4 N (fun b c d e => ∑ a ∈ range N, f a b c d e) = S5 N f := ((w12 f).trans ((w23 _).trans ((w34 _).trans (w45 _)))).symm
lemma o4 (f : T5 ℝ) : S4 N (fun a b c e => ∑ d ∈ range N, f a b c d e) = S5 N f := (w45 f).symm
lemma o12 (f : T5 ℝ) : S3 N (fun c d e => S2 N fun a b => f a b c d e) = S5 N f := (o1 fun b c d e a => f a b c d e).trans (o1 f)
lemma o14 (f : T5 ℝ) : S3 N (fun b c e => S2 N fun a d => f a b c d e) = S5 N f := (o12 fun a d b c e => f a b c d e).trans ((w23 _).trans (w34 _))
lemma o45 (f : T5 ℝ) : S3 N (fun a b c => S2 N fun d e => f a b c d e) = S5 N f := rfl
def dt (N : ℕ) (s t : T5 ℝ) : ℝ := S5 N fun a b c d e => s a b c d e * t a b c d e
lemma dt_comm (s t) : dt N s t = dt N t s := by simp only [dt, mul_comm]
lemma dt_add (s s' t) : dt N (s + s') t = dt N s t + dt N s' t := by simp only [dt, S5, Pi.add_apply, add_mul, sum_add_distrib]
lemma dt_sub (s s' t) : dt N (s - s') t = dt N s t - dt N s' t := by simp only [dt, S5, Pi.sub_apply, sub_mul, sum_sub_distrib]
lemma dt_smul (c : ℝ) (s t) : dt N (c • s) t = c * dt N s t := by simp only [dt, S5, Pi.smul_apply, smul_eq_mul, mul_sum, mul_assoc]
lemma dt_add' (s s' t) : dt N t (s + s') = dt N t s + dt N t s' := by simp only [dt_comm t, dt_add]
lemma dt_sub' (s s' t) : dt N t (s - s') = dt N t s - dt N t s' := by simp only [dt_comm t, dt_sub]
lemma dt_smul' (c : ℝ) (s t) : dt N t (c • s) = c * dt N t s := by simp only [dt_comm t, dt_smul]
lemma nr_dt (t) : nr N t = dt N t t := by simp only [nr, dt, sq]
lemma dt_pos (t) : 0 ≤ dt N t t := by rw [← nr_dt, nr, S5]; /-> ⊢ 0 ≤ ∑ a ∈ range N, ∑ b ∈ range N, ∑ c ∈ range N, ∑ d ∈ range N, ∑ e ∈ range N, t a b c d e ^ 2 -/ positivity
lemma S5n {f g : T5 ℝ} (h : ∀ a b c d e, f a b c d e = -g a b c d e) : S5 N f = -S5 N g := by simp only [S5, h, sum_neg_distrib]
lemma Anti.s3 {I A : Type} [InvolutiveNeg A] {t : I → I → I → I → I → A} (h : Anti t) (a b c d e) : t c b a d e = -t a b c d e := by rw [h.s1, h.s2, h.s1, neg_neg]
def P12 (t : T5 ℝ) : T5 ℝ := fun a b c d e => t b a c d e
def P13 (t : T5 ℝ) : T5 ℝ := fun a b c d e => t c b a d e
def P14 (t : T5 ℝ) : T5 ℝ := fun a b c d e => t d b c a e
def P15 (t : T5 ℝ) : T5 ℝ := fun a b c d e => t e b c d a
def P23 (t : T5 ℝ) : T5 ℝ := fun a b c d e => t a c b d e
def P24 (t : T5 ℝ) : T5 ℝ := fun a b c d e => t a d c b e
def P34 (t : T5 ℝ) : T5 ℝ := fun a b c d e => t a b d c e
def P45 (t : T5 ℝ) : T5 ℝ := fun a b c d e => t a b c e d
section
variable {t : T5 ℝ} (s : T5 ℝ)
lemma d12 (h : ∀ a b c d e, t b a c d e = -t a b c d e) : dt N (P12 s) t = -dt N s t := (w12 _).trans (S5n fun a b c d e => by rw [h, mul_neg]; /-> ⊢ -(P12 s b a c d e * t a b c d e) = -(s a b c d e * t a b c d e) -/ rfl)
lemma d13 (h : ∀ a b c d e, t c b a d e = -t a b c d e) : dt N (P13 s) t = -dt N s t := (w13 _).trans (S5n fun a b c d e => by rw [h, mul_neg]; /-> ⊢ -(P13 s c b a d e * t a b c d e) = -(s a b c d e * t a b c d e) -/ rfl)
lemma d14 (h : ∀ a b c d e, t d b c a e = -t a b c d e) : dt N (P14 s) t = -dt N s t := (w14 _).trans (S5n fun a b c d e => by rw [h, mul_neg]; /-> ⊢ -(P14 s d b c a e * t a b c d e) = -(s a b c d e * t a b c d e) -/ rfl)
lemma d15 (h : ∀ a b c d e, t e b c d a = -t a b c d e) : dt N (P15 s) t = -dt N s t := (w15 _).trans (S5n fun a b c d e => by rw [h, mul_neg]; /-> ⊢ -(P15 s e b c d a * t a b c d e) = -(s a b c d e * t a b c d e) -/ rfl)
lemma d23 (h : ∀ a b c d e, t a c b d e = -t a b c d e) : dt N (P23 s) t = -dt N s t := (w23 _).trans (S5n fun a b c d e => by rw [h, mul_neg]; /-> ⊢ -(P23 s a c b d e * t a b c d e) = -(s a b c d e * t a b c d e) -/ rfl)
lemma d24 (h : ∀ a b c d e, t a d c b e = -t a b c d e) : dt N (P24 s) t = -dt N s t := (w24 _).trans (S5n fun a b c d e => by rw [h, mul_neg]; /-> ⊢ -(P24 s a d c b e * t a b c d e) = -(s a b c d e * t a b c d e) -/ rfl)
lemma d34 (h : ∀ a b c d e, t a b d c e = -t a b c d e) : dt N (P34 s) t = -dt N s t := (w34 _).trans (S5n fun a b c d e => by rw [h, mul_neg]; /-> ⊢ -(P34 s a b d c e * t a b c d e) = -(s a b c d e * t a b c d e) -/ rfl)
lemma d45 (h : ∀ a b c d e, t a b c e d = -t a b c d e) : dt N (P45 s) t = -dt N s t := (w45 _).trans (S5n fun a b c d e => by rw [h, mul_neg]; /-> ⊢ -(P45 s a b c e d * t a b c d e) = -(s a b c d e * t a b c d e) -/ rfl)
end
macro "pun" : tactic => `(tactic| simp only [Pi.sub_apply, Pi.add_apply, P12, P13, P14, P15, P23, P24, P34, P45])
lemma PS_S2 (f : (ℕ → ℕ → ℝ) → ℕ → ℕ → ℝ) (t : T5 ℝ) : PS N (fun X => S2 N (f X)) t =
    3 * S5 N (fun a b c d e => f (fun a b => t a b c d e) a b) + 6 * S5 N (fun a b c d e => f (fun a d => t a b c d e) a d) +
      S5 N (fun a b c d e => f (fun d e => t a b c d e) d e) := by
  unfold PS; congr 3; /-> ⊢ (S3 N fun c d e => (fun X => S2 N (f X)) fun a b => t a b c d e) = … -/ exacts [o12 _, o14 fun a b c d e => f (fun a d => t a b c d e) a d]
lemma OS_sum1 (f : (ℕ → ℝ) → ℕ → ℝ) (t : T5 ℝ) : OS N (fun x => ∑ i ∈ range N, f x i) t =
    3 * S5 N (fun a b c d e => f (fun a => t a b c d e) a) + 2 * S5 N (fun a b c d e => f (fun d => t a b c d e) d) := by
  unfold OS; congr 2; /-> ⊢ (S4 N fun b c d e => (fun x => ∑ i ∈ range N, f x i) fun a => t a b c d e) = … -/ exacts [o1 _, o4 fun a b c d e => f (fun d => t a b c d e) d]
section Lin
variable {A : Type} (t : T5 A)
lemma PS_add (f g) : PS N (fun X => f X + g X) t = PS N f t + PS N g t := by simp only [PS, S3, sum_add_distrib]; ring
lemma PS_sub (f g) : PS N (fun X => f X - g X) t = PS N f t - PS N g t := by simp only [PS, S3, sum_sub_distrib]; ring
lemma PS_cmul (c : ℝ) (f) : PS N (fun X => c * f X) t = c * PS N f t := by simp only [PS, S3, ← mul_sum]; ring
lemma PS_sum (n) (f : ℕ → (ℕ → ℕ → A) → ℝ) : PS N (fun X => ∑ i ∈ range n, f i X) t = ∑ i ∈ range n, PS N (f i) t := by
  induction n with
  --> ⊢ PS N (fun X => ∑ i ∈ range 0, f i X) t = ∑ i ∈ range 0, PS N (f i) t
  | zero => simp [PS, S3]
  --> ih : PS N (fun X => ∑ i ∈ range n, f i X) t = ∑ i ∈ range n, PS N (f i) t
  --> ⊢ PS N (fun X => ∑ i ∈ range (n + 1), f i X) t = ∑ i ∈ range (n + 1), PS N (f i) t
  | succ n ih => simp only [sum_range_succ, PS_add, ih]
lemma PS_pos {f} (h : ∀ X, 0 ≤ f X) : 0 ≤ PS N f t := by
  have : ∀ g : ℕ → ℕ → ℕ → _, 0 ≤ S3 N fun a b c => f (g a b c) := fun g => sum_nonneg fun _ _ => sum_nonneg fun _ _ => sum_nonneg fun _ _ => h _
  --> this : ∀ (g : ℕ → ℕ → ℕ → ℕ → ℕ → A), 0 ≤ S3 N fun a b c => f (g a b c)
  exact add_nonneg (add_nonneg (mul_nonneg (by norm_num) (this _)) (mul_nonneg (by norm_num) (this _))) (this _)
lemma OS_add (f g) : OS N (fun X => f X + g X) t = OS N f t + OS N g t := by simp only [OS, S4, sum_add_distrib]; ring
lemma OS_sub (f g) : OS N (fun X => f X - g X) t = OS N f t - OS N g t := by simp only [OS, S4, sum_sub_distrib]; ring
lemma OS_cmul (c : ℝ) (f) : OS N (fun X => c * f X) t = c * OS N f t := by simp only [OS, S4, ← mul_sum]; ring
lemma OS_sum (n) (f : ℕ → (ℕ → A) → ℝ) : OS N (fun X => ∑ i ∈ range n, f i X) t = ∑ i ∈ range n, OS N (f i) t := by
  induction n with
  --> ⊢ OS N (fun X => ∑ i ∈ range 0, f i X) t = ∑ i ∈ range 0, OS N (f i) t
  | zero => simp [OS, S4]
  --> ih : OS N (fun X => ∑ i ∈ range n, f i X) t = ∑ i ∈ range n, OS N (f i) t
  --> ⊢ OS N (fun X => ∑ i ∈ range (n + 1), f i X) t = ∑ i ∈ range (n + 1), OS N (f i) t
  | succ n ih => simp only [sum_range_succ, OS_add, ih]
end Lin
abbrev T4 := ℕ → ℕ → ℕ → ℕ → ℝ
lemma q1_add (f g : ℕ → ℕ → ℝ) : q1 M (fun a b => f a b + g a b) = fun x => q1 M f x + q1 M g x := by ext; /-> x✝ : ℕ → ℝ  ⊢ q1 M (fun a b => f a b + g a b) x✝ = q1 M f x✝ + q1 M g x✝ -/ simp only [q1, S2, mul_add, add_mul, sum_add_distrib]
lemma q1_sub (f g : ℕ → ℕ → ℝ) : q1 M (fun a b => f a b - g a b) = fun x => q1 M f x - q1 M g x := by ext; /-> x✝ : ℕ → ℝ  ⊢ q1 M (fun a b => f a b - g a b) x✝ = q1 M f x✝ - q1 M g x✝ -/ simp only [q1, S2, mul_sub, sub_mul, sum_sub_distrib]
lemma q1_cmul (k : ℝ) (f : ℕ → ℕ → ℝ) : q1 M (fun a b => k * f a b) = fun x => k * q1 M f x := by ext; simp only [q1, S2, mul_sum]; congr! 2; /-> x✝² : ℕ → ℝ;  a✝¹ : x✝¹ ∈ range M;  a✝ : x✝ ∈ range M  ⊢ x✝² x✝¹ * (k * f x✝¹ x✝) * x✝² x✝ = k * (x✝² x✝¹ * f x✝¹ x✝ * x✝² x✝) -/ ring
lemma q1_sum (n) (f : ℕ → ℕ → ℕ → ℝ) : q1 M (fun a b => ∑ i ∈ range n, f i a b) = fun x => ∑ i ∈ range n, q1 M (f i) x := by
  induction n with
  --> ⊢ (q1 M fun a b => ∑ i ∈ range 0, f i a b) = fun x => ∑ i ∈ range 0, q1 M (f i) x
  | zero => ext; /-> x✝ : ℕ → ℝ  ⊢ q1 M (fun a b => ∑ i ∈ range 0, f i a b) x✝ = ∑ i ∈ range 0, q1 M (f i) x✝ -/ simp [q1, S2]
  --> ih : (q1 M fun a b => ∑ i ∈ range n, f i a b) = fun x => ∑ i ∈ range n, q1 M (f i) x
  --> ⊢ (q1 M fun a b => ∑ i ∈ range (n + 1), f i a b) = fun x => ∑ i ∈ range (n + 1), q1 M (f i) x
  | succ n ih => simp only [sum_range_succ, q1_add, ih]
lemma q1_diag (f : ℕ → ℝ) : q1 M (fun a b => if a = b then f a else 0) = fun x => ∑ i ∈ range M, f i * x i ^ 2 :=
  funext fun x => rc fun i hi => by simp [hi]; /-> ⊢ x i * f i * x i = f i * x i ^ 2 -/ ring
lemma q1_rank (f g : ℕ → ℝ) : q1 M (fun a b => f a * g b) = fun x => (∑ i ∈ range M, f i * x i) * ∑ i ∈ range M, g i * x i := by
  ext; rw [sum_mul_sum]; /-> ⊢ q1 M (fun a b => f a * g b) x✝ = ∑ i ∈ range M, ∑ j ∈ range M, f i * x✝ i * (g j * x✝ j) -/ exact S2c fun _ _ _ _ => by ring
lemma q2_add (f g : T4) : q2 M (fun a b c d => f a b c d + g a b c d) = fun x => q2 M f x + q2 M g x := by ext; /-> x✝ : ℕ → ℕ → ℝ  ⊢ q2 M (fun a b c d => f a b c d + g a b c d) x✝ = q2 M f x✝ + q2 M g x✝ -/ simp only [q2, S2, mul_add, add_mul, sum_add_distrib]
lemma q2_sub (f g : T4) : q2 M (fun a b c d => f a b c d - g a b c d) = fun x => q2 M f x - q2 M g x := by ext; simp only [q2, S2, mul_sub, sub_mul, sum_sub_distrib]
lemma q2_cmul (k : ℝ) (f : T4) : q2 M (fun a b c d => k * f a b c d) = fun x => k * q2 M f x := by ext; simp only [q2, S2, mul_sum]; congr! 4; /-> x✝⁴ : ℕ → ℕ → ℝ;  a✝³ : x✝³ ∈ range M;  a✝² : x✝² ∈ range M;  a✝¹ : x✝¹ ∈ range M;  a✝ : x✝ ∈ range M  ⊢ x✝⁴ x✝³ x✝² * (k * f x✝³ x✝² x✝¹ x✝) * x✝⁴ x✝¹ x✝ = k * (x✝⁴ x✝³ x✝² * f x✝³ x✝² x✝¹ x✝ * x✝⁴ x✝¹ x✝) -/ ring
lemma q2_sum (n) (f : ℕ → T4) : q2 M (fun a b c d => ∑ i ∈ range n, f i a b c d) = fun x => ∑ i ∈ range n, q2 M (f i) x := by
  induction n with
  --> ⊢ (q2 M fun a b c d => ∑ i ∈ range 0, f i a b c d) = fun x => ∑ i ∈ range 0, q2 M (f i) x
  | zero => ext; /-> x✝ : ℕ → ℕ → ℝ  ⊢ q2 M (fun a b c d => ∑ i ∈ range 0, f i a b c d) x✝ = ∑ i ∈ range 0, q2 M (f i) x✝ -/ simp [q2, S2]
  --> ih : (q2 M fun a b c d => ∑ i ∈ range n, f i a b c d) = fun x => ∑ i ∈ range n, q2 M (f i) x
  --> ⊢ (q2 M fun a b c d => ∑ i ∈ range (n + 1), f i a b c d) = fun x => ∑ i ∈ range (n + 1), q2 M (f i) x
  | succ n ih => simp only [sum_range_succ, q2_add, ih]
lemma S2w (f) : S2 N f = S2 N fun a b => f b a := sum_comm
lemma S22 (f : T4) : S2 N (fun a b => S2 N (f a b)) = S2 N fun c d => S2 N fun a b => f a b c d := by
  simpa only [sum_product, S2] using sum_comm (s := range N ×ˢ range N) (t := range N ×ˢ range N) (f := fun x y => f x.1 x.2 y.1 y.2)
lemma q2_tr (f : T4) : q2 M f = q2 M fun a b c d => f c d a b := funext fun x => (S22 _).trans (S2c fun _ _ _ _ => S2c fun _ _ _ _ => by ring)
lemma q2_congr {f g : T4} (h : ∀ a < M, ∀ b < M, ∀ c < M, ∀ d < M, f a b c d = g a b c d) : q2 M f = q2 M g :=
  funext fun x => S2c fun a ha b hb => S2c fun c hc d hd => by rw [h a ha b hb c hc d hd]
lemma q1_congr {f g : ℕ → ℕ → ℝ} (h : ∀ a < M, ∀ b < M, f a b = g a b) : q1 M f = q1 M g :=
  funext fun x => S2c fun a ha b hb => by rw [h a ha b hb]
/-- a one-body operator and a constant, as a pair kernel -/
def lift (h : ℕ → ℕ → ℝ) (k : ℝ) : T4 := fun a b c d =>
  (if b = d then h a c / 4 else 0) + (if a = c then h b d / 4 - (if b = d then k else 0) else 0)
lemma q2_lift (h k) : q2 M (lift h k) = fun X => 1 / 4 * ∑ b ∈ range M, (q1 M h (fun a => X a b) + q1 M h (fun a => X b a)) - k * S2 M fun a b => X a b ^ 2 := by
  ext X
  --> X : ℕ → ℕ → ℝ  ⊢ q2 M (lift h k) X = …
  have : q2 M (lift h k) X = S2 M fun a b => 1 / 4 * (∑ c ∈ range M, X a b * h a c * X c b + ∑ d ∈ range M, X a b * h b d * X a d) - k * X a b ^ 2 :=
    S2c fun a ha b hb => by
      --> a : ℕ;  ha : a < M;  b : ℕ;  hb : b < M
      --> ⊢ (S2 M fun c d => X a b * lift h k a b c d * X c d) = 1 / 4 * (∑ c ∈ range M, X a b * h a c * X c b + ∑ d ∈ range M, X a b * h b d * X a d) - k * X a b ^ 2
      simp [S2, lift, mul_add, add_mul, mul_sub, sub_mul, sum_add_distrib, ha, hb, mul_sum, add_sub_assoc']
      --> ⊢ ∑ x ∈ range M, X a b * (h a x / 4) * X x b + ∑ x ∈ range M, X a b * (h b x / 4) * X a x - X a b * k * X a b = ∑ i ∈ range M, 4⁻¹ * (X a b * h a i * X i b) + ∑ i ∈ range M, 4⁻¹ * (X a b * h b i * X a i) - k * X a b ^ 2
      exact congrArg₂ _ (congrArg₂ _ (rc fun _ _ => by ring) (rc fun _ _ => by ring)) (by ring)
  rw [this]; simp only [S2, q1, sum_sub_distrib, ← mul_sum _ _ k, ← mul_sum _ _ (1 / 4 : ℝ), sum_add_distrib]; congr 3; /-> ⊢ ∑ x ∈ range M, ∑ x_1 ∈ range M, ∑ c ∈ range M, X x x_1 * h x c * X c x_1 = ∑ x ∈ range M, ∑ x_1 ∈ range M, ∑ x_2 ∈ range M, X x_1 x * h x_1 x_2 * X x_2 x -/ exact sum_comm
lemma PS_nr (t) : PS N (fun X => S2 N fun a b => X a b ^ 2) t = 10 * nr N t := by rw [PS_S2, nr]; /-> ⊢ (((3 * S5 N fun a b c d e => (fun a b => t a b c d e) a b ^ 2) + 6 * S5 N fun a b c d e => (fun a d => t a b c d e) a d ^ 2) + S5 N fun a b c d e => (fun d e => t a b c d e) d e ^ 2) = 10 * S5 N fun a b c d e => t a b c d e ^ 2 -/ ring
lemma PS_one {t : T5 ℝ} (ht : Anti t) (h) : PS N (fun X => ∑ b ∈ range N, (q1 M h (fun a => X a b) + q1 M h (fun a => X b a))) t = 4 * OS N (q1 M h) t := by
  have n : ∀ x y : ℕ → ℝ, (∀ a, x a = -y a) → q1 M h x = q1 M h y := fun x y e => by simp [q1, e]
  have e1 := fun b c d e => n (fun a => t b a c d e) (fun a => t a b c d e) fun a => ht.s1 _ _ _ _ _
  --> e1 : ∀ (b c d e : ℕ), (q1 M h fun a => t b a c d e) = q1 M h fun a => t a b c d e
  have e2 := fun a b c e => n (fun d => t a b c e d) (fun d => t a b c d e) fun a => ht.s4 _ _ _ _ _
  --> e2 : ∀ (a b c e : ℕ), (q1 M h fun d => t a b c e d) = q1 M h fun d => t a b c d e
  have r2 : ∀ f : T4, S4 N (fun a b d c => f a b c d) = S4 N f := fun f => rc fun _ _ => rc fun _ _ => sum_comm
  have r1 : ∀ f : T4, S4 N (fun b c d a => f a b c d) = S4 N f := fun f => (r2 fun b c a d => f a b c d).trans (Eq.trans (rc fun _ _ => sum_comm) sum_comm)
  have a1 := r1 fun b c d e => q1 M h fun a => t a b c d e
  --> a1 : (S4 N fun b c d a => q1 M h fun a_1 => t a_1 a b c d) = S4 N fun b c d e => q1 M h fun a => t a b c d e
  have a2 := r2 fun b c d e => q1 M h fun a => t a b c d e
  --> a2 : (S4 N fun a b d c => q1 M h fun a_1 => t a_1 a b c d) = S4 N fun b c d e => q1 M h fun a => t a b c d e
  have a3 := r1 fun a b c e => q1 M h fun d => t a b c d e
  --> a3 : (S4 N fun b c d a => q1 M h fun d_1 => t a b c d_1 d) = S4 N fun a b c e => q1 M h fun d => t a b c d e
  simp only [PS, OS, S3, S4, sum_add_distrib, e1, e2] at a1 a2 a3 ⊢
  --> a1 : (∑ x ∈ range N, ∑ x_1 ∈ range N, ∑ x_2 ∈ range N, ∑ x_3 ∈ range N, q1 M h fun a => t a x_3 x x_1 x_2) = ∑ x ∈ range N, ∑ x_1 ∈ range N, ∑ x_2 ∈ range N, ∑ x_3 ∈ range N, q1 M h fun a => t a x x_1 x_2 x_3
  --> a2 : (∑ x ∈ range N, ∑ x_1 ∈ range N, ∑ x_2 ∈ range N, ∑ x_3 ∈ range N, q1 M h fun a => t a x x_1 x_3 x_2) = ∑ x ∈ range N, ∑ x_1 ∈ range N, ∑ x_2 ∈ range N, ∑ x_3 ∈ range N, q1 M h fun a => t a x x_1 x_2 x_3
  --> a3 : (∑ x ∈ range N, ∑ x_1 ∈ range N, ∑ x_2 ∈ range N, ∑ x_3 ∈ range N, q1 M h fun d => t x_3 x x_1 d x_2) = ∑ x ∈ range N, ∑ x_1 ∈ range N, ∑ x_2 ∈ range N, ∑ x_3 ∈ range N, q1 M h fun d => t x x_1 x_2 d x_3
  --> ⊢ (long)
  linarith
lemma PS_lift {t : T5 ℝ} (ht : Anti t) (h k) : PS M (q2 M (lift h k)) t = OS M (q1 M h) t - 10 * k * nr M t := by
  rw [q2_lift, PS_sub, PS_cmul, PS_cmul, PS_one ht, PS_nr]; /-> ⊢ 1 / 4 * (4 * OS M (q1 M h) t) - k * (10 * nr M t) = OS M (q1 M h) t - 10 * k * nr M t -/ ring
def mk1 (M : ℕ) (h : ℕ → ℕ → ℝ) (a b : ℕ) : ℝ := if a < M then if b < M then h a b else 0 else 0
def mk2 (M : ℕ) (W : T4) : T4 := fun a b c d => if a < M then if b < M then if c < M then if d < M then W a b c d else 0 else 0 else 0 else 0
lemma q1_mk (h : M ≤ N) (f) : q1 N (mk1 M f) = q1 M f := by ext; /-> x✝ : ℕ → ℝ  ⊢ q1 N (mk1 M f) x✝ = q1 M f x✝ -/ simp [q1, S2, mk1, sum_lt h]
lemma q2_mk (h : M ≤ N) (f) : q2 N (mk2 M f) = q2 M f := by ext; simp [q2, S2, mk2, sum_lt h]

def g1 (M : ℕ) (A : ℕ → ℕ → ℝ) (a b : ℕ) : ℝ := ∑ p ∈ range M, A p a * A p b
def g2 (A : ℕ → ℕ → ℝ) : T4 := fun a b c d => A c a * A b d + A d b * A a c
lemma Gcond {t : T5 ℝ} (ht : Anti t) (A : ℕ → ℕ → ℝ) (l : ℝ) :
    0 ≤ OS N (q1 N (g1 N A)) t + 2 * l * OS N (q1 N A) t + l ^ 2 * nr N t + PS N (q2 N (g2 A)) t ∧
    0 ≤ 3 * OS N (q1 N (g1 N A)) t - PS N (q2 N (g2 A)) t - 2 * PS N (q2 N fun a b c d => g2 A a b d c) t := by
  let ap := fun (x : ℕ → ℝ) p => ∑ i ∈ range N, A p i * x i
  have an : ∀ (x y : ℕ → ℝ) p, (∀ a, x a = -y a) → ap x p = -ap y p := fun x y p e => by simp [ap, e]
  have k1 : q1 N (g1 N A) = fun x => ∑ p ∈ range N, ap x p * ap x p := by unfold g1; /-> ⊢ (q1 N fun a b => ∑ p ∈ range N, A p a * A p b) = fun x => ∑ p ∈ range N, ap x p * ap x p -/ simp only [q1_sum, q1_rank, ap]
  have k2 : q1 N A = fun x => ∑ p ∈ range N, ap x p * x p := funext fun x => rc fun _ _ => by rw [sum_mul]; /-> x : ℕ → ℝ;  x✝ : x✝¹ < N  ⊢ ∑ b ∈ range N, (fun a b => x a * A a b * x b) x✝¹ b = ∑ i ∈ range N, A x✝¹ i * x i * x x✝¹ -/ exact rc fun _ _ => by ring
  have k3 : ∀ X Y : ℕ → ℕ → ℝ, S2 N (fun a b => S2 N fun c d => X a b * (A c a * A b d) * Y c d) = S2 N fun p q => ap (X · q) p * ap (Y p ·) q := fun X Y => by
    --> X Y : ℕ → ℕ → ℝ
    --> ⊢ (S2 N fun a b => S2 N fun c d => X a b * (A c a * A b d) * Y c d) = S2 N fun p q => ap (fun x => X x q) p * ap (fun x => Y p x) q
    simp only [ap, sum_mul_sum, S2]
    --> ⊢ ∑ x ∈ range N, ∑ b ∈ range N, ∑ x_1 ∈ range N, ∑ x_2 ∈ range N, X x b * (A x_1 x * A b x_2) * Y x_1 x_2 = ∑ x ∈ range N, ∑ x_1 ∈ range N, ∑ i ∈ range N, ∑ j ∈ range N, A x i * X i x_1 * (A x_1 j * Y x j)
    refine Eq.trans (Eq.trans (rc fun _ _ => sum_comm) sum_comm) (rc fun _ _ => sum_comm.trans ?_); congr! 3; /-> x✝³ : x✝⁴ < N;  a✝² : x✝² ∈ range N;  a✝¹ : x✝¹ ∈ range N;  a✝ : x✝ ∈ range N  ⊢ X x✝¹ x✝² * (A x✝⁴ x✝¹ * A x✝² x✝) * Y x✝⁴ x✝ = A x✝⁴ x✝¹ * X x✝¹ x✝² * (A x✝² x✝ * Y x✝⁴ x✝) -/ ring
  have k4 : ∀ X Y : ℕ → ℕ → ℝ, S2 N (fun a b => S2 N fun c d => X a b * g2 A a b c d * Y c d) =
      (S2 N fun p q => ap (X · q) p * ap (Y p ·) q) + S2 N fun p q => ap (Y · q) p * ap (X p ·) q := fun X Y => by
    --> X Y : ℕ → ℕ → ℝ
    --> ⊢ (S2 N fun a b => S2 N fun c d => X a b * g2 A a b c d * Y c d) = (S2 N fun p q => ap (fun x => X x q) p * ap (fun x => Y p x) q) + S2 N fun p q => ap (fun x => Y x q) p * ap (fun x => X p x) q
    rw [← k3, ← k3, S22 fun a b c d => Y a b * (A c a * A b d) * X c d]; simp only [S2, ← sum_add_distrib, g2]; congr! 4; /-> a✝³ : x✝³ ∈ range N;  a✝² : x✝² ∈ range N;  a✝¹ : x✝¹ ∈ range N;  a✝ : x✝ ∈ range N  ⊢ X x✝³ x✝² * (A x✝¹ x✝³ * A x✝² x✝ + A x✝ x✝² * A x✝³ x✝¹) * Y x✝¹ x✝ = X x✝³ x✝² * (A x✝¹ x✝³ * A x✝² x✝) * Y x✝¹ x✝ + Y x✝¹ x✝ * (A x✝³ x✝¹ * A x✝ x✝²) * X x✝³ x✝² -/ ring
  have k5 : q2 N (g2 A) = fun X => 2 * S2 N fun p q => ap (X · q) p * ap (X p ·) q := funext fun X => (k4 X X).trans (two_mul _).symm
  have k6 : (q2 N fun a b c d => g2 A a b d c) = fun X => (S2 N fun p q => ap (X · q) p * ap (X · p) q) + S2 N fun p q => ap (X q ·) p * ap (X p ·) q :=
    funext fun X => Eq.trans (S2c fun _ _ _ _ => S2w _) (k4 X fun a b => X b a)
  rw [k1, k2, k5, k6, PS_cmul, PS_add, PS_S2, PS_S2, PS_S2, OS_sum1, OS_sum1, nr_dt]
  clear k1 k2 k3 k4 k5 k6; clear_value ap
  obtain ⟨U, hU⟩ : ∃ U : T5 ℝ, ∀ a b c d e, ap (fun a => t a b c d e) a = U a b c d e := ⟨_, fun _ _ _ _ _ => rfl⟩
  obtain ⟨V, hV⟩ : ∃ V : T5 ℝ, ∀ a b c d e, ap (fun d => t a b c d e) d = V a b c d e := ⟨_, fun _ _ _ _ _ => rfl⟩
  have hU2 : ∀ a b c d e, ap (fun b => t a b c d e) b = -U b a c d e := fun a b c d e => by rw [← hU]; /-> a b c d e : ℕ  ⊢ ap (fun b => t a b c d e) b = -ap (fun a_1 => t a_1 a c d e) b -/ exact an _ _ _ fun _ => ht.s1 _ _ _ _ _
  have hV2 : ∀ a b c d e, ap (fun e => t a b c d e) e = -V a b c e d := fun a b c d e => by rw [← hV]; /-> a b c d e : ℕ  ⊢ ap (fun e => t a b c d e) e = -ap (fun d_1 => t a b c d_1 d) e -/ exact an _ _ _ fun _ => ht.s4 _ _ _ _ _
  have u2 : ∀ a b c d e, U a c b d e = -U a b c d e := fun a b c d e => by rw [← hU, ← hU]; /-> a b c d e : ℕ  ⊢ ap (fun a => t a c b d e) a = -ap (fun a => t a b c d e) a -/ exact an _ _ _ fun _ => ht.s2 _ _ _ _ _
  have u4 : ∀ a b c d e, U a b c e d = -U a b c d e := fun a b c d e => by rw [← hU, ← hU]; /-> a b c d e : ℕ  ⊢ ap (fun a => t a b c e d) a = -ap (fun a => t a b c d e) a -/ exact an _ _ _ fun _ => ht.s4 _ _ _ _ _
  have v1 : ∀ a b c d e, V b a c d e = -V a b c d e := fun a b c d e => by rw [← hV, ← hV]; /-> a b c d e : ℕ  ⊢ ap (fun d => t b a c d e) d = -ap (fun d => t a b c d e) d -/ exact an _ _ _ fun _ => ht.s1 _ _ _ _ _
  have v2 : ∀ a b c d e, V a c b d e = -V a b c d e := fun a b c d e => by rw [← hV, ← hV]; /-> a b c d e : ℕ  ⊢ ap (fun d => t a c b d e) d = -ap (fun d => t a b c d e) d -/ exact an _ _ _ fun _ => ht.s2 _ _ _ _ _
  have v3 : ∀ a b c d e, V c b a d e = -V a b c d e := fun a b c d e => by rw [v1, v2, v1, neg_neg]
  simp only [hU, hV, hU2, hV2]
  clear hU hV hU2 hV2 an
  have aU : Anti (U - P12 U - P13 U) := ⟨fun a b c d e => by pun; linarith [u2 c a b d e], fun a b c d e => by pun; /-> a b c d e : ℕ  ⊢ U a c b d e - U c a b d e - U b c a d e = -(U a b c d e - U b a c d e - U c b a d e) -/ linarith [u2 a b c d e, u2 c a b d e, u2 b a c d e],
    fun a b c d e => by pun; /-> a b c d e : ℕ  ⊢ U a b c e d - U b a c e d - U c b a e d = -(U a b c d e - U b a c d e - U c b a d e) -/ linarith [u4 a b c d e, u4 b a c d e, u4 c b a d e]⟩
  have aV : Anti (V - P45 V) := ⟨fun a b c d e => by pun; linarith [v1 a b c d e, v1 a b c e d], fun a b c d e => by pun; linarith [v2 a b c d e, v2 a b c e d], fun a b c d e => by pun; /-> a b c d e : ℕ  ⊢ V a b c e d - V a b c d e = -(V a b c d e - V a b c e d) -/ ring⟩
  have dU : ∀ {s}, Anti s → dt N (U - P12 U - P13 U) s = 3 * dt N s U := fun h => by rw [dt_sub, dt_sub, d12 _ h.s1, d13 _ h.s3, dt_comm]; /-> s✝ : ℕ → ℕ → ℕ → ℕ → ℕ → ℝ;  h : Anti s✝  ⊢ dt N s✝ U - -dt N s✝ U - -dt N s✝ U = 3 * dt N s✝ U -/ ring
  have dV : ∀ {s}, (∀ a b c d e, s a b c e d = -s a b c d e) → dt N (V - P45 V) s = 2 * dt N s V := fun h => by rw [dt_sub, d45 _ h, dt_comm]; /-> h : ∀ (a b c d e : ℕ), s✝ a b c e d = -s✝ a b c d e  ⊢ dt N s✝ V - -dt N s✝ V = 2 * dt N s✝ V -/ ring
  have x13 : dt N (P13 U) U = dt N (P12 U) U := (w23 _).trans (S5c fun a _ b _ c _ d _ e _ => by pun; rw [u2 b a c, u2 a b c]; /-> a : ℕ;  x✝⁴ : a < N;  b : ℕ;  x✝³ : b < N;  c : ℕ;  x✝² : c < N;  d : ℕ;  x✝¹ : d < N;  e : ℕ;  x✝ : e < N  ⊢ -U b a c d e * -U a b c d e = U b a c d e * U a b c d e -/ ring)
  have x15 : dt N (P15 U) U = dt N (P14 U) U := (w45 _).trans (S5c fun a _ b _ c _ d _ e _ => by pun; rw [u4 d b c a, u4 a b c d]; /-> a : ℕ;  x✝⁴ : a < N;  b : ℕ;  x✝³ : b < N;  c : ℕ;  x✝² : c < N;  d : ℕ;  x✝¹ : d < N;  e : ℕ;  x✝ : e < N  ⊢ -U d b c a e * -U a b c d e = U d b c a e * U a b c d e -/ ring)
  have x24 : dt N (P24 V) V = dt N (P14 V) V := (w12 _).trans (S5c fun a _ b _ c _ d _ e _ => by pun; rw [v1 d b c, v1 a b c]; /-> a : ℕ;  x✝⁴ : a < N;  b : ℕ;  x✝³ : b < N;  c : ℕ;  x✝² : c < N;  d : ℕ;  x✝¹ : d < N;  e : ℕ;  x✝ : e < N  ⊢ -V d b c a e * -V a b c d e = V d b c a e * V a b c d e -/ ring)
  have x34 : dt N (P34 V) V = dt N (P14 V) V := (w13 _).trans (S5c fun a _ b _ c _ d _ e _ => by pun; rw [v3 d b c, v3 a b c]; ring)
  have uu := dU aU
  --> uu : dt N (U - P12 U - P13 U) (U - P12 U - P13 U) = 3 * dt N (U - P12 U - P13 U) U  ⊢ (long)
  rw [dt_sub _ _ U, dt_sub _ _ U, x13] at uu
  --> uu : dt N (U - P12 U - P13 U) (U - P12 U - P13 U) = 3 * (dt N U U - dt N (P12 U) U - dt N (P12 U) U)
  --> ⊢ (long)
  have vv := dV aV.s4
  --> vv : dt N (V - P45 V) (V - P45 V) = 2 * dt N (V - P45 V) V  ⊢ (long)
  rw [dt_sub _ _ V] at vv
  --> vv : dt N (V - P45 V) (V - P45 V) = 2 * (dt N V V - dt N (P45 V) V)  ⊢ (long)
  have uv := dU aV
  --> uv : dt N (U - P12 U - P13 U) (V - P45 V) = 3 * dt N (V - P45 V) U  ⊢ (long)
  rw [dV u4] at uv
  --> uv : dt N (U - P12 U - P13 U) (V - P45 V) = 3 * (2 * dt N U V)  ⊢ (long)
  have ut := dU ht
  --> ut : dt N (U - P12 U - P13 U) t = 3 * dt N t U  ⊢ (long)
  have vt := dV ht.s4
  --> vt : dt N (V - P45 V) t = 2 * dt N t V  ⊢ (long)
  have f1 := dt_pos (N := N) (U - P14 U - P15 U)
  --> f1 : 0 ≤ dt N (U - P14 U - P15 U) (U - P14 U - P15 U)  ⊢ (long)
  rw [dt_sub, dt_sub, d14 U fun a b c d e => by pun; linarith [u4 e b c a d], d15 U fun a b c d e => by pun; linarith [u4 d b c a e], dt_comm, dt_sub, dt_sub, x15] at f1
  --> f1 : 0 ≤ dt N U U - dt N (P14 U) U - dt N (P14 U) U - -(dt N U U - dt N (P14 U) U - dt N (P14 U) U) - -(dt N U U - dt N (P14 U) U - dt N (P14 U) U)
  --> ⊢ (long)
  have f2 := dt_pos (N := N) (V - P14 V - P24 V - P34 V)
  --> f2 : 0 ≤ dt N (V - P14 V - P24 V - P34 V) (V - P14 V - P24 V - P34 V)  ⊢ (long)
  rw [dt_sub, dt_sub, dt_sub, d14 V fun a b c d e => by pun; linarith [v1 a d c b e, v3 a b d c e], d24 V fun a b c d e => by pun; /-> f2 : 0 ≤ dt N V (V - P14 V - P24 V - P34 V) - -dt N V (V - P14 V - P24 V - P34 V) - dt N (P24 V) (V - P14 V - P24 V - P34 V) - dt N (P34 V) (V - P14 V - P24 V - P34 V);  a b c d e : ℕ  ⊢ V a d c b e - V b d c a e - V a b c d e - V a d b c e = -(V a b c d e - V d b c a e - V a d c b e - V a b d c e) -/ linarith [v1 d b c a e, v2 a b d c e],
    d34 V fun a b c d e => by pun; linarith [v3 d b c a e, v2 a d c b e], dt_comm, dt_sub, dt_sub, dt_sub, x24, x34] at f2
  --> f2 : 0 ≤ dt N V V - dt N (P14 V) V - dt N (P14 V) V - dt N (P14 V) V - -(dt N V V - dt N (P14 V) V - dt N (P14 V) V - dt N (P14 V) V) - -(dt N V V - dt N (P14 V) V - dt N (P14 V) V - dt N (P14 V) V) - -(dt N V V - dt N (P14 V) V - dt N (P14 V) V - dt N (P14 V) V)
  --> ⊢ (long)
  clear dU dV aU aV
  generalize U - P12 U - P13 U = U' at *; generalize V - P45 V = V' at *
  --> U' : T5 ℝ;  uu : dt N U' U' = 3 * (dt N U U - dt N (P12 U) U - dt N (P12 U) U)
  --> ut : dt N U' t = 3 * dt N t U;  V' : T5 ℝ;  vv : dt N V' V' = 2 * (dt N V V - dt N (P45 V) V)
  --> vt : dt N V' t = 2 * dt N t V;  uv : dt N U' V' = 3 * (2 * dt N U V)  ⊢ (long)
  have p1 := dt_pos (N := N) (U' + V' + l • t)
  --> p1 : 0 ≤ dt N (U' + V' + l • t) (U' + V' + l • t)  ⊢ (long)
  have p2 := dt_pos (N := N) (U' - V')
  --> p2 : 0 ≤ dt N (U' - V') (U' - V')  ⊢ (long)
  simp only [dt_add, dt_add', dt_sub, dt_sub', dt_smul, dt_smul', dt_comm t U', dt_comm t V', dt_comm V' U', uu, vv, uv, ut, vt] at p1 p2
  --> p1 : 0 ≤ 3 * (dt N U U - dt N (P12 U) U - dt N (P12 U) U) + 3 * (2 * dt N U V) + l * (3 * dt N t U) + (3 * (2 * dt N U V) + 2 * (dt N V V - dt N (P45 V) V) + l * (2 * dt N t V)) + l * (3 * dt N t U + 2 * dt N t V + l * dt N t t)
  --> p2 : 0 ≤ 3 * (dt N U U - dt N (P12 U) U - dt N (P12 U) U) - 3 * (2 * dt N U V) - (3 * (2 * dt N U V) - 2 * (dt N V V - dt N (P45 V) V))
  --> ⊢ (long)
  have c1 := dt_comm (N := N) (P12 U) U; have c2 := dt_comm (N := N) (P45 V) V; have c3 := dt_comm (N := N) (P14 U) U
  --> c1 : dt N (P12 U) U = dt N U (P12 U);  c2 : dt N (P45 V) V = dt N V (P45 V)
  --> c3 : dt N (P14 U) U = dt N U (P14 U)  ⊢ (long)
  rw [dt_comm t U, dt_comm t V] at p1
  --> p1 : 0 ≤ … + l * (3 * dt N U t) + (… + l * (2 * dt N V t)) + l * (3 * dt N U t + 2 * dt N V t + l * dt N t t)
  --> ⊢ (long)
  simp only [dt, P12, P14, P45, S5, mul_neg, neg_mul, neg_neg, sum_neg_distrib] at p1 p2 f1 f2 c1 c2 c3 ⊢
  --> c1 : ∑ a ∈ range N, ∑ b ∈ range N, ∑ c ∈ range N, ∑ d ∈ range N, ∑ e ∈ range N, U b a c d e * U a b c d e = ∑ a ∈ range N, ∑ b ∈ range N, ∑ c ∈ range N, ∑ d ∈ range N, ∑ e ∈ range N, U a b c d e * U b a c d e
  --> c2 : ∑ a ∈ range N, ∑ b ∈ range N, ∑ c ∈ range N, ∑ d ∈ range N, ∑ e ∈ range N, V a b c e d * V a b c d e = ∑ a ∈ range N, ∑ b ∈ range N, ∑ c ∈ range N, ∑ d ∈ range N, ∑ e ∈ range N, V a b c d e * V a b c e d
  --> c3 : ∑ a ∈ range N, ∑ b ∈ range N, ∑ c ∈ range N, ∑ d ∈ range N, ∑ e ∈ range N, U d b c a e * U a b c d e = ∑ a ∈ range N, ∑ b ∈ range N, ∑ c ∈ range N, ∑ d ∈ range N, ∑ e ∈ range N, U a b c d e * U d b c a e
  --> ⊢ (long)
  constructor <;> linarith
lemma GcondM (h : M ≤ N) {t : T5 ℝ} (ht : Anti t) (A : ℕ → ℕ → ℝ) (l : ℝ) :
    0 ≤ OS N (q1 M (g1 M A)) t + 2 * l * OS N (q1 M A) t + l ^ 2 * nr N t + PS N (q2 M (g2 A)) t ∧
    0 ≤ 3 * OS N (q1 M (g1 M A)) t - PS N (q2 M (g2 A)) t - 2 * PS N (q2 M fun a b c d => g2 A a b d c) t := by
  have e1 : g1 N (mk1 M A) = mk1 M (g1 M A) := by ext a b; /-> a b : ℕ  ⊢ g1 N (mk1 M A) a b = mk1 M (g1 M A) a b -/ by_cases ha : a < M <;> by_cases hb : b < M <;> simp +contextual [g1, mk1, ha, hb, sum_lt h]
  have e2 : g2 (mk1 M A) = mk2 M (g2 A) := by
    ext a b c d; /-> a b c d : ℕ  ⊢ g2 (mk1 M A) a b c d = mk2 M (g2 A) a b c d -/ by_cases ha : a < M <;> by_cases hb : b < M <;> by_cases hc : c < M <;> by_cases hd : d < M <;> simp [g2, mk1, mk2, ha, hb, hc, hd]
  have e3 : (fun a b c d => mk2 M (g2 A) a b d c) = mk2 M fun a b c d => g2 A a b d c := by ext a b c d; unfold mk2; /-> a b c d : ℕ  ⊢ (if a < M then if b < M then if d < M then if c < M then g2 A a b d c else 0 else 0 else 0 else 0) = if a < M then if b < M then if c < M then if d < M then (fun a b c d => g2 A a b d c) a b c d else 0 else 0 else 0 else 0 -/ split_ifs <;> rfl
  have := Gcond (N := N) ht (mk1 M A) l
  --> this : 0 ≤ OS N (q1 N (g1 N (mk1 M A))) t + 2 * l * OS N (q1 N (mk1 M A)) t + l ^ 2 * nr N t + PS N (q2 N (g2 (mk1 M A))) t ∧ 0 ≤ 3 * OS N (q1 N (g1 N (mk1 M A))) t - PS N (q2 N (g2 (mk1 M A))) t - 2 * PS N (q2 N fun a b c d => g2 (mk1 M A) a b d c) t
  rwa [e1, e2, e3, q1_mk h, q1_mk h, q2_mk h, q2_mk h] at this

def zz (r : ℕ) (lab : ℕ → ℕ) (A : ℕ → ℕ → ℕ → ℝ) (a b c d : ℕ) : ℝ :=
  if (lab a + lab d) % 14 = (lab b + lab c) % 14 then ∑ l ∈ range r, A a b l * A c d l else 0
def cr1 (M : ℕ) (h : ℕ → ℕ → ℝ) (F : ℕ → ℝ) (FQ : ℝ) (Z0 Z1 : T4) (a0 : ℕ → ℕ → ℝ) (a b : ℕ) : ℝ :=
  h a b - (if a = b then F a - FQ else 0) - ∑ p ∈ range M, Z0 p a p b - 3 * ∑ p ∈ range M, Z1 p a p b - 2 * a0 a b
def cr2 (W Z0 Z1 : T4) (o : ℕ → ℕ → ℝ) (k : ℝ) : T4 := fun a b c d =>
  W a b c d - (Z0 c a b d + Z0 d b a c) + (Z1 c a b d + Z1 d b a c) + 2 * (Z1 d a b c + Z1 c b a d) + lift o k a b c d
lemma crude (hN : M ≤ N) {t : T5 ℝ} (ht : Anti t) (W : T4) (h F FQ k r lab A0 A1) (l : ℕ → ℝ) (o)
    (ho : o = cr1 M h F FQ (zz r lab A0) (zz r lab A1) fun a b => if lab a % 14 = lab b % 14 then ∑ i ∈ range r, l i * A0 a b i else 0)
    (pp : ∀ X, 0 ≤ q2 M (cr2 W (zz r lab A0) (zz r lab A1) o k) X)
    (pq : ∀ x, 0 ≤ q1 M (fun a b => o a b - if a = b then 4 * k else 0) x) (qq : k ≤ 0) :
    (10 * k - ∑ i ∈ range r, l i ^ 2) * nr N t + OS N (fun x => ∑ i ∈ range M, (F i - FQ) * x i ^ 2) t ≤ OS N (q1 M h) t + PS N (q2 M W) t := by
  let B := fun (A : ℕ → ℕ → ℕ → ℝ) (i g a b : ℕ) => if (lab a + 13 * lab b) % 14 = g then A a b i else 0
  have z : ∀ A a b c d, zz r lab A a b c d = ∑ i ∈ range r, ∑ g ∈ range 14, B A i g a b * B A i g c d := fun A a b c d => by
    --> A : ℕ → ℕ → ℕ → ℝ;  a b c d : ℕ
    --> ⊢ zz r lab A a b c d = ∑ i ∈ range r, ∑ g ∈ range 14, B A i g a b * B A i g c d
    simp [zz, B, Nat.mod_lt]; /-> ⊢ (if (lab a + lab d) % 14 = (lab b + lab c) % 14 then ∑ l ∈ range r, A a b l * A c d l else 0) = if (lab a + 13 * lab b) % 14 = (lab c + 13 * lab d) % 14 then ∑ l ∈ range r, A a b l * A c d l else 0 -/ exact if_congr (by omega) rfl rfl
  have z1 : ∀ A a b, ∑ p ∈ range M, zz r lab A p a p b = ∑ i ∈ range r, ∑ g ∈ range 14, g1 M (B A i g) a b := fun A a b => by
    --> A : ℕ → ℕ → ℕ → ℝ;  a b : ℕ
    --> ⊢ ∑ p ∈ range M, zz r lab A p a p b = ∑ i ∈ range r, ∑ g ∈ range 14, g1 M (B A i g) a b
    simp only [z, g1]; /-> ⊢ ∑ x ∈ range M, ∑ i ∈ range r, ∑ g ∈ range 14, B A i g x a * B A i g x b = ∑ i ∈ range r, ∑ g ∈ range 14, ∑ p ∈ range M, B A i g p a * B A i g p b -/ exact sum_comm.trans (rc fun _ _ => sum_comm)
  have z2 : ∀ A a b c d, zz r lab A c a b d + zz r lab A d b a c = ∑ i ∈ range r, ∑ g ∈ range 14, g2 (B A i g) a b c d := fun A a b c d => by
    --> A : ℕ → ℕ → ℕ → ℝ;  a b c d : ℕ
    --> ⊢ zz r lab A c a b d + zz r lab A d b a c = ∑ i ∈ range r, ∑ g ∈ range 14, g2 (B A i g) a b c d
    simp only [z, g2, sum_add_distrib]
  have z3 : ∀ a b, (if lab a % 14 = lab b % 14 then ∑ i ∈ range r, l i * A0 a b i else 0) = ∑ i ∈ range r, l i * B A0 i 0 a b := fun a b => by
    --> a b : ℕ
    --> ⊢ (if lab a % 14 = lab b % 14 then ∑ i ∈ range r, l i * A0 a b i else 0) = ∑ i ∈ range r, l i * B A0 i 0 a b
    simp [B]; /-> ⊢ … = if (lab a + 13 * lab b) % 14 = 0 then ∑ i ∈ range r, l i * A0 a b i else 0 -/ exact if_congr (by omega) rfl rfl
  clear z; clear_value B
  have D := PS_pos (N := N) t (f := fun X => q2 M (cr2 W (zz r lab A0) (zz r lab A1) o k) X - q2 M (lift o k) X +
      (1 / 4 * ∑ b ∈ range N, (q1 M o (fun a => X a b) + q1 M o (fun a => X b a)) - k * S2 N fun a b => X a b ^ 2)) fun X => by
    --> X : ℕ → ℕ → ℝ
    --> ⊢ 0 ≤ q2 M (cr2 W (zz r lab A0) (zz r lab A1) o k) X - q2 M (lift o k) X + (1 / 4 * ∑ b ∈ range N, ((q1 M o fun a => X a b) + q1 M o fun a => X b a) - k * S2 N fun a b => X a b ^ 2)
    obtain ⟨n, rfl⟩ := Nat.exists_eq_add_of_le hN
    --> n : ℕ;  hN : M ≤ M + n
    --> ⊢ 0 ≤ … + (1 / 4 * ∑ b ∈ range (M + n), … - k * S2 (M + n) fun a b => X a b ^ 2)
    simp only [q1_sub, q1_diag] at pq
    --> pq : ∀ (x : ℕ → ℝ), 0 ≤ q1 M o x - ∑ i ∈ range M, 4 * k * x i ^ 2
    have a := sum_nonneg (s := range n) fun b _ => add_nonneg (pq fun a => X a (M + b)) (pq fun a => X (M + b) a)
    --> a : 0 ≤ ∑ i ∈ range n, ((q1 M o fun a => X a (M + i)) - ∑ i_1 ∈ range M, 4 * k * X i_1 (M + i) ^ 2 + ((q1 M o fun a => X (M + i) a) - ∑ i_1 ∈ range M, 4 * k * X (M + i) i_1 ^ 2))
    have b : k * ∑ a ∈ range n, ∑ b ∈ range n, X (M + a) (M + b) ^ 2 ≤ 0 := mul_nonpos_of_nonpos_of_nonneg qq (by positivity)
    simp only [q2_lift, S2, sum_range_add, sum_add_distrib, sum_sub_distrib, ← mul_sum] at a ⊢
    --> a : 0 ≤ (∑ x ∈ range n, q1 M o fun a => X a (M + x)) - 4 * k * ∑ i ∈ range n, ∑ i_1 ∈ range M, X i_1 (M + i) ^ 2 + ((∑ x ∈ range n, q1 M o fun a => X (M + x) a) - 4 * k * ∑ i ∈ range n, ∑ i_1 ∈ range M, X (M + i) i_1 ^ 2)
    --> ⊢ (long)
    rw [sum_comm (s := range M) (t := range n)]
    linarith [pp X]
  --> D : 0 ≤ PS N (fun X => q2 M (cr2 W (zz r lab A0) (zz r lab A1) o k) X - q2 M (lift o k) X + (1 / 4 * ∑ b ∈ range N, ((q1 M o fun a => X a b) + q1 M o fun a => X b a) - k * S2 N fun a b => X a b ^ 2)) t
  rw [PS_add, PS_sub, PS_sub, PS_cmul, PS_cmul, PS_one ht, PS_nr] at D
  --> D : 0 ≤ PS N (q2 M …) t - PS N (q2 M (lift o k)) t + (1 / 4 * (4 * OS N (q1 M o) t) - k * (10 * nr N t))
  unfold cr2 at D; simp only [z2, q2_add, q2_sub, q2_cmul, q2_sum, PS_add, PS_sub, PS_cmul, PS_sum] at D
  --> D : 0 ≤ PS N (q2 M W) t - ∑ x ∈ range r, ∑ i ∈ range 14, PS N (q2 M (g2 (B A0 x i))) t + ∑ x ∈ range r, ∑ i ∈ range 14, PS N (q2 M (g2 (B A1 x i))) t + 2 * ∑ x ∈ range r, ∑ i ∈ range 14, PS N (q2 M fun a b c d => g2 (B A1 x i) a b d c) t + PS N (q2 M (lift o k)) t - PS N (q2 M (lift o k)) t + …
  have O := congrArg (fun o => OS N (q1 M o) t) ho
  --> O : OS N (q1 M o) t = OS N (q1 M (cr1 M h F FQ (zz r lab A0) (zz r lab A1) fun a b => if lab a % 14 = lab b % 14 then ∑ i ∈ range r, l i * A0 a b i else 0)) t
  unfold cr1 at O; simp only [z1, z3, q1_sub, q1_cmul, q1_sum, OS_sub, OS_cmul, OS_sum] at O; rw [q1_diag] at O
  --> O : OS N (q1 M o) t = OS N (q1 M h) t - OS N (fun x => ∑ i ∈ range M, (F i - FQ) * x i ^ 2) t - ∑ x ∈ range r, ∑ i ∈ range 14, OS N (q1 M (g1 M (B A0 x i))) t - 3 * ∑ x ∈ range r, ∑ i ∈ range 14, OS N (q1 M (g1 M (B A1 x i))) t - 2 * ∑ x ∈ range r, l x * OS N (q1 M (B A0 x 0)) t
  have G0 := sum_nonneg (s := range r) fun i _ => sum_nonneg (s := range 14) fun g _ => (GcondM hN ht (B A0 i g) (if g = 0 then l i else 0)).1
  --> G0 : 0 ≤ ∑ i ∈ range r, ∑ i_1 ∈ range 14, (OS N (q1 M (g1 M (B A0 i i_1))) t + (2 * if i_1 = 0 then l i else 0) * OS N (q1 M (B A0 i i_1)) t + (if i_1 = 0 then l i else 0) ^ 2 * nr N t + PS N (q2 M (g2 (B A0 i i_1))) t)
  have G1 := sum_nonneg (s := range r) fun i _ => sum_nonneg (s := range 14) fun g _ => (GcondM hN ht (B A1 i g) 0).2
  --> G1 : 0 ≤ ∑ i ∈ range r, ∑ i_1 ∈ range 14, (3 * OS N (q1 M (g1 M (B A1 i i_1))) t - PS N (q2 M (g2 (B A1 i i_1))) t - 2 * PS N (q2 M fun a b c d => g2 (B A1 i i_1) a b d c) t)
  simp only [sum_add_distrib, sum_sub_distrib, mul_assoc, ← mul_sum, ← sum_mul] at G0 G1
  --> G0 : 0 ≤ ∑ x ∈ range r, ∑ x_1 ∈ range 14, OS N (q1 M (g1 M (B A0 x x_1))) t + 2 * ∑ i ∈ range r, ∑ i_1 ∈ range 14, (if i_1 = 0 then l i else 0) * OS N (q1 M (B A0 i i_1)) t + (∑ i ∈ range r, ∑ i_1 ∈ range 14, (if i_1 = 0 then l i else 0) ^ 2) * nr N t + ∑ x ∈ range r, ∑ x_1 ∈ range 14, PS N (q2 M (g2 (B A0 x x_1))) t
  --> G1 : 0 ≤ 3 * ∑ i ∈ range r, ∑ i_1 ∈ range 14, OS N (q1 M (g1 M (B A1 i i_1))) t - ∑ x ∈ range r, ∑ x_1 ∈ range 14, PS N (q2 M (g2 (B A1 x x_1))) t - 2 * ∑ i ∈ range r, ∑ i_1 ∈ range 14, …
  simp at G0
  --> G0 : 0 ≤ … + 2 * ∑ x ∈ range r, l x * OS N (q1 M (B A0 x 0)) t + (∑ x ∈ range r, l x ^ 2) * nr N t + …
  linarith
end H7
end

noncomputable section
namespace H7
open Finset ComplexConjugate
section
variable {X Y : Type} [Act X] [Act Y]
def act (g : ℕ) (x : X) : X := rot g (if g < 14 then x else mir x)
lemma act0 (x : X) : act 0 x = x := by simp [act, rot0]
lemma z14 : (14 : ZMod 14) = 0 := rfl
lemma act_lo {d} (h : d < 14) (x : X) : act d x = rot d x := by simp [act, h]
lemma act_hi (d) (x : X) : act (14 + d) x = rot d (mir x) := by simp [act, z14]
lemma Invt.act {I : X → Y → ℝ} (h : Invt I) (g x y) : I (act g x) (act g y) = I x y := by unfold H7.act; /-> ⊢ I (rot (↑g) (if g < 14 then x else mir x)) (rot (↑g) (if g < 14 then y else mir y)) = I x y -/ split_ifs <;> simp [h.1, h.2]
lemma Invt.add {I J : X → Y → ℝ} (h : Invt I) (k : Invt J) : Invt fun x y => I x y + J x y := by constructor <;> simp [h.1, h.2, k.1, k.2]
lemma Invt.cmul {I : X → Y → ℝ} (h : Invt I) (c : ℝ) : Invt fun x y => c * I x y := by constructor <;> simp [h.1, h.2]
lemma sum28 {A : Type} [AddCommMonoid A] (f : ℕ → A) : ∑ g ∈ range 28, f g = ∑ d ∈ range 14, (f d + f (14 + d)) := by
  rw [sum_add_distrib]; /-> ⊢ ∑ g ∈ range 28, f g = ∑ x ∈ range 14, f x + ∑ x ∈ range 14, f (14 + x) -/ exact sum_range_add f 14 14
lemma sum2 {A : Type} [AddCommMonoid A] (n) (f : ℕ → A) : ∑ g ∈ range (2 * n), f g = ∑ d ∈ range n, (f (2 * d) + f (2 * d + 1)) := by
  induction n with
  | zero => simp
  | succ n ih => rw [Nat.mul_succ, sum_range_succ, sum_range_succ, sum_range_succ, ih, add_assoc]
omit [Act X] in
lemma ev_ext {F G : X →₀ ℂ} (h : ∀ a, ev a F = ev a G) : F = G := by
  classical
  ext x; have := h fun y => if y = x then 1 else 0
  --> x : X;  this : (ev fun y => if y = x then 1 else 0) F = (ev fun y => if y = x then 1 else 0) G
  --> ⊢ F x = G x
  simp [ev_def] at this; /-> this : (if F x = 0 then 0 else F x) = if G x = 0 then 0 else G x -/ split_ifs at this <;> simp_all
def cjF (F : X →₀ ℂ) : X →₀ ℂ := F.mapRange conj (map_zero _)
omit [Act X] in
lemma ev_cj (a : X → ℂ) (F) : ev a (cjF F) = conj (ev (fun x => conj (a x)) F) := by
  rw [ev_def, ev_def, cjF, Finsupp.support_mapRange_of_injective _ _ (RingHom.injective _)]; /-> ⊢ ∑ x ∈ F.support, (Finsupp.mapRange (⇑(starRingEnd ℂ)) cjF._proof_1 F) x * a x = (starRingEnd ℂ) (∑ x ∈ F.support, F x * (starRingEnd ℂ) (a x)) -/ simp
lemma Lab.cj {k} {F : X →₀ ℂ} (h : Lab k F) : Lab (-k) (cjF F) := by
  constructor
  --> ⊢ ∀ (a : X → ℂ) (d : ZMod 14), (ev fun x => a (rot d x)) (cjF F) = ch (-(-k * d)) * (ev a) (cjF F)
  · intro a d; simp only [ev_cj, h.1 fun x => conj (a x), map_mul, neg_mul, ch_neg]
  --> ⊢ ∀ (a : X → ℂ), (ev fun x => (starRingEnd ℂ) (a (mir x))) (cjF F) = (starRingEnd ℂ) ((ev a) (cjF F))
  · intro a; simp only [ev_cj, ← h.2 fun x => conj (a x)]
lemma fn_cj (I : X → Y → ℝ) (F y) : fn I (cjF F) y = conj (fn I F y) := by simp [fn, ev_cj]
lemma ses_cj (I : X → Y → ℝ) (F G) : ses I (cjF F) (cjF G) = conj (ses I F G) := by simp [ses, ev_cj, fn_cj]
lemma Lab.add {k} {F G : X →₀ ℂ} (h : Lab k F) (g : Lab k G) : Lab k (F + G) :=
  ⟨fun a d => by simp only [map_add, h.1 a, g.1 a, mul_add], fun a => by simp only [map_add, h.2 a, g.2 a]⟩
lemma Lab.smul {k} {F : X →₀ ℂ} (h : Lab k F) (c : ℝ) : Lab k ((c : ℂ) • F) :=
  ⟨fun a d => by simp only [map_smul, h.1 a, smul_eq_mul, mul_left_comm], fun a => by simp only [map_smul, h.2 a, smul_eq_mul, map_mul, Complex.conj_ofReal]⟩
def lc (n : ℕ) (F : ℕ → X →₀ ℂ) (c : ℕ → ℝ) : X →₀ ℂ := ∑ i ∈ range n, (c i : ℂ) • F i
lemma Lab.lc {k} {F : ℕ → X →₀ ℂ} (h : ∀ i, Lab k (F i)) (n c) : Lab k (lc n F c) := by
  induction n with
  --> ⊢ Lab k (H7.lc 0 F c)
  | zero => simp [H7.lc, Lab]
  --> ih : Lab k (H7.lc n F c)  ⊢ Lab k (H7.lc (n + 1) F c)
  | succ n ih => rw [H7.lc, sum_range_succ]; /-> ⊢ Lab k (∑ x ∈ range n, ↑(c x) • F x + ↑(c n) • F n) -/ exact ih.add ((h n).smul _)
omit [Act X] in
lemma ev_lc (a : X → ℂ) (n F c) : ev a (lc n F c) = ∑ i ∈ range n, c i * ev a (F i) := by simp only [lc, map_sum, map_smul, smul_eq_mul]
lemma lc_lc (n m) (F : ℕ → X →₀ ℂ) (A : ℕ → ℕ → ℝ) (c) : lc n (fun a => lc m F (A a)) c = lc m F fun j => ∑ a ∈ range n, c a * A a j := by
  simp only [lc, smul_sum, Complex.ofReal_sum, sum_smul, Complex.ofReal_mul, mul_smul]; /-> ⊢ ∑ i ∈ range n, ∑ x ∈ range m, ↑(c i) • ↑(A i x) • F x = ∑ x ∈ range m, ∑ x_1 ∈ range n, ↑(c x_1) • ↑(A x_1 x) • F x -/ exact sum_comm
lemma lc_congr {n} {F G : ℕ → X →₀ ℂ} {c d : ℕ → ℝ} (h : ∀ i < n, F i = G i) (k : ∀ i < n, c i = d i) : lc n F c = lc n G d := rc fun i hi => by rw [h i hi, k i hi]
def rs (I : X → Y → ℝ) (F : X →₀ ℂ) (G : Y →₀ ℂ) : ℝ := (ses I F G).re
lemma rs_lcl (I : X → Y → ℝ) (n F c G) : rs I (lc n F c) G = ∑ i ∈ range n, rs I (F i) G * c i := by
  simp only [rs, lc, ses_suml, ses_smull, Complex.conj_ofReal, Complex.re_sum, Complex.re_ofReal_mul, mul_comm (c _)]
lemma rs_lcr (I : X → Y → ℝ) (n F c G) : rs I G (lc n F c) = ∑ i ∈ range n, rs I G (F i) * c i := by
  simp only [rs, lc, ses_sumr, ses_smulr, Complex.re_sum, Complex.re_ofReal_mul, mul_comm (c _)]
lemma rs_q1 (I : X → Y → ℝ) (n F c G) : rs I (lc n F c) (lc n G c) = q1 n (fun a b => rs I (F a) (G b)) c := by
  rw [rs_lcl]; simp only [rs_lcr, sum_mul]; /-> ⊢ ∑ x ∈ range n, ∑ i ∈ range n, rs I (F x) (G i) * c i * c x = q1 n (fun a b => rs I (F a) (G b)) c -/ exact S2c fun _ _ _ _ => by ring
lemma ses_real {I : X → Y → ℝ} (hI : ∀ x y, I (mir x) (mir y) = I x y) {k k' F G} (h : Lab k F) (g : Lab k' G) : ses I F G = rs I F G := by
  refine (Complex.conj_eq_iff_re.1 ?_).symm
  --> ⊢ (starRingEnd ℂ) (ses I F G) = ses I F G
  rw [ses, ← g.2]; congr; ext y
  --> y : Y  ⊢ (starRingEnd ℂ) (fn I F (mir y)) = fn I F y
  have e : ∀ x, I x (mir y) = I (mir x) y := fun x => by rw [← hI, mir_mir]
  have := h.2 (fun x => I x y)
  --> this : (ev fun x => (starRingEnd ℂ) ↑(I (mir x) y)) F = (starRingEnd ℂ) ((ev fun x => ↑(I x y)) F)
  simp only [Complex.conj_ofReal] at this
  --> this : (ev fun x => ↑(I (mir x) y)) F = (starRingEnd ℂ) ((ev fun x => ↑(I x y)) F)
  simp only [fn, e, this, Complex.conj_conj]
def xt (k : ℕ) (F : X →₀ ℂ) : X →₀ ℂ := if k < 8 then F else cjF F
open Numerics (k8)
lemma k8_lt (k) : k8 k < 8 := by unfold k8; /-> ⊢ min k (14 - k) < 8 -/ omega
lemma k8_lo {k} (h : k < 8) : k8 k = k := by unfold k8; /-> ⊢ min k (14 - k) = k -/ omega
lemma k8_hi {k} (h : ¬k < 8) (h' : k < 14) : -(k8 k : ZMod 14) = k := by interval_cases k <;> rfl
lemma Lab.xt {k} (hk : k < 14) {F : X →₀ ℂ} (h : Lab (k8 k) F) : Lab k (xt k F) := by
  unfold H7.xt; split_ifs with c
  --> c : k < 8  ⊢ Lab (↑k) F
  · rwa [k8_lo c] at h
  --> c : ¬k < 8  ⊢ Lab (↑k) (cjF F)
  · exact k8_hi c hk ▸ h.cj
omit [Act X] in
lemma xt_add (k) (F G : X →₀ ℂ) : xt k (F + G) = xt k F + xt k G := by unfold xt; split_ifs; rfl; /-> h✝ : ¬k < 8  ⊢ cjF (F + G) = cjF F + cjF G -/ exact ev_ext fun a => by simp [ev_cj]
omit [Act X] in
lemma xt_smul (k) (c : ℝ) (F : X →₀ ℂ) : xt k ((c : ℂ) • F) = (c : ℂ) • xt k F := by
  unfold xt; split_ifs; rfl; /-> h✝ : ¬k < 8  ⊢ cjF (↑c • F) = ↑c • cjF F -/ exact ev_ext fun a => by simp only [ev_cj, map_smul, smul_eq_mul, map_mul, Complex.conj_ofReal]
lemma cj_EE (k) (x : X) (t) : cjF (EE k x t) = ((if t = 0 then 1 else -1 : ℝ) : ℂ) • EE (-k) x t := ev_ext fun a => by
  --> ⊢ (ev a) (cjF (EE k x t)) = (ev a) (↑(if t = 0 then 1 else -1) • EE (-k) x t)
  simp only [ev_cj, map_smul, ev_EE, map_sum, smul_eq_mul, mul_sum, neg_mul, ch_neg, uu]
  --> ⊢ ∑ x_1, (starRingEnd ℂ) (ch (k * x_1) * ((if t = 0 then 1 else Complex.I) * (starRingEnd ℂ) (a (rot x_1 x)) + (starRingEnd ℂ) (if t = 0 then 1 else Complex.I) * (starRingEnd ℂ) (a (rot x_1 (mir x))))) = ∑ i, ↑(if t = 0 then 1 else -1) * ((starRingEnd ℂ) (ch (k * i)) * ((if t = 0 then 1 else Complex.I) * a (rot i x) + (starRingEnd ℂ) (if t = 0 then 1 else Complex.I) * a (rot i (mir x))))
  refine sum_congr rfl fun d _ => ?_; split_ifs <;> simp; /-> d : ZMod 14;  x✝ : d ∈ univ;  h✝ : ¬t = 0  ⊢ (starRingEnd ℂ) (ch (k * d)) * (-(Complex.I * a (rot d x)) + Complex.I * a (rot d (mir x))) = -((starRingEnd ℂ) (ch (k * d)) * (Complex.I * a (rot d x) + -(Complex.I * a (rot d (mir x))))) -/ ring
lemma xt_EE {k} (hk : k < 14) (x : X) (i) : xt k (EE (k8 k) x (i % 2)) = (Numerics.xs k i : ℂ) • EE k x (i % 2) := by
  by_cases c : k < 8
  --> c : k < 8
  · simp [xt, c, k8_lo, Numerics.xs]
  --> c : ¬k < 8
  · simp only [xt, c, Numerics.xs, if_false, cj_EE, k8_hi c hk, false_or]
omit [Act X] in
lemma xt_lc (k n) (F : ℕ → X →₀ ℂ) (c) : xt k (lc n F c) = lc n (fun i => xt k (F i)) c := by
  unfold xt; split_ifs; rfl; /-> h✝ : ¬k < 8  ⊢ cjF (lc n F c) = lc n (fun i => cjF (F i)) c -/ exact ev_ext fun a => by simp [ev_cj, ev_lc]
lemma ev_EE' (a : X → ℂ) (k : ℕ) (x t) : ev a (EE k x t) = ∑ g ∈ range 28, (⟨Numerics.er k t g, Numerics.ei k t g⟩ : ℂ) * a (act g x) := by
  rw [ev_EE, sum_zmod, sum28]; refine rc fun d hd => ?_
  --> d : ℕ;  hd : d < 14
  --> ⊢ ch (↑k * ↑d) * (uu t * a (rot (↑d) x) + (starRingEnd ℂ) (uu t) * a (rot (↑d) (mir x))) = { re := Numerics.er k t d, im := Numerics.ei k t d } * a (act d x) + { re := Numerics.er k t (14 + d), im := Numerics.ei k t (14 + d) } * a (act (14 + d) x)
  have e : k * (14 + d) % 14 = k * d % 14 := by simp [mul_add]
  rw [act_hi, act_lo hd, mul_add, ← mul_assoc, ← mul_assoc, ch_mod]
  --> ⊢ { re := cs (k * d % 14), im := sn (k * d % 14) } * uu t * a (rot (↑d) x) + { re := cs (k * d % 14), im := sn (k * d % 14) } * (starRingEnd ℂ) (uu t) * a (rot (↑d) (mir x)) = … * a (rot (↑d) x) + … * a (rot (↑d) (mir x))
  congr 2 <;> by_cases h : t = 0 <;> simp [Numerics.er, Numerics.ei, uu, h, hd, e, Complex.ext_iff] <;> exact ⟨rfl, rfl⟩
end

def GL' (t : ℕ) : Gs := ⟨Real.exp (Numerics.gl t), Numerics.gx t, Numerics.gy t, Numerics.gz t, Real.exp_pos _⟩
def OG (n : ℕ) : Gs := ⟨Numerics.ow n, Numerics.ox n, Numerics.oy n, Numerics.oz n, Real.exp_pos _⟩
lemma OG_eq (n) : OG n = act (n % 28) (GL' (n / 28)) := by
  have a := ch_mod 8 (n % 28); have b := ch_mod 7 (n % 28)
  --> a : ch (↑8 * ↑(n % 28)) = { re := cs (8 * (n % 28) % 14), im := sn (8 * (n % 28) % 14) }
  --> b : ch (↑7 * ↑(n % 28)) = { re := cs (7 * (n % 28) % 14), im := sn (7 * (n % 28) % 14) }
  rw [Nat.cast_ofNat] at a b
  --> a : ch (8 * ↑(n % 28)) = { re := cs (8 * (n % 28) % 14), im := sn (8 * (n % 28) % 14) }
  --> b : ch (7 * ↑(n % 28)) = { re := cs (7 * (n % 28) % 14), im := sn (7 * (n % 28) % 14) }
  simp only [act, rot_gs, a, b, OG, Numerics.ox, Numerics.oy, Numerics.my]; split_ifs <;> rfl
lemma OG_at (t) {g} (h : g < 28) : OG (28 * t + g) = act g (GL' t) := by rw [OG_eq]; congr 1; omega; congr 1; /-> ⊢ (28 * t + g) / 28 = t -/ omega
lemma OG_0 (t) : OG (28 * t) = GL' t := (OG_at t (g := 0) (by norm_num)).trans (act0 _)
lemma OG_rg (t d : ℕ) : OG (Numerics.rg t d) = rot (8 * (d : ZMod 14)) (GL' t) := by
  rw [Numerics.rg, OG_at _ (by omega), act_lo (by omega)]; /-> ⊢ rot (↑(8 * d % 14)) (GL' t) = rot (8 * ↑d) (GL' t) -/ simp
lemma nF0 : Numerics.F0 = F0 := …  -- left out, as it's proved elsewhere
lemma npot : Numerics.pot = pot := by unfold Numerics.pot; rw [nF0]; /-> ⊢ (fun w d => 2 / √(Numerics.PI * w) * F0 (d / w)) = pot -/ rfl
lemma ndis : Numerics.dis = dis := by unfold Numerics.dis; rw [nF0]; /-> ⊢ (fun w d => have x := d / w; w / √(Numerics.PI * w) * (Real.exp (-x) + (1 + 2 * x) * F0 x)) = dis -/ rfl
lemma nS (n m) : Numerics.kS n m = kS (OG n) (OG m) := rfl
lemma nT (n m) : Numerics.kT n m = kT (OG n) (OG m) := rfl
lemma nD (n m) : Numerics.kD n m = kD (OG n) (OG m) := by unfold Numerics.kD; rw [npot]; /-> ⊢ Numerics.vol (Numerics.ow n) * Numerics.vol (Numerics.ow m) * pot (Numerics.ow n + Numerics.ow m) (Numerics.dd n m) / (2 * Numerics.PI) = kD (OG n) (OG m) -/ rfl
def CB (k o n : ℕ) (c : ℕ → ℝ) : Gs →₀ ℂ := comb k (2 * n) (fun t => GL' (o + t)) c
lemma lab_CB (k o n : ℕ) (c) : Lab k (CB k o n c) := lab_comb _ _ _ _
lemma CB_lc (k o n c) : CB k o n c = lc (2 * n) (fun i => EE k (GL' (o + i / 2)) (i % 2)) c := rfl
lemma lc_CB (m k o n) (A : ℕ → ℕ → ℝ) (c) : lc m (fun a => CB k o n (A a)) c = CB k o n fun j => ∑ a ∈ range m, c a * A a j := lc_lc _ _ _ _ _
lemma xt_CB {k} (hk : k < 14) (o n c) : xt k (CB (Numerics.k8 k) o n c) = CB k o n fun i => Numerics.xs k i * c i := by
  simp only [CB_lc, xt_lc, xt_EE hk]; /-> ⊢ lc (2 * n) (fun i => ↑(Numerics.xs k i) • EE (↑k) (GL' (o + i / 2)) (i % 2)) c = lc (2 * n) (fun i => EE (↑k) (GL' (o + i / 2)) (i % 2)) fun i => Numerics.xs k i * c i -/ exact rc fun i _ => by rw [smul_smul, mul_comm, Complex.ofReal_mul]
def gT (K : ℕ → ℕ → ℝ) (o o' k i j : ℕ) : ℝ :=
  dft k (i % 2) (j % 2) (fun d => K (28 * (o + i / 2) + d) (28 * (o' + j / 2))) (fun d => K (28 * (o + i / 2) + (14 + d)) (28 * (o' + j / 2)))
lemma dft_congr {k t t' a b c e} (h : ∀ d < 14, a d = c d ∧ b d = e d) : dft k t t' a b = dft k t t' c e := by
  unfold dft; congr 1; /-> ⊢ (∑ d ∈ range 14, (if t = t' then cs (k * d % 14) else sn (k * d % 14)) * if t = 0 then a d + b d else if t' = 0 then b d - a d else a d - b d) = ∑ d ∈ range 14, (if t = t' then cs (k * d % 14) else sn (k * d % 14)) * if t = 0 then c d + e d else if t' = 0 then e d - c d else c d - e d -/ exact rc fun d hd => by rw [(h d hd).1, (h d hd).2]
section
variable {I : Gs → Gs → ℝ} {K : ℕ → ℕ → ℝ} (hI : Invt I) (e : ∀ n m, K n m = I (OG n) (OG m))
include e
lemma gT_eq (o o' k i j) : gram I (fun t => GL' (o + t)) (fun t => GL' (o' + t)) k i j = gT K o o' k i j :=
  dft_congr fun d hd => by simp only [e, OG_0, OG_at _ (show d < 28 by omega), OG_at _ (show 14 + d < 28 by omega), act_hi, act_lo hd, and_self]
include hI
lemma rs_CB (k o n c o' m c') : rs I (CB k o n c) (CB k o' m c') = ∑ j ∈ range (2 * m), c' j * ∑ i ∈ range (2 * n), c i * gT K o o' k i j := by
  simp only [rs, CB, ses_comb hI, gT_eq e, Complex.ofReal_re]
lemma rs_CB1 (k o n c o' j) : rs I (CB k o n c) (EE k (GL' (o' + j / 2)) (j % 2)) = ∑ i ∈ range (2 * n), c i * gT K o o' k i j := by
  rw [rs, CB, ses_comb1 hI _ fun t => GL' (o' + t)]; /-> ⊢ (↑(∑ i ∈ range (2 * n), c i * gram I (fun t => GL' (o + t)) (fun t => GL' (o' + t)) k i j)).re = … -/ simp only [gT_eq e, Complex.ofReal_re]
lemma cp_CB (k o n c o' j) : cp (j % 2) (fn I (CB k o n c) (GL' (o' + j / 2))) = ∑ i ∈ range (2 * n), c i * gT K o o' k i j := by
  rw [CB, cp_fn hI _ fun t => GL' (o' + t)]; /-> ⊢ ∑ i ∈ range (2 * n), c i * gram I (fun t => GL' (o + t)) (fun t => GL' (o' + t)) k i j = … -/ simp only [gT_eq e]
end

def em (d : ZMod 7) : ZMod 14 := 8 * d.val
lemma em_add : ∀ a b, em (a + b) = em a + em b := by decide
lemma em_neg : ∀ a, em (-a) = -em a := by decide
lemma em_nat (n : ℕ) : em n = 8 * n := by
  rw [em, ZMod.val_natCast]; have := (ZMod.natCast_eq_natCast_iff' (8 * (n % 7)) (8 * n) 14).2 (by omega); push_cast at this; /-> this : 8 * ↑(n % 7) = 8 * ↑n  ⊢ 8 * ↑(n % 7) = 8 * ↑n -/ exact this
lemma sum_z7 {A : Type*} [AddCommMonoid A] (f : ZMod 7 → A) : ∑ d, f d = ∑ d ∈ range 7, f d := …  -- left out, as it's much like another proof
lemma ch_7 : ch 7 = -1 := by
  have := ch_nat 7
  --> this : ch ↑7 = { re := cs 7, im := sn 7 }
  rw [Nat.cast_ofNat] at this
  --> this : ch 7 = { re := cs 7, im := sn 7 }
  rw [this, cs, sn, show 9 * Real.pi * ((7:ℕ):ℝ) / 7 = (9:ℕ) * Real.pi by push_cast; ring, Real.cos_nat_mul_pi, Real.sin_nat_mul_pi]; /-> ⊢ { re := (-1) ^ 9, im := 0 } = -1 -/ norm_num [Complex.ext_iff]
lemma rot7 (g : Gs) : rot 7 g = ⟨g.w, g.x, g.y, -g.z, g.pos⟩ := by
  simp [rot_gs, show (8 * 7 : ZMod 14) = 0 from rfl, show (7 * 7 : ZMod 14) = 7 from rfl, ch_7]
lemma rot_em_z (d) (g : Gs) : (rot (em d) g).z = g.z := by
  have : ∀ d, 7 * em d = 0 := by decide
  simp [rot_gs, this]
lemma sum_em {A : Type*} [AddCommMonoid A] (f : ZMod 14 → A) : ∑ d, f d = ∑ d, (f (em d) + f (em d + 7)) := by
  rw [← Fintype.sum_bijective (fun p : ZMod 7 × Bool => if p.2 then em p.1 else em p.1 + 7) (by decide) _ f fun _ => rfl, Fintype.sum_prod_type]; /-> ⊢ ∑ x, ∑ y, f (if (x, y).2 = true then em (x, y).1 else em (x, y).1 + 7) = ∑ d, (f (em d) + f (em d + 7)) -/ simp
lemma psd_q1 {n m} (h : Numerics.psd n m) (x) : 0 ≤ q1 n m x := h x
end H7
end

noncomputable section
namespace H7
open Finset ComplexConjugate MeasureTheory
open Numerics (oG nGa gam oB nb bw th0 grid ngr)
instance : Act (ZMod 7) where
  rot d a := a + d.val
  mir a := -a
  rot0 := by decide
  rot_rot := by decide
  mir_mir := by decide
  mir_rot := by decide
def gA (i : ℕ) (a : ZMod 7) : Gs := rot (em a) ⟨(GL' (oG + i)).w, Numerics.gx oG, 0, 0, Gs.pos _⟩
lemma gA_rot (i d a) : gA i (rot d a) = rot d (gA i a) := by
  have : ∀ (d : ZMod 14) (a : ZMod 7), d + em a = em (rot d a) ∨ d + em a = em (rot d a) + 7 := by decide
  rw [gA, gA, rot_rot]; rcases this d a with h | h <;> rw [h]; rw [← rot_rot, rot7]; /-> h : d + em a = em (rot d a) + 7  ⊢ (long) -/ simp
lemma gA_mir (i a) : gA i (mir a) = mir (gA i a) := by rw [gA, gA, mir_rot, ← em_neg, mir_gs]; simp; /-> ⊢ rot (em (mir a)) { w := (GL' (oG + i)).w, x := Numerics.gx oG, y := 0, z := 0, pos := ⋯ } = rot (em (-a)) { w := (GL' (oG + i)).w, x := Numerics.gx oG, y := 0, z := 0, pos := ⋯ } -/ rfl
lemma inv_sum {K : ZMod 7 → Gs → Gs → ℝ} (h1 : ∀ d a g h, K (rot d a) (rot d g) (rot d h) = K a g h) (h2 : ∀ a g h, K (mir a) (mir g) (mir h) = K a g h) :
    Invt fun g h => ∑ a, K a g h :=
  ⟨fun d g h => (Fintype.sum_equiv (Equiv.addRight (d.val : ZMod 7)) _ _ fun a => (h1 d a g h).symm).symm,
    fun g h => (Fintype.sum_equiv (Equiv.neg _) _ _ fun a => (h2 a g h).symm).symm⟩
def kVs (g h : Gs) : ℝ := ∑ a, kP pot (gA 0 a) g h
def kGa (g h : Gs) : ℝ := ∑ a, ∑ i ∈ range nGa, gam i * kG (gA i a) g h
lemma iVs : Invt kVs := inv_sum (by simp [gA_rot, kP_rot]) (by simp [gA_mir, kP_mir])
lemma iGa : Invt kGa := inv_sum (by simp [gA_rot, kG_rot]) (by simp [gA_mir, kG_mir])
def kAP (g h : Gs) : ℝ := 0.97999993 * kS g h + (-59 / 9 * kVs g h + -1 * kGa g h)
lemma iAP : Invt kAP := (iS.cmul _).add ((iVs.cmul _).add (iGa.cmul _))
def tn (a : ℕ) : Gs := ⟨1, Numerics.tx a + 0.000286, Numerics.ty a, 0, one_pos⟩
def kVt (g h : Gs) : ℝ := ∑ a ∈ range 7, kP pot (tn a) g h
lemma Vt_eq (x) : Vt x = ∑ a ∈ range 7, ‖x - (tn a).c‖⁻¹ := by
  rw [sum_range, Vt]; congr! 4 with a; /-> a : Fin 7;  a✝ : a ∈ univ  ⊢ nuc a = (tn ↑a).c -/ fin_cases a <;> simp [nuc, tn, Gs.c, Numerics.tx, Numerics.ty]
lemma kVt_mir (g h) : kVt (mir g) (mir h) = kVt g h := by
  have : ∀ a < 7, tn a = mir (tn (6 * a % 7)) := fun a ha => by interval_cases a <;> simp [tn, mir_gs, Numerics.tx, Numerics.ty]
  rw [kVt, rc fun a ha => by rw [this a ha, kP_mir]]; simp [kVt, sum_range_succ]; /-> ⊢ kP pot (tn 0) g h + kP pot (tn 6) g h + kP pot (tn 5) g h + kP pot (tn 4) g h + kP pot (tn 3) g h + kP pot (tn 2) g h + kP pot (tn 1) g h = kP pot (tn 0) g h + kP pot (tn 1) g h + kP pot (tn 2) g h + kP pot (tn 3) g h + kP pot (tn 4) g h + kP pot (tn 5) g h + kP pot (tn 6) g h -/ ring
lemma nVt (n m) : Numerics.kVt n m = kVt (OG n) (OG m) := by simp only [Numerics.kVt, npot, mul_sum]; /-> ⊢ ∑ i ∈ range 7, Numerics.kS n m * pot (Numerics.pw n m) (Numerics.sq3 (Numerics.px n m - (Numerics.tx i + 286e-6)) (Numerics.py n m - Numerics.ty i) (Numerics.pz n m - 0)) = kVt (OG n) (OG m) -/ rfl
lemma wsum {ι : Type} (s : Finset ι) {w : ι → Space → ℝ} (h : ∀ i, Wt (w i)) {f} (d : Dec f) : ∫ x, (∑ i ∈ s, w i x) * f x = ∑ i ∈ s, ∫ x, w i x * f x := by
  simp only [sum_mul]; /-> ⊢ ∫ (x : Space), ∑ i ∈ s, w i x * f x = ∑ i ∈ s, ∫ (x : Space), w i x * f x -/ exact integral_finset_sum _ fun i _ => (h i).2 f d
lemma Vt_fu (F G) : Wf Vt (fu F) (fu G) = ses kVt F G :=
  Wf_fu wt_Vt (fun g h => by simp only [Vt_eq]; rw [wsum _ (fun _ => wt_v _) (g.dec.mul h.dec)]; exact rc fun _ _ => int_P kerV _ _ _) F G
abbrev NX := ZMod 7 × Gs
def kRX (p q : NX) : ℝ := if p.1 = q.1 then kP dis (gA 0 q.1) p.2 q.2 else 0
lemma iRX : Invt kRX := by
  have a : ∀ (d : ZMod 14) (a b : ZMod 7), rot d a = rot d b ↔ a = b := by decide
  have b : ∀ (a b : ZMod 7), mir a = mir b ↔ a = b := by decide
  constructor <;> simp [kRX, rot_pair, mir_pair, a, b, gA_rot, gA_mir, kP_rot, kP_mir]

def HI {X : Type} [MeasureSpace X] (f : X → ℝ) (v : ℝ) : Prop := Integrable f ∧ ∫ x, f x = v
section
variable {X : Type} [MeasureSpace X] {f g : X → ℝ} {a b : ℝ}
lemma HI.add (h : HI f a) (k : HI g b) : HI (fun x => f x + g x) (a + b) := ⟨h.1.add k.1, by rw [integral_add h.1 k.1, h.2, k.2]⟩
lemma HI.cmul (h : HI f a) (c : ℝ) : HI (fun x => c * f x) (c * a) := ⟨h.1.const_mul c, by rw [integral_const_mul, h.2]⟩
lemma HI.pos (h : HI f a) (p : ∀ᵐ x, 0 ≤ f x) : 0 ≤ a := h.2 ▸ integral_nonneg_of_ae p
lemma HI.sum {ι : Type} (s : Finset ι) {f : ι → X → ℝ} {a : ι → ℝ} (h : ∀ i, HI (f i) (a i)) : HI (fun x => ∑ i ∈ s, f i x) (∑ i ∈ s, a i) := …  -- left out, as it's much like another proof
end
def wq (w : Space → ℝ) (u : NS) : ℝ := ∫ x, w x * ‖u.1 x‖ ^ 2
lemma Wt.hi {w} (h : Wt w) (u : NS) : HI (fun x => w x * ‖u.1 x‖ ^ 2) (wq w u) := ⟨h.2 _ (ns_dec u).norm.sq, rfl⟩
lemma Sf_hi (u v : NS) : HI (fun x => (conj (u.1 x) * v.1 x).re) (Sf u v).re := ⟨((ns_dec u).conj.mul (ns_dec v)).int.re, integral_re ((ns_dec u).conj.mul (ns_dec v)).int⟩
def Vs (x : Space) : ℝ := ∑ a, ‖x - (gA 0 a).c‖⁻¹
lemma wt_Vs : Wt Vs := Wt.sum _ fun _ => wt_v _
lemma Vs_fu (F) : wq Vs (fu F) = rs kVs F F := by
  rw [wq, ← Wf_re, Wf_fu wt_Vs (I := kVs), rs]
  --> ⊢ ∀ (g h : Gs), ∫ (x : Space), Vs x * (g.f x * h.f x) = kVs g h
  intro g h; unfold Vs; rw [wsum _ (fun _ => wt_v _) (g.dec.mul h.dec)]; /-> g h : Gs  ⊢ ∑ i, ∫ (x : Space), ‖x - (gA 0 i).c‖⁻¹ * (g.f x * h.f x) = kVs g h -/ exact sum_congr rfl fun _ _ => int_P kerV _ _ _
lemma Vs_sum (u) : wq Vs u = ∑ a, wq (fun x => ‖x - (gA 0 a).c‖⁻¹) u := wsum _ (fun _ => wt_v _) (ns_dec u).norm.sq
lemma Vt_sum (u) : wq Vt u = ∑ a : ZMod 7, wq (fun x => ‖x - (tn a.val).c‖⁻¹) u := by
  simp only [wq, Vt_eq]; rw [wsum _ (fun _ => wt_v _) (ns_dec u).norm.sq, sum_range]; /-> ⊢ ∑ i, ∫ (x : Space), ‖x - (tn ↑i).c‖⁻¹ * ‖↑u x‖ ^ 2 = ∑ a, ∫ (x : Space), ‖x - (tn a.val).c‖⁻¹ * ‖↑u x‖ ^ 2 -/ rfl
lemma Vt_fu' (F) : wq Vt (fu F) = rs kVt F F := by rw [wq, ← Wf_re, Vt_fu, rs]
lemma dv_le {r s : ℝ} (hr : 0 < r) (hs : 0 < s) (h : |r - s| ≤ 0.000301) : s⁻¹ - r⁻¹ ≤ 0.0001505 * (r⁻¹ ^ 2 + s⁻¹ ^ 2) := by
  have e : s⁻¹ - r⁻¹ = (r - s) * (r⁻¹ * s⁻¹) := by field_simp
  have := mul_le_mul_of_nonneg_right (abs_le.1 h).2 (show 0 ≤ r⁻¹ * s⁻¹ by positivity)
  --> this : (r - s) * (r⁻¹ * s⁻¹) ≤ 301e-6 * (r⁻¹ * s⁻¹)
  nlinarith [sq_nonneg (r⁻¹ - s⁻¹)]
lemma cell (g : ℕ → ℝ) (n : ℕ) {x : ℝ} (h : g 0 ≤ x) : ∃ i ≤ n, g i ≤ x ∧ (i < n → x ≤ g (i + 1)) := by
  induction n with
  | zero => exact ⟨0, le_rfl, h, by simp⟩
  | succ n ih =>
    by_cases c : g (n + 1) ≤ x
    · exact ⟨_, le_rfl, c, by simp⟩
    · obtain ⟨i, a, b, d⟩ := ih
      exact ⟨i, by omega, b, fun _ => a.eq_or_lt.elim (fun e => by rw [e]; linarith) d⟩
lemma cap_le {r s : ℝ} (this : s ≤ r) : 1.38 * r⁻¹ - 0.0006 * r⁻¹ ^ 2 ≤ 1.38 / max s 0.001739 := by
  rcases le_total s 0.001739 with h | h
  --> h : s ≤ 1739e-6
  · rw [max_eq_right h]; /-> ⊢ 1.38 * r⁻¹ - 6e-4 * r⁻¹ ^ 2 ≤ 1.38 / 1739e-6 -/ nlinarith [sq_nonneg (r⁻¹ - 1150)]
  --> h : 1739e-6 ≤ s
  · rw [max_eq_left h, div_eq_mul_inv]; /-> ⊢ 1.38 * r⁻¹ - 6e-4 * r⁻¹ ^ 2 ≤ 1.38 * s⁻¹ -/ nlinarith [inv_anti₀ (show 0 < s by linarith) this, sq_nonneg r⁻¹]
lemma dm_le {a i x} (p : grid a i ≤ x) (q : i < ngr a → x ≤ grid a (i + 1)) (c) : Numerics.dmin a i c ≤ (x - c) * (x - c) := by
  rw [← abs_mul_abs_self]; refine mul_self_le_mul_self (le_max_right _ _) (max_le (max_le (by linarith [le_abs_self (x - c)]) ?_) (abs_nonneg _))
  --> ⊢ (if i < ngr a then c - grid a (i + 1) else 0) ≤ |x - c|
  split_ifs with h; linarith [q h, neg_abs_le (x - c)]; /-> h : ¬i < ngr a  ⊢ 0 ≤ |x - c| -/ exact abs_nonneg _
lemma dn_le {a i j x} (p : grid a i ≤ x) (q : i < ngr a → x ≤ grid a (i + 1)) (h : j = i ∨ j = i + 1) (c) : Numerics.dnode a j c ≤ (x - c) * (x - c) := by
  rcases h with rfl | rfl; /-> p : grid a j ≤ x;  q : j < ngr a → x ≤ grid a (j + 1) -/ exacts [min_le_of_right_le (dm_le p q c), min_le_of_left_le (dm_le p q c)]
def ebs (I : Finset ℕ) (w : ℕ → ℝ) (h a : ℕ) (c v : ℝ) : ℝ := ∑ j ∈ I, w j * Numerics.eb h a j c v
lemma interp {a i x} (n : i ≤ ngr a) (p : grid a i ≤ x) (q : i < ngr a → x ≤ grid a (i + 1)) : ∃ (I : Finset ℕ) (w : ℕ → ℝ), (∀ j ∈ I, 0 ≤ w j ∧ (j = i ∨ j = i + 1) ∧ j ≤ ngr a) ∧ ∑ j ∈ I, w j = 1 ∧
    (∀ h c v, 0 ≤ ebs I w h a c v) ∧ ∀ c v, 0 < v → ebs I w 0 a c v ≤ Real.exp (-((x - c) * (x - c)) / v) ∧ Real.exp (-((x - c) * (x - c)) / v) ≤ ebs I w 1 a c v := by
  suffices ∃ (I : Finset ℕ) (w : ℕ → ℝ), (∀ j ∈ I, 0 ≤ w j ∧ (j = i ∨ j = i + 1) ∧ j ≤ ngr a) ∧ ∑ j ∈ I, w j = 1 ∧
      ∀ c v, 0 < v → ∑ j ∈ I, w j * Numerics.ec 0 a i j c v ≤ Real.exp (-((x - c) * (x - c)) / v) ∧ Real.exp (-((x - c) * (x - c)) / v) ≤ ∑ j ∈ I, w j * Numerics.ec 1 a i j c v by
    --> this : ∃ I w, (∀ j ∈ I, 0 ≤ w j ∧ (j = i ∨ j = i + 1) ∧ j ≤ ngr a) ∧ ∑ j ∈ I, w j = 1 ∧ ∀ (c v : ℝ), 0 < v → ∑ j ∈ I, w j * Numerics.ec 0 a i j c v ≤ Real.exp (-((x - c) * (x - c)) / v) ∧ Real.exp (-((x - c) * (x - c)) / v) ≤ ∑ j ∈ I, w j * Numerics.ec 1 a i j c v
    obtain ⟨I, w, h1, h2, h3⟩ := this
    --> I : Finset ℕ;  w : ℕ → ℝ;  h1 : ∀ j ∈ I, 0 ≤ w j ∧ (j = i ∨ j = i + 1) ∧ j ≤ ngr a
    --> h2 : ∑ j ∈ I, w j = 1
    --> h3 : ∀ (c v : ℝ), 0 < v → ∑ j ∈ I, w j * Numerics.ec 0 a i j c v ≤ Real.exp (-((x - c) * (x - c)) / v) ∧ Real.exp (-((x - c) * (x - c)) / v) ≤ ∑ j ∈ I, w j * Numerics.ec 1 a i j c v
    have e0 : ∀ h i j c v, j = i ∨ j = i + 1 → 0 ≤ Numerics.ec h a i j c v := fun h i j c v o => by
      --> n : i✝ ≤ ngr a;  p : grid a i✝ ≤ x;  q : i✝ < ngr a → x ≤ grid a (i✝ + 1)
      --> h1 : ∀ j ∈ I, 0 ≤ w j ∧ (j = i✝ ∨ j = i✝ + 1) ∧ j ≤ ngr a
      --> h3 : ∀ (c v : ℝ), 0 < v → ∑ j ∈ I, w j * Numerics.ec 0 a i✝ j c v ≤ Real.exp (-((x - c) * (x - c)) / v) ∧ Real.exp (-((x - c) * (x - c)) / v) ≤ ∑ j ∈ I, w j * Numerics.ec 1 a i✝ j c v
      --> h j : ℕ;  c v : ℝ;  o : j = i ∨ j = i + 1  ⊢ 0 ≤ Numerics.ec h a i j c v
      unfold Numerics.ec; split_ifs with _ _ k; positivity; positivity; swap; /-> _ : ¬h = 1;  k : ¬(i < ngr a ∧ |Numerics.lg a i c v - Numerics.lg a (i + 1) c v| < 2)  ⊢ 0 ≤ 0 -/ rfl
      --> _ : ¬h = 1;  k : i < ngr a ∧ |Numerics.lg a i c v - Numerics.lg a (i + 1) c v| < 2
      --> ⊢ 0 ≤ Real.exp ((Numerics.lg a i c v + Numerics.lg a (i + 1) c v) / 2) * (1 + Numerics.lg a j c v - (Numerics.lg a i c v + Numerics.lg a (i + 1) c v) / 2)
      exact mul_nonneg (Real.exp_pos _).le (by rcases o with rfl | rfl <;> linarith [abs_lt.1 k.2])
    refine ⟨I, w, h1, h2, fun h c v => sum_nonneg fun j hj => mul_nonneg (h1 j hj).1 ?_, fun c v hv =>
      ⟨le_trans (sum_le_sum fun j hj => mul_le_mul_of_nonneg_left ?_ (h1 j hj).1) (h3 c v hv).1, (h3 c v hv).2.trans (sum_le_sum fun j hj => mul_le_mul_of_nonneg_left ?_ (h1 j hj).1)⟩⟩
    --> h : ℕ;  c v : ℝ;  j : ℕ;  hj : j ∈ I  ⊢ 0 ≤ Numerics.eb h a j c v
    · unfold Numerics.eb; split_ifs; /-> h✝ : h = 1  ⊢ 0 ≤ max (Numerics.ec h a (j - 1) j c v) (Numerics.ec h a j j c v) -/ exacts [le_max_of_le_right (e0 _ _ _ _ _ (.inl rfl)), le_min (e0 _ _ _ _ _ (by omega)) (e0 _ _ _ _ _ (.inl rfl))]
    --> c v : ℝ;  hv : 0 < v;  j : ℕ;  hj : j ∈ I  ⊢ Numerics.eb 0 a j c v ≤ Numerics.ec 0 a i j c v
    all_goals rcases (h1 j hj).2.1 with rfl | rfl <;> simp [Numerics.eb]
  by_cases k : i < ngr a; swap
  --> k : ¬i < ngr a
  · refine ⟨{i}, fun _ => 1, by simpa, by simp, fun c v hv => ?_⟩
    --> c v : ℝ;  hv : 0 < v
    --> ⊢ ∑ j ∈ {i}, (fun x => 1) j * Numerics.ec 0 a i j c v ≤ Real.exp (-((x - c) * (x - c)) / v) ∧ Real.exp (-((x - c) * (x - c)) / v) ≤ ∑ j ∈ {i}, (fun x => 1) j * Numerics.ec 1 a i j c v
    simp only [sum_singleton, one_mul, Numerics.ec, k, false_and, if_false, zero_ne_one, if_true]
    --> ⊢ 0 ≤ Real.exp (-((x - c) * (x - c)) / v) ∧ Real.exp (-((x - c) * (x - c)) / v) ≤ Real.exp (-Numerics.dmin a i c / v)
    exact ⟨(Real.exp_pos _).le, Real.exp_le_exp.2 (div_le_div_of_nonneg_right (neg_le_neg (dm_le p q c)) hv.le)⟩
  --> k : i < ngr a
  obtain ⟨s, t, s0, t0, st, e⟩ := Icc_subset_segment (𝕜 := ℝ) ⟨p, q k⟩
  --> s t : ℝ;  s0 : 0 ≤ s;  t0 : 0 ≤ t;  st : s + t = 1;  e : s • grid a i + t • grid a (i + 1) = x
  refine ⟨{i, i + 1}, fun j => if j = i then s else t, by simp [s0, t0, n, k], by simpa, fun c v hv => ?_⟩
  --> c v : ℝ;  hv : 0 < v
  --> ⊢ ∑ j ∈ {i, i + 1}, (fun j => if j = i then s else t) j * Numerics.ec 0 a i j c v ≤ Real.exp (-((x - c) * (x - c)) / v) ∧ Real.exp (-((x - c) * (x - c)) / v) ≤ ∑ j ∈ {i, i + 1}, (fun j => if j = i then s else t) j * Numerics.ec 1 a i j c v
  simp only [sum_pair (show i ≠ i + 1 by omega), Numerics.ec, k, true_and, if_true, zero_ne_one, if_false, show i + 1 ≠ i by omega]
  have E : -((x - c) * (x - c)) / v = s * Numerics.lg a i c v + t * Numerics.lg a (i + 1) c v + 4 * s * t * (Numerics.sqr (grid a (i + 1) - grid a i) / (4 * v)) := by
    rw [← e, eq_sub_of_add_eq st]; simp only [Numerics.lg, Numerics.sqr, smul_eq_mul]; /-> ⊢ -(((1 - t) * grid a i + t * grid a (i + 1) - c) * ((1 - t) * grid a i + t * grid a (i + 1) - c)) / v = (1 - t) * (-((grid a i - c) * (grid a i - c)) / v) + t * (-((grid a (i + 1) - c) * (grid a (i + 1) - c)) / v) + 4 * (1 - t) * t * ((grid a (i + 1) - grid a i) * (grid a (i + 1) - grid a i) / (4 * v)) -/ ring
  have D : 0 ≤ Numerics.sqr (grid a (i + 1) - grid a i) / (4 * v) := div_nonneg (mul_self_nonneg _) (by positivity)
  rw [E]; generalize Numerics.sqr _ / _ = d at D; generalize Numerics.lg a i c v = A; generalize Numerics.lg a (i + 1) c v = B
  --> d : ℝ;  D : 0 ≤ d;  A B : ℝ
  --> ⊢ ((s * if |A - B| < 2 then Real.exp ((A + B) / 2) * (1 + A - (A + B) / 2) else 0) + t * if |A - B| < 2 then Real.exp ((A + B) / 2) * (1 + B - (A + B) / 2) else 0) ≤ Real.exp (s * A + t * B + 4 * s * t * d) ∧ Real.exp (s * A + t * B + 4 * s * t * d) ≤ s * (Real.exp d * Real.exp A) + t * (Real.exp d * Real.exp B)
  constructor
  --> ⊢ ((s * if |A - B| < 2 then Real.exp ((A + B) / 2) * (1 + A - (A + B) / 2) else 0) + t * if |A - B| < 2 then Real.exp ((A + B) / 2) * (1 + B - (A + B) / 2) else 0) ≤ Real.exp (s * A + t * B + 4 * s * t * d)
  · split_ifs; swap; /-> h✝ : ¬|A - B| < 2  ⊢ s * 0 + t * 0 ≤ Real.exp (s * A + t * B + 4 * s * t * d) -/ simpa using (Real.exp_pos _).le
    --> h✝ : |A - B| < 2
    --> ⊢ s * (Real.exp ((A + B) / 2) * (1 + A - (A + B) / 2)) + t * (Real.exp ((A + B) / 2) * (1 + B - (A + B) / 2)) ≤ …
    have := mul_le_mul_of_nonneg_left (Real.add_one_le_exp (s * A + t * B - (A + B) / 2)) (Real.exp_pos ((A + B) / 2)).le
    --> this : Real.exp ((A + B) / 2) * (s * A + t * B - (A + B) / 2 + 1) ≤ Real.exp ((A + B) / 2) * Real.exp (s * A + t * B - (A + B) / 2)
    rw [← Real.exp_add, add_sub_cancel] at this
    --> this : Real.exp ((A + B) / 2) * (s * A + t * B - (A + B) / 2 + 1) ≤ Real.exp (s * A + t * B)
    refine le_trans (le_of_eq_of_le ?_ this) (Real.exp_le_exp.2 (le_add_of_nonneg_right (by positivity))); rw [eq_sub_of_add_eq st]; /-> ⊢ (1 - t) * … + … = Real.exp ((A + B) / 2) * ((1 - t) * A + t * B - (A + B) / 2 + 1) -/ ring
  --> ⊢ Real.exp (s * A + t * B + 4 * s * t * d) ≤ s * (Real.exp d * Real.exp A) + t * (Real.exp d * Real.exp B)
  · have := convexOn_exp.2 (Set.mem_univ A) (Set.mem_univ B) s0 t0 st
    --> this : Real.exp (s • A + t • B) ≤ s • Real.exp A + t • Real.exp B
    simp only [smul_eq_mul] at this
    --> this : Real.exp (s * A + t * B) ≤ s * Real.exp A + t * Real.exp B
    rw [Real.exp_add]; /-> ⊢ Real.exp (s * A + t * B) * Real.exp (4 * s * t * d) ≤ … -/ refine (mul_le_mul this (Real.exp_le_exp.2 (mul_le_of_le_one_left D (by nlinarith only [st, sq_nonneg (s - t)]))) (by positivity) (by positivity)).trans_eq (by ring)
variable (H : Facts)
include H
lemma gA_eq (a : ℕ) : OG (Numerics.rg oG a) = gA 0 a := by rw [OG_rg, gA, em_nat]; congr 1; /-> ⊢ GL' oG = { w := (GL' (oG + 0)).w, x := Numerics.gx oG, y := 0, z := 0, pos := ⋯ } -/ ext <;> simp [GL', (f_nuc H).1, (f_nuc H).2.1]
lemma nVs (n m) : Numerics.kVs n m = kVs (OG n) (OG m) := by simp only [Numerics.kVs, npot, mul_sum, kVs, sum_z7, ← gA_eq H]; /-> ⊢ ∑ i ∈ range 7, Numerics.kS n m * pot (Numerics.pw n m) (Numerics.da (Numerics.px n m) (Numerics.py n m) (Numerics.pz n m) (Numerics.rg oG i)) = ∑ x ∈ range 7, kP pot (OG (Numerics.rg oG x)) (OG n) (OG m) -/ rfl
lemma nAP (n m) : Numerics.kAP n m = kAP (OG n) (OG m) := by
  rw [Numerics.kAP, nVs H, kAP, nS]; congr 3
  --> ⊢ Numerics.kGa n m = kGa (OG n) (OG m)
  rw [kGa, sum_comm]; simp only [Numerics.kGa, mul_sum, sum_mul, sum_z7]
  refine rc fun i _ => rc fun a _ => ?_
  --> i : ℕ;  x✝¹ : i < nGa;  a : ℕ;  x✝ : a < 7
  --> ⊢ Real.exp (-Numerics.dd n m / (Numerics.ow n + Numerics.ow m)) * (gam i * (Real.exp (-Numerics.da (Numerics.px n m) (Numerics.py n m) (Numerics.pz n m) (Numerics.rg oG a) / (Numerics.pw n m + Numerics.ow (28 * (oG + i)))) * Numerics.vol (Numerics.pw n m * Numerics.ow (28 * (oG + i)) / (Numerics.pw n m + Numerics.ow (28 * (oG + i)))))) = gam i * kG (gA i ↑a) (OG n) (OG m)
  rw [kG, kS, show d2 (pr (OG n) (OG m)) (gA i a) = d2 (pr (OG n) (OG m)) (gA 0 a) from rfl, ← gA_eq H,
    show Numerics.ow (28 * (oG + i)) = (gA i a).w from congrArg Gs.w (OG_0 _), mul_left_comm]; /-> ⊢ gam i * (… * (Real.exp (… / (Numerics.pw n m + (gA i ↑a).w)) * Numerics.vol (Numerics.pw n m * (gA i ↑a).w / (Numerics.pw n m + (gA i ↑a).w)))) = gam i * (Real.exp (-d2 (OG n) (OG m) / ((OG n).w + (OG m).w)) * (Real.exp (-d2 (pr (OG n) (OG m)) (OG (Numerics.rg oG a)) / ((pr (OG n) (OG m)).w + (gA i ↑a).w)) * vol (pr (pr (OG n) (OG m)) (gA i ↑a)).w)) -/ rfl
lemma near (a : ZMod 7) (x : Space) : |‖x - (gA 0 a).c‖ - ‖x - (tn a.val).c‖| ≤ 0.000301 := by
  refine (abs_norm_sub_norm_le _ _).trans (le_of_sq_le_sq ?_ (by norm_num))
  --> ⊢ ‖x - (gA 0 a).c - (x - (tn a.val).c)‖ ^ 2 ≤ 301e-6 ^ 2
  have := gA_eq H a.val
  --> this : OG (Numerics.rg oG a.val) = gA 0 ↑a.val
  rw [ZMod.natCast_zmod_val] at this
  --> this : OG (Numerics.rg oG a.val) = gA 0 a
  rw [sub_sub_sub_cancel_left, d2_eq, ← this]; /-> ⊢ d2 (tn a.val) (OG (Numerics.rg oG a.val)) ≤ 301e-6 ^ 2 -/ exact (f_nuc H).2.2 _ a.val_lt
lemma gam_ok {r s : ℝ} (hr : 0 < r) (hs : 0 < s) (h : |r - s| ≤ 0.000301) :
    (s⁻¹ - r⁻¹) ^ 2 ≤ (Numerics.Gam r + 0.00000001) * (0.2 * r⁻¹ + 0.00006 * (r⁻¹ ^ 2 + s⁻¹ ^ 2)) := by
  obtain ⟨g0, s0, s1, s2⟩ := f_gam H
  --> g0 : ∀ i < nGa, 0 ≤ gam i;  s0 : Numerics.stair 0 = 0;  s1 : 4 ≤ Numerics.stair Numerics.nSt
  --> s2 : ∀ i < Numerics.nSt, 0 ≤ Numerics.stair i ∧ (1 ≤ 6e-5 * Numerics.Gam (Numerics.stair (i + 1)) ∨ 301e-6 ≤ Numerics.stair i ∧ 301e-6 ^ 2 ≤ (Numerics.Gam (Numerics.stair (i + 1)) + 1e-8) * (0.2 * Numerics.stair i * (Numerics.stair i - 301e-6) ^ 2 + 6e-5 * Numerics.stair i ^ 2))
  have G0 : ∀ r, 0 ≤ Numerics.Gam r := fun r => sum_nonneg fun i hi => mul_nonneg (g0 i (mem_range.1 hi)) (Real.exp_pos _).le
  suffices (r - s) ^ 2 ≤ (Numerics.Gam r + 0.00000001) * (0.2 * r * s ^ 2 + 0.00006 * (r ^ 2 + s ^ 2)) by
    --> this : (r - s) ^ 2 ≤ (Numerics.Gam r + 1e-8) * (0.2 * r * s ^ 2 + 6e-5 * (r ^ 2 + s ^ 2))
    convert div_le_div_of_nonneg_right this (sq_nonneg (r * s)) using 1 <;> first | rfl | (field_simp; done) | (field_simp; ring)
  have d : (r - s) ^ 2 ≤ 0.000301 ^ 2 := sq_le_sq' (abs_le.1 h).1 (abs_le.1 h).2
  have d1 := (abs_le.1 h).2
  --> d1 : r - s ≤ 301e-6
  have := G0 r
  --> this : 0 ≤ Numerics.Gam r
  obtain ⟨i, a, b, c⟩ := cell Numerics.stair Numerics.nSt (s0.le.trans hr.le)
  --> i : ℕ;  a : i ≤ Numerics.nSt;  b : Numerics.stair i ≤ r
  --> c : i < Numerics.nSt → r ≤ Numerics.stair (i + 1)
  rcases a.eq_or_lt with rfl | a
  --> a : Numerics.nSt ≤ Numerics.nSt;  b : Numerics.stair Numerics.nSt ≤ r
  --> c : Numerics.nSt < Numerics.nSt → r ≤ Numerics.stair (Numerics.nSt + 1)
  · refine d.trans (le_trans (b := (0 + 0.00000001) * (0.2 * 4 * 3.9 ^ 2 + 0.00006 * 0)) (by norm_num) ?_)
    --> ⊢ (0 + 1e-8) * (0.2 * 4 * 3.9 ^ 2 + 6e-5 * 0) ≤ …
    gcongr <;> first | linarith | positivity
  --> a : i < Numerics.nSt
  have m : Numerics.Gam (Numerics.stair (i + 1)) ≤ Numerics.Gam r := rl fun j hj => by
    --> j : ℕ;  hj : j < nGa
    --> ⊢ gam j * Real.exp (-Numerics.stair (i + 1) ^ 2 / Numerics.ow (28 * (oG + j))) ≤ gam j * Real.exp (-r ^ 2 / Numerics.ow (28 * (oG + j)))
    have := g0 j hj; have := c a; have : 0 < Numerics.ow (28 * (oG + j)) := Real.exp_pos _
    gcongr
  obtain ⟨p, q | ⟨q, q'⟩⟩ := s2 i a
  --> p : 0 ≤ Numerics.stair i;  q : 1 ≤ 6e-5 * Numerics.Gam (Numerics.stair (i + 1))
  · have : 1 ≤ 0.00006 * Numerics.Gam r := by linarith
    have := mul_le_mul_of_nonneg_right this (show 0 ≤ r ^ 2 + s ^ 2 by positivity)
    --> this : 1 * (r ^ 2 + s ^ 2) ≤ 6e-5 * Numerics.Gam r * (r ^ 2 + s ^ 2)
    have : 0 ≤ (Numerics.Gam r + 0.00000001) * (0.2 * r * s ^ 2) := by positivity
    nlinarith [mul_pos hr hs, sq_nonneg r, sq_nonneg s]
  --> p : 0 ≤ Numerics.stair i;  q : 301e-6 ≤ Numerics.stair i
  --> q' : 301e-6 ^ 2 ≤ (Numerics.Gam (Numerics.stair (i + 1)) + 1e-8) * (0.2 * Numerics.stair i * (Numerics.stair i - 301e-6) ^ 2 + 6e-5 * Numerics.stair i ^ 2)
  · refine d.trans (q'.trans ?_)
    --> ⊢ (Numerics.Gam (Numerics.stair (i + 1)) + 1e-8) * (0.2 * Numerics.stair i * (Numerics.stair i - 301e-6) ^ 2 + 6e-5 * Numerics.stair i ^ 2) ≤ …
    have : Numerics.stair i ^ 2 ≤ r ^ 2 + s ^ 2 := by nlinarith
    gcongr <;> linarith
lemma dV_T (F) : rs kVt F F - rs kVs F F ≤ 0.016856 * rs kT F F := by
  rw [← Vt_fu', ← Vs_fu, rs, ← Tf_fu, Vt_sum, Vs_sum, ← sum_sub_distrib]; generalize fu F = u
  --> u : ↥NS
  --> ⊢ ∑ x, (wq (fun x_1 => ‖x_1 - (tn x.val).c‖⁻¹) u - wq (fun x_1 => ‖x_1 - (gA 0 x).c‖⁻¹) u) ≤ 16856e-6 * (Tf u u).re
  refine (sum_le_sum (g := fun _ => 0.002408 * (Tf u u).re) fun a _ => ?_).trans (by simp; /-> ⊢ 7 * (2408e-6 * (Tf u u).re) ≤ 16856e-6 * (Tf u u).re -/ linarith)
  --> a : ZMod 7;  x✝ : a ∈ univ
  --> ⊢ wq (fun x => ‖x - (tn a.val).c‖⁻¹) u - wq (fun x => ‖x - (gA 0 a).c‖⁻¹) u ≤ 2408e-6 * (Tf u u).re
  have := (((((wt_v2 (gA 0 a).c).hi u).add ((wt_v2 (tn a.val).c).hi u)).cmul 0.0001505).add (((wt_v (gA 0 a).c).hi u).add (((wt_v (tn a.val).c).hi u).cmul (-1)))).pos (by
    --> ⊢ ∀ᵐ (x : Space), 0 ≤ 1505e-7 * (‖x - (gA 0 a).c‖⁻¹ ^ 2 * ‖↑u x‖ ^ 2 + ‖x - (tn a.val).c‖⁻¹ ^ 2 * ‖↑u x‖ ^ 2) + (‖x - (gA 0 a).c‖⁻¹ * ‖↑u x‖ ^ 2 + -1 * (‖x - (tn a.val).c‖⁻¹ * ‖↑u x‖ ^ 2))
    filter_upwards [volume.ae_ne (gA 0 a).c, volume.ae_ne (tn a.val).c] with x h1 h2
    --> x : Space;  h1 : x ≠ (gA 0 a).c;  h2 : x ≠ (tn a.val).c
    linarith [mul_le_mul_of_nonneg_right (dv_le (norm_pos_iff.2 (sub_ne_zero.2 h1)) (norm_pos_iff.2 (sub_ne_zero.2 h2)) (near H a x)) (sq_nonneg ‖u.1 x‖)])
  --> this : 0 ≤ 1505e-7 * (wq (fun x => ‖x - (gA 0 a).c‖⁻¹ ^ 2) u + wq (fun x => ‖x - (tn a.val).c‖⁻¹ ^ 2) u) + (wq (fun x => ‖x - (gA 0 a).c‖⁻¹) u + -1 * wq (fun x => ‖x - (tn a.val).c‖⁻¹) u)
  unfold wq at *; linarith [hardy u (gA 0 a).c, hardy u (tn a.val).c]
lemma master (F : Gs →₀ ℂ) (η : NS) (χ : NX →₀ ℂ) (χs : Gs →₀ ℂ) (hχ : ∀ a, ev a χs = ev (fun p => a p.2) χ) :
    wq Vt (fu F + η) ≤ rs kVt F F + rs kGa F F + 0.00000007 * rs kS F F + 2 * (Sf (fu χs) η).re +
      50 / 9 * (rs kVs F F - 2 * rs kS F χs + rs kRX χ χ) + 1.38 * wq Vs η + 0.0236 * (Tf η η).re := by
  let c : ZMod 7 → Gs →₀ ℂ := fun a => ∑ p ∈ χ.support, Finsupp.single p.2 (if p.1 = a then χ p else 0)
  have ec : ∀ f a, ev f (c a) = ev (fun p : NX => if p.1 = a then f p.2 else 0) χ := fun f a => by
    --> f : Gs → ℂ;  a : ZMod 7  ⊢ (ev f) (c a) = (ev fun p => if p.1 = a then f p.2 else 0) χ
    simp only [c, map_sum, ev_single]; /-> ⊢ ∑ x ∈ χ.support, (if x.1 = a then χ x else 0) * f x.2 = (ev fun p => if p.1 = a then f p.2 else 0) χ -/ simp [ev_def]
  have c1 : χs = ∑ a, c a := ev_ext fun f => by rw [hχ, map_sum]; /-> f : Gs → ℂ  ⊢ (ev fun p => f p.2) χ = ∑ x, (ev f) (c x) -/ simp [ec, ← ev_sum]
  have c2 : rs kRX χ χ = ∑ a, wq (fun x => ‖x - (gA 0 a).c‖) (fu (c a)) := by
    simp only [wq, ← Wf_re, Wf_fu (wt_r _) (int_P kerR _), rs, ← Complex.re_sum, ses, ec, ← ev_sum]
    --> ⊢ ((ev (fn kRX χ)) χ).re = ((ev fun x => ∑ i, if x.1 = i then fn (kP dis (gA 0 i)) (c i) x.2 else 0) χ).re
    congr; ext p; /-> p : NX  ⊢ fn kRX χ p = ∑ i, if p.1 = i then fn (kP dis (gA 0 i)) (c i) p.2 else 0 -/ simp [fn, ec, kRX, apply_ite Complex.ofReal]
  have wG : ∀ a, Wt fun x => ∑ i ∈ range nGa, gam i * (gA i a).f x := fun a => Wt.sum _ fun i => (gA i a).dec.wt.cmul _
  have c3 : rs kGa F F = ∑ a, wq (fun x => ∑ i ∈ range nGa, gam i * (gA i a).f x) (fu F) := by
    unfold rs kGa; rw [ses_sum, Complex.re_sum]; refine sum_congr rfl fun a _ => ?_
    --> a : ZMod 7;  x✝ : a ∈ univ  ⊢ (ses (fun g h => ∑ i ∈ range nGa, gam i * kG (gA i a) g h) F F).re = …
    rw [wq, ← Wf_re, Wf_fu (wG a)]; intro g h
    --> g h : Gs  ⊢ ∫ (x : Space), (∑ i ∈ range nGa, gam i * (gA i a).f x) * (g.f x * h.f x) = …
    rw [wsum _ (fun i => (gA i a).dec.wt.cmul _) (g.dec.mul h.dec)]; /-> ⊢ ∑ i ∈ range nGa, ∫ (x : Space), gam i * (gA i a).f x * (g.f x * h.f x) = … -/ simp only [mul_assoc, integral_const_mul, int_G]
  rw [c2, c3, ← Vt_fu', ← Vs_fu, rs, rs, ← Sf_fu, ← Sf_fu, c1, map_sum, hS.suml, hS.sum]
  --> ⊢ wq Vt (fu F + η) ≤ wq Vt (fu F) + ∑ a, wq (fun x => ∑ i ∈ range nGa, gam i * (gA i a).f x) (fu F) + 7e-8 * (Sf (fu F) (fu F)).re + 2 * (∑ i, Sf (fu (c i)) η).re + 50 / 9 * (wq Vs (fu F) - 2 * (∑ i, Sf (fu F) (fu (c i))).re + ∑ a, wq (fun x => ‖x - (gA 0 a).c‖) (fu (c a))) + 1.38 * wq Vs η + 236e-4 * (Tf η η).re
  generalize fu F = φ; clear_value c
  --> φ : ↥NS
  --> ⊢ wq Vt (φ + η) ≤ wq Vt φ + ∑ a, wq … φ + 7e-8 * (Sf φ φ).re + 2 * (∑ i, Sf (fu (c i)) η).re + 50 / 9 * (wq Vs φ - 2 * (∑ i, Sf φ (fu (c i))).re + …) + 1.38 * wq Vs η + 236e-4 * (Tf η η).re
  simp only [Vt_sum, Vs_sum, Complex.re_sum]
  --> ⊢ ∑ a, wq (fun x => ‖x - (tn a.val).c‖⁻¹) (φ + η) ≤ ∑ a, wq (fun x => ‖x - (tn a.val).c‖⁻¹) φ + … + 7e-8 * (Sf φ φ).re + 2 * ∑ i, (Sf (fu (c i)) η).re + 50 / 9 * (∑ a, wq (fun x => ‖x - (gA 0 a).c‖⁻¹) φ - 2 * ∑ i, (Sf φ (fu (c i))).re + …) + 1.38 * ∑ a, wq (fun x => ‖x - (gA 0 a).c‖⁻¹) η + 236e-4 * (Tf η η).re
  have key : ∀ a : ZMod 7, wq (fun x => ‖x - (tn a.val).c‖⁻¹) (φ + η) ≤ wq (fun x => ‖x - (tn a.val).c‖⁻¹) φ + wq (fun x => ∑ i ∈ range nGa, gam i * (gA i a).f x) φ +
      0.00000001 * (Sf φ φ).re + 2 * (Sf (fu (c a)) η).re + 50 / 9 * (wq (fun x => ‖x - (gA 0 a).c‖⁻¹) φ - 2 * (Sf φ (fu (c a))).re + wq (fun x => ‖x - (gA 0 a).c‖) (fu (c a))) +
      1.38 * wq (fun x => ‖x - (gA 0 a).c‖⁻¹) η + 0.003368 * (Tf η η).re := fun a => by
    --> a : ZMod 7
    --> ⊢ … ≤ … + … + 1e-8 * (Sf φ φ).re + 2 * (Sf (fu (c a)) η).re + 50 / 9 * (wq (fun x => ‖x - (gA 0 a).c‖⁻¹) φ - 2 * (Sf φ (fu (c a))).re + …) + 1.38 * wq (fun x => ‖x - (gA 0 a).c‖⁻¹) η + 3368e-6 * (Tf η η).re
    generalize fu (c a) = ξ
    --> ξ : ↥NS
    --> ⊢ … ≤ … + 2 * (Sf ξ η).re + 50 / 9 * (wq (fun x => ‖x - (gA 0 a).c‖⁻¹) φ - 2 * (Sf φ ξ).re + wq (fun x => ‖x - (gA 0 a).c‖) ξ) + … + 3368e-6 * (Tf η η).re
    have v := wt_v (gA 0 a).c; have v' := wt_v (tn a.val).c
    --> v : Wt fun x => ‖x - (gA 0 a).c‖⁻¹;  v' : Wt fun x => ‖x - (tn a.val).c‖⁻¹
    have := (((v'.hi (φ + η)).cmul (-1)).add <| (v'.hi φ).add <| ((wG a).hi φ).add <| ((Sf_hi φ φ).cmul 0.00000001).add <| ((Sf_hi ξ η).cmul 2).add <|
      (((v.hi φ).add <| ((Sf_hi φ ξ).cmul (-2)).add ((wt_r (gA 0 a).c).hi ξ)).cmul (50 / 9)).add <| ((v.hi η).cmul 1.38).add <|
      (((wt_v2 (gA 0 a).c).hi η).add ((wt_v2 (tn a.val).c).hi η)).cmul 0.0002105).pos (by
      filter_upwards [volume.ae_ne (gA 0 a).c, volume.ae_ne (tn a.val).c] with x h1 h2
      --> x : Space;  h1 : x ≠ (gA 0 a).c;  h2 : x ≠ (tn a.val).c  ⊢ (long)
      have hr := norm_pos_iff.2 (sub_ne_zero.2 h1); have hs := norm_pos_iff.2 (sub_ne_zero.2 h2)
      --> hr : 0 < ‖x - (gA 0 a).c‖;  hs : 0 < ‖x - (tn a.val).c‖  ⊢ (long)
      have g1 := gam_ok H hr hs (near H a x); have g2 := dv_le hr hs (near H a x)
      --> g1 : (‖x - (tn a.val).c‖⁻¹ - ‖x - (gA 0 a).c‖⁻¹) ^ 2 ≤ (Numerics.Gam ‖x - (gA 0 a).c‖ + 1e-8) * (0.2 * ‖x - (gA 0 a).c‖⁻¹ + 6e-5 * (‖x - (gA 0 a).c‖⁻¹ ^ 2 + ‖x - (tn a.val).c‖⁻¹ ^ 2))
      --> g2 : ‖x - (tn a.val).c‖⁻¹ - ‖x - (gA 0 a).c‖⁻¹ ≤ 1505e-7 * (‖x - (gA 0 a).c‖⁻¹ ^ 2 + ‖x - (tn a.val).c‖⁻¹ ^ 2)
      --> ⊢ (long)
      have e : ∑ i ∈ range nGa, gam i * (gA i a).f x = Numerics.Gam ‖x - (gA 0 a).c‖ := rc fun i _ => by
        --> i : ℕ;  x✝ : i < nGa
        --> ⊢ gam i * (gA i a).f x = gam i * Real.exp (-‖x - (gA 0 a).c‖ ^ 2 / Numerics.ow (28 * (oG + i)))
        rw [show Numerics.ow (28 * (oG + i)) = (gA i a).w from congrArg Gs.w (OG_0 _)]; /-> ⊢ gam i * (gA i a).f x = gam i * Real.exp (-‖x - (gA 0 a).c‖ ^ 2 / (gA i a).w) -/ rfl
      rw [e]; clear e
      generalize Numerics.Gam _ = G at g1; generalize ‖x - (gA 0 a).c‖ = r at *; generalize ‖x - (tn a.val).c‖ = s at *
      --> G r : ℝ;  hr : 0 < r;  s : ℝ;  hs : 0 < s;  g2 : s⁻¹ - r⁻¹ ≤ 1505e-7 * (r⁻¹ ^ 2 + s⁻¹ ^ 2)
      --> g1 : (s⁻¹ - r⁻¹) ^ 2 ≤ (G + 1e-8) * (0.2 * r⁻¹ + 6e-5 * (r⁻¹ ^ 2 + s⁻¹ ^ 2))
      --> ⊢ 0 ≤ -1 * (s⁻¹ * ‖↑(φ + η) x‖ ^ 2) + (s⁻¹ * ‖↑φ x‖ ^ 2 + (G * ‖↑φ x‖ ^ 2 + (1e-8 * ((starRingEnd ℂ) (↑φ x) * ↑φ x).re + (2 * ((starRingEnd ℂ) (↑ξ x) * ↑η x).re + (50 / 9 * (r⁻¹ * ‖↑φ x‖ ^ 2 + (-2 * ((starRingEnd ℂ) (↑φ x) * ↑ξ x).re + r * ‖↑ξ x‖ ^ 2)) + (1.38 * (r⁻¹ * ‖↑η x‖ ^ 2) + 2105e-7 * (r⁻¹ ^ 2 * ‖↑η x‖ ^ 2 + s⁻¹ ^ 2 * ‖↑η x‖ ^ 2)))))))
      have R : ∀ p q z : ℝ, s⁻¹ * (p + q) ^ 2 ≤ s⁻¹ * p ^ 2 + (G + 0.00000001) * p ^ 2 + 2 * z * q + 50 / 9 * (r⁻¹ * p ^ 2 - 2 * p * z + r * z ^ 2) + 1.38 * r⁻¹ * q ^ 2 + 0.0002105 * (r⁻¹ ^ 2 + s⁻¹ ^ 2) * q ^ 2 := by
        intro p q z
        --> p q z : ℝ
        have w0 : 0 < 0.2 * r⁻¹ + 0.00006 * (r⁻¹ ^ 2 + s⁻¹ ^ 2) := by positivity
        have a1 : ∀ {D A B : ℝ}, 0 < B → D ^ 2 ≤ A * B → 0 ≤ A * p ^ 2 + B * q ^ 2 - 2 * D * p * q := fun {D A B} b h =>
          nonneg_of_mul_nonneg_right (by linarith [sq_nonneg (D * p - B * q), mul_le_mul_of_nonneg_right h (sq_nonneg p)]) b
        have a2 : r⁻¹ * (p - 0.18 * q - r * z) ^ 2 = r⁻¹ * (p - 0.18 * q) ^ 2 - 2 * (p - 0.18 * q) * z + r * z ^ 2 := by field_simp; /-> ⊢ (p - 0.18 * q - r * z) ^ 2 = (p - 0.18 * q) * (p - 0.18 * q - r * z * 2) + r ^ 2 * z ^ 2 -/ ring
        have a3 : 0 ≤ r⁻¹ * (p - 0.18 * q - r * z) ^ 2 := by positivity
        rw [a2] at a3
        --> a3 : 0 ≤ r⁻¹ * (p - 0.18 * q) ^ 2 - 2 * (p - 0.18 * q) * z + r * z ^ 2
        linarith [a1 w0 g1, mul_le_mul_of_nonneg_right g2 (sq_nonneg q)]
      simp only [nsqC, Submodule.coe_add, Pi.add_apply, Complex.add_re, Complex.add_im, Complex.mul_re, Complex.conj_re, Complex.conj_im]
      linarith [R (φ.1 x).re (η.1 x).re (ξ.1 x).re, R (φ.1 x).im (η.1 x).im (ξ.1 x).im])
    unfold wq at this ⊢; linarith [hardy η (gA 0 a).c, hardy η (tn a.val).c]
  have := sum_le_sum (s := univ) fun a _ => key a
  --> this : ∑ i, wq (fun x => ‖x - (tn i.val).c‖⁻¹) (φ + η) ≤ ∑ i, (wq (fun x => ‖x - (tn i.val).c‖⁻¹) φ + wq (fun x => ∑ i_1 ∈ range nGa, gam i_1 * (gA i_1 i).f x) φ + 1e-8 * (Sf φ φ).re + 2 * (Sf (fu (c i)) η).re + 50 / 9 * (wq (fun x => ‖x - (gA 0 i).c‖⁻¹) φ - 2 * (Sf φ (fu (c i))).re + wq (fun x => ‖x - (gA 0 i).c‖) (fu (c i))) + 1.38 * wq (fun x => ‖x - (gA 0 i).c‖⁻¹) η + 3368e-6 * (Tf η η).re)
  simp only [sum_add_distrib, sum_sub_distrib, ← mul_sum, sum_const, card_univ, ZMod.card, nsmul_eq_mul] at this
  --> this : … ≤ ∑ x, wq (fun x_1 => ‖x_1 - (tn x.val).c‖⁻¹) φ + ∑ x, wq (fun x_1 => ∑ i ∈ range nGa, gam i * (gA i x).f x_1) φ + 1e-8 * (↑7 * (Sf φ φ).re) + 2 * ∑ i, (Sf (fu (c i)) η).re + 50 / 9 * (∑ x, wq (fun x_1 => ‖x_1 - (gA 0 x).c‖⁻¹) φ - 2 * ∑ i, (Sf φ (fu (c i))).re + ∑ x, wq (fun x_1 => ‖x_1 - (gA 0 x).c‖) (fu (c x))) + 1.38 * ∑ i, wq (fun x => ‖x - (gA 0 i).c‖⁻¹) η + 3368e-6 * (↑7 * (Tf η η).re)
  push_cast at this; /-> this : … ≤ … + 1e-8 * (7 * (Sf φ φ).re) + 2 * ∑ i, (Sf (fu (c i)) η).re + … + … + 3368e-6 * (7 * (Tf η η).re) -/ linarith [Tf_pos η]

omit H in
def bsum (h : ℕ) (P : Gs) : ℝ := ∑ b ∈ range nb, ∑ g ∈ range 28, 28 * bw b ^ 2 * vol (GL' (oB + b)).w * (GL' (oB + b)).w ^ h * (act g (GL' (oB + b))).f P.c
omit H in
lemma f_at (g P : Gs) : g.f P.c = Real.exp (-d2 P g / g.w) := by rw [Gs.f, gs, d2_eq]
lemma pointwise (P : Gs) : ∑ a, (1.38 * ‖P.c - (gA 0 a).c‖⁻¹ - 0.0006 * ‖P.c - (gA 0 a).c‖⁻¹ ^ 2) ≤ 0.98 + bsum 0 P ∧ bsum 1 P ≤ th0 := by
  have nm : ∀ g h : Gs, ‖g.c - h.c‖ = √(d2 g h) := fun g h => by rw [← d2_eq, Real.sqrt_sq (norm_nonneg _)]
  simp only [nm]
  --> ⊢ ∑ x, (1.38 * (√(d2 P (gA 0 x)))⁻¹ - 6e-4 * (√(d2 P (gA 0 x)))⁻¹ ^ 2) ≤ 0.98 + bsum 0 P ∧ bsum 1 P ≤ th0
  let U := fun P : Gs => ∑ a, (1.38 * (√(d2 P (gA 0 a)))⁻¹ - 0.0006 * (√(d2 P (gA 0 a)))⁻¹ ^ 2)
  have iU : Invt fun P _ : Gs => U P := inv_sum (by simp [gA_rot]) (by simp [gA_mir])
  --> iU : Invt fun P x => U P
  have orb : ∀ (F : Gs → ℝ) (b : Gs), ∑ g ∈ range 28, F (act g b) = ∑ d, (F (rot d b) + F (rot d (mir b))) := fun F b => by
    --> F : Gs → ℝ;  b : Gs  ⊢ ∑ g ∈ range 28, F (act g b) = ∑ d, (F (rot d b) + F (rot d (mir b)))
    rw [sum28, sum_zmod]; /-> ⊢ ∑ d ∈ range 14, (F (act d b) + F (act (14 + d) b)) = ∑ d ∈ range 14, (F (rot (↑d) b) + F (rot (↑d) (mir b))) -/ exact rc fun d hd => by rw [act_lo hd, act_hi]
  have b1 : ∀ h d P, bsum h (rot d P) = bsum h P := fun h d P => rc fun b _ => by
    --> h : ℕ;  d : ZMod 14;  b : ℕ;  x✝ : b < nb
    --> ⊢ ∑ g ∈ range 28, 28 * bw b ^ 2 * vol (GL' (oB + b)).w * (GL' (oB + b)).w ^ h * (act g (GL' (oB + b))).f (rot d P).c = ∑ g ∈ range 28, 28 * bw b ^ 2 * vol (GL' (oB + b)).w * (GL' (oB + b)).w ^ h * (act g (GL' (oB + b))).f P.c
    simp only [← mul_sum]; congr 1; rw [orb (·.f _), orb (·.f _)]
    --> ⊢ ∑ d_1, ((rot d_1 (GL' (oB + b))).f (rot d P).c + (rot d_1 (mir (GL' (oB + b)))).f (rot d P).c) = ∑ d, ((rot d (GL' (oB + b))).f P.c + (rot d (mir (GL' (oB + b)))).f P.c)
    exact (Fintype.sum_equiv (Equiv.addLeft d) _ _ fun e => by simp [f_at, ← rot_rot]).symm
  have b2 : ∀ h P, bsum h (mir P) = bsum h P := fun h P => rc fun b _ => by
    --> h b : ℕ;  x✝ : b < nb
    --> ⊢ ∑ g ∈ range 28, 28 * bw b ^ 2 * vol (GL' (oB + b)).w * (GL' (oB + b)).w ^ h * (act g (GL' (oB + b))).f (mir P).c = ∑ g ∈ range 28, 28 * bw b ^ 2 * vol (GL' (oB + b)).w * (GL' (oB + b)).w ^ h * (act g (GL' (oB + b))).f P.c
    simp only [← mul_sum]; congr 1; rw [orb (·.f _), orb (·.f _)]
    --> ⊢ ∑ d, ((rot d (GL' (oB + b))).f (mir P).c + (rot d (mir (GL' (oB + b)))).f (mir P).c) = ∑ d, ((rot d (GL' (oB + b))).f P.c + (rot d (mir (GL' (oB + b)))).f P.c)
    refine Fintype.sum_equiv (Equiv.neg _) _ _ fun e => ?_
    --> e : ZMod 14
    --> ⊢ (rot e (GL' (oB + b))).f (mir P).c + (rot e (mir (GL' (oB + b)))).f (mir P).c = (rot ((Equiv.neg (ZMod 14)) e) (GL' (oB + b))).f P.c + (rot ((Equiv.neg (ZMod 14)) e) (mir (GL' (oB + b)))).f P.c
    simp only [f_at]; rw [← d2_mir P, ← d2_mir P]; /-> ⊢ Real.exp (-d2 (mir P) (rot e (GL' (oB + b))) / (rot e (GL' (oB + b))).w) + Real.exp (-d2 (mir P) (rot e (mir (GL' (oB + b)))) / (rot e (mir (GL' (oB + b)))).w) = Real.exp (-d2 (mir P) (mir …) / (rot ((Equiv.neg (ZMod 14)) e) (GL' (oB + b))).w) + Real.exp (-d2 (mir P) (mir …) / (rot ((Equiv.neg (ZMod 14)) e) (mir (GL' (oB + b)))).w) -/ simp [mir_rot, mir_mir, add_comm, -d2_mir]
  let Q := fun P => U P ≤ 0.98 + bsum 0 P ∧ bsum 1 P ≤ th0
  have q1 : ∀ d P, Q (rot d P) → Q P := fun d P h => by simpa only [Q, b1, show U (rot d P) = U P from iU.1 d P P] using h
  have q2 : ∀ P, Q (mir P) → Q P := fun P h => by simpa only [Q, b2, show U (mir P) = U P from iU.2 P P] using h
  obtain ⟨s0, c1, c2, G, g0⟩ := f_grid H
  --> s0 : 0 < Numerics.sn 8;  c1 : Numerics.cs 8 < 1;  c2 : 1 - Numerics.cs 8 ≤ 0.482 * Numerics.sn 8
  --> G : ∀ i < ngr 0 + 1, ∀ j < ngr 1 + 1, i < ngr 0 ∧ 0.482 * grid 0 (i + 1) < min (grid 1 (j - 1)) (grid 1 j) ∧ grid 0 i ≤ grid 0 (i + 1) ∨ Numerics.column i j = 0
  --> g0 : ∀ a < 3, grid a 0 = 0
  suffices W : ∀ P : Gs, 0 ≤ P.y → P.y ≤ 0.482 * P.x → 0 ≤ P.z → Q P by
    --> W : ∀ (P : Gs), 0 ≤ P.y → P.y ≤ 0.482 * P.x → 0 ≤ P.z → Q P
    have W1 : ∀ P : Gs, 0 ≤ P.y → Numerics.sn 8 * P.y ≤ (1 - Numerics.cs 8) * P.x → Q P := fun P a b => by
      --> a : 0 ≤ P.y;  b : Numerics.sn 8 * P.y ≤ (1 - Numerics.cs 8) * P.x  ⊢ Q P
      have x0 : 0 ≤ P.x := nonneg_of_mul_nonneg_right ((mul_nonneg s0.le a).trans b) (by linarith)
      have b' : P.y ≤ 0.482 * P.x := le_of_mul_le_mul_left (by nlinarith) s0
      rcases le_total 0 P.z with z | z
      --> z : 0 ≤ P.z
      · exact W P a b' z
      --> z : P.z ≤ 0
      · refine q1 7 _ ?_; rw [rot7]; /-> ⊢ Q { w := P.w, x := P.x, y := P.y, z := -P.z, pos := ⋯ } -/ exact W _ a b' (neg_nonneg.2 z)
    obtain ⟨d, hd⟩ := Finite.exists_max fun d => (rot d P).x
    --> d : ZMod 14;  hd : ∀ (x : ZMod 14), (rot x P).x ≤ (rot d P).x
    refine q1 d _ ?_
    --> ⊢ Q (rot d P)
    have h1 := hd (1 + d); have h2 := hd (-1 + d)
    --> h1 : (rot (1 + d) P).x ≤ (rot d P).x;  h2 : (rot (-1 + d) P).x ≤ (rot d P).x
    rw [← rot_rot] at h1 h2; generalize rot d P = P at h1 h2
    --> hd : ∀ (x : ZMod 14), (rot x P✝).x ≤ (rot d P✝).x;  h1 : (rot 1 P).x ≤ P.x;  h2 : (rot (-1) P).x ≤ P.x
    --> ⊢ Q P
    have e : ch 8 = ⟨Numerics.cs 8, Numerics.sn 8⟩ := ch_nat 8
    simp only [rot_gs, mul_one, mul_neg, ch_neg, e, Complex.conj_re, Complex.conj_im] at h1 h2
    --> h1 : Numerics.cs 8 * P.x - Numerics.sn 8 * P.y ≤ P.x
    --> h2 : Numerics.cs 8 * P.x - -Numerics.sn 8 * P.y ≤ P.x
    rcases le_total 0 P.y with y | y
    --> y : 0 ≤ P.y
    · exact W1 P y (by linarith)
    --> y : P.y ≤ 0
    · exact q2 _ (W1 _ (neg_nonneg.2 y) (by simp only [mir_gs]; /-> ⊢ Numerics.sn 8 * -P.y ≤ (1 - Numerics.cs 8) * P.x -/ linarith))
  intro P y0 yx z0
  --> y0 : 0 ≤ P.y;  yx : P.y ≤ 0.482 * P.x;  z0 : 0 ≤ P.z
  obtain ⟨i, i1, i2, i3⟩ := cell (grid 0) (ngr 0) (x := P.x) (by rw [g0 0 (by norm_num)]; /-> ⊢ 0 ≤ P.x -/ linarith)
  --> i : ℕ;  i1 : i ≤ ngr 0;  i2 : grid 0 i ≤ P.x;  i3 : i < ngr 0 → P.x ≤ grid 0 (i + 1)
  obtain ⟨j, j1, j2, j3⟩ := cell (grid 1) (ngr 1) (x := P.y) (by rw [g0 1 (by norm_num)]; /-> ⊢ 0 ≤ P.y -/ linarith)
  --> j : ℕ;  j1 : j ≤ ngr 1;  j2 : grid 1 j ≤ P.y;  j3 : j < ngr 1 → P.y ≤ grid 1 (j + 1)
  obtain ⟨l, l1, l2, l3⟩ := cell (grid 2) (ngr 2) (x := P.z) (by rw [g0 2 (by norm_num)]; /-> ⊢ 0 ≤ P.z -/ linarith)
  --> l : ℕ;  l1 : l ≤ ngr 2;  l2 : grid 2 l ≤ P.z;  l3 : l < ngr 2 → P.z ≤ grid 2 (l + 1)
  obtain ⟨I, wi, i4, i5, i6, i7⟩ := interp i1 i2 i3
  --> I : Finset ℕ;  wi : ℕ → ℝ;  i4 : ∀ j ∈ I, 0 ≤ wi j ∧ (j = i ∨ j = i + 1) ∧ j ≤ ngr 0
  --> i5 : ∑ j ∈ I, wi j = 1;  i6 : ∀ (h : ℕ) (c v : ℝ), 0 ≤ ebs I wi h 0 c v
  --> i7 : ∀ (c v : ℝ), 0 < v → ebs I wi 0 0 c v ≤ Real.exp (-((P.x - c) * (P.x - c)) / v) ∧ Real.exp (-((P.x - c) * (P.x - c)) / v) ≤ ebs I wi 1 0 c v
  obtain ⟨J, wj, j4, j5, j6, j7⟩ := interp j1 j2 j3
  --> J : Finset ℕ;  wj : ℕ → ℝ;  j4 : ∀ j_1 ∈ J, 0 ≤ wj j_1 ∧ (j_1 = j ∨ j_1 = j + 1) ∧ j_1 ≤ ngr 1
  --> j5 : ∑ j ∈ J, wj j = 1;  j6 : ∀ (h : ℕ) (c v : ℝ), 0 ≤ ebs J wj h 1 c v
  --> j7 : ∀ (c v : ℝ), 0 < v → ebs J wj 0 1 c v ≤ Real.exp (-((P.y - c) * (P.y - c)) / v) ∧ Real.exp (-((P.y - c) * (P.y - c)) / v) ≤ ebs J wj 1 1 c v
  obtain ⟨L, wl, l4, l5, l6, l7⟩ := interp l1 l2 l3
  --> L : Finset ℕ;  wl : ℕ → ℝ;  l4 : ∀ j ∈ L, 0 ≤ wl j ∧ (j = l ∨ j = l + 1) ∧ j ≤ ngr 2
  --> l5 : ∑ j ∈ L, wl j = 1;  l6 : ∀ (h : ℕ) (c v : ℝ), 0 ≤ ebs L wl h 2 c v
  --> l7 : ∀ (c v : ℝ), 0 < v → ebs L wl 0 2 c v ≤ Real.exp (-((P.z - c) * (P.z - c)) / v) ∧ Real.exp (-((P.z - c) * (P.z - c)) / v) ≤ ebs L wl 1 2 c v
  have C : ∀ i' ∈ I, ∀ j' ∈ J, Numerics.column i' j' = 0 := fun i' hi j' hj => by
    --> i' : ℕ;  hi : i' ∈ I;  j' : ℕ;  hj : j' ∈ J  ⊢ Numerics.column i' j' = 0
    obtain ⟨-, a, b⟩ := i4 _ hi; obtain ⟨-, c, d⟩ := j4 _ hj
    --> a : i' = i ∨ i' = i + 1;  b : i' ≤ ngr 0;  c : j' = j ∨ j' = j + 1;  d : j' ≤ ngr 1
    refine (G i' (by omega) j' (by omega)).resolve_left fun ⟨p, q, r⟩ => ?_
    --> x✝ : i' < ngr 0 ∧ 0.482 * grid 0 (i' + 1) < min (grid 1 (j' - 1)) (grid 1 j') ∧ grid 0 i' ≤ grid 0 (i' + 1)
    --> p : i' < ngr 0;  q : 0.482 * grid 0 (i' + 1) < min (grid 1 (j' - 1)) (grid 1 j')
    --> r : grid 0 i' ≤ grid 0 (i' + 1)  ⊢ False
    have := i3 (by omega)
    --> this : P.x ≤ grid 0 (i + 1)
    rw [lt_min_iff] at q
    --> q : 0.482 * grid 0 (i' + 1) < grid 1 (j' - 1) ∧ 0.482 * grid 0 (i' + 1) < grid 1 j'
    rcases a with rfl | rfl <;> rcases c with rfl | rfl <;> (try simp only [Nat.add_sub_cancel] at q) <;> linarith [q.1, q.2]
  simp only [Numerics.column, sum_eq_zero_iff, ite_eq_left_iff, one_ne_zero, imp_false, not_not] at C
  replace C := fun i' hi j' hj l' (hl : l' ∈ L) => C i' hi j' hj l' (mem_range.2 (Nat.lt_succ_of_le (l4 _ hl).2.2))
  --> C : ∀ i' ∈ I, ∀ j' ∈ J, ∀ l' ∈ L, ∑ x ∈ range 7, 1.38 / max (√(Numerics.dnode 0 i' (Numerics.ox (Numerics.rg oG x)) + Numerics.dnode 1 j' (Numerics.oy (Numerics.rg oG x)) + Numerics.dnode 2 l' 0)) 1739e-6 ≤ 0.98 + ∑ x ∈ range nb, (∑ g ∈ range 14, Numerics.Ex 0 i' x g * Numerics.Ey 0 j' x g) * Numerics.Ez 0 l' x ∧ ∑ x ∈ range nb, (∑ g ∈ range 14, Numerics.Ex 1 i' x g * Numerics.Ey 1 j' x g) * Numerics.Ez 1 l' x ≤ th0
  let Av := fun f : ℕ → ℕ → ℕ → ℝ => ∑ l' ∈ L, ∑ j' ∈ J, ∑ i' ∈ I, wi i' * wj j' * wl l' * f i' j' l'
  have A0 : ∀ c, Av (fun _ _ _ => c) = c := fun c => by simp only [Av, ← sum_mul, i5, j5, l5, one_mul]
  --> A0 : ∀ (c : ℝ), (Av fun x x_1 x_2 => c) = c
  have A1 : ∀ {f g : ℕ → ℕ → ℕ → ℝ}, (∀ i' ∈ I, ∀ j' ∈ J, ∀ l' ∈ L, (f : ℕ → ℕ → ℕ → ℝ) i' j' l' ≤ (g : ℕ → ℕ → ℕ → ℝ) i' j' l') → Av f ≤ Av g := fun h => sum_le_sum fun _ c => sum_le_sum fun _ b => sum_le_sum fun _ a =>
    mul_le_mul_of_nonneg_left (h _ a _ b _ c) (mul_nonneg (mul_nonneg (i4 _ a).1 (j4 _ b).1) (l4 _ c).1)
  have A2 : ∀ h, Av (fun i j l => ∑ b ∈ range nb, (∑ g ∈ range 14, Numerics.Ex h i b g * Numerics.Ey h j b g) * Numerics.Ez h l b) = ∑ b ∈ range nb,
      (∑ g ∈ range 14, ebs I wi h 0 (Numerics.ox (28 * (oB + b) + 2 * g)) (Numerics.ow (28 * (oB + b))) * ebs J wj h 1 (Numerics.oy (28 * (oB + b) + 2 * g)) (Numerics.ow (28 * (oB + b)))) *
      (28 * bw b ^ 2 * vol (Numerics.ow (28 * (oB + b))) * Numerics.ow (28 * (oB + b)) ^ h * (ebs L wl h 2 (Numerics.gz (oB + b)) (Numerics.ow (28 * (oB + b))) + ebs L wl h 2 (-Numerics.gz (oB + b)) (Numerics.ow (28 * (oB + b))))) := fun h => by
    --> h : ℕ  ⊢ (long)
    have s : ∀ n (f : ℕ → ℕ → ℕ → ℕ → ℝ), Av (fun i j l => ∑ b ∈ range n, f b i j l) = ∑ b ∈ range n, Av (f b) := fun n f => by simp only [Av, mul_sum, sum_comm (t := range n)]
    simp only [sum_mul, s]; refine rc fun b _ => rc fun g _ => ?_
    --> b : ℕ;  x✝¹ : b < nb;  g : ℕ;  x✝ : g < 14  ⊢ (long)
    simp only [Av, ebs, ← sum_add_distrib]; simp only [mul_sum]; simp only [sum_mul]
    exact sum_congr rfl fun _ _ => sum_congr rfl fun _ _ => sum_congr rfl fun _ _ => by simp only [Numerics.Ex, Numerics.Ey, Numerics.Ez, show Numerics.vol = vol from rfl]; /-> x✝⁴ : x✝⁵ ∈ L;  x✝² : x✝³ ∈ J;  x✝ : x✝¹ ∈ I  ⊢ (long) -/ ring
  let ex := fun (x c : ℝ) (b : ℕ) => Real.exp (-((x - c) * (x - c)) / Numerics.ow (28 * (oB + b)))
  have bs : ∀ h, bsum h P = ∑ b ∈ range nb, (∑ g ∈ range 14, ex P.x (Numerics.ox (28 * (oB + b) + 2 * g)) b * ex P.y (Numerics.oy (28 * (oB + b) + 2 * g)) b) *
      (28 * bw b ^ 2 * vol (Numerics.ow (28 * (oB + b))) * Numerics.ow (28 * (oB + b)) ^ h * (ex P.z (Numerics.gz (oB + b)) b + ex P.z (-Numerics.gz (oB + b)) b)) := fun h => rc fun b _ => by
    --> h b : ℕ;  x✝ : b < nb
    --> ⊢ ∑ g ∈ range 28, 28 * bw b ^ 2 * vol (GL' (oB + b)).w * (GL' (oB + b)).w ^ h * (act g (GL' (oB + b))).f P.c = (∑ g ∈ range 14, ex P.x (Numerics.ox (28 * (oB + b) + 2 * g)) b * ex P.y (Numerics.oy (28 * (oB + b) + 2 * g)) b) * (28 * bw b ^ 2 * vol (Numerics.ow (28 * (oB + b))) * Numerics.ow (28 * (oB + b)) ^ h * (ex P.z (Numerics.gz (oB + b)) b + ex P.z (-Numerics.gz (oB + b)) b))
    have sp : ∀ (F : Gs → ℝ) (B : Gs), ∑ g ∈ range 28, F (act g B) = ∑ g ∈ range 14, (F (act (2 * g) B) + F (rot 7 (act (2 * g) B))) := fun F B => by
      --> F : Gs → ℝ;  B : Gs
      --> ⊢ ∑ g ∈ range 28, F (act g B) = ∑ g ∈ range 14, (F (act (2 * g) B) + F (rot 7 (act (2 * g) B)))
      have : ∀ g < 14, rot 7 (act (2 * g) B) = act (g / 7 * 14 + (2 * g + 7) % 14) B := fun g hg => by
        --> g : ℕ;  hg : g < 14  ⊢ rot 7 (act (2 * g) B) = act (g / 7 * 14 + (2 * g + 7) % 14) B
        simp only [act, rot_rot]; /-> ⊢ rot (7 + ↑(2 * g)) (if 2 * g < 14 then B else mir B) = rot (↑(g / 7 * 14 + (2 * g + 7) % 14)) (if g / 7 * 14 + (2 * g + 7) % 14 < 14 then B else mir B) -/ interval_cases g <;> rfl
      rw [rc (n := 14) fun g hg => by rw [this g hg]]; simp only [sum_range_succ, sum_range_zero]; norm_num; ring
    rw [← mul_sum, sp (·.f _), mul_sum, sum_mul]; refine rc fun g hg => ?_
    --> g : ℕ;  hg : g < 14
    --> ⊢ … * ((act (2 * g) (GL' (oB + b))).f P.c + (rot 7 (act (2 * g) (GL' (oB + b)))).f P.c) = … * …
    have z : (act (2 * g) (GL' (oB + b))).z = Numerics.gz (oB + b) := by
      have : ∀ g : ZMod 14, 7 * (2 * g) = 0 := by decide
      simp [act, rot_gs, this]; /-> ⊢ (if 2 * g < 14 then GL' (oB + b) else mir (GL' (oB + b))).z = Numerics.gz (oB + b) -/ split_ifs <;> rfl
    have w : (act (2 * g) (GL' (oB + b))).w = (GL' (oB + b)).w := by unfold act; /-> ⊢ (rot (↑(2 * g)) (if 2 * g < 14 then GL' (oB + b) else mir (GL' (oB + b)))).w = (GL' (oB + b)).w -/ split_ifs <;> rfl
    have o := OG_at (oB + b) (g := 2 * g) (by omega)
    --> o : OG (28 * (oB + b) + 2 * g) = act (2 * g) (GL' (oB + b))
    simp only [ex, show Numerics.ow (28 * (oB + b)) = _ from congrArg Gs.w (OG_0 _), show Numerics.ox _ = _ from congrArg Gs.x o, show Numerics.oy _ = _ from congrArg Gs.y o,
      f_at, rot7, d2, z, w, neg_add, add_div, Real.exp_add]; ring
  have w0 : ∀ n, 0 < Numerics.ow n := fun _ => Real.exp_pos _
  constructor
  --> ⊢ U P ≤ 0.98 + bsum 0 P
  · refine le_trans (b := 0.98 + Av fun i j l => ∑ b ∈ range nb, (∑ g ∈ range 14, Numerics.Ex 0 i b g * Numerics.Ey 0 j b g) * Numerics.Ez 0 l b) ?_ ?_
    --> ⊢ U P ≤ 0.98 + Av fun i j l => ∑ b ∈ range nb, (∑ g ∈ range 14, Numerics.Ex 0 i b g * Numerics.Ey 0 j b g) * Numerics.Ez 0 l b
    · rw [← sub_le_iff_le_add', ← A0 (U P - _)]; refine A1 fun i' hi j' hj l' hl => sub_le_iff_le_add'.2 (le_trans ?_ (C i' hi j' hj l' hl).1)
      --> i' : ℕ;  hi : i' ∈ I;  j' : ℕ;  hj : j' ∈ J;  l' : ℕ;  hl : l' ∈ L
      --> ⊢ U P ≤ ∑ x ∈ range 7, 1.38 / max (√(Numerics.dnode 0 i' (Numerics.ox (Numerics.rg oG x)) + Numerics.dnode 1 j' (Numerics.oy (Numerics.rg oG x)) + Numerics.dnode 2 l' 0)) 1739e-6
      simp only [U, sum_z7]; refine rl fun a _ => ?_
      --> a : ℕ;  x✝ : a < 7
      --> ⊢ 1.38 * (√(d2 P (gA 0 ↑a)))⁻¹ - 6e-4 * (√(d2 P (gA 0 ↑a)))⁻¹ ^ 2 ≤ 1.38 / max (√(Numerics.dnode 0 i' (Numerics.ox (Numerics.rg oG a)) + Numerics.dnode 1 j' (Numerics.oy (Numerics.rg oG a)) + Numerics.dnode 2 l' 0)) 1739e-6
      have z : (gA 0 a).z = 0 := rot_em_z _ _
      have : Numerics.dnode 0 i' (Numerics.ox (Numerics.rg oG a)) + Numerics.dnode 1 j' (Numerics.oy (Numerics.rg oG a)) + Numerics.dnode 2 l' 0 ≤ d2 P (gA 0 a) := by
        rw [d2, z, ← gA_eq H]; /-> ⊢ … ≤ (P.x - (OG (Numerics.rg oG a)).x) * (P.x - (OG (Numerics.rg oG a)).x) + (P.y - (OG (Numerics.rg oG a)).y) * (P.y - (OG (Numerics.rg oG a)).y) + (P.z - 0) * (P.z - 0) -/ exact add_le_add_three (dn_le i2 i3 (i4 _ hi).2.1 _) (dn_le j2 j3 (j4 _ hj).2.1 _) (dn_le l2 l3 (l4 _ hl).2.1 _)
      exact cap_le (Real.sqrt_le_sqrt this)
    --> ⊢ (0.98 + Av fun i j l => ∑ b ∈ range nb, (∑ g ∈ range 14, Numerics.Ex 0 i b g * Numerics.Ey 0 j b g) * Numerics.Ez 0 l b) ≤ 0.98 + bsum 0 P
    · rw [bs, A2, add_le_add_iff_left]; refine rl fun b _ => ?_
      --> b : ℕ;  x✝ : b < nb  ⊢ (long)
      have w := w0 (28 * (oB + b)); have := vol_pos w
      --> w : 0 < Numerics.ow (28 * (oB + b));  this : 0 < vol (Numerics.ow (28 * (oB + b)))  ⊢ (long)
      exact mul_le_mul (rl fun g _ => mul_le_mul (i7 _ _ w).1 (j7 _ _ w).1 (j6 ..) (Real.exp_pos _).le)
        (mul_le_mul_of_nonneg_left (add_le_add (l7 _ _ w).1 (l7 _ _ w).1) (by positivity)) (mul_nonneg (by positivity) (add_nonneg (l6 ..) (l6 ..))) (by positivity)
  --> ⊢ bsum 1 P ≤ th0
  · rw [← A0 th0]; refine le_trans ?_ (A1 fun i' hi j' hj l' hl => (C i' hi j' hj l' hl).2)
    --> ⊢ bsum 1 P ≤ Av fun i' j' l' => ∑ x ∈ range nb, (∑ g ∈ range 14, Numerics.Ex 1 i' x g * Numerics.Ey 1 j' x g) * Numerics.Ez 1 l' x
    rw [bs, A2]; refine rl fun b _ => ?_
    --> b : ℕ;  x✝ : b < nb  ⊢ (long)
    have w := w0 (28 * (oB + b)); have := vol_pos w
    --> w : 0 < Numerics.ow (28 * (oB + b));  this : 0 < vol (Numerics.ow (28 * (oB + b)))  ⊢ (long)
    exact mul_le_mul (rl fun g _ => mul_le_mul (i7 _ _ w).2 (j7 _ _ w).2 (Real.exp_pos _).le (i6 ..))
      (mul_le_mul_of_nonneg_left (add_le_add (l7 _ _ w).2 (l7 _ _ w).2) (by positivity)) (by positivity) (sum_nonneg fun _ _ => mul_nonneg (i6 ..) (j6 ..))
lemma crude1 (η : NS) : 1.38 * wq Vs η ≤ 0.98 * (Sf η η).re + (th0 + 0.0336) * (Tf η η).re +
    ∑ b ∈ range nb, bw b ^ 2 * (28 * ∑ g ∈ range 28, ‖Sf η (act g (GL' (oB + b))).n‖ ^ 2) := by
  have pc : ∀ x : Space, ∃ P : Gs, P.c = x := fun x => ⟨⟨1, x 0 + 0.000286, x 1, x 2, one_pos⟩, by ext i; /-> x : Space;  i : Fin 3  ⊢ { w := 1, x := x.ofLp 0 + 286e-6, y := x.ofLp 1, z := x.ofLp 2, pos := ⋯ }.c.ofLp i = x.ofLp i -/ fin_cases i <;> simp [Gs.c]⟩
  have a := (((Wt.const 0.98).hi η).add <| (HI.sum (range nb) fun b => HI.sum (range 28) fun g => ((act g (GL' (oB + b))).dec.wt.hi η).cmul (28 * bw b ^ 2 * vol (GL' (oB + b)).w)).add <|
    (HI.sum univ fun a => (((wt_v (gA 0 a).c).hi η).cmul 1.38).add (((wt_v2 (gA 0 a).c).hi η).cmul (-0.0006))).cmul (-1)).pos (ae_of_all _ fun x => by
      --> x : Space
      --> ⊢ 0 ≤ 0.98 * ‖↑η x‖ ^ 2 + (∑ i ∈ range nb, ∑ i_1 ∈ range 28, 28 * bw i ^ 2 * vol (GL' (oB + i)).w * ((act i_1 (GL' (oB + i))).f x * ‖↑η x‖ ^ 2) + -1 * ∑ i, (1.38 * (‖x - (gA 0 i).c‖⁻¹ * ‖↑η x‖ ^ 2) + -6e-4 * (‖x - (gA 0 i).c‖⁻¹ ^ 2 * ‖↑η x‖ ^ 2)))
      obtain ⟨P, rfl⟩ := pc x
      --> P : Gs
      --> ⊢ 0 ≤ 0.98 * ‖↑η P.c‖ ^ 2 + (∑ i ∈ range nb, ∑ i_1 ∈ range 28, … * ((act i_1 (GL' (oB + i))).f P.c * ‖↑η P.c‖ ^ 2) + -1 * ∑ i, (1.38 * (‖P.c - (gA 0 i).c‖⁻¹ * ‖↑η P.c‖ ^ 2) + -6e-4 * (‖P.c - (gA 0 i).c‖⁻¹ ^ 2 * ‖↑η P.c‖ ^ 2)))
      have := mul_le_mul_of_nonneg_right (pointwise H P).1 (sq_nonneg ‖η.1 P.c‖)
      --> this : (∑ a, (1.38 * ‖P.c - (gA 0 a).c‖⁻¹ - 6e-4 * ‖P.c - (gA 0 a).c‖⁻¹ ^ 2)) * ‖↑η P.c‖ ^ 2 ≤ (0.98 + bsum 0 P) * ‖↑η P.c‖ ^ 2
      simp only [bsum, add_mul, sum_mul, pow_zero, mul_one, one_mul, mul_assoc, sub_eq_add_neg, neg_mul] at this ⊢; linarith)
  --> a : 0 ≤ wq (fun x => 0.98) η + (∑ i ∈ range nb, ∑ i_1 ∈ range 28, 28 * bw i ^ 2 * vol (GL' (oB + i)).w * wq (act i_1 (GL' (oB + i))).f η + -1 * ∑ i, (1.38 * wq (fun x => ‖x - (gA 0 i).c‖⁻¹) η + -6e-4 * wq (fun x => ‖x - (gA 0 i).c‖⁻¹ ^ 2) η))
  have hg : ∀ {w}, Wt w → HI (fun x => w x * gr2 η x) (∫ x, w x * gr2 η x) := fun h => ⟨h.2 _ (gr2_dec η), rfl⟩
  have b := ((hg (Wt.const th0)).add <| (HI.sum (range nb) fun b => HI.sum (range 28) fun g => (hg (act g (GL' (oB + b))).dec.wt).cmul (28 * bw b ^ 2 * vol (GL' (oB + b)).w * (GL' (oB + b)).w)).cmul (-1)).pos (ae_of_all _ fun x => by
      --> x : Space
      --> ⊢ 0 ≤ th0 * gr2 η x + -1 * ∑ i ∈ range nb, ∑ i_1 ∈ range 28, 28 * bw i ^ 2 * vol (GL' (oB + i)).w * (GL' (oB + i)).w * ((act i_1 (GL' (oB + i))).f x * gr2 η x)
      obtain ⟨P, rfl⟩ := pc x
      --> P : Gs
      --> ⊢ 0 ≤ th0 * gr2 η P.c + -1 * ∑ i ∈ range nb, ∑ i_1 ∈ range 28, … * ((act i_1 (GL' (oB + i))).f P.c * gr2 η P.c)
      have := mul_le_mul_of_nonneg_right (pointwise H P).2 (show 0 ≤ gr2 η P.c by unfold gr2; /-> ⊢ 0 ≤ ∑ i, ‖pd i η P.c‖ ^ 2 -/ positivity)
      --> this : bsum 1 P * gr2 η P.c ≤ th0 * gr2 η P.c
      simp only [bsum, sum_mul, pow_one, mul_assoc] at this ⊢; /-> this : ∑ x ∈ range nb, ∑ x_1 ∈ range 28, 28 * (bw x ^ 2 * (vol (GL' (oB + x)).w * ((GL' (oB + x)).w * ((act x_1 (GL' (oB + x))).f P.c * gr2 η P.c)))) ≤ th0 * gr2 η P.c  ⊢ 0 ≤ th0 * gr2 η P.c + -1 * ∑ x ∈ range nb, ∑ x_1 ∈ range 28, 28 * (bw x ^ 2 * (vol (GL' (oB + x)).w * ((GL' (oB + x)).w * ((act x_1 (GL' (oB + x))).f P.c * gr2 η P.c)))) -/ linarith)
  --> b : 0 ≤ (∫ (x : Space), th0 * gr2 η x) + -1 * ∑ i ∈ range nb, ∑ i_1 ∈ range 28, 28 * bw i ^ 2 * vol (GL' (oB + i)).w * (GL' (oB + i)).w * ∫ (x : Space), (act i_1 (GL' (oB + i))).f x * gr2 η x
  have c := sum_le_sum (s := range nb) fun b _ => sum_le_sum (s := range 28) fun g _ => show
      28 * bw b ^ 2 * vol (GL' (oB + b)).w * wq (act g (GL' (oB + b))).f η ≤ bw b ^ 2 * (28 * ‖Sf η (act g (GL' (oB + b))).n‖ ^ 2) +
        (28 * bw b ^ 2 * vol (GL' (oB + b)).w * (GL' (oB + b)).w * ∫ x, (act g (GL' (oB + b))).f x * gr2 η x) / 2 by
    have w : (act g (GL' (oB + b))).w = (GL' (oB + b)).w := by unfold act; /-> ⊢ (rot (↑g) (if g < 14 then GL' (oB + b) else mir (GL' (oB + b)))).w = (GL' (oB + b)).w -/ split_ifs <;> rfl
    have := vol_pos (GL' (oB + b)).pos
    --> this : 0 < vol (GL' (oB + b)).w
    refine (mul_le_mul_of_nonneg_left (poinc η _) (by positivity)).trans_eq ?_
    --> ⊢ … * (‖Sf η (act g (GL' (oB + b))).n‖ ^ 2 / vol (act g (GL' (oB + b))).w + (act g (GL' (oB + b))).w / 2 * …) = bw b ^ 2 * (28 * ‖Sf η (act g (GL' (oB + b))).n‖ ^ 2) + (28 * bw b ^ 2 * vol (GL' (oB + b)).w * (GL' (oB + b)).w * ∫ (x : Space), (act g (GL' (oB + b))).f x * gr2 η x) / 2
    rw [w]; /-> ⊢ … * (‖Sf η (act g (GL' (oB + b))).n‖ ^ 2 / vol (GL' (oB + b)).w + (GL' (oB + b)).w / 2 * …) = … -/ field_simp
  --> c : ∑ i ∈ range nb, ∑ i_1 ∈ range 28, 28 * bw i ^ 2 * vol (GL' (oB + i)).w * wq (act i_1 (GL' (oB + i))).f η ≤ ∑ i ∈ range nb, ∑ i_1 ∈ range 28, (bw i ^ 2 * (28 * ‖Sf η (act i_1 (GL' (oB + i))).n‖ ^ 2) + (28 * bw i ^ 2 * vol (GL' (oB + i)).w * (GL' (oB + i)).w * ∫ (x : Space), (act i_1 (GL' (oB + i))).f x * gr2 η x) / 2)
  have d := sum_le_sum (s := univ) fun a _ => show wq _ η ≤ _ from hardy η (gA 0 a).c
  --> d : ∑ i, wq (fun x => ‖x - (gA 0 i).c‖⁻¹ ^ 2) η ≤ ∑ i, 8 * (Tf η η).re
  rw [integral_const_mul, gr2_int] at b
  --> b : 0 ≤ th0 * (2 * (Tf η η).re) + …
  rw [wq, integral_const_mul, ← Sf_re] at a
  --> a : 0 ≤ 0.98 * (Sf η η).re + …
  simp only [sum_add_distrib, ← sum_div, ← mul_sum, sum_const, card_univ, ZMod.card, nsmul_eq_mul] at a b c d
  --> a : 0 ≤ 0.98 * (Sf η η).re + (∑ x ∈ range nb, 28 * bw x ^ 2 * vol (GL' (oB + x)).w * ∑ i ∈ range 28, wq (act i (GL' (oB + x))).f η + -1 * (1.38 * ∑ i, wq (fun x => ‖x - (gA 0 i).c‖⁻¹) η + -6e-4 * ∑ i, …))
  --> b : 0 ≤ th0 * (2 * (Tf η η).re) + -1 * ∑ x ∈ range nb, 28 * bw x ^ 2 * vol (GL' (oB + x)).w * (GL' (oB + x)).w * ∑ i ∈ range 28, ∫ (x_1 : Space), (act i (GL' (oB + x))).f x_1 * gr2 η x_1
  --> c : ∑ x ∈ range nb, 28 * bw x ^ 2 * vol (GL' (oB + x)).w * ∑ i ∈ range 28, wq (act i (GL' (oB + x))).f η ≤ ∑ x ∈ range nb, bw x ^ 2 * (28 * ∑ i ∈ range 28, ‖Sf η (act i (GL' (oB + x))).n‖ ^ 2) + (∑ i ∈ range nb, … * ∑ i_1 ∈ range 28, …) / 2
  --> d : ∑ i, wq (fun x => ‖x - (gA 0 i).c‖⁻¹ ^ 2) η ≤ 8 * (↑7 * (Tf η η).re)
  rw [Vs_sum]; push_cast at d; /-> d : ∑ i, wq (fun x => ‖x - (gA 0 i).c‖⁻¹ ^ 2) η ≤ 8 * (7 * (Tf η η).re)  ⊢ 1.38 * ∑ a, wq (fun x => ‖x - (gA 0 a).c‖⁻¹) η ≤ … -/ linarith
end H7
end

noncomputable section
namespace H7
open Finset ComplexConjugate
open Numerics (c7 s7 cas tri ta tb)
def p7 (x : ZMod 7) : ℂ := ch (em x)
lemma p7_add (a b) : p7 (a + b) = p7 a * p7 b := by simp only [p7, em_add, ch_add]
lemma p7_neg (a) : p7 (-a) = conj (p7 a) := by simp only [p7, em_neg, ch_neg]
def CAS (x : ZMod 7) : ℝ := (p7 x).re + (p7 x).im
lemma c7_eq (n : ℕ) : c7 n = (p7 n).re := by rw [p7, em_nat]; /-> ⊢ c7 n = (ch (8 * ↑n)).re -/ exact (congrArg Complex.re (ch_mod 8 n)).symm
lemma s7_eq (n : ℕ) : s7 n = (p7 n).im := by rw [p7, em_nat]; /-> ⊢ s7 n = (ch (8 * ↑n)).im -/ exact (congrArg Complex.im (ch_mod 8 n)).symm
lemma cas_eq (n : ℕ) : cas n = CAS n := by rw [cas, c7_eq, s7_eq, CAS]
lemma six7 : (6 : ZMod 7) = -1 := rfl
macro "z7" loc:(Lean.Parser.Tactic.location)? : tactic => `(tactic| simp only [cas_eq, c7_eq, s7_eq, ZMod.natCast_mod, Nat.cast_mul, Nat.cast_add, Nat.cast_ofNat, Nat.cast_one, Nat.cast_zero, six7, neg_mul, one_mul] $[$loc]?)
def dh2 (I : ℕ → ℕ → ℝ) (k l : ℕ) : ℝ := ∑ d ∈ range 7, (c7 (k * d % 7) * (∑ e ∈ range 7, cas (l * e % 7) * I d e) + s7 (k * d % 7) * ∑ e ∈ range 7, cas (6 * l % 7 * e % 7) * I d e)
lemma dh2_eq (I : ZMod 7 → ZMod 7 → ℝ) (k l : ℕ) : dh2 (fun d e => I d e) k l = ∑ d, ∑ e, CAS (k * d + l * e) * I d e := by
  simp only [sum_z7, dh2, mul_sum, ← sum_add_distrib]; refine rc fun d _ => rc fun e _ => ?_
  --> d : ℕ;  x✝¹ : d < 7;  e : ℕ;  x✝ : e < 7
  --> ⊢ c7 (k * d % 7) * (cas (l * e % 7) * I ↑d ↑e) + s7 (k * d % 7) * (cas (6 * l % 7 * e % 7) * I ↑d ↑e) = CAS (↑k * ↑d + ↑l * ↑e) * I ↑d ↑e
  z7; simp only [CAS, p7_add, p7_neg, Complex.mul_re, Complex.mul_im, Complex.conj_re, Complex.conj_im]; /-> ⊢ (p7 (↑k * ↑d)).re * (((p7 (↑l * ↑e)).re + (p7 (↑l * ↑e)).im) * I ↑d ↑e) + (p7 (↑k * ↑d)).im * (((p7 (↑l * ↑e)).re + -(p7 (↑l * ↑e)).im) * I ↑d ↑e) = ((p7 (↑k * ↑d)).re * (p7 (↑l * ↑e)).re - (p7 (↑k * ↑d)).im * (p7 (↑l * ↑e)).im + ((p7 (↑k * ↑d)).re * (p7 (↑l * ↑e)).im + (p7 (↑k * ↑d)).im * (p7 (↑l * ↑e)).re)) * I ↑d ↑e -/ ring
def ring7 (k : ZMod 7) (g : Gs) : Gs →₀ ℂ := ∑ d, Finsupp.single (rot (em d) g) (p7 (k * d))
lemma ev_ring (a k g) : ev a (ring7 k g) = ∑ d, p7 (k * d) * a (rot (em d) g) := by simp only [ring7, map_sum, ev_single]
def orb (O R : ℕ) (k : ZMod 7) (C : ℕ → ℝ) : Gs →₀ ℂ := lc R (fun s => ring7 k (GL' (O + s))) C
lemma conj_orb (a O R k C) : conj (ev a (orb O R k C)) = ev (fun g => conj (a g)) (orb O R (-k) C) := by
  simp only [orb, ev_lc, ev_ring, map_sum, map_mul, neg_mul, p7_neg, Complex.conj_ofReal]
def m4 (Φ : ℝ → ℝ → ℝ) (A B C D : Gs →₀ ℂ) : ℝ := (ev (fun a => ev (fun b => ev (fun c => ev (fun d => (k4 Φ a b c d : ℂ)) D) C) B) A).re
lemma ev22 (f : Gs → Gs → Gs → Gs → ℂ) (A B C D) : ev (fun a => ev (fun b => ev (fun c => ev (fun d => f a b c d) D) C) B) A = ev (fun c => ev (fun d => ev (fun a => ev (fun b => f a b c d) B) A) D) C := by
  conv_lhs => enter [1, 1, a]; rw [ev_comm]; enter [1, 1, c]; rw [ev_comm]
  --> ⊢ (ev fun a => (ev fun c => (ev fun y => (ev fun x => f a x c y) B) D) C) A = …
  rw [ev_comm]; congr; ext c; /-> c : Gs  ⊢ (ev fun x => (ev fun y => (ev fun x_1 => f x x_1 c y) B) D) A = … -/ rw [ev_comm]
section
variable (Φ : ℝ → ℝ → ℝ)
lemma m4_12 (A B C D) : m4 Φ A B C D = m4 Φ B A C D := by rw [m4, ev_comm, m4]; congr! 13; /-> x✝³ x✝² x✝¹ x✝ : Gs  ⊢ ↑(k4 Φ x✝² x✝³ x✝¹ x✝) = ↑(k4 Φ x✝³ x✝² x✝¹ x✝) -/ rw [k4_12]
lemma m4_sw (A B C D) : m4 Φ A B C D = m4 Φ C D A B := by rw [m4, ev22, m4]; congr! 13; /-> x✝³ x✝² x✝¹ x✝ : Gs  ⊢ ↑(k4 Φ x✝¹ x✝ x✝³ x✝²) = ↑(k4 Φ x✝³ x✝² x✝¹ x✝) -/ rw [k4_swap]
lemma m4_34 (A B C D) : m4 Φ A B C D = m4 Φ A B D C := by rw [m4_sw, m4_12, m4_sw]
lemma m4_1 (n F c B C D) : m4 Φ (lc n F c) B C D = ∑ i ∈ range n, c i * m4 Φ (F i) B C D := by simp only [m4, ev_lc, Complex.re_sum, Complex.re_ofReal_mul]
lemma m4_2 (n F c B C D) : m4 Φ B (lc n F c) C D = ∑ i ∈ range n, c i * m4 Φ B (F i) C D := by simp only [m4_12 Φ B, m4_1]
lemma m4_3 (n F c B C D) : m4 Φ B C (lc n F c) D = ∑ i ∈ range n, c i * m4 Φ B C (F i) D := by simp only [m4_sw Φ B C, m4_1]
lemma m4_4 (n F c B C D) : m4 Φ B C D (lc n F c) = ∑ i ∈ range n, c i * m4 Φ B C D (F i) := by simp only [m4_sw Φ B C, m4_2]
def eTu (I : ℕ → ℕ → ℕ → ℝ) (j k l : ℕ) : ℝ := 7 * (dh2 (I 0) k l + ∑ d ∈ range 3, (cas (6 * j * (d + 1) % 7) * dh2 (I (d + 1)) k l + cas (j * (d + 1) % 7) * dh2 (I (d + 1)) (6 * k % 7) (6 * l % 7)))
lemma eTu_eq {A B C D : Gs} (hA : mir A = A) (hB : mir B = B) (hC : mir C = C) (hD : mir D = D) (i : ZMod 7) (j k l : ℕ) (h : i + j + k + l = 0) :
    eTu (fun c d e => k4 Φ A (rot (em c) B) (rot (em d) C) (rot (em e) D)) j k l = m4 Φ (ring7 i A) (ring7 j B) (ring7 k C) (ring7 l D) := by
  let J := fun c d e => k4 Φ A (rot (em c) B) (rot (em d) C) (rot (em e) D)
  have ne : ∀ (f : ZMod 7 → ZMod 7 → ℝ) c, ∑ d, ∑ e, f d e * J (-c) d e = ∑ d, ∑ e, f (-d) (-e) * J c d e := fun f c =>
    Fintype.sum_equiv (Equiv.neg _) _ _ fun d => Fintype.sum_equiv (Equiv.neg _) _ _ fun e => by
      --> f : ZMod 7 → ZMod 7 → ℝ;  c d e : ZMod 7
      --> ⊢ f d e * J (-c) d e = f (-(Equiv.neg (ZMod 7)) d) (-(Equiv.neg (ZMod 7)) e) * J c ((Equiv.neg (ZMod 7)) d) ((Equiv.neg (ZMod 7)) e)
      simp only [J]; rw [← k4_mir]; /-> ⊢ f d e * k4 Φ (mir A) (mir (rot (em (-c)) B)) (mir (rot (em d) C)) (mir (rot (em e) D)) = … * k4 Φ A (rot (em c) B) (rot (em ((Equiv.neg (ZMod 7)) d)) C) (rot (em ((Equiv.neg (ZMod 7)) e)) D) -/ simp [mir_rot, hA, hB, hC, hD, em_neg]
  let X := fun c => ∑ d, ∑ e, (p7 (j * c + (k * d + l * e))).re * J c d e
  have Xn : ∀ c, X (-c) = X c := fun c => by simp only [X, ne, mul_neg, ← neg_add, p7_neg, Complex.conj_re]
  have a : m4 Φ (ring7 i A) (ring7 j B) (ring7 k C) (ring7 l D) = ∑ _a : ZMod 7, ∑ c, X c := by
    simp only [m4, ev_ring, mul_sum, Complex.re_sum, ← mul_assoc, ← p7_add, Complex.re_mul_ofReal]
    --> ⊢ ∑ x, ∑ x_1, ∑ x_2, ∑ x_3, (p7 (i * x + (↑j * x_1 + (↑k * x_2 + ↑l * x_3)))).re * k4 Φ (rot (em x) A) (rot (em x_1) B) (rot (em x_2) C) (rot (em x_3) D) = ∑ _a, ∑ c, X c
    refine sum_congr rfl fun a _ => Eq.symm <| Fintype.sum_equiv (Equiv.addLeft a) _ _ fun c => Fintype.sum_equiv (Equiv.addLeft a) _ _ fun d => Fintype.sum_equiv (Equiv.addLeft a) _ _ fun e => ?_
    --> a : ZMod 7;  x✝ : a ∈ univ;  c d e : ZMod 7
    --> ⊢ (p7 (↑j * c + (↑k * d + ↑l * e))).re * J c d e = (p7 (i * a + (↑j * (Equiv.addLeft a) c + (↑k * (Equiv.addLeft a) d + ↑l * (Equiv.addLeft a) e)))).re * k4 Φ (rot (em a) A) (rot (em ((Equiv.addLeft a) c)) B) (rot (em ((Equiv.addLeft a) d)) C) (rot (em ((Equiv.addLeft a) e)) D)
    simp only [Equiv.coe_addLeft, em_add, ← rot_rot, k4_rot]; congr 3; /-> ⊢ ↑j * c + (↑k * d + ↑l * e) = i * a + (↑j * (a + c) + (↑k * (a + d) + ↑l * (a + e))) -/ linear_combination (-a) * h
  have b : ∀ c, CAS (-(j * c)) * (∑ d, ∑ e, CAS (k * d + l * e) * J c d e) + CAS (j * c) * ∑ d, ∑ e, CAS (-(k * d) + -(l * e)) * J c d e = 2 * X c := fun c => by
    --> c : ZMod 7
    --> ⊢ CAS (-(↑j * c)) * ∑ d, ∑ e, CAS (↑k * d + ↑l * e) * J c d e + CAS (↑j * c) * ∑ d, ∑ e, CAS (-(↑k * d) + -(↑l * e)) * J c d e = 2 * X c
    simp only [X, mul_sum, ← sum_add_distrib, ← neg_add]; refine sum_congr rfl fun d _ => sum_congr rfl fun e _ => ?_
    --> d : ZMod 7;  x✝¹ : d ∈ univ;  e : ZMod 7;  x✝ : e ∈ univ
    --> ⊢ CAS (-(↑j * c)) * (CAS (↑k * d + ↑l * e) * J c d e) + CAS (↑j * c) * (CAS (-(↑k * d + ↑l * e)) * J c d e) = 2 * ((p7 (↑j * c + (↑k * d + ↑l * e))).re * J c d e)
    generalize (k : ZMod 7) * d + l * e = x
    --> x : ZMod 7
    --> ⊢ CAS (-(↑j * c)) * (CAS x * J c d e) + CAS (↑j * c) * (CAS (-x) * J c d e) = 2 * ((p7 (↑j * c + x)).re * J c d e)
    simp only [CAS, p7_add, p7_neg, Complex.mul_re, Complex.conj_re, Complex.conj_im]; /-> ⊢ ((p7 (↑j * c)).re + -(p7 (↑j * c)).im) * (((p7 x).re + (p7 x).im) * J c d e) + ((p7 (↑j * c)).re + (p7 (↑j * c)).im) * (((p7 x).re + -(p7 x).im) * J c d e) = 2 * (((p7 (↑j * c)).re * (p7 x).re - (p7 (↑j * c)).im * (p7 x).im) * J c d e) -/ ring
  have b0 := b 0
  --> b0 : CAS (-(↑j * 0)) * ∑ d, ∑ e, CAS (↑k * d + ↑l * e) * J 0 d e + CAS (↑j * 0) * ∑ d, ∑ e, CAS (-(↑k * d) + -(↑l * e)) * J 0 d e = 2 * X 0
  have n0 := ne (fun d e => CAS (k * d + l * e)) 0
  --> n0 : ∑ d, ∑ e, CAS (↑k * d + ↑l * e) * J (-0) d e = ∑ d, ∑ e, CAS (↑k * -d + ↑l * -e) * J 0 d e
  simp only [mul_neg, neg_zero] at n0
  --> n0 : ∑ x, ∑ x_1, CAS (↑k * x + ↑l * x_1) * J 0 x x_1 = ∑ x, ∑ x_1, CAS (-(↑k * x) + -(↑l * x_1)) * J 0 x x_1
  have c0 : CAS 0 = 1 := by simp [CAS, p7, em]
  rw [← n0, mul_zero, neg_zero, c0] at b0
  --> b0 : 1 * ∑ d, ∑ e, CAS (↑k * d + ↑l * e) * J 0 d e + 1 * ∑ x, ∑ x_1, CAS (↑k * x + ↑l * x_1) * J 0 x x_1 = 2 * X 0
  change eTu (fun c d e => J c d e) j k l = _
  --> ⊢ eTu (fun c d e => J ↑c ↑d ↑e) j k l = m4 Φ (ring7 i A) (ring7 (↑j) B) (ring7 (↑k) C) (ring7 (↑l) D)
  rw [a, eTu]; simp only [dh2_eq (J _)]; z7; simp only [b]; clear_value X
  --> ⊢ 7 * (∑ x, ∑ x_1, CAS (↑k * x + ↑l * x_1) * J 0 x x_1 + ∑ x ∈ range 3, 2 * X (↑x + 1)) = ∑ _a, ∑ c, X c
  rw [sum_z7 X]; simp only [sum_range_succ, sum_range_zero, sum_const, card_univ, ZMod.card, nsmul_eq_mul]; norm_num
  --> ⊢ … + (2 * X 1 + 2 * X 2 + 2 * X 3) = X 0 + X 1 + X 2 + X 3 + X 4 + X 5 + X 6
  linarith [show X 6 = X 1 from Xn 1, show X 5 = X 2 from Xn 2, show X 4 = X 3 from Xn 3]
end
structure ER where
  (O R M : ℕ) (lab cj : ℕ → ℕ) (qa qb qp : ℕ → ℕ → ℕ) (C : ℕ → ℕ → ℝ) (I : ℕ → ℕ → ℕ → ℕ → ℕ → ℝ) (mr rp : ℕ → ℕ) (ri : ℕ → ℕ → ℕ)
namespace ER
variable (X : ER)
def Tp (p q i j k l : ℕ) : ℝ := if q ≤ p then eTu (X.I (ta (tri p q)) (tb (tri p q))) j k l else eTu (X.I (ta (tri q p)) (tb (tri q p))) l i j
def TF (q j p l u v : ℕ) : ℝ := if v ≤ u then X.Tp p (tri u v) ((q + 6 * j) % 7) j (6 * (q + l) % 7) l else X.Tp p (tri v u) ((q + 6 * j) % 7) j l (6 * (q + l) % 7)
def Q2 (q i j p : ℕ) : ℝ := ∑ u ∈ range X.R, X.C (X.qa (6 * q % 7) i) u * ∑ v ∈ range X.R, X.C (X.qb (6 * q % 7) i) v * X.TF q j p (X.lab (X.qb (6 * q % 7) i) % 7) u v
def Qs (q i j s t : ℕ) : ℝ := X.Q2 q i (if t ≤ s then j else (q + 6 * j) % 7) (X.rp (X.ri s t))
def Qf (q i j s t : ℕ) : ℝ := if X.rp (X.ri s t) = Numerics.trs s t then X.Qs q i j s t else
  if (X.lab (X.qa (6 * q % 7) i) + X.lab (X.qb (6 * q % 7) i)) % 2 = 0 then X.Qs q i j (X.mr s) (X.mr t) else -X.Qs q i j (X.mr s) (X.mr t)
def Q3 (q i c s : ℕ) : ℝ := ∑ t ∈ range X.R, X.C c t * X.Qf q i (X.lab c % 7) s t
def Q4 (q i j : ℕ) : ℝ := if (X.lab (X.qa q j) + X.lab (X.qb q j) + X.lab (X.qa (6 * q % 7) i) + X.lab (X.qb (6 * q % 7) i)) % 2 = 0 then ∑ s ∈ range X.R, X.C (X.qa q j) s * X.Q3 q i (X.qb q j) s else 0
def G (a c b d : ℕ) : ℝ := X.Q4 ((X.lab a + X.lab c) % 7) (X.qp b d) (X.qp a c)
def V (a b c d : ℕ) : ℝ := if (X.lab (X.cj a) + X.lab c) % 7 < 4 then X.G (X.cj a) c (X.cj b) d else X.G a (X.cj c) b (X.cj d)
def o (p : ℕ) := orb X.O X.R (X.lab p) (X.C p)
structure OK (Φ : ℝ → ℝ → ℝ) : Prop where
  tr : ∀ a < max (tri X.R 0) X.R, ∀ b < a + 1, ta (tri a b) = a ∧ tb (tri a b) = b ∧ (X.R ≤ a ∨ tri a b < tri X.R 0)
  y0 : ∀ s < X.R, Numerics.gy (X.O + s) = 0
  cj : ∀ a < X.M, X.lab a < 14 ∧ X.cj a < X.M ∧ X.cj (X.cj a) = a ∧ (X.lab a + X.lab (X.cj a)) % 14 = 0
  qp : ∀ a < X.M, ∀ b < X.M, (X.qa ((X.lab a + X.lab b) % 7) (X.qp a b) = a ∧ X.qb ((X.lab a + X.lab b) % 7) (X.qp a b) = b) ∨ (X.qa ((X.lab a + X.lab b) % 7) (X.qp a b) = b ∧ X.qb ((X.lab a + X.lab b) % 7) (X.qp a b) = a)
  cc : ∀ a < X.M, X.C (X.cj a) = X.C a
  I : ∀ p q c d e, X.I p q c d e = k4 Φ (OG (Numerics.rg (X.O + ta p) 0)) (OG (Numerics.rg (X.O + tb p) c)) (OG (Numerics.rg (X.O + ta q) d)) (OG (Numerics.rg (X.O + tb q) e))
  mr : ∀ s < X.R, X.mr s < X.R ∧ Numerics.gl (X.O + X.mr s) = Numerics.gl (X.O + s) ∧ Numerics.gx (X.O + X.mr s) = Numerics.gx (X.O + s) ∧ Numerics.gz (X.O + X.mr s) = -Numerics.gz (X.O + s) ∧
    ∀ t < X.R, X.rp (X.ri s t) = Numerics.trs s t ∨ X.rp (X.ri (X.mr s) (X.mr t)) = Numerics.trs (X.mr s) (X.mr t)
  lb : ∀ p < X.M, Lab (X.lab p) (X.o p)
variable {X} {Φ} (h : X.OK Φ)
include h
lemma OK.TF {s t u v} (hs : s < X.R) (ht : t ≤ s) (hu : u < X.R) (hv : v < X.R) (q j l : ℕ) (i k : ZMod 7) (e1 : i + j = q) (e2 : k + l = -q) :
    X.TF q j (tri s t) l u v = m4 Φ (ring7 i (GL' (X.O + s))) (ring7 j (GL' (X.O + t))) (ring7 k (GL' (X.O + u))) (ring7 l (GL' (X.O + v))) := by
  have mi : ∀ s < X.R, mir (GL' (X.O + s)) = GL' (X.O + s) := fun s hs => by simp [mir_gs, GL', h.y0 s hs]
  have T : ∀ {u v}, u < X.R → v ≤ u → ∀ (i j k l : ℕ), (i + j + k + l : ZMod 7) = 0 → X.Tp (tri s t) (tri u v) i j k l =
      m4 Φ (ring7 i (GL' (X.O + s))) (ring7 j (GL' (X.O + t))) (ring7 k (GL' (X.O + u))) (ring7 l (GL' (X.O + v))) := by
    intro u v hu hv i j k l e
    --> hu✝ : u✝ < X.R;  hv✝ : v✝ < X.R;  e1 : i✝ + ↑j✝ = ↑q;  e2 : k✝ + ↑l✝ = -↑q;  hv : v ≤ u;  i k : ℕ
    --> e : ↑i + ↑j + ↑k + ↑l = 0
    obtain ⟨a1, a2, a3⟩ := h.tr s (by omega) t (by omega)
    --> a1 : ta (tri s t) = s;  a2 : tb (tri s t) = t;  a3 : X.R ≤ s ∨ tri s t < tri X.R 0
    obtain ⟨b1, b2, b3⟩ := h.tr u (by omega) v (by omega)
    --> b1 : ta (tri u v) = u;  b2 : tb (tri u v) = v;  b3 : X.R ≤ u ∨ tri u v < tri X.R 0
    have I : ∀ p q, X.I p q = fun c d e : ℕ => k4 Φ (GL' (X.O + ta p)) (rot (em c) (GL' (X.O + tb p))) (rot (em d) (GL' (X.O + ta q))) (rot (em e) (GL' (X.O + tb q))) := fun p q => by
      --> e1 : i✝ + ↑j✝ = ↑q✝;  e2 : k✝ + ↑l✝ = -↑q✝;  p : ℕ
      --> ⊢ X.I p q = fun c d e => k4 Φ (GL' (X.O + ta p)) (rot (em ↑c) (GL' (X.O + tb p))) (rot (em ↑d) (GL' (X.O + ta q))) (rot (em ↑e) (GL' (X.O + tb q)))
      ext c d e; /-> c d e : ℕ  ⊢ X.I p q c d e = … -/ simp only [h.I, OG_rg, em_nat, Nat.cast_zero, mul_zero, rot0]
    unfold Tp; split_ifs with c
    --> c : tri u v ≤ tri s t
    --> ⊢ eTu (X.I (ta (tri (tri s t) (tri u v))) (tb (tri (tri s t) (tri u v)))) j k l = …
    · obtain ⟨c1, c2, -⟩ := h.tr (tri s t) (by omega) (tri u v) (by omega)
      --> c1 : ta (tri (tri s t) (tri u v)) = tri s t;  c2 : tb (tri (tri s t) (tri u v)) = tri u v
      rw [c1, c2, I, a1, a2, b1, b2]; /-> ⊢ eTu (fun c d e => k4 Φ (GL' (X.O + s)) (rot (em ↑c) (GL' (X.O + t))) (rot (em ↑d) (GL' (X.O + u))) (rot (em ↑e) (GL' (X.O + v)))) j k l = … -/ exact eTu_eq Φ (mi s hs) (mi t (by omega)) (mi u hu) (mi v (by omega)) _ _ _ _ e
    --> c : ¬tri u v ≤ tri s t
    --> ⊢ eTu (X.I (ta (tri (tri u v) (tri s t))) (tb (tri (tri u v) (tri s t)))) l i j = …
    · obtain ⟨c1, c2, -⟩ := h.tr (tri u v) (by omega) (tri s t) (by omega)
      --> c1 : ta (tri (tri u v) (tri s t)) = tri u v;  c2 : tb (tri (tri u v) (tri s t)) = tri s t
      rw [c1, c2, I, a1, a2, b1, b2, m4_sw]; /-> ⊢ eTu (fun c d e => k4 Φ (GL' (X.O + u)) (rot (em ↑c) (GL' (X.O + v))) (rot (em ↑d) (GL' (X.O + s))) (rot (em ↑e) (GL' (X.O + t)))) l i j = m4 Φ (ring7 (↑k) (GL' (X.O + u))) (ring7 (↑l) (GL' (X.O + v))) (ring7 (↑i) (GL' (X.O + s))) (ring7 (↑j) (GL' (X.O + t))) -/ exact eTu_eq Φ (mi u hu) (mi v (by omega)) (mi s hs) (mi t (by omega)) _ _ _ _ (by linear_combination e)
  have f1 : (((q + 6 * j) % 7 : ℕ) : ZMod 7) = i := by z7; /-> ⊢ ↑q + -↑j = i -/ linear_combination -e1
  have f2 : ((6 * (q + l) % 7 : ℕ) : ZMod 7) = k := by z7; /-> ⊢ -(↑q + ↑l) = k -/ linear_combination -e2
  unfold ER.TF; split_ifs with c
  --> c : v ≤ u  ⊢ X.Tp (tri s t) (tri u v) ((q + 6 * j) % 7) j (6 * (q + l) % 7) l = …
  · rw [T hu c, f1, f2]; rw [f1, f2]; /-> ⊢ i + ↑j + k + ↑l = 0 -/ linear_combination e1 + e2
  --> c : ¬v ≤ u  ⊢ X.Tp (tri s t) (tri v u) ((q + 6 * j) % 7) j l (6 * (q + l) % 7) = …
  · rw [T hv (by omega), f1, f2, m4_34]; rw [f1, f2]; /-> ⊢ i + ↑j + ↑l + k = 0 -/ linear_combination e1 + e2
lemma OK.G {a c b d} (ha : a < X.M) (hc : c < X.M) (hb : b < X.M) (hd : d < X.M) (e : (X.lab a + X.lab c + X.lab b + X.lab d) % 14 = 0) : X.G a c b d = m4 Φ (X.o a) (X.o c) (X.o b) (X.o d) := by
  have Q : ∀ {q i j a c b d}, b < X.M → d < X.M → X.qa q j = a ∧ X.qb q j = c → X.qa (6 * q % 7) i = b ∧ X.qb (6 * q % 7) i = d → (X.lab a + X.lab c) % 7 = q → (X.lab a + X.lab c + X.lab b + X.lab d) % 14 = 0 →
      X.Q4 q i j = m4 Φ (X.o a) (X.o c) (X.o b) (X.o d) := by
    intro q i j a c b d hb hd ⟨a1, a2⟩ ⟨b1, b2⟩ e1 e2
    --> ha : a✝ < X.M;  hc : c✝ < X.M;  hb✝ : b✝ < X.M;  hd✝ : d✝ < X.M
    --> e : (X.lab a✝ + X.lab c✝ + X.lab b✝ + X.lab d✝) % 14 = 0;  q i j : ℕ;  a1 : X.qa q j = a
    --> a2 : X.qb q j = c;  b1 : X.qa (6 * q % 7) i = b;  b2 : X.qb (6 * q % 7) i = d
    --> e1 : (X.lab a + X.lab c) % 7 = q;  e2 : (X.lab a + X.lab c + X.lab b + X.lab d) % 14 = 0
    have f1 : (X.lab a + X.lab c : ZMod 7) = q := by rw [← e1]; /-> ⊢ ↑(X.lab a) + ↑(X.lab c) = ↑((X.lab a + X.lab c) % 7) -/ z7
    have f2 : (X.lab b + X.lab d : ZMod 7) = -q := by
      have := congrArg (Nat.cast (R := ZMod 7)) (show (X.lab b + X.lab d) % 7 = 6 * q % 7 by omega); z7 at this; /-> this : ↑(X.lab b) + ↑(X.lab d) = -↑q -/ exact this
    rw [Q4, a1, a2, b1, b2, if_pos (by omega), o, orb, m4_1]; refine rc fun s hs => congrArg _ ?_
    --> s : ℕ;  hs : s < X.R
    --> ⊢ X.Q3 q i c s = m4 Φ (ring7 (↑(X.lab a)) (GL' (X.O + s))) (X.o c) (X.o b) (X.o d)
    rw [o, orb, m4_2]; refine rc fun t ht => congrArg _ ?_
    --> t : ℕ;  ht : t < X.R
    --> ⊢ X.Qf q i (X.lab c % 7) s t = m4 Φ … (ring7 (↑(X.lab c)) (GL' (X.O + t))) (X.o b) (X.o d)
    have S : ∀ {s t}, s < X.R → t < X.R → X.rp (X.ri s t) = Numerics.trs s t → X.Qs q i (X.lab c % 7) s t = m4 Φ (ring7 (X.lab a) (GL' (X.O + s))) (ring7 (X.lab c) (GL' (X.O + t))) (X.o b) (X.o d) := fun {s t} hs ht e => by
      --> hs✝ : s✝ < X.R;  ht✝ : t✝ < X.R;  e : X.rp (X.ri s t) = Numerics.trs s t
      --> ⊢ X.Qs q i (X.lab c % 7) s t = …
      rw [Qs, e, Numerics.trs, Q2, b1, b2, o, orb, m4_3]; refine rc fun u hu => congrArg _ ?_
      --> u : ℕ;  hu : u < X.R
      --> ⊢ ∑ v ∈ range X.R, X.C d v * X.TF q (if t ≤ s then X.lab c % 7 else (q + 6 * (X.lab c % 7)) % 7) (if t ≤ s then tri s t else tri t s) (X.lab d % 7) u v = m4 Φ … … (ring7 (↑(X.lab b)) (GL' (X.O + u))) (X.o d)
      rw [o, orb, m4_4]; refine rc fun v hv => congrArg _ ?_
      --> v : ℕ;  hv : v < X.R  ⊢ … = m4 Φ … … … (ring7 (↑(X.lab d)) (GL' (X.O + v)))
      split_ifs with k
      --> k : t ≤ s  ⊢ X.TF q (X.lab c % 7) (tri s t) (X.lab d % 7) u v = …
      · rw [h.TF hs k hu hv _ _ _ (X.lab a) (X.lab b) (by z7; exact f1) (by z7; exact f2)]; /-> ⊢ m4 Φ … (ring7 (↑(X.lab c % 7)) (GL' (X.O + t))) … (ring7 (↑(X.lab d % 7)) (GL' (X.O + v))) = m4 Φ (ring7 (↑(X.lab a)) (GL' (X.O + s))) (ring7 (↑(X.lab c)) (GL' (X.O + t))) (ring7 (↑(X.lab b)) (GL' (X.O + u))) … -/ z7
      --> k : ¬t ≤ s  ⊢ X.TF q ((q + 6 * (X.lab c % 7)) % 7) (tri t s) (X.lab d % 7) u v = …
      · rw [h.TF ht (by omega) hu hv _ _ _ (X.lab c) (X.lab b) (by z7; ring) (by z7; exact f2), m4_12]; z7; /-> ⊢ m4 Φ (ring7 (↑q + -↑(X.lab c)) (GL' (X.O + s))) … … … = m4 Φ (ring7 (↑(X.lab a)) (GL' (X.O + s))) (ring7 (↑(X.lab c)) (GL' (X.O + t))) (ring7 (↑(X.lab b)) (GL' (X.O + u))) (ring7 (↑(X.lab d)) (GL' (X.O + v))) -/ rw [← f1, add_neg_cancel_right]
    by_cases k : X.rp (X.ri s t) = Numerics.trs s t
    --> k : X.rp (X.ri s t) = Numerics.trs s t
    · rw [Qf, if_pos k, S hs ht k]
    --> k : ¬X.rp (X.ri s t) = Numerics.trs s t
    have m : ∀ {s}, s < X.R → ∀ k f, ev f (ring7 k (GL' (X.O + X.mr s))) = ev (fun g => f (rot 7 g)) (ring7 k (GL' (X.O + s))) := fun {s} hs k f => by
      --> hs✝ : s✝ < X.R;  k✝ : ¬X.rp (X.ri s✝ t) = Numerics.trs s✝ t;  k : ZMod 7;  f : Gs → ℂ
      --> ⊢ (ev f) (ring7 k (GL' (X.O + X.mr s))) = (ev fun g => f (rot 7 g)) (ring7 k (GL' (X.O + s)))
      obtain ⟨m0, m1, m2, m3, -⟩ := h.mr s hs
      --> m0 : X.mr s < X.R;  m1 : Numerics.gl (X.O + X.mr s) = Numerics.gl (X.O + s)
      --> m2 : Numerics.gx (X.O + X.mr s) = Numerics.gx (X.O + s)
      --> m3 : Numerics.gz (X.O + X.mr s) = -Numerics.gz (X.O + s)
      rw [show GL' (X.O + X.mr s) = rot 7 (GL' (X.O + s)) by simp [rot7, GL', m1, m2, m3, h.y0 s hs, h.y0 _ m0]]; /-> ⊢ (ev f) (ring7 k (rot 7 (GL' (X.O + s)))) = (ev fun g => f (rot 7 g)) (ring7 k (GL' (X.O + s))) -/ simp only [ev_ring, rot_rot, add_comm]
    have r : ∀ x y z w, k4 Φ (rot 7 x) (rot 7 y) z w = k4 Φ x y (rot 7 z) (rot 7 w) := fun x y z w => by rw [← k4_rot Φ 7]; /-> x y z w : Gs  ⊢ k4 Φ (rot 7 (rot 7 x)) (rot 7 (rot 7 y)) (rot 7 z) (rot 7 w) = k4 Φ x y (rot 7 z) (rot 7 w) -/ simp only [rot_rot, show (7 + 7 : ZMod 14) = 0 from rfl, rot0]
    have sg : ∀ k : ℕ, ch (-(k * 7)) = if k % 2 = 0 then 1 else -1 := fun k => by
      --> k : ℕ  ⊢ ch (-(↑k * 7)) = if k % 2 = 0 then 1 else -1
      rw [ch_neg, show (k * 7 : ZMod 14) = (k % 2 * 7 : ℕ) by exact_mod_cast (ZMod.natCast_eq_natCast_iff' (k * 7) (k % 2 * 7) 14).2 (by omega)]
      --> ⊢ (starRingEnd ℂ) (ch ↑(k % 2 * 7)) = if k % 2 = 0 then 1 else -1
      rcases Nat.mod_two_eq_zero_or_one k with e | e <;> simp [e, ch_7]
    rw [Qf, if_neg k, b1, b2, S (h.mr s hs).1 (h.mr t ht).1 (((h.mr s hs).2.2.2.2 t ht).resolve_left k)]
    --> ⊢ (if (X.lab b + X.lab d) % 2 = 0 then m4 Φ (ring7 (↑(X.lab a)) (GL' (X.O + X.mr s))) (ring7 (↑(X.lab c)) (GL' (X.O + X.mr t))) (X.o b) (X.o d) else -m4 Φ (ring7 (↑(X.lab a)) (GL' (X.O + X.mr s))) (ring7 (↑(X.lab c)) (GL' (X.O + X.mr t))) (X.o b) (X.o d)) = …
    simp only [m4, m hs, m ht, r, fun x y z => (h.lb d hd).1 (fun w => k4 Φ x y z w) 7, ev_cmul, fun x y => (h.lb b hb).1 (fun z => ev (fun w => k4 Φ x y z w) (X.o d)) 7]
    rw [sg, sg]; split_ifs <;> first | omega | simp
  have p := h.qp b hb d hd
  --> p : X.qa ((X.lab b + X.lab d) % 7) (X.qp b d) = b ∧ X.qb ((X.lab b + X.lab d) % 7) (X.qp b d) = d ∨ X.qa ((X.lab b + X.lab d) % 7) (X.qp b d) = d ∧ X.qb ((X.lab b + X.lab d) % 7) (X.qp b d) = b
  rw [show (X.lab b + X.lab d) % 7 = 6 * ((X.lab a + X.lab c) % 7) % 7 by omega] at p
  --> p : X.qa (6 * ((X.lab a + X.lab c) % 7) % 7) (X.qp b d) = b ∧ X.qb (6 * ((X.lab a + X.lab c) % 7) % 7) (X.qp b d) = d ∨ X.qa (6 * ((X.lab a + X.lab c) % 7) % 7) (X.qp b d) = d ∧ X.qb (6 * ((X.lab a + X.lab c) % 7) % 7) (X.qp b d) = b
  rcases h.qp a ha c hc with x | x <;> rcases p with y | y <;> rw [ER.G, Q ?_ ?_ x y (by omega) (by omega)] <;> try assumption
  --> x : X.qa ((X.lab a + X.lab c) % 7) (X.qp a c) = a ∧ X.qb ((X.lab a + X.lab c) % 7) (X.qp a c) = c
  --> y : X.qa (6 * ((X.lab a + X.lab c) % 7) % 7) (X.qp b d) = d ∧ X.qb (6 * ((X.lab a + X.lab c) % 7) % 7) (X.qp b d) = b
  --> ⊢ m4 Φ (X.o a) (X.o c) (X.o d) (X.o b) = m4 Φ (X.o a) (X.o c) (X.o b) (X.o d)
  exacts [m4_34 .., m4_12 .., (m4_12 ..).trans (m4_34 ..)]
lemma OK.lcj {a} (ha : a < X.M) : (X.lab (X.cj a) : ZMod 7) = -X.lab a := by
  have := h.cj a ha
  --> this : X.lab a < 14 ∧ X.cj a < X.M ∧ X.cj (X.cj a) = a ∧ (X.lab a + X.lab (X.cj a)) % 14 = 0
  have := congrArg (Nat.cast (R := ZMod 7)) (show X.lab (X.cj a) % 7 = 6 * X.lab a % 7 by omega); z7 at this; /-> this : ↑(X.lab (X.cj a)) = -↑(X.lab a) -/ exact this
lemma OK.conj {a} (ha : a < X.M) (f) : conj (ev f (X.o a)) = ev (fun g => conj (f g)) (X.o (X.cj a)) := by rw [o, o, conj_orb, h.cc a ha, h.lcj ha]
lemma OK.m4c {a c b d} (ha : a < X.M) (hc : c < X.M) (hb : b < X.M) (hd : d < X.M) : m4 Φ (X.o a) (X.o c) (X.o b) (X.o d) = m4 Φ (X.o (X.cj a)) (X.o (X.cj c)) (X.o (X.cj b)) (X.o (X.cj d)) := by
  rw [m4, ← Complex.conj_re]; /-> ⊢ ((starRingEnd ℂ) ((ev fun a => (ev fun b_1 => (ev fun c => (ev fun d => ↑(k4 Φ a b_1 c d)) (X.o d)) (X.o b)) (X.o c)) (X.o a))).re = … -/ simp only [h.conj ha, h.conj hb, h.conj hc, h.conj hd, Complex.conj_ofReal, m4]
lemma OK.V {a b c d} (ha : a < X.M) (hb : b < X.M) (hc : c < X.M) (hd : d < X.M) (e : (X.lab a + X.lab b) % 14 = (X.lab c + X.lab d) % 14) :
    X.V a b c d = m4 Φ (X.o (X.cj a)) (X.o c) (X.o (X.cj b)) (X.o d) := by
  obtain ⟨-, a1, a2, a3⟩ := h.cj a ha; obtain ⟨-, b1, b2, b3⟩ := h.cj b hb; obtain ⟨-, c1, c2, c3⟩ := h.cj c hc; obtain ⟨-, d1, d2, d3⟩ := h.cj d hd
  --> a1 : X.cj a < X.M;  a2 : X.cj (X.cj a) = a;  a3 : (X.lab a + X.lab (X.cj a)) % 14 = 0
  --> b1 : X.cj b < X.M;  b2 : X.cj (X.cj b) = b;  b3 : (X.lab b + X.lab (X.cj b)) % 14 = 0
  --> c1 : X.cj c < X.M;  c2 : X.cj (X.cj c) = c;  c3 : (X.lab c + X.lab (X.cj c)) % 14 = 0
  --> d1 : X.cj d < X.M;  d2 : X.cj (X.cj d) = d;  d3 : (X.lab d + X.lab (X.cj d)) % 14 = 0
  unfold ER.V; split_ifs
  --> h✝ : (X.lab (X.cj a) + X.lab c) % 7 < 4
  --> ⊢ X.G (X.cj a) c (X.cj b) d = m4 Φ (X.o (X.cj a)) (X.o c) (X.o (X.cj b)) (X.o d)
  · exact h.G a1 hc b1 hd (by omega)
  --> h✝ : ¬(X.lab (X.cj a) + X.lab c) % 7 < 4
  --> ⊢ X.G a (X.cj c) b (X.cj d) = m4 Φ (X.o (X.cj a)) (X.o c) (X.o (X.cj b)) (X.o d)
  · rw [h.G ha c1 hb d1 (by omega), h.m4c ha c1 hb d1, c2, d2]
end ER

lemma rs_ring (I : Gs → Gs → ℝ) (k : ℕ) (g h) : rs I (ring7 k g) (ring7 k h) = ∑ d ∈ range 7, ∑ e ∈ range 7, c7 (k * (6 * d + e) % 7) * I (rot (8 * (d : ZMod 14)) g) (rot (8 * (e : ZMod 14)) h) := by
  rw [sum_comm]; simp only [rs, ses, fn, ev_ring, map_sum, mul_sum, Complex.re_sum, sum_z7, em_nat]
  --> ⊢ ∑ x ∈ range 7, ∑ i ∈ range 7, (p7 (↑k * ↑x) * (starRingEnd ℂ) (p7 (↑k * ↑i) * ↑(I (rot (8 * ↑i) g) (rot (8 * ↑x) h)))).re = ∑ y ∈ range 7, ∑ x ∈ range 7, c7 (k * (6 * x + y) % 7) * I (rot (8 * ↑x) g) (rot (8 * ↑y) h)
  refine rc fun e _ => rc fun d _ => ?_
  --> e : ℕ;  x✝¹ : e < 7;  d : ℕ;  x✝ : d < 7
  --> ⊢ (p7 (↑k * ↑e) * (starRingEnd ℂ) (p7 (↑k * ↑d) * ↑(I (rot (8 * ↑d) g) (rot (8 * ↑e) h)))).re = c7 (k * (6 * d + e) % 7) * I (rot (8 * ↑d) g) (rot (8 * ↑e) h)
  rw [map_mul, ← p7_neg, ← mul_assoc, ← p7_add, Complex.conj_ofReal, Complex.re_mul_ofReal]; z7; congr 3; /-> ⊢ ↑k * ↑e + -(↑k * ↑d) = ↑k * (-↑d + ↑e) -/ ring
def shl (k O F : ℕ) (c : ℕ → ℝ) := CB k O F fun i => if i % 2 = 0 then c (i / 2) else 0
lemma shl_eq {k O F R : ℕ} (hk : k < 14) (c : ℕ → ℝ) (r1 : F ≤ R) (r2 : R ≤ 2 * F) (y0 : ∀ s < R, Numerics.gy (O + s) = 0)
    (r3 : ∀ s < F, if F + s < R then Numerics.gl (O + (F + s)) = Numerics.gl (O + s) ∧ Numerics.gx (O + (F + s)) = Numerics.gx (O + s) ∧ Numerics.gz (O + (F + s)) = -Numerics.gz (O + s) else Numerics.gz (O + s) = 0) :
    xt k (shl (Numerics.k8 k) O F c) = orb O R k fun s => if s < F then 2 * c s * (if F + s < R then 1 else 1 + (-1) ^ k) else 2 * c (s - F) * (-1) ^ k := ev_ext fun a => by
  --> ⊢ (ev a) (xt k (shl (Numerics.k8 k) O F c)) = (ev a) (orb O R ↑k fun s => if s < F then 2 * c s * if F + s < R then 1 else 1 + (-1) ^ k else 2 * c (s - F) * (-1) ^ k)
  obtain ⟨r, rfl⟩ := Nat.exists_eq_add_of_le r1
  --> r : ℕ;  r1 : F ≤ F + r;  r2 : F + r ≤ 2 * F;  y0 : ∀ s < F + r, Numerics.gy (O + s) = 0
  --> r3 : ∀ s < F, if F + s < F + r then … else Numerics.gz (O + s) = 0
  --> ⊢ … = (ev a) (orb O (F + r) ↑k fun s => if s < F then 2 * c s * if F + s < F + r then 1 else 1 + (-1) ^ k else 2 * c (s - F) * (-1) ^ k)
  have E : ∀ (k : ℕ) (g : Gs), mir g = g → ev a (EE k g 0) = 2 * ev a (ring7 k g) + 2 * (-1) ^ k * ev a (ring7 k (rot 7 g)) := fun k g h => by
    --> hk : k✝ < 14;  g : Gs;  h : mir g = g
    --> ⊢ (ev a) (EE (↑k) g 0) = 2 * (ev a) (ring7 (↑k) g) + 2 * (-1) ^ k * (ev a) (ring7 (↑k) (rot 7 g))
    have a1 : ∀ d, ch (k * em d) = p7 (k * d) := fun d => by rw [p7, ← ZMod.natCast_zmod_val d, ← Nat.cast_mul, em_nat, em_nat, Nat.cast_mul, mul_left_comm]
    have a2 : ch (k * 7) = (-1) ^ k := by clear a1; induction k with | zero => simp | succ k ih => rw [Nat.cast_succ, add_mul, ch_add, ih, one_mul, ch_7, pow_succ]
    rw [ev_EE, sum_em]; simp only [ev_ring, mul_sum, ← sum_add_distrib, h, mul_add (k : ZMod 14), ch_add, a1, a2, ← rot_rot, uu, if_true, map_one]
    --> ⊢ ∑ x, (p7 (↑k * x) * (1 * a (rot (em x) g) + 1 * a (rot (em x) g)) + p7 (↑k * x) * (-1) ^ k * (1 * a (rot (em x) (rot 7 g)) + 1 * a (rot (em x) (rot 7 g)))) = ∑ x, (2 * (p7 (↑k * x) * a (rot (em x) g)) + 2 * (-1) ^ k * (p7 (↑k * x) * a (rot (em x) (rot 7 g))))
    exact sum_congr rfl fun _ _ => by ring
  rw [orb, shl, xt_CB hk, CB_lc, ev_lc, ev_lc, sum2, sum_range_add, ← sum_lt (show r ≤ F by omega), ← sum_add_distrib]
  refine rc fun s hs => ?_
  --> s : ℕ;  hs : s < F  ⊢ (long)
  have y := y0 s (by omega)
  --> y : Numerics.gy (O + s) = 0  ⊢ (long)
  simp only [Numerics.xs, show (2 * s + 1) % 2 = 1 by omega, show 2 * s % 2 = 0 by omega, show 2 * s / 2 = s by omega, hs]
  rw [E _ _ (by simp [mir_gs, GL', y])]
  have t := r3 s hs
  --> t : if F + s < F + r then Numerics.gl (O + (F + s)) = Numerics.gl (O + s) ∧ Numerics.gx (O + (F + s)) = Numerics.gx (O + s) ∧ Numerics.gz (O + (F + s)) = -Numerics.gz (O + s) else Numerics.gz (O + s) = 0
  --> ⊢ (long)
  by_cases c : s < r
  --> c : s < r  ⊢ (long)
  · rw [if_pos (by omega)] at t
    --> t : Numerics.gl (O + (F + s)) = Numerics.gl (O + s) ∧ Numerics.gx (O + (F + s)) = Numerics.gx (O + s) ∧ Numerics.gz (O + (F + s)) = -Numerics.gz (O + s)
    --> ⊢ (long)
    rw [show rot 7 (GL' (O + s)) = GL' (O + (F + s)) by simp [rot7, GL', t, y, y0 (F + s) (by omega)]]; simp [c]; /-> ⊢ ↑(c✝ s) * (2 * (ev a) (ring7 (↑k) (GL' (O + s))) + 2 * (-1) ^ k * (ev a) (ring7 (↑k) (GL' (O + (F + s))))) = 2 * ↑(c✝ s) * (ev a) (ring7 (↑k) (GL' (O + s))) + 2 * ↑(c✝ s) * (-1) ^ k * (ev a) (ring7 (↑k) (GL' (O + (F + s)))) -/ ring
  --> c : ¬s < r  ⊢ (long)
  · rw [if_neg (by omega)] at t
    --> t : Numerics.gz (O + s) = 0  ⊢ (long)
    rw [show rot 7 (GL' (O + s)) = GL' (O + s) by simp [rot7, GL', t]]; simp [c]; /-> ⊢ ↑(c✝ s) * (2 * (ev a) (ring7 (↑k) (GL' (O + s))) + 2 * (-1) ^ k * (ev a) (ring7 (↑k) (GL' (O + s)))) = 2 * ↑(c✝ s) * (1 + (-1) ^ k) * (ev a) (ring7 (↑k) (GL' (O + s))) -/ ring

variable {M : ℕ}
lemma sort2 {f : ℕ → ℕ → ℝ} (h : ∀ a < M, ∀ b < M, f b a = f a b) (z : ∀ a < M, f a a = 0) : S2 M f = 2 * S2 M fun a b => if b < a then f a b else 0 := by
  rw [two_mul]; nth_rw 3 [S2w]; simp only [S2, ← sum_add_distrib]; refine rc fun a ha => rc fun b hb => ?_
  --> a : ℕ;  ha : a < M;  b : ℕ;  hb : b < M
  --> ⊢ f a b = (if b < a then f a b else 0) + if a < b then f b a else 0
  rcases lt_trichotomy a b with c | rfl | c
  --> c : a < b
  · simp [c, c.not_gt, h a ha b hb]
  --> hb : a < M  ⊢ f a a = (if a < a then f a a else 0) + if a < a then f a a else 0
  · simp [z a ha]
  --> c : b < a
  · simp [c, c.not_gt]
lemma sort3 {f : ℕ → ℕ → ℕ → ℝ} (h1 : ∀ a < M, ∀ b < M, ∀ c < M, f b a c = f a b c) (h2 : ∀ a < M, ∀ b < M, ∀ c < M, f a c b = f a b c) (z : ∀ a < M, ∀ c < M, f a a c = 0) :
    S3 M f = 6 * S3 M fun a b c => if b < a ∧ c < b then f a b c else 0 := by
  let T := fun w : ℕ → ℕ → ℕ → ℕ => S3 M fun a b c => w a b c * f a b c
  have t1 : ∀ w, T w = T fun a b c => w b a c := fun w => Eq.trans sum_comm (S3c fun a ha b hb c hc => congrArg _ (h1 a ha b hb c hc))
  have t2 : ∀ w, T w = T fun a b c => w a c b := fun w => Eq.trans (rc fun _ _ => sum_comm) (S3c fun a ha b hb c hc => congrArg _ (h2 a ha b hb c hc))
  let w := fun a b c : ℕ => if b < a ∧ c < b then 1 else 0
  have e : S3 M f = T w + T (fun a b c => w b a c) + T (fun a b c => w a c b) + T (fun a b c => w c a b) + T (fun a b c => w b c a) + T fun a b c => w c b a := by
    simp only [T, S3, ← sum_add_distrib, ← add_mul, ← Nat.cast_add]; refine rc fun a ha => rc fun b hb => rc fun c hc => ?_
    --> a : ℕ;  ha : a < M;  b : ℕ;  hb : b < M;  c : ℕ;  hc : c < M
    --> ⊢ f a b c = ↑(w a b c + w b a c + w a c b + w c a b + w b c a + w c b a) * f a b c
    by_cases d : a = b ∨ a = c ∨ b = c
    --> d : a = b ∨ a = c ∨ b = c
    · have : f a b c = 0 := by
        rcases d with rfl | rfl | rfl
        --> hb : a < M  ⊢ f a a c = 0
        · exact z a ha c hc
        --> hc : a < M  ⊢ f a b a = 0
        · rw [h2 a ha a ha b hb, z a ha b hb]
        --> hc : b < M  ⊢ f a b b = 0
        · rw [h1 b hb a ha b hb, h2 b hb b hb a ha, z b hb a ha]
      simp only [this, mul_zero]
    --> d : ¬(a = b ∨ a = c ∨ b = c)
    · rw [show w a b c + w b a c + w a c b + w c a b + w b c a + w c b a = 1 by simp only [w]; split_ifs <;> omega]; /-> ⊢ f a b c = ↑1 * f a b c -/ simp
  have e2 : T w = S3 M fun a b c => if b < a ∧ c < b then f a b c else 0 := by simp [T, w]
  linarith [t1 w, t2 w, t2 fun a b c => w b a c, t1 fun a b c => w a c b, t1 fun a b c => w c a b]
def psiG (r : T5 ℝ) : T5 ℝ := fun a b c d e =>
  (r a b c d e - r a b c e d) - (r b a c d e - r b a c e d) + (r b c a d e - r b c a e d) - (r c b a d e - r c b a e d) + (r c a b d e - r c a b e d) - (r a c b d e - r a c b e d)
lemma psiG_anti (r) : Anti (psiG r) := by constructor <;> intros <;> unfold psiG <;> ring
def slc {A : Type} (ψ : T5 A) (t x y z a b : ℕ) : A := if t = 0 then ψ a b x y z else if t = 1 then ψ a x y b z else ψ x y z a b
structure Sp where
  (M B : ℕ) (lab wt : ℕ → ℕ) (pa pb pos ln : ℕ → ℕ → ℕ → ℕ) (np : ℕ → ℕ → ℕ) (co : T5 ℝ)
namespace Sp
variable (X : Sp)
def g2 (a b : ℕ) := (X.lab a + X.lab b) % 14
def g3 (x y z : ℕ) := (8 + 13 * (X.lab x + X.lab y + X.lab z)) % 14
def w3 (x y z : ℕ) := X.wt x + X.wt y + X.wt z
def len (t x y z : ℕ) := if X.w3 x y z ≤ X.B then X.ln t (X.g3 x y z) (X.w3 x y z) else 0
def raw : T5 ℝ := fun a b c d e => if b < a ∧ c < b ∧ e < d ∧ X.g2 d e = X.g3 a b c ∧ X.w3 a b c + X.wt d + X.wt e ≤ X.B then X.co a b c d e else 0
def psi := psiG X.raw
lemma psi0 {a b c d e} (h : (X.lab a + X.lab b + X.lab c + X.lab d + X.lab e) % 14 ≠ 8 ∨ X.B < X.wt a + X.wt b + X.wt c + X.wt d + X.wt e) : X.psi a b c d e = 0 := by
  have : ∀ a' b' c' d' e', X.lab a' + X.lab b' + X.lab c' + X.lab d' + X.lab e' = X.lab a + X.lab b + X.lab c + X.lab d + X.lab e →
      X.wt a' + X.wt b' + X.wt c' + X.wt d' + X.wt e' = X.wt a + X.wt b + X.wt c + X.wt d + X.wt e → X.raw a' b' c' d' e' = 0 := fun _ _ _ _ _ p q => if_neg (by unfold g2 g3 w3; /-> p : X.lab x✝⁴ + X.lab x✝³ + X.lab x✝² + X.lab x✝¹ + X.lab x✝ = X.lab a + X.lab b + X.lab c + X.lab d + X.lab e;  q : X.wt x✝⁴ + X.wt x✝³ + X.wt x✝² + X.wt x✝¹ + X.wt x✝ = X.wt a + X.wt b + X.wt c + X.wt d + X.wt e  ⊢ ¬(x✝³ < x✝⁴ ∧ x✝² < x✝³ ∧ x✝ < x✝¹ ∧ (X.lab x✝¹ + X.lab x✝) % 14 = (8 + 13 * (X.lab x✝⁴ + X.lab x✝³ + X.lab x✝²)) % 14 ∧ X.wt x✝⁴ + X.wt x✝³ + X.wt x✝² + X.wt x✝¹ + X.wt x✝ ≤ X.B) -/ omega)
  simp (disch := ring) only [psi, psiG, this]; /-> ⊢ 0 - 0 - (0 - 0) + (0 - 0) - (0 - 0) + (0 - 0) - (0 - 0) = 0 -/ ring
structure OK : Prop where
  e1 : ∀ t < 2, ∀ a < X.M, ∀ b < X.M, (t = 0 ∧ a ≤ b) ∨ (X.pos t a b < X.np t (X.g2 a b) ∧ X.pa t (X.g2 a b) (X.pos t a b) = a ∧ X.pb t (X.g2 a b) (X.pos t a b) = b ∧
    ∀ v < X.B + 1, X.B < v + X.wt a + X.wt b ∨ X.pos t a b < X.ln t (X.g2 a b) v)
  e2 : ∀ t < 2, ∀ g < 14, ∀ i < X.np t g, X.pa t g i < X.M ∧ X.pb t g i < X.M ∧ (t = 1 ∨ X.pb t g i < X.pa t g i) ∧ X.g2 (X.pa t g i) (X.pb t g i) = g ∧ X.pos t (X.pa t g i) (X.pb t g i) = i
  e3 : ∀ t < 2, ∀ g < 14, ∀ v < X.B + 1, X.ln t g v ≤ X.np t g
lemma g3_lt (x y z) : X.g3 x y z < 14 := Nat.mod_lt _ (by norm_num)
lemma g2_lt (x y) : X.g2 x y < 14 := Nat.mod_lt _ (by norm_num)
variable {X} (h : X.OK)
include h
lemma OK.pre {t g n} (ht : t < 2) (hg : g < 14) (hn : n ≤ X.np t g) (f : ℕ → ℕ → ℝ)
    (z : ∀ a < X.M, ∀ b < X.M, t = 1 ∨ b < a → f a b ≠ 0 → X.g2 a b = g ∧ (X.pos t a b < X.np t g → X.pos t a b < n)) :
    S2 X.M (fun a b => if t = 1 ∨ b < a then f a b else 0) = ∑ i ∈ range n, f (X.pa t g i) (X.pb t g i) := by
  rw [S2, ← sum_product']; symm
  --> ⊢ … = ∑ x ∈ range X.M ×ˢ range X.M, if t = 1 ∨ x.2 < x.1 then f x.1 x.2 else 0
  have E := fun i (hi : i ∈ range n) => h.e2 t ht g hg i ((mem_range.1 hi).trans_le hn)
  --> E : ∀ i ∈ range n, X.pa t g i < X.M ∧ X.pb t g i < X.M ∧ (t = 1 ∨ X.pb t g i < X.pa t g i) ∧ X.g2 (X.pa t g i) (X.pb t g i) = g ∧ X.pos t (X.pa t g i) (X.pb t g i) = i
  refine sum_of_injOn (fun i => (X.pa t g i, X.pb t g i)) (fun i hi j hj e => ?_) (fun i hi => by simpa using ⟨(E i hi).1, (E i hi).2.1⟩) (fun ⟨a, b⟩ hp np => ?_) fun i hi => (if_pos (E i hi).2.2.1).symm
  --> i : ℕ;  hi : i ∈ ↑(range n);  j : ℕ;  hj : j ∈ ↑(range n)
  --> e : (fun i => (X.pa t g i, X.pb t g i)) i = (fun i => (X.pa t g i, X.pb t g i)) j  ⊢ i = j
  · rw [← (E i hi).2.2.2.2, (Prod.mk.inj e).1, (Prod.mk.inj e).2, (E j hj).2.2.2.2]
  --> x✝ : ℕ × ℕ;  a b : ℕ;  hp : (a, b) ∈ range X.M ×ˢ range X.M
  --> np : (a, b) ∉ (fun i => (X.pa t g i, X.pb t g i)) '' ↑(range n)
  --> ⊢ (if t = 1 ∨ (a, b).2 < (a, b).1 then f (a, b).1 (a, b).2 else 0) = 0
  · simp only [mem_product, mem_range] at hp
    --> hp : a < X.M ∧ b < X.M
    refine ite_eq_right_iff.2 fun c => by_contra fun ne => np ?_
    --> c : t = 1 ∨ (a, b).2 < (a, b).1;  ne : ¬f (a, b).1 (a, b).2 = 0
    --> ⊢ (a, b) ∈ (fun i => (X.pa t g i, X.pb t g i)) '' ↑(range n)
    obtain ⟨rfl, k⟩ := z a hp.1 b hp.2 c ne
    --> hg : X.g2 a b < 14;  hn : n ≤ X.np t (X.g2 a b)
    --> z : ∀ a_1 < X.M, ∀ b_1 < X.M, t = 1 ∨ b_1 < a_1 → f a_1 b_1 ≠ 0 → X.g2 a_1 b_1 = X.g2 a b ∧ (X.pos t a_1 b_1 < X.np t (X.g2 a b) → X.pos t a_1 b_1 < n)
    --> E : ∀ i ∈ range n, X.pa t (X.g2 a b) i < X.M ∧ X.pb t (X.g2 a b) i < X.M ∧ (t = 1 ∨ X.pb t (X.g2 a b) i < X.pa t (X.g2 a b) i) ∧ X.g2 (X.pa t (X.g2 a b) i) (X.pb t (X.g2 a b) i) = X.g2 a b ∧ X.pos t (X.pa t (X.g2 a b) i) (X.pb t (X.g2 a b) i) = i
    --> np : (a, b) ∉ (fun i => (X.pa t (X.g2 a b) i, X.pb t (X.g2 a b) i)) '' ↑(range n)
    --> k : X.pos t a b < X.np t (X.g2 a b) → X.pos t a b < n
    --> ⊢ (a, b) ∈ (fun i => (X.pa t (X.g2 a b) i, X.pb t (X.g2 a b) i)) '' ↑(range n)
    obtain ⟨p, q, r, -⟩ := (h.e1 t ht a hp.1 b hp.2).resolve_left (by omega)
    --> p : X.pos t a b < X.np t (X.g2 a b);  q : X.pa t (X.g2 a b) (X.pos t a b) = a
    --> r : X.pb t (X.g2 a b) (X.pos t a b) = b
    exact ⟨_, mem_range.2 (k p), Prod.ext q r⟩
lemma OK.all {g} (hg : g < 14) (f : ℕ → ℕ → ℝ) (z : ∀ a < X.M, ∀ b < X.M, X.g2 a b ≠ g → f a b = 0) : S2 X.M f = ∑ i ∈ range (X.np 1 g), f (X.pa 1 g i) (X.pb 1 g i) := by
  simpa using h.pre one_lt_two hg le_rfl f fun a ha b hb _ ne => ⟨by_contra fun c => ne (z a ha b hb c), id⟩
lemma OK.len_le {t} (ht : t < 2) (x y z) : X.len t x y z ≤ X.np t (X.g3 x y z) := by
  unfold len; split_ifs; /-> h✝ : X.w3 x y z ≤ X.B  ⊢ X.ln t (X.g3 x y z) (X.w3 x y z) ≤ X.np t (X.g3 x y z) -/ exacts [h.e3 t ht _ (X.g3_lt ..) _ (by omega), Nat.zero_le _]
lemma OK.slice {t} (ht : t < 3) (x y z) (F : ℕ → ℕ → ℝ) : S2 X.M (fun a b => F a b * slc X.psi t x y z a b) = ∑ i ∈ range (X.len (t % 2) x y z),
    (fun a b => (F a b - if t % 2 = 0 then F b a else 0) * slc X.psi t x y z a b) (X.pa (t % 2) (X.g3 x y z) i) (X.pb (t % 2) (X.g3 x y z) i) := by
  have t2 : t % 2 < 2 := by omega
  refine Eq.trans ?_ (h.pre t2 (X.g3_lt ..) (h.len_le t2 x y z) (fun a b => (F a b - if t % 2 = 0 then F b a else 0) * slc X.psi t x y z a b) fun a ha b hb c ne => ?_)
  --> ⊢ … = S2 X.M fun a b => if t % 2 = 1 ∨ b < a then … else 0
  · by_cases c : t = 1
    --> c : t = 1
    · simp [c]
    --> c : ¬t = 1
    have an : ∀ a b, slc X.psi t x y z b a = -slc X.psi t x y z a b := fun a b => by
      --> a b : ℕ  ⊢ slc X.psi t x y z b a = -slc X.psi t x y z a b
      simp only [slc, c, if_false]; split_ifs; /-> h✝ : t = 0  ⊢ X.psi b a x y z = -X.psi a b x y z -/ exacts [(psiG_anti _).s1 .., (psiG_anti _).s4 ..]
    have := sort2 (M := X.M) (f := fun a b => (F a b - F b a) * slc X.psi t x y z a b) (fun a _ b _ => by rw [an a b]; ring) (by simp)
    --> this : (S2 X.M fun a b => (F a b - F b a) * slc X.psi t x y z a b) = 2 * S2 X.M fun a b => if b < a then (F a b - F b a) * slc X.psi t x y z a b else 0
    have e := S2w (N := X.M) fun a b => F b a * slc X.psi t x y z a b
    --> e : (S2 X.M fun a b => F b a * slc X.psi t x y z a b) = S2 X.M fun a b => F a b * slc X.psi t x y z b a
    conv_rhs at e => enter [2, a, b]; rw [an]
    --> e : (S2 X.M fun a b => F b a * slc X.psi t x y z a b) = S2 X.M fun a b => F a b * -slc X.psi t x y z a b
    simp only [show t % 2 = 0 by omega, zero_ne_one, false_or, if_true]
    --> ⊢ … = S2 X.M fun a b => if b < a then (F a b - F b a) * slc X.psi t x y z a b else 0
    simp only [S2, sub_mul, sum_sub_distrib, mul_neg, sum_neg_distrib] at this e ⊢; linarith
  --> a : ℕ;  ha : a < X.M;  b : ℕ;  hb : b < X.M;  c : t % 2 = 1 ∨ b < a
  --> ne : (F a b - if t % 2 = 0 then F b a else 0) * slc X.psi t x y z a b ≠ 0
  --> ⊢ X.g2 a b = X.g3 x y z ∧ (X.pos (t % 2) a b < X.np (t % 2) (X.g3 x y z) → X.pos (t % 2) a b < X.len (t % 2) x y z)
  · have : X.g2 a b = X.g3 x y z ∧ X.w3 x y z + X.wt a + X.wt b ≤ X.B := by
      by_contra k; unfold g2 g3 w3 at k; apply right_ne_zero_of_mul ne; unfold slc; /-> k : ¬((X.lab a + X.lab b) % 14 = (8 + 13 * (X.lab x + X.lab y + X.lab z)) % 14 ∧ X.wt x + X.wt y + X.wt z + X.wt a + X.wt b ≤ X.B)  ⊢ (if t = 0 then X.psi a b x y z else if t = 1 then X.psi a x y b z else X.psi x y z a b) = 0 -/ split_ifs <;> exact X.psi0 (by omega)
    obtain ⟨-, -, -, r⟩ := (h.e1 _ t2 a ha b hb).resolve_left (by omega)
    --> r : ∀ v < X.B + 1, X.B < v + X.wt a + X.wt b ∨ X.pos (t % 2) a b < X.ln (t % 2) (X.g2 a b) v
    refine ⟨this.1, fun _ => ?_⟩
    --> x✝ : X.pos (t % 2) a b < X.np (t % 2) (X.g3 x y z)  ⊢ X.pos (t % 2) a b < X.len (t % 2) x y z
    rw [len, if_pos (by omega), ← this.1]; /-> ⊢ X.pos (t % 2) a b < X.ln (t % 2) (X.g2 a b) (X.w3 x y z) -/ exact (r _ (by omega)).resolve_left (by omega)
end Sp
lemma tri_sum (n) (K : ℕ → ℕ → ℝ) (v : ℕ → ℝ) (h : ∀ i j, K i j = K j i) :
    ∑ i ∈ range n, (∑ j ∈ range n, K i j * v j) * v i = ∑ i ∈ range n, v i * (2 * ∑ j ∈ range i, K i j * v j + K i i * v i) := by
  induction n with
  --> ⊢ ∑ i ∈ range 0, (∑ j ∈ range 0, K i j * v j) * v i = ∑ i ∈ range 0, …
  | zero => simp
  | succ n ih =>
    --> ih : ∑ i ∈ range n, (∑ j ∈ range n, K i j * v j) * v i = ∑ i ∈ range n, v i * (2 * ∑ j ∈ range i, K i j * v j + K i i * v i)
    --> ⊢ ∑ i ∈ range (n + 1), (∑ j ∈ range (n + 1), K i j * v j) * v i = ∑ i ∈ range (n + 1), …
    simp only [sum_range_succ, add_mul, sum_add_distrib, ih]
    --> ⊢ ∑ i ∈ range n, … + (∑ j ∈ range n, K n j * v j) * v n + (∑ x ∈ range n, K x n * v n * v x + K n n * v n * v n) = ∑ i ∈ range n, v i * (2 * ∑ j ∈ range i, K i j * v j + K i i * v i) + v n * (2 * ∑ j ∈ range n, K n j * v j + K n n * v n)
    rw [show ∑ i ∈ range n, K i n * v n * v i = (∑ j ∈ range n, K n j * v j) * v n by rw [sum_mul]; exact rc fun i _ => by rw [h]; ring]; /-> ⊢ … + ((∑ j ∈ range n, K n j * v j) * v n + K n n * v n * v n) = … -/ ring
lemma PS_sort {t : T5 ℝ} (ht : Anti t) (K : T4) : PS M (q2 M K) t = 6 * ∑ s ∈ range 3, S3 M fun x y z => if (s = 0 ∨ y < x) ∧ (s = 1 ∨ z < y) then (if s = 1 then 2 else 1) * q2 M K (slc t s x y z) else 0 := by
  have n : ∀ {x y : ℕ → ℕ → ℝ}, (∀ a b, x a b = -y a b) → q2 M K x = q2 M K y := fun e => by simp [q2, e]
  have z : ∀ {x : ℕ → ℕ → ℝ}, (∀ a b, x a b = -x a b) → q2 M K x = 0 := fun {x} e => by
    --> x : ℕ → ℕ → ℝ;  e : ∀ (a b : ℕ), x a b = -x a b  ⊢ q2 M K x = 0
    have : ∀ a b, x a b = 0 := fun a b => by linarith [e a b]
    simp [q2, this, S2]
  have a := fun x => sort2 (M := M) (f := fun y z => q2 M K fun a b => t a b x y z) (fun _ _ _ _ => n fun _ _ => ht.s4 ..) fun _ _ => z fun _ _ => ht.s4 ..
  --> a : ∀ (x : ℕ), (S2 M fun y z => q2 M K fun a b => t a b x y z) = 2 * S2 M fun a b => if b < a then q2 M K fun a_1 b_1 => t a_1 b_1 x a b else 0
  have b := sort2 (M := M) (f := fun x y => ∑ z ∈ range M, q2 M K fun a b => t a x y b z) (fun _ _ _ _ => rc fun _ _ => n fun _ _ => ht.s2 ..) fun _ _ => sum_eq_zero fun _ _ => z fun _ _ => ht.s2 ..
  --> b : (S2 M fun x y => ∑ z ∈ range M, q2 M K fun a b => t a x y b z) = 2 * S2 M fun a b => if b < a then ∑ z ∈ range M, q2 M K fun a_1 b_1 => t a_1 a b b_1 z else 0
  have c := sort3 (M := M) (f := fun x y z => q2 M K fun a b => t x y z a b) (fun _ _ _ _ _ _ => n fun _ _ => ht.s1 ..) (fun _ _ _ _ _ _ => n fun _ _ => ht.s2 ..) fun _ _ _ _ => z fun _ _ => ht.s1 ..
  --> c : (S3 M fun x y z => q2 M K fun a b => t x y z a b) = 6 * S3 M fun a b c => if b < a ∧ c < b then q2 M K fun a_1 b_1 => t a b c a_1 b_1 else 0
  unfold slc; simp only [PS, S3, S2] at a b c ⊢
  --> a : ∀ (x : ℕ), (∑ x_1 ∈ range M, ∑ x_2 ∈ range M, q2 M K fun a b => t a b x x_1 x_2) = 2 * ∑ x_1 ∈ range M, ∑ x_2 ∈ range M, if x_2 < x_1 then q2 M K fun a b => t a b x x_1 x_2 else 0
  --> b : (∑ x ∈ range M, ∑ x_1 ∈ range M, ∑ z ∈ range M, q2 M K fun a b => t a x x_1 b z) = 2 * ∑ x ∈ range M, ∑ x_1 ∈ range M, if x_1 < x then ∑ z ∈ range M, q2 M K fun a b => t a x x_1 b z else 0
  --> c : (∑ x ∈ range M, ∑ x_1 ∈ range M, ∑ x_2 ∈ range M, q2 M K fun a b => t x x_1 x_2 a b) = 6 * ∑ x ∈ range M, ∑ x_1 ∈ range M, ∑ x_2 ∈ range M, if x_1 < x ∧ x_2 < x_1 then q2 M K fun a b => t x x_1 x_2 a b else 0
  --> ⊢ (long)
  simp only [a, b, c, ← mul_sum]; simp only [sum_range_succ, sum_range_zero]; norm_num
  simp only [← mul_sum, ← mul_ite_zero]; ring
end H7
end

noncomputable section
namespace H7
open Finset ComplexConjugate
open Numerics (oG oB nb bw th0 k8 nd nv mf nB nX nF lO UC FC PC XC RC EC Ph thp thr thw lam lM llab jx ix mk La hb Pm Lm DC DL dV)
def KK : Finset (ℕ × ℕ) := range 2 ×ˢ range 14
lemma KK_lt {κ} (h : κ ∈ KK) : κ.2 < 14 := mem_range.1 (mem_product.1 h).2
section
variable {X Y : Type} [Act X] [Act Y]
def TT (κ : ℕ × ℕ) (F : X →₀ ℂ) : X →₀ ℂ := uu κ.1 • xt κ.2 F
def tot (F : ℕ × ℕ → X →₀ ℂ) : X →₀ ℂ := ∑ κ ∈ KK, TT κ (F κ)
def LabS (F : ℕ × ℕ → X →₀ ℂ) : Prop := ∀ κ, Lab (k8 κ.2) (F κ)
lemma rs_suml (I : X → Y → ℝ) (F G) : rs I (tot F) G = ∑ κ ∈ KK, rs I (TT κ (F κ)) G := by simp only [rs, tot, ses_suml, Complex.re_sum]
lemma tot_mir {I : X → Y → ℝ} (hI : ∀ x y, I (mir x) (mir y) = I x y) {κ} (hκ : κ ∈ KK) {F G} (h : Lab (k8 κ.2) F) (g : LabS G) :
    rs I (TT κ F) (tot G) = ∑ q ∈ range 14, rs I (xt κ.2 F) (xt q (G (κ.1, q))) := by
  rw [rs, tot, ses_sumr, KK, sum_product_right, Complex.re_sum]; refine rc fun q hq => ?_
  --> q : ℕ;  hq : q < 14
  --> ⊢ (∑ x ∈ range 2, ses I (TT κ F) (TT (x, q) (G (x, q)))).re = rs I (xt κ.2 F) (xt q (G (κ.1, q)))
  have r := mem_range.1 (mem_product.1 hκ).1
  --> r : κ.1 < 2
  have e := fun r => ses_real hI (h.xt (KK_lt hκ)) ((g (r, q)).xt hq)
  --> e : ∀ (r : ℕ), ses I (xt κ.2 F) (xt q (G (r, q))) = ↑(rs I (xt κ.2 F) (xt q (G (r, q))))
  obtain ⟨r', k⟩ := κ
  --> r' k : ℕ;  hκ : (r', k) ∈ KK;  h : Lab (↑(k8 (r', k).2)) F;  r : (r', k).1 < 2
  --> e : ∀ (r : ℕ), ses I (xt (r', k).2 F) (xt q (G (r, q))) = ↑(rs I (xt (r', k).2 F) (xt q (G (r, q))))
  --> ⊢ (∑ x ∈ range 2, ses I (TT (r', k) F) (TT (x, q) (G (x, q)))).re = rs I (xt (r', k).2 F) (xt q (G ((r', k).1, q)))
  dsimp only at r e
  --> r : r' < 2;  e : ∀ (r : ℕ), ses I (xt k F) (xt q (G (r, q))) = ↑(rs I (xt k F) (xt q (G (r, q))))
  interval_cases r' <;> simp [sum_range_succ, TT, uu, ses_smull, ses_smulr, e]
lemma tot_rs1 {I : X → Y → ℝ} (hI : Invt I) {κ} (hκ : κ ∈ KK) {F G} (h : Lab (k8 κ.2) F) (g : LabS G) : rs I (TT κ F) (tot G) = rs I F (G κ) := by
  rw [tot_mir hI.2 hκ h g, sum_eq_single_of_mem κ.2 (mem_range.2 (KK_lt hκ))]
  --> ⊢ rs I (xt κ.2 F) (xt κ.2 (G (κ.1, κ.2))) = rs I F (G κ)
  · unfold xt; split_ifs; rfl; /-> h✝ : ¬κ.2 < 8  ⊢ rs I (cjF F) (cjF (G (κ.1, κ.2))) = rs I F (G κ) -/ simp [rs, ses_cj]
  --> ⊢ ∀ b ∈ range 14, b ≠ κ.2 → rs I (xt κ.2 F) (xt b (G (κ.1, b))) = 0
  · intro q hq ne
    --> q : ℕ;  hq : q ∈ range 14;  ne : q ≠ κ.2  ⊢ rs I (xt κ.2 F) (xt q (G (κ.1, q))) = 0
    rw [rs, ses_ne hI (h.xt (KK_lt hκ)) ((g (κ.1, q)).xt (mem_range.1 hq)) ((cast14 (KK_lt hκ) (mem_range.1 hq)).not.2 ne.symm)]; /-> ⊢ Complex.re 0 = 0 -/ rfl
lemma tot_rs {I : X → Y → ℝ} (hI : Invt I) {F G} (h : LabS F) (g : LabS G) : rs I (tot F) (tot G) = ∑ κ ∈ KK, rs I (F κ) (G κ) := by
  rw [rs_suml]; /-> ⊢ ∑ κ ∈ KK, rs I (TT κ (F κ)) (tot G) = ∑ κ ∈ KK, rs I (F κ) (G κ) -/ exact sum_congr rfl fun κ hκ => tot_rs1 hI hκ (h κ) g
lemma rs_comm {I : X → X → ℝ} (h : ∀ x y, I x y = I y x) (F G) : rs I F G = rs I G F := by rw [rs, ← ses_herm h]; /-> ⊢ ((starRingEnd ℂ) (ses I G F)).re = rs I G F -/ rfl
lemma rs_add (I J : X → Y → ℝ) (F G) : rs (fun x y => I x y + J x y) F G = rs I F G + rs J F G := by simp [rs, ses_add]
lemma rs_cmul (I : X → Y → ℝ) (c : ℝ) (F G) : rs (fun x y => c * I x y) F G = c * rs I F G := by simp [rs, ses_cmul]
lemma rs_addr (I : X → Y → ℝ) (F G G') : rs I F (G + G') = rs I F G + rs I F G' := by simp [rs, ses_addr]
lemma rs_addl (I : X → Y → ℝ) (F G G') : rs I (G + G') F = rs I G F + rs I G' F := by simp [rs, ses_addl]
lemma rs_smulr (I : X → Y → ℝ) (c : ℝ) (F G) : rs I F ((c : ℂ) • G) = c * rs I F G := by simp only [rs, ses_smulr, Complex.re_ofReal_mul]
lemma rs_smull (I : X → Y → ℝ) (c : ℝ) (F G) : rs I ((c : ℂ) • F) G = c * rs I F G := by simp only [rs, ses_smull, Complex.conj_ofReal, Complex.re_ofReal_mul]
end
def bv (B : NS → NS → ℂ) (u : NS) (κ : ℕ × ℕ) (F : Gs →₀ ℂ) : ℝ := (B (fu (TT κ F)) u).re
section
variable {B} (h : HF B) (u : NS)
include h
lemma bv_tot (F) : (B (fu (tot F)) u).re = ∑ κ ∈ KK, bv B u κ (F κ) := by simp only [tot, map_sum, h.suml, Complex.re_sum, bv]
lemma bv_add (κ F G) : bv B u κ (F + G) = bv B u κ F + bv B u κ G := by simp only [bv, TT, xt_add, smul_add, map_add, h.addl, Complex.add_re]
lemma bv_smul (κ F) (c : ℝ) : bv B u κ ((c : ℂ) • F) = c * bv B u κ F := by
  rw [bv, TT, xt_smul, smul_comm, map_smul, h.smull, Complex.conj_ofReal, Complex.re_ofReal_mul]; /-> ⊢ c * (B (fu (uu κ.1 • xt κ.2 F)) u).re = c * bv B u κ F -/ rfl
lemma bv_lc (κ n F c) : bv B u κ (lc n F c) = ∑ i ∈ range n, c i * bv B u κ (F i) := by
  rw [bv, TT, xt_lc, lc, smul_sum, map_sum, h.suml, Complex.re_sum]; /-> ⊢ ∑ i ∈ range n, (B (fu (uu κ.1 • ↑(c i) • xt κ.2 (F i))) u).re = ∑ i ∈ range n, c i * bv B u κ (F i) -/ exact rc fun i _ => by rw [← bv_smul h, ← xt_smul]; /-> i : ℕ;  x✝ : i < n  ⊢ (B (fu (uu κ.1 • xt κ.2 (↑(c i) • F i))) u).re = bv B u κ (↑(c i) • F i) -/ rfl
lemma bv_addu (v κ F) : bv B (u + v) κ F = bv B u κ F + bv B v κ F := by simp only [bv, h.add, Complex.add_re]
end
def ph (k j : ℕ) := CB k 0 nB (UC k j)
def fb (k j : ℕ) := CB k lO nF (FC k j)
def bt (k i : ℕ) : Gs →₀ ℂ := (bw (i / 2) : ℂ) • EE k (GL' (oB + i / 2)) (i % 2)
lemma lab_ph (k j : ℕ) : Lab k (ph k j) := lab_CB _ _ _ _
lemma lab_fb (k j : ℕ) : Lab k (fb k j) := lab_CB _ _ _ _
lemma lab_bt (k j : ℕ) : Lab k (bt k j) := (lab_EE _ _ _).smul _
def Dp (k : ℕ) (ρ : Gs →₀ ℂ) : ℝ := rs kD ρ ρ - ∑ j ∈ range nd, rs kS (ph k j) ρ ^ 2
def Phi (n : ℕ) (y : ℕ × ℕ → ℕ → ℝ) := tot fun κ => lc n (ph (k8 κ.2)) (y κ)
lemma lab_Phi (n) (y : ℕ × ℕ → ℕ → ℝ) : LabS fun κ => lc n (ph (k8 κ.2)) (y κ) := fun _ => Lab.lc (lab_ph _) _ _
lemma tot_add (F G : ℕ × ℕ → Gs →₀ ℂ) : tot (fun κ => F κ + G κ) = tot F + tot G := by simp only [tot, TT, xt_add, smul_add, sum_add_distrib]
lemma Phi_sub (n) (y z : ℕ × ℕ → ℕ → ℝ) : Phi n (fun κ j => z κ j - y κ j) = Phi n z - Phi n y := by
  rw [eq_sub_iff_add_eq, Phi, Phi, ← tot_add]; /-> ⊢ (tot fun κ => (lc n (ph (k8 κ.2)) fun j => z κ j - y κ j) + lc n (ph (k8 κ.2)) (y κ)) = Phi n z -/ simp only [lc, Complex.ofReal_sub, sub_smul, sum_sub_distrib, sub_add_cancel, Phi]
def rk (n : ℕ) (F G : ℕ → ℕ → ℝ) (a b : ℕ) : ℝ := ∑ j ∈ range n, F j a * G j b
def ap (v F : ℕ → ℝ) : ℝ := ∑ a ∈ range nv, F a * v a
lemma q1_rk (n F G) : q1 nv (rk n F G) = fun v => ∑ j ∈ range n, ap v (F j) * ap v (G j) := by unfold rk; /-> ⊢ (q1 nv fun a b => ∑ j ∈ range n, F j a * G j b) = fun v => ∑ j ∈ range n, ap v (F j) * ap v (G j) -/ simp only [q1_sum, q1_rank, ap]
lemma ap_add (v F G : ℕ → ℝ) : ap v (fun a => F a + G a) = ap v F + ap v G := by simp only [ap, add_mul, sum_add_distrib]
lemma ap_sub (v F G : ℕ → ℝ) : ap v (fun a => F a - G a) = ap v F - ap v G := by simp only [ap, sub_mul, sum_sub_distrib]
lemma ap_cmul (v F : ℕ → ℝ) (c : ℝ) : ap v (fun a => c * F a) = c * ap v F := by simp only [ap, mul_assoc, mul_sum]
lemma ap_sum (v n) (F : ℕ → ℕ → ℝ) : ap v (fun a => ∑ j ∈ range n, F j a) = ∑ j ∈ range n, ap v (F j) := by simp only [ap, sum_mul]; /-> ⊢ ∑ x ∈ range nv, ∑ i ∈ range n, F i x * v x = ∑ j ∈ range n, ∑ a ∈ range nv, F j a * v a -/ exact sum_comm
lemma rs_tri {X : Type} [Act X] {I : X → X → ℝ} (hI : Invt I) (sy : ∀ x y, I x y = I y x) {x : ℕ → X} {K : ℕ → ℕ → ℝ} {o k : ℕ} (e : ∀ i j, gram I x x k i j = gT K o o k i j)
    (G : ℕ → ℕ → ℝ) (hG : ∀ j i, i ≤ j → i / 2 ≤ j / 2 → G j i = gT K o o k i j) (n) (C : ℕ → ℕ → ℝ) (v) :
    q1 nv (rk n (fun j a => 2 * ∑ i ∈ range j, G j i * C a i + G j j * C a j) fun j b => C b j) v = rs I (lc nv (fun a => comb k n x (C a)) v) (lc nv (fun a => comb k n x (C a)) v) := by
  have : lc nv (fun a => comb k n x (C a)) v = comb k n x fun j => ap v fun a => C a j := (lc_lc nv n _ C v).trans (by simp only [ap, mul_comm]; /-> ⊢ (lc n (fun i => EE (↑k) (x (i / 2)) (i % 2)) fun j => ∑ x ∈ range nv, C x j * v x) = comb (↑k) n x fun j => ∑ x ∈ range nv, C x j * v x -/ rfl)
  rw [this, rs, ses_comb hI, Complex.ofReal_re, q1_rk]; simp only [ap_add, ap_cmul, ap_sum]
  --> ⊢ (∑ x ∈ range n, ((2 * ∑ x_1 ∈ range x, G x x_1 * ap v fun a => C a x_1) + G x x * ap v fun a => C a x) * ap v fun a => C a x) = ∑ j ∈ range n, (ap v fun a => C a j) * ∑ i ∈ range n, (ap v fun a => C a i) * gram I x x k i j
  have T := tri_sum n (fun j i => gram I x x k i j) (fun j => ap v fun a => C a j) fun _ _ => gram_symm hI sy ..
  --> T : (∑ i ∈ range n, (∑ j ∈ range n, gram I x x k j i * ap v fun a => C a j) * ap v fun a => C a i) = ∑ i ∈ range n, (ap v fun a => C a i) * ((2 * ∑ j ∈ range i, gram I x x k j i * ap v fun a => C a j) + gram I x x k i i * ap v fun a => C a i)
  refine Eq.trans (rc fun j _ => ?_) (T.symm.trans (by simp only [mul_comm]))
  --> j : ℕ;  x✝ : j < n
  --> ⊢ (((2 * ∑ x ∈ range j, G j x * ap v fun a => C a x) + G j j * ap v fun a => C a j) * ap v fun a => C a j) = (ap v fun a => C a j) * ((2 * ∑ j_1 ∈ range j, gram I x x k j_1 j * ap v fun a => C a j_1) + gram I x x k j j * ap v fun a => C a j)
  rw [hG j j le_rfl le_rfl, rc (n := j) fun i hi => by rw [hG j i hi.le (by omega)], mul_comm]; /-> ⊢ (ap v fun a => C a j) * ((2 * ∑ i ∈ range j, gT K o o k i j * ap v fun a => C a i) + gT K o o k j j * ap v fun a => C a j) = … -/ simp only [e]
def cc (k : ℕ) (z t : ℕ → ℝ) (p : ℕ) : ℝ := ∑ j ∈ range nd, rs kS (ph k j) (fb k p) * z j + t p
def rho0 (k : ℕ) (y : ℕ → ℝ) (χ : Gs →₀ ℂ) : Gs →₀ ℂ := ((0.98 : ℝ) : ℂ) • lc nd (ph k) y + ((-1 : ℝ) : ℂ) • χ
def lhs1 (k : ℕ) (c d : ℕ → ℝ) : ℝ := q1 mf (hb k) c + 2 * ∑ p ∈ range mf, (∑ j ∈ range nd, Pm k p j * d j) * c p - ∑ b ∈ range nd, (∑ j ∈ range nd, Lm k b j * d j) ^ 2
def dvq (k : ℕ) (c y : ℕ → ℝ) : ℝ := ∑ j ∈ range 3, DC k j * c j ^ 2 + ∑ j ∈ range nd, DL k j * (y j - if j < 3 then La k j * c j else 0) ^ 2
def prt (r : ℕ) (z : ℂ) : ℝ := if r = 0 then z.re else z.im
lemma bv_prt (u κ F) : bv Sf u κ F = prt κ.1 (Sf (fu (xt κ.2 F)) u) := by
  rw [bv, TT, map_smul, hS.smull, prt, uu]; /-> ⊢ ((starRingEnd ℂ) (if κ.1 = 0 then 1 else Complex.I) * Sf (fu (xt κ.2 F)) u).re = if κ.1 = 0 then (Sf (fu (xt κ.2 F)) u).re else (Sf (fu (xt κ.2 F)) u).im -/ split_ifs <;> simp
lemma bv_mul (u v) (F G : ℕ → Gs →₀ ℂ) : ∑ κ ∈ KK, bv Sf u κ (F κ.2) * bv Sf v κ (G κ.2) = ∑ k ∈ range 14, (conj (Sf (fu (xt k (F k))) u) * Sf (fu (xt k (G k))) v).re := by
  rw [KK, sum_product_right]; /-> ⊢ ∑ y ∈ range 14, ∑ x ∈ range 2, bv Sf u (x, y) (F (x, y).2) * bv Sf v (x, y) (G (x, y).2) = … -/ exact rc fun k _ => by simp [sum_range_succ, bv_prt, prt]
lemma bv_sq (u) (F : ℕ → Gs →₀ ℂ) : ∑ κ ∈ KK, bv Sf u κ (F κ.2) ^ 2 = ∑ k ∈ range 14, ‖Sf (fu (xt k (F k))) u‖ ^ 2 := by
  simp only [sq (bv _ _ _ _), bv_mul, Complex.conj_mul']; /-> ⊢ ∑ x ∈ range 14, (↑‖Sf (fu (xt x (F x))) u‖ ^ 2).re = ∑ k ∈ range 14, ‖Sf (fu (xt k (F k))) u‖ ^ 2 -/ norm_cast
lemma pars14 (a : ZMod 14 → ℂ) : ∑ k, ‖∑ d, ch (k * d) * a d‖ ^ 2 = 14 * ∑ d, ‖a d‖ ^ 2 := by
  apply Complex.ofReal_injective; push_cast
  --> ⊢ ∑ x, ↑‖∑ d, ch (x * d) * a d‖ ^ 2 = 14 * ∑ x, ↑‖a x‖ ^ 2
  simp only [← Complex.conj_mul', map_sum, sum_mul_sum, map_mul, ← ch_neg]
  --> ⊢ ∑ x, ∑ i, ∑ j, ch (-(x * i)) * (starRingEnd ℂ) (a i) * (ch (x * j) * a j) = 14 * ∑ x, (starRingEnd ℂ) (a x) * a x
  rw [sum_comm, mul_sum]; refine sum_congr rfl fun d _ => ?_
  --> d : ZMod 14;  x✝ : d ∈ univ
  --> ⊢ ∑ x, ∑ j, ch (-(x * d)) * (starRingEnd ℂ) (a d) * (ch (x * j) * a j) = 14 * ((starRingEnd ℂ) (a d) * a d)
  rw [sum_comm]; simp only [mul_mul_mul_comm (ch _) (conj _), ← ch_add, ← mul_neg, ← mul_add, ← sum_mul, mul_comm _ (-d + _), ch_sum, neg_add_eq_zero]; /-> ⊢ ∑ x, (if d = x then 14 else 0) * ((starRingEnd ℂ) (a d) * a x) = 14 * ((starRingEnd ℂ) (a d) * a d) -/ simp
lemma bump_pars (ξ : NS) : ∑ b ∈ range nb, bw b ^ 2 * (28 * ∑ g ∈ range 28, ‖Sf ξ (act g (GL' (oB + b))).n‖ ^ 2) = ∑ κ ∈ KK, ∑ b ∈ range (2 * nb), bv Sf ξ κ (bt (k8 κ.2) b) ^ 2 := by
  have e : ∀ i, ∑ κ ∈ KK, bv Sf ξ κ (bt (k8 κ.2) i) ^ 2 = bw (i / 2) ^ 2 * ∑ k, ‖ev (fun g : Gs => Sf ξ g.n) (EE k (GL' (oB + i / 2)) (i % 2))‖ ^ 2 := fun i => by
    --> i : ℕ
    --> ⊢ ∑ κ ∈ KK, bv Sf ξ κ (bt (k8 κ.2) i) ^ 2 = bw (i / 2) ^ 2 * ∑ k, ‖(ev fun g => Sf ξ g.n) (EE k (GL' (oB + i / 2)) (i % 2))‖ ^ 2
    rw [bv_sq ξ fun k => bt (k8 k) i, sum_zmod, mul_sum]; refine rc fun k hk => ?_
    --> k : ℕ;  hk : k < 14
    --> ⊢ ‖Sf (fu (xt k (bt (k8 k) i))) ξ‖ ^ 2 = bw (i / 2) ^ 2 * ‖(ev fun g => Sf ξ g.n) (EE (↑k) (GL' (oB + i / 2)) (i % 2))‖ ^ 2
    have : ‖Numerics.xs k i‖ = 1 := by unfold Numerics.xs; /-> ⊢ ‖if k < 8 ∨ i % 2 = 0 then 1 else -1‖ = 1 -/ split_ifs <;> simp
    rw [hS.ful, bt, xt_smul, xt_EE hk]; simp only [map_smul, smul_eq_mul, Complex.norm_conj, norm_mul, Complex.norm_real, this]; /-> ⊢ (‖bw (i / 2)‖ * (1 * …)) ^ 2 = bw (i / 2) ^ 2 * ‖(ev fun g => Sf ξ g.n) (EE (↑k) (GL' (oB + i / 2)) (i % 2))‖ ^ 2 -/ simp [mul_pow]
  rw [sum_comm, sum2]; refine rc fun b _ => ?_
  --> b : ℕ;  x✝ : b < nb
  --> ⊢ … = ∑ x ∈ KK, bv Sf ξ x (bt (k8 x.2) (2 * b)) ^ 2 + ∑ x ∈ KK, bv Sf ξ x (bt (k8 x.2) (2 * b + 1)) ^ 2
  rw [e, e, show (2 * b + 1) / 2 = b by omega, show 2 * b / 2 = b by omega, show (2 * b + 1) % 2 = 1 by omega, show 2 * b % 2 = 0 by omega, ← mul_add, ← sum_add_distrib]; congr 1
  --> ⊢ 28 * … = ∑ x, (‖(ev fun g => Sf ξ g.n) (EE x (GL' (oB + b)) 0)‖ ^ 2 + ‖(ev fun g => Sf ξ g.n) (EE x (GL' (oB + b)) 1)‖ ^ 2)
  generalize GL' (oB + b) = g
  --> g : Gs
  --> ⊢ 28 * ∑ g_1 ∈ range 28, ‖Sf ξ (act g_1 g).n‖ ^ 2 = ∑ x, (‖(ev fun g => Sf ξ g.n) (EE x g 0)‖ ^ 2 + ‖(ev fun g => Sf ξ g.n) (EE x g 1)‖ ^ 2)
  trans 2 * (∑ k, ‖∑ d, ch (k * d) * Sf ξ (rot d g).n‖ ^ 2 + ∑ k, ‖∑ d, ch (k * d) * Sf ξ (rot d (mir g)).n‖ ^ 2)
  --> ⊢ … = 2 * (∑ k, ‖∑ d, ch (k * d) * Sf ξ (rot d g).n‖ ^ 2 + ∑ k, ‖∑ d, ch (k * d) * Sf ξ (rot d (mir g)).n‖ ^ 2)
  · rw [pars14, pars14, sum28, rc fun d hd => by rw [act_lo hd, act_hi], sum_add_distrib, sum_zmod, sum_zmod]; /-> ⊢ 28 * (∑ x ∈ range 14, ‖Sf ξ (rot (↑x) g).n‖ ^ 2 + ∑ x ∈ range 14, ‖Sf ξ (rot (↑x) (mir g)).n‖ ^ 2) = 2 * (14 * ∑ d ∈ range 14, ‖Sf ξ (rot (↑d) g).n‖ ^ 2 + 14 * ∑ d ∈ range 14, ‖Sf ξ (rot (↑d) (mir g)).n‖ ^ 2) -/ ring
  --> ⊢ 2 * (∑ k, ‖∑ d, ch (k * d) * Sf ξ (rot d g).n‖ ^ 2 + ∑ k, ‖∑ d, ch (k * d) * Sf ξ (rot d (mir g)).n‖ ^ 2) = …
  · rw [← sum_add_distrib, mul_sum]; refine sum_congr rfl fun k _ => ?_
    --> k : ZMod 14;  x✝ : k ∈ univ
    --> ⊢ 2 * (… + …) = ‖(ev fun g => Sf ξ g.n) (EE k g 0)‖ ^ 2 + ‖(ev fun g => Sf ξ g.n) (EE k g 1)‖ ^ 2
    simp only [ev_EE, mul_add (ch _), sum_add_distrib, mul_left_comm (ch _), ← mul_sum]
    --> ⊢ … = ‖uu 0 * ∑ i, ch (k * i) * Sf ξ (rot i g).n + (starRingEnd ℂ) (uu 0) * ∑ i, ch (k * i) * Sf ξ (rot i (mir g)).n‖ ^ 2 + ‖uu 1 * ∑ i, ch (k * i) * Sf ξ (rot i g).n + (starRingEnd ℂ) (uu 1) * ∑ i, ch (k * i) * Sf ξ (rot i (mir g)).n‖ ^ 2
    generalize ∑ d, ch (k * d) * Sf ξ (rot d g).n = A; generalize ∑ d, ch (k * d) * Sf ξ (rot d (mir g)).n = B
    --> A B : ℂ
    --> ⊢ 2 * (‖A‖ ^ 2 + ‖B‖ ^ 2) = ‖uu 0 * A + (starRingEnd ℂ) (uu 0) * B‖ ^ 2 + ‖uu 1 * A + (starRingEnd ℂ) (uu 1) * B‖ ^ 2
    simp [nsqC, uu]; /-> ⊢ 2 * (A.re ^ 2 + A.im ^ 2 + (B.re ^ 2 + B.im ^ 2)) = (A.re + B.re) ^ 2 + (A.im + B.im) ^ 2 + ((-A.im + B.im) ^ 2 + (A.re + -B.re) ^ 2) -/ ring
variable (H : Facts)
include H
lemma block {k : ℕ} (hk : k < 8) (z t d : ℕ → ℝ) : ∃ (y E : ℕ → ℝ) (χ : NX →₀ ℂ) (χs : Gs →₀ ℂ), Lab k χ ∧ Lab k χs ∧ (∀ a, ev a χs = ev (fun p => a p.2) χ) ∧
    lhs1 k (cc k z t) d ≤ 2 * ∑ j ∈ range nd, z j * d j + ∑ j ∈ range nd, z j ^ 2 - thp * ∑ j ∈ range nd, (z j - y j) ^ 2
      - 9 * ∑ b ∈ range (2 * nb), (∑ j ∈ range nd, rs kS (ph k j) (bt k b) * (z j - y j)) ^ 2 + rs kAP (lc nd (ph k) y) (lc nd (ph k) y)
      + 100 / 9 * rs kS (lc nd (ph k) y) χs - 50 / 9 * rs kRX χ χ + 2 * ∑ j ∈ range nd, rs kS (ph k j) (rho0 k y χs) * (z j - y j)
      - 2 * ∑ p ∈ range mf, E p * t p - 1 / thr * Dp k (rho0 k y χs + lc mf (fb k) E) - dvq k (cc k z t) y := by
  obtain ⟨v, vz, vt⟩ : ∃ v, (∀ j < nd, ap v (Numerics.Id j) = z j) ∧ ∀ p < mf, ap v (Numerics.Id (nd + p)) = t p :=
    ⟨fun a => if a < nd then z a else t (a - nd), fun j hj => by
      --> j : ℕ;  hj : j < nd  ⊢ ap (fun a => if a < nd then z a else t (a - nd)) (Numerics.Id j) = z j
      simp only [ap, Numerics.Id, ite_mul, one_mul, zero_mul, sum_ite_eq]; simp [hj, nv, hj.trans_le (Nat.le_add_right _ _)], fun j hj => by
      --> j : ℕ;  hj : j < mf  ⊢ ap (fun a => if a < nd then z a else t (a - nd)) (Numerics.Id (nd + j)) = t j
      simp only [ap, Numerics.Id, ite_mul, one_mul, zero_mul, sum_ite_eq]; /-> ⊢ (if nd + j ∈ range nv then if nd + j < nd then z (nd + j) else t (nd + j - nd) else 0) = t j -/ simp [hj, nv]⟩
  let y := fun j => ap v fun a => Ph k a j
  let E := fun j => ap v fun a => EC k a j
  let χ := lc nv (fun a => comb k (2 * nX) (fun t => ((0 : ZMod 7), GL' (nB + t))) (XC k a)) v
  let χs := lc nv (fun a => CB k nB nX (XC k a)) v
  refine ⟨y, E, χ, χs, Lab.lc (fun _ => lab_comb _ _ _ _) _ _, Lab.lc (fun _ => lab_comb _ _ _ _) _ _, fun a => ?_, ?_⟩
  --> a : Gs → ℂ  ⊢ (ev a) χs = (ev fun p => a p.2) χ
  · simp only [χ, χs, ev_lc, CB, comb, map_sum, map_smul, ev_EE, rot_pair, mir_pair]
  have ey : lc nd (ph k) y = lc nv (fun a => CB k 0 nB (PC k a)) v := by
    have : ∀ a, CB k 0 nB (PC k a) = lc nd (ph k) (Ph k a) := fun a => (lc_CB _ _ _ _ _ _).symm
    simp only [this, lc_lc, y, ap, mul_comm]
  have eρ : rho0 k y χs + lc mf (fb k) E = lc nv (fun a => CB k 0 (nB + nX + nF) (RC k a)) v := by
    have : lc mf (fb k) E = lc nv (fun a => lc mf (fb k) (EC k a)) v := by simp only [lc_lc, E, ap, mul_comm]
    rw [this, rho0, ey]; simp only [χs, lc.eq_1 nv, smul_sum, smul_comm _ (v _ : ℂ), ← sum_add_distrib, ← smul_add]
    --> ⊢ ∑ x ∈ range nv, ↑(v x) • (↑0.98 • CB k 0 nB (PC k x) + ↑(-1) • CB k nB nX (XC k x) + lc mf (fb k) (EC k x)) = ∑ i ∈ range nv, ↑(v i) • CB k 0 (nB + nX + nF) (RC k i)
    refine rc fun a _ => congrArg _ ?_
    --> a : ℕ;  x✝ : a < nv
    --> ⊢ ↑0.98 • CB k 0 nB (PC k a) + ↑(-1) • CB k nB nX (XC k a) + lc mf (fb k) (EC k a) = CB k 0 (nB + nX + nF) (RC k a)
    rw [show lc mf (fb k) (EC k a) = _ from lc_CB _ _ _ _ _ _]
    --> ⊢ (… + CB k lO nF fun j => ∑ a_1 ∈ range mf, EC k a a_1 * FC k a_1 j) = CB k 0 (nB + nX + nF) (RC k a)
    simp only [CB, comb, mul_add, sum_range_add, smul_sum, smul_smul]
    refine congrArg₂ _ (congrArg₂ _ (rc fun i hi => ?_) (rc fun i hi => ?_)) (rc fun i hi => ?_)
    --> i : ℕ;  hi : i < 2 * nB
    --> ⊢ (↑0.98 * ↑(PC k a i)) • EE (↑k) (GL' (0 + i / 2)) (i % 2) = ↑(RC k a i) • EE (↑k) (GL' (0 + i / 2)) (i % 2)
    · rw [RC, if_pos hi, Complex.ofReal_mul]
    --> i : ℕ;  hi : i < 2 * nX
    --> ⊢ (↑(-1) * ↑(XC k a i)) • EE (↑k) (GL' (nB + i / 2)) (i % 2) = ↑(RC k a (2 * nB + i)) • EE (↑k) (GL' (0 + (2 * nB + i) / 2)) ((2 * nB + i) % 2)
    · rw [RC, if_neg (by omega), if_pos (by omega), show 0 + (2 * nB + i) / 2 = nB + i / 2 by omega, show (2 * nB + i) % 2 = i % 2 by omega]; /-> ⊢ … = ↑(-XC k a (2 * nB + i - 2 * nB)) • EE (↑k) (GL' (nB + i / 2)) (i % 2) -/ simp
    --> i : ℕ;  hi : i < 2 * nF
    --> ⊢ ↑(∑ a_1 ∈ range mf, EC k a a_1 * FC k a_1 i) • EE (↑k) (GL' (lO + i / 2)) (i % 2) = ↑(RC k a (2 * nB + 2 * nX + i)) • EE (↑k) (GL' (0 + (2 * nB + 2 * nX + i) / 2)) ((2 * nB + 2 * nX + i) % 2)
    · rw [RC, if_neg (by omega), if_neg (by omega), (f_ring H).1, show 0 + (2 * nB + 2 * nX + i) / 2 = nB + nX + i / 2 by omega, show (2 * nB + 2 * nX + i) % 2 = i % 2 by omega,
        show 2 * nB + 2 * nX + i - 2 * (nB + nX) = i by omega]
  have mSF : ∀ j p, Numerics.mSF k j p = rs kS (ph k j) (fb k p) := fun j p => (rs_CB iS nS _ _ _ _ _ _ _).symm
  have mSb : ∀ j b, Numerics.mSb k j b = rs kS (ph k j) (bt k b) := fun j b => by rw [bt, rs_smulr, ph, rs_CB1 iS nS]; /-> j b : ℕ  ⊢ Numerics.mSb k j b = bw (b / 2) * ∑ i ∈ range (2 * nB), UC k j i * gT Numerics.kS 0 oB k i b -/ rfl
  have aSP : ∀ j, ap v (Numerics.mSP k j) = rs kS (ph k j) (lc nd (ph k) y) := fun j => by rw [ey, rs_lcr]; simp only [ph, rs_CB iS nS]; /-> j : ℕ  ⊢ ap v (Numerics.mSP k j) = ∑ x ∈ range nv, (∑ j_1 ∈ range (2 * nB), PC k x j_1 * ∑ i ∈ range (2 * nB), UC k j i * gT Numerics.kS 0 0 k i j_1) * v x -/ rfl
  have aSX : ∀ j, ap v (Numerics.mSX k j) = rs kS (ph k j) χs := fun j => by rw [rs_lcr]; simp only [ph, rs_CB iS nS]; /-> j : ℕ  ⊢ ap v (Numerics.mSX k j) = ∑ x ∈ range nv, (∑ j_1 ∈ range (2 * nX), XC k x j_1 * ∑ i ∈ range (2 * nB), UC k j i * gT Numerics.kS 0 nB k i j_1) * v x -/ rfl
  have aAP : q1 nv (Numerics.mAP k) v = rs kAP (lc nd (ph k) y) (lc nd (ph k) y) := by
    rw [ey]; exact rs_tri iAP (fun g h => by simp only [kAP, kVs, kGa, kG, kP, kS_comm g h, pr_comm g h, d2_comm g h, add_comm g.w]) (gT_eq (nAP H) 0 0 k) (Numerics.gAP k)
      (fun j i a b => by simp only [Numerics.gAP, Numerics.gAPI, a, b, if_true]; rfl) (2 * nB) (PC k) v
  have aDR : q1 nv (Numerics.mDR k) v = rs kD (rho0 k y χs + lc mf (fb k) E) (rho0 k y χs + lc mf (fb k) E) := by
    rw [eρ]; /-> ⊢ q1 nv (Numerics.mDR k) v = rs kD (lc nv (fun a => CB k 0 (nB + nX + nF) (RC k a)) v) (lc nv (fun a => CB k 0 (nB + nX + nF) (RC k a)) v) -/ exact rs_tri iD kD_comm (gT_eq nD 0 0 k) (Numerics.gDR k) (fun j i a b => by simp only [Numerics.gDR, Numerics.gDRI, a, b, if_true]; rfl) (2 * (nB + nX + nF)) (RC k) v
  have aRX : q1 nv (Numerics.mRX k) v = rs kRX χ χ := by
    have : ∀ i j, gram kRX (fun t => ((0 : ZMod 7), GL' (nB + t))) (fun t => ((0 : ZMod 7), GL' (nB + t))) k i j = gT Numerics.kR nB nB k i j := fun i j => dft_congr fun d hd => by
      --> i j d : ℕ;  hd : d < 14
      --> ⊢ kRX (rot (↑d) ((fun t => (0, GL' (nB + t))) (i / 2))) ((fun t => (0, GL' (nB + t))) (j / 2)) = Numerics.kR (28 * (nB + i / 2) + d) (28 * (nB + j / 2)) ∧ kRX (rot (↑d) (mir ((fun t => (0, GL' (nB + t))) (i / 2)))) ((fun t => (0, GL' (nB + t))) (j / 2)) = Numerics.kR (28 * (nB + i / 2) + (14 + d)) (28 * (nB + j / 2))
      have e : ∀ n m, Numerics.kR n m = if n % 7 = 0 then kP dis (gA 0 0) (OG n) (OG m) else 0 := fun n m => by
        --> n m : ℕ  ⊢ Numerics.kR n m = if n % 7 = 0 then kP dis (gA 0 0) (OG n) (OG m) else 0
        have := gA_eq H 0
        --> this : OG (Numerics.rg oG 0) = gA 0 ↑0
        rw [Nat.cast_zero] at this; rw [← this, Numerics.kR, ndis]; /-> this : OG (Numerics.rg oG 0) = gA 0 0  ⊢ (if n % 7 = 0 then Numerics.kS n m * dis (Numerics.pw n m) (Numerics.da (Numerics.px n m) (Numerics.py n m) (Numerics.pz n m) (Numerics.rg oG 0)) else 0) = if n % 7 = 0 then kP dis (OG (Numerics.rg oG 0)) (OG n) (OG m) else 0 -/ rfl
      have r : rot (d : ZMod 14) (0 : ZMod 7) = 0 ↔ d % 7 = 0 := by interval_cases d <;> decide
      simp only [e, OG_0, OG_at _ (show d < 28 by omega), OG_at _ (show 14 + d < 28 by omega), act_hi, act_lo hd, kRX, rot_pair, mir_pair, show mir (0 : ZMod 7) = 0 from rfl, r]
      exact ⟨if_congr (by omega) rfl rfl, if_congr (by omega) rfl rfl⟩
    refine rs_tri iRX (fun p q => ?_) this (Numerics.gRX k) (fun j i a b => by simp only [Numerics.gRX, Numerics.gRXI, a, b, if_true]; rfl) (2 * nX) (XC k) v
    --> p q : NX  ⊢ kRX p q = kRX q p
    exact if_ctx_congr eq_comm (fun h => by simp only [h, kP, kS_comm p.2, pr_comm p.2]) fun _ => rfl
  have aZ : ∀ j < nd, ap v (Numerics.ZP k j) = z j - y j := fun j hj => by unfold Numerics.ZP; /-> j : ℕ;  hj : j < nd  ⊢ (ap v fun a => Numerics.Id j a - Ph k a j) = z j - y j -/ rw [ap_sub, vz j hj]
  have aC : ∀ p < mf, ap v (Numerics.Ct k p) = cc k z t p := fun p hp => by
    --> p : ℕ;  hp : p < mf  ⊢ ap v (Numerics.Ct k p) = cc k z t p
    unfold Numerics.Ct; rw [ap_add, vt p hp, ap_sum, cc]; congr 1; /-> ⊢ (∑ j ∈ range nd, ap v fun a => Numerics.mSF k j p * Numerics.Id j a) = ∑ j ∈ range nd, rs kS (ph k j) (fb k p) * z j -/ exact rc fun j hj => by rw [ap_cmul, mSF, vz j hj]
  have aB : ∀ b, ap v (Numerics.BZ k b) = ∑ j ∈ range nd, rs kS (ph k j) (bt k b) * (z j - y j) := fun b => by
    --> b : ℕ  ⊢ ap v (Numerics.BZ k b) = ∑ j ∈ range nd, rs kS (ph k j) (bt k b) * (z j - y j)
    unfold Numerics.BZ; rw [ap_sum]; /-> ⊢ (∑ j ∈ range nd, ap v fun a => Numerics.mSb k j b * Numerics.ZP k j a) = … -/ exact rc fun j hj => by rw [ap_cmul, mSb, aZ j hj]
  have a0 : ∀ j, ap v (Numerics.D0 k j) = rs kS (ph k j) (rho0 k y χs) := fun j => by
    --> j : ℕ  ⊢ ap v (Numerics.D0 k j) = rs kS (ph k j) (rho0 k y χs)
    unfold Numerics.D0; rw [ap_sub, ap_cmul, aSP, aSX, rho0, rs_addr, rs_smulr, rs_smulr]; /-> ⊢ 0.98 * rs kS (ph k j) (lc nd (ph k) y) - rs kS (ph k j) χs = 0.98 * rs kS (ph k j) (lc nd (ph k) y) + -1 * rs kS (ph k j) χs -/ ring
  have a1 : ∀ j, ap v (Numerics.D1 k j) = rs kS (ph k j) (rho0 k y χs + lc mf (fb k) E) := fun j => by
    --> j : ℕ  ⊢ ap v (Numerics.D1 k j) = rs kS (ph k j) (rho0 k y χs + lc mf (fb k) E)
    unfold Numerics.D1; rw [ap_add, a0, ap_sum, rs_addr _ _ (rho0 _ _ _), rs_lcr]; /-> ⊢ (rs kS (ph k j) (rho0 k y χs) + ∑ j_1 ∈ range mf, ap v fun a => Numerics.mSF k j j_1 * EC k a j_1) = rs kS (ph k j) (rho0 k y χs) + ∑ i ∈ range mf, rs kS (ph k j) (fb k i) * E i -/ simp only [ap_cmul, mSF, E]
  have m3 : 3 ≤ mf := by have := f_ix2 H 0 (by norm_num); /-> this : 3 ≤ Numerics.mk (k8 0) ∧ Numerics.mk (k8 0) ≤ mf ∧ ∀ j < Numerics.mk (k8 0), ix 0 j < lM ∧ llab (ix 0 j) = 0 ∧ jx (ix 0 j) = j -/ omega
  have aY : ∀ j < nd, ap v (Numerics.YP k j) = y j - if j < 3 then La k j * cc k z t j else 0 := fun j hj => by
    --> j : ℕ;  hj : j < nd  ⊢ ap v (Numerics.YP k j) = y j - if j < 3 then La k j * cc k z t j else 0
    unfold Numerics.YP; rw [ap_sub]; split_ifs with h
    --> h : j < 3
    --> ⊢ ((ap v fun a => Ph k a j) - ap v fun a => La k j * Numerics.Ct k j a) = y j - La k j * cc k z t j
    · rw [ap_cmul, aC j (by omega)]
    --> h : ¬j < 3  ⊢ ((ap v fun a => Ph k a j) - ap v fun a => 0) = y j - 0
    · simp [ap, y]
  have K : Numerics.Km k = fun a b => rk nd Numerics.Id Numerics.Id a b - thp * rk nd (Numerics.ZP k) (Numerics.ZP k) a b - 9 * rk (2 * nb) (Numerics.BZ k) (Numerics.BZ k) a b + Numerics.mAP k a b
      + 100 / 9 * rk nd (fun j a => Ph k a j) (Numerics.mSX k) a b - 50 / 9 * Numerics.mRX k a b + 2 * rk nd (Numerics.ZP k) (Numerics.D0 k) a b - 2 * rk mf (fun j a => EC k a j) (fun j => Numerics.Id (nd + j)) a b
      - 1 / thr * (Numerics.mDR k a b - rk nd (Numerics.D1 k) (Numerics.D1 k) a b) - rk 3 (fun j a => DC k j * Numerics.Ct k j a) (Numerics.Ct k) a b
      - rk nd (fun j a => DL k j * Numerics.YP k j a) (Numerics.YP k) a b - rk mf (Numerics.Ct k) (fun j b => ∑ p ∈ range mf, hb k j p * Numerics.Ct k p b) a b := rfl
  have P : 0 ≤ q1 nv (Numerics.Km k) v + ∑ j ∈ range nd, ap v (fun b => 2 * (Numerics.Id j b - ∑ p ∈ range mf, Pm k p j * Numerics.Ct k p b)) * d j + q1 nd (rk nd (Lm k) (Lm k)) d := by
    refine (f_Km H k hk fun a => if a < nv then v a else d (a - nv)).trans_eq ?_
    --> ⊢ (∑ i ∈ range (nv + nd), ∑ j ∈ range (nv + nd), (if i < nv then v i else d (i - nv)) * (fun a b => if a < nv then if b < nv then Numerics.Km k a b else 0 else if b < nv then 2 * (Numerics.Id (a - nv) b - ∑ p ∈ range mf, Pm k p (a - nv) * Numerics.Ct k p b) else ∑ j ∈ range nd, Lm k j (a - nv) * Lm k j (b - nv)) i j * if j < nv then v j else d (j - nv)) = …
    simp only [sum_range_add _ nv, sum_add_distrib, add_lt_iff_neg_left, not_lt_zero, if_false, Nat.add_sub_cancel_left, ← add_assoc]
    rw [sum_eq_zero (s := range nv) (f := fun a => ∑ _ ∈ range nd, _) fun a ha => by simp [mem_range.1 ha], add_zero]
    refine congrArg₂ _ (congrArg₂ _ (S2c fun a ha b hb => by simp only [ha, hb, if_true]) (rc fun j _ => ?_)) rfl
    --> j : ℕ;  x✝ : j < nd
    --> ⊢ (∑ x ∈ range nv, (d j * if x < nv then 2 * (Numerics.Id j x - ∑ x_1 ∈ range mf, Pm k x_1 j * Numerics.Ct k x_1 x) else ∑ x_1 ∈ range nd, Lm k x_1 j * Lm k x_1 (x - nv)) * if x < nv then v x else d (x - nv)) = …
    rw [ap, sum_mul]; /-> ⊢ … = ∑ i ∈ range nv, 2 * (Numerics.Id j i - ∑ p ∈ range mf, Pm k p j * Numerics.Ct k p i) * v i * d j -/ exact rc fun a ha => by simp only [ha, if_true]; /-> a : ℕ;  ha : a < nv  ⊢ d j * (2 * (Numerics.Id j a - ∑ x ∈ range mf, Pm k x j * Numerics.Ct k x a)) * v a = 2 * (Numerics.Id j a - ∑ x ∈ range mf, Pm k x j * Numerics.Ct k x a) * v a * d j -/ ring
  rw [K] at P; simp only [q1_add, q1_sub, q1_cmul, q1_rk, aAP, aDR, aRX, ap_cmul, ap_sub, ap_sum, aB, a0, a1, aSX] at P
  unfold rk at P; simp only [q1_sum, q1_rank] at P
  clear K aAP aDR aRX aB a0 a1 aSX aSP mSF mSb eρ ey
  have e1 : ∑ j ∈ range nd, ap v (Numerics.Id j) * ap v (Numerics.Id j) = ∑ j ∈ range nd, z j ^ 2 := rc fun j hj => by rw [vz j hj, sq]
  have e2 : ∑ j ∈ range nd, ap v (Numerics.ZP k j) * ap v (Numerics.ZP k j) = ∑ j ∈ range nd, (z j - y j) ^ 2 := rc fun j hj => by rw [aZ j hj, sq]
  have e3 : ∑ j ∈ range nd, ap v (Numerics.ZP k j) * rs kS (ph k j) (rho0 k y χs) = ∑ j ∈ range nd, rs kS (ph k j) (rho0 k y χs) * (z j - y j) := rc fun j hj => by rw [aZ j hj, mul_comm]
  have e4 : ∑ j ∈ range mf, (ap v fun a => EC k a j) * ap v (Numerics.Id (nd + j)) = ∑ j ∈ range mf, E j * t j := rc fun j hj => by rw [vt j hj]
  have e5 : ∑ j ∈ range 3, DC k j * ap v (Numerics.Ct k j) * ap v (Numerics.Ct k j) + ∑ j ∈ range nd, DL k j * ap v (Numerics.YP k j) * ap v (Numerics.YP k j) = dvq k (cc k z t) y :=
    congrArg₂ _ (rc fun j hj => by rw [aC j (by omega)]; ring) (rc fun j hj => by rw [aY j hj]; /-> j : ℕ;  hj : j < nd  ⊢ DL k j * (y j - if j < 3 then La k j * cc k z t j else 0) * (y j - if j < 3 then La k j * cc k z t j else 0) = DL k j * (y j - if j < 3 then La k j * cc k z t j else 0) ^ 2 -/ ring)
  have e6 : ∑ j ∈ range mf, ap v (Numerics.Ct k j) * ∑ p ∈ range mf, hb k j p * ap v (Numerics.Ct k p) = q1 mf (hb k) (cc k z t) :=
    rc fun j hj => by rw [mul_sum]; /-> j : ℕ;  hj : j < mf  ⊢ ∑ i ∈ range mf, ap v (Numerics.Ct k j) * (hb k j i * ap v (Numerics.Ct k i)) = ∑ b ∈ range mf, (fun a b => cc k z t a * hb k a b * cc k z t b) j b -/ exact rc fun p hp => by rw [aC j hj, aC p hp, ← mul_assoc]
  have e7 : ∑ j ∈ range nd, 2 * (ap v (Numerics.Id j) - ∑ p ∈ range mf, Pm k p j * ap v (Numerics.Ct k p)) * d j =
      2 * ∑ j ∈ range nd, z j * d j - 2 * ∑ p ∈ range mf, (∑ j ∈ range nd, Pm k p j * d j) * cc k z t p := by
    simp only [sum_mul]; rw [sum_comm, ← mul_sub, ← sum_sub_distrib, mul_sum]
    --> ⊢ … = ∑ i ∈ range nd, 2 * (z i * d i - ∑ x ∈ range mf, Pm k x i * d i * cc k z t x)
    refine rc fun j hj => ?_
    --> j : ℕ;  hj : j < nd  ⊢ … = 2 * (z j * d j - ∑ x ∈ range mf, Pm k x j * d j * cc k z t x)
    rw [vz j hj, mul_assoc, sub_mul, sum_mul]; congr 2; /-> ⊢ ∑ i ∈ range mf, Pm k i j * ap v (Numerics.Ct k i) * d j = ∑ x ∈ range mf, Pm k x j * d j * cc k z t x -/ exact rc fun p hp => by rw [aC p hp]; /-> p : ℕ;  hp : p < mf  ⊢ Pm k p j * cc k z t p * d j = Pm k p j * d j * cc k z t p -/ ring
  have e8 : ∑ j ∈ range nd, (ap v fun a => Ph k a j) * rs kS (ph k j) χs = rs kS (lc nd (ph k) y) χs := by rw [rs_lcl]; /-> ⊢ ∑ j ∈ range nd, (ap v fun a => Ph k a j) * rs kS (ph k j) χs = ∑ i ∈ range nd, rs kS (ph k i) χs * y i -/ exact rc fun _ _ => mul_comm _ _
  rw [e1, e2, e3, e4, e6, e7, e8] at P; simp only [← sq] at P
  rw [lhs1, Dp]; /-> ⊢ q1 mf (hb k) (cc k z t) + 2 * ∑ p ∈ range mf, (∑ j ∈ range nd, Pm k p j * d j) * cc k z t p - ∑ b ∈ range nd, (∑ j ∈ range nd, Lm k b j * d j) ^ 2 ≤ … - 1 / thr * (rs kD (rho0 k y χs + lc mf (fb k) E) (rho0 k y χs + lc mf (fb k) E) - ∑ j ∈ range nd, rs kS (ph k j) (rho0 k y χs + lc mf (fb k) E) ^ 2) - dvq k (cc k z t) y -/ linarith
lemma Phi_T (y) : rs kT (Phi nd y) (Phi nd y) ≤ ∑ κ ∈ KK, ∑ j ∈ range nd, y κ j ^ 2 := by
  rw [Phi, tot_rs iT (lab_Phi _ _) (lab_Phi _ _)]; refine sum_le_sum fun κ _ => ?_
  --> κ : ℕ × ℕ;  x✝ : κ ∈ KK
  --> ⊢ rs kT (lc nd (ph (k8 κ.2)) (y κ)) (lc nd (ph (k8 κ.2)) (y κ)) ≤ ∑ j ∈ range nd, y κ j ^ 2
  have := psd_q1 (f_TT H _ (k8_lt κ.2)) (y κ)
  --> this : 0 ≤ q1 nd (fun a b => (if a = b then 1 else 0) - Numerics.mTT (k8 κ.2) a b) (y κ)
  simp only [q1_sub, q1_diag, one_mul, sub_nonneg] at this
  --> this : q1 nd (Numerics.mTT (k8 κ.2)) (y κ) ≤ ∑ x ∈ range nd, y κ x ^ 2
  rw [rs_q1]; simp only [ph, rs_CB iT nT]; /-> ⊢ q1 nd (fun a b => ∑ j ∈ range (2 * nB), UC (k8 κ.2) b j * ∑ i ∈ range (2 * nB), UC (k8 κ.2) a i * gT Numerics.kT 0 0 (k8 κ.2) i j) (y κ) ≤ ∑ j ∈ range nd, y κ j ^ 2 -/ exact this
omit H in
def kDl (g h : Gs) : ℝ := kVt g h + -1 * kVs g h
omit H in
lemma kDl_mir (g h) : kDl (mir g) (mir h) = kDl g h := by rw [kDl, kVt_mir, iVs.2, kDl]
lemma ndV {k q l} (hk : k < 14) (hq : q < 14) (hl : l < 3) (j) : rs kDl (xt k (ph (k8 k) l)) (xt q (ph (k8 q) j)) = dV k l q j := by
  obtain ⟨-, -, -, -, -, -, a, b⟩ := f_th H
  --> a : Numerics.nLo ≤ nB;  b : ∀ k < 8, ∀ l < 3, ∀ i < 2 * nB, i < 2 * Numerics.nLo ∨ UC k l i = 0
  have e : ∀ m, fn kDl (xt k (ph (k8 k) l)) (OG m) = conj ⟨Numerics.dVr k l m, Numerics.dVi k l m⟩ := fun m => by
    --> m : ℕ
    --> ⊢ fn kDl (xt k (ph (k8 k) l)) (OG m) = (starRingEnd ℂ) { re := Numerics.dVr k l m, im := Numerics.dVi k l m }
    rw [fn, ph, xt_CB hk, CB_lc, ev_lc, ← sum_subset (range_mono (Nat.mul_le_mul_left 2 a)) fun i h1 h2 => by
      --> i : ℕ;  h1 : i ∈ range (2 * nB);  h2 : i ∉ range (2 * Numerics.nLo)
      --> ⊢ ↑(Numerics.xs k i * UC (k8 k) l i) * (ev fun x => ↑(kDl x (OG m))) (EE (↑k) (GL' (0 + i / 2)) (i % 2)) = 0
      simp [(b _ (k8_lt k) l hl i (mem_range.1 h1)).resolve_left (mem_range.not.1 h2)]]
    --> ⊢ (starRingEnd ℂ) (∑ x ∈ range (2 * Numerics.nLo), ↑(Numerics.xs k x * UC (k8 k) l x) * (ev fun x => ↑(kDl x (OG m))) (EE (↑k) (GL' (0 + x / 2)) (x % 2))) = …
    congr 1; simp only [ev_EE', mul_sum, zero_add]
    --> ⊢ ∑ x ∈ range (2 * Numerics.nLo), ∑ i ∈ range 28, ↑(Numerics.xs k x * UC (k8 k) l x) * ({ re := Numerics.er k (x % 2) i, im := Numerics.ei k (x % 2) i } * ↑(kDl (act i (GL' (x / 2))) (OG m))) = …
    apply Complex.ext <;> simp only [Complex.re_sum, Complex.im_sum] <;> refine rc fun i _ => rc fun g hg => ?_ <;>
      simp [Numerics.dcr, Numerics.dci, Numerics.dV0, nVt, nVs H, OG_at _ hg, kDl] <;> ring
  rw [rs, ses, ph.eq_1 (k8 q), xt_CB hq, CB_lc, ev_lc, Complex.re_sum]; refine rc fun i _ => ?_
  --> i : ℕ;  x✝ : i < 2 * nB
  --> ⊢ (↑(Numerics.xs q i * UC (k8 q) j i) * (ev (fn kDl (xt k (ph (k8 k) l)))) (EE (↑q) (GL' (0 + i / 2)) (i % 2))).re = Numerics.xs q i * UC (k8 q) j i * Numerics.dV2 k l q i
  rw [Complex.re_ofReal_mul, ev_EE', Complex.re_sum]; congr 1; refine rc fun g hg => ?_
  --> g : ℕ;  hg : g < 28
  --> ⊢ ({ re := Numerics.er q (i % 2) g, im := Numerics.ei q (i % 2) g } * fn kDl (xt k (ph (k8 k) l)) (act g (GL' (0 + i / 2)))).re = Numerics.er q (i % 2) g * Numerics.dVr k l (28 * (i / 2) + g) + Numerics.ei q (i % 2) g * Numerics.dVi k l (28 * (i / 2) + g)
  rw [← OG_at _ hg, e]; /-> ⊢ (… * (starRingEnd ℂ) { re := Numerics.dVr k l (28 * (0 + i / 2) + g), im := Numerics.dVi k l (28 * (0 + i / 2) + g) }).re = … -/ simp
omit H in
def dvl (c : ℕ × ℕ → ℕ → ℝ) : ℝ := ∑ κ ∈ KK, ∑ l ∈ range 3, ∑ q ∈ range 14, ∑ j ∈ range 3, La (k8 κ.2) l * c κ l * dV κ.2 l q j * (La (k8 q) j * c (κ.1, q) j)
lemma dV_le (c y) : rs kVt (Phi nd y) (Phi nd y) - rs kVs (Phi nd y) (Phi nd y) ≤ dvl c + ∑ κ ∈ KK, dvq (k8 κ.2) (c κ) (y κ) := by
  have d : ∀ F, rs kVt F F - rs kVs F F = rs kDl F F := fun F => by unfold kDl; rw [rs_add, rs_cmul]; /-> F : Gs →₀ ℂ  ⊢ rs kVt F F - rs kVs F F = rs kVt F F + -1 * rs kVs F F -/ ring
  have sy : ∀ g h, kDl g h = kDl h g := fun g h => by simp only [kDl, kVt, kVs, kP, kS_comm g h, pr_comm g h]
  have X : ∀ x n y, rs kDl (Phi 3 x) (Phi n y) = ∑ κ ∈ KK, ∑ l ∈ range 3, ∑ q ∈ range 14, ∑ j ∈ range n, x κ l * dV κ.2 l q j * y (κ.1, q) j := fun x n y => by
    --> x : ℕ × ℕ → ℕ → ℝ;  n : ℕ
    --> ⊢ rs kDl (Phi 3 x) (Phi n y) = ∑ κ ∈ KK, ∑ l ∈ range 3, ∑ q ∈ range 14, ∑ j ∈ range n, x κ l * dV κ.2 l q j * y (κ.1, q) j
    rw [Phi, rs_suml]; refine sum_congr rfl fun κ hκ => ?_
    --> κ : ℕ × ℕ;  hκ : κ ∈ KK  ⊢ rs kDl (TT κ (lc 3 (ph (k8 κ.2)) (x κ))) (Phi n y) = …
    rw [Phi, tot_mir kDl_mir hκ (lab_Phi _ _ κ) (lab_Phi _ _), sum_comm]; refine rc fun q hq => ?_
    --> q : ℕ;  hq : q < 14
    --> ⊢ rs kDl (xt κ.2 ((fun κ => lc 3 (ph (k8 κ.2)) (x κ)) κ)) (xt q (lc n (ph (k8 (κ.1, q).2)) (y (κ.1, q)))) = ∑ x_1 ∈ range 3, ∑ j ∈ range n, x κ x_1 * dV κ.2 x_1 q j * y (κ.1, q) j
    rw [xt_lc, xt_lc, rs_lcl]; refine rc fun l hl => ?_
    --> l : ℕ;  hl : l < 3
    --> ⊢ rs kDl (xt κ.2 (ph (k8 κ.2) l)) (lc n (fun i => xt q (ph (k8 (κ.1, q).2) i)) (y (κ.1, q))) * x κ l = ∑ j ∈ range n, x κ l * dV κ.2 l q j * y (κ.1, q) j
    rw [rs_lcr, sum_mul]; /-> ⊢ ∑ i ∈ range n, rs kDl (xt κ.2 (ph (k8 κ.2) l)) (xt q (ph (k8 (κ.1, q).2) i)) * y (κ.1, q) i * x κ l = … -/ exact rc fun j _ => by rw [ndV H (KK_lt hκ) hq hl]; /-> j : ℕ;  x✝ : j < n  ⊢ dV κ.2 l q j * y (κ.1, q) j * x κ l = x κ l * dV κ.2 l q j * y (κ.1, q) j -/ ring
  let x := fun (κ : ℕ × ℕ) l => La (k8 κ.2) l * c κ l
  let w := fun κ j => y κ j - if j < 3 then x κ j else 0
  have e : Phi nd y = Phi 3 x + Phi nd w := by
    rw [Phi_sub]; suffices (Phi nd fun κ j => if j < 3 then x κ j else 0) = Phi 3 x by rw [this]; /-> this : (Phi nd fun κ j => if j < 3 then x κ j else 0) = Phi 3 x  ⊢ Phi nd y = Phi 3 x + (Phi nd y - Phi 3 x) -/ abel
    simp only [Phi, lc, apply_ite Complex.ofReal, ite_smul, Complex.ofReal_zero, zero_smul, sum_lt (f_th H).2.2.2.2.2.1]
  have a := dV_T H (Phi nd w)
  --> a : rs kVt (Phi nd w) (Phi nd w) - rs kVs (Phi nd w) (Phi nd w) ≤ 16856e-6 * rs kT (Phi nd w) (Phi nd w)
  rw [d] at a ⊢
  --> a : rs kDl (Phi nd w) (Phi nd w) ≤ 16856e-6 * rs kT (Phi nd w) (Phi nd w)
  --> ⊢ rs kDl (Phi nd y) (Phi nd y) ≤ dvl c + ∑ κ ∈ KK, dvq (k8 κ.2) (c κ) (y κ)
  rw [e, rs_addl, rs_addr, rs_addr, rs_comm sy (Phi nd w) (Phi 3 x), show rs kDl (Phi 3 x) (Phi 3 x) = dvl c from X _ _ _]
  --> ⊢ dvl c + rs kDl (Phi 3 x) (Phi nd w) + (rs kDl (Phi 3 x) (Phi nd w) + rs kDl (Phi nd w) (Phi nd w)) ≤ …
  suffices 2 * rs kDl (Phi 3 x) (Phi nd w) ≤ ∑ κ ∈ KK, ∑ l ∈ range 3, DC (k8 κ.2) l * c κ l ^ 2 + ∑ κ ∈ KK, ∑ j ∈ range nd, (DL (k8 κ.2) j - 0.016856) * w κ j ^ 2 by
    --> this : 2 * rs kDl (Phi 3 x) (Phi nd w) ≤ ∑ κ ∈ KK, ∑ l ∈ range 3, DC (k8 κ.2) l * c κ l ^ 2 + ∑ κ ∈ KK, ∑ j ∈ range nd, (DL (k8 κ.2) j - 16856e-6) * w κ j ^ 2
    have b := Phi_T H w
    --> b : rs kT (Phi nd w) (Phi nd w) ≤ ∑ κ ∈ KK, ∑ j ∈ range nd, w κ j ^ 2
    simp only [sub_mul, sum_sub_distrib, ← mul_sum, dvq, sum_add_distrib] at this ⊢; /-> this : 2 * rs kDl (Phi 3 x) (Phi nd w) ≤ … + (∑ x ∈ KK, ∑ x_1 ∈ range nd, DL (k8 x.2) x_1 * w x x_1 ^ 2 - 16856e-6 * ∑ i ∈ KK, ∑ i_1 ∈ range nd, w i i_1 ^ 2)  ⊢ … ≤ dvl c + (∑ x ∈ KK, ∑ j ∈ range 3, DC (k8 x.2) j * c x j ^ 2 + ∑ x ∈ KK, ∑ j ∈ range nd, DL (k8 x.2) j * (y x j - if j < 3 then La (k8 x.2) j * c x j else 0) ^ 2) -/ linarith
  clear_value w
  calc _ ≤ ∑ κ ∈ KK, ∑ l ∈ range 3, ∑ q ∈ range 14, ∑ j ∈ range nd, (|dV κ.2 l q j| * (Numerics.sw (k8 q) j / Numerics.sl (k8 κ.2) l) * x κ l ^ 2 +
        |dV κ.2 l q j| * (Numerics.sl (k8 κ.2) l / Numerics.sw (k8 q) j) * w (κ.1, q) j ^ 2) := by
        rw [X]; simp only [mul_sum]; refine sum_le_sum fun κ hκ => rl fun l hl => rl fun q hq => rl fun j hj => ?_
        --> κ : ℕ × ℕ;  hκ : κ ∈ KK;  l : ℕ;  hl : l < 3;  q : ℕ;  hq : q < 14;  j : ℕ;  hj : j < nd
        --> ⊢ 2 * (x κ l * dV κ.2 l q j * w (κ.1, q) j) ≤ … + …
        have p := div_pos (f_DL H q hq j hj).1 (f_DC H _ (KK_lt hκ) l hl).1
        --> p : 0 < Numerics.sw (k8 q) j / Numerics.sl (k8 κ.2) l
        rw [← inv_div (Numerics.sw _ _)]; generalize Numerics.sw _ _ / _ = s at p; generalize dV _ _ _ _ = m; generalize x κ l = a; generalize w _ j = b
        --> s : ℝ;  p : 0 < s;  m a b : ℝ  ⊢ 2 * (a * m * b) ≤ |m| * s * a ^ 2 + |m| * s⁻¹ * b ^ 2
        refine le_of_mul_le_mul_left ?_ p
        --> ⊢ s * (2 * (a * m * b)) ≤ s * (|m| * s * a ^ 2 + |m| * s⁻¹ * b ^ 2)
        rw [show s * (|m| * s * a ^ 2 + |m| * s⁻¹ * b ^ 2) = |m| * (s ^ 2 * a ^ 2 + b ^ 2) by field_simp]
        --> ⊢ s * (2 * (a * m * b)) ≤ |m| * (s ^ 2 * a ^ 2 + b ^ 2)
        linarith [mul_nonneg (sub_nonneg.2 (le_abs_self m)) (sq_nonneg (s * a + b)), mul_nonneg (sub_nonneg.2 (neg_abs_le m)) (sq_nonneg (s * a - b))]
    _ ≤ _ := by
      simp only [sum_add_distrib]; apply add_le_add
      --> ⊢ ∑ x_1 ∈ KK, ∑ x_2 ∈ range 3, ∑ x_3 ∈ range 14, ∑ x_4 ∈ range nd, |dV x_1.2 x_2 x_3 x_4| * (Numerics.sw (k8 x_3) x_4 / Numerics.sl (k8 x_1.2) x_2) * x x_1 x_2 ^ 2 ≤ …
      · refine sum_le_sum fun κ hκ => rl fun l hl => ?_
        --> κ : ℕ × ℕ;  hκ : κ ∈ KK;  l : ℕ;  hl : l < 3
        --> ⊢ ∑ x_1 ∈ range 14, ∑ x_2 ∈ range nd, |dV κ.2 l x_1 x_2| * (Numerics.sw (k8 x_1) x_2 / Numerics.sl (k8 κ.2) l) * x κ l ^ 2 ≤ DC (k8 κ.2) l * c κ l ^ 2
        simp only [← sum_mul]; rw [mul_pow, ← mul_assoc]; /-> ⊢ (∑ i ∈ range 14, ∑ i_1 ∈ range nd, |dV κ.2 l i i_1| * (Numerics.sw (k8 i) i_1 / Numerics.sl (k8 κ.2) l)) * La (k8 κ.2) l ^ 2 * c κ l ^ 2 ≤ DC (k8 κ.2) l * c κ l ^ 2 -/ exact mul_le_mul_of_nonneg_right (f_DC H _ (KK_lt hκ) l hl).2 (sq_nonneg _)
      --> ⊢ ∑ x ∈ KK, ∑ x_1 ∈ range 3, ∑ x_2 ∈ range 14, ∑ x_3 ∈ range nd, |dV x.2 x_1 x_2 x_3| * (Numerics.sl (k8 x.2) x_1 / Numerics.sw (k8 x_2) x_3) * w (x.1, x_2) x_3 ^ 2 ≤ …
      · simp only [KK, sum_product]; refine rl fun r _ => ?_
        --> r : ℕ;  x✝ : r < 2
        --> ⊢ ∑ x ∈ range 14, ∑ x_1 ∈ range 3, ∑ x_2 ∈ range 14, ∑ x_3 ∈ range nd, |dV x x_1 x_2 x_3| * (Numerics.sl (k8 x) x_1 / Numerics.sw (k8 x_2) x_3) * w (r, x_2) x_3 ^ 2 ≤ ∑ x ∈ range 14, ∑ x_1 ∈ range nd, (DL (k8 x) x_1 - 16856e-6) * w (r, x) x_1 ^ 2
        rw [rc fun _ _ => sum_comm, sum_comm]; refine rl fun q hq => ?_
        --> q : ℕ;  hq : q < 14
        --> ⊢ ∑ x ∈ range 14, ∑ x_1 ∈ range 3, ∑ x_2 ∈ range nd, |dV x x_1 q x_2| * (Numerics.sl (k8 x) x_1 / Numerics.sw (k8 q) x_2) * w (r, q) x_2 ^ 2 ≤ ∑ x ∈ range nd, (DL (k8 q) x - 16856e-6) * w (r, q) x ^ 2
        rw [rc fun _ _ => sum_comm, sum_comm]; refine rl fun j hj => ?_
        --> j : ℕ;  hj : j < nd
        --> ⊢ ∑ x ∈ range 14, ∑ x_1 ∈ range 3, |dV x x_1 q j| * (Numerics.sl (k8 x) x_1 / Numerics.sw (k8 q) j) * w (r, q) j ^ 2 ≤ (DL (k8 q) j - 16856e-6) * w (r, q) j ^ 2
        simp only [← sum_mul]; /-> ⊢ (∑ i ∈ range 14, ∑ i_1 ∈ range 3, |dV i i_1 q j| * (Numerics.sl (k8 i) i_1 / Numerics.sw (k8 q) j)) * w (r, q) j ^ 2 ≤ … -/ exact mul_le_mul_of_nonneg_right (le_sub_iff_add_le.2 (f_DL H q hq j hj).2) (sq_nonneg _)
lemma one_real (u : NS) (w : Gs →₀ ℂ) :
    ∑ κ ∈ KK, lhs1 (k8 κ.2) (fun p => bv Sf u κ (fb (k8 κ.2) p)) (fun j => bv Sf (fu w) κ (ph (k8 κ.2) j)) - dvl (fun κ p => bv Sf u κ (fb (k8 κ.2) p))
      - 1 / thw * (rs kD w w - ∑ κ ∈ KK, ∑ j ∈ range nd, bv Sf (fu w) κ (ph (k8 κ.2) j) ^ 2) ≤ hq u + 2 * (Sf (fu w) u).re := by
  obtain ⟨t0, tr, tw, tl, ts, -⟩ := f_th H
  --> t0 : 0 ≤ th0;  tr : 0 < thr;  tw : 0 < thw;  tl : 0 < lam;  ts : thp + thr + thw + 9 / 8 * lam ≤ 1
  obtain ⟨z, hz⟩ : ∃ z : ℕ × ℕ → ℕ → ℝ, ∀ κ j, bv Tf u κ (ph (k8 κ.2) j) = z κ j := ⟨_, fun _ _ => rfl⟩
  obtain ⟨τ, hτ⟩ : ∃ τ, (Tf u u).re = τ + ∑ κ ∈ KK, ∑ j ∈ range nd, z κ j ^ 2 := ⟨_, (sub_add_cancel _ _).symm⟩
  obtain ⟨η, hη⟩ : ∃ η, u = fu (Phi nd z) + η := ⟨_, (add_sub_cancel _ _).symm⟩
  have hU : ∀ y, (Tf (u - fu (Phi nd y)) (u - fu (Phi nd y))).re ≤ τ + ∑ κ ∈ KK, ∑ j ∈ range nd, (z κ j - y κ j) ^ 2 := fun y => by
    --> y : ℕ × ℕ → ℕ → ℝ
    --> ⊢ (Tf (u - fu (Phi nd y)) (u - fu (Phi nd y))).re ≤ τ + ∑ κ ∈ KK, ∑ j ∈ range nd, (z κ j - y κ j) ^ 2
    have := Phi_T H y
    --> this : rs kT (Phi nd y) (Phi nd y) ≤ ∑ κ ∈ KK, ∑ j ∈ range nd, y κ j ^ 2
    rw [hT.subq, Tf_fu, ← rs, hτ]; nth_rw 1 [Phi]; rw [bv_tot hT]
    --> ⊢ τ + ∑ κ ∈ KK, ∑ j ∈ range nd, z κ j ^ 2 - 2 * ∑ κ ∈ KK, bv Tf u κ (lc nd (ph (k8 κ.2)) (y κ)) + rs kT (Phi nd y) (Phi nd y) ≤ …
    simp only [bv_lc hT, hz, sub_sq, sum_add_distrib, sum_sub_distrib, mul_assoc, ← mul_sum, mul_comm (y _ _) (z _ _)]; /-> ⊢ … - 2 * ∑ x ∈ KK, ∑ x_1 ∈ range nd, z x x_1 * y x x_1 + rs kT (Phi nd y) (Phi nd y) ≤ τ + (∑ x ∈ KK, ∑ x_1 ∈ range nd, z x x_1 ^ 2 - 2 * ∑ i ∈ KK, ∑ i_1 ∈ range nd, z i i_1 * y i i_1 + ∑ x ∈ KK, ∑ x_1 ∈ range nd, y x x_1 ^ 2) -/ linarith
  have SP : ∀ y w, (Sf (fu w) (fu (Phi nd y))).re = ∑ κ ∈ KK, ∑ j ∈ range nd, y κ j * bv Sf (fu w) κ (ph (k8 κ.2) j) := fun y w => by
    --> y : ℕ × ℕ → ℕ → ℝ
    --> ⊢ (Sf (fu w) (fu (Phi nd y))).re = ∑ κ ∈ KK, ∑ j ∈ range nd, y κ j * bv Sf (fu w) κ (ph (k8 κ.2) j)
    rw [hS.re, Phi, bv_tot hS]; /-> ⊢ ∑ κ ∈ KK, bv Sf (fu w) κ (lc nd (ph (k8 κ.2)) (y κ)) = … -/ simp only [bv_lc hS]
  have L0 : ∀ w, ∀ θ > 0, -(2 * (Sf (fu w) η).re) - 1 / θ * (rs kD w w - ∑ κ ∈ KK, ∑ j ∈ range nd, bv Sf (fu w) κ (ph (k8 κ.2) j) ^ 2) ≤ θ * τ := fun w θ hθ => by
    --> θ : ℝ;  hθ : θ > 0  ⊢ -(2 * (Sf (fu w) η).re) - 1 / θ * … ≤ θ * τ
    have a := (dual (((-θ⁻¹ : ℝ) : ℂ) • w) _).trans (hU fun κ j => z κ j - -θ⁻¹ * bv Sf (fu w) κ (ph (k8 κ.2) j))
    --> a : 2 * (Sf (fu (↑(-θ⁻¹) • w)) (u - fu (Phi nd fun κ j => z κ j - -θ⁻¹ * bv Sf (fu w) κ (ph (k8 κ.2) j)))).re - (ses kD (↑(-θ⁻¹) • w) (↑(-θ⁻¹) • w)).re ≤ τ + ∑ κ ∈ KK, ∑ j ∈ range nd, (z κ j - (z κ j - -θ⁻¹ * bv Sf (fu w) κ (ph (k8 κ.2) j))) ^ 2
    rw [Phi_sub, map_sub, hη, add_sub_sub_cancel, ← rs, rs_smull, rs_smulr, map_smul, hS.smull, Complex.conj_ofReal, Complex.re_ofReal_mul, hS.add, Complex.add_re, SP] at a
    --> a : 2 * (-θ⁻¹ * ((Sf (fu w) η).re + ∑ κ ∈ KK, ∑ j ∈ range nd, … * bv Sf (fu w) κ (ph (k8 κ.2) j))) - -θ⁻¹ * (-θ⁻¹ * rs kD w w) ≤ …
    simp only [sub_sub_cancel, mul_pow, mul_assoc, ← mul_sum, ← sq] at a
    --> a : 2 * (-θ⁻¹ * ((Sf (fu w) η).re + -θ⁻¹ * ∑ i ∈ KK, ∑ i_1 ∈ range nd, bv Sf (fu w) i (ph (k8 i.2) i_1) ^ 2)) - -θ⁻¹ * (-θ⁻¹ * rs kD w w) ≤ τ + (-θ⁻¹) ^ 2 * ∑ i ∈ KK, ∑ i_1 ∈ range nd, bv Sf (fu w) i (ph (k8 i.2) i_1) ^ 2
    refine le_of_eq_of_le ?_ (mul_le_mul_of_nonneg_left (sub_le_iff_le_add.2 a) hθ.le); field_simp; /-> ⊢ -(2 * (Sf (fu w) η).re * θ) - (rs kD w w - ∑ x ∈ KK, ∑ x_1 ∈ range nd, bv Sf (fu w) x (ph (k8 x.2) x_1) ^ 2) = -(2 * ((Sf (fu w) η).re * θ + -∑ x ∈ KK, ∑ x_1 ∈ range nd, bv Sf (fu w) x (ph (k8 x.2) x_1) ^ 2)) - rs kD w w - ∑ x ∈ KK, ∑ x_1 ∈ range nd, bv Sf (fu w) x (ph (k8 x.2) x_1) ^ 2 -/ ring
  have bt1 : ∀ {κ}, κ ∈ KK → ∀ {F G}, Lab (k8 κ.2) F → LabS G → bv Sf (fu (tot G)) κ F = rs kS F (G κ) := fun hκ F G a b => by rw [bv, Sf_fu]; /-> κ✝ : ℕ × ℕ;  hκ : κ✝ ∈ KK;  F : Gs →₀ ℂ;  G : ℕ × ℕ → Gs →₀ ℂ;  a : Lab (↑(k8 κ✝.2)) F;  b : LabS G  ⊢ (ses kS (TT κ✝ F) (tot G)).re = rs kS F (G κ✝) -/ exact tot_rs1 iS hκ a b
  have L1 : ∀ {ρ}, LabS ρ → ∀ θ > 0, -(2 * ∑ κ ∈ KK, bv Sf η κ (ρ κ)) - 1 / θ * ∑ κ ∈ KK, Dp (k8 κ.2) (ρ κ) ≤ θ * τ := fun {ρ} l θ hθ => by
    --> ρ : ℕ × ℕ → Gs →₀ ℂ;  l : LabS ρ;  θ : ℝ;  hθ : θ > 0
    --> ⊢ -(2 * ∑ κ ∈ KK, bv Sf η κ (ρ κ)) - 1 / θ * ∑ κ ∈ KK, Dp (k8 κ.2) (ρ κ) ≤ θ * τ
    refine le_of_eq_of_le ?_ (L0 (tot ρ) θ hθ)
    --> ⊢ … = -(2 * (Sf (fu (tot ρ)) η).re) - 1 / θ * (rs kD (tot ρ) (tot ρ) - ∑ κ ∈ KK, ∑ j ∈ range nd, bv Sf (fu (tot ρ)) κ (ph (k8 κ.2) j) ^ 2)
    rw [bv_tot hS, tot_rs iD l l, ← sum_sub_distrib]; congr 2; /-> ⊢ ∑ κ ∈ KK, Dp (k8 κ.2) (ρ κ) = ∑ x ∈ KK, (rs kD (ρ x) (ρ x) - ∑ j ∈ range nd, bv Sf (fu (tot ρ)) x (ph (k8 x.2) j) ^ 2) -/ exact sum_congr rfl fun κ hκ => by simp only [bt1 hκ (lab_ph _ _) l, Dp]
  have L2 : ∑ κ ∈ KK, ∑ b ∈ range (2 * nb), bv Sf η κ (bt (k8 κ.2) b) ^ 2 ≤ lam * τ := by
    have a := L1 (ρ := fun κ => lc (2 * nb) (bt (k8 κ.2)) fun b => -bv Sf η κ (bt (k8 κ.2) b)) (fun κ => Lab.lc (lab_bt _) _ _) lam tl
    --> a : -(2 * ∑ κ ∈ KK, bv Sf η κ (lc (2 * nb) (bt (k8 κ.2)) fun b => -bv Sf η κ (bt (k8 κ.2) b))) - 1 / lam * ∑ κ ∈ KK, Dp (k8 κ.2) (lc (2 * nb) (bt (k8 κ.2)) fun b => -bv Sf η κ (bt (k8 κ.2) b)) ≤ lam * τ
    have b : ∀ k < 8, ∀ x, Dp k (lc (2 * nb) (bt k) x) ≤ lam * ∑ b ∈ range (2 * nb), x b ^ 2 := fun k hk x => by
      --> k : ℕ;  hk : k < 8;  x : ℕ → ℝ  ⊢ Dp k (lc (2 * nb) (bt k) x) ≤ lam * ∑ b ∈ range (2 * nb), x b ^ 2
      have mSb : ∀ j b, Numerics.mSb k j b = rs kS (ph k j) (bt k b) := fun j b => by rw [bt, rs_smulr, ph, rs_CB1 iS nS]; rfl
      have mD : ∀ a b, bw (a / 2) * (bw (b / 2) * Numerics.gDb k b a) = rs kD (bt k a) (bt k b) := fun a b => by
        --> a b : ℕ  ⊢ bw (a / 2) * (bw (b / 2) * Numerics.gDb k b a) = rs kD (bt k a) (bt k b)
        rw [bt, bt, rs_smull, rs_smulr, rs, ses_EE iD (fun t => GL' (oB + t)) fun t => GL' (oB + t), gT_eq nD]; /-> ⊢ … = bw (a / 2) * (bw (b / 2) * (↑(gT Numerics.kD oB oB k a b)).re) -/ rfl
      have := psd_q1 (f_Db H k hk) x
      --> this : 0 ≤ q1 (2 * nb) (fun a b => (if a = b then lam else 0) - bw (a / 2) * (bw (b / 2) * Numerics.gDb k b a) + ∑ j ∈ range nd, Numerics.mSb k j a * Numerics.mSb k j b) x
      simp only [mD, mSb, q1_add, q1_sub, q1_diag, q1_sum, q1_rank] at this
      --> this : 0 ≤ ∑ i ∈ range (2 * nb), lam * x i ^ 2 - q1 (2 * nb) (fun a b => rs kD (bt k a) (bt k b)) x + ∑ x_1 ∈ range nd, (∑ i ∈ range (2 * nb), rs kS (ph k x_1) (bt k i) * x i) * ∑ i ∈ range (2 * nb), rs kS (ph k x_1) (bt k i) * x i
      rw [Dp, rs_q1]; simp only [rs_lcr, mul_sum, ← sq] at this ⊢; /-> this : 0 ≤ … + ∑ x_1 ∈ range nd, … ^ 2  ⊢ q1 (2 * nb) (fun a b => rs kD (bt k a) (bt k b)) x - ∑ x_1 ∈ range nd, (∑ i ∈ range (2 * nb), rs kS (ph k x_1) (bt k i) * x i) ^ 2 ≤ ∑ i ∈ range (2 * nb), lam * x i ^ 2 -/ linarith
    have c := sum_le_sum (s := KK) fun κ _ => b _ (k8_lt κ.2) fun b => -bv Sf η κ (bt (k8 κ.2) b)
    --> c : ∑ i ∈ KK, Dp (k8 i.2) (lc (2 * nb) (bt (k8 i.2)) fun b => -bv Sf η i (bt (k8 i.2) b)) ≤ ∑ i ∈ KK, lam * ∑ b ∈ range (2 * nb), (-bv Sf η i (bt (k8 i.2) b)) ^ 2
    simp only [neg_sq, ← mul_sum, ← inv_mul_le_iff₀ tl] at c
    --> c : lam⁻¹ * … ≤ ∑ i ∈ KK, ∑ x ∈ range (2 * nb), bv Sf η i (bt (k8 i.2) x) ^ 2
    simp only [bv_lc hS, neg_mul, sum_neg_distrib, ← sq, one_div] at a; /-> a : -(2 * -∑ x ∈ KK, ∑ x_1 ∈ range (2 * nb), bv Sf η x (bt (k8 x.2) x_1) ^ 2) - lam⁻¹ * … ≤ lam * τ -/ linarith
  have τ0 : 0 ≤ τ := nonneg_of_mul_nonneg_right (le_trans (by positivity) L2) tl
  have sp : ∀ y {κ}, κ ∈ KK → ∀ {F}, Lab (k8 κ.2) F → bv Sf (fu (Phi nd y) + η) κ F = ∑ j ∈ range nd, rs kS (ph (k8 κ.2) j) F * y κ j + bv Sf η κ F := fun y κ hκ F l => by
    --> y : ℕ × ℕ → ℕ → ℝ;  κ : ℕ × ℕ;  hκ : κ ∈ KK;  F : Gs →₀ ℂ;  l : Lab (↑(k8 κ.2)) F
    --> ⊢ bv Sf (fu (Phi nd y) + η) κ F = ∑ j ∈ range nd, rs kS (ph (k8 κ.2) j) F * y κ j + bv Sf η κ F
    rw [bv_addu hS, Phi, bt1 hκ l (lab_Phi _ _), rs_comm kS_comm, rs_lcl]
  choose y E χ χs l1 l2 rel B using fun κ : ℕ × ℕ => block H (k8_lt κ.2) (z κ) (fun p => bv Sf η κ (fb (k8 κ.2) p)) fun j => bv Sf (fu w) κ (ph (k8 κ.2) j)
  --> y E : ℕ × ℕ → ℕ → ℝ;  χ : ℕ × ℕ → NX →₀ ℂ;  χs : ℕ × ℕ → Gs →₀ ℂ
  --> l1 : ∀ (κ : ℕ × ℕ), Lab (↑(k8 κ.2)) (χ κ);  l2 : ∀ (κ : ℕ × ℕ), Lab (↑(k8 κ.2)) (χs κ)
  --> rel : ∀ (κ : ℕ × ℕ) (a : Gs → ℂ), (ev a) (χs κ) = (ev fun p => a p.2) (χ κ)
  have ec : ∀ κ ∈ KK, cc (k8 κ.2) (z κ) (fun p => bv Sf η κ (fb (k8 κ.2) p)) = fun p => bv Sf u κ (fb (k8 κ.2) p) := fun κ hκ => funext fun p => by rw [hη, sp z hκ (lab_fb _ _), cc]
  have B' := sum_le_sum (s := KK) fun κ hκ => (ec κ hκ ▸ B κ :)
  clear B ec
  have l0 : LabS fun κ => rho0 (k8 κ.2) (y κ) (χs κ) := fun κ => ((lab_Phi _ _ κ).smul _).add ((l2 κ).smul _)
  have A1 := L1 (ρ := fun κ => rho0 (k8 κ.2) (y κ) (χs κ) + lc mf (fb (k8 κ.2)) (E κ)) (fun κ => (l0 κ).add (Lab.lc (lab_fb _) _ _)) thr tr
  --> A1 : -(2 * ∑ κ ∈ KK, bv Sf η κ (rho0 (k8 κ.2) (y κ) (χs κ) + lc mf (fb (k8 κ.2)) (E κ))) - 1 / thr * ∑ κ ∈ KK, Dp (k8 κ.2) (rho0 (k8 κ.2) (y κ) (χs κ) + lc mf (fb (k8 κ.2)) (E κ)) ≤ thr * τ
  have A2 := L0 w thw tw
  --> A2 : -(2 * (Sf (fu w) η).re) - 1 / thw * (rs kD w w - ∑ κ ∈ KK, ∑ j ∈ range nd, bv Sf (fu w) κ (ph (k8 κ.2) j) ^ 2) ≤ thw * τ
  have A3 := dV_le H (fun κ p => bv Sf u κ (fb (k8 κ.2) p)) y
  --> A3 : rs kVt (Phi nd y) (Phi nd y) - rs kVs (Phi nd y) (Phi nd y) ≤ (dvl fun κ p => bv Sf u κ (fb (k8 κ.2) p)) + ∑ κ ∈ KK, dvq (k8 κ.2) (fun p => bv Sf u κ (fb (k8 κ.2) p)) (y κ)
  obtain ⟨ξ, hξ⟩ : ∃ ξ, u - fu (Phi nd y) = ξ := ⟨_, rfl⟩
  have eu : fu (Phi nd y) + ξ = u := by rw [← hξ]; /-> ⊢ fu (Phi nd y) + (u - fu (Phi nd y)) = u -/ abel
  have ex : ξ = fu (Phi nd fun κ j => z κ j - y κ j) + η := by rw [← hξ, Phi_sub, map_sub, hη]; /-> ⊢ fu (Phi nd z) + η - fu (Phi nd y) = fu (Phi nd z) - fu (Phi nd y) + η -/ abel
  have A4 := mul_le_mul_of_nonneg_left (hU y) (show 0 ≤ thp by unfold thp; /-> ⊢ 0 ≤ th0 + 572e-4 -/ positivity)
  --> A4 : thp * (Tf (u - fu (Phi nd y)) (u - fu (Phi nd y))).re ≤ thp * (τ + ∑ κ ∈ KK, ∑ j ∈ range nd, (z κ j - y κ j) ^ 2)
  rw [hξ] at A4
  --> A4 : thp * (Tf ξ ξ).re ≤ thp * (τ + ∑ κ ∈ KK, ∑ j ∈ range nd, (z κ j - y κ j) ^ 2)
  have A5 := master H (Phi nd y) ξ (tot χ) (tot χs) fun a => by
    --> a : Gs → ℂ  ⊢ (ev a) (tot χs) = (ev fun p => a p.2) (tot χ)
    simp only [tot, map_sum, TT, map_smul, xt]; refine sum_congr rfl fun κ _ => ?_
    --> κ : ℕ × ℕ;  x✝ : κ ∈ KK
    --> ⊢ uu κ.1 • (ev a) (if κ.2 < 8 then χs κ else cjF (χs κ)) = uu κ.1 • (ev fun p => a p.2) (if κ.2 < 8 then χ κ else cjF (χ κ))
    split_ifs <;> simp only [ev_cj, rel]
  --> A5 : wq Vt (fu (Phi nd y) + ξ) ≤ rs kVt (Phi nd y) (Phi nd y) + rs kGa (Phi nd y) (Phi nd y) + 7e-8 * rs kS (Phi nd y) (Phi nd y) + 2 * (Sf (fu (tot χs)) ξ).re + 50 / 9 * (rs kVs (Phi nd y) (Phi nd y) - 2 * rs kS (Phi nd y) (tot χs) + rs kRX (tot χ) (tot χ)) + 1.38 * wq Vs ξ + 236e-4 * (Tf ξ ξ).re
  have A6 := crude1 H ξ
  --> A6 : 1.38 * wq Vs ξ ≤ 0.98 * (Sf ξ ξ).re + (th0 + 336e-4) * (Tf ξ ξ).re + ∑ b ∈ range nb, bw b ^ 2 * (28 * ∑ g ∈ range 28, ‖Sf ξ (act g (GL' (oB + b))).n‖ ^ 2)
  have A7 : ∑ b ∈ range nb, bw b ^ 2 * (28 * ∑ g ∈ range 28, ‖Sf ξ (act g (GL' (oB + b))).n‖ ^ 2) = ∑ κ ∈ KK, ∑ b ∈ range (2 * nb), bv Sf ξ κ (bt (k8 κ.2) b) ^ 2 := bump_pars ξ
  have A8 : ∑ κ ∈ KK, ∑ b ∈ range (2 * nb), bv Sf ξ κ (bt (k8 κ.2) b) ^ 2 ≤ ∑ κ ∈ KK, ∑ b ∈ range (2 * nb),
      (9 * (∑ j ∈ range nd, rs kS (ph (k8 κ.2) j) (bt (k8 κ.2) b) * (z κ j - y κ j)) ^ 2 + 9 / 8 * bv Sf η κ (bt (k8 κ.2) b) ^ 2) := sum_le_sum fun κ hκ => rl fun b _ => by
    --> κ : ℕ × ℕ;  hκ : κ ∈ KK;  b : ℕ;  x✝ : b < 2 * nb
    --> ⊢ bv Sf ξ κ (bt (k8 κ.2) b) ^ 2 ≤ 9 * (∑ j ∈ range nd, rs kS (ph (k8 κ.2) j) (bt (k8 κ.2) b) * (z κ j - y κ j)) ^ 2 + 9 / 8 * bv Sf η κ (bt (k8 κ.2) b) ^ 2
    rw [ex, sp _ hκ (lab_bt _ _)]; /-> ⊢ (∑ j ∈ range nd, … + bv Sf η κ (bt (k8 κ.2) b)) ^ 2 ≤ 9 * (∑ j ∈ range nd, rs kS (ph (k8 κ.2) j) (bt (k8 κ.2) b) * (z κ j - y κ j)) ^ 2 + … -/ exact (fun a b => by linarith only [sq_nonneg (8 * a - b)] : ∀ a b : ℝ, (a + b) ^ 2 ≤ 9 * a ^ 2 + 9 / 8 * b ^ 2) _ _
  have A9 : 0.98 * (Sf (fu (Phi nd y)) ξ).re + -1 * (Sf (fu (tot χs)) ξ).re = ∑ κ ∈ KK, (∑ j ∈ range nd, rs kS (ph (k8 κ.2) j) (rho0 (k8 κ.2) (y κ) (χs κ)) * (z κ j - y κ j) + bv Sf η κ (rho0 (k8 κ.2) (y κ) (χs κ))) := by
    rw [Phi, bv_tot hS, bv_tot hS, mul_sum, mul_sum, ← sum_add_distrib]; refine sum_congr rfl fun κ hκ => ?_
    --> κ : ℕ × ℕ;  hκ : κ ∈ KK
    --> ⊢ 0.98 * bv Sf ξ κ (lc nd (ph (k8 κ.2)) (y κ)) + -1 * bv Sf ξ κ (χs κ) = … + …
    rw [← bv_smul hS, ← bv_smul hS, ← bv_add hS, ex]; /-> ⊢ bv Sf (fu (Phi nd fun κ j => z κ j - y κ j) + η) κ (↑0.98 • lc nd (ph (k8 κ.2)) (y κ) + ↑(-1) • χs κ) = … -/ exact sp _ hκ (l0 κ)
  have A10 : (Sf u u).re = rs kS (Phi nd y) (Phi nd y) + 2 * (Sf (fu (Phi nd y)) ξ).re + (Sf ξ ξ).re := by
    rw [← eu, hS.add, hS.addl, hS.addl, Sf_fu]; simp only [Complex.add_re, hS.re ξ (fu _), rs]; /-> ⊢ (ses kS (Phi nd y) (Phi nd y)).re + (Sf (fu (Phi nd y)) ξ).re + ((Sf (fu (Phi nd y)) ξ).re + (Sf ξ ξ).re) = (ses kS (Phi nd y) (Phi nd y)).re + 2 * (Sf (fu (Phi nd y)) ξ).re + (Sf ξ ξ).re -/ ring
  have A11 : (Sf (fu w) u).re = ∑ κ ∈ KK, ∑ j ∈ range nd, z κ j * bv Sf (fu w) κ (ph (k8 κ.2) j) + (Sf (fu w) η).re := by rw [hη, hS.add, Complex.add_re, SP]
  have A12 : rs kAP (Phi nd y) (Phi nd y) = _ := tot_rs iAP (lab_Phi nd y) (lab_Phi nd y)
  --> A12 : rs kAP (Phi nd y) (Phi nd y) = ∑ κ ∈ KK, rs kAP (lc nd (ph (k8 κ.2)) (y κ)) (lc nd (ph (k8 κ.2)) (y κ))
  conv_lhs at A12 => unfold kAP; simp only [rs_add, rs_cmul]
  --> A12 : 0.97999993 * rs kS (Phi nd y) (Phi nd y) + (-59 / 9 * rs kVs (Phi nd y) (Phi nd y) + -1 * rs kGa (Phi nd y) (Phi nd y)) = …
  rw [eu, tot_rs iRX l1 l1, show rs kS (Phi nd y) (tot χs) = _ from tot_rs iS (lab_Phi _ _) l2] at A5
  --> A5 : wq Vt u ≤ … + 50 / 9 * (rs kVs (Phi nd y) (Phi nd y) - 2 * ∑ κ ∈ KK, rs kS (lc nd (ph (k8 κ.2)) (y κ)) (χs κ) + ∑ κ ∈ KK, rs kRX (χ κ) (χ κ)) + 1.38 * wq Vs ξ + 236e-4 * (Tf ξ ξ).re
  simp only [bv_add hS _ _ (rho0 _ _ _), bv_lc hS] at A1
  --> A1 : -(2 * ∑ x ∈ KK, (bv Sf η x (rho0 (k8 x.2) (y x) (χs x)) + ∑ i ∈ range mf, E x i * bv Sf η x (fb (k8 x.2) i))) - … ≤ thr * τ
  simp only [sum_add_distrib, sum_sub_distrib, ← mul_sum] at B' A1 A8 A9
  --> A1 : -(2 * (∑ x ∈ KK, … + ∑ x ∈ KK, …)) - … ≤ thr * τ
  --> A8 : … ≤ 9 * ∑ i ∈ KK, ∑ i_1 ∈ range (2 * nb), (∑ j ∈ range nd, rs kS (ph (k8 i.2) j) (bt (k8 i.2) i_1) * (z i j - y i j)) ^ 2 + 9 / 8 * ∑ i ∈ KK, ∑ i_1 ∈ range (2 * nb), bv Sf η i (bt (k8 i.2) i_1) ^ 2
  --> A9 : … = ∑ x ∈ KK, ∑ j ∈ range nd, rs kS (ph (k8 x.2) j) (rho0 (k8 x.2) (y x) (χs x)) * (z x j - y x j) + ∑ x ∈ KK, bv Sf η x (rho0 (k8 x.2) (y x) (χs x))
  rw [hq, Wf_re, ← wq]
  --> ⊢ … ≤ (Tf u u).re - wq Vt u + 0.98 * (Sf u u).re + 2 * (Sf (fu w) u).re
  have A13 : thp * (Tf ξ ξ).re = (th0 + 0.0572) * (Tf ξ ξ).re := rfl
  linarith only [B', A1, A2, A3, A4, A5, A6, A7, A8, A9, A10, A11, A12, A13, L2, hτ, mul_le_mul_of_nonneg_right ts τ0]
end H7
end

noncomputable section
namespace H7
open Finset ComplexConjugate
open Numerics (uO uR uM um uB ulab ucj uC uGU uGS uF k8 ujx)
lemma ER.OK.V' {X : ER} {Φ} (h : X.OK Φ) {a b c d} (ha : a < X.M) (hb : b < X.M) : rs (kk Φ) (tp (X.o a) (X.o b)) (tp (X.o c) (X.o d)) = m4 Φ (X.o (X.cj a)) (X.o c) (X.o (X.cj b)) (X.o d) := by
  simp only [rs, ses, ev_tp, fn, h.conj ha, h.conj hb, Complex.conj_ofReal, kk, m4]
  --> ⊢ ((ev fun g => (ev fun h => (ev fun g_1 => (ev fun h_1 => ↑(k4 Φ g_1 g h_1 h)) (X.o (X.cj b))) (X.o (X.cj a))) (X.o d)) (X.o c)).re = ((ev fun a => (ev fun b_1 => (ev fun c => (ev fun d => ↑(k4 Φ a b_1 c d)) (X.o d)) (X.o (X.cj b))) (X.o c)) (X.o (X.cj a))).re
  rw [ev22]; /-> ⊢ ((ev fun c_1 => (ev fun d_1 => (ev fun a => (ev fun b => ↑(k4 Φ c_1 a d_1 b)) (X.o d)) (X.o c)) (X.o (X.cj b))) (X.o (X.cj a))).re = … -/ exact congrArg (fun f => (ev f _).re) (funext fun g => ev_comm _ _ _)
lemma kk_symm (Φ p q) : kk Φ p q = kk Φ q p := by rw [kk, k4_12, k4_34, kk]
lemma rs_symm {X : Type} {I : X → X → ℝ} (h : ∀ x y, I x y = I y x) (F G) : (ses I F G).re = (ses I G F).re := by rw [← ses_herm h]; /-> ⊢ ((starRingEnd ℂ) (ses I G F)).re = (ses I G F).re -/ rfl
lemma kk_tp (Φ A B C D) : ses (kk Φ) (tp B A) (tp D C) = ses (kk Φ) (tp A B) (tp C D) := by
  simp only [ses, ev_tp, fn, kk]; rw [ev_comm]; congr! 7; rw [ev_comm]; congr! 7; /-> x✝³ x✝² x✝¹ x✝ : Gs  ⊢ k4 Φ x✝ x✝² x✝¹ x✝³ = k4 Φ x✝¹ x✝³ x✝ x✝² -/ rw [k4_swap]
lemma lift_sw (h k a b c d) : lift h k b a d c = lift h k a b c d := by unfold lift; /-> ⊢ ((if a = c then h b d / 4 else 0) + if b = d then h a c / 4 - if a = c then k else 0 else 0) = (if b = d then h a c / 4 else 0) + if a = c then h b d / 4 - if b = d then k else 0 else 0 -/ split_ifs <;> ring
lemma enn_eq : nuclearRepulsion nuclei = Numerics.enn := by
  simp only [nuclei, nuclearRepulsion, List.map, List.sum_cons, List.sum_nil, EuclideanSpace.norm_eq, Fin.sum_univ_three, Numerics.enn, sum_range_succ, sum_range_zero, Numerics.sq3, Numerics.tx, Numerics.ty]
  norm_num [-Real.sqrt_div, -Real.sqrt_div', Matrix.cons_val_two]; ring
def uE : ER := ⟨uO, uR, uM, ulab, ucj, Numerics.uqa, Numerics.uqb, Numerics.uqp, uC, Numerics.uI, Numerics.umr, Numerics.urp, Numerics.uri⟩
def uS : Sp := ⟨uM, uB, ulab, Numerics.uwt, Numerics.upa, Numerics.upb, Numerics.upos, Numerics.uln, Numerics.unp,
  fun a b c d e => Numerics.uco (Numerics.uoff ((a * uM + b) * uM + c) + Numerics.upos 0 d e) / 2097152⟩
def uK (a b c d : ℕ) : ℝ := uE.V a b c d + lift Numerics.uh Numerics.u10 a b c d
def uK0 (g i j : ℕ) : ℝ := if j ≤ i then uK (uS.pa 0 g i) (uS.pb 0 g i) (uS.pa 0 g j) (uS.pb 0 g j) - uK (uS.pa 0 g i) (uS.pb 0 g i) (uS.pb 0 g j) (uS.pa 0 g j) else 0
def uK1 (g i j : ℕ) : ℝ := if j ≤ i then uK (uS.pa 1 g i) (uS.pb 1 g i) (uS.pa 1 g j) (uS.pb 1 g j) else 0
def trs (n : ℕ) (K : ℕ → ℕ → ℝ) (v : ℕ → ℝ) : ℝ := ∑ i ∈ range n, v i * (2 * ∑ j ∈ range i, K i j * v j + K i i * v i)
def uv (t x y z i : ℕ) : ℝ := slc uS.psi t x y z (uS.pa (t % 2) (uS.g3 x y z) i) (uS.pb (t % 2) (uS.g3 x y z) i)
lemma upper_eq : Numerics.upper = ∑ t ∈ range 3, S3 uM fun x y z => if (t = 0 ∨ y < x) ∧ (t = 1 ∨ z < y) then
    (if t = 1 then trs (uS.len (t % 2) x y z) (uK1 (uS.g3 x y z)) (uv t x y z) else trs (uS.len (t % 2) x y z) (uK0 (uS.g3 x y z)) (uv t x y z)) else 0 := rfl
variable (H : Facts)
include H
lemma u_sh {p} (hp : p < uM) : uE.o p = xt (ulab p) (shl (k8 (ulab p)) uO uF (Numerics.uc p)) :=
  (shl_eq (f_ucj H p hp).1 (Numerics.uc p) (f_uring H).1 (f_uring H).2.1 (f_uy0 H) (f_uring H).2.2).symm
lemma u_lab {p} (hp : p < uM) : Lab (ulab p) (uE.o p) := by rw [u_sh H hp]; /-> ⊢ Lab (↑(ulab p)) (xt (ulab p) (shl (k8 (ulab p)) uO uF (Numerics.uc p))) -/ exact (lab_CB ..).xt (f_ucj H p hp).1
lemma uE_ok : uE.OK pot := ⟨f_utri H, f_uy0 H, f_ucj H, f_uqp H, fun a (ha : a < uM) => funext fun s => by
    --> ⊢ uE.C (uE.cj a) s = uE.C a s
    obtain ⟨a0, a1, -, a2⟩ := f_ucj H a ha
    --> a0 : ulab a < 14;  a1 : ucj a < uM;  a2 : Numerics.ug2 a (ucj a) = 0
    have c := (f_ucj H _ a1).1
    --> c : ulab (ucj a) < 14
    unfold Numerics.ug2 at a2
    --> a2 : (ulab a + ulab (ucj a)) % 14 = 0
    change uC (ucj a) s = uC a s
    unfold uC Numerics.uc
    rw [(f_ulab H a ha).2.1, show k8 (ulab (ucj a)) = k8 (ulab a) by unfold k8; omega, neg_one_pow_eq_pow_mod_two, show ulab (ucj a) % 2 = ulab a % 2 by omega, ← neg_one_pow_eq_pow_mod_two],
  fun p q c d e => by change Numerics.uI p q c d e = _; rw [Numerics.uI, npot]; rfl, f_umr H, fun _ => u_lab H⟩
lemma u_o {p} (hp : p < uM) : uE.o p = orb uO uR (ulab p % 7 : ℕ) (uC p) := by rw [ZMod.natCast_mod]; /-> ⊢ uE.o p = orb uO uR (↑(ulab p)) (uC p) -/ rfl
omit H in
lemma rs_orb (I : Gs → Gs → ℝ) (k : ZMod 7) (C D) : rs I (orb uO uR k C) (orb uO uR k D) = ∑ s ∈ range uR, C s * ∑ t ∈ range uR, D t * rs I (ring7 k (GL' (uO + s))) (ring7 k (GL' (uO + t))) := by
  rw [orb, rs_lcl]; /-> ⊢ ∑ i ∈ range uR, rs I (ring7 k (GL' (uO + i))) (orb uO uR k D) * C i = … -/ simp only [orb, rs_lcr, mul_comm]
lemma u_on : ∀ p < uM, ∀ q < uM, ses kS (uE.o p) (uE.o q) = if p = q then 1 else 0 := by
  intro p hp q hq
  --> p : ℕ;  hp : p < uM;  q : ℕ;  hq : q < uM
  by_cases c : ulab p = ulab q; swap
  --> c : ¬ulab p = ulab q
  · rw [if_neg fun e => c (by rw [e]), ses_ne iS (u_lab H hp) (u_lab H hq) ((cast14 (f_ucj H p hp).1 (f_ucj H q hq).1).not.2 c)]
  --> c : ulab p = ulab q
  obtain ⟨j1, -, j2⟩ := f_ulab H p hp
  --> j1 : ujx p < Numerics.umk (k8 (ulab p));  j2 : ∀ q < uM, ulab p ≠ ulab q ∨ ujx p ≠ ujx q ∨ p = q
  replace j2 : ujx p = ujx q ↔ p = q := ⟨fun e => by have := j2 q hq; omega, congrArg _⟩
  rw [ses_real iS.2 (u_lab H hp) (u_lab H hq), u_sh H hp, u_sh H hq]; unfold Numerics.uc; rw [← c]
  --> ⊢ ↑(rs kS (xt (ulab p) (shl (k8 (ulab p)) uO uF fun s => uGU (k8 (ulab p)) (Numerics.umk (k8 (ulab p))) (ujx p) s)) (xt (ulab p) (shl (k8 (ulab p)) uO uF fun s => uGU (k8 (ulab p)) (Numerics.umk (k8 (ulab p))) (ujx q) s))) = if p = q then 1 else 0
  have k0 := k8_lt (ulab p)
  --> k0 : k8 (ulab p) < 8
  generalize k8 (ulab p) = k at j1 k0
  --> k : ℕ;  j1 : ujx p < Numerics.umk k;  k0 : k < 8
  --> ⊢ ↑(rs kS (xt (ulab p) (shl k uO uF fun s => uGU k (Numerics.umk k) (ujx p) s)) (xt (ulab p) (shl k uO uF fun s => uGU k (Numerics.umk k) (ujx q) s))) = if p = q then 1 else 0
  let B := fun C D => rs kS (shl k uO uF C) (shl k uO uF D)
  have eB : ∀ C D, rs kS (xt (ulab p) (shl k uO uF C)) (xt (ulab p) (shl k uO uF D)) = B C D := fun C D => by
    --> C D : ℕ → ℝ  ⊢ rs kS (xt (ulab p) (shl k uO uF C)) (xt (ulab p) (shl k uO uF D)) = B C D
    unfold xt; split_ifs; rfl; /-> h✝ : ¬ulab p < 8  ⊢ rs kS (cjF (shl k uO uF C)) (cjF (shl k uO uF D)) = B C D -/ simp only [B, rs, ses_cj, Complex.conj_re]
  have Bs : ∀ C D, B C D = B D C := fun C D => rs_symm kS_comm _ _
  have B1 : ∀ C D (r : ℝ), B (fun s => C s / r) D = B C D / r := fun C D r => by
    --> C D : ℕ → ℝ;  r : ℝ  ⊢ B (fun s => C s / r) D = B C D / r
    simp only [B]; generalize shl k uO uF D = G; simp only [shl, CB_lc, rs_lcl, sum_div]; /-> G : Gs →₀ ℂ  ⊢ (∑ i ∈ range (2 * uF), rs kS (EE (↑k) (GL' (uO + i / 2)) (i % 2)) G * if i % 2 = 0 then C (i / 2) / r else 0) = ∑ i ∈ range (2 * uF), (rs kS (EE (↑k) (GL' (uO + i / 2)) (i % 2)) G * if i % 2 = 0 then C (i / 2) else 0) / r -/ exact rc fun _ _ => by split_ifs <;> ring
  have B2 : ∀ C C' D (r : ℝ), B (fun s => C s - r * C' s) D = B C D - r * B C' D := fun C C' D r => by
    --> C C' D : ℕ → ℝ;  r : ℝ  ⊢ B (fun s => C s - r * C' s) D = B C D - r * B C' D
    simp only [B]; generalize shl k uO uF D = G; simp only [shl, CB_lc, rs_lcl, mul_sum, ← sum_sub_distrib]; /-> G : Gs →₀ ℂ  ⊢ (∑ i ∈ range (2 * uF), rs kS (EE (↑k) (GL' (uO + i / 2)) (i % 2)) G * if i % 2 = 0 then C (i / 2) - r * C' (i / 2) else 0) = ∑ x ∈ range (2 * uF), ((rs kS (EE (↑k) (GL' (uO + x / 2)) (x % 2)) G * if x % 2 = 0 then C (x / 2) else 0) - r * (rs kS (EE (↑k) (GL' (uO + x / 2)) (x % 2)) G * if x % 2 = 0 then C' (x / 2) else 0)) -/ exact rc fun _ _ => by split_ifs <;> ring
  have B3 : ∀ C D (r : ℝ), B D (fun s => C s / r) = B D C / r := fun C D r => by simp only [Bs D, B1]
  have B4 : ∀ C C' D (r : ℝ), B D (fun s => C s - r * C' s) = B D C - r * B D C' := fun C C' D r => by simp only [Bs D, B2]
  have B0 : ∀ i j, B (Numerics.uC0 k i) (Numerics.uC0 k j) = Numerics.uS0 k i j := fun i j => by simp only [B, shl, rs_CB iS nS]; /-> i j : ℕ  ⊢ ∑ j_1 ∈ range (2 * uF), (if j_1 % 2 = 0 then Numerics.uC0 k j (j_1 / 2) else 0) * ∑ i_1 ∈ range (2 * uF), (if i_1 % 2 = 0 then Numerics.uC0 k i (i_1 / 2) else 0) * gT Numerics.kS uO uO k i_1 j_1 = Numerics.uS0 k i j -/ rfl
  rw [eB]; clear eB; clear_value B
  --> ⊢ ↑(B (fun s => uGU k (Numerics.umk k) (ujx p) s) …) = if p = q then 1 else 0
  have G : ∀ n ≤ Numerics.umk k, ∀ i j, B (uGU k n i) (uGU k n j) = uGS k n i j ∧ (i < n → uGS k n i j = if i = j then 1 else 0) := by
    intro n; induction n with
    | zero =>
      --> ⊢ 0 ≤ Numerics.umk k → ∀ (i j : ℕ), B (uGU k 0 i) (uGU k 0 j) = uGS k 0 i j ∧ (i < 0 → uGS k 0 i j = if i = j then 1 else 0)
      intro _ i j
      --> a✝ : 0 ≤ Numerics.umk k;  i j : ℕ
      have : ∀ i, uGU k 0 i = Numerics.uC0 k i := fun i => funext fun s => by rw [uGU]; /-> s : ℕ  ⊢ (if 0 = 0 then Numerics.uC0 k i s else if i = 0 - 1 then uGU k (0 - 1) i s / √(uGS k (0 - 1) i i) else uGU k (0 - 1) i s - uGS k (0 - 1) i (0 - 1) / uGS k (0 - 1) (0 - 1) (0 - 1) * uGU k (0 - 1) (0 - 1) s) = Numerics.uC0 k i s -/ rfl
      rw [uGS, this, this, B0]; simp
    | succ n ih =>
      --> n : ℕ
      --> ih : n ≤ Numerics.umk k → ∀ (i j : ℕ), B (uGU k n i) (uGU k n j) = uGS k n i j ∧ (i < n → uGS k n i j = if i = j then 1 else 0)
      --> ⊢ n + 1 ≤ Numerics.umk k → ∀ (i j : ℕ), B (uGU k (n + 1) i) (uGU k (n + 1) j) = uGS k (n + 1) i j ∧ (i < n + 1 → uGS k (n + 1) i j = if i = j then 1 else 0)
      intro hn i j
      --> hn : n + 1 ≤ Numerics.umk k;  i j : ℕ
      have I := fun i j => (ih (by omega) i j).1
      --> I : ∀ (i j : ℕ), B (uGU k n i) (uGU k n j) = uGS k n i j
      have J := fun i j => (ih (by omega) i j).2
      --> J : ∀ (i j : ℕ), i < n → uGS k n i j = if i = j then 1 else 0
      have sy : ∀ i j, uGS k n i j = uGS k n j i := fun i j => by rw [← I, ← I, Bs]
      have pos := f_ugs H k (by omega) n hn
      --> pos : 0 < uGS k n n n
      have : ∀ i, uGU k (n + 1) i = if i = n then fun s => uGU k n i s / √(uGS k n i i) else fun s => uGU k n i s - uGS k n i n / uGS k n n n * uGU k n n s := fun i => funext fun s => by
        --> s : ℕ
        --> ⊢ uGU k (n + 1) i s = (if i = n then fun s => uGU k n i s / √(uGS k n i i) else fun s => uGU k n i s - uGS k n i n / uGS k n n n * uGU k n n s) s
        rw [uGU]; simp only [Nat.add_one_ne_zero, if_false, Nat.add_sub_cancel]; /-> ⊢ (if i = n then uGU k n i s / √(uGS k n i i) else …) = (if i = n then fun s => uGU k n i s / √(uGS k n i i) else fun s => uGU k n i s - uGS k n i n / uGS k n n n * uGU k n n s) s -/ split_ifs <;> rfl
      rw [this, this, uGS.eq_1 k (n + 1)]; simp only [Nat.add_one_ne_zero, if_false, Nat.add_sub_cancel]
      by_cases a : i = n <;> by_cases b : j = n
      --> a : i = n;  b : j = n  ⊢ (long)
      · simp [a, b, B1, B3, I, (Real.sqrt_pos.2 pos).ne']
      --> a : i = n;  b : ¬j = n  ⊢ (long)
      · simp [a, b, Ne.symm b, B1, B4, I, sy n j]; field_simp; /-> ⊢ uGS k n j n * (1 - 1) = 0 ∨ √(uGS k n n n) = 0 -/ simp [Real.sq_sqrt pos.le]
      --> a : ¬i = n;  b : j = n  ⊢ (long)
      · simp [a, b, B2, B3, I]; field_simp; /-> ⊢ uGS k n i n * (uGS k n n n - √(uGS k n n n) ^ 2) = √(uGS k n n n) * uGS k n n n * 0 -/ simp [Real.sq_sqrt pos.le]
      --> a : ¬i = n;  b : ¬j = n  ⊢ (long)
      · simp only [a, b, if_false, or_self, B2, B4, I, sy n j]
        --> ⊢ uGS k n i j - uGS k n j n / uGS k n n n * uGS k n i n - uGS k n i n / uGS k n n n * (uGS k n j n - uGS k n j n / uGS k n n n * uGS k n n n) = uGS k n i j - uGS k n i n * uGS k n j n / uGS k n n n ∧ (i < n + 1 → uGS k n i j - uGS k n i n * uGS k n j n / uGS k n n n = if i = j then 1 else 0)
        refine ⟨by field_simp; ring, fun h => ?_⟩
        --> h : i < n + 1  ⊢ uGS k n i j - uGS k n i n * uGS k n j n / uGS k n n n = if i = j then 1 else 0
        rw [J i j (by omega), J i n (by omega)]; /-> ⊢ (if i = j then 1 else 0) - (if i = n then 1 else 0) * uGS k n j n / uGS k n n n = if i = j then 1 else 0 -/ simp [a]
  obtain ⟨g1, g2⟩ := G _ le_rfl (ujx p) (ujx q)
  --> g1 : B (uGU k (Numerics.umk k) (ujx p)) (uGU k (Numerics.umk k) (ujx q)) = uGS k (Numerics.umk k) (ujx p) (ujx q)
  --> g2 : ujx p < Numerics.umk k → uGS k (Numerics.umk k) (ujx p) (ujx q) = if ujx p = ujx q then 1 else 0
  rw [g1, g2 j1]; simp only [j2]; /-> ⊢ ↑(if p = q then 1 else 0) = if p = q then 1 else 0 -/ split_ifs <;> rfl
lemma upper {b : ℝ} (hb : ∀ ψ, Mol.IsState ψ → b ≤ Mol.energy ψ) : b < Numerics.eup := by
  have an : Anti uS.psi := psiG_anti _
  have ok : uS.OK := ⟨f_ue1 H, f_ue2 H, f_ue3 H⟩
  have A := upper_an hb uM uE.o (u_on H) an
  --> A : (b - nuclearRepulsion nuclei) * nr uM uS.psi ≤ OS uM (q1 uM fun p q => h0 (fu (uE.o p)) (fu (uE.o q))) uS.psi + PS uM (q2 uM fun a b c d => (ses (kk pot) (tp (uE.o a) (uE.o b)) (tp (uE.o c) (uE.o d))).re) uS.psi
  obtain ⟨K, hK⟩ : ∃ K : T4, K = fun a b c d => (ses (kk pot) (tp (uE.o a) (uE.o b)) (tp (uE.o c) (uE.o d))).re + lift (fun p q => h0 (fu (uE.o p)) (fu (uE.o q))) Numerics.u10 a b c d := ⟨_, rfl⟩
  suffices PS uM (q2 uM K) uS.psi = 12 * Numerics.upper by
    --> this : PS uM (q2 uM K) uS.psi = 12 * Numerics.upper
    rw [hK, q2_add, PS_add, PS_lift an, Numerics.u10] at this
    --> this : PS uM (q2 uM fun a b c d => (ses (kk pot) (tp (uE.o a) (uE.o b)) (tp (uE.o c) (uE.o d))).re) uS.psi + (OS uM (q1 uM fun p q => h0 (fu (uE.o p)) (fu (uE.o q))) uS.psi - 10 * ((Numerics.eup - Numerics.enn) / 10) * nr uM uS.psi) = 12 * Numerics.upper
    rw [enn_eq] at A
    --> A : (b - Numerics.enn) * nr uM uS.psi ≤ …
    have p := dt_pos (N := uM) uS.psi
    --> p : 0 ≤ dt uM uS.psi uS.psi
    rw [← nr_dt] at p
    --> p : 0 ≤ nr uM uS.psi
    by_contra c; /-> c : ¬b < Numerics.eup  ⊢ False -/ nlinarith [f_up H, mul_le_mul_of_nonneg_right (not_lt.1 c) p]
  have k1 : ∀ a b c d, K b a d c = K a b c d := fun a b c d => by rw [hK]; dsimp only; /-> hb : ∀ (ψ : (Fin 5 → Space) → ℝ), Mol.IsState ψ → b✝ ≤ Mol.energy ψ;  A : (b✝ - nuclearRepulsion nuclei) * nr uM uS.psi ≤ …;  a b c d : ℕ  ⊢ (ses (kk pot) (tp (uE.o b) (uE.o a)) (tp (uE.o d) (uE.o c))).re + lift (fun p q => h0 (fu (uE.o p)) (fu (uE.o q))) Numerics.u10 b a d c = (ses (kk pot) (tp (uE.o a) (uE.o b)) (tp (uE.o c) (uE.o d))).re + lift (fun p q => h0 (fu (uE.o p)) (fu (uE.o q))) Numerics.u10 a b c d -/ rw [kk_tp, lift_sw]
  have k2 : ∀ a b c d, K c d a b = K a b c d := fun a b c d => by
    --> hb : ∀ (ψ : (Fin 5 → Space) → ℝ), Mol.IsState ψ → b✝ ≤ Mol.energy ψ
    --> A : (b✝ - nuclearRepulsion nuclei) * nr uM uS.psi ≤ …;  a b c d : ℕ  ⊢ K c d a b = K a b c d
    have : ∀ u v, h0 u v = h0 v u := fun u v => by rw [h0, hT.re, (hW wt_Vt).re, h0]
    rw [hK]; dsimp only; rw [rs_symm (kk_symm _)]; /-> ⊢ (ses (kk pot) (tp (uE.o a) (uE.o b)) (tp (uE.o c) (uE.o d))).re + lift (fun p q => h0 (fu (uE.o p)) (fu (uE.o q))) Numerics.u10 c d a b = (ses (kk pot) (tp (uE.o a) (uE.o b)) (tp (uE.o c) (uE.o d))).re + lift (fun p q => h0 (fu (uE.o p)) (fu (uE.o q))) Numerics.u10 a b c d -/ simp only [lift, @eq_comm _ d, @eq_comm _ c, this (fu (uE.o c)), this (fu (uE.o d))]
  have k3 : ∀ {a b c d}, a < uM → b < uM → c < uM → d < uM → uS.g2 a b = uS.g2 c d → uK a b c d = K a b c d := by
    intro a b c d ha hb hc hd e
    --> hb✝ : ∀ (ψ : (Fin 5 → Space) → ℝ), Mol.IsState ψ → b✝ ≤ Mol.energy ψ
    --> A : (b✝ - nuclearRepulsion nuclei) * nr uM uS.psi ≤ …;  a b c d : ℕ;  ha : a < uM;  hb : b < uM
    --> hc : c < uM;  hd : d < uM;  e : uS.g2 a b = uS.g2 c d
    have h1 : ∀ {a c}, a < uM → c < uM → ulab a % 7 = ulab c % 7 → Numerics.uh a c = h0 (fu (uE.o a)) (fu (uE.o c)) := fun {a c} ha hc e => by
      --> ha✝ : a✝ < uM;  hc✝ : c✝ < uM;  e✝ : uS.g2 a✝ b = uS.g2 c✝ d;  e : ulab a % 7 = ulab c % 7
      --> ⊢ Numerics.uh a c = h0 (fu (uE.o a)) (fu (uE.o c))
      rw [h0, Tf_fu, Vt_fu, u_o H ha, u_o H hc, ← e, ← rs, ← rs]
      --> ⊢ Numerics.uh a c = rs kT (orb uO uR (↑(ulab a % 7)) (uC a)) (orb uO uR (↑(ulab a % 7)) (uC c)) - rs kVt (orb uO uR (↑(ulab a % 7)) (uC a)) (orb uO uR (↑(ulab a % 7)) (uC c))
      simp only [rs_orb, rs_ring, ← sum_sub_distrib, ← mul_sub, ← OG_rg, ← nVt]; /-> ⊢ Numerics.uh a c = ∑ x ∈ range uR, uC a x * ∑ x_1 ∈ range uR, uC c x_1 * ∑ x_2 ∈ range 7, ∑ x_3 ∈ range 7, Numerics.c7 (ulab a % 7 * (6 * x_2 + x_3) % 7) * (kT (OG (Numerics.rg (uO + x) x_2)) (OG (Numerics.rg (uO + x_1) x_3)) - Numerics.kVt (Numerics.rg (uO + x) x_2) (Numerics.rg (uO + x_1) x_3)) -/ rfl
    rw [hK, uK, (uE_ok H).V ha hb hc hd e, ← (uE_ok H).V' ha hb]; refine congrArg₂ _ rfl ?_
    --> ⊢ lift Numerics.uh Numerics.u10 a b c d = lift (fun p q => h0 (fu (uE.o p)) (fu (uE.o q))) Numerics.u10 a b c d
    change (ulab a + ulab b) % 14 = (ulab c + ulab d) % 14 at e
    exact congrArg₂ _ (ite_congr rfl (fun h => by rw [h1 ha hc (by subst h; omega)]) fun _ => rfl) (ite_congr rfl (fun h => by rw [h1 hb hd (by subst h; omega)]) fun _ => rfl)
  clear hK A
  rw [PS_sort an, upper_eq, show (12 : ℝ) = 6 * 2 by norm_num, mul_assoc]; congr 1
  --> ⊢ (∑ s ∈ range 3, S3 uM fun x y z => if (s = 0 ∨ y < x) ∧ (s = 1 ∨ z < y) then (if s = 1 then 2 else 1) * q2 uM K (slc uS.psi s x y z) else 0) = 2 * ∑ t ∈ range 3, S3 uM fun x y z => if (t = 0 ∨ y < x) ∧ (t = 1 ∨ z < y) then if t = 1 then trs (uS.len (t % 2) x y z) (uK1 (uS.g3 x y z)) (uv t x y z) else trs (uS.len (t % 2) x y z) (uK0 (uS.g3 x y z)) (uv t x y z) else 0
  simp only [S3, mul_sum]; refine rc fun t ht => rc fun x _ => rc fun y _ => rc fun z _ => ?_
  --> t : ℕ;  ht : t < 3;  x : ℕ;  x✝² : x < uM;  y : ℕ;  x✝¹ : y < uM;  z : ℕ;  x✝ : z < uM
  --> ⊢ (if (t = 0 ∨ y < x) ∧ (t = 1 ∨ z < y) then (if t = 1 then 2 else 1) * q2 uM K (slc uS.psi t x y z) else 0) = 2 * …
  rw [mul_ite_zero]; refine if_congr .rfl ?_ rfl
  --> ⊢ (if t = 1 then 2 else 1) * q2 uM K (slc uS.psi t x y z) = 2 * if t = 1 then trs (uS.len (t % 2) x y z) (uK1 (uS.g3 x y z)) (uv t x y z) else trs (uS.len (t % 2) x y z) (uK0 (uS.g3 x y z)) (uv t x y z)
  have e : q2 uM K (slc uS.psi t x y z) = S2 uS.M fun a b => (S2 uS.M fun c d => K a b c d * slc uS.psi t x y z c d) * slc uS.psi t x y z a b :=
    S2c fun _ _ _ _ => by simp only [S2, sum_mul]; /-> x✝² : x✝³ < uM;  x✝ : x✝¹ < uM  ⊢ ∑ x_1 ∈ range uM, ∑ x_2 ∈ range uM, slc uS.psi t x y z x✝³ x✝¹ * K x✝³ x✝¹ x_1 x_2 * slc uS.psi t x y z x_1 x_2 = ∑ x_1 ∈ range uS.M, ∑ i ∈ range uS.M, K x✝³ x✝¹ x_1 i * slc uS.psi t x y z x_1 i * slc uS.psi t x y z x✝³ x✝¹ -/ exact rc fun _ _ => rc fun _ _ => by ring
  have tc : ∀ {n} {K K' : ℕ → ℕ → ℝ} (v : ℕ → ℝ), (∀ i j, K' i j = K' j i) → (∀ i < n, ∀ j ≤ i, K i j = K' i j) → trs n K v = ∑ i ∈ range n, (∑ j ∈ range n, K' i j * v j) * v i := fun v s e => by
    --> K✝ K'✝ : ℕ → ℕ → ℝ;  v : ℕ → ℝ;  s : ∀ (i j : ℕ), K'✝ i j = K'✝ j i
    --> e : ∀ i < n✝, ∀ j ≤ i, K✝ i j = K'✝ i j
    --> ⊢ trs n✝ K✝ v = ∑ i ∈ range n✝, (∑ j ∈ range n✝, K'✝ i j * v j) * v i
    rw [tri_sum _ _ _ s]; /-> ⊢ trs n✝ K✝ v = ∑ i ∈ range n✝, v i * (2 * ∑ j ∈ range i, K'✝ i j * v j + K'✝ i i * v i) -/ exact rc fun i hi => by rw [e i hi i le_rfl, rc fun j hj => by rw [e i hi j hj.le]]
  have t2 : t % 2 < 2 := by omega
  have E := fun i (hi : i < _) => ok.e2 _ t2 _ (uS.g3_lt x y z) i (hi.trans_le (ok.len_le t2 x y z))
  --> E : ∀ i < uS.len (t % 2) x y z, uS.pa (t % 2) (uS.g3 x y z) i < uS.M ∧ uS.pb (t % 2) (uS.g3 x y z) i < uS.M ∧ (t % 2 = 1 ∨ uS.pb (t % 2) (uS.g3 x y z) i < uS.pa (t % 2) (uS.g3 x y z) i) ∧ uS.g2 (uS.pa (t % 2) (uS.g3 x y z) i) (uS.pb (t % 2) (uS.g3 x y z) i) = uS.g3 x y z ∧ uS.pos (t % 2) (uS.pa (t % 2) (uS.g3 x y z) i) (uS.pb (t % 2) (uS.g3 x y z) i) = i
  rw [e]; simp only [ok.slice ht]; unfold uv
  by_cases c : t = 1
  --> c : t = 1  ⊢ (long)
  · subst c
    --> ht : 1 < 3
    --> e : q2 uM K (slc uS.psi 1 x y z) = S2 uS.M fun a b => (S2 uS.M fun c d => K a b c d * slc uS.psi 1 x y z c d) * slc uS.psi 1 x y z a b
    --> t2 : 1 % 2 < 2
    --> E : ∀ i < uS.len (1 % 2) x y z, uS.pa (1 % 2) (uS.g3 x y z) i < uS.M ∧ uS.pb (1 % 2) (uS.g3 x y z) i < uS.M ∧ (1 % 2 = 1 ∨ uS.pb (1 % 2) (uS.g3 x y z) i < uS.pa (1 % 2) (uS.g3 x y z) i) ∧ uS.g2 (uS.pa (1 % 2) (uS.g3 x y z) i) (uS.pb (1 % 2) (uS.g3 x y z) i) = uS.g3 x y z ∧ uS.pos (1 % 2) (uS.pa (1 % 2) (uS.g3 x y z) i) (uS.pb (1 % 2) (uS.g3 x y z) i) = i
    --> ⊢ (long)
    rw [if_pos rfl, if_pos rfl, tc (K' := fun i j => K (uS.pa 1 (uS.g3 x y z) i) (uS.pb 1 (uS.g3 x y z) i) (uS.pa 1 (uS.g3 x y z) j) (uS.pb 1 (uS.g3 x y z) j)) _ (fun _ _ => k2 ..)]
    · simp
    --> ⊢ ∀ i < uS.len (1 % 2) x y z, ∀ j ≤ i, uK1 (uS.g3 x y z) i j = K (uS.pa 1 (uS.g3 x y z) i) (uS.pb 1 (uS.g3 x y z) i) (uS.pa 1 (uS.g3 x y z) j) (uS.pb 1 (uS.g3 x y z) j)
    · intro i hi j hj
      --> i : ℕ;  hi : i < uS.len (1 % 2) x y z;  j : ℕ;  hj : j ≤ i
      obtain ⟨a1, a2, -, a3, -⟩ := E i hi; obtain ⟨b1, b2, -, b3, -⟩ := E j (by omega)
      --> a1 : uS.pa (1 % 2) (uS.g3 x y z) i < uS.M;  a2 : uS.pb (1 % 2) (uS.g3 x y z) i < uS.M
      --> a3 : uS.g2 (uS.pa (1 % 2) (uS.g3 x y z) i) (uS.pb (1 % 2) (uS.g3 x y z) i) = uS.g3 x y z
      --> b1 : uS.pa (1 % 2) (uS.g3 x y z) j < uS.M;  b2 : uS.pb (1 % 2) (uS.g3 x y z) j < uS.M
      --> b3 : uS.g2 (uS.pa (1 % 2) (uS.g3 x y z) j) (uS.pb (1 % 2) (uS.g3 x y z) j) = uS.g3 x y z
      rw [uK1, if_pos hj]; /-> ⊢ uK (uS.pa 1 (uS.g3 x y z) i) (uS.pb 1 (uS.g3 x y z) i) (uS.pa 1 (uS.g3 x y z) j) (uS.pb 1 (uS.g3 x y z) j) = … -/ exact k3 a1 a2 b1 b2 (a3.trans b3.symm)
  --> c : ¬t = 1  ⊢ (long)
  · rw [show t % 2 = 0 by omega] at E ⊢
    --> E : ∀ i < uS.len 0 x y z, uS.pa 0 (uS.g3 x y z) i < uS.M ∧ uS.pb 0 (uS.g3 x y z) i < uS.M ∧ (0 = 1 ∨ uS.pb 0 (uS.g3 x y z) i < uS.pa 0 (uS.g3 x y z) i) ∧ uS.g2 (uS.pa 0 (uS.g3 x y z) i) (uS.pb 0 (uS.g3 x y z) i) = uS.g3 x y z ∧ uS.pos 0 (uS.pa 0 (uS.g3 x y z) i) (uS.pb 0 (uS.g3 x y z) i) = i
    --> ⊢ (long)
    rw [if_neg c, if_neg c, tc (K' := fun i j => K (uS.pa 0 (uS.g3 x y z) i) (uS.pb 0 (uS.g3 x y z) i) (uS.pa 0 (uS.g3 x y z) j) (uS.pb 0 (uS.g3 x y z) j) -
      K (uS.pa 0 (uS.g3 x y z) i) (uS.pb 0 (uS.g3 x y z) i) (uS.pb 0 (uS.g3 x y z) j) (uS.pa 0 (uS.g3 x y z) j)) _ (fun _ _ => congrArg₂ _ (k2 ..) ((k2 ..).trans (k1 ..)))]
    · rw [one_mul, mul_sum]; refine rc fun i _ => ?_
      --> i : ℕ;  x✝ : i < uS.len 0 x y z  ⊢ (long)
      simp only [if_true, k1 (uS.pa 0 (uS.g3 x y z) i) (uS.pb 0 (uS.g3 x y z) i), sub_mul, sum_sub_distrib]; ring
    --> ⊢ ∀ i < uS.len 0 x y z, ∀ j ≤ i, uK0 (uS.g3 x y z) i j = K (uS.pa 0 (uS.g3 x y z) i) (uS.pb 0 (uS.g3 x y z) i) (uS.pa 0 (uS.g3 x y z) j) (uS.pb 0 (uS.g3 x y z) j) - K (uS.pa 0 (uS.g3 x y z) i) (uS.pb 0 (uS.g3 x y z) i) (uS.pb 0 (uS.g3 x y z) j) (uS.pa 0 (uS.g3 x y z) j)
    · intro i hi j hj
      --> i : ℕ;  hi : i < uS.len 0 x y z;  j : ℕ;  hj : j ≤ i
      obtain ⟨a1, a2, -, a3, -⟩ := E i hi; obtain ⟨b1, b2, -, b3, -⟩ := E j (by omega)
      --> a1 : uS.pa 0 (uS.g3 x y z) i < uS.M;  a2 : uS.pb 0 (uS.g3 x y z) i < uS.M
      --> a3 : uS.g2 (uS.pa 0 (uS.g3 x y z) i) (uS.pb 0 (uS.g3 x y z) i) = uS.g3 x y z
      --> b1 : uS.pa 0 (uS.g3 x y z) j < uS.M;  b2 : uS.pb 0 (uS.g3 x y z) j < uS.M
      --> b3 : uS.g2 (uS.pa 0 (uS.g3 x y z) j) (uS.pb 0 (uS.g3 x y z) j) = uS.g3 x y z
      rw [uK0, if_pos hj, k3 a1 a2 b1 b2 (a3.trans b3.symm), k3 a1 a2 b2 b1 ((a3.trans b3.symm).trans (by unfold Sp.g2; /-> ⊢ (uS.lab (uS.pa 0 (uS.g3 x y z) j) + uS.lab (uS.pb 0 (uS.g3 x y z) j)) % 14 = (uS.lab (uS.pb 0 (uS.g3 x y z) j) + uS.lab (uS.pa 0 (uS.g3 x y z) j)) % 14 -/ rw [add_comm]))]
end H7
end

noncomputable section
namespace H7
open Finset ComplexConjugate
open Numerics (k8 nd mf nB nF lO UC FC LU PU thw lM llab jx ix mk La hb Pm Lm dV nA)
abbrev Fam := ℕ → ℕ → Gs →₀ ℂ
def famf (F : Fam) (k j : ℕ) : Gs → ℂ := fn kS (xt k (F (k8 k) j))
def kF (F : Fam) (n : ℕ) (x y : Gs) : ℝ := ∑ k ∈ range 14, ∑ j ∈ range n, (conj (famf F k j x) * famf F k j y).re
structure FamOK (F : Fam) (n : ℕ) : Prop where
  lab : ∀ k j : ℕ, Lab k (F k j)
  par : ∀ k < 8, k % 7 = 0 → ∀ j < n, (∀ x, (fn kS (F k j) x).im = 0) ∨ ∀ x, (fn kS (F k j) x).re = 0
lemma kF_symm (F n x y) : kF F n x y = kF F n y x := rc fun _ _ => rc fun _ _ => by simp; /-> ⊢ (famf F x✝³ x✝¹ x).re * (famf F x✝³ x✝¹ y).re + (famf F x✝³ x✝¹ x).im * (famf F x✝³ x✝¹ y).im = (famf F x✝³ x✝¹ y).re * (famf F x✝³ x✝¹ x).re + (famf F x✝³ x✝¹ y).im * (famf F x✝³ x✝¹ x).im -/ ring
section
variable {F n} (h : FamOK F n)
include h
lemma FamOK.cov {k : ℕ} (hk : k < 14) (j) : Cov k (famf F k j) := ((h.lab _ _).xt hk).cov iS
lemma FamOK.inv : Invt (kF F n) := by
  constructor
  --> ⊢ ∀ (d : ZMod 14) (x y : Gs), kF F n (rot d x) (rot d y) = kF F n x y
  · intro d x y; refine rc fun k hk => rc fun j _ => ?_
    --> d : ZMod 14;  x y : Gs;  k : ℕ;  hk : k < 14;  j : ℕ;  x✝ : j < n
    --> ⊢ ((starRingEnd ℂ) (famf F k j (rot d x)) * famf F k j (rot d y)).re = ((starRingEnd ℂ) (famf F k j x) * famf F k j y).re
    rw [(h.cov hk j).1, (h.cov hk j).1, map_mul, mul_mul_mul_comm, ← ch_neg, ← ch_add]; /-> ⊢ (ch (- -(↑k * d) + -(↑k * d)) * …).re = ((starRingEnd ℂ) (famf F k j x) * famf F k j y).re -/ simp
  --> ⊢ ∀ (x y : Gs), kF F n (mir x) (mir y) = kF F n x y
  · intro x y; refine rc fun k hk => rc fun j _ => ?_
    --> x y : Gs;  k : ℕ;  hk : k < 14;  j : ℕ;  x✝ : j < n
    --> ⊢ ((starRingEnd ℂ) (famf F k j (mir x)) * famf F k j (mir y)).re = ((starRingEnd ℂ) (famf F k j x) * famf F k j y).re
    simp [(h.cov hk j).2]
lemma FamOK.real (x y) : ∑ k ∈ range 14, ∑ j ∈ range n, conj (famf F k j x) * famf F k j y = kF F n x y := by
  apply Complex.ext
  --> ⊢ (∑ k ∈ range 14, ∑ j ∈ range n, (starRingEnd ℂ) (famf F k j x) * famf F k j y).re = (↑(kF F n x y)).re
  · simp only [Complex.re_sum, Complex.ofReal_re, kF]
  --> ⊢ (∑ k ∈ range 14, ∑ j ∈ range n, (starRingEnd ℂ) (famf F k j x) * famf F k j y).im = (↑(kF F n x y)).im
  · rw [sum_comm, Complex.im_sum]; refine sum_eq_zero fun j hj => ?_
    --> j : ℕ;  hj : j ∈ range n
    --> ⊢ (∑ x_1 ∈ range 14, (starRingEnd ℂ) (famf F x_1 j x) * famf F x_1 j y).im = 0
    have z : ∀ k < 8, k % 7 = 0 → (conj (fn kS (F k j) x) * fn kS (F k j) y).im = 0 := fun k a b => by rcases h.par k a b j (mem_range.1 hj) with e | e <;> simp [e]
    have z0 := z 0 (by norm_num) rfl; have z7 := z 7 (by norm_num) rfl
    --> z0 : ((starRingEnd ℂ) (fn kS (F 0 j) x) * fn kS (F 0 j) y).im = 0
    --> z7 : ((starRingEnd ℂ) (fn kS (F 7 j) x) * fn kS (F 7 j) y).im = 0
    simp at z0 z7
    --> z0 : (fn kS (F 0 j) x).re * (fn kS (F 0 j) y).im + -((fn kS (F 0 j) x).im * (fn kS (F 0 j) y).re) = 0
    --> z7 : (fn kS (F 7 j) x).re * (fn kS (F 7 j) y).im + -((fn kS (F 7 j) x).im * (fn kS (F 7 j) y).re) = 0
    simp [sum_range_succ, famf, xt, k8, fn_cj]; linarith
lemma FamOK.rs (w) : rs (kF F n) w w = ∑ k ∈ range 14, ∑ j ∈ range n, ‖ev (famf F k j) w‖ ^ 2 := by
  have : ∀ y, fn (kF F n) w y = ∑ k ∈ range 14, ∑ j ∈ range n, famf F k j y * conj (ev (famf F k j) w) := fun y => by
    --> y : Gs
    --> ⊢ fn (kF F n) w y = ∑ k ∈ range 14, ∑ j ∈ range n, famf F k j y * (starRingEnd ℂ) ((ev (famf F k j)) w)
    simp only [fn, kF_symm _ _ _ y, ← h.real, ev_sum, ev_cmul, map_sum, map_mul, Complex.conj_conj]
  rw [H7.rs, ses, funext this]; simp only [ev_sum, ev_mulc, Complex.mul_conj']; /-> ⊢ (∑ x ∈ range 14, ∑ x_1 ∈ range n, ↑‖(ev (famf F x x_1)) w‖ ^ 2).re = … -/ norm_cast
end
lemma fn_add {X Y : Type} (I : X → Y → ℝ) (F G y) : fn I (F + G) y = fn I F y + fn I G y := by simp only [fn, map_add]
lemma fn_smul {X Y : Type} (I : X → Y → ℝ) (c : ℝ) (F y) : fn I ((c : ℂ) • F) y = c * fn I F y := by simp only [fn, map_smul, smul_eq_mul, map_mul, Complex.conj_ofReal]
lemma CB_par {k o n c} (hk : k < 8) (h7 : k % 7 = 0) (t : ℕ) (h : ∀ i < 2 * n, i % 2 = t ∨ c i = 0) (x) : conj (fn kS (CB k o n c) x) = ((if t = 0 then 1 else -1 : ℝ) : ℂ) * fn kS (CB k o n c) x := by
  have e : -(k : ZMod 14) = k := by rcases (by omega : k = 0 ∨ k = 7) with rfl | rfl <;> rfl
  rw [← fn_cj, ← fn_smul]; congr 1
  --> ⊢ cjF (CB k o n c) = ↑(if t = 0 then 1 else -1) • CB k o n c
  refine (xt_lc 8 _ _ _).trans ?_
  --> ⊢ lc (2 * n) (fun i => xt 8 (EE (↑k) ((fun t => GL' (o + t)) (i / 2)) (i % 2))) c = …
  rw [CB_lc, lc, lc, smul_sum]; refine rc fun i hi => ?_
  --> i : ℕ;  hi : i < 2 * n
  --> ⊢ ↑(c i) • … = ↑(if t = 0 then 1 else -1) • ↑(c i) • EE (↑k) (GL' (o + i / 2)) (i % 2)
  rcases h i hi with a | a
  --> a : i % 2 = t
  · rw [xt, if_neg (by norm_num), cj_EE, e, smul_comm, a]
  --> a : c i = 0
  · simp [a]
def Lf : Fam := fun k j => CB k 0 nB (LU k j)
def Pf : Fam := fun k j => CB k 0 nB (PU k j)
def Hf (c : ℕ → ℕ → ℝ) : Fam := fun k j => (c k j : ℂ) • (fb k j + Pf k j)
def Af := Hf fun k j => if ix k j < nA then 0.5 else 0
def Vf := Hf fun k j => if ix k j < nA then 0 else 0.5
def pf (F : Fam) (p : ℕ) := famf F (llab p) (jx p)
def ff (p : ℕ) := xt (llab p) (fb (k8 (llab p)) (jx p))
def kN (x y : Gs) : ℝ := 1 / thw * (kD x y + -1 * kF ph nd x y)
def hh (a b : ℕ) : ℝ := Numerics.lh a b - ∑ j ∈ range 3, Numerics.vv j a * Numerics.vv j b
def q1C (c : ℕ → ℂ) : ℝ := q1 lM hh (fun p => (c p).re) + q1 lM hh fun p => (c p).im
lemma Sf_fn (F w) : Sf (fu F) (fu w) = ev (fn kS F) w := Sf_fu F w
lemma fb_im {k} (a : k < 8) (b : k % 7 = 0) (j x) : (fn kS (fb k j) x).im = 0 :=
  Complex.conj_eq_iff_im.1 ((CB_par a b 0 (fun i _ => or_iff_not_imp_left.2 fun h => by simp [FC, h]) x).trans (by simp [fb]))
lemma fb_ok : FamOK fb mf := ⟨lab_fb, fun k a b j _ => .inl (fb_im a b j)⟩
lemma xt_zero (k) : xt k (0 : Gs →₀ ℂ) = 0 := by simp [xt, cjF]
lemma fb0 {k j} (h : ¬j < Numerics.mk k) : fb k j = 0 := by simp [fb, CB, comb, FC, h]
variable (H : Facts)
include H
lemma Pf_im {k} (a : k < 8) (b : k % 7 = 0) {j} (hj : j < mf) (x) : (fn kS (Pf k j) x).im = 0 :=
  Complex.conj_eq_iff_im.1 ((CB_par a b 0 (fun i hi => (((f_pty H k a).resolve_left (not_not.2 b)) i hi).2 j hj) x).trans (by simp [Pf]))
lemma Pf_ok : FamOK Pf mf := ⟨fun _ _ => lab_CB _ _ _ _, fun k a b j hj => .inl (Pf_im H a b hj)⟩
lemma Hf_ok (c) : FamOK (Hf c) mf := ⟨fun k j => ((lab_fb k j).add ((Pf_ok H).lab k j)).smul _, fun k a b j hj => .inl fun x => by
  --> ⊢ (fn kS (Hf c k j) x).im = 0
  rw [Hf, fn_smul, fn_add]; /-> ⊢ (↑(c k j) * (fn kS (fb k j) x + fn kS (Pf k j) x)).im = 0 -/ simp [fb_im a b, Pf_im H a b hj]⟩
omit H in
lemma CB_ok {C : ℕ → ℕ → ℕ → ℝ} (h : ∀ k < 8, k % 7 = 0 → ∀ j < nd, ∀ i < 2 * nB, i % 2 = Numerics.pty k j ∨ C k j i = 0) : FamOK (fun k j => CB k 0 nB (C k j)) nd :=
  ⟨fun _ _ => lab_CB _ _ _ _, fun k a b j hj => by
    --> ⊢ (∀ (x : Gs), (fn kS (CB k 0 nB (C k j)) x).im = 0) ∨ ∀ (x : Gs), (fn kS (CB k 0 nB (C k j)) x).re = 0
    have := CB_par (o := 0) a b _ (h k a b j hj)
    --> this : ∀ (x : Gs), (starRingEnd ℂ) (fn kS (CB k 0 nB (C k j)) x) = ↑(if Numerics.pty k j = 0 then 1 else -1) * fn kS (CB k 0 nB (C k j)) x
    split_ifs at this
    --> h✝ : Numerics.pty k j = 0
    --> this : ∀ (x : Gs), (starRingEnd ℂ) (fn kS (CB k 0 nB (C k j)) x) = ↑1 * fn kS (CB k 0 nB (C k j)) x
    · exact .inl fun x => Complex.conj_eq_iff_im.1 (by simpa using this x)
    --> h✝ : ¬Numerics.pty k j = 0
    --> this : ∀ (x : Gs), (starRingEnd ℂ) (fn kS (CB k 0 nB (C k j)) x) = ↑(-1) * fn kS (CB k 0 nB (C k j)) x
    · exact .inr fun x => by have := congrArg Complex.re (this x); simp at this; /-> x : Gs;  this : (fn kS (CB k 0 nB (C k j)) x).re = -(fn kS (CB k 0 nB (C k j)) x).re -/ linarith⟩
lemma ph_ok : FamOK ph nd := CB_ok fun k a b j hj i hi => ((((f_pty H k a).resolve_left (not_not.2 b)) i hi).1 j hj).imp_right And.left
lemma Lf_ok : FamOK Lf nd := CB_ok fun k a b j hj i hi => ((((f_pty H k a).resolve_left (not_not.2 b)) i hi).1 j hj).imp_right And.right
lemma lab_lt {p} (h : p < lM) : llab p < 14 := (f_lcj H p h).1
lemma reix {A : Type} [AddCommMonoid A] (F : ℕ → ℕ → A) : ∑ k ∈ range 14, ∑ j ∈ range (mk (k8 k)), F k j = ∑ p ∈ range lM, F (llab p) (jx p) := by
  rw [sum_sigma']; symm
  --> ⊢ ∑ p ∈ range lM, F (llab p) (jx p) = ∑ x ∈ (range 14).sigma fun k => range (Numerics.mk (k8 k)), F x.fst x.snd
  refine sum_nbij' (fun p => ⟨llab p, jx p⟩) (fun q => ix q.1 q.2) (fun p hp => ?_) (fun q hq => ?_) (fun p hp => (f_ix1 H p (mem_range.1 hp)).2.1) (fun q hq => ?_) fun _ _ => rfl
  --> p : ℕ;  hp : p ∈ range lM  ⊢ ⟨llab p, jx p⟩ ∈ (range 14).sigma fun k => range (Numerics.mk (k8 k))
  · simp at hp ⊢; /-> hp : p < lM  ⊢ llab p < 14 ∧ jx p < Numerics.mk (k8 (llab p)) -/ exact ⟨lab_lt H hp, (f_ix1 H p hp).1⟩
  --> q : (_ : ℕ) × ℕ;  hq : q ∈ (range 14).sigma fun k => range (Numerics.mk (k8 k))
  --> ⊢ ix q.fst q.snd ∈ range lM
  · simp at hq ⊢; /-> hq : q.fst < 14 ∧ q.snd < Numerics.mk (k8 q.fst)  ⊢ ix q.fst q.snd < lM -/ exact ((f_ix2 H _ hq.1).2.2 _ hq.2).1
  --> q : (_ : ℕ) × ℕ;  hq : q ∈ (range 14).sigma fun k => range (Numerics.mk (k8 k))
  --> ⊢ ⟨llab (ix q.fst q.snd), jx (ix q.fst q.snd)⟩ = q
  · simp at hq; obtain ⟨-, a, b⟩ := (f_ix2 H _ hq.1).2.2 _ hq.2; /-> hq : q.fst < 14 ∧ q.snd < Numerics.mk (k8 q.fst);  a : llab (ix q.fst q.snd) = q.fst;  b : jx (ix q.fst q.snd) = q.snd -/ simp only [a, b]
lemma reixm {A : Type} [AddCommMonoid A] (F : ℕ → ℕ → A) (z : ∀ k, ∀ j < mf, ¬j < mk (k8 k) → F k j = 0) : ∑ k ∈ range 14, ∑ j ∈ range mf, F k j = ∑ p ∈ range lM, F (llab p) (jx p) := by
  rw [← reix H]; /-> ⊢ ∑ k ∈ range 14, ∑ j ∈ range mf, F k j = ∑ k ∈ range 14, ∑ j ∈ range (Numerics.mk (k8 k)), F k j -/ exact rc fun k hk => (sum_subset (range_mono (f_ix2 H k hk).2.1) fun j a b => z k j (mem_range.1 a) (mem_range.not.1 b)).symm
lemma reix3 (F : ℕ → ℕ → ℝ) : ∑ k ∈ range 14, ∑ j ∈ range 3, F k j = ∑ p ∈ range lM, if jx p < 3 then F (llab p) (jx p) else 0 := by
  rw [← reix H fun k j => if j < 3 then F k j else 0]; /-> ⊢ … = ∑ k ∈ range 14, ∑ j ∈ range (Numerics.mk (k8 k)), if j < 3 then F k j else 0 -/ exact rc fun k hk => (sum_lt (f_ix2 H k hk).1 _).symm
lemma q1_blk (B : ℕ → ℕ → ℕ → ℝ) (x : ℕ → ℕ → ℝ) (z : ∀ k j, ¬j < mk (k8 k) → x k j = 0) :
    ∑ k ∈ range 14, q1 mf (B (k8 k)) (x k) = q1 lM (fun a b => if llab a = llab b then B (k8 (llab a)) (jx a) (jx b) else 0) fun p => x (llab p) (jx p) := by
  simp only [q1, S2]; rw [reixm H _ fun k j _ h => by simp [z k j h]]; refine rc fun a ha => ?_
  --> a : ℕ;  ha : a < lM
  --> ⊢ ∑ x_1 ∈ range mf, x (llab a) (jx a) * B (k8 (llab a)) (jx a) x_1 * x (llab a) x_1 = ∑ x_1 ∈ range lM, (x (llab a) (jx a) * if llab a = llab x_1 then B (k8 (llab a)) (jx a) (jx x_1) else 0) * x (llab x_1) (jx x_1)
  rw [← reixm H (fun k j => x (llab a) (jx a) * (if llab a = k then B (k8 (llab a)) (jx a) j else 0) * x k j) fun k j _ h => by simp [z k j h]]
  --> ⊢ … = ∑ k ∈ range 14, ∑ j ∈ range mf, (x (llab a) (jx a) * if llab a = k then B (k8 (llab a)) (jx a) j else 0) * x k j
  simp [lab_lt H ha]
lemma lab_ff {p} (h : p < lM) : Lab (llab p) (ff p) := (lab_fb _ _).xt (lab_lt H h)
lemma bessel (x : ℕ → ℂ) : (Sf (∑ p ∈ range lM, x p • fu (ff p)) (∑ p ∈ range lM, x p • fu (ff p))).re ≤ ∑ p ∈ range lM, ‖x p‖ ^ 2 := by
  have R : ∀ y : ℕ → ℝ, q1 lM (fun a b => rs kS (ff a) (ff b)) y ≤ ∑ p ∈ range lM, y p ^ 2 := fun y => by
    --> y : ℕ → ℝ  ⊢ q1 lM (fun a b => rs kS (ff a) (ff b)) y ≤ ∑ p ∈ range lM, y p ^ 2
    have a := q1_blk H (fun k a b => (if a = b then 1 else 0) - Numerics.mFF k a b) (fun k j => if j < mk (k8 k) then y (ix k j) else 0) fun _ _ h => if_neg h
    --> a : (∑ k ∈ range 14, q1 mf (fun a b => (if a = b then 1 else 0) - Numerics.mFF (k8 k) a b) fun j => if j < Numerics.mk (k8 k) then y (ix k j) else 0) = q1 lM (fun a b => if llab a = llab b then (if jx a = jx b then 1 else 0) - Numerics.mFF (k8 (llab a)) (jx a) (jx b) else 0) fun p => if jx p < Numerics.mk (k8 (llab p)) then y (ix (llab p) (jx p)) else 0
    have b := (sum_nonneg fun k _ => psd_q1 (f_FF H _ (k8_lt k)) _).trans_eq a
    --> b : 0 ≤ q1 lM (fun a b => if llab a = llab b then (if jx a = jx b then 1 else 0) - Numerics.mFF (k8 (llab a)) (jx a) (jx b) else 0) fun p => if jx p < Numerics.mk (k8 (llab p)) then y (ix (llab p) (jx p)) else 0
    suffices 0 ≤ q1 lM (fun a b => (if a = b then 1 else 0) - rs kS (ff a) (ff b)) y by simpa only [q1_sub, q1_diag, one_mul, sub_nonneg] using this
    refine b.trans_eq (S2c fun a ha b hb => ?_)
    --> a : ℕ;  ha : a < lM;  b : ℕ;  hb : b < lM
    --> ⊢ (fun p => if jx p < Numerics.mk (k8 (llab p)) then y (ix (llab p) (jx p)) else 0) a * (fun a b => if llab a = llab b then (if jx a = jx b then 1 else 0) - Numerics.mFF (k8 (llab a)) (jx a) (jx b) else 0) a b * (fun p => if jx p < Numerics.mk (k8 (llab p)) then y (ix (llab p) (jx p)) else 0) b = y a * … a b * y b
    obtain ⟨a1, a2, -⟩ := f_ix1 H a ha; obtain ⟨b1, b2, -⟩ := f_ix1 H b hb
    --> a1 : jx a < Numerics.mk (k8 (llab a));  a2 : ix (llab a) (jx a) = a
    --> b1 : jx b < Numerics.mk (k8 (llab b));  b2 : ix (llab b) (jx b) = b
    simp only [a1, a2, b1, b2, if_true]; congr 2
    --> ⊢ (if llab a = llab b then … else 0) = …
    by_cases c : llab a = llab b
    --> c : llab a = llab b
    · rw [if_pos c]; congr 1
      --> ⊢ (if jx a = jx b then 1 else 0) = if a = b then 1 else 0
      · exact if_congr ⟨fun h => by rw [← a2, c, h, b2], fun h => by rw [h]⟩ rfl rfl
      --> ⊢ Numerics.mFF (k8 (llab a)) (jx a) (jx b) = rs kS (ff a) (ff b)
      · refine (rs_CB iS nS _ lO nF (FC _ _) lO nF (FC _ _)).symm.trans ?_
        --> ⊢ rs kS (CB (k8 (llab a)) lO nF (FC (k8 (llab a)) (jx a))) (CB (k8 (llab a)) lO nF (FC (k8 (llab a)) (jx b))) = rs kS (ff a) (ff b)
        rw [ff, ff, ← c]; unfold xt; split_ifs; rfl; /-> h✝ : ¬llab a < 8  ⊢ … = rs kS (cjF (fb (k8 (llab a)) (jx a))) (cjF (fb (k8 (llab a)) (jx b))) -/ simp only [rs, ses_cj, Complex.conj_re, fb]
    --> c : ¬llab a = llab b
    · rw [if_neg c, if_neg fun h => c (by rw [h]), rs, ses_ne iS (lab_ff H ha) (lab_ff H hb) ((cast14 (lab_lt H ha) (lab_lt H hb)).not.2 c)]; /-> ⊢ 0 = 0 - Complex.re 0 -/ simp
  simp only [nsqC, sum_add_distrib]; refine le_of_eq_of_le ?_ (add_le_add (R _) (R _))
  --> ⊢ … = (q1 lM (fun a b => rs kS (ff a) (ff b)) fun x_1 => (x x_1).re) + q1 lM (fun a b => rs kS (ff a) (ff b)) fun x_1 => (x x_1).im
  rw [hS.suml]; simp only [hS.sum, hS.smul, hS.smull, Complex.re_sum, q1, S2, ← sum_add_distrib]; refine rc fun a ha => rc fun b hb => ?_
  --> a : ℕ;  ha : a < lM;  b : ℕ;  hb : b < lM
  --> ⊢ (x b * ((starRingEnd ℂ) (x a) * Sf (fu (ff a)) (fu (ff b)))).re = (x a).re * rs kS (ff a) (ff b) * (x b).re + (x a).im * rs kS (ff a) (ff b) * (x b).im
  rw [Sf_fu, ses_real iS.2 (lab_ff H ha) (lab_ff H hb)]; simp; /-> ⊢ (x b).re * ((x a).re * rs kS (ff a) (ff b)) + (x b).im * ((x a).im * rs kS (ff a) (ff b)) = … -/ ring
omit H in
lemma fam_sq {F n} (h : FamOK F n) (w) : ∑ κ ∈ KK, ∑ j ∈ range n, bv Sf (fu w) κ (F (k8 κ.2) j) ^ 2 = rs (kF F n) w w := by
  rw [h.rs, sum_comm, sum_comm (s := range 14)]; /-> ⊢ ∑ y ∈ range n, ∑ x ∈ KK, bv Sf (fu w) x (F (k8 x.2) y) ^ 2 = ∑ y ∈ range n, ∑ x ∈ range 14, ‖(ev (famf F x y)) w‖ ^ 2 -/ exact rc fun j _ => by rw [bv_sq _ fun k => F (k8 k) j]; /-> j : ℕ;  x✝ : j < n  ⊢ ∑ k ∈ range 14, ‖Sf (fu (xt k (F (k8 k) j))) (fu w)‖ ^ 2 = ∑ x ∈ range 14, ‖(ev (famf F x j)) w‖ ^ 2 -/ simp only [Sf_fn, famf]
lemma kN_eq (w) : rs kN w w = 1 / thw * (rs kD w w - ∑ κ ∈ KK, ∑ j ∈ range nd, bv Sf (fu w) κ (ph (k8 κ.2) j) ^ 2) := by
  unfold kN; rw [rs_cmul, rs_add, rs_cmul, fam_sq (ph_ok H)]; /-> ⊢ 1 / thw * (rs kD w w + -1 * rs (kF ph nd) w w) = 1 / thw * (rs kD w w - rs (kF ph nd) w w) -/ ring
lemma kN_pos (w) : 0 ≤ rs kN w w := by
  rw [kN_eq H]; refine mul_nonneg (one_div_nonneg.2 (f_th H).2.2.1.le) ?_
  --> ⊢ 0 ≤ rs kD w w - ∑ κ ∈ KK, ∑ j ∈ range nd, bv Sf (fu w) κ (ph (k8 κ.2) j) ^ 2
  have a := dual w (fu (Phi nd fun κ j => bv Sf (fu w) κ (ph (k8 κ.2) j)))
  --> a : 2 * (Sf (fu w) (fu (Phi nd fun κ j => bv Sf (fu w) κ (ph (k8 κ.2) j)))).re - (ses kD w w).re ≤ (Tf (fu (Phi nd fun κ j => bv Sf (fu w) κ (ph (k8 κ.2) j))) (fu (Phi nd fun κ j => bv Sf (fu w) κ (ph (k8 κ.2) j)))).re
  rw [Tf_fu] at a; replace a := a.trans (Phi_T H _)
  --> a : … ≤ ∑ κ ∈ KK, ∑ j ∈ range nd, bv Sf (fu w) κ (ph (k8 κ.2) j) ^ 2
  rw [hS.re, Phi, bv_tot hS] at a; simp only [bv_lc hS, ← sq] at a; rw [rs]; /-> a : 2 * ∑ x ∈ KK, ∑ x_1 ∈ range nd, bv Sf (fu w) x (ph (k8 x.2) x_1) ^ 2 - (ses kD w w).re ≤ ∑ x ∈ KK, ∑ x_1 ∈ range nd, bv Sf (fu w) x (ph (k8 x.2) x_1) ^ 2  ⊢ 0 ≤ (ses kD w w).re - ∑ κ ∈ KK, ∑ j ∈ range nd, bv Sf (fu w) κ (ph (k8 κ.2) j) ^ 2 -/ linarith
omit H in
def ell (K : Fn → ℂ) (g : Gs) : ℂ := conj (K g.n.1) - ∑ p ∈ range lM, pf Pf p g * conj (K (fu (ff p)).1)
lemma one_body (u : NS) (w : Gs →₀ ℂ) {K : Fn → ℂ} (hK : ∀ v : NS, Sf v u = K v.1) :
    q1C (fun p => K (fu (ff p)).1) ≤ hq u + 2 * (ev (ell K) w).re + rs (kF Lf nd) w w + rs kN w w := by
  have A := one_real H u w
  --> A : ((∑ κ ∈ KK, lhs1 (k8 κ.2) (fun p => bv Sf u κ (fb (k8 κ.2) p)) fun j => bv Sf (fu w) κ (ph (k8 κ.2) j)) - dvl fun κ p => bv Sf u κ (fb (k8 κ.2) p)) - 1 / thw * (rs kD w w - ∑ κ ∈ KK, ∑ j ∈ range nd, bv Sf (fu w) κ (ph (k8 κ.2) j) ^ 2) ≤ hq u + 2 * (Sf (fu w) u).re
  have e1 : ∀ k κ b, ∑ j ∈ range nd, Lm k b j * bv Sf (fu w) κ (ph k j) = bv Sf (fu w) κ (Lf k b) := fun k κ b => by rw [← bv_lc hS]; /-> k : ℕ;  κ : ℕ × ℕ;  b : ℕ  ⊢ bv Sf (fu w) κ (lc nd (ph k) (Lm k b)) = bv Sf (fu w) κ (Lf k b) -/ exact congrArg _ (lc_CB _ _ _ _ _ _)
  have e2 : ∀ k κ b, ∑ j ∈ range nd, Pm k b j * bv Sf (fu w) κ (ph k j) = bv Sf (fu w) κ (Pf k b) := fun k κ b => by rw [← bv_lc hS]; /-> k : ℕ;  κ : ℕ × ℕ;  b : ℕ  ⊢ bv Sf (fu w) κ (lc nd (ph k) (Pm k b)) = bv Sf (fu w) κ (Pf k b) -/ exact congrArg _ (lc_CB _ _ _ _ _ _)
  have z : Sf 0 u = 0 := by simp [Sf]
  have e3 : (ev (ell K) w).re = (Sf (fu w) u).re - ∑ κ ∈ KK, ∑ p ∈ range mf, bv Sf (fu w) κ (Pf (k8 κ.2) p) * bv Sf u κ (fb (k8 κ.2) p) := by
    rw [sum_comm, rc fun p _ => bv_mul _ _ (fun k => Pf (k8 k) p) fun k => fb (k8 k) p, sum_comm, reixm H _ fun k j _ h => by simp [fb0 h, xt_zero, z]]
    --> ⊢ ((ev (ell K)) w).re = (Sf (fu w) u).re - ∑ p ∈ range lM, ((starRingEnd ℂ) (Sf (fu (xt (llab p) (Pf (k8 (llab p)) (jx p)))) (fu w)) * Sf (fu (xt (llab p) (fb (k8 (llab p)) (jx p)))) u).re
    unfold ell; simp only [← hK, ev_sub, ev_sum, ev_mulc, Complex.sub_re, Complex.re_sum, Sf_fn]; congr 1
    --> ⊢ ((ev fun x => (starRingEnd ℂ) (Sf x.n u)) w).re = (Sf (fu w) u).re
    · simp only [hS.ful, Complex.conj_re, hS.herm]
    --> ⊢ ∑ i ∈ range lM, ((ev (pf Pf i)) w * (starRingEnd ℂ) (Sf (fu (ff i)) u)).re = ∑ x ∈ range lM, ((starRingEnd ℂ) ((ev (fn kS (xt (llab x) (Pf (k8 (llab x)) (jx x))))) w) * Sf (fu (xt (llab x) (fb (k8 (llab x)) (jx x)))) u).re
    · exact rc fun p _ => by simp [pf, famf, ff]
  have e4 : q1C (fun p => K (fu (ff p)).1) ≤ ∑ κ ∈ KK, q1 mf (hb (k8 κ.2)) (fun p => bv Sf u κ (fb (k8 κ.2) p)) - dvl fun κ p => bv Sf u κ (fb (k8 κ.2) p) := by
    trans ∑ r ∈ range 2, q1 lM hh fun p => bv Sf u (r, llab p) (fb (k8 (llab p)) (jx p))
    --> ⊢ (q1C fun p => K ↑(fu (ff p))) ≤ ∑ r ∈ range 2, q1 lM hh fun p => bv Sf u (r, llab p) (fb (k8 (llab p)) (jx p))
    · simp [sum_range_succ, bv_prt, prt, q1C, hK, ff]
    --> ⊢ (∑ r ∈ range 2, q1 lM hh fun p => bv Sf u (r, llab p) (fb (k8 (llab p)) (jx p))) ≤ …
    simp only [dvl, KK, sum_product]; rw [← sum_sub_distrib]; refine rl fun r _ => ?_
    --> r : ℕ;  x✝ : r < 2
    --> ⊢ (q1 lM hh …) ≤ (∑ x ∈ range 14, q1 mf (hb (k8 x)) fun p => bv Sf u (r, x) (fb (k8 x) p)) - ∑ x ∈ range 14, ∑ x_1 ∈ range 3, ∑ x_2 ∈ range 14, ∑ x_3 ∈ range 3, La (k8 x) x_1 * bv Sf u (r, x) (fb (k8 x) x_1) * dV x x_1 x_2 x_3 * (La (k8 x_2) x_3 * bv Sf u (r, x_2) (fb (k8 x_2) x_3))
    rw [q1_blk H hb (fun k p => bv Sf u (r, k) (fb (k8 k) p)) fun k j h => by simp [bv_prt, fb0 h, xt_zero, z, prt]]
    --> ⊢ … ≤ (q1 lM (fun a b => if llab a = llab b then hb (k8 (llab a)) (jx a) (jx b) else 0) fun p => bv Sf u (r, llab p) (fb (k8 (llab p)) (jx p))) - …
    simp only [reix3 H]
    --> ⊢ … ≤ … - ∑ p ∈ range lM, if jx p < 3 then ∑ p_1 ∈ range lM, if jx p_1 < 3 then La (k8 (llab p)) (jx p) * bv Sf u (r, llab p) (fb (k8 (llab p)) (jx p)) * dV (llab p) (jx p) (llab p_1) (jx p_1) * (La (k8 (llab p_1)) (jx p_1) * bv Sf u (r, llab p_1) (fb (k8 (llab p_1)) (jx p_1))) else 0 else 0
    obtain ⟨x, hx⟩ : ∃ x : ℕ → ℝ, ∀ p, bv Sf u (r, llab p) (fb (k8 (llab p)) (jx p)) = x p := ⟨_, fun _ => rfl⟩
    simp only [hx]
    --> ⊢ (q1 lM hh fun p => x p) ≤ (q1 lM … fun p => x p) - ∑ x_1 ∈ range lM, if jx x_1 < 3 then ∑ x_2 ∈ range lM, if jx x_2 < 3 then La (k8 (llab x_1)) (jx x_1) * x x_1 * dV (llab x_1) (jx x_1) (llab x_2) (jx x_2) * (La (k8 (llab x_2)) (jx x_2) * x x_2) else 0 else 0
    have P := psd_q1 (f_dh H).1 x
    --> P : 0 ≤ q1 lM (fun a b => (if a = b then Numerics.GD a else 0) - Numerics.dh a b + ∑ j ∈ range 3, Numerics.vv j a * Numerics.vv j b) x
    refine le_trans (b := q1 lM (fun a b => if llab a = llab b then hb (k8 (llab a)) (jx a) (jx b) else 0) x - q1 lM Numerics.dh x) ?_ (le_of_eq (congrArg _ (rc fun a _ => ?_)))
    --> ⊢ (q1 lM hh fun p => x p) ≤ q1 lM … x - q1 lM Numerics.dh x
    · unfold hh Numerics.lh; simp only [q1_add, q1_sub] at P ⊢; /-> P : 0 ≤ q1 lM (fun a b => if a = b then Numerics.GD a else 0) x - q1 lM Numerics.dh x + q1 lM (fun a b => …) x  ⊢ (((q1 lM … fun p => x p) - q1 lM (fun a b => if a = b then Numerics.GD a else 0) fun p => x p) - q1 lM (fun a b => ∑ j ∈ range 3, Numerics.vv j a * Numerics.vv j b) fun p => x p) ≤ q1 lM (fun a b => if llab a = llab b then hb (k8 (llab a)) (jx a) (jx b) else 0) x - q1 lM Numerics.dh x -/ linarith
    --> a : ℕ;  x✝ : a < lM
    --> ⊢ ∑ b ∈ range lM, (fun a b => x a * Numerics.dh a b * x b) a b = if jx a < 3 then ∑ x_1 ∈ range lM, if jx x_1 < 3 then La (k8 (llab a)) (jx a) * x a * dV (llab a) (jx a) (llab x_1) (jx x_1) * (La (k8 (llab x_1)) (jx x_1) * x x_1) else 0 else 0
    · by_cases c : jx a < 3 <;> simp only [Numerics.dh, c, true_and, false_and, if_true, if_false, mul_zero, zero_mul, sum_const_zero]
      --> c : jx a < 3
      --> ⊢ ∑ x_1 ∈ range lM, (x a * if jx x_1 < 3 then La (k8 (llab a)) (jx a) * … * La (k8 (llab x_1)) (jx x_1) else 0) * x x_1 = ∑ x_1 ∈ range lM, if jx x_1 < 3 then La (k8 (llab a)) (jx a) * x a * dV (llab a) (jx a) (llab x_1) (jx x_1) * … else 0
      exact rc fun b _ => by split_ifs <;> ring
  simp only [lhs1, e1, e2, sum_add_distrib, sum_sub_distrib, ← mul_sum, ← kN_eq H, fam_sq (Lf_ok H)] at A
  --> A : ((∑ x ∈ KK, q1 mf (hb (k8 x.2)) fun p => bv Sf u x (fb (k8 x.2) p)) + 2 * ∑ i ∈ KK, ∑ x ∈ range mf, bv Sf (fu w) i (Pf (k8 i.2) x) * bv Sf u i (fb (k8 i.2) x) - rs (kF Lf nd) w w - …) - rs kN w w ≤ hq u + 2 * (Sf (fu w) u).re
  rw [e3]; /-> ⊢ (q1C fun p => K ↑(fu (ff p))) ≤ hq u + 2 * ((Sf (fu w) u).re - ∑ κ ∈ KK, ∑ p ∈ range mf, bv Sf (fu w) κ (Pf (k8 κ.2) p) * bv Sf u κ (fb (k8 κ.2) p)) + rs (kF Lf nd) w w + rs kN w w -/ linarith
lemma kF_p {F} (h : FamOK F mf) (z : ∀ k < 8, ∀ j < mf, ¬j < Numerics.mk k → F k j = 0) (x y) : ∑ p ∈ range lM, conj (pf F p x) * pf F p y = kF F mf x y := by
  rw [← h.real, reixm H]; /-> ⊢ … = ∑ p ∈ range lM, (starRingEnd ℂ) (famf F (llab p) (jx p) x) * famf F (llab p) (jx p) y -/ rfl
  --> ⊢ ∀ (k j : ℕ), j < mf → ¬j < Numerics.mk (k8 k) → (starRingEnd ℂ) (famf F k j x) * famf F k j y = 0
  intro k j a b; /-> k j : ℕ;  a : j < mf;  b : ¬j < Numerics.mk (k8 k) -/ simp [famf, z _ (k8_lt k) j a b, xt_zero, fn]
lemma Hf0 (c) : ∀ k < 8, ∀ j < mf, ¬j < Numerics.mk k → Hf c k j = 0 := fun k a j b h => by
  --> ⊢ Hf c k j = 0
  have : Pf k j = 0 := (lc_CB nd k 0 nB (UC k) (Pm k j)).symm.trans (sum_eq_zero fun i hi => by simp [(f_pad H k a j b i (mem_range.1 hi)).resolve_left h])
  simp [Hf, fb0 h, this]
lemma pf_A {p} (h : p < lM) (g) : pf Af p g = (if p < nA then (pf fb p g + pf Pf p g) / 2 else 0) ∧ pf Vf p g = if p < nA then 0 else (pf fb p g + pf Pf p g) / 2 := by
  have : ix (k8 (llab p)) (jx p) < nA ↔ p < nA := by have := f_ix1 H p h; /-> this : jx p < Numerics.mk (k8 (llab p)) ∧ ix (llab p) (jx p) = p ∧ jx (Numerics.lcj p) = jx p ∧ (p < nA ∧ ix (k8 (llab p)) (jx p) < nA ∨ nA ≤ p ∧ nA ≤ ix (k8 (llab p)) (jx p)) -/ omega
  simp only [pf, famf, Af, Vf, Hf, xt_smul, xt_add, fn_smul, fn_add, this]; split_ifs <;> norm_num <;> ring
end H7
end

noncomputable section
namespace H7
open Finset ComplexConjugate MeasureTheory Filter Topology
open Numerics (nd mf lM nA Wm)
abbrev GG := Gs × Gs
def Asy (a : ℕ → ℝ) (L : ℝ) : Prop := ∃ g, Tendsto g atTop (𝓝 L) ∧ ∀ N, lM ≤ N → a N ≤ g N
lemma Asy.add {a b L K} (h : Asy a L) (k : Asy b K) : Asy (fun N => a N + b N) (L + K) :=
  let ⟨_, a, b⟩ := h; let ⟨_, c, d⟩ := k; ⟨_, a.add c, fun N h => add_le_add (b N h) (d N h)⟩
lemma Asy.cmul {a L} (h : Asy a L) (c : ℝ) (hc : 0 ≤ c := by norm_num) : Asy (fun N => c * a N) (c * L) :=
  let ⟨_, a, b⟩ := h; ⟨_, a.const_mul c, fun N h => mul_le_mul_of_nonneg_left (b N h) hc⟩
def kH (p q : GG) : ℝ := (kF Lf nd p.1 q.1 + kN p.1 q.1) * ((kS p.2 q.2 - kF fb mf p.2 q.2) / 4 + kF Vf mf p.2 q.2) + 4 * kN p.1 q.1 * kF Af mf p.2 q.2
def kTot (p q : GG) : ℝ := kk dis p q + (kH p q + kH p.swap q.swap)
def hf (e : ℕ → Fn) (n : ℕ) (g : Gs) : ℂ := (ip (e n) g.n.1 + if n < lM then pf Pf n g else 0) / 2
def Wn (h : Gs → ℂ) (Z : GG →₀ ℂ) : Gs →₀ ℂ := ∑ p ∈ Z.support, Finsupp.single p.1 (Z p * h p.2)
lemma ev_Wn (a h Z) : ev a (Wn h Z) = ev (fun p : GG => a p.1 * h p.2) Z := by simp only [Wn, map_sum, ev_single]; rw [ev_def]; /-> ⊢ ∑ x ∈ Z.support, Z x * h x.2 * a x.1 = ∑ x ∈ Z.support, Z x * (a x.1 * h x.2) -/ exact sum_congr rfl fun _ _ => by ring
def mm (K : Fn → ℂ) (g : Gs) : ℂ := (conj (K g.n.1) + ∑ p ∈ range lM, pf Pf p g * conj (K (fu (ff p)).1)) / 2
def Lam (B : Fn → Fn → ℂ) (p : GG) : ℂ := mm (B p.1.n.1) p.2 - ∑ q ∈ range lM, pf Pf q p.1 * mm (B (fu (ff q)).1) p.2
def limv (Z : GG →₀ ℂ) (B : Fn → Fn → ℂ) : ℝ := 2 * (ev (Lam B) Z).re + rs kH Z Z
def term (K : Fn → ℂ) (n : ℕ) (w : Gs →₀ ℂ) : ℝ := 2 * (ev (ell K) w).re + if n < nA then 4 * rs kN w w else rs (kF Lf nd) w w + rs kN w w
def Lv (k j p : ℕ) (Z : GG →₀ ℂ) : ℂ := ev (fun x : GG => famf Lf k j x.1 * pf Af p x.2) Z
def TB (Z2 Z3 Z4 Z5 : ℕ → ℕ → ℕ → GG →₀ ℂ) : ℝ := S4 nA fun a b c d => ∑ k ∈ range 14, ∑ j ∈ range nd,
  ‖Lv k j a (Z2 b c d) + Lv k j b (Z3 a c d) + Lv k j c (Z4 a b d) + Lv k j d (Z5 a b c)‖ ^ 2
lemma hs_lt (n) (f : ℕ → ℂ) : HasSum (fun i => if i < n then f i else 0) (∑ i ∈ range n, f i) := by
  rw [← sum_lt le_rfl f]; /-> ⊢ HasSum (fun i => if i < n then f i else 0) (∑ i ∈ range n, if i < n then f i else 0) -/ exact hasSum_sum_of_ne_finset_zero fun i h => if_neg (mem_range.not.1 h)
lemma hs_ev {X : Type} {a : ℕ → X → ℂ} {b : X → ℂ} (h : ∀ x, HasSum (a · x) (b x)) (F) : HasSum (fun n => ev (a n) F) (ev b F) := by
  simp only [ev_def]; /-> ⊢ HasSum (fun n => ∑ x ∈ F.support, F x * a n x) (∑ x ∈ F.support, F x * b x) -/ exact hasSum_sum fun x _ => (h x).mul_left _
def sw (Z : GG →₀ ℂ) : GG →₀ ℂ := Z.mapDomain Prod.swap
lemma ev_sw (a : GG → ℂ) (Z) : ev a (sw Z) = ev (fun p => a p.swap) Z := Finsupp.linearCombination_mapDomain ..
lemma ses_swr {X : Type} (I : X → GG → ℝ) (F G) : ses I F (sw G) = ses (fun p q => I p q.swap) F G := ev_sw _ _
lemma ses_swl {X : Type} (I : GG → X → ℝ) (F G) : ses I (sw F) G = ses (fun p q => I p.swap q) F G := by unfold ses fn; /-> ⊢ (ev fun y => (starRingEnd ℂ) ((ev fun x => ↑(I x y)) (sw F))) G = (ev fun y => (starRingEnd ℂ) ((ev fun x => ↑((fun p q => I (Prod.swap p) q) x y)) F)) G -/ simp only [ev_sw]
def q2C (c : ℕ → ℕ → ℂ) : ℝ := q2 lM Wm (fun a b => (c a b).re) + q2 lM Wm fun a b => (c a b).im
def YY (Z : GG →₀ ℂ) (a b : ℕ) : ℂ := ses (kk dis) (tp (ff a) (ff b)) Z
def DD (Z : GG →₀ ℂ) (a b : ℕ) : ℂ := ev (fun p : GG => pf Pf a p.1 * pf Pf b p.2) Z
def gainv (Z : GG →₀ ℂ) (c : ℕ → ℕ → ℂ) : ℝ := 2 * S2 lM (fun a b => (DD Z a b * conj (c a b)).re) - rs kTot Z Z + q2C (fun a b => c a b - YY Z a b) - q2C c
def pv (e : ℕ → Fn) (Z : GG →₀ ℂ) (B : Fn → Fn → ℂ) : ℝ := 2 * (ev (fun p : GG => conj (B p.1.n.1 p.2.n.1)) Z).re - rs (kk dis) Z Z + q2C (fun a b => B (e a) (e b) - YY Z a b) - q2C fun a b => B (e a) (e b)
def RR : T4 := fun a b c d => rs (kk dis) (tp (ff a) (ff b)) (tp (ff c) (ff d))
def HW : Prop := ∀ y, ∃ x, q2 lM Wm y ≤ 2 * S2 lM (fun a b => x a b * y a b) - q2 lM RR x
lemma ikk (Φ) : Invt (kk Φ) := ⟨fun _ _ _ => k4_rot .., fun _ _ => k4_mir ..⟩
lemma Lab.tp {k l F G} (h : Lab k F) (g : Lab l G) : Lab (k + l) (tp F G) := by
  constructor
  --> ⊢ ∀ (a : Gs × Gs → ℂ) (d : ZMod 14), (ev fun x => a (rot d x)) (H7.tp F G) = ch (-((k + l) * d)) * (ev a) (H7.tp F G)
  · intro a d; simp only [ev_tp, rot_pair, fun x => g.1 (fun y => a (x, y)) d, ev_cmul, h.1 fun x => ev (fun y => a (x, y)) G, add_mul, neg_add, ch_add]; /-> a : Gs × Gs → ℂ;  d : ZMod 14  ⊢ ch (-(l * d)) * (ch (-(k * d)) * (ev fun x => (ev fun y => a (x, y)) G) F) = ch (-(k * d)) * ch (-(l * d)) * (ev fun x => (ev fun y => a (x, y)) G) F -/ ring
  --> ⊢ ∀ (a : Gs × Gs → ℂ), (ev fun x => (starRingEnd ℂ) (a (mir x))) (H7.tp F G) = (starRingEnd ℂ) ((ev a) (H7.tp F G))
  · intro a; /-> a : Gs × Gs → ℂ -/ simp only [ev_tp, mir_pair, fun x => g.2 fun y => a (x, y), h.2 fun x => ev (fun y => a (x, y)) G]
lemma S3_lt {M N} (h : M ≤ N) (f : ℕ → ℕ → ℕ → ℝ) : S3 N (fun a b c => if a < M ∧ b < M ∧ c < M then f a b c else 0) = S3 M f := by simp [S3, ite_and, sum_lt h]
lemma S4_lt {M N} (h : M ≤ N) (f : T4) : S4 N (fun a b c d => if a < M ∧ b < M ∧ c < M ∧ d < M then f a b c d else 0) = S4 M f := by simp [S4, ite_and, sum_lt h]
lemma q1_v {M h} {x y : ℕ → ℝ} (e : ∀ a < M, x a = y a) : q1 M h x = q1 M h y := S2c fun a ha b hb => by rw [e a ha, e b hb]
lemma q2_v {M h} {x y : ℕ → ℕ → ℝ} (e : ∀ a < M, ∀ b < M, x a b = y a b) : q2 M h x = q2 M h y := S2c fun a ha b hb => S2c fun c hc d hd => by rw [e a ha b hb, e c hc d hd]
lemma rs_neg {X : Type} (I : X → X → ℝ) (F) : (ses I (-F) (-F)).re = (ses I F F).re := by rw [← neg_one_smul ℂ F, ses_smull, ses_smulr]; /-> ⊢ ((starRingEnd ℂ) (-1) * (-1 * ses I F F)).re = (ses I F F).re -/ simp
lemma limv_neg {Z Z'} {B B' : Fn → Fn → ℂ} (h : Z' = -Z) (k : ∀ v w, B' v w = -B v w) : limv Z' B' = limv Z B := by
  have m : ∀ v g, mm (B' v) g = -mm (B v) g := fun v g => by simp [mm, k]; /-> v : Fn;  g : Gs  ⊢ (-(starRingEnd ℂ) (B v ↑g.n) + -∑ x ∈ range lM, pf Pf x g * (starRingEnd ℂ) (B v ↑(fu (ff x)))) / 2 = -(((starRingEnd ℂ) (B v ↑g.n) + ∑ p ∈ range lM, pf Pf p g * (starRingEnd ℂ) (B v ↑(fu (ff p)))) / 2) -/ ring
  have : Lam B' = fun p => -1 * Lam B p := funext fun p => by simp [Lam, m]; /-> p : GG  ⊢ -mm (B ↑p.1.n) p.2 + ∑ x ∈ range lM, pf Pf x p.1 * mm (B ↑(fu (ff x))) p.2 = ∑ q ∈ range lM, pf Pf q p.1 * mm (B ↑(fu (ff q))) p.2 - mm (B ↑p.1.n) p.2 -/ ring
  rw [limv, this, h, ev_cmul, rs, rs_neg]; /-> ⊢ 2 * (-1 * (ev (Lam B)) (-Z)).re + (ses kH Z Z).re = limv Z B -/ simp [limv, rs]
variable (H : Facts) {e : ℕ → Fn} (he : Frame e) (hp : ∀ p < lM, e p = (fu (ff p)).1)
include H he hp
lemma hf_lo {p} (h : p < lM) (g) : hf e p g = (pf fb p g + pf Pf p g) / 2 ∧ ip (e p) g.n.1 = pf fb p g := by
  have : ip (e p) g.n.1 = pf fb p g := by
    rw [hp p h]; refine (hS.ful g.n (ff p)).trans ?_; simp only [Sf_g, kS_comm g]; /-> ⊢ (starRingEnd ℂ) ((ev fun g_1 => ↑(kS g_1 g)) (ff p)) = pf fb p g -/ rfl
  exact ⟨by rw [hf, this, if_pos h], this⟩
lemma slot_sum (Z) {B : Fn → Fn → ℂ} (hB : ∀ v : NS, Slot (B v.1)) : HasSum (fun n => term (B · (e n)) n (Wn (hf e n) Z)) (limv Z B) := by
  have AM := (f_ring H).2.2.2.1
  --> AM : nA ≤ lM
  refine ((Complex.hasSum_re ?_).mul_left 2).add ?_
  --> ⊢ HasSum (fun n => (ev (ell fun x => B x (e n))) (Wn (hf e n) Z)) ((ev (Lam B)) Z)
  · have m : ∀ {K}, Slot K → ∀ g, HasSum (fun n => conj (K (e n)) * hf e n g) (mm K g) := fun {K} ⟨u, hu, k⟩ g => by
      --> K : Fn → ℂ;  x✝ : Slot K;  g : Gs;  u : Fn;  hu : MemLp u 2 volume
      --> k : ∀ (a : Space → ℂ), MemLp a 2 volume → K a = ip a u
      --> ⊢ HasSum (fun n => (starRingEnd ℂ) (K (e n)) * hf e n g) (mm K g)
      have := ((he.par u _ hu (ns_dec g.n).l2).add (hs_lt lM fun p => pf Pf p g * conj (K (fu (ff p)).1))).div_const 2
      --> this : HasSum (fun i => ((starRingEnd ℂ) (ip (e i) u) * ip (e i) ↑g.n + if i < lM then pf Pf i g * (starRingEnd ℂ) (K ↑(fu (ff i))) else 0) / 2) ((ip u ↑g.n + ∑ i ∈ range lM, pf Pf i g * (starRingEnd ℂ) (K ↑(fu (ff i)))) / 2)
      rw [show ip u g.n.1 = conj (K g.n.1) by rw [k _ (ns_dec _).l2]; simp [ip, ← integral_conj, mul_comm]] at this
      --> this : HasSum … (((starRingEnd ℂ) (K ↑g.n) + …) / 2)
      refine this.congr_fun fun n => ?_
      --> n : ℕ
      --> ⊢ … = ((starRingEnd ℂ) (ip (e n) u) * ip (e n) ↑g.n + if n < lM then pf Pf n g * (starRingEnd ℂ) (K ↑(fu (ff n))) else 0) / 2
      rw [← k _ (he.l2 n), hf]; split_ifs with c; rw [← hp n c]; /-> c : n < lM  ⊢ (starRingEnd ℂ) (K (e n)) * ((ip (e n) ↑g.n + pf Pf n g) / 2) = ((starRingEnd ℂ) (K (e n)) * ip (e n) ↑g.n + pf Pf n g * (starRingEnd ℂ) (K (e n))) / 2 -/ all_goals ring
    simp only [ev_Wn]; refine hs_ev (fun p => ?_) Z
    --> p : GG  ⊢ HasSum (fun x => ell (fun x_1 => B x_1 (e x)) p.1 * hf e x p.2) (Lam B p)
    have := (m (hB p.1.n) p.2).sub (hasSum_sum (s := range lM) fun q _ => (m (hB (fu (ff q))) p.2).mul_left (pf Pf q p.1))
    --> this : HasSum (fun b => (starRingEnd ℂ) (B (↑p.1.n) (e b)) * hf e b p.2 - ∑ i ∈ range lM, pf Pf i p.1 * ((starRingEnd ℂ) (B (↑(fu (ff i))) (e b)) * hf e b p.2)) (mm (B ↑p.1.n) p.2 - ∑ i ∈ range lM, pf Pf i p.1 * mm (B ↑(fu (ff i))) p.2)
    rw [Lam]; refine this.congr_fun fun n => ?_
    --> n : ℕ
    --> ⊢ ell (fun x => B x (e n)) p.1 * hf e n p.2 = (starRingEnd ℂ) (B (↑p.1.n) (e n)) * hf e n p.2 - ∑ i ∈ range lM, pf Pf i p.1 * ((starRingEnd ℂ) (B (↑(fu (ff i))) (e n)) * hf e n p.2)
    simp only [ell, sub_mul, sum_mul, mul_assoc]
  --> ⊢ HasSum (fun n => if n < nA then 4 * rs kN (Wn (hf e n) Z) (Wn (hf e n) Z) else rs (kF Lf nd) (Wn (hf e n) Z) (Wn (hf e n) Z) + rs kN (Wn (hf e n) Z) (Wn (hf e n) Z)) (rs kH Z Z)
  · have k : ∀ p q : GG, HasSum (fun n => ((if n < nA then 4 * kN p.1 q.1 else kF Lf nd p.1 q.1 + kN p.1 q.1 : ℝ) : ℂ) * (conj (hf e n p.2) * hf e n q.2)) (kH p q) := fun p q => by
      --> p q : GG
      --> ⊢ HasSum (fun n => ↑(if n < nA then 4 * kN p.1 q.1 else kF Lf nd p.1 q.1 + kN p.1 q.1) * ((starRingEnd ℂ) (hf e n p.2) * hf e n q.2)) ↑(kH p q)
      have f := fun {F} a b => kF_p H (F := F) a b p.2 q.2 ▸ hs_lt lM fun n => conj (pf F n p.2) * pf F n q.2
      --> f : ∀ {F : Fam}, FamOK F mf → (∀ k < 8, ∀ j < mf, ¬j < Numerics.mk k → F k j = 0) → HasSum (fun i => if i < lM then (starRingEnd ℂ) (pf F i p.2) * pf F i q.2 else 0) ↑(kF F mf p.2 q.2)
      have s := he.par _ _ (ns_dec p.2.n).l2 (ns_dec q.2.n).l2
      --> s : HasSum (fun n => (starRingEnd ℂ) (ip (e n) ↑p.2.n) * ip (e n) ↑q.2.n) (ip ↑p.2.n ↑q.2.n)
      rw [show ip p.2.n.1 q.2.n.1 = _ from Sf_g _ _] at s
      --> s : HasSum (fun n => (starRingEnd ℂ) (ip (e n) ↑p.2.n) * ip (e n) ↑q.2.n) ↑(kS p.2 q.2)
      have := ((((s.sub (f fb_ok fun _ _ _ _ => fb0)).div_const 4).add (f (F := Vf) (Hf_ok H _) (Hf0 H _))).mul_left (kF Lf nd p.1 q.1 + kN p.1 q.1 : ℂ)).add ((f (F := Af) (Hf_ok H _) (Hf0 H _)).mul_left (4 * kN p.1 q.1 : ℂ))
      unfold kH; push_cast; refine this.congr_fun fun n => ?_
      --> n : ℕ
      --> ⊢ … = (↑(kF Lf nd p.1 q.1) + ↑(kN p.1 q.1)) * (((starRingEnd ℂ) (ip (e n) ↑p.2.n) * ip (e n) ↑q.2.n - if n < lM then (starRingEnd ℂ) (pf fb n p.2) * pf fb n q.2 else 0) / 4 + if n < lM then (starRingEnd ℂ) (pf Vf n p.2) * pf Vf n q.2 else 0) + 4 * ↑(kN p.1 q.1) * if n < lM then (starRingEnd ℂ) (pf Af n p.2) * pf Af n q.2 else 0
      by_cases c : n < lM
      --> c : n < lM
      · simp only [c, if_true, hf_lo H he hp c, pf_A H c]; split_ifs <;> simp
      --> c : ¬n < lM
      · simp [c, show ¬n < nA by omega, hf, map_ofNat, -mul_eq_mul_left_iff]; /-> ⊢ … * ((starRingEnd ℂ) (ip (e n) ↑p.2.n) / 2 * (ip (e n) ↑q.2.n / 2)) = (↑(kF Lf nd p.1 q.1) + ↑(kN p.1 q.1)) * (… / 4) -/ ring
    have := Complex.hasSum_re (hasSum_sum (s := Z.support) fun q _ => hasSum_sum (s := Z.support) fun p _ => (k p q).mul_left (conj (Z p) * Z q))
    --> this : HasSum (fun x => (∑ i ∈ Z.support, ∑ i_1 ∈ Z.support, (starRingEnd ℂ) (Z i_1) * Z i * (↑(if x < nA then 4 * kN i_1.1 i.1 else kF Lf nd i_1.1 i.1 + kN i_1.1 i.1) * ((starRingEnd ℂ) (hf e x i_1.2) * hf e x i.2))).re) (∑ i ∈ Z.support, ∑ i_1 ∈ Z.support, (starRingEnd ℂ) (Z i_1) * Z i * ↑(kH i_1 i)).re
    rw [← ses_def] at this; refine this.congr_fun fun n => ?_
    --> this : HasSum … (ses kH Z Z).re;  n : ℕ
    --> ⊢ (if n < nA then … else …) = (∑ i ∈ Z.support, ∑ i_1 ∈ Z.support, (starRingEnd ℂ) (Z i_1) * Z i * (↑(if n < nA then 4 * kN i_1.1 i.1 else kF Lf nd i_1.1 i.1 + kN i_1.1 i.1) * ((starRingEnd ℂ) (hf e n i_1.2) * hf e n i.2))).re
    trans rs (fun x y => if n < nA then 4 * kN x y else kF Lf nd x y + kN x y) (Wn (hf e n) Z) (Wn (hf e n) Z)
    --> ⊢ … = rs (fun x y => if n < nA then 4 * kN x y else kF Lf nd x y + kN x y) (Wn (hf e n) Z) (Wn (hf e n) Z)
    · split_ifs; rw [rs_cmul]; /-> h✝ : ¬n < nA  ⊢ … = rs (fun x y => kF Lf nd x y + kN x y) (Wn (hf e n) Z) (Wn (hf e n) Z) -/ rw [rs_add]
    --> ⊢ rs (fun x y => if n < nA then 4 * kN x y else kF Lf nd x y + kN x y) (Wn (hf e n) Z) (Wn (hf e n) Z) = …
    rw [rs]; congr 1; simp only [ses, ev_Wn, fn]; simp only [ev_def, map_sum, map_mul, sum_mul, mul_sum, Complex.conj_ofReal]
    --> ⊢ ∑ x ∈ Z.support, ∑ i ∈ Z.support, Z x * ((starRingEnd ℂ) (Z i) * (↑(if n < nA then 4 * kN i.1 x.1 else kF Lf nd i.1 x.1 + kN i.1 x.1) * (starRingEnd ℂ) (hf e n i.2)) * hf e n x.2) = ∑ i ∈ Z.support, …
    exact sum_congr rfl fun _ _ => sum_congr rfl fun _ _ => by ring
lemma particle {C : Fn → Fn → Fn → Fn → Fn → ℂ} {E} (h : OneB E fun v a b c d => C v (e a) (e b) (e c) (e d))
    (sl : ∀ x y z (v : NS), Slot (fun w => C v.1 w (e x) (e y) (e z)) ∧ Slot (fun w => C v.1 (e x) w (e y) (e z)) ∧ Slot (fun w => C v.1 (e x) (e y) w (e z)) ∧ Slot fun w => C v.1 (e x) (e y) (e z) w)
    (Z2 Z3 Z4 Z5 : ℕ → ℕ → ℕ → GG →₀ ℂ) :
    Asy (fun N => S4 N fun a b c d => q1C fun p => C (e p) (e a) (e b) (e c) (e d)) (E + S3 nA (fun x y z => limv (Z2 x y z) fun v w => C v w (e x) (e y) (e z))
      + S3 nA (fun x y z => limv (Z3 x y z) fun v w => C v (e x) w (e y) (e z)) + S3 nA (fun x y z => limv (Z4 x y z) fun v w => C v (e x) (e y) w (e z))
      + S3 nA (fun x y z => limv (Z5 x y z) fun v w => C v (e x) (e y) (e z) w) + TB Z2 Z3 Z4 Z5) := by
  have AM := (f_ring H).2.2.2.1
  --> AM : nA ≤ lM
  obtain ⟨u, hu, T⟩ := h
  --> u : ℕ → ℕ → ℕ → ℕ → ↥NS
  --> hu : ∀ (v : ↥NS) (a b c d : ℕ), Sf v (u a b c d) = (fun v a b c d => C v (e a) (e b) (e c) (e d)) (↑v) a b c d
  --> T : Tendsto (fun N => S4 N fun a b c d => hq (u a b c d)) atTop (𝓝 E)
  have t3 : ∀ (Z : ℕ → ℕ → ℕ → GG →₀ ℂ) (B : ℕ → ℕ → ℕ → Fn → Fn → ℂ), (∀ x y z (v : NS), Slot (B x y z v.1)) →
      Tendsto (fun N => S3 nA fun x y z => ∑ n ∈ range N, term (B x y z · (e n)) n (Wn (hf e n) (Z x y z))) atTop (𝓝 (S3 nA fun x y z => limv (Z x y z) (B x y z))) :=
    fun Z B h => tendsto_finset_sum _ fun x _ => tendsto_finset_sum _ fun y _ => tendsto_finset_sum _ fun z _ => (slot_sum H he hp _ (h x y z)).tendsto_sum_nat
  refine ⟨_, ((((T.add (t3 Z2 (fun x y z v w => C v w (e x) (e y) (e z)) fun x y z v => (sl x y z v).1)).add (t3 Z3 (fun x y z v w => C v (e x) w (e y) (e z)) fun x y z v => (sl x y z v).2.1)).add
    (t3 Z4 (fun x y z v w => C v (e x) (e y) w (e z)) fun x y z v => (sl x y z v).2.2.1)).add (t3 Z5 (fun x y z v w => C v (e x) (e y) (e z) w) fun x y z v => (sl x y z v).2.2.2)).add_const _, fun N hN => ?_⟩
  --> N : ℕ;  hN : lM ≤ N  ⊢ (long)
  have r5 : ∀ f : T4, S3 nA (fun a b c => ∑ d ∈ range N, f a b c d) = S4 N fun a b c d => if a < nA ∧ b < nA ∧ c < nA then f a b c d else 0 := fun f => by
    --> f : T4
    --> ⊢ (S3 nA fun a b c => ∑ d ∈ range N, f a b c d) = S4 N fun a b c d => if a < nA ∧ b < nA ∧ c < nA then f a b c d else 0
    rw [← S3_lt (AM.trans hN)]; /-> ⊢ (S3 N fun a b c => if a < nA ∧ b < nA ∧ c < nA then ∑ d ∈ range N, f a b c d else 0) = … -/ simp [S3, S4]
  have r4 : ∀ f : T4, S3 nA (fun a b d => ∑ c ∈ range N, f a b d c) = S4 N fun a b c d => if a < nA ∧ b < nA ∧ d < nA then f a b d c else 0 := fun f => (r5 f).trans (rc fun _ _ => rc fun _ _ => sum_comm)
  have r3 : ∀ f : T4, S3 nA (fun a c d => ∑ b ∈ range N, f a c d b) = S4 N fun a b c d => if a < nA ∧ c < nA ∧ d < nA then f a c d b else 0 := fun f => (r4 f).trans (rc fun _ _ => sum_comm)
  have r2 : ∀ f : T4, S3 nA (fun b c d => ∑ a ∈ range N, f b c d a) = S4 N fun a b c d => if b < nA ∧ c < nA ∧ d < nA then f b c d a else 0 := fun f => (r3 f).trans sum_comm
  dsimp only
  rw [r2, r3, r4, r5, TB, ← S4_lt (AM.trans hN)]; simp only [S4, ← sum_add_distrib]
  refine rl fun a _ => rl fun b _ => rl fun c _ => rl fun d _ => ?_
  --> a : ℕ;  x✝³ : a < N;  b : ℕ;  x✝² : b < N;  c : ℕ;  x✝¹ : c < N;  d : ℕ;  x✝ : d < N  ⊢ (long)
  clear r2 r3 r4 r5 t3 T sl
  have O := fun w => one_body H (u a b c d) w (K := fun v => C v (e a) (e b) (e c) (e d)) fun v => hu v a b c d
  --> O : ∀ (w : Gs →₀ ℂ), (q1C fun p => C (↑(fu (ff p))) (e a) (e b) (e c) (e d)) ≤ hq (u a b c d) + 2 * ((ev (ell fun v => C v (e a) (e b) (e c) (e d))) w).re + rs (kF Lf nd) w w + rs kN w w
  --> ⊢ (long)
  rw [show (q1C fun p => C (e p) (e a) (e b) (e c) (e d)) = q1C fun p => C (fu (ff p)).1 (e a) (e b) (e c) (e d) from
    congrArg₂ _ (q1_v fun p h => by simp only [hp p h]) (q1_v fun p h => by simp only [hp p h])]
  by_cases k : a < nA ∧ b < nA ∧ c < nA ∧ d < nA
  --> k : a < nA ∧ b < nA ∧ c < nA ∧ d < nA  ⊢ (long)
  · obtain ⟨ha, hb, hc, hd⟩ := k
    --> ha : a < nA;  hb : b < nA;  hc : c < nA;  hd : d < nA  ⊢ (long)
    have l : ∀ {p}, p < nA → ∀ k j Z, Lv k j p Z = ev (famf Lf k j) (Wn (hf e p) Z) := fun {p} h k j Z => by
      --> p : ℕ;  h : p < nA;  k j : ℕ;  Z : GG →₀ ℂ  ⊢ Lv k j p Z = (ev (famf Lf k j)) (Wn (hf e p) Z)
      simp only [Lv, ev_Wn, hf_lo H he hp (h.trans_le AM), pf_A H (h.trans_le AM), h, if_true]
    simp only [term, ha, hb, hc, hd, and_self, if_true, l ha, l hb, l hc, l hd, ← map_add, ← (Lf_ok H).rs]
    generalize Wn (hf e a) (Z2 b c d) = w2; generalize Wn (hf e b) (Z3 a c d) = w3; generalize Wn (hf e c) (Z4 a b d) = w4; generalize Wn (hf e d) (Z5 a b c) = w5
    --> w2 w3 w4 w5 : Gs →₀ ℂ  ⊢ (long)
    have n : ∀ v w, rs kN (v + w) (v + w) ≤ 2 * rs kN v v + 2 * rs kN w w := fun v w => by
      --> v w : Gs →₀ ℂ  ⊢ rs kN (v + w) (v + w) ≤ 2 * rs kN v v + 2 * rs kN w w
      have := kN_pos H (v + ((-1 : ℝ) : ℂ) • w)
      --> this : 0 ≤ rs kN (v + ↑(-1) • w) (v + ↑(-1) • w)
      simp only [rs_addl, rs_addr, rs_smull, rs_smulr] at this ⊢; /-> this : 0 ≤ rs kN v v + -1 * rs kN w v + -1 * (rs kN v w + -1 * rs kN w w)  ⊢ rs kN v v + rs kN w v + (rs kN v w + rs kN w w) ≤ 2 * rs kN v v + 2 * rs kN w w -/ linarith
    have o := O (w2 + w3 + w4 + w5); have m := n (w2 + w3) (w4 + w5)
    --> o : (q1C fun p => C (↑(fu (ff p))) (e a) (e b) (e c) (e d)) ≤ hq (u a b c d) + 2 * ((ev (ell fun v => C v (e a) (e b) (e c) (e d))) (w2 + w3 + w4 + w5)).re + rs (kF Lf nd) (w2 + w3 + w4 + w5) (w2 + w3 + w4 + w5) + rs kN (w2 + w3 + w4 + w5) (w2 + w3 + w4 + w5)
    --> m : rs kN (w2 + w3 + (w4 + w5)) (w2 + w3 + (w4 + w5)) ≤ 2 * rs kN (w2 + w3) (w2 + w3) + 2 * rs kN (w4 + w5) (w4 + w5)
    --> ⊢ (long)
    rw [← add_assoc] at m; simp only [map_add, Complex.add_re] at o
    --> m : rs kN (w2 + w3 + w4 + w5) (w2 + w3 + w4 + w5) ≤ 2 * rs kN (w2 + w3) (w2 + w3) + 2 * rs kN (w4 + w5) (w4 + w5)
    --> o : … ≤ hq (u a b c d) + 2 * ((… w2).re + ((ev (ell fun v => C v (e a) (e b) (e c) (e d))) w3).re + ((ev (ell fun v => C v (e a) (e b) (e c) (e d))) w4).re + ((ev (ell fun v => C v (e a) (e b) (e c) (e d))) w5).re) + … + …
    --> ⊢ (long)
    linarith [n w2 w3, n w4 w5]
  --> k : ¬(a < nA ∧ b < nA ∧ c < nA ∧ d < nA)  ⊢ (long)
  · rw [if_neg k]
    have O0 := O 0
    --> O0 : (q1C fun p => C (↑(fu (ff p))) (e a) (e b) (e c) (e d)) ≤ hq (u a b c d) + 2 * ((ev (ell fun v => C v (e a) (e b) (e c) (e d))) 0).re + rs (kF Lf nd) 0 0 + rs kN 0 0
    --> ⊢ (long)
    simp only [rs, ses, map_zero, Complex.zero_re, mul_zero, add_zero] at O0
    --> O0 : (q1C fun p => C (↑(fu (ff p))) (e a) (e b) (e c) (e d)) ≤ hq (u a b c d)  ⊢ (long)
    simp only [add_assoc] at O
    --> O : ∀ (w : Gs →₀ ℂ), … ≤ hq (u a b c d) + (… + (rs (kF Lf nd) w w + rs kN w w))  ⊢ (long)
    by_cases ha : a < nA <;> by_cases hb : b < nA <;> by_cases hc : c < nA <;> by_cases hd : d < nA <;>
      first | (exfalso; omega) | simp only [term, ha, hb, hc, hd, and_self, and_false, false_and, if_true, if_false, add_zero, O, O0]
lemma two_body (hw : HW) {Φ} (c : CS Φ) {B : Fn → Fn → ℂ} (hB : ∀ v w : NS, ip2 v.1 w.1 Φ = B v.1 w.1) (Z) : q2C (fun a b => B (e a) (e b)) + pv e Z B ≤ vq Φ := by
  have cf : ∀ Z, Continuous (fu2 Z) := fun Z => by unfold fu2 Gs.f; simp only [ev_def]; /-> Z : Gs × Gs →₀ ℂ  ⊢ Continuous fun p => ∑ x ∈ Z.support, Z x * (↑(gs x.1.w x.1.c p.1) * ↑(gs x.2.w x.2.c p.2)) -/ fun_prop
  have a1 : ∀ Z, conj (∫ p, conj (fu2 Z p) * Φ p) = ev (fun p : GG => conj (B p.1.n.1 p.2.n.1)) Z := fun Z => by
    --> Z : Gs × Gs →₀ ℂ
    --> ⊢ (starRingEnd ℂ) (∫ (p : Space × Space), (starRingEnd ℂ) (fu2 Z p) * Φ p) = (ev fun p => (starRingEnd ℂ) (B ↑p.1.n ↑p.2.n)) Z
    simp only [fu2, ev_def, map_sum, sum_mul]
    --> ⊢ (starRingEnd ℂ) (∫ (p : Space × Space), ∑ i ∈ Z.support, (starRingEnd ℂ) (Z i * (↑(i.1.f p.1) * ↑(i.2.f p.2))) * Φ p) = ∑ x ∈ Z.support, Z x * (starRingEnd ℂ) (B ↑x.1.n ↑x.2.n)
    rw [integral_finset_sum _ fun p _ => c.int2 (by unfold Gs.f; fun_prop), map_sum]; refine sum_congr rfl fun p _ => ?_
    --> p : Gs × Gs;  x✝ : p ∈ Z.support
    --> ⊢ (starRingEnd ℂ) (∫ (a : Space × Space), (starRingEnd ℂ) (Z p * (↑(p.1.f a.1) * ↑(p.2.f a.2))) * Φ a) = Z p * (starRingEnd ℂ) (B ↑p.1.n ↑p.2.n)
    simp only [← hB, map_mul _ (Z p), mul_assoc, integral_const_mul]; rw [map_mul, Complex.conj_conj]; /-> ⊢ Z p * (starRingEnd ℂ) (∫ (a : Space × Space), (starRingEnd ℂ) (↑(p.1.f a.1) * ↑(p.2.f a.2)) * Φ a) = Z p * (starRingEnd ℂ) (ip2 (↑p.1.n) (↑p.2.n) Φ) -/ rfl
  have a2 : ∀ Z, 2 * (ev (fun p : GG => conj (B p.1.n.1 p.2.n.1)) Z).re - rs (kk dis) Z Z ≤ vq Φ := fun Z => by
    --> ⊢ 2 * ((ev fun p => (starRingEnd ℂ) (B ↑p.1.n ↑p.2.n)) Z).re - rs (kk dis) Z Z ≤ vq Φ
    have i1 := c.int2 (Complex.continuous_conj.comp (cf Z))
    --> i1 : Integrable (fun p => (⇑(starRingEnd ℂ) ∘ fu2 Z) p * Φ p) volume
    have h1 : HI (fun p => (conj (fu2 Z p) * Φ p).re) (ev (fun p : GG => conj (B p.1.n.1 p.2.n.1)) Z).re := ⟨i1.re, by rw [← a1]; /-> ⊢ ∫ (x : Space × Space), (fun p => ((starRingEnd ℂ) (fu2 Z p) * Φ p).re) x = ((starRingEnd ℂ) (∫ (p : Space × Space), (starRingEnd ℂ) (fu2 Z p) * Φ p)).re -/ exact integral_re i1⟩
    have h2 : HI (fun p : Space × Space => ((‖p.1 - p.2‖ : ℂ) * (conj (fu2 Z p) * fu2 Z p)).re) (rs (kk dis) Z Z) := ⟨(kerR.fu2 Z Z).1.re, by rw [rs, ← (kerR.fu2 Z Z).2]; /-> ⊢ ∫ (x : Space × Space), (fun p => (↑‖p.1 - p.2‖ * ((starRingEnd ℂ) (fu2 Z p) * fu2 Z p)).re) x = (∫ (p : Space × Space), ↑‖p.1 - p.2‖ * ((starRingEnd ℂ) (fu2 Z p) * fu2 Z p)).re -/ exact integral_re (kerR.fu2 Z Z).1⟩
    have h3 : HI (fun p : Space × Space => ‖p.1 - p.2‖⁻¹ * ‖Φ p‖ ^ 2) (vq Φ) := by
      have p : ∀ x : Space × Space, 0 < gs 1 0 x.1 * gs 1 0 x.2 := fun x => mul_pos (gs_pos ..) (gs_pos ..)
      have := c.1
      --> this : Continuous Φ
      obtain ⟨C, hC⟩ := Continuous.bounded_above_of_compact_support (f := fun x : Space × Space => (gs 1 0 x.1 * gs 1 0 x.2)⁻¹ * (‖Φ x‖ * ‖Φ x‖))
        ((Continuous.inv₀ (by fun_prop) fun x => (p x).ne').mul (by fun_prop)) c.2.norm.mul_left.mul_left
      --> C : ℝ;  hC : ∀ (x : Space × Space), ‖(gs 1 0 x.1 * gs 1 0 x.2)⁻¹ * (‖Φ x‖ * ‖Φ x‖)‖ ≤ C
      refine ⟨((pair_int (gs_dec one_pos 0) (gs_dec one_pos 0)).mul_const C).mono' (Measurable.aestronglyMeasurable (by fun_prop)) (ae_of_all _ fun x => ?_), rfl⟩
      --> x : Space × Space  ⊢ ‖‖x.1 - x.2‖⁻¹ * ‖Φ x‖ ^ 2‖ ≤ ‖x.1 - x.2‖⁻¹ * (gs 1 0 x.1 * gs 1 0 x.2) * C
      rw [Real.norm_of_nonneg (by positivity), mul_assoc, sq]
      --> ⊢ ‖x.1 - x.2‖⁻¹ * (‖Φ x‖ * ‖Φ x‖) ≤ ‖x.1 - x.2‖⁻¹ * (gs 1 0 x.1 * gs 1 0 x.2 * C)
      exact mul_le_mul_of_nonneg_left ((inv_mul_le_iff₀ (p x)).1 ((le_abs_self _).trans (hC x))) (by positivity)
    have := (h3.add (h2.add (h1.cmul (-2)))).pos (by
      --> ⊢ ∀ᵐ (x : Space × Space), 0 ≤ ‖x.1 - x.2‖⁻¹ * ‖Φ x‖ ^ 2 + ((↑‖x.1 - x.2‖ * ((starRingEnd ℂ) (fu2 Z x) * fu2 Z x)).re + -2 * ((starRingEnd ℂ) (fu2 Z x) * Φ x).re)
      have : ∀ᵐ p : Space × Space, p.2 ≠ p.1 := (Measure.ae_prod_iff_ae_ae (measurableSet_eq_fun measurable_snd measurable_fst).compl).2 (ae_of_all _ fun x => volume.ae_ne x)
      filter_upwards [this] with p h
      --> p : Space × Space;  h : p.2 ≠ p.1
      --> ⊢ 0 ≤ ‖p.1 - p.2‖⁻¹ * ‖Φ p‖ ^ 2 + ((↑‖p.1 - p.2‖ * ((starRingEnd ℂ) (fu2 Z p) * fu2 Z p)).re + -2 * ((starRingEnd ℂ) (fu2 Z p) * Φ p).re)
      have r0 := norm_pos_iff.2 (sub_ne_zero.2 h.symm)
      --> r0 : 0 < ‖p.1 - p.2‖
      generalize ‖p.1 - p.2‖ = r at r0
      --> r : ℝ;  r0 : 0 < r  ⊢ 0 ≤ r⁻¹ * ‖Φ p‖ ^ 2 + ((↑r * …).re + …)
      refine (show 0 ≤ r⁻¹ * ‖Φ p - r * fu2 Z p‖ ^ 2 by positivity).trans_eq ?_
      --> ⊢ r⁻¹ * ‖Φ p - ↑r * fu2 Z p‖ ^ 2 = …
      simp [nsqC]; field_simp; /-> ⊢ ((Φ p).re - r * (fu2 Z p).re) ^ 2 + ((Φ p).im - r * (fu2 Z p).im) ^ 2 = (Φ p).re ^ 2 + (Φ p).im ^ 2 + r * (r * ((fu2 Z p).re ^ 2 + (fu2 Z p).im ^ 2) + -(2 * ((Φ p).re * (fu2 Z p).re + (Φ p).im * (fu2 Z p).im))) -/ ring)
    --> this : 0 ≤ vq Φ + (rs (kk dis) Z Z + -2 * ((ev fun p => (starRingEnd ℂ) (B ↑p.1.n ↑p.2.n)) Z).re)
    linarith
  obtain ⟨x, hx⟩ := hw fun a b => (B (e a) (e b) - YY Z a b).re
  --> x : ℕ → ℕ → ℝ
  --> hx : (q2 lM Wm fun a b => (B (e a) (e b) - YY Z a b).re) ≤ (2 * S2 lM fun a b => x a b * (B (e a) (e b) - YY Z a b).re) - q2 lM RR x
  obtain ⟨y, hy⟩ := hw fun a b => (B (e a) (e b) - YY Z a b).im
  --> y : ℕ → ℕ → ℝ
  --> hy : (q2 lM Wm fun a b => (B (e a) (e b) - YY Z a b).im) ≤ (2 * S2 lM fun a b => y a b * (B (e a) (e b) - YY Z a b).im) - q2 lM RR y
  obtain ⟨X, hX⟩ : ∃ X, X = ∑ a ∈ range lM, ∑ b ∈ range lM, (⟨x a b, y a b⟩ : ℂ) • tp (ff a) (ff b) := ⟨_, rfl⟩
  have b1 : (ev (fun p : GG => conj (B p.1.n.1 p.2.n.1)) X).re - rs (kk dis) X Z = S2 lM (fun a b => x a b * (B (e a) (e b) - YY Z a b).re) + S2 lM fun a b => y a b * (B (e a) (e b) - YY Z a b).im := by
    simp only [hX, rs, ses_suml, ses_smull, map_sum, map_smul, Complex.re_sum, S2, ← sum_add_distrib, ← sum_sub_distrib]; refine rc fun a ha => rc fun b hb => ?_
    --> a : ℕ;  ha : a < lM;  b : ℕ;  hb : b < lM
    --> ⊢ ({ re := x a b, im := y a b } • … (tp (ff a) (ff b))).re - ((starRingEnd ℂ) { re := x a b, im := y a b } * ses (kk dis) (tp (ff a) (ff b)) Z).re = … + …
    rw [← a1, hp a ha, hp b hb, ← hB, ip2]; simp only [fu2_tp]; generalize (∫ p : Space × Space, conj ((fu (ff a)).1 p.1 * (fu (ff b)).1 p.2) * Φ p) = I; simp [YY]; /-> I : ℂ  ⊢ x a b * I.re + y a b * I.im - (x a b * (ses (kk dis) (tp (ff a) (ff b)) Z).re + y a b * (ses (kk dis) (tp (ff a) (ff b)) Z).im) = x a b * (I.re - (ses (kk dis) (tp (ff a) (ff b)) Z).re) + y a b * (I.im - (ses (kk dis) (tp (ff a) (ff b)) Z).im) -/ ring
  have b2 : rs (kk dis) X X = q2 lM RR x + q2 lM RR y := by
    rw [rs, hX]; simp only [ses_suml]; simp only [ses_sumr, ses_smull, ses_smulr, Complex.re_sum, q2, S2, ← sum_add_distrib]
    --> ⊢ ∑ x_1 ∈ range lM, ∑ x_2 ∈ range lM, ∑ x_3 ∈ range lM, ∑ i ∈ range lM, ({ re := x x_3 i, im := y x_3 i } * ((starRingEnd ℂ) { re := x x_1 x_2, im := y x_1 x_2 } * ses (kk dis) (tp (ff x_1) (ff x_2)) (tp (ff x_3) (ff i)))).re = ∑ x_1 ∈ range lM, ∑ x_2 ∈ range lM, ∑ x_3 ∈ range lM, ∑ x_4 ∈ range lM, (x x_1 x_2 * RR x_1 x_2 x_3 x_4 * x x_3 x_4 + y x_1 x_2 * RR x_1 x_2 x_3 x_4 * y x_3 x_4)
    refine rc fun a ha => rc fun b hb => rc fun c hc => rc fun d hd => ?_
    --> a : ℕ;  ha : a < lM;  b : ℕ;  hb : b < lM;  c : ℕ;  hc : c < lM;  d : ℕ;  hd : d < lM
    --> ⊢ ({ re := x c d, im := y c d } * ((starRingEnd ℂ) { re := x a b, im := y a b } * ses (kk dis) (tp (ff a) (ff b)) (tp (ff c) (ff d)))).re = x a b * RR a b c d * x c d + y a b * RR a b c d * y c d
    rw [ses_real (ikk _).2 ((lab_ff H ha).tp (lab_ff H hb)) ((lab_ff H hc).tp (lab_ff H hd))]; simp [RR]; /-> ⊢ x c d * (x a b * rs (kk dis) (tp (ff a) (ff b)) (tp (ff c) (ff d))) + y c d * (y a b * rs (kk dis) (tp (ff a) (ff b)) (tp (ff c) (ff d))) = x a b * rs (kk dis) (tp (ff a) (ff b)) (tp (ff c) (ff d)) * x c d + y a b * rs (kk dis) (tp (ff a) (ff b)) (tp (ff c) (ff d)) * y c d -/ ring
  have := a2 (Z + X)
  --> this : 2 * ((ev fun p => (starRingEnd ℂ) (B ↑p.1.n ↑p.2.n)) (Z + X)).re - rs (kk dis) (Z + X) (Z + X) ≤ vq Φ
  rw [map_add, Complex.add_re, rs_addl, rs_addr, rs_addr, rs_comm (kk_symm _) Z X] at this
  --> this : 2 * ((… Z).re + ((ev fun p => (starRingEnd ℂ) (B ↑p.1.n ↑p.2.n)) X).re) - (rs (kk dis) Z Z + rs (kk dis) X Z + (rs (kk dis) X Z + rs (kk dis) X X)) ≤ vq Φ
  rw [pv, q2C.eq_1 fun a b => _ - _]; /-> ⊢ (q2C fun a b => B (e a) (e b)) + (2 * ((ev fun p => (starRingEnd ℂ) (B ↑p.1.n ↑p.2.n)) Z).re - rs (kk dis) Z Z + ((q2 lM Wm fun a b => (B (e a) (e b) - YY Z a b).re) + q2 lM Wm fun a b => (B (e a) (e b) - YY Z a b).im) - q2C fun a b => B (e a) (e b)) ≤ vq Φ -/ linarith
lemma pairs (hw : HW) {E} {K : Fn → Fn → ℕ → ℕ → ℕ → ℂ} (h : TwoB E K) (Z : ℕ → ℕ → ℕ → GG →₀ ℂ) :
    Asy (fun N => S3 N fun x y z => q2C fun a b => K (e a) (e b) x y z) (E - S3 nA fun x y z => pv e (Z x y z) fun v w => K v w x y z) := by
  obtain ⟨Φ, c, k, T⟩ := h
  --> Φ : ℕ → ℕ → ℕ → Space × Space → ℂ;  c : ∀ (a b c : ℕ), CS (Φ a b c)
  --> k : ∀ (v w : ↥NS) (a b c : ℕ), ip2 (↑v) (↑w) (Φ a b c) = K (↑v) (↑w) a b c
  --> T : Tendsto (fun N => S3 N fun a b c => vq (Φ a b c)) atTop (𝓝 E)
  refine ⟨_, T.sub_const _, fun N hN => ?_⟩
  --> N : ℕ;  hN : lM ≤ N  ⊢ … N ≤ (S3 N fun a b c => vq (Φ a b c)) - …
  rw [← S3_lt ((f_ring H).2.2.2.1.trans hN)]; simp only [S3, ← sum_sub_distrib]; refine rl fun x _ => rl fun y _ => rl fun z _ => ?_
  --> x : ℕ;  x✝² : x < N;  y : ℕ;  x✝¹ : y < N;  z : ℕ;  x✝ : z < N
  --> ⊢ (q2C fun a b => K (e a) (e b) x y z) ≤ vq (Φ x y z) - if x < nA ∧ y < nA ∧ z < nA then … else 0
  have := two_body H he hp hw (c x y z) (B := fun v w => K v w x y z) fun v w => k v w x y z
  --> this : ∀ (Z : GG →₀ ℂ), ((q2C fun a b => K (e a) (e b) x y z) + pv e Z fun v w => K v w x y z) ≤ vq (Φ x y z)
  split_ifs
  --> h✝ : x < nA ∧ y < nA ∧ z < nA
  --> ⊢ (q2C fun a b => K (e a) (e b) x y z) ≤ vq (Φ x y z) - pv e (Z x y z) fun v w => K v w x y z
  · linarith [this (Z x y z)]
  --> h✝ : ¬(x < nA ∧ y < nA ∧ z < nA)  ⊢ (q2C fun a b => K (e a) (e b) x y z) ≤ vq (Φ x y z) - 0
  · simpa [pv, YY, rs, ses] using this 0
lemma gain_eq (Z B) : gainv Z (fun a b => B (e a) (e b)) = pv e Z B - limv Z B - limv (sw Z) fun v w => B w v := by
  have a : ∀ p : GG, conj (B p.1.n.1 p.2.n.1) = Lam B p + Lam (fun v w => B w v) p.swap + ∑ a ∈ range lM, ∑ b ∈ range lM, pf Pf a p.1 * pf Pf b p.2 * conj (B (e a) (e b)) := fun p => by
    --> p : GG
    --> ⊢ (starRingEnd ℂ) (B ↑p.1.n ↑p.2.n) = Lam B p + Lam (fun v w => B w v) (Prod.swap p) + ∑ a ∈ range lM, ∑ b ∈ range lM, pf Pf a p.1 * pf Pf b p.2 * (starRingEnd ℂ) (B (e a) (e b))
    rw [rc fun a ha => rc fun b hb => by rw [hp a ha, hp b hb]]
    --> ⊢ (starRingEnd ℂ) (B ↑p.1.n ↑p.2.n) = … + ∑ i ∈ range lM, ∑ i_1 ∈ range lM, pf Pf i p.1 * pf Pf i_1 p.2 * (starRingEnd ℂ) (B ↑(fu (ff i)) ↑(fu (ff i_1)))
    simp only [Lam, mm, Prod.fst_swap, Prod.snd_swap, ← mul_div_assoc, ← sum_div, mul_add, sum_add_distrib, mul_sum, ← mul_assoc, mul_comm (pf Pf _ p.2) (pf Pf _ p.1)]
    rw [sum_comm (f := fun a b => pf Pf a p.1 * pf Pf b p.2 * conj (B (fu (ff a)).1 (fu (ff b)).1))]; ring
  have b : rs kTot Z Z = rs (kk dis) Z Z + (rs kH Z Z + rs kH (sw Z) (sw Z)) := by unfold kTot; rw [rs_add, rs_add]; /-> ⊢ rs (kk dis) Z Z + (rs kH Z Z + rs (fun p q => kH (Prod.swap p) (Prod.swap q)) Z Z) = … -/ simp only [rs, ses_swl, ses_swr]
  rw [gainv, pv, limv, limv, b, funext a]; simp only [ev_add, ev_sum, ev_mulc, ev_sw, Complex.add_re, Complex.re_sum, S2, DD]; ring
lemma five (hw : HW) {F} (g : Good F) (c : CS F) (Z : ℕ → ℕ → ℕ → ℕ → GG →₀ ℂ) (hZ : ∀ t ≠ 1, ∀ x y z, sw (Z t x y z) = -Z t x y z)
    {t : T5 ℂ} (ht : t = fun a b c d f => CC F (e a) (e b) (e c) (e d) (e f)) :
    Asy (fun N => OS N q1C t + PS N q2C t) (Etot F + (4.9 - nuclearRepulsion nuclei) * (∫ x, ‖F x‖ ^ 2)
      - (3 * S3 nA (fun x y z => gainv (Z 0 x y z) (slc t 0 x y z)) + 6 * S3 nA (fun x y z => gainv (Z 1 x y z) (slc t 1 x y z)) + S3 nA (fun x y z => gainv (Z 2 x y z) (slc t 2 x y z)))
      + 3 * TB (Z 0) (fun x y z => -Z 0 x y z) (Z 1) (fun x y z => -Z 1 x y z) + 2 * TB (fun x y z => sw (Z 1 x y z)) (fun x y z => -sw (Z 1 x y z)) (fun x y z => sw (Z 1 x y z)) (Z 2)) := by
  have an := g.anti
  --> an : Anti (CC F)
  have i1 : ∀ v a b c d : Fn, (Fin.insertNth 1 v ![a, b, c, d] : Fin 5 → Fn) = ![a, v, b, c, d] := fun _ _ _ _ _ => by funext i; /-> x✝⁴ x✝³ x✝² x✝¹ x✝ : Fn;  i : Fin (4 + 1)  ⊢ Fin.insertNth 1 x✝⁴ ![x✝³, x✝², x✝¹, x✝] i = ![x✝³, x✝⁴, x✝², x✝¹, x✝] i -/ fin_cases i <;> rfl
  have i2 : ∀ v a b c d : Fn, (Fin.insertNth 2 v ![a, b, c, d] : Fin 5 → Fn) = ![a, b, v, c, d] := fun _ _ _ _ _ => by funext i; /-> x✝⁴ x✝³ x✝² x✝¹ x✝ : Fn;  i : Fin (4 + 1)  ⊢ Fin.insertNth 2 x✝⁴ ![x✝³, x✝², x✝¹, x✝] i = ![x✝³, x✝², x✝⁴, x✝¹, x✝] i -/ fin_cases i <;> rfl
  have i4 : ∀ v a b c d : Fn, (Fin.insertNth 4 v ![a, b, c, d] : Fin 5 → Fn) = ![a, b, c, d, v] := fun _ _ _ _ _ => by funext i; /-> x✝⁴ x✝³ x✝² x✝¹ x✝ : Fn;  i : Fin (4 + 1)  ⊢ Fin.insertNth 4 x✝⁴ ![x✝³, x✝², x✝¹, x✝] i = ![x✝³, x✝², x✝¹, x✝, x✝⁴] i -/ fin_cases i <;> rfl
  have S : ∀ {a b c' d : Fn}, MemLp a 2 → MemLp b 2 → MemLp c' 2 → MemLp d 2 → Slot (CC F · a b c' d) ∧ Slot (CC F a · b c' d) ∧ Slot (CC F a b · c' d) ∧ Slot (CC F a b c' · d) ∧ Slot (CC F a b c' d ·) := fun a b c' d =>
    ⟨by simpa only [ins0, CC] using slot c 0 a b c' d, by simpa only [i1, CC] using slot c 1 a b c' d, by simpa only [i2, CC] using slot c 2 a b c' d,
      by simpa only [ins3, CC] using slot c 3 a b c' d, by simpa only [i4, CC] using slot c 4 a b c' d⟩
  have l := he.l2; have m := fun v : NS => (ns_dec v).l2
  --> l : ∀ (n : ℕ), MemLp (e n) 2 volume;  m : ∀ (v : ↥NS), MemLp (↑v) 2 volume
  have u := particle H he hp (C := CC F) (by simpa only [ins0, CC] using oneB he g c 0) (fun x y z v => (S (m v) (l x) (l y) (l z)).2) (Z 0) (fun x y z => -Z 0 x y z) (Z 1) fun x y z => -Z 1 x y z
  have d := particle H he hp (C := fun v a b c d => CC F a b c v d) (by simpa only [ins3, CC] using oneB he g c 3) (fun x y z v =>
    have := S (l x) (l y) (m v) (l z); ⟨this.1, this.2.1, this.2.2.1, (S (l x) (l y) (l z) (m v)).2.2.2.2⟩) (fun x y z => sw (Z 1 x y z)) (fun x y z => -sw (Z 1 x y z)) (fun x y z => sw (Z 1 x y z)) (Z 2)
  have p0 := pairs H he hp hw (twoB he c 0 0) (Z 0); have p1 := pairs H he hp hw (twoB he c 0 2) (Z 1); have p2 := pairs H he hp hw (twoB he c 3 3) (Z 2)
  --> p0 : Asy (fun N => S3 N fun x y z => q2C fun a b => co F (Fin.insertNth 0 (e a) (Fin.insertNth 0 (e b) ![e x, e y, e z]))) (E2 F 0 (Fin.succAbove 0 0) - S3 nA fun x y z => pv e (Z 0 x y z) fun v w => co F (Fin.insertNth 0 v (Fin.insertNth 0 w ![e x, e y, e z])))
  --> p1 : Asy (fun N => S3 N fun x y z => q2C fun a b => co F (Fin.insertNth 0 (e a) (Fin.insertNth 2 (e b) ![e x, e y, e z]))) (E2 F 0 (Fin.succAbove 0 2) - S3 nA fun x y z => pv e (Z 1 x y z) fun v w => co F (Fin.insertNth 0 v (Fin.insertNth 2 w ![e x, e y, e z])))
  --> p2 : Asy (fun N => S3 N fun x y z => q2C fun a b => co F (Fin.insertNth 3 (e a) (Fin.insertNth 3 (e b) ![e x, e y, e z]))) (E2 F 3 (Fin.succAbove 3 3) - S3 nA fun x y z => pv e (Z 2 x y z) fun v w => co F (Fin.insertNth 3 v (Fin.insertNth 3 w ![e x, e y, e z])))
  simp only [ins0, ins2', ins3', ins3, ← CC.eq_1, show Fin.succAbove (0 : Fin 5) 0 = 1 from rfl, show Fin.succAbove (0 : Fin 5) 2 = 3 from rfl, show Fin.succAbove (3 : Fin 5) 3 = 4 from rfl] at p0 p1 p2
  --> p0 : Asy (fun N => S3 N fun x y z => q2C fun a b => CC F (e a) (e b) (e x) (e y) (e z)) (E2 F 0 1 - S3 nA fun x y z => pv e (Z 0 x y z) fun v w => CC F v w (e x) (e y) (e z))
  --> p1 : Asy (fun N => S3 N fun x y z => q2C fun a b => CC F (e a) (e x) (e y) (e b) (e z)) (E2 F 0 3 - S3 nA fun x y z => pv e (Z 1 x y z) fun v w => CC F v (e x) (e y) w (e z))
  --> p2 : Asy (fun N => S3 N fun x y z => q2C fun a b => CC F (e x) (e y) (e z) (e a) (e b)) (E2 F 3 4 - S3 nA fun x y z => pv e (Z 2 x y z) fun v w => CC F (e x) (e y) (e z) v w)
  have e1 := fun Z x y z => limv_neg (Z := Z) (B := fun v w => CC F v w x y z) (B' := fun v w => CC F v x w y z) rfl fun _ _ => an.s2 ..
  --> e1 : ∀ (Z : GG →₀ ℂ) (x y z : Fn), (limv (-Z) fun v w => CC F v x w y z) = limv Z fun v w => CC F v w x y z
  have e2 := fun Z x y z => limv_neg (Z := Z) (B := fun v w => CC F v x y w z) (B' := fun v w => CC F v x y z w) rfl fun _ _ => an.s4 ..
  --> e2 : ∀ (Z : GG →₀ ℂ) (x y z : Fn), (limv (-Z) fun v w => CC F v x y z w) = limv Z fun v w => CC F v x y w z
  have e3 := fun Z x y z => limv_neg (Z := Z) (B := fun v w => CC F w x y v z) (B' := fun v w => CC F x w y v z) rfl fun _ _ => an.s1 ..
  --> e3 : ∀ (Z : GG →₀ ℂ) (x y z : Fn), (limv (-Z) fun v w => CC F x w y v z) = limv Z fun v w => CC F w x y v z
  have e4 : ∀ Z x y z, limv Z (fun v w => CC F x y w v z) = limv Z fun v w => CC F w x y v z := fun Z x y z => by congr; funext v w; /-> hZ : ∀ (t : ℕ), t ≠ 1 → ∀ (x y z : ℕ), sw (Z✝ t x y z) = -Z✝ t x y z;  p0 : Asy … (E2 F 0 1 - S3 nA fun x y z => pv e (Z✝ 0 x y z) …);  p1 : Asy … (E2 F 0 3 - S3 nA fun x y z => pv e (Z✝ 1 x y z) …);  p2 : Asy … (E2 F 3 4 - S3 nA fun x y z => pv e (Z✝ 2 x y z) …);  Z : GG →₀ ℂ;  x y z v w : Fn  ⊢ CC F x y w v z = CC F w x y v z -/ rw [an.s2, an.s1, neg_neg]
  have g0 : ∀ x y z, gainv (Z 0 x y z) (slc t 0 x y z) = pv e (Z 0 x y z) (fun v w => CC F v w (e x) (e y) (e z)) - 2 * limv (Z 0 x y z) fun v w => CC F v w (e x) (e y) (e z) := fun x y z => by
    --> x y z : ℕ
    --> ⊢ gainv (Z 0 x y z) (slc t 0 x y z) = (pv e (Z 0 x y z) fun v w => CC F v w (e x) (e y) (e z)) - 2 * limv (Z 0 x y z) fun v w => CC F v w (e x) (e y) (e z)
    rw [ht]; refine (gain_eq H he hp _ fun v w => CC F v w (e x) (e y) (e z)).trans ?_
    --> ⊢ ((… - …) - limv (sw (Z 0 x y z)) fun v w => CC F w v (e x) (e y) (e z)) = (pv e (Z 0 x y z) fun v w => CC F v w (e x) (e y) (e z)) - 2 * limv (Z 0 x y z) fun v w => CC F v w (e x) (e y) (e z)
    rw [limv_neg (B := fun v w => CC F v w (e x) (e y) (e z)) (hZ 0 (by norm_num) x y z) fun _ _ => an.s1 ..]; /-> ⊢ (… - …) = (pv e (Z 0 x y z) fun v w => CC F v w (e x) (e y) (e z)) - 2 * limv (Z 0 x y z) fun v w => CC F v w (e x) (e y) (e z) -/ ring
  have g2 : ∀ x y z, gainv (Z 2 x y z) (slc t 2 x y z) = pv e (Z 2 x y z) (fun v w => CC F (e x) (e y) (e z) v w) - 2 * limv (Z 2 x y z) fun v w => CC F (e x) (e y) (e z) v w := fun x y z => by
    --> x y z : ℕ
    --> ⊢ gainv (Z 2 x y z) (slc t 2 x y z) = (pv e (Z 2 x y z) fun v w => CC F (e x) (e y) (e z) v w) - 2 * limv (Z 2 x y z) fun v w => CC F (e x) (e y) (e z) v w
    rw [ht]; refine (gain_eq H he hp _ fun v w => CC F (e x) (e y) (e z) v w).trans ?_
    --> ⊢ ((… - …) - limv (sw (Z 2 x y z)) fun v w => CC F (e x) (e y) (e z) w v) = (pv e (Z 2 x y z) fun v w => CC F (e x) (e y) (e z) v w) - 2 * limv (Z 2 x y z) fun v w => CC F (e x) (e y) (e z) v w
    rw [limv_neg (B := fun v w => CC F (e x) (e y) (e z) v w) (hZ 2 (by norm_num) x y z) fun _ _ => an.s4 ..]; /-> ⊢ (… - …) = (pv e (Z 2 x y z) fun v w => CC F (e x) (e y) (e z) v w) - 2 * limv (Z 2 x y z) fun v w => CC F (e x) (e y) (e z) v w -/ ring
  have g1 : ∀ x y z, gainv (Z 1 x y z) (slc t 1 x y z) = pv e (Z 1 x y z) (fun v w => CC F v (e x) (e y) w (e z)) - limv (Z 1 x y z) (fun v w => CC F v (e x) (e y) w (e z)) - limv (sw (Z 1 x y z)) fun v w => CC F w (e x) (e y) v (e z) := fun x y z => by
    --> x y z : ℕ
    --> ⊢ gainv (Z 1 x y z) (slc t 1 x y z) = ((pv e (Z 1 x y z) fun v w => CC F v (e x) (e y) w (e z)) - limv (Z 1 x y z) fun v w => CC F v (e x) (e y) w (e z)) - limv (sw (Z 1 x y z)) fun v w => CC F w (e x) (e y) v (e z)
    rw [ht]; /-> ⊢ gainv (Z 1 x y z) (slc (fun a b c d f => CC F (e a) (e b) (e c) (e d) (e f)) 1 x y z) = … -/ exact gain_eq H he hp _ fun v w => CC F v (e x) (e y) w (e z)
  simp only [e1, e2] at u; simp only [e3, e4] at d
  have T := ((u.cmul 3).add (d.cmul 2)).add (((p0.cmul 3).add (p1.cmul 6)).add p2)
  simp only [g0, g1, g2]; rw [ht]; refine (congrArg _ ?_).mp T
  simp only [S3, sum_sub_distrib, ← mul_sum, Etot]; ring
end H7
end

noncomputable section
namespace H7
open Finset ComplexConjugate
open Numerics (k8 lM lO lR nF llab lcj lC jx Wp Wm eta dlt lg2 fc)
def lE : ER := ⟨lO, lR, lM, llab, lcj, Numerics.lqa, Numerics.lqb, Numerics.lqp, lC, Numerics.lI, Numerics.lmr, Numerics.lrp, Numerics.lri⟩
def lS : Sp := ⟨lM, Numerics.lB, llab, Numerics.lwt, Numerics.lpa, Numerics.lpb, Numerics.lpos, Numerics.lln, Numerics.lnp,
  fun a b c d e => Numerics.lco (Numerics.loff ((a * lM + b) * lM + c) + Numerics.lpos 0 d e) / 2097152⟩
lemma lg2_lt (a b) : lg2 a b < 14 := Nat.mod_lt _ (by norm_num)
lemma lg2_comm (a b) : lg2 b a = lg2 a b := by rw [lg2, add_comm, lg2]
lemma RR_tr (a b c d) : RR c d a b = RR a b c d := by unfold RR; /-> ⊢ rs (kk dis) (tp (ff c) (ff d)) (tp (ff a) (ff b)) = rs (kk dis) (tp (ff a) (ff b)) (tp (ff c) (ff d)) -/ rw [rs_comm (kk_symm _)]
lemma RR_sw (a b c d) : RR b a d c = RR a b c d := by unfold RR rs; /-> ⊢ (ses (kk dis) (tp (ff b) (ff a)) (tp (ff d) (ff c))).re = (ses (kk dis) (tp (ff a) (ff b)) (tp (ff c) (ff d))).re -/ rw [kk_tp]
lemma S2_id {M a b} (ha : a < M) (hb : b < M) (k : ℝ) (y : ℕ → ℕ → ℝ) : S2 M (fun c d => (if a = c ∧ b = d then k else 0) * y c d) = k * y a b := by simp [S2, ite_and, ha, hb]
lemma S2_add {M} (f g : ℕ → ℕ → ℝ) : S2 M (fun a b => f a b + g a b) = S2 M f + S2 M g := by simp only [S2, sum_add_distrib]
lemma S2_sub {M} (f g : ℕ → ℕ → ℝ) : S2 M (fun a b => f a b - g a b) = S2 M f - S2 M g := by simp only [S2, sum_sub_distrib]
lemma S2_cmul {M} (k : ℝ) (f : ℕ → ℕ → ℝ) : S2 M (fun a b => k * f a b) = k * S2 M f := by simp only [S2, mul_sum]
def mv (W : T4) (y : ℕ → ℕ → ℝ) (a b : ℕ) : ℝ := S2 lM fun c d => W a b c d * y c d
lemma q2_mv (W y) : q2 lM W y = S2 lM fun a b => y a b * mv W y a b := by simp only [q2, mv, mul_assoc, S2_cmul]
lemma mv_symm {W : T4} (h : ∀ a < lM, ∀ b < lM, ∀ c < lM, ∀ d < lM, W a b c d = W c d a b) (x y : ℕ → ℕ → ℝ) : S2 lM (fun a b => mv W x a b * y a b) = S2 lM fun a b => mv W y a b * x a b := by
  have := (S22 (N := lM) fun a b c d => W a b c d * x c d * y a b).trans (S2c (g := fun a b => S2 lM fun c d => W a b c d * y c d * x a b) fun a ha b hb => S2c fun c hc d hd => by rw [h a ha b hb c hc d hd]; /-> a : ℕ;  ha : a < lM;  b : ℕ;  hb : b < lM;  c : ℕ;  hc : c < lM;  d : ℕ;  hd : d < lM  ⊢ W c d a b * x a b * y c d = W c d a b * y c d * x a b -/ ring)
  --> this : (S2 lM fun a b => S2 lM fun c d => W a b c d * x c d * y a b) = S2 lM fun a b => S2 lM fun c d => W a b c d * y c d * x a b
  simpa only [mv, S2, sum_mul] using this
variable (H : Facts)
include H
lemma lS_ok : lS.OK := ⟨f_le1 H, f_le2 H, f_le3 H⟩
lemma lcj' {a} (h : a < lM) : llab a < 14 ∧ llab (lcj a) < 14 ∧ lcj a < lM ∧ lcj (lcj a) = a ∧ (llab a + llab (lcj a)) % 14 = 0 :=
  have k := f_lcj H a h; ⟨k.1, lab_lt H k.2.1, k.2⟩
lemma lcj_lt {a} (h : a < lM) : lcj a < lM := (f_lcj H a h).2.1
lemma lcj_cj {a} (h : a < lM) : lcj (lcj a) = a := (f_lcj H a h).2.2.1
lemma lcj_lab {a} (h : a < lM) : (llab a + llab (lcj a)) % 14 = 0 := (f_lcj H a h).2.2.2
lemma lcj_inj {a b} (h : a < lM) (k : b < lM) : lcj a = lcj b ↔ a = b := ⟨fun e => by rw [← lcj_cj H h, e, lcj_cj H k], congrArg _⟩
lemma sum_cj (f : ℕ → ℝ) : ∑ a ∈ range lM, f (lcj a) = ∑ a ∈ range lM, f a :=
  sum_nbij' lcj lcj (by simpa using fun a => lcj_lt H) (by simpa using fun a => lcj_lt H) (by simpa using fun a => lcj_cj H) (by simpa using fun a => lcj_cj H) fun _ _ => rfl
lemma S2_cj (f : ℕ → ℕ → ℝ) : S2 lM (fun a b => f (lcj a) (lcj b)) = S2 lM f := (rc fun a _ => sum_cj H _).trans (sum_cj H fun a => ∑ b ∈ range lM, f a b)
lemma ff_eq {p} (hp : p < lM) : ff p = lE.o p := by
  obtain ⟨-, r1, r2, -, r3⟩ := f_ring H
  --> r1 : nF ≤ lR;  r2 : lR ≤ 2 * nF
  --> r3 : ∀ s < nF, if nF + s < lR then Numerics.gl (lO + (nF + s)) = Numerics.gl (lO + s) ∧ Numerics.gx (lO + (nF + s)) = Numerics.gx (lO + s) ∧ Numerics.gz (lO + (nF + s)) = -Numerics.gz (lO + s) else Numerics.gz (lO + s) = 0
  refine Eq.trans ?_ (shl_eq (lab_lt H hp) (fc (k8 (llab p)) (jx p)) r1 r2 (f_ly0 H) r3)
  --> ⊢ ff p = xt (llab p) (shl (k8 (llab p)) lE.O nF (fc (k8 (llab p)) (jx p)))
  unfold ff fb shl Numerics.FC; simp only [(f_ix1 H p hp).1, and_true]; /-> ⊢ xt (llab p) (CB (k8 (llab p)) lO nF fun i => if i % 2 = 0 then fc (k8 (llab p)) (jx p) (i / 2) else 0) = xt (llab p) (CB (k8 (llab p)) lE.O nF fun i => if i % 2 = 0 then fc (k8 (llab p)) (jx p) (i / 2) else 0) -/ rfl
lemma lE_ok : lE.OK dis := ⟨f_ltri H, f_ly0 H, f_lcj H, f_lqp H, fun a (ha : a < lM) => funext fun s => by
    --> ⊢ lE.C (lE.cj a) s = lE.C a s
    have := lcj' H ha
    --> this : llab a < 14 ∧ llab (lcj a) < 14 ∧ lcj a < lM ∧ lcj (lcj a) = a ∧ (llab a + llab (lcj a)) % 14 = 0
    change lC (lcj a) s = lC a s
    rw [lC, lC, (f_ix1 H a ha).2.2.1, show k8 (llab (lcj a)) = k8 (llab a) by unfold k8; omega, neg_one_pow_eq_pow_mod_two, show llab (lcj a) % 2 = llab a % 2 by omega, ← neg_one_pow_eq_pow_mod_two],
  fun p q c d e => by change Numerics.lI p q c d e = _; rw [Numerics.lI, ndis]; rfl, f_lmr H, fun p hp => ff_eq H hp ▸ lab_ff H hp⟩
lemma lab_tp {a b} (ha : a < lM) (hb : b < lM) : Lab (lg2 a b) (tp (ff a) (ff b)) := by
  rw [lg2, ZMod.natCast_mod, Nat.cast_add]; /-> ⊢ Lab (↑(llab a) + ↑(llab b)) (tp (ff a) (ff b)) -/ exact (lab_ff H ha).tp (lab_ff H hb)
lemma enum {g} (hg : g < 14) (f : ℕ → ℕ → ℝ) (F : ℕ → ℝ) (z : ∀ a < lM, ∀ b < lM, g ≠ lg2 a b → f a b = 0)
    (e : ∀ i a b, Numerics.lpa 1 g i = a → Numerics.lpb 1 g i = b → a < lM → b < lM → lg2 a b = g → Numerics.lpos 1 a b = i → f a b = F i) : S2 lM f = ∑ i ∈ range (Numerics.lnp 1 g), F i :=
  ((lS_ok H).all hg f fun a ha b hb h => z a ha b hb h.symm).trans (rc fun i hi => have k := f_le2 H 1 one_lt_two g hg i hi; e i _ _ rfl rfl k.1 k.2.1 k.2.2.2.1 k.2.2.2.2)
lemma Wp_s {a b c d} (ha : a < lM) (hb : b < lM) (hc : c < lM) (hd : d < lM) : Wp a b c d = Wp c d a b ∧ Wp b a d c = Wp a b c d ∧ Wp (lcj a) (lcj b) (lcj c) (lcj d) = Wp a b c d := by
  refine (f_Ws H a ha b hb c hc d hd).elim (fun h => ?_) id
  --> h : lg2 a b ≠ lg2 c d
  have : lg2 (lcj a) (lcj b) ≠ lg2 (lcj c) (lcj d) := by have := lcj_lab H ha; have := lcj_lab H hb; have := lcj_lab H hc; have := lcj_lab H hd; unfold lg2 at *; /-> h : (llab a + llab b) % 14 ≠ (llab c + llab d) % 14;  this✝² : (llab a + llab (lcj a)) % 14 = 0;  this✝¹ : (llab b + llab (lcj b)) % 14 = 0;  this✝ : (llab c + llab (lcj c)) % 14 = 0;  this : (llab d + llab (lcj d)) % 14 = 0  ⊢ (llab (lcj a) + llab (lcj b)) % 14 ≠ (llab (lcj c) + llab (lcj d)) % 14 -/ omega
  simp [Wp, this, h, h.symm, lg2_comm a b, lg2_comm c d]
lemma Wm_s {a b c d} (ha : a < lM) (hb : b < lM) (hc : c < lM) (hd : d < lM) : Wm a b c d = Wm c d a b ∧ Wm b a d c = Wm a b c d ∧ Wm (lcj a) (lcj b) (lcj c) (lcj d) = Wm a b c d :=
  have k := Wp_s H ha hb hc hd
  ⟨congrArg₂ _ k.1 (if_congr (by omega) rfl rfl), congrArg₂ _ k.2.1 (if_congr and_comm rfl rfl), congrArg₂ _ k.2.2 (if_congr (by rw [lcj_inj H ha hc, lcj_inj H hb hd]) rfl rfl)⟩
lemma hw : HW := by
  obtain ⟨R, hR⟩ : ∃ R : T4, ∀ a b e f, R a b e f = RR a b e f + if a = e ∧ b = f then eta else 0 := ⟨_, fun _ _ _ _ => rfl⟩
  let E : T4 := fun a b c d => mv R (Wp c d) a b - if a = c ∧ b = d then 1 else 0
  let Q := fun a b => S2 lM fun c d => E a b c d ^ 2
  have q0 : ∀ a < lM, ∀ b < lM, Q a b = Numerics.rowsq a b := fun a ha b hb => by
    --> a : ℕ;  ha : a < lM;  b : ℕ;  hb : b < lM  ⊢ Q a b = Numerics.rowsq a b
    have R0 : ∀ c < lM, ∀ d < lM, lg2 a b ≠ lg2 c d → R a b c d = 0 := fun c hc d hd n => by
      --> c : ℕ;  hc : c < lM;  d : ℕ;  hd : d < lM;  n : lg2 a b ≠ lg2 c d  ⊢ R a b c d = 0
      simp only [hR]; rw [if_neg (by rintro ⟨rfl, rfl⟩; exact n rfl), RR, rs, ses_ne (ikk _) (lab_tp H ha hb) (lab_tp H hc hd) ((cast14 (lg2_lt ..) (lg2_lt ..)).not.2 n)]; /-> ⊢ Complex.re 0 + 0 = 0 -/ simp
    refine enum H (lg2_lt a b) _ _ (fun c hc d hd n => ?_) fun i c d e1 e2 hc hd g _ => ?_
    --> c : ℕ;  hc : c < lM;  d : ℕ;  hd : d < lM;  n : lg2 a b ≠ lg2 c d  ⊢ E a b c d ^ 2 = 0
    · have : mv R (Wp c d) a b = 0 := by
        unfold mv S2; refine sum_eq_zero fun e he => sum_eq_zero fun f hf => ?_
        --> e : ℕ;  he : e ∈ range lM;  f : ℕ;  hf : f ∈ range lM
        --> ⊢ (fun c_1 d_1 => R a b c_1 d_1 * Wp c d c_1 d_1) e f = 0
        by_cases k : lg2 c d = lg2 e f
        --> k : lg2 c d = lg2 e f
        · exact mul_eq_zero_of_left (R0 e (mem_range.1 he) f (mem_range.1 hf) (k ▸ n)) _
        --> k : ¬lg2 c d = lg2 e f
        · exact mul_eq_zero_of_right _ (if_neg k)
      simp only [E, this]; rw [if_neg (by rintro ⟨rfl, rfl⟩; exact n rfl)]; /-> ⊢ (0 - 0) ^ 2 = 0 -/ simp
    --> i c d : ℕ;  e1 : Numerics.lpa 1 (lg2 a b) i = c;  e2 : Numerics.lpb 1 (lg2 a b) i = d;  hc : c < lM
    --> hd : d < lM;  g : lg2 c d = lg2 a b;  x✝ : Numerics.lpos 1 c d = i
    --> ⊢ E a b c d ^ 2 = Numerics.sqr ((fun c d => ∑ j ∈ range (Numerics.lnp 1 (lg2 a b)), (fun j => Numerics.lV a b (Numerics.lpa 1 (lg2 a b) j) (Numerics.lpb 1 (lg2 a b) j) + if a = Numerics.lpa 1 (lg2 a b) j ∧ b = Numerics.lpb 1 (lg2 a b) j then eta else 0) j * Numerics.W1 c d j - if a = c ∧ b = d then 1 else 0) (Numerics.lpa 1 (lg2 a b) i) (Numerics.lpb 1 (lg2 a b) i))
    rw [e1, e2, sq]; refine congrArg Numerics.sqr (congrArg (· - _) ?_)
    --> ⊢ mv R (Wp c d) a b = …
    refine enum H (lg2_lt a b) _ _ (fun e he f hf n => by rw [R0 e he f hf n, zero_mul]) fun j e f e1 e2 he hf g' p => ?_
    --> j e f : ℕ;  e1 : Numerics.lpa 1 (lg2 a b) j = e;  e2 : Numerics.lpb 1 (lg2 a b) j = f;  he : e < lM
    --> hf : f < lM;  g' : lg2 e f = lg2 a b;  p : Numerics.lpos 1 e f = j  ⊢ R a b e f * Wp c d e f = …
    simp only [e1, e2, hR]; rw [Wp, if_pos (g.trans g'.symm), p, RR, ff_eq H ha, ff_eq H hb, ff_eq H he, ff_eq H hf, (lE_ok H).V' ha hb, ← (lE_ok H).V ha hb he hf g'.symm]; /-> ⊢ (lE.V a b e f + if a = e ∧ b = f then eta else 0) * Numerics.W1 c d j = (Numerics.lV a b e f + if a = e ∧ b = f then eta else 0) * Numerics.W1 c d j -/ rfl
  have q1 : ∀ a b, Q b a = Q a b := fun a b => (S2w _).trans (S2c fun c hc d hd => by
    --> a b c : ℕ;  hc : c < lM;  d : ℕ;  hd : d < lM  ⊢ E b a d c ^ 2 = E a b c d ^ 2
    have : mv R (Wp d c) b a = mv R (Wp c d) a b := (S2w _).trans (S2c fun e he f hf => by simp only [hR, RR_sw a b e f, (Wp_s H hc hd he hf).2.1, and_comm])
    simp only [E, this, and_comm])
  have q2 : ∀ a < lM, ∀ b < lM, Q (lcj a) (lcj b) = Q a b := fun a ha b hb => (S2_cj H _).symm.trans (S2c fun c hc d hd => by
    --> a : ℕ;  ha : a < lM;  b : ℕ;  hb : b < lM;  c : ℕ;  hc : c < lM;  d : ℕ;  hd : d < lM
    --> ⊢ E (lcj a) (lcj b) (lcj c) (lcj d) ^ 2 = E a b c d ^ 2
    suffices mv R (Wp (lcj c) (lcj d)) (lcj a) (lcj b) = mv R (Wp c d) a b by simp only [E, lcj_inj H ha hc, lcj_inj H hb hd, this]
    refine (S2_cj H _).symm.trans (S2c fun e he f hf => ?_)
    --> e : ℕ;  he : e < lM;  f : ℕ;  hf : f < lM
    --> ⊢ R (lcj a) (lcj b) (lcj e) (lcj f) * Wp (lcj c) (lcj d) (lcj e) (lcj f) = R a b e f * Wp c d e f
    have l := fun {a} => lcj_lt H (a := a)
    --> l : ∀ {a : ℕ}, a < lM → lcj a < lM
    simp only [hR, lcj_inj H ha he, lcj_inj H hb hf, (Wp_s H hc hd he hf).2.2, RR]
    --> ⊢ (rs (kk dis) (tp (ff (lcj a)) (ff (lcj b))) (tp (ff (lcj e)) (ff (lcj f))) + if a = e ∧ b = f then eta else 0) * Wp c d e f = (rs (kk dis) (tp (ff a) (ff b)) (tp (ff e) (ff f)) + if a = e ∧ b = f then eta else 0) * Wp c d e f
    rw [ff_eq H ha, ff_eq H hb, ff_eq H he, ff_eq H hf, ff_eq H (l ha), ff_eq H (l hb), ff_eq H (l he), ff_eq H (l hf), (lE_ok H).V' ha hb, (lE_ok H).V' (l ha) (l hb)]
    --> ⊢ (m4 dis (lE.o (lE.cj (lcj a))) (lE.o (lcj e)) (lE.o (lE.cj (lcj b))) (lE.o (lcj f)) + if a = e ∧ b = f then eta else 0) * Wp c d e f = (m4 dis (lE.o (lE.cj a)) (lE.o e) (lE.o (lE.cj b)) (lE.o f) + if a = e ∧ b = f then eta else 0) * Wp c d e f
    rw [(lE_ok H).m4c (a := lE.cj a) (b := lE.cj b) (l ha) he (l hb) hf]; /-> ⊢ … = (m4 dis (lE.o (lE.cj (lE.cj a))) (lE.o (lE.cj e)) (lE.o (lE.cj (lE.cj b))) (lE.o (lE.cj f)) + if a = e ∧ b = f then eta else 0) * Wp c d e f -/ simp only [show lE.cj = lcj from rfl])
  have q3 : ∀ a < lM, ∀ b < lM, lg2 a b < 8 → Q a b = Numerics.rs1 a b := fun a ha b hb g => by
    --> a : ℕ;  ha : a < lM;  b : ℕ;  hb : b < lM;  g : lg2 a b < 8  ⊢ Q a b = Numerics.rs1 a b
    unfold Numerics.rs1; split_ifs with c
    --> c : b ≤ a  ⊢ Q a b = Numerics.rs0 a b
    · rw [Numerics.rs0, if_pos ⟨c, g⟩, q0 a ha b hb]
    --> c : ¬b ≤ a  ⊢ Q a b = Numerics.rs0 b a
    · rw [Numerics.rs0, lg2_comm, if_pos ⟨by omega, g⟩, ← q1, q0 b hb a ha]
  obtain ⟨e0, e1⟩ := f_W H
  --> e0 : 0 < eta
  --> e1 : (∑ a ∈ range lM, ∑ b ∈ range lM, if lg2 a b < 8 then Numerics.rs1 a b else Numerics.rs1 (lcj a) (lcj b)) ≤ 4 * eta * dlt
  have q4 : S2 lM Q ≤ 4 * eta * dlt := le_of_eq_of_le (S2c fun a ha b hb => by
    --> a : ℕ;  ha : a < lM;  b : ℕ;  hb : b < lM
    --> ⊢ Q a b = if lg2 a b < 8 then Numerics.rs1 a b else Numerics.rs1 (lcj a) (lcj b)
    split_ifs with c
    --> c : lg2 a b < 8  ⊢ Q a b = Numerics.rs1 a b
    · exact q3 a ha b hb c
    --> c : ¬lg2 a b < 8  ⊢ Q a b = Numerics.rs1 (lcj a) (lcj b)
    · rw [← q2 a ha b hb]; exact q3 _ (lcj_lt H ha) _ (lcj_lt H hb) (by have := lcj_lab H ha; have := lcj_lab H hb; unfold lg2 at c ⊢; omega)) e1
  clear q0 q1 q2 q3 e1
  intro y; refine ⟨mv Wp y, ?_⟩
  --> y : ℕ → ℕ → ℝ  ⊢ q2 lM Wm y ≤ (2 * S2 lM fun a b => mv Wp y a b * y a b) - q2 lM RR (mv Wp y)
  have y0 : 0 ≤ S2 lM fun a b => y a b ^ 2 := by unfold S2; /-> ⊢ 0 ≤ ∑ a ∈ range lM, ∑ b ∈ range lM, (fun a b => y a b ^ 2) a b -/ positivity
  have key : ∀ a < lM, ∀ b < lM, 4 * eta * (y a b * mv Wm y a b + mv Wp y a b * mv RR (mv Wp y) a b - 2 * (mv Wp y a b * y a b) + dlt * y a b ^ 2) ≤ (S2 lM fun a b => y a b ^ 2) * Q a b := fun a ha b hb => by
    --> a : ℕ;  ha : a < lM;  b : ℕ;  hb : b < lM
    --> ⊢ 4 * eta * (y a b * mv Wm y a b + mv Wp y a b * mv RR (mv Wp y) a b - 2 * (mv Wp y a b * y a b) + dlt * y a b ^ 2) ≤ (S2 lM fun a b => y a b ^ 2) * Q a b
    have c1 : mv E y a b ^ 2 ≤ Q a b * S2 lM fun a b => y a b ^ 2 := by
      simpa only [sum_product, mv, S2, Q] using sum_mul_sq_le_sq_mul_sq (range lM ×ˢ range lM) (fun p => E a b p.1 p.2) fun p => y p.1 p.2
    have c2 : mv Wm y a b = mv Wp y a b - dlt * y a b := by simp only [mv, Wm, sub_mul, S2_sub, S2_id ha hb]
    have c3 : mv E y a b = mv R (mv Wp y) a b - 1 * y a b := by
      rw [mv]; simp only [E, sub_mul, S2_sub, S2_id ha hb]; congr 1
      --> ⊢ (S2 lM fun a_1 b_1 => mv R (Wp a_1 b_1) a b * y a_1 b_1) = mv R (mv Wp y) a b
      have := mv_symm (fun a ha b hb c hc d hd => (Wp_s H ha hb hc hd).1) (R a b) y
      --> this : (S2 lM fun a_1 b_1 => mv Wp (R a b) a_1 b_1 * y a_1 b_1) = S2 lM fun a_1 b_1 => mv Wp y a_1 b_1 * R a b a_1 b_1
      simpa only [mv, mul_comm (R a b _ _)] using this
    have c4 : mv R (mv Wp y) a b = mv RR (mv Wp y) a b + eta * mv Wp y a b := by rw [mv]; simp only [hR, add_mul, S2_add, S2_id ha hb]; /-> ⊢ (S2 lM fun a_1 b_1 => RR a b a_1 b_1 * mv Wp y a_1 b_1) + eta * mv Wp y a b = … -/ rfl
    rw [c3, c4] at c1; rw [c2]; /-> c1 : (mv RR (mv Wp y) a b + eta * mv Wp y a b - 1 * y a b) ^ 2 ≤ Q a b * S2 lM fun a b => y a b ^ 2  ⊢ 4 * eta * (y a b * (mv Wp y a b - dlt * y a b) + mv Wp y a b * mv RR (mv Wp y) a b - 2 * (mv Wp y a b * y a b) + dlt * y a b ^ 2) ≤ … -/ linarith [sq_nonneg (mv RR (mv Wp y) a b - eta * mv Wp y a b - y a b)]
  have s : S2 lM _ ≤ S2 lM _ := rl fun a ha => rl (key a ha)
  --> s : (S2 lM fun a i => 4 * eta * (y a i * mv Wm y a i + mv Wp y a i * mv RR (mv Wp y) a i - 2 * (mv Wp y a i * y a i) + dlt * y a i ^ 2)) ≤ S2 lM fun a i => (S2 lM fun a b => y a b ^ 2) * Q a i
  simp only [S2_cmul, S2_add, S2_sub] at s
  --> s : 4 * eta * ((((S2 lM fun a b => y a b * mv Wm y a b) + S2 lM fun a b => mv Wp y a b * mv RR (mv Wp y) a b) - 2 * S2 lM fun a b => mv Wp y a b * y a b) + dlt * S2 lM fun a b => y a b ^ 2) ≤ (S2 lM fun a b => y a b ^ 2) * S2 lM Q
  rw [q2_mv, q2_mv]; refine le_of_mul_le_mul_left ?_ (show 0 < 4 * eta by positivity)
  --> ⊢ (4 * eta * S2 lM fun a b => y a b * mv Wm y a b) ≤ 4 * eta * (… - S2 lM fun a b => mv Wp y a b * mv RR (mv Wp y) a b)
  linarith [mul_le_mul_of_nonneg_left q4 y0]
end H7
end

noncomputable section
namespace H7
open Finset ComplexConjugate
open Numerics (k8 lM lO lR llab lcj jx Wp Wm lg2 oP nd mf nA nE ZC sg se n1 n2 gm gi ac)
def Cmp (F : Fam) (C : ℕ → ℕ → ℕ → ℝ) : Prop := ∀ k a j, cp (j % 2) (fn kS (F k a) (GL' (oP + j / 2))) = C k a j
lemma cmpD : Cmp ph Numerics.cD := fun _ _ _ => cp_CB iS nS ..
lemma cmpL : Cmp Lf Numerics.cL := fun _ _ _ => cp_CB iS nS ..
lemma cmpP : Cmp Pf Numerics.cP := fun _ _ _ => cp_CB iS nS ..
lemma cmpF : Cmp fb Numerics.cF := fun _ _ _ => cp_CB iS nS ..
lemma cmpH (c) : Cmp (Hf c) fun k a j => c k a * (Numerics.cF k a j + Numerics.cP k a j) := fun k a j => by
  --> ⊢ cp (j % 2) (fn kS (Hf c k a) (GL' (oP + j / 2))) = (fun k a j => c k a * (Numerics.cF k a j + Numerics.cP k a j)) k a j
  dsimp only; rw [Hf, fn_smul, fn_add, ← cmpF, ← cmpP]; simp [cp]; ring
def PG (n : ℕ) : Gs := OG (28 * oP + n)
lemma PG_eq (n) : PG n = act (n % 28) (GL' (oP + n / 28)) := by rw [PG, OG_eq]; congr 1; omega; congr 1; /-> ⊢ (28 * oP + n) / 28 = oP + n / 28 -/ omega
lemma Cmp.at {F C} (h : Cmp F C) (l : ∀ k j : ℕ, Lab k (F k j)) (k j t g) :
    famf F k j (act g (GL' (oP + t))) = ⟨Numerics.val 0 k g (C (k8 k) j (2 * t)) (C (k8 k) j (2 * t + 1)), Numerics.val 1 k g (C (k8 k) j (2 * t)) (C (k8 k) j (2 * t + 1))⟩ := by
  have c := (l (k8 k) j).cov iS
  --> c : Cov (↑(k8 k)) (fn kS (F (k8 k) j))
  rw [← h, ← h, show (2 * t + 1) / 2 = t by omega, show 2 * t / 2 = t by omega, show (2 * t + 1) % 2 = 1 by omega, show 2 * t % 2 = 0 by omega]
  --> ⊢ famf F k j (act g (GL' (oP + t))) = { re := Numerics.val 0 k g (cp 0 (fn kS (F (k8 k) j) (GL' (oP + t)))) (cp 1 (fn kS (F (k8 k) j) (GL' (oP + t)))), im := Numerics.val 1 k g (cp 0 (fn kS (F (k8 k) j) (GL' (oP + t)))) (cp 1 (fn kS (F (k8 k) j) (GL' (oP + t)))) }
  by_cases a : k < 8 <;> by_cases b : g < 14 <;> simp only [famf, xt, act, a, b, if_true, if_false, fn_cj, c.1, c.2, ch_neg, ch_mod] <;> apply Complex.ext <;>
    simp [Numerics.val, a, b, cp, uu, show Numerics.cs = cs from rfl, show Numerics.sn = sn from rfl] <;> ring
lemma Cmp.ker {F C n} (h : Cmp F C) (o : FamOK F n) {c} (e : ∀ k i j, Numerics.fg c k i j = ∑ a ∈ range n, C k a i * C k a j) {t u} (tu : u ≤ t) (g) :
    Numerics.fk c t u g = kF F n (act g (GL' (oP + t))) (GL' (oP + u)) := by
  have a : ∀ x y, kF F n x y = ∑ k ∈ range 8, (if k % 7 = 0 then 1 else 2) * ∑ j ∈ range n, (conj (famf F k j x) * famf F k j y).re := fun x y => by
    --> x y : Gs
    --> ⊢ kF F n x y = ∑ k ∈ range 8, (if k % 7 = 0 then 1 else 2) * ∑ j ∈ range n, ((starRingEnd ℂ) (famf F k j x) * famf F k j y).re
    rw [kF]; simp only [sum_range_succ _ 13, sum_range_succ, sum_range_zero]; simp [famf, xt, k8, fn_cj]; ring
  rw [a, ← act0 (GL' (oP + u))]; refine rc fun k hk => ?_
  --> k : ℕ;  hk : k < 8  ⊢ (long)
  simp only [h.at o.lab, Numerics.fh, tu, if_true, e]; generalize (if k % 7 = 0 then (1:ℝ) else 2) = m
  --> m : ℝ  ⊢ (long)
  have c0 : Numerics.cs 0 = 1 ∧ Numerics.sn 0 = 0 := by simp [Numerics.cs, Numerics.sn]
  split_ifs with b <;> simp only [mul_sum, ← sum_add_distrib, ← sum_sub_distrib] <;> refine rc fun j _ => ?_ <;> simp [Numerics.val, b, hk, k8_lo hk, c0] <;> ring
lemma act_act {g h} (a : g < 28) (b : h < 28) (x : Gs) : act g (act h x) = act (gm g h) x ∧ gm g h < 28 := by
  have k : ∀ g < 28, ∀ h < 28, gm g h < 28 ∧ (gm g h < 14 ↔ (g < 14 ↔ h < 14)) ∧ (gm g h : ZMod 14) = g + if g < 14 then (h : ZMod 14) else -h := by unfold gm; /-> ⊢ ∀ g < 28, ∀ h < 28, (g / 14 + h / 14) % 2 * 14 + (g + if g < 14 then h else 13 * h) % 14 < 28 ∧ ((g / 14 + h / 14) % 2 * 14 + (g + if g < 14 then h else 13 * h) % 14 < 14 ↔ (g < 14 ↔ h < 14)) ∧ ↑((g / 14 + h / 14) % 2 * 14 + (g + if g < 14 then h else 13 * h) % 14) = ↑g + if g < 14 then ↑h else -↑h -/ decide +kernel
  obtain ⟨k0, k1, k2⟩ := k g a h b
  --> k0 : gm g h < 28;  k1 : gm g h < 14 ↔ (g < 14 ↔ h < 14)
  --> k2 : ↑(gm g h) = ↑g + if g < 14 then ↑h else -↑h
  refine ⟨?_, k0⟩
  --> ⊢ act g (act h x) = act (gm g h) x
  by_cases a : g < 14 <;> by_cases b : h < 14 <;> simp [act, k1, k2, a, b, rot_rot, mir_rot, mir_mir]
lemma PG_ac {g} (a : g < 28) (n) : PG (ac g n) = act g (PG n) := by
  obtain ⟨e, l⟩ := act_act a (Nat.mod_lt n (by norm_num)) (GL' (oP + n / 28))
  --> e : act g (act (n % 28) (GL' (oP + n / 28))) = act (gm g (n % 28)) (GL' (oP + n / 28))
  --> l : gm g (n % 28) < 28
  rw [PG_eq, PG_eq, e, ac]; congr 1; omega; congr 1; /-> ⊢ oP + (28 * (n / 28) + gm g (n % 28)) / 28 = oP + n / 28 -/ omega
lemma pk_eq {I : Gs → Gs → ℝ} (hI : Invt I) (s : ∀ x y, I x y = I y x) {c} (e : ∀ t u g, u ≤ t → g < 28 → Numerics.PK t u g c = I (act g (GL' (oP + t))) (GL' (oP + u))) (a b) :
    Numerics.pk c a b = I (PG a) (PG b) := by
  have k : ∀ g < 28, gi g < 28 ∧ gm (gi g) g = 0 := by unfold gm gi; /-> ⊢ ∀ g < 28, (if g < 14 then 13 * g % 14 else g) < 28 ∧ ((if g < 14 then 13 * g % 14 else g) / 14 + g / 14) % 2 * 14 + ((if g < 14 then 13 * g % 14 else g) + if (if g < 14 then 13 * g % 14 else g) < 14 then g else 13 * g) % 14 = 0 -/ decide +kernel
  have m := fun n => Nat.mod_lt n (show 0 < 28 by norm_num)
  --> m : ∀ (n : ℕ), n % 28 < 28
  have T : ∀ a b, b / 28 ≤ a / 28 → Numerics.PK (a / 28) (b / 28) (gm (gi (b % 28)) (a % 28)) c = I (PG a) (PG b) := fun a b h => by
    --> h : b / 28 ≤ a / 28  ⊢ Numerics.PK (a / 28) (b / 28) (gm (gi (b % 28)) (a % 28)) c = I (PG a) (PG b)
    obtain ⟨k1, k2⟩ := k _ (m b)
    --> k1 : gi (b % 28) < 28;  k2 : gm (gi (b % 28)) (b % 28) = 0
    rw [e _ _ _ h (act_act k1 (m a) (GL' 0)).2, ← hI.act (gi (b % 28)) (PG a), PG_eq, PG_eq, (act_act k1 (m a) _).1, (act_act k1 (m b) _).1, k2, act0]
  unfold Numerics.pk; split_ifs with h; exact T a b h; /-> h : ¬b / 28 ≤ a / 28  ⊢ Numerics.PK (b / 28) (a / 28) (gm (gi (a % 28)) (b % 28)) c = I (PG a) (PG b) -/ rw [T b a (by omega), s]
def xT (t : ℕ) : GG := (PG (n1 t), PG (n2 t))
def z0 (g e : ℕ) := comb g (2 * Numerics.nT) xT (ZC g e)
def zt (g e : ℕ) := z0 g e + (sg (se e) : ℂ) • sw (z0 g e)
lemma Lab.sw {k Z} (h : Lab k Z) : Lab k (sw Z) := ⟨fun a d => by simp only [ev_sw]; exact h.1 (fun p => a p.swap) d, fun a => by simp only [ev_sw]; /-> ⊢ (ev fun p => (starRingEnd ℂ) (a (mir (Prod.swap p)))) Z = (starRingEnd ℂ) ((ev fun p => a (Prod.swap p)) Z) -/ exact h.2 fun p => a p.swap⟩
lemma lab_zt (g e : ℕ) : Lab g (zt g e) := (lab_comb ..).add ((lab_comb ..).sw.smul _)
lemma sg_sq (s) : sg s * sg s = 1 := by unfold sg; split_ifs <;> norm_num
lemma zt_sw (a : GG → ℂ) (g e) : ev (fun p => a p.swap) (zt g e) = sg (se e) * ev a (zt g e) := by
  have : (sg (se e) * sg (se e) : ℂ) = 1 := by exact_mod_cast sg_sq _
  simp only [zt, map_add, map_smul, ev_sw, Prod.swap_swap, smul_eq_mul, mul_add, ← mul_assoc, this]; /-> ⊢ (ev fun p => a (Prod.swap p)) (z0 g e) + ↑(sg (se e)) * (ev fun p => a p) (z0 g e) = ↑(sg (se e)) * (ev a) (z0 g e) + 1 * (ev fun p => a (Prod.swap p)) (z0 g e) -/ ring
lemma Cov.zt {g : ℕ} {a : GG → ℂ} (h : Cov g a) (e) : ev a (zt g e) = (∑ i ∈ range (2 * Numerics.nT), ZC g e i * cp (i % 2) (a (xT (i / 2))) + sg (se e) * ∑ i ∈ range (2 * Numerics.nT), ZC g e i * cp (i % 2) (a (xT (i / 2)).swap) : ℝ) := by
  have s : Cov g fun p : GG => a p.swap := ⟨fun d p => h.1 d p.swap, fun p => h.2 p.swap⟩
  rw [H7.zt, map_add, map_smul, ev_sw, z0, h.comb, s.comb, smul_eq_mul]; /-> ⊢ ↑(∑ i ∈ range (2 * Numerics.nT), …) + ↑(sg (se e)) * ↑(∑ i ∈ range (2 * Numerics.nT), …) = ↑(∑ i ∈ range (2 * Numerics.nT), ZC g e i * cp (i % 2) (a (xT (i / 2))) + sg (se e) * ∑ i ∈ range (2 * Numerics.nT), ZC g e i * cp (i % 2) (a (Prod.swap (xT (i / 2))))) -/ norm_cast
lemma cp_cm (i) (a b c d : ℝ) : cp i ((⟨a, b⟩ : ℂ) * ⟨c, d⟩) = Numerics.cm i a b c d := by unfold cp uu Numerics.cm; split_ifs <;> simp; /-> h✝ : ¬i = 0  ⊢ 28 * (-(b * c) + -(a * d)) = -(28 * (a * d + b * c)) -/ ring
def Zs (s t x y z : ℕ) := lc (Numerics.ne t) (zt (Numerics.gs s x y z)) (Numerics.yy s t x y z)
lemma gs_lt (s x y z) : Numerics.gs s x y z < 14 := Nat.mod_lt _ (by norm_num)
lemma lab_Zs (s t x y z) : Lab (Numerics.gs s x y z) (Zs s t x y z) := Lab.lc (lab_zt _) _ _
def ys (k s t x y z : ℕ) (v : ℕ → ℝ) : ℝ := if k = Numerics.gs s x y z then ∑ e ∈ range (Numerics.ne t), Numerics.yy s t x y z e * v e else 0
def ZZ (α β : ℂ) (t x y z : ℕ) := α • Zs 0 t x y z + β • Zs 1 t x y z
lemma Cov.ZZ {k : ℕ} {a : GG → ℂ} (h : Cov k a) (hk : k < 14) {v : ℕ → ℝ} (e : ∀ e, ev a (H7.zt k e) = v e) (α β t x y z) : ev a (ZZ α β t x y z) = α * ys k 0 t x y z v + β * ys k 1 t x y z v := by
  have : ∀ s, ev a (Zs s t x y z) = ys k s t x y z v := fun s => by
    --> s : ℕ  ⊢ (ev a) (Zs s t x y z) = ↑(ys k s t x y z v)
    unfold ys; split_ifs with c
    --> c : k = Numerics.gs s x y z
    --> ⊢ (ev a) (Zs s t x y z) = ↑(∑ e ∈ range (Numerics.ne t), Numerics.yy s t x y z e * v e)
    · simp [Zs, ← c, ev_lc, e]
    --> c : ¬k = Numerics.gs s x y z  ⊢ (ev a) (Zs s t x y z) = ↑0
    · exact h.ne (lab_Zs ..) ((cast14 hk (gs_lt ..)).not.2 c)
  simp only [H7.ZZ, map_add, map_smul, this, smul_eq_mul]
lemma ZZ_sw (α β) : ∀ t ≠ 1, ∀ x y z, sw (ZZ α β t x y z) = -ZZ α β t x y z := fun t ht x y z => ev_ext fun a => by
  --> ⊢ (ev a) (sw (ZZ α β t x y z)) = (ev a) (-ZZ α β t x y z)
  have : ∀ s, ev (fun p => a p.swap) (Zs s t x y z) = -ev a (Zs s t x y z) := fun s => by
    --> s : ℕ  ⊢ (ev fun p => a (Prod.swap p)) (Zs s t x y z) = -(ev a) (Zs s t x y z)
    simp only [Zs, ev_lc, zt_sw, Numerics.ne, ht, if_false, ← sum_neg_distrib]; /-> ⊢ ∑ x_1 ∈ range nE, ↑(Numerics.yy s t x y z x_1) * (↑(sg (se x_1)) * (ev a) (zt (Numerics.gs s x y z) x_1)) = ∑ x_1 ∈ range nE, -(↑(Numerics.yy s t x y z x_1) * (ev a) (zt (Numerics.gs s x y z) x_1)) -/ exact rc fun e he => by simp [se, he, sg]
  simp only [ev_sw, map_neg, ZZ, map_add, map_smul, this, smul_neg, neg_add]
variable (H : Facts)
include H
lemma iTot : Invt kTot ∧ ∀ p q, kTot p q = kTot q p := by
  have a := (Lf_ok H).inv; have b := (ph_ok H).inv; have c := fb_ok.inv; have d := fun c => (Hf_ok H c).inv
  --> a : Invt (kF Lf nd);  b : Invt (kF ph nd);  c : Invt (kF fb mf)
  --> d : ∀ (c : ℕ → ℕ → ℝ), Invt (kF (Hf c) mf)
  refine ⟨(ikk _).add ?_, fun p q => ?_⟩
  --> ⊢ Invt fun x y => kH x y + kH x.swap y.swap
  · constructor <;> simp [kH, kN, rot_pair, mir_pair, a.1, a.2, b.1, b.2, c.1, c.2, Af, Vf, (d _).1, (d _).2, iS.1, iS.2, iD.1, iD.2]
  --> p q : GG
  · simp only [kTot, kH, kN, Prod.fst_swap, Prod.snd_swap, kk_symm _ p, kF_symm _ _ p.1, kF_symm _ _ p.2, kS_comm p.1, kS_comm p.2, kD_comm p.1, kD_comm p.2]
lemma kt_eq (a b c d) : Numerics.kt a b c d = kTot (PG a, PG b) (PG c, PG d) := by
  have P : ∀ {F C n} c, Cmp F C → FamOK F n → c < 5 → (∀ k i j, Numerics.fg c k i j = ∑ a ∈ range n, C k a i * C k a j) → ∀ a b, Numerics.pk c a b = kF F n (PG a) (PG b) :=
    fun c h o l e => pk_eq o.inv (kF_symm _ _) fun t u g tu _ => by rw [Numerics.PK, if_pos tu, if_pos l, h.ker o e tu]
  have p5 := pk_eq iS kS_comm (c := 5) fun t u g tu hg => by simp [Numerics.PK, tu, nS, OG_0, OG_at _ hg]
  --> p5 : ∀ (a b : ℕ), Numerics.pk 5 a b = kS (PG a) (PG b)
  have p6 := pk_eq iD kD_comm (c := 6) fun t u g tu hg => by simp [Numerics.PK, tu, nD, OG_0, OG_at _ hg]
  --> p6 : ∀ (a b : ℕ), Numerics.pk 6 a b = kD (PG a) (PG b)
  have kh : ∀ a b c d, Numerics.kh a b c d = kH (PG a, PG b) (PG c, PG d) := fun a b c d => by
    --> ⊢ Numerics.kh a b c d = kH (PG a, PG b) (PG c, PG d)
    simp only [Numerics.kh, p5, p6, P 0 cmpL (Lf_ok H) (by norm_num) fun _ _ _ => rfl, P 1 cmpD (ph_ok H) (by norm_num) fun _ _ _ => rfl, P 2 cmpF fb_ok (by norm_num) fun _ _ _ => rfl,
      P (F := Af) (C := Numerics.cA) 3 (cmpH _) (Hf_ok H _) (by norm_num) fun _ _ _ => rfl, P (F := Vf) (C := Numerics.cV) 4 (cmpH _) (Hf_ok H _) (by norm_num) fun _ _ _ => rfl, kH, kN]; ring
  rw [Numerics.kt, kh, kh, p5, p5, Numerics.kd, ndis]; rfl
lemma zt_rs (g e f) : rs kTot (zt g e) (zt g f) = (1 + sg (se e) * sg (se f)) * ∑ i ∈ range (2 * Numerics.nT), ZC g f i * Numerics.GZ g e i := by
  obtain ⟨i1, s1⟩ := iTot H
  --> i1 : Invt kTot;  s1 : ∀ (p q : GG), kTot p q = kTot q p
  have s2 : ∀ p q : GG, kTot p.swap q = kTot p q.swap := fun p q => by rw [kTot, kTot, Prod.swap_swap, Prod.swap_swap, add_comm (kH _ _), kk, k4_swap]; /-> p q : GG  ⊢ k4 dis (Prod.swap p).2 q.2 (Prod.swap p).1 q.1 + (kH p (Prod.swap q) + kH (Prod.swap p) q) = kk dis p (Prod.swap q) + (kH p (Prod.swap q) + kH (Prod.swap p) q) -/ rfl
  have i2 : Invt fun p q : GG => kTot p q + sg (se e) * kTot p q.swap := i1.add (Invt.cmul ⟨fun d p q => i1.1 d p q.swap, fun p q => i1.2 p q.swap⟩ _)
  have G : ∀ i j, j ≤ i → gram (fun p q : GG => kTot p q + sg (se e) * kTot p q.swap) xT xT g i j = Numerics.K4t (se e) i g j := fun i j h => by
    --> i j : ℕ;  h : j ≤ i
    --> ⊢ gram (fun p q => kTot p q + sg (se e) * kTot p (Prod.swap q)) xT xT g i j = Numerics.K4t (se e) i g j
    rw [Numerics.K4t, if_pos h]; refine dft_congr (c := fun d => Numerics.K3 (se e) (i / 2) (j / 2) d) (e := fun d => Numerics.K3 (se e) (i / 2) (j / 2) (14 + d)) fun d hd => ?_
    --> d : ℕ;  hd : d < 14
    --> ⊢ … (rot (↑d) (xT (i / 2))) (xT (j / 2)) = Numerics.K3 (se e) (i / 2) (j / 2) d ∧ (fun p q => kTot p q + sg (se e) * kTot p (Prod.swap q)) (rot (↑d) (mir (xT (i / 2)))) (xT (j / 2)) = Numerics.K3 (se e) (i / 2) (j / 2) (14 + d)
    simp only [Numerics.K3, Numerics.K2, show j / 2 ≤ i / 2 by omega, if_true, one_ne_zero, if_false, kt_eq H, PG_ac (show d < 28 by omega), PG_ac (show 14 + d < 28 by omega), act_hi, act_lo hd,
      xT, rot_pair, mir_pair, Prod.swap, and_self]
  have a : rs (fun p q : GG => kTot p q + sg (se e) * kTot p q.swap) (z0 g e) (z0 g f) = ∑ i ∈ range (2 * Numerics.nT), ZC g f i * Numerics.GZ g e i := by
    rw [rs, z0, z0, ses_comb i2, Complex.ofReal_re]; refine rc fun i _ => congrArg _ (rc fun j _ => congrArg _ ?_)
    --> i : ℕ;  x✝¹ : i < 2 * Numerics.nT;  j : ℕ;  x✝ : j < 2 * Numerics.nT
    --> ⊢ gram … xT xT g j i = Numerics.K4t (se e) (max i j) g (min i j)
    rcases le_total i j with h | h
    --> h : i ≤ j
    · rw [max_eq_right h, min_eq_left h, G _ _ h]
    --> h : j ≤ i
    · rw [max_eq_left h, min_eq_right h, ← G _ _ h, gram_symm i2 fun p q => by rw [s1 p, s1 p, s2]]
  rw [← a, rs_add, rs_cmul]; simp only [zt, rs_addl, rs_addr, rs_smull, rs_smulr]; simp only [rs, ses_swl, ses_swr, s2, Prod.swap_swap]
  --> ⊢ (ses kTot (z0 g e) (z0 g f)).re + sg (se e) * (ses (fun p q => kTot p (Prod.swap q)) (z0 g e) (z0 g f)).re + sg (se f) * ((ses (fun p q => kTot p (Prod.swap q)) (z0 g e) (z0 g f)).re + sg (se e) * (ses (fun p q => kTot p q) (z0 g e) (z0 g f)).re) = (1 + sg (se e) * sg (se f)) * ((ses kTot (z0 g e) (z0 g f)).re + sg (se e) * (ses (fun p q => kTot p (Prod.swap q)) (z0 g e) (z0 g f)).re)
  linear_combination (-sg (se f) * (ses (fun p q : GG => kTot p q.swap) (z0 g e) (z0 g f)).re) * sg_sq (se e)
lemma covP {a b} (ha : a < lM) (hb : b < lM) : Cov (lg2 a b) fun p : GG => pf Pf a p.1 * pf Pf b p.2 := by
  rw [lg2, ZMod.natCast_mod, Nat.cast_add]; /-> ⊢ Cov (↑(llab a) + ↑(llab b)) fun p => pf Pf a p.1 * pf Pf b p.2 -/ exact ((Pf_ok H).cov (lab_lt H ha) _).mul ((Pf_ok H).cov (lab_lt H hb) _)
lemma DD_eq {a b} (ha : a < lM) (hb : b < lM) (e) : DD (zt (lg2 a b) e) a b = Numerics.Pe e a b := by
  have k : ∀ a b i, cp (i % 2) (pf Pf a (PG (n1 (i / 2))) * pf Pf b (PG (n2 (i / 2)))) = Numerics.PPC a b i := fun a b i => by simp only [pf, PG_eq, cmpP.at (Pf_ok H).lab, cp_cm]; /-> ha : a✝ < lM;  hb : b✝ < lM;  i : ℕ  ⊢ (long) -/ rfl
  rw [DD, (covP H ha hb).zt]; /-> ⊢ ↑(∑ i ∈ range (2 * Numerics.nT), ZC (lg2 a b) e i * cp (i % 2) (pf Pf a (xT (i / 2)).1 * pf Pf b (xT (i / 2)).2) + sg (se e) * ∑ i ∈ range (2 * Numerics.nT), ZC (lg2 a b) e i * cp (i % 2) (pf Pf a (Prod.swap (xT (i / 2))).1 * pf Pf b (Prod.swap (xT (i / 2))).2)) = ↑(Numerics.Pe e a b) -/ simp only [xT, Prod.swap, mul_comm (pf Pf a (PG (n2 _))), k, Numerics.Pe, Numerics.Pz, lg2_comm a b]
lemma YY_eq {a b} (ha : a < lM) (hb : b < lM) (e) : YY (zt (lg2 a b) e) a b = Numerics.Ye e a b := by
  let V := fun t a b => ev (fun p : GG => (kk dis p (xT t) : ℂ)) (tp (lE.o a) (lE.o b))
  have k0 : ∀ t a b, Numerics.YH4 t a b = (V t a b).re + (V t a b).im := fun t a b => by
    --> ha : a✝ < lM;  hb : b✝ < lM;  t : ℕ  ⊢ Numerics.YH4 t a b = (V t a b).re + (V t a b).im
    simp only [V, ev_tp, ER.o, orb, ev_lc, ev_sum, ev_cmul]
    simp only [Numerics.YH4, Numerics.YH3, mul_sum, Complex.re_sum, Complex.im_sum, Complex.re_ofReal_mul, Complex.im_ofReal_mul, ← sum_add_distrib]
    refine rc fun s _ => rc fun u _ => ?_
    --> s : ℕ;  x✝¹ : s < lR;  u : ℕ;  x✝ : u < lR
    --> ⊢ Numerics.lC a s * (Numerics.lC b u * Numerics.YH2 t s u (llab a % 7) (llab b % 7)) = lE.C a s * (lE.C b u * ((ev fun x => (ev fun h => ↑(kk dis (x, h) (xT t))) (ring7 (↑(lE.lab b)) (GL' (lE.O + u)))) (ring7 (↑(lE.lab a)) (GL' (lE.O + s)))).re) + lE.C a s * (lE.C b u * ((ev fun x => (ev fun h => ↑(kk dis (x, h) (xT t))) (ring7 (↑(lE.lab b)) (GL' (lE.O + u)))) (ring7 (↑(lE.lab a)) (GL' (lE.O + s)))).im)
    have : Numerics.YH2 t s u (llab a % 7) (llab b % 7) = dh2 (fun d e => (fun d e : ZMod 7 => kk dis (rot (em d) (GL' (lO + s)), rot (em e) (GL' (lO + u))) (xT t)) d e) (llab a % 7) (llab b % 7) := by
      simp only [em_nat, ← OG_rg, ← ndis]; /-> ⊢ … = dh2 (fun d e => kk Numerics.dis (OG (Numerics.rg (lO + s) d), OG (Numerics.rg (lO + u) e)) (xT t)) (llab a % 7) (llab b % 7) -/ rfl
    rw [this, dh2_eq fun d e => kk dis (rot (em d) (GL' (lO + s)), rot (em e) (GL' (lO + u))) (xT t)]; z7
    --> ⊢ Numerics.lC a s * (Numerics.lC b u * ∑ x, ∑ x_1, CAS (↑(llab a) * x + ↑(llab b) * x_1) * kk dis (rot (em x) (GL' (lO + s)), rot (em x_1) (GL' (lO + u))) (xT t)) = …
    simp only [ev_ring, mul_sum, Complex.re_sum, Complex.im_sum, ← sum_add_distrib, lE]; refine sum_congr rfl fun d _ => sum_congr rfl fun e _ => ?_
    --> d : ZMod 7;  x✝¹ : d ∈ univ;  e : ZMod 7;  x✝ : e ∈ univ  ⊢ (long)
    simp [CAS, p7_add]; ring
  have k : ∀ {a b}, a < lM → b < lM → ∀ i, cp (i % 2) (fn (kk dis) (tp (ff a) (ff b)) (xT (i / 2))) = Numerics.YC a b i := fun {a b} ha hb i => by
    --> ha✝ : a✝ < lM;  hb✝ : b✝ < lM;  i : ℕ
    --> ⊢ cp (i % 2) (fn (kk dis) (tp (ff a) (ff b)) (xT (i / 2))) = Numerics.YC a b i
    have : V (i / 2) (lcj a) (lcj b) = conj (V (i / 2) a b) := by simp only [V, ev_tp, (lE_ok H).conj ha, (lE_ok H).conj hb, Complex.conj_ofReal]; /-> ⊢ (ev fun g => (ev fun h => ↑(kk dis (g, h) (xT (i / 2)))) (lE.o (lcj b))) (lE.o (lcj a)) = (ev fun g => (ev fun h => ↑(kk dis (g, h) (xT (i / 2)))) (lE.o (lE.cj b))) (lE.o (lE.cj a)) -/ rfl
    rw [Numerics.YC, k0, k0, this, ff_eq H ha, ff_eq H hb]; change cp _ (conj (V (i / 2) a b)) = _
    --> ⊢ cp (i % 2) ((starRingEnd ℂ) (V (i / 2) a b)) = 14 * if i % 2 = 0 then (V (i / 2) a b).re + (V (i / 2) a b).im + (((starRingEnd ℂ) (V (i / 2) a b)).re + ((starRingEnd ℂ) (V (i / 2) a b)).im) else (V (i / 2) a b).re + (V (i / 2) a b).im - (((starRingEnd ℂ) (V (i / 2) a b)).re + ((starRingEnd ℂ) (V (i / 2) a b)).im)
    generalize V _ a b = z; unfold cp uu; /-> z : ℂ  ⊢ 28 * ((if i % 2 = 0 then 1 else Complex.I) * (starRingEnd ℂ) z).re = 14 * if i % 2 = 0 then z.re + z.im + (((starRingEnd ℂ) z).re + ((starRingEnd ℂ) z).im) else z.re + z.im - (((starRingEnd ℂ) z).re + ((starRingEnd ℂ) z).im) -/ split_ifs <;> simp <;> ring
  have s : ∀ p : GG, fn (kk dis) (tp (ff a) (ff b)) p.swap = fn (kk dis) (tp (ff b) (ff a)) p := fun p => by
    --> p : GG  ⊢ fn (kk dis) (tp (ff a) (ff b)) (Prod.swap p) = fn (kk dis) (tp (ff b) (ff a)) p
    simp only [fn, ev_tp, kk, Prod.fst_swap, Prod.snd_swap, k4_swap _ _ p.2 _ p.1]; /-> ⊢ (starRingEnd ℂ) ((ev fun g => (ev fun h => ↑(k4 dis h p.1 g p.2)) (ff b)) (ff a)) = (starRingEnd ℂ) ((ev fun g => (ev fun h => ↑(k4 dis g p.1 h p.2)) (ff a)) (ff b)) -/ rw [ev_comm]
  rw [YY, ses, ((lab_tp H ha hb).cov (ikk _)).zt]; /-> ⊢ ↑(∑ i ∈ range (2 * Numerics.nT), ZC (lg2 a b) e i * cp (i % 2) (fn (kk dis) (tp (ff a) (ff b)) (xT (i / 2))) + sg (se e) * ∑ i ∈ range (2 * Numerics.nT), ZC (lg2 a b) e i * cp (i % 2) (fn (kk dis) (tp (ff a) (ff b)) (Prod.swap (xT (i / 2))))) = ↑(Numerics.Ye e a b) -/ simp only [s, k ha hb, k hb ha, Numerics.Ye, Numerics.Yz, lg2_comm a b]
lemma Lv_eq {k p} (hk : k < 14) (hp : p < nA) (j α β t x y z) :
    Lv k j p (ZZ α β t x y z) = α * ys ((k + llab p) % 14) 0 t x y z (Numerics.Lw k j p) + β * ys ((k + llab p) % 14) 1 t x y z (Numerics.Lw k j p) ∧
    Lv k j p (sw (ZZ α β t x y z)) = α * ys ((k + llab p) % 14) 0 t x y z (Numerics.Lv k j p) + β * ys ((k + llab p) % 14) 1 t x y z (Numerics.Lv k j p) := by
  have c : Cov ((k + llab p) % 14 : ℕ) fun x : GG => famf Lf k j x.1 * pf Af p x.2 := by
    rw [ZMod.natCast_mod, Nat.cast_add]; /-> ⊢ Cov (↑k + ↑(llab p)) fun x => famf Lf k j x.1 * pf Af p x.2 -/ exact ((Lf_ok H).cov hk _).mul ((Hf_ok H _).cov (lab_lt H (hp.trans_le (f_ring H).2.2.2.1)) _)
  have e : ∀ e, ev (fun x : GG => famf Lf k j x.1 * pf Af p x.2) (zt ((k + llab p) % 14) e) = Numerics.Lw k j p e := fun e => by
    --> e : ℕ
    --> ⊢ (ev fun x => famf Lf k j x.1 * pf Af p x.2) (zt ((k + llab p) % 14) e) = ↑(Numerics.Lw k j p e)
    rw [c.zt, mul_sum, ← sum_add_distrib]; refine congrArg _ (rc fun i _ => ?_)
    --> i : ℕ;  x✝ : i < 2 * Numerics.nT
    --> ⊢ ZC ((k + llab p) % 14) e i * cp (i % 2) (famf Lf k j (xT (i / 2)).1 * pf Af p (xT (i / 2)).2) + sg (se e) * (ZC ((k + llab p) % 14) e i * cp (i % 2) (famf Lf k j (Prod.swap (xT (i / 2))).1 * pf Af p (Prod.swap (xT (i / 2))).2)) = ZC ((k + llab p) % 14) e i * Numerics.LAC k j p (se e) i
    rw [mul_left_comm, ← mul_add]
    --> ⊢ ZC ((k + llab p) % 14) e i * (… + sg (se e) * …) = …
    simp only [xT, Prod.swap, pf, PG_eq, cmpL.at (Lf_ok H).lab, Cmp.at (F := Af) (C := Numerics.cA) (cmpH _) (Hf_ok H _).lab, cp_cm]; rfl
  refine ⟨c.ZZ (by omega) e .., (ev_sw ..).trans (Cov.ZZ ⟨fun d p => c.1 d p.swap, fun p => c.2 p.swap⟩ (by omega) (fun f => ?_) ..)⟩
  --> f : ℕ
  --> ⊢ (ev fun p_1 => famf Lf k j (Prod.swap p_1).1 * pf Af p (Prod.swap p_1).2) (zt ((k + llab p) % 14) f) = ↑(Numerics.Lv k j p f)
  rw [zt_sw fun x : GG => famf Lf k j x.1 * pf Af p x.2, e, Numerics.Lv, Complex.ofReal_mul]
lemma WY_eq {a b} (ha : a < lM) (hb : b < lM) (e) : mv Wm (Numerics.Ye e) a b = Numerics.WY e a b := by
  simp only [mv, Wm, sub_mul, S2_sub, S2_id ha hb, Numerics.WY]; congr 1
  --> ⊢ (S2 lM fun a_1 b_1 => Wp a b a_1 b_1 * Numerics.Ye e a_1 b_1) = ∑ j ∈ range (Numerics.lnp 1 (lg2 a b)), Numerics.W1 a b j * Numerics.Ye e (Numerics.lpa 1 (lg2 a b) j) (Numerics.lpb 1 (lg2 a b) j)
  exact enum H (lg2_lt a b) _ _ (fun _ _ _ _ n => by rw [Wp, if_neg n, zero_mul]) fun i c d e1 e2 _ _ g p => by rw [Wp, if_pos g.symm, p, e1, e2]
lemma gain_ZZ (α β t x y z) (c : ℕ → ℕ → ℂ) : gainv (ZZ α β t x y z) c = ∑ r ∈ range 2, ∑ s ∈ range 2,
    (2 * prt r (if s = 0 then α else β) * S2 lM (fun a b => ys (lg2 a b) s t x y z (Numerics.bv a b) * prt r (c a b))
      - prt r (if s = 0 then α else β) ^ 2 * q1 (Numerics.ne t) (Numerics.AA (Numerics.gs s x y z)) (Numerics.yy s t x y z)) := by
  have ne : Numerics.gs 0 x y z ≠ Numerics.gs 1 x y z := by unfold Numerics.gs; /-> ⊢ (8 + 12 * 0 + 13 * (llab x + llab y + llab z)) % 14 ≠ (8 + 12 * 1 + 13 * (llab x + llab y + llab z)) % 14 -/ omega
  let f := fun (V : ℕ → ℕ → ℕ → ℝ) s a b => ys (lg2 a b) s t x y z fun e => V e a b
  have m : ∀ s, ∀ a < lM, ∀ b < lM, mv Wm (f Numerics.Ye s) a b = f Numerics.WY s a b := fun s a ha b hb => by
    --> s a : ℕ;  ha : a < lM;  b : ℕ;  hb : b < lM  ⊢ mv Wm (f Numerics.Ye s) a b = f Numerics.WY s a b
    have : ∀ c d, Wm a b c d * f Numerics.Ye s c d = ys (lg2 a b) s t x y z fun e => Wm a b c d * Numerics.Ye e c d := fun c d => by
      --> c d : ℕ
      --> ⊢ Wm a b c d * f Numerics.Ye s c d = ys (lg2 a b) s t x y z fun e => Wm a b c d * Numerics.Ye e c d
      by_cases k : lg2 a b = lg2 c d
      --> k : lg2 a b = lg2 c d
      · simp [f, ys, k, mul_sum, mul_left_comm]
      --> k : ¬lg2 a b = lg2 c d
      · rw [Wm, Wp, if_neg k, if_neg (by rintro ⟨rfl, rfl⟩; exact k rfl)]; /-> ⊢ (0 - 0) * f Numerics.Ye s c d = ys (lg2 a b) s t x y z fun e => (0 - 0) * Numerics.Ye e c d -/ simp [ys]
    rw [mv]; simp only [this]; simp only [f, ys, ← WY_eq H ha hb, mv, S2]; split_ifs
    --> h✝ : lg2 a b = Numerics.gs s x y z
    --> ⊢ ∑ x_1 ∈ range lM, ∑ x_2 ∈ range lM, ∑ x_3 ∈ range (Numerics.ne t), Numerics.yy s t x y z x_3 * (Wm a b x_1 x_2 * Numerics.Ye x_3 x_1 x_2) = ∑ x_1 ∈ range (Numerics.ne t), Numerics.yy s t x y z x_1 * ∑ x ∈ range lM, ∑ x_2 ∈ range lM, Wm a b x x_2 * Numerics.Ye x_1 x x_2
    · simp only [mul_sum]; /-> ⊢ … = ∑ x_1 ∈ range (Numerics.ne t), ∑ x_2 ∈ range lM, ∑ i ∈ range lM, Numerics.yy s t x y z x_1 * (Wm a b x_2 i * Numerics.Ye x_1 x_2 i) -/ exact (rc fun _ _ => sum_comm).trans sum_comm
    --> h✝ : ¬lg2 a b = Numerics.gs s x y z  ⊢ ∑ x ∈ range lM, ∑ x ∈ range lM, 0 = 0
    · simp
  have A : ∀ s, q1 (Numerics.ne t) (Numerics.AA (Numerics.gs s x y z)) (Numerics.yy s t x y z) = rs kTot (Zs s t x y z) (Zs s t x y z) - S2 lM fun a b => f Numerics.Ye s a b * f Numerics.WY s a b := fun s => by
    --> s : ℕ
    --> ⊢ … = rs kTot (Zs s t x y z) (Zs s t x y z) - S2 lM fun a b => f Numerics.Ye s a b * f Numerics.WY s a b
    unfold Numerics.AA; rw [q1_sub, Zs, rs_q1]; simp only [zt_rs H, q1_sum]; congr 1
    --> ⊢ ∑ i ∈ range (Numerics.lnp 1 (Numerics.gs s x y z)), q1 (Numerics.ne t) (fun a b => Numerics.Ye a (Numerics.lpa 1 (Numerics.gs s x y z) i) (Numerics.lpb 1 (Numerics.gs s x y z) i) * Numerics.WY b (Numerics.lpa 1 (Numerics.gs s x y z) i) (Numerics.lpb 1 (Numerics.gs s x y z) i)) (Numerics.yy s t x y z) = …
    refine (enum H (gs_lt s x y z) _ _ (fun a _ b _ n => by simp [f, ys, n.symm]) fun i a b e1 e2 _ _ g _ => ?_).symm
    --> i a b : ℕ;  e1 : Numerics.lpa 1 (Numerics.gs s x y z) i = a
    --> e2 : Numerics.lpb 1 (Numerics.gs s x y z) i = b;  x✝² : a < lM;  x✝¹ : b < lM
    --> g : lg2 a b = Numerics.gs s x y z;  x✝ : Numerics.lpos 1 a b = i
    --> ⊢ … = q1 (Numerics.ne t) (fun a b => Numerics.Ye a (Numerics.lpa 1 (Numerics.gs s x y z) i) (Numerics.lpb 1 (Numerics.gs s x y z) i) * Numerics.WY b (Numerics.lpa 1 (Numerics.gs s x y z) i) (Numerics.lpb 1 (Numerics.gs s x y z) i)) (Numerics.yy s t x y z)
    simp only [e1, e2, q1_rank, f, ys, g, if_true, mul_comm (Numerics.yy ..)]
  have X : ∀ V V' a b, f V 0 a b * f V' 1 a b = 0 := fun V V' a b => by simp only [f, ys]; /-> V V' : ℕ → ℕ → ℕ → ℝ;  a b : ℕ  ⊢ ((if lg2 a b = Numerics.gs 0 x y z then ∑ x_1 ∈ range (Numerics.ne t), Numerics.yy 0 t x y z x_1 * V x_1 a b else 0) * if lg2 a b = Numerics.gs 1 x y z then ∑ x_1 ∈ range (Numerics.ne t), Numerics.yy 1 t x y z x_1 * V' x_1 a b else 0) = 0 -/ split_ifs with p q <;> first | exact absurd (p.symm.trans q) ne | simp
  have B : ∀ s a b, ys (lg2 a b) s t x y z (Numerics.bv a b) = f Numerics.Pe s a b - f Numerics.WY s a b := fun s a b => by simp only [f, ys, Numerics.bv, mul_sub, sum_sub_distrib]; /-> s a b : ℕ  ⊢ (long) -/ split_ifs <;> simp
  have Y : ∀ a < lM, ∀ b < lM, YY (ZZ α β t x y z) a b = α * f Numerics.Ye 0 a b + β * f Numerics.Ye 1 a b := fun a ha b hb => ((lab_tp H ha hb).cov (ikk _)).ZZ (lg2_lt ..) (YY_eq H ha hb) ..
  have D : ∀ a < lM, ∀ b < lM, DD (ZZ α β t x y z) a b = α * f Numerics.Pe 0 a b + β * f Numerics.Pe 1 a b := fun a ha b hb => (covP H ha hb).ZZ (lg2_lt ..) (DD_eq H ha hb) ..
  clear_value f
  have Q : ∀ (c : ℕ → ℕ → ℝ) (p q : ℝ), q2 lM Wm (fun a b => c a b - (p * f Numerics.Ye 0 a b + q * f Numerics.Ye 1 a b)) = q2 lM Wm c +
      S2 lM fun a b => (p * f Numerics.WY 0 a b + q * f Numerics.WY 1 a b) * (p * f Numerics.Ye 0 a b + q * f Numerics.Ye 1 a b - 2 * c a b) := fun c p q => by
    --> c : ℕ → ℕ → ℝ;  p q : ℝ
    --> ⊢ (q2 lM Wm fun a b => c a b - (p * f Numerics.Ye 0 a b + q * f Numerics.Ye 1 a b)) = q2 lM Wm c + S2 lM fun a b => (p * f Numerics.WY 0 a b + q * f Numerics.WY 1 a b) * (p * f Numerics.Ye 0 a b + q * f Numerics.Ye 1 a b - 2 * c a b)
    have s := mv_symm (fun a ha b hb c hc d hd => (Wm_s H ha hb hc hd).1) c fun a b => p * f Numerics.Ye 0 a b + q * f Numerics.Ye 1 a b
    --> s : (S2 lM fun a b => mv Wm c a b * (p * f Numerics.Ye 0 a b + q * f Numerics.Ye 1 a b)) = S2 lM fun a b => mv Wm (fun a b => p * f Numerics.Ye 0 a b + q * f Numerics.Ye 1 a b) a b * c a b
    refine (fun {a b u v} h k => by linarith only [h, k] : ∀ {a b u v : ℝ}, u = v → a + u = b + v → a = b) s ?_
    --> ⊢ (… + S2 lM fun a b => mv Wm c a b * (p * f Numerics.Ye 0 a b + q * f Numerics.Ye 1 a b)) = (q2 lM Wm c + …) + S2 lM fun a b => mv Wm (fun a b => p * f Numerics.Ye 0 a b + q * f Numerics.Ye 1 a b) a b * c a b
    simp only [q2_mv, ← S2_add]; refine S2c fun a ha b hb => ?_
    --> a : ℕ;  ha : a < lM;  b : ℕ;  hb : b < lM
    --> ⊢ (c a b - …) * mv Wm (fun a b => c a b - …) a b + mv Wm c a b * (p * f Numerics.Ye 0 a b + q * f Numerics.Ye 1 a b) = c a b * mv Wm c a b + … + …
    simp only [← m _ a ha b hb, mv, mul_sub (Wm ..), mul_add (Wm ..), mul_left_comm (Wm ..), S2_sub, S2_add, S2_cmul]; ring
  have R : rs kTot (ZZ α β t x y z) (ZZ α β t x y z) = (α.re ^ 2 + α.im ^ 2) * rs kTot (Zs 0 t x y z) (Zs 0 t x y z) + (β.re ^ 2 + β.im ^ 2) * rs kTot (Zs 1 t x y z) (Zs 1 t x y z) := by
    have n := (cast14 (gs_lt ..) (gs_lt ..)).not.2 ne
    --> n : ¬↑(Numerics.gs 0 x y z) = ↑(Numerics.gs 1 x y z)
    simp only [rs, ZZ, ses_addl, ses_addr, ses_smull, ses_smulr, ses_ne (iTot H).1 (lab_Zs 0 t x y z) (lab_Zs 1 t x y z) n, ses_ne (iTot H).1 (lab_Zs 1 t x y z) (lab_Zs 0 t x y z) (Ne.symm n)]; simp; ring
  have C : q2C (fun a b => c a b - YY (ZZ α β t x y z) a b) = _ := congrArg₂ (· + ·)
    (Eq.trans (q2_v fun a ha b hb => by simp [Y a ha b hb]) (Q (fun a b => (c a b).re) α.re β.re)) (Eq.trans (q2_v fun a ha b hb => by simp [Y a ha b hb]) (Q (fun a b => (c a b).im) α.im β.im))
  have Z : S2 lM (fun a b => 2 * (DD (ZZ α β t x y z) a b * conj (c a b)).re
      + (α.re * f Numerics.WY 0 a b + β.re * f Numerics.WY 1 a b) * (α.re * f Numerics.Ye 0 a b + β.re * f Numerics.Ye 1 a b - 2 * (c a b).re)
      + (α.im * f Numerics.WY 0 a b + β.im * f Numerics.WY 1 a b) * (α.im * f Numerics.Ye 0 a b + β.im * f Numerics.Ye 1 a b - 2 * (c a b).im)) =
      S2 lM fun a b => 2 * α.re * ((f Numerics.Pe 0 a b - f Numerics.WY 0 a b) * (c a b).re) + 2 * α.im * ((f Numerics.Pe 0 a b - f Numerics.WY 0 a b) * (c a b).im)
        + 2 * β.re * ((f Numerics.Pe 1 a b - f Numerics.WY 1 a b) * (c a b).re) + 2 * β.im * ((f Numerics.Pe 1 a b - f Numerics.WY 1 a b) * (c a b).im)
        + (α.re ^ 2 + α.im ^ 2) * (f Numerics.Ye 0 a b * f Numerics.WY 0 a b) + (β.re ^ 2 + β.im ^ 2) * (f Numerics.Ye 1 a b * f Numerics.WY 1 a b) := S2c fun a ha b hb => by
    --> a : ℕ;  ha : a < lM;  b : ℕ;  hb : b < lM  ⊢ (long)
    rw [D a ha b hb]; simp; linear_combination (α.re * β.re + α.im * β.im) * (X Numerics.Ye Numerics.WY a b + X Numerics.WY Numerics.Ye a b)
  simp only [S2_add, S2_cmul] at Z
  rw [gainv, C, R, q2C]; simp only [sum_range_succ, sum_range_zero, prt, A, B, if_true, one_ne_zero, if_false]; linarith
end H7
end

noncomputable section
namespace H7
open Finset
open Numerics (lM llab lcj Wm lh lg2 lK e10 c0 Fd FQ)
structure AM (t : T5 ℝ) : Prop where
  s1 : ∀ {a b c d e}, a < lM → b < lM → c < lM → d < lM → e < lM → t b a c d e = -t a b c d e
  s2 : ∀ {a b c d e}, a < lM → b < lM → c < lM → d < lM → e < lM → t a c b d e = -t a b c d e
  s4 : ∀ {a b c d e}, a < lM → b < lM → c < lM → d < lM → e < lM → t a b c e d = -t a b c d e
def asm (P : ℕ → T5 ℝ) : T5 ℝ := fun a b c d e => P 0 c d e a b - P 0 b d e a c + P 0 a d e b c + P 1 b c e a d - P 1 a c e b d + P 1 a b e c d - P 1 b c d a e + P 1 a c d b e - P 1 a b d c e + P 2 a b c d e
lemma asm_am {P : ℕ → T5 ℝ} (h0 : ∀ t < 3, t ≠ 1 → ∀ x y z {a b}, a < lM → b < lM → P t x y z b a = -P t x y z a b) (h1 : ∀ t < 3, t ≠ 0 → ∀ x y z a b, P t y x z a b = -P t x y z a b)
    (h2 : ∀ t < 3, t ≠ 1 → ∀ x y z a b, P t x z y a b = -P t x y z a b) : AM (asm P) := by
  have a0 := h0 0 (by norm_num) (by norm_num); have a2 := h0 2 (by norm_num) (by norm_num); have b1 := h1 1 (by norm_num) (by norm_num)
  --> a0 : ∀ (x y z : ℕ) {a b : ℕ}, a < lM → b < lM → P 0 x y z b a = -P 0 x y z a b
  --> a2 : ∀ (x y z : ℕ) {a b : ℕ}, a < lM → b < lM → P 2 x y z b a = -P 2 x y z a b
  --> b1 : ∀ (x y z a b : ℕ), P 1 y x z a b = -P 1 x y z a b
  have b2 := h1 2 (by norm_num) (by norm_num); have c0 := h2 0 (by norm_num) (by norm_num); have c2 := h2 2 (by norm_num) (by norm_num)
  --> b2 : ∀ (x y z a b : ℕ), P 2 y x z a b = -P 2 x y z a b
  --> c0 : ∀ (x y z a b : ℕ), P 0 x z y a b = -P 0 x y z a b
  --> c2 : ∀ (x y z a b : ℕ), P 2 x z y a b = -P 2 x y z a b
  constructor <;> intro a b c d e ha hb hc hd he <;> unfold asm
  --> a b c d e : ℕ;  ha : a < lM;  hb : b < lM;  hc : c < lM;  hd : d < lM;  he : e < lM
  --> ⊢ P 0 c d e b a - P 0 a d e b c + P 0 b d e a c + P 1 a c e b d - P 1 b c e a d + P 1 b a e c d - P 1 a c d b e + P 1 b c d a e - P 1 b a d c e + P 2 b a c d e = -(P 0 c d e a b - P 0 b d e a c + P 0 a d e b c + P 1 b c e a d - P 1 a c e b d + P 1 a b e c d - P 1 b c d a e + P 1 a c d b e - P 1 a b d c e + P 2 a b c d e)
  · linarith [a0 c d e ha hb, b1 a b e c d, b1 a b d c e, b2 a b c d e]
  --> a b c d e : ℕ;  ha : a < lM;  hb : b < lM;  hc : c < lM;  hd : d < lM;  he : e < lM
  --> ⊢ P 0 b d e a c - P 0 c d e a b + P 0 a d e c b + P 1 c b e a d - P 1 a b e c d + P 1 a c e b d - P 1 c b d a e + P 1 a b d c e - P 1 a c d b e + P 2 a c b d e = -(P 0 c d e a b - P 0 b d e a c + P 0 a d e b c + P 1 b c e a d - P 1 a c e b d + P 1 a b e c d - P 1 b c d a e + P 1 a c d b e - P 1 a b d c e + P 2 a b c d e)
  · linarith [a0 a d e hb hc, b1 b c e a d, b1 b c d a e, c2 a b c d e]
  --> a b c d e : ℕ;  ha : a < lM;  hb : b < lM;  hc : c < lM;  hd : d < lM;  he : e < lM
  --> ⊢ P 0 c e d a b - P 0 b e d a c + P 0 a e d b c + P 1 b c d a e - P 1 a c d b e + P 1 a b d c e - P 1 b c e a d + P 1 a c e b d - P 1 a b e c d + P 2 a b c e d = -(P 0 c d e a b - P 0 b d e a c + P 0 a d e b c + P 1 b c e a d - P 1 a c e b d + P 1 a b e c d - P 1 b c d a e + P 1 a c d b e - P 1 a b d c e + P 2 a b c d e)
  · linarith [c0 c d e a b, c0 b d e a c, c0 a d e b c, a2 a b c hd he]
def PL (P : ℕ → T5 ℝ) (t : T5 ℝ) (s : ℕ) : ℝ := S3 lM fun x y z => S2 lM fun a b => P s x y z a b * slc t s x y z a b
lemma asm_dt (P) {t : T5 ℝ} (h : Anti t) : dt lM (asm P) t = 3 * PL P t 0 + 6 * PL P t 1 + PL P t 2 := by
  let U : T5 ℝ := fun a b c d e => P 0 c d e a b
  let V : T5 ℝ := fun a b c d e => P 1 b c e a d
  have : asm P = U - P23 U + P12 (P23 U) + V - P12 V + P23 (P12 V) - P45 V + P45 (P12 V) - P45 (P23 (P12 V)) + P 2 := rfl
  rw [show PL P t 0 = dt lM U t from o12 fun a b c d e => U a b c d e * t a b c d e, show PL P t 1 = dt lM V t from o14 fun a b c d e => V a b c d e * t a b c d e, show PL P t 2 = dt lM (P 2) t from rfl, this]
  --> ⊢ dt lM (U - P23 U + P12 (P23 U) + V - P12 V + P23 (P12 V) - P45 V + P45 (P12 V) - P45 (P23 (P12 V)) + P 2) t = 3 * dt lM U t + 6 * dt lM V t + dt lM (P 2) t
  simp only [dt_add, dt_sub, d12 _ h.s1, d23 _ h.s2, d45 _ h.s4]; /-> ⊢ dt lM U t - -dt lM U t + - -dt lM U t + dt lM V t - -dt lM V t + - -dt lM V t - -dt lM V t + - -dt lM V t - - - -dt lM V t + dt lM (P 2) t = … -/ ring
def sig (t : T5 ℝ) := asm fun s x y z => mv lK (slc t s x y z)
lemma sig_q {t : T5 ℝ} (h : Anti t) : dt lM (sig t) t = PS lM (q2 lM lK) t := by rw [sig, asm_dt _ h]; simp only [PS, q2_mv, PL, mul_comm (mv _ _ _ _)]; rfl
def cjT (t : T5 ℝ) : T5 ℝ := fun a b c d e => t (lcj a) (lcj b) (lcj c) (lcj d) (lcj e)
lemma Anti.cj {t : T5 ℝ} (h : Anti t) : Anti (cjT t) := ⟨fun _ _ _ _ _ => h.s1 .., fun _ _ _ _ _ => h.s2 .., fun _ _ _ _ _ => h.s4 ..⟩
def l5 (a b c d e : ℕ) := (llab a + llab b + llab c + llab d + llab e) % 14
def Sup (t : T5 ℝ) : Prop := ∀ a < lM, ∀ b < lM, ∀ c < lM, ∀ d < lM, ∀ e < lM, l5 a b c d e ≠ 8 → t a b c d e = 0
def den (a b c d e : ℕ) : ℝ := c0 + (Fd a + Fd b + Fd c + Fd d + Fd e)
def Fx (a : ℕ) : ℝ := if a < lM then Fd a else FQ
def QN (N : ℕ) (t : T5 ℝ) : ℝ := OS N (q1 lM lh) t + PS N (q2 lM Wm) t - 10 * e10 * nr N t
lemma QN_eq {t : T5 ℝ} (h : Anti t) : QN lM t = dt lM (sig t) t := by
  rw [sig_q h, show lK = fun a b c d => Wm a b c d + lift lh e10 a b c d from rfl, q2_add, PS_add, PS_lift h, QN]; /-> ⊢ OS lM (q1 lM lh) t + PS lM (q2 lM Wm) t - 10 * e10 * nr lM t = PS lM (q2 lM Wm) t + (OS lM (q1 lM lh) t - 10 * e10 * nr lM t) -/ ring
lemma QN_split {N} (hN : lM ≤ N) (t : T5 ℝ) : QN N t = QN lM t + QN N fun a b c d e => if a < lM ∧ b < lM ∧ c < lM ∧ d < lM ∧ e < lM then 0 else t a b c d e := by
  have s5 : ∀ f : T5 ℝ, S5 N (fun a b c d e => if a < lM ∧ b < lM ∧ c < lM ∧ d < lM ∧ e < lM then f a b c d e else 0) = S5 lM f := fun f => by simp [S5, ite_and, sum_lt hN]
  have k1 : ∀ (p : Prop) [Decidable p] (q : ℕ → Prop) [DecidablePred q] (x : ℕ → ℝ), (∀ a < lM, q a ↔ p) → q1 lM lh x = (if p then q1 lM lh x else 0) + q1 lM lh fun a => if q a then 0 else x a := fun p _ q _ x h => by
    --> p : Prop;  x✝¹ : Decidable p;  q : ℕ → Prop;  x✝ : DecidablePred q;  x : ℕ → ℝ;  h : ∀ a < lM, q a ↔ p
    --> ⊢ q1 lM lh x = (if p then q1 lM lh x else 0) + q1 lM lh fun a => if q a then 0 else x a
    rw [q1_v (x := fun a => if q a then 0 else x a) fun a ha => if_congr (h a ha) rfl rfl]; /-> ⊢ q1 lM lh x = (if p then q1 lM lh x else 0) + q1 lM lh fun a => if p then 0 else x a -/ split_ifs <;> simp [q1, S2]
  have k2 : ∀ (p : Prop) [Decidable p] (q : ℕ → ℕ → Prop) [DecidableRel q] (x : ℕ → ℕ → ℝ), (∀ a < lM, ∀ b < lM, q a b ↔ p) → q2 lM Wm x = (if p then q2 lM Wm x else 0) + q2 lM Wm fun a b => if q a b then 0 else x a b := fun p _ q _ x h => by
    --> p : Prop;  x✝¹ : Decidable p;  q : ℕ → ℕ → Prop;  x✝ : DecidableRel q;  x : ℕ → ℕ → ℝ
    --> h : ∀ a < lM, ∀ b < lM, q a b ↔ p
    --> ⊢ q2 lM Wm x = (if p then q2 lM Wm x else 0) + q2 lM Wm fun a b => if q a b then 0 else x a b
    rw [q2_v (x := fun a b => if q a b then 0 else x a b) fun a ha b hb => if_congr (h a ha b hb) rfl rfl]; /-> ⊢ q2 lM Wm x = (if p then q2 lM Wm x else 0) + q2 lM Wm fun a b => if p then 0 else x a b -/ split_ifs <;> simp [q2, S2]
  have c : ∀ {a b c d e f a' b' c' d' e' f' a'' b'' c'' d'' e'' f'' : ℝ}, a = a' + a'' → b = b' + b'' → c = c' + c'' → d = d' + d'' → e = e' + e'' → f = f' + f'' →
      3 * a + 2 * b + (3 * c + 6 * d + e) - 10 * e10 * f = 3 * a' + 2 * b' + (3 * c' + 6 * d' + e') - 10 * e10 * f' + (3 * a'' + 2 * b'' + (3 * c'' + 6 * d'' + e'') - 10 * e10 * f'') := by intros; subst_vars; /-> a'✝ b'✝ c'✝ d'✝ e'✝ f'✝ a''✝ b''✝ c''✝ d''✝ e''✝ f''✝ : ℝ  ⊢ 3 * (a'✝ + a''✝) + 2 * (b'✝ + b''✝) + (3 * (c'✝ + c''✝) + 6 * (d'✝ + d''✝) + (e'✝ + e''✝)) - 10 * e10 * (f'✝ + f''✝) = 3 * a'✝ + 2 * b'✝ + (3 * c'✝ + 6 * d'✝ + e'✝) - 10 * e10 * f'✝ + (3 * a''✝ + 2 * b''✝ + (3 * c''✝ + 6 * d''✝ + e''✝) - 10 * e10 * f''✝) -/ ring
  simp only [QN, OS, PS, nr, ← S4_lt hN, ← S3_lt hN, ← s5]
  apply c <;> simp only [S3, S4, S5, ← sum_add_distrib]
  --> ⊢ (∑ x ∈ range N, ∑ x_1 ∈ range N, ∑ x_2 ∈ range N, ∑ x_3 ∈ range N, q1 lM lh fun a => t a x x_1 x_2 x_3) = ∑ x ∈ range N, ∑ x_1 ∈ range N, ∑ x_2 ∈ range N, ∑ x_3 ∈ range N, ((if x < lM ∧ x_1 < lM ∧ x_2 < lM ∧ x_3 < lM then q1 lM lh fun a => t a x x_1 x_2 x_3 else 0) + q1 lM lh fun a => if a < lM ∧ x < lM ∧ x_1 < lM ∧ x_2 < lM ∧ x_3 < lM then 0 else t a x x_1 x_2 x_3)
  iterate 2 exact S4c fun _ _ _ _ _ _ _ _ => k1 _ _ _ fun _ _ => by omega
  --> ⊢ (∑ x ∈ range N, ∑ x_1 ∈ range N, ∑ x_2 ∈ range N, q2 lM Wm fun a b => t a b x x_1 x_2) = ∑ x ∈ range N, ∑ x_1 ∈ range N, ∑ x_2 ∈ range N, ((if x < lM ∧ x_1 < lM ∧ x_2 < lM then q2 lM Wm fun a b => t a b x x_1 x_2 else 0) + q2 lM Wm fun a b => if a < lM ∧ b < lM ∧ x < lM ∧ x_1 < lM ∧ x_2 < lM then 0 else t a b x x_1 x_2)
  iterate 3 exact S3c fun _ _ _ _ _ _ => k2 _ _ _ fun _ _ _ _ => by omega
  --> ⊢ ∑ x ∈ range N, ∑ x_1 ∈ range N, ∑ x_2 ∈ range N, ∑ x_3 ∈ range N, ∑ x_4 ∈ range N, t x x_1 x_2 x_3 x_4 ^ 2 = ∑ x ∈ range N, ∑ x_1 ∈ range N, ∑ x_2 ∈ range N, ∑ x_3 ∈ range N, ∑ x_4 ∈ range N, ((if x < lM ∧ x_1 < lM ∧ x_2 < lM ∧ x_3 < lM ∧ x_4 < lM then t x x_1 x_2 x_3 x_4 ^ 2 else 0) + (if x < lM ∧ x_1 < lM ∧ x_2 < lM ∧ x_3 < lM ∧ x_4 < lM then 0 else t x x_1 x_2 x_3 x_4) ^ 2)
  exact S5c fun _ _ _ _ _ _ _ _ _ _ => by split_ifs <;> simp
lemma sort5 {f : T5 ℝ} (h1 : ∀ {a b c d e}, a < lM → b < lM → c < lM → d < lM → e < lM → f b a c d e = f a b c d e ∧ f a c b d e = f a b c d e ∧ f a b c e d = f a b c d e ∧ f a a c d e = 0 ∧ f a b c d d = 0) :
    S5 lM f = 12 * S3 lM fun a b c => if b < a ∧ c < b then S2 lM fun d e => if e < d then f a b c d e else 0 else 0 := by
  rw [← o45, sort3 (fun _ a _ b _ c => S2c fun _ d _ e => (h1 a b c d e).1) (fun _ a _ b _ c => S2c fun _ d _ e => (h1 a b c d e).2.1)
    fun _ a _ c => (S2c fun _ d _ e => (h1 a a c d e).2.2.2.1).trans (by simp [S2]), show (12 : ℝ) = 6 * 2 by norm_num, mul_assoc]; congr 1
  --> ⊢ (S3 lM fun a b c => if b < a ∧ c < b then S2 lM (f a b c) else 0) = 2 * …
  simp only [S3, mul_sum, mul_ite_zero]; refine S3c fun _ a _ b _ c => ?_
  --> x✝² : ℕ;  a : x✝² < lM;  x✝¹ : ℕ;  b : x✝¹ < lM;  x✝ : ℕ;  c : x✝ < lM
  --> ⊢ (if x✝¹ < x✝² ∧ x✝ < x✝¹ then S2 lM (f x✝² x✝¹ x✝) else 0) = if x✝¹ < x✝² ∧ x✝ < x✝¹ then 2 * S2 lM fun d e => if e < d then f x✝² x✝¹ x✝ d e else 0 else 0
  rw [sort2 (fun _ d _ e => (h1 a b c d e).2.2.1) fun _ d => (h1 a b c d d).2.2.2.2]
variable (H : Facts)
include H
lemma crudeN {N} (hN : lM ≤ N) {t : T5 ℝ} (h : Anti t) : S5 N (fun a b c d e => (c0 + (Fx a + Fx b + Fx c + Fx d + Fx e)) * t a b c d e ^ 2) ≤ QN N t := by
  have C := crude hN h Wm lh Fd FQ Numerics.kap Numerics.rk llab (Numerics.At 0) (Numerics.At 1) Numerics.Al Numerics.o1 rfl (fun X => ?_) (f_pq H).1 (f_pq H).2
  --> C : (10 * Numerics.kap - ∑ i ∈ range Numerics.rk, Numerics.Al i ^ 2) * nr N t + OS N (fun x => ∑ i ∈ range lM, (Fd i - FQ) * x i ^ 2) t ≤ OS N (q1 lM lh) t + PS N (q2 lM Wm) t
  · refine le_trans (le_of_eq ?_) (sub_le_sub_right C _)
    --> ⊢ … = (10 * Numerics.kap - ∑ i ∈ range Numerics.rk, Numerics.Al i ^ 2) * nr N t + OS N (fun x => ∑ i ∈ range lM, (Fd i - FQ) * x i ^ 2) t - 10 * e10 * nr N t
    have e : (fun x : ℕ → ℝ => ∑ i ∈ range lM, (Fd i - FQ) * x i ^ 2) = fun x => ∑ i ∈ range N, (Fx i - FQ) * x i ^ 2 := funext fun x => by
      --> x : ℕ → ℝ  ⊢ ∑ i ∈ range lM, (Fd i - FQ) * x i ^ 2 = ∑ i ∈ range N, (Fx i - FQ) * x i ^ 2
      rw [← sum_lt hN]; /-> ⊢ (∑ i ∈ range N, if i < lM then (Fd i - FQ) * x i ^ 2 else 0) = ∑ i ∈ range N, (Fx i - FQ) * x i ^ 2 -/ exact rc fun i _ => by unfold Fx; /-> i : ℕ;  x✝ : i < N  ⊢ (if i < lM then (Fd i - FQ) * x i ^ 2 else 0) = ((if i < lM then Fd i else FQ) - FQ) * x i ^ 2 -/ split_ifs <;> simp
    have a : S5 N (fun a b c d e => Fx b * t a b c d e ^ 2) = S5 N fun a b c d e => Fx a * t a b c d e ^ 2 := (w12 _).trans (S5c fun _ _ _ _ _ _ _ _ _ _ => by rw [h.s1, neg_sq])
    have b : S5 N (fun a b c d e => Fx c * t a b c d e ^ 2) = S5 N fun a b c d e => Fx a * t a b c d e ^ 2 := (w13 _).trans (S5c fun _ _ _ _ _ _ _ _ _ _ => by rw [h.s3, neg_sq])
    have c : S5 N (fun a b c d e => Fx e * t a b c d e ^ 2) = S5 N fun a b c d e => Fx d * t a b c d e ^ 2 := (w45 _).trans (S5c fun _ _ _ _ _ _ _ _ _ _ => by rw [h.s4, neg_sq])
    rw [e, OS_sum1 fun x i => (Fx i - FQ) * x i ^ 2]; simp only [nr, S5, add_mul, sub_mul, sum_add_distrib, sum_sub_distrib, ← mul_sum _ _ FQ, ← mul_sum _ _ c0] at a b c ⊢
    --> a : ∑ x ∈ range N, ∑ x_1 ∈ range N, ∑ x_2 ∈ range N, ∑ x_3 ∈ range N, ∑ x_4 ∈ range N, Fx x_1 * t x x_1 x_2 x_3 x_4 ^ 2 = ∑ x ∈ range N, ∑ x_1 ∈ range N, ∑ x_2 ∈ range N, ∑ x_3 ∈ range N, ∑ x_4 ∈ range N, Fx x * t x x_1 x_2 x_3 x_4 ^ 2
    --> b : ∑ x ∈ range N, ∑ x_1 ∈ range N, ∑ x_2 ∈ range N, ∑ x_3 ∈ range N, ∑ x_4 ∈ range N, Fx x_2 * t x x_1 x_2 x_3 x_4 ^ 2 = ∑ x ∈ range N, ∑ x_1 ∈ range N, ∑ x_2 ∈ range N, ∑ x_3 ∈ range N, ∑ x_4 ∈ range N, Fx x * t x x_1 x_2 x_3 x_4 ^ 2
    --> c : ∑ x ∈ range N, ∑ x_1 ∈ range N, ∑ x_2 ∈ range N, ∑ x_3 ∈ range N, ∑ x_4 ∈ range N, Fx x_4 * t x x_1 x_2 x_3 x_4 ^ 2 = ∑ x ∈ range N, ∑ x_1 ∈ range N, ∑ x_2 ∈ range N, ∑ x_3 ∈ range N, ∑ x_4 ∈ range N, Fx x_3 * t x x_1 x_2 x_3 x_4 ^ 2
    --> ⊢ (long)
    rw [a, b, c, c0]; ring
  --> X : ℕ → ℕ → ℝ
  --> ⊢ 0 ≤ q2 lM (cr2 Wm (zz Numerics.rk llab (Numerics.At 0)) (zz Numerics.rk llab (Numerics.At 1)) Numerics.o1 Numerics.kap) X
  · obtain ⟨K, hK⟩ : ∃ K, cr2 Wm (zz Numerics.rk llab (Numerics.At 0)) (zz Numerics.rk llab (Numerics.At 1)) Numerics.o1 Numerics.kap = K := ⟨_, rfl⟩
    have o0 : ∀ a b, llab a % 14 ≠ llab b % 14 → Numerics.o1 a b = 0 := fun a b n => by
      --> a b : ℕ;  n : llab a % 14 ≠ llab b % 14  ⊢ Numerics.o1 a b = 0
      have x : a ≠ b := fun e => n (by rw [e])
      have y : ∀ s p, Numerics.zz s p a p b = 0 := fun s p => if_neg (by omega)
      simp [Numerics.o1, lh, x, y, n, show llab a ≠ llab b by omega]
    have k0 : ∀ a b c d, lg2 a b ≠ lg2 c d → K a b c d = 0 := fun a b c d n => by
      --> a b c d : ℕ;  n : lg2 a b ≠ lg2 c d  ⊢ K a b c d = 0
      unfold lg2 at n
      --> n : (llab a + llab b) % 14 ≠ (llab c + llab d) % 14
      have l : lift Numerics.o1 Numerics.kap a b c d = 0 := by
        unfold lift; split_ifs with p q q
        --> p : b = d;  q : a = c  ⊢ Numerics.o1 a c / 4 + (Numerics.o1 b d / 4 - Numerics.kap) = 0
        · subst p q; /-> n : (llab a + llab b) % 14 ≠ (llab a + llab b) % 14  ⊢ Numerics.o1 a a / 4 + (Numerics.o1 b b / 4 - Numerics.kap) = 0 -/ omega
        --> p : b = d;  q : ¬a = c  ⊢ Numerics.o1 a c / 4 + 0 = 0
        · subst p; /-> n : (llab a + llab b) % 14 ≠ (llab c + llab b) % 14 -/ simp [o0 a c (by omega)]
        --> p : ¬b = d;  q : a = c  ⊢ 0 + (Numerics.o1 b d / 4 - 0) = 0
        · subst q; /-> n : (llab a + llab b) % 14 ≠ (llab a + llab d) % 14 -/ simp [o0 b d (by omega)]
        --> p : ¬b = d;  q : ¬a = c  ⊢ 0 + 0 = 0
        · simp
      rw [← hK]; simp (disch := omega) only [cr2, l, zz, if_neg]
      --> ⊢ Wm a b c d - (0 + 0) + (0 + 0) + 2 * (0 + 0) + 0 = 0
      rw [Wm, Numerics.Wp, if_neg (by exact n), if_neg (by rintro ⟨rfl, rfl⟩; omega)]; /-> ⊢ 0 - 0 - (0 + 0) + (0 + 0) + 2 * (0 + 0) + 0 = 0 -/ simp
    have k1 : ∀ {a b c d}, c < lM → d < lM → lg2 a b = lg2 c d → K a b c d = Numerics.o2 a b c d := fun {a b c d} hc hd g => by
      --> a b c d : ℕ;  hc : c < lM;  hd : d < lM;  g : lg2 a b = lg2 c d  ⊢ K a b c d = Numerics.o2 a b c d
      have z : ∀ s {a b c d}, c < lM → d < lM → lg2 a b = lg2 c d → Numerics.zu s c a b d = Numerics.zz s c a b d := fun s a b c d hc hd g => by
        --> hc✝ : c✝ < lM;  hd✝ : d✝ < lM;  g✝ : lg2 a✝ b✝ = lg2 c✝ d✝;  s : ℕ
        --> ⊢ Numerics.zu s c a b d = Numerics.zz s c a b d
        obtain ⟨-, p, q, -⟩ := (f_le1 H 1 one_lt_two c hc d hd).resolve_left (by omega)
        --> p : Numerics.lpa 1 (lg2 c d) (Numerics.lpos 1 c d) = c
        --> q : Numerics.lpb 1 (lg2 c d) (Numerics.lpos 1 c d) = d
        rw [Numerics.zu, Numerics.zt, g, p, q]
      have g' := (lg2_comm a b).trans g
      --> g' : lg2 b a = lg2 c d
      simp only [← hK, Numerics.o2, z _ hc hd g, z _ hd hc (g.trans (lg2_comm d c)), z _ hc hd g', z _ hd hc (g'.trans (lg2_comm d c))]; /-> ⊢ cr2 Wm (zz Numerics.rk llab (Numerics.At 0)) (zz Numerics.rk llab (Numerics.At 1)) Numerics.o1 Numerics.kap a b c d = Wm a b c d - (Numerics.zz 0 c a b d + Numerics.zz 0 d b a c) + (Numerics.zz 1 c a b d + Numerics.zz 1 d b a c) + 2 * (Numerics.zz 1 d a b c + Numerics.zz 1 c b a d) + ((if b = d then Numerics.o1 a c / 4 else 0) + if a = c then Numerics.o1 b d / 4 - if b = d then Numerics.kap else 0 else 0) -/ rfl
    rw [hK]; clear hK
    --> ⊢ 0 ≤ q2 lM K X
    refine (sum_nonneg (s := range 14) fun g hg => f_pp H g (mem_range.1 hg) fun i => X (Numerics.lpa 1 g i) (Numerics.lpb 1 g i)).trans_eq ?_
    --> ⊢ ∑ i ∈ range 14, ∑ i_1 ∈ range (Numerics.lnp 1 i), ∑ j ∈ range (Numerics.lnp 1 i), X (Numerics.lpa 1 i i_1) (Numerics.lpb 1 i i_1) * (fun i_2 j => Numerics.o2 (Numerics.lpa 1 i i_2) (Numerics.lpb 1 i i_2) (Numerics.lpa 1 i j) (Numerics.lpb 1 i j)) i_1 j * X (Numerics.lpa 1 i j) (Numerics.lpb 1 i j) = q2 lM K X
    trans ∑ g ∈ range 14, S2 lM fun a b => if g = lg2 a b then S2 lM fun c d => X a b * K a b c d * X c d else 0
    --> ⊢ … = ∑ g ∈ range 14, S2 lM fun a b => if g = lg2 a b then S2 lM fun c d => X a b * K a b c d * X c d else 0
    · refine rc fun g hg => (enum H hg _ _ (fun _ _ _ _ n => if_neg n) fun i a b e1 e2 _ _ k _ => ?_).symm
      --> g : ℕ;  hg : g < 14;  i a b : ℕ;  e1 : Numerics.lpa 1 g i = a;  e2 : Numerics.lpb 1 g i = b
      --> x✝² : a < lM;  x✝¹ : b < lM;  k : lg2 a b = g;  x✝ : Numerics.lpos 1 a b = i
      --> ⊢ (if g = lg2 a b then … else 0) = ∑ j ∈ range (Numerics.lnp 1 g), X (Numerics.lpa 1 g i) (Numerics.lpb 1 g i) * (fun i j => Numerics.o2 (Numerics.lpa 1 g i) (Numerics.lpb 1 g i) (Numerics.lpa 1 g j) (Numerics.lpb 1 g j)) i j * X (Numerics.lpa 1 g j) (Numerics.lpb 1 g j)
      rw [if_pos k.symm]; /-> ⊢ (S2 lM fun c d => X a b * K a b c d * X c d) = ∑ j ∈ range (Numerics.lnp 1 g), X (Numerics.lpa 1 g i) (Numerics.lpb 1 g i) * (fun i j => Numerics.o2 (Numerics.lpa 1 g i) (Numerics.lpb 1 g i) (Numerics.lpa 1 g j) (Numerics.lpb 1 g j)) i j * X (Numerics.lpa 1 g j) (Numerics.lpb 1 g j) -/ exact enum H hg _ _ (fun c _ d _ n => by simp [k0 a b c d (k ▸ n)]) fun j c d e3 e4 hc hd k' _ => by simp only [e1, e2, e3, e4, k1 hc hd (k.trans k'.symm)]
    --> ⊢ (∑ g ∈ range 14, S2 lM fun a b => if g = lg2 a b then S2 lM fun c d => X a b * K a b c d * X c d else 0) = q2 lM K X
    · rw [rc fun _ _ => S2.eq_1 _ _, sum_comm]; /-> ⊢ (∑ y ∈ range lM, ∑ x ∈ range 14, ∑ b ∈ range lM, if x = lg2 y b then S2 lM fun c d => X y b * K y b c d * X c d else 0) = q2 lM K X -/ refine rc fun a _ => sum_comm.trans (rc fun b _ => by simp [lg2_lt])
lemma den_pos {t : T5 ℝ} (h : Anti t) (r1 : t 2 1 0 1 0 = 0) (r2 : t 1 2 0 2 0 = 0) (a b c d e) : 0 < c0 + (Fx a + Fx b + Fx c + Fx d + Fx e) ∨ t a b c d e = 0 := by
  obtain ⟨m, g0, g1, g2, -, -, -, -, -, -, -, -, F⟩ := f_gap H
  --> m : 3 ≤ lM;  g0 : 0 < Numerics.gap;  g1 : Numerics.gap < c0;  g2 : Numerics.gap ≤ FQ
  --> F : ∀ a < lM, (if a = 0 then -Numerics.gap else if a < 3 then 0 else Numerics.gap) ≤ Fd a ∧ Fd (lcj a) = Fd a ∧ ∀ b < lM, lh a b = lh b a ∧ lh (lcj a) (lcj b) = lh a b
  have L : ∀ a, ∃ n : ℕ, Numerics.gap * (n - 1) ≤ Fx a ∧ (a = 0 ∧ n = 0 ∨ (a = 1 ∨ a = 2) ∧ n = 1 ∨ 3 ≤ a ∧ n = 2) := fun a => by
    --> ⊢ ∃ n, Numerics.gap * (↑n - 1) ≤ Fx a ∧ (a = 0 ∧ n = 0 ∨ (a = 1 ∨ a = 2) ∧ n = 1 ∨ 3 ≤ a ∧ n = 2)
    unfold Fx; split_ifs with c
    --> c : a < lM
    --> ⊢ ∃ n, Numerics.gap * (↑n - 1) ≤ Fd a ∧ (a = 0 ∧ n = 0 ∨ (a = 1 ∨ a = 2) ∧ n = 1 ∨ 3 ≤ a ∧ n = 2)
    · have := (F a c).1
      --> this : (if a = 0 then -Numerics.gap else if a < 3 then 0 else Numerics.gap) ≤ Fd a
      split_ifs at this; /-> h✝ : a = 0;  this : -Numerics.gap ≤ Fd a -/ exacts [⟨0, by simpa, by omega⟩, ⟨1, by simpa, by omega⟩, ⟨2, by norm_num; exact this, by omega⟩]
    --> c : ¬a < lM
    --> ⊢ ∃ n, Numerics.gap * (↑n - 1) ≤ FQ ∧ (a = 0 ∧ n = 0 ∨ (a = 1 ∨ a = 2) ∧ n = 1 ∨ 3 ≤ a ∧ n = 2)
    · exact ⟨2, by norm_num; exact g2, by omega⟩
  obtain ⟨na, a1, a2⟩ := L a; obtain ⟨nb, b1, b2⟩ := L b; obtain ⟨nc, c1, c2⟩ := L c; obtain ⟨nd, d1, d2⟩ := L d; obtain ⟨ne, e1, e2⟩ := L e
  --> na : ℕ;  a1 : Numerics.gap * (↑na - 1) ≤ Fx a
  --> a2 : a = 0 ∧ na = 0 ∨ (a = 1 ∨ a = 2) ∧ na = 1 ∨ 3 ≤ a ∧ na = 2;  nb : ℕ
  --> b1 : Numerics.gap * (↑nb - 1) ≤ Fx b;  b2 : b = 0 ∧ nb = 0 ∨ (b = 1 ∨ b = 2) ∧ nb = 1 ∨ 3 ≤ b ∧ nb = 2
  --> nc : ℕ;  c1 : Numerics.gap * (↑nc - 1) ≤ Fx c
  --> c2 : c = 0 ∧ nc = 0 ∨ (c = 1 ∨ c = 2) ∧ nc = 1 ∨ 3 ≤ c ∧ nc = 2;  nd : ℕ
  --> d1 : Numerics.gap * (↑nd - 1) ≤ Fx d;  d2 : d = 0 ∧ nd = 0 ∨ (d = 1 ∨ d = 2) ∧ nd = 1 ∨ 3 ≤ d ∧ nd = 2
  --> ne : ℕ;  e1 : Numerics.gap * (↑ne - 1) ≤ Fx e
  --> e2 : e = 0 ∧ ne = 0 ∨ (e = 1 ∨ e = 2) ∧ ne = 1 ∨ 3 ≤ e ∧ ne = 2
  by_cases k : 4 ≤ na + nb + nc + nd + ne
  --> k : 4 ≤ na + nb + nc + nd + ne
  · have : (4:ℝ) ≤ na + nb + nc + nd + ne := by exact_mod_cast k
    left; /-> ⊢ 0 < c0 + (Fx a + Fx b + Fx c + Fx d + Fx e) -/ linarith [mul_le_mul_of_nonneg_left this g0.le]
  --> k : ¬4 ≤ na + nb + nc + nd + ne
  right; by_contra z
  --> z : ¬t a b c d e = 0  ⊢ False
  have n1 : a ≠ b := by rintro rfl; /-> b1 : Numerics.gap * (↑nb - 1) ≤ Fx a;  b2 : a = 0 ∧ nb = 0 ∨ (a = 1 ∨ a = 2) ∧ nb = 1 ∨ 3 ≤ a ∧ nb = 2;  z : ¬t a a c d e = 0  ⊢ False -/ exact z (by linarith [h.s1 a a c d e])
  have n2 : b ≠ c := by rintro rfl; /-> c1 : Numerics.gap * (↑nc - 1) ≤ Fx b;  c2 : b = 0 ∧ nc = 0 ∨ (b = 1 ∨ b = 2) ∧ nc = 1 ∨ 3 ≤ b ∧ nc = 2;  z : ¬t a b b d e = 0  ⊢ False -/ exact z (by linarith [h.s2 a b b d e])
  have n3 : a ≠ c := by rintro rfl; /-> c1 : Numerics.gap * (↑nc - 1) ≤ Fx a;  c2 : a = 0 ∧ nc = 0 ∨ (a = 1 ∨ a = 2) ∧ nc = 1 ∨ 3 ≤ a ∧ nc = 2;  z : ¬t a b a d e = 0;  n2 : b ≠ a  ⊢ False -/ exact z (by linarith [h.s3 a b a d e])
  have n4 : d ≠ e := by rintro rfl; /-> e1 : Numerics.gap * (↑ne - 1) ≤ Fx d;  e2 : d = 0 ∧ ne = 0 ∨ (d = 1 ∨ d = 2) ∧ ne = 1 ∨ 3 ≤ d ∧ ne = 2;  z : ¬t a b c d d = 0  ⊢ False -/ exact z (by linarith [h.s4 a b c d d])
  have u : 2 ≤ na + nb + nc := by clear d2 e2; omega
  have v : 1 ≤ nd + ne := by clear a2 b2 c2; omega
  have w : t 2 1 0 d e = 0 := by
    obtain ⟨rfl, rfl⟩ | ⟨rfl, rfl⟩ | ⟨rfl, rfl⟩ | ⟨rfl, rfl⟩ : d = 1 ∧ e = 0 ∨ d = 2 ∧ e = 0 ∨ d = 0 ∧ e = 1 ∨ d = 0 ∧ e = 2 := by clear a2 b2 c2; omega
    --> ⊢ t 2 1 0 1 0 = 0
    all_goals linarith only [r1, r2, h.s1 1 2 0 2 0, h.s4 2 1 0 1 0, h.s4 2 1 0 2 0]
  obtain ⟨p, q, r⟩ : a < 3 ∧ b < 3 ∧ c < 3 := by clear d2 e2; omega
  apply z; clear a2 b2 c2 d2 e2
  --> ⊢ t a b c d e = 0
  interval_cases a <;> interval_cases b <;> interval_cases c <;> first | omega | linarith only [w, h.s1 2 1 0 d e, h.s2 2 1 0 d e, h.s3 2 1 0 d e, h.s2 1 2 0 d e, h.s1 2 0 1 d e]
lemma lK_s {a b c d} (ha : a < lM) (hb : b < lM) (hc : c < lM) (hd : d < lM) : lK a b c d = lK c d a b ∧ lK b a d c = lK a b c d ∧ lK (lcj a) (lcj b) (lcj c) (lcj d) = lK a b c d := by
  obtain ⟨-, -, -, -, -, -, -, -, -, -, -, -, F⟩ := f_gap H
  --> F : ∀ a < lM, (if a = 0 then -Numerics.gap else if a < 3 then 0 else Numerics.gap) ≤ Fd a ∧ Fd (lcj a) = Fd a ∧ ∀ b < lM, lh a b = lh b a ∧ lh (lcj a) (lcj b) = lh a b
  have k := Wm_s H ha hb hc hd; have p := (F a ha).2.2 c hc; have q := (F b hb).2.2 d hd
  --> k : Wm a b c d = Wm c d a b ∧ Wm b a d c = Wm a b c d ∧ Wm (lcj a) (lcj b) (lcj c) (lcj d) = Wm a b c d
  --> p : lh a c = lh c a ∧ lh (lcj a) (lcj c) = lh a c;  q : lh b d = lh d b ∧ lh (lcj b) (lcj d) = lh b d
  exact ⟨congrArg₂ _ k.1 (by simp only [p.1, q.1, @eq_comm _ d, @eq_comm _ c]), congrArg₂ _ k.2.1 (lift_sw lh e10 a b c d), congrArg₂ _ k.2.2 (by simp only [p.2, q.2, lcj_inj H ha hc, lcj_inj H hb hd])⟩
lemma S5_cj (f : T5 ℝ) : S5 lM (cjT f) = S5 lM f := by
  conv_rhs => rw [S5, ← sum_cj H]; enter [2, a]; rw [← sum_cj H]; enter [2, b]; rw [← sum_cj H]; enter [2, c]; rw [← sum_cj H]; enter [2, d]; rw [← sum_cj H]
  --> ⊢ S5 lM (cjT f) = ∑ a ∈ range lM, ∑ b ∈ range lM, ∑ c ∈ range lM, ∑ d ∈ range lM, ∑ a_1 ∈ range lM, f (lcj a) (lcj b) (lcj c) (lcj d) (lcj a_1)
  rfl
lemma dt_cj (s t) : dt lM s (cjT t) = dt lM (cjT s) t := (S5_cj H _).symm.trans (S5c fun _ a _ b _ c _ d _ e => by simp only [cjT, lcj_cj H a, lcj_cj H b, lcj_cj H c, lcj_cj H d, lcj_cj H e])
lemma sig_symm {s t : T5 ℝ} (hs : Anti s) (ht : Anti t) : dt lM (sig s) t = dt lM (sig t) s := by
  rw [sig, sig, asm_dt _ hs, asm_dt _ ht]; /-> ⊢ 3 * PL (fun s_1 x y z => mv lK (slc s s_1 x y z)) t 0 + 6 * PL (fun s_1 x y z => mv lK (slc s s_1 x y z)) t 1 + PL (fun s_1 x y z => mv lK (slc s s_1 x y z)) t 2 = 3 * PL (fun s x y z => mv lK (slc t s x y z)) s 0 + 6 * PL (fun s x y z => mv lK (slc t s x y z)) s 1 + PL (fun s x y z => mv lK (slc t s x y z)) s 2 -/ simp only [PL, mv_symm (fun _ a _ b _ c _ d => (lK_s H a b c d).1) (slc s _ _ _ _)]
lemma sig_cj (s t) : dt lM (sig (cjT s)) t = dt lM (sig s) (cjT t) := by
  have : ∀ {a b}, a < lM → b < lM → ∀ u x y z, mv lK (slc (cjT s) u x y z) a b = mv lK (slc s u (lcj x) (lcj y) (lcj z)) (lcj a) (lcj b) := fun ha hb u x y z =>
    Eq.trans (S2c fun c hc d hd => by rw [(lK_s H ha hb hc hd).2.2]; rfl) (S2_cj H _)
  rw [dt_cj H]; /-> ⊢ dt lM (sig (cjT s)) t = dt lM (cjT (sig s)) t -/ exact S5c fun _ _ _ _ _ _ _ _ _ _ => by simp only [sig, asm, cjT, *]
lemma l5_cj {a b c d e} (ha : a < lM) (hb : b < lM) (hc : c < lM) (hd : d < lM) (he : e < lM) : (l5 a b c d e + l5 (lcj a) (lcj b) (lcj c) (lcj d) (lcj e)) % 14 = 0 := by
  have := lcj_lab H ha; have := lcj_lab H hb; have := lcj_lab H hc; have := lcj_lab H hd; have := lcj_lab H he; unfold l5; /-> this✝³ : (llab a + llab (lcj a)) % 14 = 0;  this✝² : (llab b + llab (lcj b)) % 14 = 0;  this✝¹ : (llab c + llab (lcj c)) % 14 = 0;  this✝ : (llab d + llab (lcj d)) % 14 = 0;  this : (llab e + llab (lcj e)) % 14 = 0  ⊢ ((llab a + llab b + llab c + llab d + llab e) % 14 + (llab (lcj a) + llab (lcj b) + llab (lcj c) + llab (lcj d) + llab (lcj e)) % 14) % 14 = 0 -/ omega
lemma Sup.cross {s t} (hs : Sup s) (ht : Sup t) : dt lM s (cjT t) = 0 := (S5c (g := fun _ _ _ _ _ => 0) fun a ha b hb c hc d hd e he => by
  --> ⊢ s a b c d e * cjT t a b c d e = 0
  by_cases k : l5 a b c d e = 8
  --> k : l5 a b c d e = 8
  · exact mul_eq_zero_of_right _ (ht _ (lcj_lt H ha) _ (lcj_lt H hb) _ (lcj_lt H hc) _ (lcj_lt H hd) _ (lcj_lt H he) (by have := l5_cj H ha hb hc hd he; /-> this : (l5 a b c d e + l5 (lcj a) (lcj b) (lcj c) (lcj d) (lcj e)) % 14 = 0  ⊢ l5 (lcj a) (lcj b) (lcj c) (lcj d) (lcj e) ≠ 8 -/ omega))
  --> k : ¬l5 a b c d e = 8
  · exact mul_eq_zero_of_left (hs a ha b hb c hc d hd e he k) _).trans (by simp [S5])
omit H in
lemma sig_sup : Sup (sig lS.psi) := fun a _ b _ c _ d _ e _ n => by
  --> ⊢ sig lS.psi a b c d e = 0
  have : ∀ t x y z p q, llab x + llab y + llab z + llab p + llab q = llab a + llab b + llab c + llab d + llab e → mv lK (slc lS.psi t x y z) p q = 0 := fun t x y z p q h => by
      --> t x y z p q : ℕ
      --> h : llab x + llab y + llab z + llab p + llab q = llab a + llab b + llab c + llab d + llab e
      --> ⊢ mv lK (slc lS.psi t x y z) p q = 0
      unfold mv S2; refine sum_eq_zero fun u _ => sum_eq_zero fun v _ => ?_
      --> u : ℕ;  x✝¹ : u ∈ range lM;  v : ℕ;  x✝ : v ∈ range lM
      --> ⊢ (fun c d => lK p q c d * slc lS.psi t x y z c d) u v = 0
      by_cases k : lg2 p q = lg2 u v
      --> k : lg2 p q = lg2 u v
      · refine mul_eq_zero_of_right _ ?_
        --> ⊢ slc lS.psi t x y z u v = 0
        unfold lg2 at k; unfold l5 at n; unfold slc; /-> n : (llab a + llab b + llab c + llab d + llab e) % 14 ≠ 8;  k : (llab p + llab q) % 14 = (llab u + llab v) % 14  ⊢ (if t = 0 then lS.psi u v x y z else if t = 1 then lS.psi u x y v z else lS.psi x y z u v) = 0 -/ split_ifs <;> exact lS.psi0 (.inl (by simp only [lS]; omega))
      --> k : ¬lg2 p q = lg2 u v
      · refine mul_eq_zero_of_left ?_ _
        --> ⊢ lK p q u v = 0
        have l : ∀ a b, llab a ≠ llab b → lh a b = 0 := fun a b n => by rw [lh, if_neg n, if_neg fun e => n (by rw [e]), sub_zero]
        rw [lK, Wm, Numerics.Wp, if_neg k]; unfold lg2 at k
        --> k : ¬(llab p + llab q) % 14 = (llab u + llab v) % 14
        --> ⊢ (0 - if p = u ∧ q = v then Numerics.dlt else 0) + ((if q = v then lh p u / 4 else 0) + if p = u then lh q v / 4 - if q = v then e10 else 0 else 0) = 0
        by_cases i : p = u <;> by_cases j : q = v
        --> i : p = u;  j : q = v
        · subst i j; /-> x✝¹ : p ∈ range lM;  x✝ : q ∈ range lM;  k : ¬(llab p + llab q) % 14 = (llab p + llab q) % 14  ⊢ (0 - if p = p ∧ q = q then Numerics.dlt else 0) + ((if q = q then lh p p / 4 else 0) + if p = p then lh q q / 4 - if q = q then e10 else 0 else 0) = 0 -/ omega
        --> i : p = u;  j : ¬q = v
        · subst i; /-> x✝ : p ∈ range lM;  k : ¬(llab p + llab q) % 14 = (llab p + llab v) % 14  ⊢ (0 - if p = p ∧ q = v then Numerics.dlt else 0) + ((if q = v then lh p p / 4 else 0) + if p = p then … else 0) = 0 -/ simp [j, l q v (by omega)]
        --> i : ¬p = u;  j : q = v
        · subst j; /-> x✝ : q ∈ range lM;  k : ¬(llab p + llab q) % 14 = (llab u + llab q) % 14  ⊢ (0 - if p = u ∧ q = q then Numerics.dlt else 0) + ((if q = q then lh p u / 4 else 0) + if p = u then lh q q / 4 - if q = q then e10 else 0 else 0) = 0 -/ simp [i, l p u (by omega)]
        --> i : ¬p = u;  j : ¬q = v
        · simp [i, j]
  simp (disch := ring) only [sig, asm, this]; /-> ⊢ 0 - 0 + 0 + 0 - 0 + 0 - 0 + 0 - 0 + 0 = 0 -/ ring
lemma sig_am {t : T5 ℝ} (h : Anti t) : AM (sig t) := by
  have n : ∀ {x y : ℕ → ℕ → ℝ} a b, (∀ c d, x c d = -y c d) → mv lK x a b = -mv lK y a b := fun a b e => by simp [mv, S2, e]
  refine asm_am (fun s a b x y z p q hp hq => ?_) (fun s a b x y z p q => n _ _ fun c d => ?_) fun s a b x y z p q => n _ _ fun c d => ?_
  --> s : ℕ;  a : s < 3;  b : s ≠ 1;  x y z p q : ℕ;  hp : p < lM;  hq : q < lM
  --> ⊢ mv lK (slc t s x y z) q p = -mv lK (slc t s x y z) p q
  · rw [← n (x := fun c d => slc t s x y z d c) p q fun c d => by simp only [slc, b, if_false]; split_ifs; /-> c d : ℕ;  h✝ : s = 0  ⊢ t d c x y z = -t c d x y z -/ exacts [h.s1 .., h.s4 ..]]
    --> ⊢ mv lK (slc t s x y z) q p = mv lK (fun c d => slc t s x y z d c) p q
    exact (S2w _).trans (S2c fun c hc d hd => by rw [(lK_s H hp hq hc hd).2.1])
  --> s : ℕ;  a : s < 3;  b : s ≠ 0;  x y z p q c d : ℕ  ⊢ slc t s y x z c d = -slc t s x y z c d
  · simp only [slc, b, if_false]; split_ifs; /-> h✝ : s = 1  ⊢ t c y x d z = -t c x y d z -/ exacts [h.s2 .., h.s1 ..]
  --> s : ℕ;  a : s < 3;  b : s ≠ 1;  x y z p q c d : ℕ  ⊢ slc t s x z y c d = -slc t s x y z c d
  · simp only [slc, b, if_false]; split_ifs; /-> h✝ : s = 0  ⊢ t c d x z y = -t c d x y z -/ exacts [h.s4 .., h.s2 ..]
lemma dot_eq {t x y z a b} (ht : t < 3) (hx : x < lM) (hy : y < lM) (hz : z < lM) (ha : a < lM) (hb : b < lM) (o : (t = 0 ∨ y < x) ∧ (t = 1 ∨ z < y)) (o' : t = 1 ∨ b < a) :
    Numerics.dot t x y z a b = mv lK (slc lS.psi t x y z) a b ∨ lg2 a b ≠ Numerics.lg3 x y z := or_iff_not_imp_right.2 fun g => by
  --> ⊢ Numerics.dot t x y z a b = mv lK (slc lS.psi t x y z) a b
  rw [not_not] at g
  --> g : lg2 a b = Numerics.lg3 x y z
  have t2 : t % 2 < 2 := by omega
  obtain ⟨p0, p1, p2, -⟩ := (f_le1 H _ t2 a ha b hb).resolve_left (by omega)
  --> p0 : Numerics.lpos (t % 2) a b < Numerics.lnp (t % 2) (lg2 a b)
  --> p1 : Numerics.lpa (t % 2) (lg2 a b) (Numerics.lpos (t % 2) a b) = a
  --> p2 : Numerics.lpb (t % 2) (lg2 a b) (Numerics.lpos (t % 2) a b) = b
  rw [g] at p0 p1 p2
  --> p0 : Numerics.lpos (t % 2) a b < Numerics.lnp (t % 2) (Numerics.lg3 x y z)
  --> p1 : Numerics.lpa (t % 2) (Numerics.lg3 x y z) (Numerics.lpos (t % 2) a b) = a
  --> p2 : Numerics.lpb (t % 2) (Numerics.lg3 x y z) (Numerics.lpos (t % 2) a b) = b
  have d : ∀ n p q, (if n = 0 then 0 else Numerics.dt n p q) = ∑ j ∈ range n, ((Numerics.mac (Numerics.Kf (p + j)) (Numerics.Xf (q + j)) : ℝ) / 562949953421312 - 8) := fun n p q => by
    --> n p q : ℕ
    --> ⊢ (if n = 0 then 0 else Numerics.dt n p q) = ∑ j ∈ range n, (↑(Numerics.mac (Numerics.Kf (p + j)) (Numerics.Xf (q + j))) / 562949953421312 - 8)
    split_ifs with c <;> simp [c, Numerics.dt, sum_div, mul_comm]
  rw [Numerics.dot, d]; refine Eq.trans (rc fun j hj => ?_) ((lS_ok H).slice ht x y z (lK a b)).symm
  --> j : ℕ;  hj : j < Numerics.llen (t % 2) x y z
  --> ⊢ ↑(Numerics.mac (Numerics.Kf (((t % 2 * 14 + Numerics.lg3 x y z) * Numerics.lN + Numerics.lpos (t % 2) a b) * Numerics.lN + j)) (Numerics.Xf (Numerics.xp t x y z + j))) / 562949953421312 - 8 = (fun a_1 b_1 => (lK a b a_1 b_1 - if t % 2 = 0 then lK a b b_1 a_1 else 0) * slc lS.psi t x y z a_1 b_1) (lS.pa (t % 2) (lS.g3 x y z) j) (lS.pb (t % 2) (lS.g3 x y z) j)
  obtain ⟨k1, k2⟩ := f_Kf H _ t2 _ (lS.g3_lt x y z) _ p0 j (hj.trans_le ((lS_ok H).len_le t2 x y z))
  --> k1 : Numerics.Kf (((t % 2 * 14 + lS.g3 x y z) * Numerics.lN + Numerics.lpos (t % 2) a b) * Numerics.lN + j) ≤ 2147483648
  --> k2 : ↑(Numerics.Kf (((t % 2 * 14 + lS.g3 x y z) * Numerics.lN + Numerics.lpos (t % 2) a b) * Numerics.lN + j)) = (Numerics.lKt (t % 2) (lS.g3 x y z) (Numerics.lpos (t % 2) a b) j + 8) * 134217728
  obtain ⟨x1, x2⟩ := (f_Xf H x hx y hy z hz t ht).resolve_left (not_not.2 o) j hj
  --> x1 : Numerics.Xf (Numerics.xp t x y z + j) ≤ 4194304
  --> x2 : ↑(Numerics.Xf (Numerics.xp t x y z + j)) = (Numerics.lsl t x y z (Numerics.lpa (t % 2) (Numerics.lg3 x y z) j) (Numerics.lpb (t % 2) (Numerics.lg3 x y z) j) + 1) * 2097152
  have m : ∀ {k x : ℕ} {K X : ℝ}, k ≤ 2147483648 → (k:ℝ) = (K + 8) * 134217728 → x ≤ 4194304 → (x:ℝ) = (X + 1) * 2097152 → (Numerics.mac k x : ℝ) / 562949953421312 - 8 = K * X := fun a b c d => by
    --> ha : a✝ < lM;  hb : b✝ < lM;  o' : t = 1 ∨ b✝ < a✝;  g : lg2 a✝ b✝ = Numerics.lg3 x y z
    --> p0 : Numerics.lpos (t % 2) a✝ b✝ < Numerics.lnp (t % 2) (Numerics.lg3 x y z)
    --> p1 : Numerics.lpa (t % 2) (Numerics.lg3 x y z) (Numerics.lpos (t % 2) a✝ b✝) = a✝
    --> p2 : Numerics.lpb (t % 2) (Numerics.lg3 x y z) (Numerics.lpos (t % 2) a✝ b✝) = b✝
    --> k1 : Numerics.Kf ((… + Numerics.lpos (t % 2) a✝ b✝) * Numerics.lN + j) ≤ 2147483648
    --> k2 : ↑(Numerics.Kf ((… + Numerics.lpos (t % 2) a✝ b✝) * Numerics.lN + j)) = (Numerics.lKt (t % 2) (lS.g3 x y z) (Numerics.lpos (t % 2) a✝ b✝) j + 8) * 134217728
    --> K✝ X✝ : ℝ;  a : k✝ ≤ 2147483648;  b : ↑k✝ = (K✝ + 8) * 134217728;  c : x✝ ≤ 4194304
    --> d : ↑x✝ = (X✝ + 1) * 2097152  ⊢ ↑(Numerics.mac k✝ x✝) / 562949953421312 - 8 = K✝ * X✝
    rw [Numerics.mac]; push_cast [Nat.cast_sub a, Nat.cast_sub c]; rw [b, d]; /-> ⊢ ((K✝ + 8) * 134217728 * ((X✝ + 1) * 2097152) + (2147483648 - (K✝ + 8) * 134217728) * (4194304 - (X✝ + 1) * 2097152)) / 562949953421312 - 8 = K✝ * X✝ -/ ring
  refine (m k1 k2 x1 x2).trans ?_
  --> ⊢ Numerics.lKt (t % 2) (lS.g3 x y z) (Numerics.lpos (t % 2) a b) j * Numerics.lsl t x y z (Numerics.lpa (t % 2) (Numerics.lg3 x y z) j) (Numerics.lpb (t % 2) (Numerics.lg3 x y z) j) = …
  change Numerics.lKt _ (Numerics.lg3 x y z) _ _ * _ = _
  --> ⊢ Numerics.lKt (t % 2) (Numerics.lg3 x y z) (Numerics.lpos (t % 2) a b) j * … = …
  rw [Numerics.lKt, p1, p2]; /-> ⊢ (lK a b … … - if t % 2 = 0 then lK a b (Numerics.lpb (t % 2) (Numerics.lg3 x y z) j) (Numerics.lpa (t % 2) (Numerics.lg3 x y z) j) else 0) * Numerics.lsl t x y z (Numerics.lpa (t % 2) (Numerics.lg3 x y z) j) (Numerics.lpb (t % 2) (Numerics.lg3 x y z) j) = … -/ rfl
omit H in
def iv (a b c d e : ℕ) : ℝ := if 0 < den a b c d e then 1 / den a b c d e else 0
lemma total_le {B : T5 ℝ} (am : AM B) (su : Sup B) (e : B = Numerics.ba 0 ∨ B = cjT (Numerics.ba 1)) :
    12 * Numerics.total ≤ S5 lM fun a b c d e => Numerics.gain (lS.psi a b c d e) (sig lS.psi a b c d e) (iv a b c d e) (B a b c d e) := by
  have an : Anti lS.psi := psiG_anti _
  have as := sig_am H an
  --> as : AM (sig lS.psi)
  have gn : ∀ p r v b, Numerics.gain (-p) (-r) v (-b) = Numerics.gain p r v b := fun _ _ _ _ => by unfold Numerics.gain Numerics.sqr; /-> x✝³ x✝² x✝¹ x✝ : ℝ  ⊢ -x✝³ * (-x✝² + 2 * -x✝) - x✝¹ * ((-x✝² + -x✝) * (-x✝² + -x✝)) = x✝³ * (x✝² + 2 * x✝) - x✝¹ * ((x✝² + x✝) * (x✝² + x✝)) -/ ring
  have g0 : ∀ {p r b : ℝ} v, p = -p → r = -r → b = -b → Numerics.gain p r v b = 0 := fun v a b c => by
    --> p✝ r✝ b✝ v : ℝ;  a : p✝ = -p✝;  b : r✝ = -r✝;  c : b✝ = -b✝  ⊢ Numerics.gain p✝ r✝ v b✝ = 0
    rw [CharZero.eq_neg_self_iff] at a b c; /-> a : p✝ = 0;  b : r✝ = 0;  c : b✝ = 0 -/ simp [Numerics.gain, Numerics.sqr, a, b, c]
  rw [sort5]; swap
  · intro a b c d e ha hb hc hd he
    --> a b c d e : ℕ;  ha : a < lM;  hb : b < lM;  hc : c < lM;  hd : d < lM;  he : e < lM  ⊢ (long)
    refine ⟨?_, ?_, ?_, g0 _ (an.s1 ..) (as.s1 ha ha hc hd he) (am.s1 ha ha hc hd he), g0 _ (an.s4 ..) (as.s4 ha hb hc hd hd) (am.s4 ha hb hc hd hd)⟩
    --> ⊢ Numerics.gain (lS.psi b a c d e) (sig lS.psi b a c d e) (iv b a c d e) (B b a c d e) = …
    · rw [an.s1, as.s1 ha hb hc hd he, am.s1 ha hb hc hd he, gn, iv, show den b a c d e = den a b c d e by unfold den; ring]; /-> ⊢ Numerics.gain (lS.psi a b c d e) (sig lS.psi a b c d e) (if 0 < den a b c d e then 1 / den a b c d e else 0) (B a b c d e) = … -/ rfl
    --> ⊢ Numerics.gain (lS.psi a c b d e) (sig lS.psi a c b d e) (iv a c b d e) (B a c b d e) = …
    · rw [an.s2, as.s2 ha hb hc hd he, am.s2 ha hb hc hd he, gn, iv, show den a c b d e = den a b c d e by unfold den; ring]; rfl
    --> ⊢ Numerics.gain (lS.psi a b c e d) (sig lS.psi a b c e d) (iv a b c e d) (B a b c e d) = …
    · rw [an.s4, as.s4 ha hb hc hd he, am.s4 ha hb hc hd he, gn, iv, show den a b c e d = den a b c d e by unfold den; ring]; rfl
  --> ⊢ 12 * Numerics.total ≤ 12 * S3 lM fun a b c => if b < a ∧ c < b then S2 lM fun d e => if e < d then … else 0 else 0
  refine mul_le_mul_of_nonneg_left (rl fun a ha => rl fun b hb => rl fun c hc => ?_) (by norm_num)
  --> a : ℕ;  ha : a < lM;  b : ℕ;  hb : b < lM;  c : ℕ;  hc : c < lM
  --> ⊢ (if b < a ∧ c < b then ∑ i ∈ range (Numerics.lnp 0 (Numerics.lg3 a b c)), Numerics.det a b c (Numerics.lpa 0 (Numerics.lg3 a b c) i) (Numerics.lpb 0 (Numerics.lg3 a b c) i) else 0) ≤ (fun a b c => …) a b c
  dsimp only; split_ifs with o; swap; /-> o : ¬(b < a ∧ c < b)  ⊢ 0 ≤ 0 -/ rfl
  --> o : b < a ∧ c < b
  --> ⊢ ∑ i ∈ range (Numerics.lnp 0 (Numerics.lg3 a b c)), Numerics.det a b c (Numerics.lpa 0 (Numerics.lg3 a b c) i) (Numerics.lpb 0 (Numerics.lg3 a b c) i) ≤ S2 lM fun d e => if e < d then Numerics.gain (lS.psi a b c d e) (sig lS.psi a b c d e) (iv a b c d e) (B a b c d e) else 0
  have P := (lS_ok H).pre two_pos (lS.g3_lt a b c) le_rfl (fun d e => Numerics.gain (lS.psi a b c d e) (sig lS.psi a b c d e) (iv a b c d e) (B a b c d e)) fun d hd e he _ n => ⟨by_contra fun k => n (by
    --> d : ℕ;  hd : d < lS.M;  e : ℕ;  he : e < lS.M;  x✝ : 0 = 1 ∨ e < d
    --> n : Numerics.gain (lS.psi a b c d e) (sig lS.psi a b c d e) (iv a b c d e) (B a b c d e) ≠ 0
    --> k : ¬lS.g2 d e = lS.g3 a b c
    --> ⊢ Numerics.gain (lS.psi a b c d e) (sig lS.psi a b c d e) (iv a b c d e) (B a b c d e) = 0
    have l : l5 a b c d e ≠ 8 := by simp only [Sp.g2, Sp.g3, lS] at k; unfold l5; /-> k : ¬(llab d + llab e) % 14 = (8 + 13 * (llab a + llab b + llab c)) % 14  ⊢ (llab a + llab b + llab c + llab d + llab e) % 14 ≠ 8 -/ omega
    simp [Numerics.gain, Numerics.sqr, su a ha b hb c hc d hd e he l, sig_sup a ha b hb c hc d hd e he l]), id⟩
  simp only [zero_ne_one, false_or] at P
  refine le_trans (rl fun i hi => ?_) P.ge
  --> i : ℕ;  hi : i < Numerics.lnp 0 (Numerics.lg3 a b c)
  --> ⊢ … ≤ Numerics.gain (lS.psi a b c (lS.pa 0 (lS.g3 a b c) i) (lS.pb 0 (lS.g3 a b c) i)) (sig lS.psi a b c (lS.pa 0 (lS.g3 a b c) i) (lS.pb 0 (lS.g3 a b c) i)) (iv a b c (lS.pa 0 (lS.g3 a b c) i) (lS.pb 0 (lS.g3 a b c) i)) (B a b c (lS.pa 0 (lS.g3 a b c) i) (lS.pb 0 (lS.g3 a b c) i))
  obtain ⟨hd, he, o', g, -⟩ := f_le2 H 0 two_pos (Numerics.lg3 a b c) (lS.g3_lt a b c) i hi
  --> hd : Numerics.lpa 0 (Numerics.lg3 a b c) i < lM;  he : Numerics.lpb 0 (Numerics.lg3 a b c) i < lM
  --> o' : 0 = 1 ∨ Numerics.lpb 0 (Numerics.lg3 a b c) i < Numerics.lpa 0 (Numerics.lg3 a b c) i
  --> g : lg2 (Numerics.lpa 0 (Numerics.lg3 a b c) i) (Numerics.lpb 0 (Numerics.lg3 a b c) i) = Numerics.lg3 a b c
  simp only [show lS.pa 0 (lS.g3 a b c) i = Numerics.lpa 0 (Numerics.lg3 a b c) i from rfl, show lS.pb 0 (lS.g3 a b c) i = Numerics.lpb 0 (Numerics.lg3 a b c) i from rfl]
  --> ⊢ … ≤ Numerics.gain (lS.psi a b c (Numerics.lpa 0 (Numerics.lg3 a b c) i) (Numerics.lpb 0 (Numerics.lg3 a b c) i)) (sig lS.psi a b c (Numerics.lpa 0 (Numerics.lg3 a b c) i) (Numerics.lpb 0 (Numerics.lg3 a b c) i)) (iv a b c (Numerics.lpa 0 (Numerics.lg3 a b c) i) (Numerics.lpb 0 (Numerics.lg3 a b c) i)) (B a b c (Numerics.lpa 0 (Numerics.lg3 a b c) i) (Numerics.lpb 0 (Numerics.lg3 a b c) i))
  generalize Numerics.lpa 0 (Numerics.lg3 a b c) i = d at *; generalize Numerics.lpb 0 (Numerics.lg3 a b c) i = f at *
  --> d : ℕ;  hd : d < lM;  f : ℕ;  he : f < lM;  o' : 0 = 1 ∨ f < d;  g : lg2 d f = Numerics.lg3 a b c
  --> ⊢ Numerics.det a b c d f ≤ Numerics.gain (lS.psi a b c d f) (sig lS.psi a b c d f) (iv a b c d f) (B a b c d f)
  have r : lS.psi a b c d f = Numerics.lraw a b c d f := by
    have : ∀ a b c d e, ¬(b < a ∧ c < b ∧ e < d) → lS.raw a b c d e = 0 := fun _ _ _ _ _ h => if_neg (by omega)
    simp (disch := omega) only [Sp.psi, psiG, this, sub_zero, add_zero]; /-> ⊢ lS.raw a b c d f = Numerics.lraw a b c d f -/ rfl
  have D : ∀ t x y z p q, t < 3 ∧ x < lM ∧ y < lM ∧ z < lM ∧ p < lM ∧ q < lM ∧ ((t = 0 ∨ y < x) ∧ (t = 1 ∨ z < y)) ∧ (t = 1 ∨ q < p) ∧ llab x + llab y + llab z + llab p + llab q = llab a + llab b + llab c + llab d + llab f →
      Numerics.dot t x y z p q = mv lK (slc lS.psi t x y z) p q := fun t x y z p q ⟨h1, h2, h3, h4, h5, h6, h7, h8, h9⟩ =>
    (dot_eq H h1 h2 h3 h4 h5 h6 h7 h8).resolve_right (by unfold lg2 Numerics.lg3 at g ⊢; omega)
  clear P
  have m : ∀ p r v : ℝ, (if Numerics.act a + Numerics.act b + Numerics.act c + Numerics.act d + Numerics.act f < 3 ∧ Numerics.acj a + Numerics.acj b + Numerics.acj c + Numerics.acj d + Numerics.acj f < 3 then p * r - v * Numerics.sqr r
      else min (Numerics.gain p r v (Numerics.ba 0 a b c d f)) (Numerics.gain p r v (Numerics.ba 1 (lcj a) (lcj b) (lcj c) (lcj d) (lcj f)))) =
      min (Numerics.gain p r v (Numerics.ba 0 a b c d f)) (Numerics.gain p r v (Numerics.ba 1 (lcj a) (lcj b) (lcj c) (lcj d) (lcj f))) := fun p r v => ite_eq_right_iff.2 fun ⟨x, y⟩ => by
    --> p r v : ℝ
    --> x✝ : Numerics.act a + Numerics.act b + Numerics.act c + Numerics.act d + Numerics.act f < 3 ∧ Numerics.acj a + Numerics.acj b + Numerics.acj c + Numerics.acj d + Numerics.acj f < 3
    --> x : Numerics.act a + Numerics.act b + Numerics.act c + Numerics.act d + Numerics.act f < 3
    --> y : Numerics.acj a + Numerics.acj b + Numerics.acj c + Numerics.acj d + Numerics.acj f < 3
    --> ⊢ p * r - v * Numerics.sqr r = min (Numerics.gain p r v (Numerics.ba 0 a b c d f)) (Numerics.gain p r v (Numerics.ba 1 (lcj a) (lcj b) (lcj c) (lcj d) (lcj f)))
    unfold Numerics.acj at y
    --> y : Numerics.act (lcj a) + Numerics.act (lcj b) + Numerics.act (lcj c) + Numerics.act (lcj d) + Numerics.act (lcj f) < 3
    rw [Numerics.ba, Numerics.ba, if_pos x, if_pos y, min_self]; /-> ⊢ p * r - v * Numerics.sqr r = Numerics.gain p r v 0 -/ simp [Numerics.gain]
  simp only [Numerics.det, m]
  simp (disch := omega) only [D, r]
  rcases e with rfl | rfl; /-> am : AM (Numerics.ba 0);  su : Sup (Numerics.ba 0)  ⊢ (long) -/ exacts [min_le_left _ _, min_le_right _ _]
lemma temple {N} (hN : lM ≤ N) {t : T5 ℝ} (h : Anti t) (a0 : AM (Numerics.ba 0)) (a1 : AM (cjT (Numerics.ba 1))) (s0 : Sup (Numerics.ba 0)) (s1 : Sup (cjT (Numerics.ba 1))) :
    0 ≤ QN N t + (2 * t 2 1 0 1 0 * dt lM (Numerics.ba 0) t - t 2 1 0 1 0 ^ 2 * Numerics.Aq 0) + (2 * t 1 2 0 2 0 * dt lM (Numerics.ba 1) t - t 1 2 0 2 0 ^ 2 * Numerics.Aq 1) := by
  obtain ⟨m3, -, -, -, -, l0, l1, l2, j0, j1, j2, p1, F⟩ := f_gap H
  --> m3 : 3 ≤ lM;  l0 : llab 0 = 0;  l1 : llab 1 = 8;  l2 : llab 2 = 6;  j0 : lcj 0 = 0;  j1 : lcj 1 = 2
  --> j2 : lcj 2 = 1;  p1 : Numerics.lpsi 2 1 0 1 0 = 1
  --> F : ∀ a < lM, (if a = 0 then -Numerics.gap else if a < 3 then 0 else Numerics.gap) ≤ Fd a ∧ Fd (lcj a) = Fd a ∧ ∀ b < lM, lh a b = lh b a ∧ lh (lcj a) (lcj b) = lh a b
  have an : Anti lS.psi := psiG_anti _
  have sp : Sup lS.psi := fun _ _ _ _ _ _ _ _ _ _ n => lS.psi0 (.inl n)
  have p2 : lS.psi 1 2 0 2 0 = 0 := lS.psi0 (.inl (by simp [lS, l0, l1, l2]))
  replace p1 : lS.psi 2 1 0 1 0 = 1 := p1
  have Q : 0 ≤ QN N fun a b c d e => if a < lM ∧ b < lM ∧ c < lM ∧ d < lM ∧ e < lM then 0 else t a b c d e := by
    have a : Anti fun a b c d e => if a < lM ∧ b < lM ∧ c < lM ∧ d < lM ∧ e < lM then 0 else t a b c d e := by
      constructor <;> intro a b c d e <;> rw [apply_ite Neg.neg] <;> refine if_congr (by omega) neg_zero.symm ?_
      --> a b c d e : ℕ  ⊢ t b a c d e = -t a b c d e
      exacts [h.s1 .., h.s2 .., h.s4 ..]
    refine le_trans (le_of_eq_of_le (by simp [S5]) (S5l (f := fun _ _ _ _ _ => 0) fun x _ y _ z _ u _ v _ => ?_)) (crudeN H hN a)
    --> x : ℕ;  x✝⁴ : x < N;  y : ℕ;  x✝³ : y < N;  z : ℕ;  x✝² : z < N;  u : ℕ;  x✝¹ : u < N;  v : ℕ
    --> x✝ : v < N
    --> ⊢ 0 ≤ (c0 + (Fx x + Fx y + Fx z + Fx u + Fx v)) * (if x < lM ∧ y < lM ∧ z < lM ∧ u < lM ∧ v < lM then 0 else t x y z u v) ^ 2
    rcases den_pos H a (if_pos (by omega)) (if_pos (by omega)) x y z u v with k | k
    --> k : 0 < c0 + (Fx x + Fx y + Fx z + Fx u + Fx v)
    · positivity
    --> k : (if x < lM ∧ y < lM ∧ z < lM ∧ u < lM ∧ v < lM then 0 else t x y z u v) = 0
    · rw [k]; /-> ⊢ 0 ≤ (c0 + (Fx x + Fx y + Fx z + Fx u + Fx v)) * 0 ^ 2 -/ simp
  rw [QN_split hN, QN_eq h]
  --> ⊢ 0 ≤ (dt lM (sig t) t + QN N fun a b c d e => if a < lM ∧ b < lM ∧ c < lM ∧ d < lM ∧ e < lM then 0 else t a b c d e) + … + …
  obtain ⟨α, hα⟩ : ∃ α, t 2 1 0 1 0 = α := ⟨_, rfl⟩
  obtain ⟨β, hβ⟩ : ∃ α, t 1 2 0 2 0 = α := ⟨_, rfl⟩
  obtain ⟨δ, et, ad, r1, r2⟩ : ∃ δ : T5 ℝ, t = δ + α • lS.psi + β • cjT lS.psi ∧ Anti δ ∧ δ 2 1 0 1 0 = 0 ∧ δ 1 2 0 2 0 = 0 := by
    refine ⟨t - α • lS.psi - β • cjT lS.psi, by abel, ?_, by simp [cjT, j0, j1, j2, p1, p2, hα], by simp [cjT, j0, j1, j2, p1, p2, hβ]⟩
    --> ⊢ Anti (t - α • lS.psi - β • cjT lS.psi)
    constructor <;> intro a b c d e <;> simp only [Pi.sub_apply, Pi.smul_apply, smul_eq_mul]
    --> a b c d e : ℕ
    --> ⊢ t b a c d e - α * lS.psi b a c d e - β * cjT lS.psi b a c d e = -(t a b c d e - α * lS.psi a b c d e - β * cjT lS.psi a b c d e)
    · rw [h.s1, an.s1, an.cj.s1]; /-> ⊢ -t a b c d e - α * -lS.psi a b c d e - β * -cjT lS.psi a b c d e = … -/ ring
    --> a b c d e : ℕ
    --> ⊢ t a c b d e - α * lS.psi a c b d e - β * cjT lS.psi a c b d e = -(t a b c d e - α * lS.psi a b c d e - β * cjT lS.psi a b c d e)
    · rw [h.s2, an.s2, an.cj.s2]; ring
    --> a b c d e : ℕ
    --> ⊢ t a b c e d - α * lS.psi a b c e d - β * cjT lS.psi a b c e d = -(t a b c d e - α * lS.psi a b c d e - β * cjT lS.psi a b c d e)
    · rw [h.s4, an.s4, an.cj.s4]; ring
  let D := fun δ : T5 ℝ => S5 lM fun a b c d e => if l5 a b c d e = 8 then den a b c d e * δ a b c d e ^ 2 else 0
  have dp : ∀ {δ : T5 ℝ}, Anti δ → δ 2 1 0 1 0 = 0 → δ 1 2 0 2 0 = 0 → ∀ {a b c d e}, a < lM → b < lM → c < lM → d < lM → e < lM → 0 < den a b c d e ∨ δ a b c d e = 0 :=
    fun x y z a b c d e ha hb hc hd he => by simpa only [Fx, ha, hb, hc, hd, he, if_true, den] using den_pos H x y z a b c d e
  have C : D δ + D (cjT δ) ≤ dt lM (sig δ) δ := by
    rw [← QN_eq ad]; refine le_trans ?_ (crudeN H le_rfl ad)
    --> ⊢ D δ + D (cjT δ) ≤ S5 lM fun a b c d e => (c0 + (Fx a + Fx b + Fx c + Fx d + Fx e)) * δ a b c d e ^ 2
    rw [show D (cjT δ) = _ from (S5_cj H _).symm]; simp only [D, S5, ← sum_add_distrib]; refine S5l fun a ha b hb c hc d hd e he => ?_
    --> a : ℕ;  ha : a < lM;  b : ℕ;  hb : b < lM;  c : ℕ;  hc : c < lM;  d : ℕ;  hd : d < lM;  e : ℕ
    --> he : e < lM
    --> ⊢ (if l5 a b c d e = 8 then den a b c d e * δ a b c d e ^ 2 else 0) + cjT (fun a b c d e => if l5 a b c d e = 8 then den a b c d e * cjT δ a b c d e ^ 2 else 0) a b c d e ≤ …
    have := l5_cj H ha hb hc hd he
    --> this : (l5 a b c d e + l5 (lcj a) (lcj b) (lcj c) (lcj d) (lcj e)) % 14 = 0
    have z : 0 ≤ den a b c d e * δ a b c d e ^ 2 := by rcases dp ad r1 r2 ha hb hc hd he with k | k; positivity; /-> k : δ a b c d e = 0 -/ simp [k]
    simp only [cjT, lcj_cj H ha, lcj_cj H hb, lcj_cj H hc, lcj_cj H hd, lcj_cj H he, den, (F a ha).2.1, (F b hb).2.1, (F c hc).2.1, (F d hd).2.1, (F e he).2.1, Fx, ha, hb, hc, hd, he, if_true] at z ⊢
    --> z : 0 ≤ (c0 + (Fd a + Fd b + Fd c + Fd d + Fd e)) * δ a b c d e ^ 2
    --> ⊢ ((if l5 a b c d e = 8 then (c0 + (Fd a + Fd b + Fd c + Fd d + Fd e)) * δ a b c d e ^ 2 else 0) + if l5 (lcj a) (lcj b) (lcj c) (lcj d) (lcj e) = 8 then (c0 + (Fd a + Fd b + Fd c + Fd d + Fd e)) * δ a b c d e ^ 2 else 0) ≤ (c0 + (Fd a + Fd b + Fd c + Fd d + Fd e)) * δ a b c d e ^ 2
    split_ifs <;> first | omega | linarith only [z]
  have S : ∀ {δ B : T5 ℝ} (α A : ℝ), Anti δ → δ 2 1 0 1 0 = 0 → δ 1 2 0 2 0 = 0 → AM B → Sup B → B = Numerics.ba 0 ∨ B = cjT (Numerics.ba 1) → A ≤ 12 * Numerics.total →
      α ^ 2 * A ≤ D δ + 2 * α * (dt lM (sig lS.psi) δ + dt lM B δ) + α ^ 2 * (dt lM (sig lS.psi) lS.psi + 2 * dt lM B lS.psi) := fun {δ B} α A x y z am su e le => by
    --> hα : t 2 1 0 1 0 = α✝;  et : t = δ✝ + α✝ • lS.psi + β • cjT lS.psi;  ad : Anti δ✝
    --> r1 : δ✝ 2 1 0 1 0 = 0;  r2 : δ✝ 1 2 0 2 0 = 0;  C : D δ✝ + D (cjT δ✝) ≤ dt lM (sig δ✝) δ✝;  B : T5 ℝ
    --> A : ℝ;  x : Anti δ;  y : δ 2 1 0 1 0 = 0;  z : δ 1 2 0 2 0 = 0;  am : AM B;  su : Sup B
    --> e : B = Numerics.ba 0 ∨ B = cjT (Numerics.ba 1);  le : A ≤ 12 * Numerics.total
    --> ⊢ α ^ 2 * A ≤ D δ + 2 * α * (dt lM (sig lS.psi) δ + dt lM B δ) + α ^ 2 * (dt lM (sig lS.psi) lS.psi + 2 * dt lM B lS.psi)
    refine (mul_le_mul_of_nonneg_left (le.trans (total_le H am su e)) (sq_nonneg α)).trans ?_
    --> ⊢ (α ^ 2 * S5 lM fun a b c d e => Numerics.gain (lS.psi a b c d e) (sig lS.psi a b c d e) (iv a b c d e) (B a b c d e)) ≤ …
    simp only [D, dt, S5, mul_sum, ← sum_add_distrib]; refine S5l fun a ha b hb c hc d hd e he => ?_
    --> a : ℕ;  ha : a < lM;  b : ℕ;  hb : b < lM;  c : ℕ;  hc : c < lM;  d : ℕ;  hd : d < lM;  e : ℕ
    --> he : e < lM
    --> ⊢ α ^ 2 * … ≤ (if l5 a b c d e = 8 then den a b c d e * δ a b c d e ^ 2 else 0) + 2 * α * (sig lS.psi a b c d e * δ a b c d e + B a b c d e * δ a b c d e) + α ^ 2 * (sig lS.psi a b c d e * lS.psi a b c d e + 2 * (B a b c d e * lS.psi a b c d e))
    unfold Numerics.gain Numerics.sqr iv
    --> ⊢ α ^ 2 * (lS.psi a b c d e * (sig lS.psi a b c d e + 2 * B a b c d e) - (if 0 < den a b c d e then 1 / den a b c d e else 0) * ((sig lS.psi a b c d e + B a b c d e) * (sig lS.psi a b c d e + B a b c d e))) ≤ …
    by_cases k : l5 a b c d e = 8; swap
    --> k : ¬l5 a b c d e = 8
    · simp [k, su a ha b hb c hc d hd e he k, sig_sup a ha b hb c hc d hd e he k]
    --> k : l5 a b c d e = 8
    have p := dp x y z ha hb hc hd he
    --> p : 0 < den a b c d e ∨ δ a b c d e = 0
    rw [if_pos k]; generalize den a b c d e = u at p; generalize δ a b c d e = w at p; generalize sig lS.psi a b c d e = r; generalize B a b c d e = v
    --> u w : ℝ;  p : 0 < u ∨ w = 0;  r v : ℝ
    --> ⊢ α ^ 2 * (lS.psi a b c d e * (r + 2 * v) - (if 0 < u then 1 / u else 0) * ((r + v) * (r + v))) ≤ u * w ^ 2 + 2 * α * (r * w + v * w) + α ^ 2 * (r * lS.psi a b c d e + 2 * (v * lS.psi a b c d e))
    split_ifs with q
    --> q : 0 < u  ⊢ α ^ 2 * (lS.psi a b c d e * (r + 2 * v) - 1 / u * ((r + v) * (r + v))) ≤ …
    · have : 0 ≤ (u * w + α * (r + v)) ^ 2 / u := by positivity
      rw [← sub_nonneg]; refine this.trans_eq ?_; field_simp; /-> ⊢ (u * w + α * (r + v)) ^ 2 = u * (w * (u * w + α * (r + v) * 2) + α ^ 2 * lS.psi a b c d e * (r + v * 2)) - α ^ 2 * (u * lS.psi a b c d e * (r + v * 2) - (r + v) ^ 2) -/ ring
    --> q : ¬0 < u  ⊢ α ^ 2 * (lS.psi a b c d e * (r + 2 * v) - 0 * ((r + v) * (r + v))) ≤ …
    · rw [p.resolve_left q]; apply le_of_eq; /-> ⊢ … = u * 0 ^ 2 + 2 * α * (r * 0 + v * 0) + … -/ ring
  have R := sub_nonneg.1 (f_res H)
  --> R : max (Numerics.Aq 0) (Numerics.Aq 1) ≤ 12 * Numerics.total
  have S0 := S α _ ad r1 r2 a0 s0 (.inl rfl) (le_of_max_le_left R)
  --> S0 : α ^ 2 * Numerics.Aq 0 ≤ D δ + 2 * α * (dt lM (sig lS.psi) δ + dt lM (Numerics.ba 0) δ) + α ^ 2 * (dt lM (sig lS.psi) lS.psi + 2 * dt lM (Numerics.ba 0) lS.psi)
  have S1 := S β _ ad.cj (by simp only [cjT, j0, j1, j2, r2]) (by simp only [cjT, j0, j1, j2, r1]) a1 s1 (.inr rfl) (le_of_max_le_right R)
  --> S1 : β ^ 2 * Numerics.Aq 1 ≤ D (cjT δ) + 2 * β * (dt lM (sig lS.psi) (cjT δ) + dt lM (cjT (Numerics.ba 1)) (cjT δ)) + β ^ 2 * (dt lM (sig lS.psi) lS.psi + 2 * dt lM (cjT (Numerics.ba 1)) lS.psi)
  have cc : ∀ s t, dt lM s (cjT (cjT t)) = dt lM s t := fun s t => S5c fun _ a _ b _ c _ d _ e => by simp only [cjT, lcj_cj H a, lcj_cj H b, lcj_cj H c, lcj_cj H d, lcj_cj H e]
  have E : ∀ s, dt lM s t = dt lM s δ + α * dt lM s lS.psi + β * dt lM s (cjT lS.psi) := fun s => by rw [et, dt_add', dt_add', dt_smul', dt_smul']
  have x1 := s1.cross H sp
  --> x1 : dt lM (cjT (Numerics.ba 1)) (cjT lS.psi) = 0
  rw [← dt_cj H, cc] at x1; rw [← dt_cj H, ← dt_cj H, cc] at S1
  --> S1 : β ^ 2 * Numerics.Aq 1 ≤ D (cjT δ) + 2 * β * (dt lM (sig lS.psi) (cjT δ) + dt lM (Numerics.ba 1) δ) + β ^ 2 * (dt lM (sig lS.psi) lS.psi + 2 * dt lM (Numerics.ba 1) (cjT lS.psi))
  --> x1 : dt lM (Numerics.ba 1) lS.psi = 0
  rw [hα, hβ, E (sig t), sig_symm H h ad, sig_symm H h an, sig_symm H h an.cj]
  --> ⊢ 0 ≤ (dt lM (sig δ) t + α * dt lM (sig lS.psi) t + β * dt lM (sig (cjT lS.psi)) t + …) + (2 * α * dt lM (Numerics.ba 0) t - α ^ 2 * Numerics.Aq 0) + (2 * β * dt lM (Numerics.ba 1) t - β ^ 2 * Numerics.Aq 1)
  simp only [E, sig_symm H ad an, sig_symm H ad an.cj, sig_cj H, cc, sig_sup.cross H sp, s0.cross H sp, x1]
  linarith only [Q, C, S0, S1]
end H7
end

noncomputable section
namespace H7
open Finset ComplexConjugate Filter
open Numerics (lM llab lcj Wm lh lg2 nA nd yy ly lv tu td bb ba Aq e10 vv nu)
lemma pauli {N M} (hN : M ≤ N) {t : T5 ℝ} (h : Anti t) (v : ℕ → ℝ) {ν : ℝ} (hν : ∑ a ∈ range M, v a ^ 2 < ν) : OS N (q1 M fun a b => v a * v b) t ≤ 2 * ν * nr N t := by
  obtain ⟨a, b⟩ := GcondM hN h (fun a b => v a * v b) (-2 * ν)
  --> a : 0 ≤ OS N (q1 M (g1 M fun a b => v a * v b)) t + 2 * (-2 * ν) * OS N (q1 M fun a b => v a * v b) t + (-2 * ν) ^ 2 * nr N t + PS N (q2 M (g2 fun a b => v a * v b)) t
  --> b : 0 ≤ 3 * OS N (q1 M (g1 M fun a b => v a * v b)) t - PS N (q2 M (g2 fun a b => v a * v b)) t - 2 * PS N (q2 M fun a b c d => g2 (fun a b => v a * v b) a b d c) t
  have e1 : g1 M (fun a b => v a * v b) = fun a b => (∑ a ∈ range M, v a ^ 2) * (v a * v b) := by ext a b; rw [sum_mul]; /-> a b : ℕ  ⊢ g1 M (fun a b => v a * v b) a b = ∑ i ∈ range M, v i ^ 2 * (v a * v b) -/ exact rc fun _ _ => by ring
  have e2 : (fun a b c d => g2 (fun a b => v a * v b) a b d c) = g2 fun a b => v a * v b := by ext; unfold g2; /-> ⊢ (fun a b => v a * v b) x✝ x✝³ * (fun a b => v a * v b) x✝² x✝¹ + (fun a b => v a * v b) x✝¹ x✝² * (fun a b => v a * v b) x✝³ x✝ = (fun a b => v a * v b) x✝¹ x✝³ * (fun a b => v a * v b) x✝² x✝ + (fun a b => v a * v b) x✝ x✝² * (fun a b => v a * v b) x✝³ x✝¹ -/ ring
  rw [e2] at b; rw [e1, q1_cmul, OS_cmul] at a b
  --> a : 0 ≤ (∑ a ∈ range M, v a ^ 2) * OS N (q1 M fun a b => v a * v b) t + … + (-2 * ν) ^ 2 * nr N t + …
  --> b : 0 ≤ 3 * ((∑ a ∈ range M, v a ^ 2) * OS N (q1 M fun a b => v a * v b) t) - … - 2 * PS N (q2 M (g2 fun a b => v a * v b)) t
  have p : 0 ≤ OS N (q1 M fun a b => v a * v b) t := by rw [q1_rank]; simp only [OS, S4, ← sq]; /-> ⊢ 0 ≤ 3 * ∑ x ∈ range N, ∑ x_1 ∈ range N, ∑ x_2 ∈ range N, ∑ x_3 ∈ range N, (∑ x_4 ∈ range M, v x_4 * t x_4 x x_1 x_2 x_3) ^ 2 + 2 * ∑ x ∈ range N, ∑ x_1 ∈ range N, ∑ x_2 ∈ range N, ∑ x_3 ∈ range N, (∑ x_4 ∈ range M, v x_4 * t x x_1 x_2 x_4 x_3) ^ 2 -/ positivity
  refine le_of_mul_le_mul_left ?_ (lt_of_le_of_lt (by positivity) hν)
  --> ⊢ ν * OS N (q1 M fun a b => v a * v b) t ≤ ν * (2 * ν * nr N t)
  linarith [mul_le_mul_of_nonneg_right hν.le p]
lemma ba_eq (s) : ba s = asm (bb s) := by
  funext a b c d e; unfold ba; split_ifs with h; swap; /-> a b c d e : ℕ;  h : ¬Numerics.act a + Numerics.act b + Numerics.act c + Numerics.act d + Numerics.act e < 3  ⊢ bb s 0 c d e a b - bb s 0 b d e a c + bb s 0 a d e b c + bb s 1 b c e a d - bb s 1 a c e b d + bb s 1 a b e c d - bb s 1 b c d a e + bb s 1 a c d b e - bb s 1 a b d c e + bb s 2 a b c d e = asm (bb s) a b c d e -/ rfl
  --> a b c d e : ℕ
  --> h : Numerics.act a + Numerics.act b + Numerics.act c + Numerics.act d + Numerics.act e < 3
  --> ⊢ 0 = asm (bb s) a b c d e
  have : ∀ t x y z p q, Numerics.act x + Numerics.act y + Numerics.act z < 3 → bb s t x y z p q = 0 := fun t x y z p q k => if_neg fun ⟨a, b, c, _⟩ => by simp [Numerics.act, a, b, c] at k
  simp (disch := omega) only [asm, this]; /-> ⊢ 0 = 0 - 0 + 0 + 0 - 0 + 0 - 0 + 0 - 0 + 0 -/ ring
lemma ba_sup {s a b c d e} (h : l5 a b c d e ≠ (8 + 12 * s) % 14) : ba s a b c d e = 0 := by
  have : ∀ t x y z p q, llab x + llab y + llab z + llab p + llab q = llab a + llab b + llab c + llab d + llab e → bb s t x y z p q = 0 := fun t x y z p q k =>
    if_neg (by unfold lg2 Numerics.gs; unfold l5 at h; /-> h : (llab a + llab b + llab c + llab d + llab e) % 14 ≠ (8 + 12 * s) % 14;  t x y z p q : ℕ;  k : llab x + llab y + llab z + llab p + llab q = llab a + llab b + llab c + llab d + llab e  ⊢ ¬(x < nA ∧ y < nA ∧ z < nA ∧ (llab p + llab q) % 14 = (8 + 12 * s + 13 * (llab x + llab y + llab z)) % 14) -/ omega)
  simp (disch := ring) only [ba_eq, asm, this]; ring
lemma sq_two (α β : ℂ) {K K' : ℕ} (a : K < 14) (b : K' < 14) (n : K ≠ K') (u v : ℕ → ℕ → ℝ) (w : ℕ → ℕ → ℂ) (e : ∀ k < 14, ∀ j, w k j = α * (if k = K then u k j else 0 : ℝ) + β * (if k = K' then v k j else 0 : ℝ)) :
    ∑ k ∈ range 14, ∑ j ∈ range nd, ‖w k j‖ ^ 2 = ‖α‖ ^ 2 * ∑ j ∈ range nd, Numerics.sqr (u K j) + ‖β‖ ^ 2 * ∑ j ∈ range nd, Numerics.sqr (v K' j) := by
  rw [rc (g := fun k => (if k = K then ‖α‖ ^ 2 * ∑ j ∈ range nd, Numerics.sqr (u k j) else 0) + if k = K' then ‖β‖ ^ 2 * ∑ j ∈ range nd, Numerics.sqr (v k j) else 0)]
  --> ⊢ ∑ i ∈ range 14, ((if i = K then ‖α‖ ^ 2 * ∑ j ∈ range nd, Numerics.sqr (u i j) else 0) + if i = K' then ‖β‖ ^ 2 * ∑ j ∈ range nd, Numerics.sqr (v i j) else 0) = …
  · simp [sum_add_distrib, a, b]
  --> ⊢ ∀ i < 14, ∑ j ∈ range nd, ‖w i j‖ ^ 2 = (if i = K then ‖α‖ ^ 2 * ∑ j ∈ range nd, Numerics.sqr (u i j) else 0) + if i = K' then ‖β‖ ^ 2 * ∑ j ∈ range nd, Numerics.sqr (v i j) else 0
  · intro k hk; simp only [e k hk]; /-> k : ℕ;  hk : k < 14  ⊢ ∑ x ∈ range nd, ‖α * ↑(if k = K then u k x else 0) + β * ↑(if k = K' then v k x else 0)‖ ^ 2 = (if k = K then ‖α‖ ^ 2 * ∑ j ∈ range nd, Numerics.sqr (u k j) else 0) + if k = K' then ‖β‖ ^ 2 * ∑ j ∈ range nd, Numerics.sqr (v k j) else 0 -/ split_ifs <;> first | omega | simp [mul_pow, mul_sum, Numerics.sqr, ← sq]
variable (H : Facts)
include H
lemma yy_s {s t x y z} (hs : s < 2) (ht : t < 3) (hx : x < nA) (hy : y < nA) (hz : z < nA) (v : ℕ → ℝ) :
    (t ≠ 0 → ∑ e ∈ range (Numerics.ne t), yy s t y x z e * v e = -∑ e ∈ range (Numerics.ne t), yy s t x y z e * v e) ∧
    (t ≠ 1 → ∑ e ∈ range (Numerics.ne t), yy s t x z y e * v e = -∑ e ∈ range (Numerics.ne t), yy s t x y z e * v e) := by
  simp only [← sum_neg_distrib, ← neg_mul]
  --> ⊢ (t ≠ 0 → … = ∑ x_1 ∈ range (Numerics.ne t), -yy s t x y z x_1 * v x_1) ∧ (t ≠ 1 → … = ∑ x_1 ∈ range (Numerics.ne t), -yy s t x y z x_1 * v x_1)
  exact ⟨fun n => rc fun e he => by rw [(f_yy H s hs t ht x hx y hy z hz e he).1.resolve_left n], fun n => rc fun e he => by rw [(f_yy H s hs t ht x hx y hy z hz e he).2.resolve_left n]⟩
lemma ba_am {s} (hs : s < 2) : AM (ba s) := by
  rw [ba_eq]; refine asm_am (fun t ht n x y z a b ha hb => ?_) (fun t ht n x y z a b => ?_) fun t ht n x y z a b => ?_ <;> rw [bb, bb, apply_ite Neg.neg]
  --> t : ℕ;  ht : t < 3;  n : t ≠ 1;  x y z a b : ℕ;  ha : a < lM;  hb : b < lM
  --> ⊢ (if x < nA ∧ y < nA ∧ z < nA ∧ lg2 b a = Numerics.gs s x y z then ∑ e ∈ range (Numerics.ne t), yy s t x y z e * Numerics.bv b a e else 0) = if x < nA ∧ y < nA ∧ z < nA ∧ lg2 a b = Numerics.gs s x y z then -∑ e ∈ range (Numerics.ne t), yy s t x y z e * Numerics.bv a b e else -0
  · refine if_congr (by rw [lg2_comm]) ?_ neg_zero.symm
    --> ⊢ ∑ e ∈ range (Numerics.ne t), yy s t x y z e * Numerics.bv b a e = -∑ e ∈ range (Numerics.ne t), yy s t x y z e * Numerics.bv a b e
    rw [← sum_neg_distrib]; refine rc fun e he => ?_
    --> e : ℕ;  he : e < Numerics.ne t
    --> ⊢ yy s t x y z e * Numerics.bv b a e = -(yy s t x y z e * Numerics.bv a b e)
    have g : Numerics.sg (Numerics.se e) = -1 := by rw [Numerics.ne, if_neg n] at he; /-> he : e < Numerics.nE -/ simp [Numerics.sg, Numerics.se, he]
    have : mv Wm (Numerics.Ye e) b a = -1 * mv Wm (Numerics.Ye e) a b := by
      rw [mv, mv, ← S2_cmul]; /-> ⊢ (S2 lM fun c d => Wm b a c d * Numerics.Ye e c d) = S2 lM fun a_1 b_1 => -1 * (Wm a b a_1 b_1 * Numerics.Ye e a_1 b_1) -/ exact (S2w _).trans (S2c fun c hc d hd => by simp only [(Wm_s H ha hb hc hd).2.1, Numerics.Ye, g]; /-> c : ℕ;  hc : c < lM;  d : ℕ;  hd : d < lM  ⊢ Wm a b c d * (Numerics.Yz d c e + -1 * Numerics.Yz c d e) = -1 * (Wm a b c d * (Numerics.Yz c d e + -1 * Numerics.Yz d c e)) -/ ring)
    simp only [Numerics.bv, ← WY_eq H ha hb, ← WY_eq H hb ha, this, Numerics.Pe, g]; /-> ⊢ yy s t x y z e * (Numerics.Pz b a e + -1 * Numerics.Pz a b e - -1 * mv Wm (Numerics.Ye e) a b) = -(yy s t x y z e * (Numerics.Pz a b e + -1 * Numerics.Pz b a e - mv Wm (Numerics.Ye e) a b)) -/ ring
  --> t : ℕ;  ht : t < 3;  n : t ≠ 0;  x y z a b : ℕ
  --> ⊢ (if y < nA ∧ x < nA ∧ z < nA ∧ lg2 a b = Numerics.gs s y x z then ∑ e ∈ range (Numerics.ne t), yy s t y x z e * Numerics.bv a b e else 0) = if x < nA ∧ y < nA ∧ z < nA ∧ lg2 a b = Numerics.gs s x y z then -∑ e ∈ range (Numerics.ne t), yy s t x y z e * Numerics.bv a b e else -0
  · exact if_ctx_congr (by unfold Numerics.gs; omega) (fun ⟨a, b, c, _⟩ => (yy_s H hs ht a b c _).1 n) fun _ => neg_zero.symm
  --> t : ℕ;  ht : t < 3;  n : t ≠ 1;  x y z a b : ℕ
  --> ⊢ (if x < nA ∧ z < nA ∧ y < nA ∧ lg2 a b = Numerics.gs s x z y then ∑ e ∈ range (Numerics.ne t), yy s t x z y e * Numerics.bv a b e else 0) = if x < nA ∧ y < nA ∧ z < nA ∧ lg2 a b = Numerics.gs s x y z then -∑ e ∈ range (Numerics.ne t), yy s t x y z e * Numerics.bv a b e else -0
  · exact if_ctx_congr (by unfold Numerics.gs; omega) (fun ⟨a, b, c, _⟩ => (yy_s H hs ht a b c _).2 n) fun _ => neg_zero.symm
lemma Aq_eq {s} (hs : s < 2) : Aq s = 3 * Numerics.A2 s 0 + 6 * Numerics.A2 s 1 + Numerics.A2 s 2 + 3 * S4 nA (tu s) + 2 * S4 nA (td s) := by
  have y1 : ∀ {x y z} t, t = 1 ∨ t = 2 → x < nA → y < nA → z < nA → ∀ k j p, ly s k j t p y x z = -ly s k j t p x y z := fun t h a b c k j p => (yy_s H hs (by omega) a b c _).1 (by omega)
  have y2 : ∀ {x y z} t, t = 0 ∨ t = 2 → x < nA → y < nA → z < nA → ∀ k j p, ly s k j t p x z y = -ly s k j t p x y z := fun t h a b c k j p => (yy_s H hs (by omega) a b c _).2 (by omega)
  have y3 : ∀ {x y z}, x < nA → y < nA → z < nA → ∀ k j p, lv s k j p y x z = -lv s k j p x y z := fun a b c k j p => (yy_s H hs (t := 1) (by omega) a b c _).1 (by omega)
  let K := fun a b c d => (Numerics.gs s b c d + 13 * llab a) % 14
  let U := fun a b c d k j => ly s k j 0 a b c d - ly s k j 0 b a c d + ly s k j 1 c a b d - ly s k j 1 d a b c
  let V := fun a b c d k j => lv s k j a b c d - lv s k j b a c d + lv s k j c a b d + ly s k j 2 d a b c
  have n : ∀ {k k'} {u v : ℕ → ℕ → ℝ}, k = k' → (∀ k j, u k j = -v k j) → ∑ j ∈ range nd, Numerics.sqr (u k j) = ∑ j ∈ range nd, Numerics.sqr (v k' j) := fun a b => by simp [a, b, Numerics.sqr]
  have z : ∀ k {u : ℕ → ℕ → ℝ}, (∀ k j, u k j = -u k j) → ∑ j ∈ range nd, Numerics.sqr (u k j) = 0 := fun k u b => by simp only [CharZero.eq_neg_self_iff] at b; /-> k : ℕ;  u : ℕ → ℕ → ℝ;  b : ∀ (k j : ℕ), u k j = 0  ⊢ ∑ j ∈ range nd, Numerics.sqr (u k j) = 0 -/ simp [b, Numerics.sqr]
  have k : ∀ a b c d, K b a c d = K a b c d ∧ K a c b d = K a b c d ∧ K a b d c = K a b c d := fun a b c d => by simp only [K, Numerics.gs]; /-> a b c d : ℕ  ⊢ (long) -/ omega
  have u1 : ∀ {a b c d}, a < nA → b < nA → c < nA → d < nA → ∀ k j, U b a c d k j = -U a b c d k j := fun {_ _ c d} a b hc hd k j => by simp only [U]; /-> c d : ℕ;  a : x✝¹ < nA;  b : x✝ < nA;  hc : c < nA;  hd : d < nA;  k j : ℕ  ⊢ ly s k j 0 x✝ x✝¹ c d - ly s k j 0 x✝¹ x✝ c d + ly s k j 1 c x✝ x✝¹ d - ly s k j 1 d x✝ x✝¹ c = -(ly s k j 0 x✝¹ x✝ c d - ly s k j 0 x✝ x✝¹ c d + ly s k j 1 c x✝¹ x✝ d - ly s k j 1 d x✝¹ x✝ c) -/ linarith [y1 1 (by omega) a b hd k j c, y1 1 (by omega) a b hc k j d]
  have u2 : ∀ {a b c d}, a < nA → b < nA → c < nA → d < nA → ∀ k j, U a b d c k j = -U a b c d k j := fun {a b _ _} ha hb c d k j => by simp only [U]; /-> a b : ℕ;  ha : a < nA;  hb : b < nA;  c : x✝¹ < nA;  d : x✝ < nA;  k j : ℕ  ⊢ ly s k j 0 a b x✝ x✝¹ - ly s k j 0 b a x✝ x✝¹ + ly s k j 1 x✝ a b x✝¹ - ly s k j 1 x✝¹ a b x✝ = -(ly s k j 0 a b x✝¹ x✝ - ly s k j 0 b a x✝¹ x✝ + ly s k j 1 x✝¹ a b x✝ - ly s k j 1 x✝ a b x✝¹) -/ linarith [y2 0 (by omega) hb c d k j a, y2 0 (by omega) ha c d k j b]
  have v1 : ∀ {a b c d}, a < nA → b < nA → c < nA → d < nA → ∀ k j, V b a c d k j = -V a b c d k j := fun {_ _ c d} a b hc hd k j => by simp only [V]; /-> c d : ℕ;  a : x✝¹ < nA;  b : x✝ < nA;  hc : c < nA;  hd : d < nA;  k j : ℕ  ⊢ lv s k j x✝ x✝¹ c d - lv s k j x✝¹ x✝ c d + lv s k j c x✝ x✝¹ d + ly s k j 2 d x✝ x✝¹ c = -(lv s k j x✝¹ x✝ c d - lv s k j x✝ x✝¹ c d + lv s k j c x✝¹ x✝ d + ly s k j 2 d x✝¹ x✝ c) -/ linarith [y3 a b hd k j c, y1 2 (by omega) a b hc k j d]
  have v2 : ∀ {a b c d}, a < nA → b < nA → c < nA → d < nA → ∀ k j, V a c b d k j = -V a b c d k j := fun {a _ _ d} ha b c hd k j => by simp only [V]; /-> a d : ℕ;  ha : a < nA;  b : x✝¹ < nA;  c : x✝ < nA;  hd : d < nA;  k j : ℕ  ⊢ lv s k j a x✝ x✝¹ d - lv s k j x✝ a x✝¹ d + lv s k j x✝¹ a x✝ d + ly s k j 2 d a x✝ x✝¹ = -(lv s k j a x✝¹ x✝ d - lv s k j x✝¹ a x✝ d + lv s k j x✝ a x✝¹ d + ly s k j 2 d a x✝¹ x✝) -/ linarith [y3 b c hd k j a, y2 2 (by omega) ha b c k j d]
  have a1 := sort2 (M := nA) (f := fun a b => S2 nA (tu s a b)) (fun a ha b hb => S2c fun c hc d hd => n (k a b c d).1 (u1 ha hb hc hd))
    fun a ha => (S2c (f := tu s a a) fun c hc d hd => z (K a a c d) (u1 ha ha hc hd)).trans (by simp [S2])
  --> a1 : (S2 nA fun a b => S2 nA (tu s a b)) = 2 * S2 nA fun a b => if b < a then S2 nA (tu s a b) else 0
  rw [S2c (f := fun a b => if b < a then _ else _) fun a ha b hb => by rw [sort2 (f := tu s a b) (fun c hc d hd => n (k a b c d).2.2 (u2 ha hb hc hd)) fun c hc => z (K a b c c) (u2 ha hb hc hc)]] at a1
  --> a1 : (S2 nA fun a b => S2 nA (tu s a b)) = 2 * S2 nA fun a b => if b < a then 2 * S2 nA fun a_1 b_1 => if b_1 < a_1 then tu s a b a_1 b_1 else 0 else 0
  have a2 := sort3 (M := nA) (f := fun a b c => ∑ d ∈ range nA, td s a b c d) (fun a ha b hb c hc => rc fun d hd => n (k a b c d).1 (v1 ha hb hc hd)) (fun a ha b hb c hc => rc fun d hd => n (k a b c d).2.1 (v2 ha hb hc hd))
    fun a ha c hc => sum_eq_zero fun d hd => z (K a a c d) (v1 ha ha hc (mem_range.1 hd))
  --> a2 : (S3 nA fun a b c => ∑ d ∈ range nA, td s a b c d) = 6 * S3 nA fun a b c => if b < a ∧ c < b then ∑ d ∈ range nA, td s a b c d else 0
  rw [show S4 nA (tu s) = _ from a1, show S4 nA (td s) = _ from a2, Aq]
  simp only [S2, S3, ite_and, sum_ite_irrel, sum_const_zero, ← mul_ite_zero, ← mul_sum]; ring
lemma TB_eq (α β) : TB (ZZ α β 0) (fun x y z => -ZZ α β 0 x y z) (ZZ α β 1) (fun x y z => -ZZ α β 1 x y z) = ‖α‖ ^ 2 * S4 nA (tu 0) + ‖β‖ ^ 2 * S4 nA (tu 1) ∧
    TB (fun x y z => sw (ZZ α β 1 x y z)) (fun x y z => -sw (ZZ α β 1 x y z)) (fun x y z => sw (ZZ α β 1 x y z)) (ZZ α β 2) = ‖α‖ ^ 2 * S4 nA (td 0) + ‖β‖ ^ 2 * S4 nA (td 1) := by
  have n : ∀ k j p Z, Lv k j p (-Z) = -Lv k j p Z := fun _ _ _ _ => map_neg _ _
  have Y : ∀ {k}, k < 14 → ∀ a b c d p x y z s t v, llab p + llab x + llab y + llab z = llab a + llab b + llab c + llab d →
      ys ((k + llab p) % 14) s t x y z v = if k = (Numerics.gs s b c d + 13 * llab a) % 14 then ∑ e ∈ range (Numerics.ne t), yy s t x y z e * v e else 0 :=
    fun _ _ _ _ _ _ _ _ _ _ _ _ _ => if_congr (by unfold Numerics.gs; omega) rfl rfl
  constructor <;> simp only [TB, S4, mul_sum, ← sum_add_distrib] <;> refine S4c fun a ha b hb c hc d hd => ?_
  --> a : ℕ;  ha : a < nA;  b : ℕ;  hb : b < nA;  c : ℕ;  hc : c < nA;  d : ℕ;  hd : d < nA
  --> ⊢ ∑ x ∈ range 14, ∑ x_1 ∈ range nd, ‖Lv x x_1 a (ZZ α β 0 b c d) + Lv x x_1 b (-ZZ α β 0 a c d) + Lv x x_1 c (ZZ α β 1 a b d) + Lv x x_1 d (-ZZ α β 1 a b c)‖ ^ 2 = ‖α‖ ^ 2 * tu 0 a b c d + ‖β‖ ^ 2 * tu 1 a b c d
  · let U := fun s k j => ly s k j 0 a b c d - ly s k j 0 b a c d + ly s k j 1 c a b d - ly s k j 1 d a b c
    refine sq_two α β (K := (Numerics.gs 0 b c d + 13 * llab a) % 14) (K' := (Numerics.gs 1 b c d + 13 * llab a) % 14) (by omega) (by omega) (by unfold Numerics.gs; omega) (U 0) (U 1) _ fun k hk j => ?_
    --> k : ℕ;  hk : k < 14;  j : ℕ
    --> ⊢ Lv k j a (ZZ α β 0 b c d) + Lv k j b (-ZZ α β 0 a c d) + Lv k j c (ZZ α β 1 a b d) + Lv k j d (-ZZ α β 1 a b c) = α * ↑(if k = (Numerics.gs 0 b c d + 13 * llab a) % 14 then U 0 k j else 0) + β * ↑(if k = (Numerics.gs 1 b c d + 13 * llab a) % 14 then U 1 k j else 0)
    simp only [n, Lv_eq H hk ha, Lv_eq H hk hb, Lv_eq H hk hc, Lv_eq H hk hd]; simp (disch := omega) only [Y hk a b c d, U, ly]; split_ifs <;> push_cast <;> ring
  --> a : ℕ;  ha : a < nA;  b : ℕ;  hb : b < nA;  c : ℕ;  hc : c < nA;  d : ℕ;  hd : d < nA
  --> ⊢ ∑ x ∈ range 14, ∑ x_1 ∈ range nd, ‖Lv x x_1 a (sw (ZZ α β 1 b c d)) + Lv x x_1 b (-sw (ZZ α β 1 a c d)) + Lv x x_1 c (sw (ZZ α β 1 a b d)) + Lv x x_1 d (ZZ α β 2 a b c)‖ ^ 2 = ‖α‖ ^ 2 * td 0 a b c d + ‖β‖ ^ 2 * td 1 a b c d
  · let U := fun s k j => lv s k j a b c d - lv s k j b a c d + lv s k j c a b d + ly s k j 2 d a b c
    refine sq_two α β (K := (Numerics.gs 0 b c d + 13 * llab a) % 14) (K' := (Numerics.gs 1 b c d + 13 * llab a) % 14) (by omega) (by omega) (by unfold Numerics.gs; omega) (U 0) (U 1) _ fun k hk j => ?_
    --> k : ℕ;  hk : k < 14;  j : ℕ
    --> ⊢ Lv k j a (sw (ZZ α β 1 b c d)) + Lv k j b (-sw (ZZ α β 1 a c d)) + Lv k j c (sw (ZZ α β 1 a b d)) + Lv k j d (ZZ α β 2 a b c) = α * ↑(if k = (Numerics.gs 0 b c d + 13 * llab a) % 14 then U 0 k j else 0) + β * ↑(if k = (Numerics.gs 1 b c d + 13 * llab a) % 14 then U 1 k j else 0)
    simp only [n, Lv_eq H hk ha, Lv_eq H hk hb, Lv_eq H hk hc, Lv_eq H hk hd]; simp (disch := omega) only [Y hk a b c d, U, ly, lv]; split_ifs <;> push_cast <;> ring
lemma lower {ψ} (hψ : Mol.IsState ψ) : 10 * e10 - 4.9 - 2 * ∑ j ∈ range 3, nu j + Numerics.enn ≤ Mol.energy ψ := by
  obtain ⟨F, g, c, n1, en⟩ := state_good hψ
  --> F : Cf 5 → ℂ;  g : Good F;  c : CS F;  n1 : ∫ (x : Cf 5), ‖F x‖ ^ 2 = 1;  en : Mol.energy ψ = Etot F
  obtain ⟨e, he, hp⟩ := frame_ex lM (fun p => fu (ff p)) (bessel H)
  --> e : ℕ → Fn;  he : Frame e;  hp : ∀ p < lM, e p = ↑(fu (ff p))
  obtain ⟨t, ht⟩ : ∃ t : T5 ℂ, t = fun a b c d f => CC F (e a) (e b) (e c) (e d) (e f) := ⟨_, rfl⟩
  obtain ⟨u, T, le⟩ := five H he hp (hw H) g c (ZZ (t 2 1 0 1 0) (t 1 2 0 2 0)) (ZZ_sw _ _) ht
  --> u : ℕ → ℝ;  le : ∀ (N : ℕ), lM ≤ N → (fun N => OS N q1C t + PS N q2C t) N ≤ u N
  let R : ℕ → T5 ℝ := fun r a b c d e => prt r (t a b c d e)
  have an : ∀ r, Anti (R r) := fun r => by
    --> r : ℕ  ⊢ Anti (R r)
    have : ∀ z, prt r (-z) = -prt r z := fun z => by unfold prt; /-> z : ℂ  ⊢ (if r = 0 then (-z).re else (-z).im) = -if r = 0 then z.re else z.im -/ split_ifs <;> rfl
    constructor <;> intros <;> simp only [R, ht, ← this]
    --> ⊢ prt r (CC F (e b✝) (e a✝) (e c✝) (e d✝) (e e✝)) = prt r (-CC F (e a✝) (e b✝) (e c✝) (e d✝) (e e✝))
    exacts [congrArg _ (g.anti.s1 ..), congrArg _ (g.anti.s2 ..), congrArg _ (g.anti.s4 ..)]
  have nb : ∀ N, nr N (R 0) + nr N (R 1) ≤ 1 := fun N => by
    --> N : ℕ  ⊢ nr N (R 0) + nr N (R 1) ≤ 1
    have := normB he c N
    --> this : (S5 N fun a b c d f => ‖CC F (e a) (e b) (e c) (e d) (e f)‖ ^ 2) ≤ ∫ (x : Cf 5), ‖F x‖ ^ 2
    rw [n1] at this; /-> this : (S5 N fun a b c d f => ‖CC F (e a) (e b) (e c) (e d) (e f)‖ ^ 2) ≤ 1 -/ simpa [nr, S5, R, prt, nsqC, sum_add_distrib, ht] using this
  have sp : ∀ N, OS N q1C t + PS N q2C t = OS N (q1 lM hh) (R 0) + OS N (q1 lM hh) (R 1) + (PS N (q2 lM Wm) (R 0) + PS N (q2 lM Wm) (R 1)) := fun N => by
    --> N : ℕ
    --> ⊢ OS N q1C t + PS N q2C t = OS N (q1 lM hh) (R 0) + OS N (q1 lM hh) (R 1) + (PS N (q2 lM Wm) (R 0) + PS N (q2 lM Wm) (R 1))
    unfold q1C q2C; rw [OS_add, PS_add]; /-> ⊢ OS N (fun c => q1 lM hh fun p => (c p).re) t + OS N (fun c => q1 lM hh fun p => (c p).im) t + (PS N (fun c => q2 lM Wm fun a b => (c a b).re) t + PS N (fun c => q2 lM Wm fun a b => (c a b).im) t) = … -/ rfl
  have G : ∀ α β k, S3 nA (fun x y z => gainv (ZZ α β k x y z) (slc t k x y z)) = ∑ r ∈ range 2, ∑ s ∈ range 2,
      (2 * prt r (if s = 0 then α else β) * PL (bb s) (R r) k - prt r (if s = 0 then α else β) ^ 2 * Numerics.A2 s k) := fun α β k => by
    --> α β : ℂ;  k : ℕ
    --> ⊢ (S3 nA fun x y z => gainv (ZZ α β k x y z) (slc t k x y z)) = ∑ r ∈ range 2, ∑ s ∈ range 2, (2 * prt r (if s = 0 then α else β) * PL (bb s) (R r) k - prt r (if s = 0 then α else β) ^ 2 * Numerics.A2 s k)
    have p : ∀ r s, PL (bb s) (R r) k = S3 nA fun x y z => S2 lM fun a b => ys (lg2 a b) s k x y z (Numerics.bv a b) * prt r (slc t k x y z a b) := fun r s => by
      --> r s : ℕ
      --> ⊢ PL (bb s) (R r) k = S3 nA fun x y z => S2 lM fun a b => ys (lg2 a b) s k x y z (Numerics.bv a b) * prt r (slc t k x y z a b)
      rw [← S3_lt (f_ring H).2.2.2.1]; refine S3c fun x _ y _ z _ => ?_
      --> x : ℕ;  x✝² : x < lM;  y : ℕ;  x✝¹ : y < lM;  z : ℕ;  x✝ : z < lM
      --> ⊢ (S2 lM fun a b => bb s k x y z a b * slc (R r) k x y z a b) = if x < nA ∧ y < nA ∧ z < nA then … else 0
      split_ifs with h
      --> h : x < nA ∧ y < nA ∧ z < nA
      --> ⊢ (S2 lM fun a b => bb s k x y z a b * slc (R r) k x y z a b) = S2 lM fun a b => ys (lg2 a b) s k x y z (Numerics.bv a b) * prt r (slc t k x y z a b)
      · simp only [bb, ys, h, true_and, slc, apply_ite (prt r), R]
      --> h : ¬(x < nA ∧ y < nA ∧ z < nA)  ⊢ (S2 lM fun a b => bb s k x y z a b * slc (R r) k x y z a b) = 0
      · unfold S2; /-> ⊢ ∑ a ∈ range lM, ∑ b ∈ range lM, (fun a b => bb s k x y z a b * slc (R r) k x y z a b) a b = 0 -/ exact sum_eq_zero fun _ _ => sum_eq_zero fun _ _ => mul_eq_zero_of_left (if_neg (by omega)) _
    have a : ∀ s, Numerics.A2 s k = S3 nA fun x y z => q1 (Numerics.ne k) (Numerics.AA (Numerics.gs s x y z)) (yy s k x y z) := fun _ => rfl
    simp only [gain_ZZ H, p, a, sum_range_succ, sum_range_zero, zero_add]; simp only [S3, sum_add_distrib, sum_sub_distrib, ← mul_sum]
  let J := fun r => (2 * R r 2 1 0 1 0 * dt lM (ba 0) (R r) - R r 2 1 0 1 0 ^ 2 * Aq 0) + (2 * R r 1 2 0 2 0 * dt lM (ba 1) (R r) - R r 1 2 0 2 0 ^ 2 * Aq 1)
  have key : ∀ N, lM ≤ N → ∀ r, (10 * e10 - 2 * ∑ j ∈ range 3, nu j) * nr N (R r) ≤ OS N (q1 lM hh) (R r) + PS N (q2 lM Wm) (R r) + J r := fun N hN r => by
    --> N : ℕ;  hN : lM ≤ N;  r : ℕ
    --> ⊢ (10 * e10 - 2 * ∑ j ∈ range 3, nu j) * nr N (R r) ≤ OS N (q1 lM hh) (R r) + PS N (q2 lM Wm) (R r) + J r
    have l := fun {a} => lcj_lt H (a := a)
    --> l : ∀ {a : ℕ}, a < lM → lcj a < lM
    have m := ba_am H one_lt_two
    --> m : AM (ba 1)
    have a := temple H hN (an r) (ba_am H two_pos) ⟨fun a b c d e => m.s1 (l a) (l b) (l c) (l d) (l e), fun a b c d e => m.s2 (l a) (l b) (l c) (l d) (l e), fun a b c d e => m.s4 (l a) (l b) (l c) (l d) (l e)⟩
      (fun _ _ _ _ _ _ _ _ _ _ h => ba_sup h) fun _ a _ b _ c _ d _ e h => ba_sup (by have := l5_cj H a b c d e; unfold l5 at *; omega)
    --> a : 0 ≤ QN N (R r) + (2 * R r 2 1 0 1 0 * dt lM (ba 0) (R r) - R r 2 1 0 1 0 ^ 2 * Aq 0) + (2 * R r 1 2 0 2 0 * dt lM (ba 1) (R r) - R r 1 2 0 2 0 ^ 2 * Aq 1)
    have b := rl fun j hj => pauli hN (an r) (vv j) ((f_dh H).2 j hj)
    --> b : ∑ i ∈ range 3, OS N (q1 lM fun a b => vv i a * vv i b) (R r) ≤ ∑ i ∈ range 3, 2 * nu i * nr N (R r)
    rw [← sum_mul, ← mul_sum] at b; rw [QN] at a
    --> a : 0 ≤ OS N (q1 lM lh) (R r) + PS N (q2 lM Wm) (R r) - 10 * e10 * nr N (R r) + … + …
    --> b : ∑ i ∈ range 3, OS N (q1 lM fun a b => vv i a * vv i b) (R r) ≤ (2 * ∑ i ∈ range 3, nu i) * nr N (R r)
    unfold hh; rw [q1_sub, OS_sub, q1_sum, OS_sum]; simp only [J]; /-> ⊢ … ≤ OS N (q1 lM lh) (R r) - ∑ i ∈ range 3, OS N (q1 lM fun a b => vv i a * vv i b) (R r) + PS N (q2 lM Wm) (R r) + (2 * R r 2 1 0 1 0 * dt lM (ba 0) (R r) - R r 2 1 0 1 0 ^ 2 * Aq 0 + (2 * R r 1 2 0 2 0 * dt lM (ba 1) (R r) - R r 1 2 0 2 0 ^ 2 * Aq 1)) -/ linarith only [a, b]
  have neg : 10 * e10 - 2 * ∑ j ∈ range 3, nu j ≤ 0 := by
    linarith [(f_gap H).2.2.2.2.1, sum_nonneg (s := range 3) fun j hj => le_trans (by positivity) ((f_dh H).2 j (mem_range.1 hj)).le]
  have fin := ge_of_tendsto (b := 10 * e10 - 2 * ∑ j ∈ range 3, nu j - J 0 - J 1) T (eventually_atTop.2 ⟨lM, fun N hN => by
    --> N : ℕ;  hN : lM ≤ N  ⊢ 10 * e10 - 2 * ∑ j ∈ range 3, nu j - J 0 - J 1 ≤ u N
    linarith only [le N hN, sp N, key N hN 0, key N hN 1, mul_le_mul_of_nonpos_left (nb N) neg]⟩)
  simp only [G, TB_eq H, J, ba_eq, asm_dt _ (an _), Aq_eq H two_pos, Aq_eq H one_lt_two, n1, enn_eq, sum_range_succ _ 1, sum_range_one, if_true, one_ne_zero, if_false] at fin
  have r : ∀ a b c d e, ‖t a b c d e‖ ^ 2 = R 0 a b c d e ^ 2 + R 1 a b c d e ^ 2 := fun _ _ _ _ _ => nsqC _
  simp only [r, show ∀ r a b c d e, prt r (t a b c d e) = R r a b c d e from fun _ _ _ _ _ _ => rfl] at fin
  rw [en]; /-> ⊢ 10 * e10 - 4.9 - 2 * ∑ j ∈ range 3, nu j + Numerics.enn ≤ Etot F -/ linarith only [fin]
lemma final {lo up : ℝ} (h : lo ≤ 10 * e10 - 4.9 - 2 * ∑ j ∈ range 3, nu j + Numerics.enn ∧ Numerics.eup ≤ up) : Claim lo ∧ ¬Claim up := by
  have lb : ∀ E ∈ Mol.energy '' {ψ | Mol.IsState ψ}, lo ≤ E := by rintro _ ⟨ψ, s, rfl⟩; /-> ψ : (Fin 5 → Space) → ℝ;  s : ψ ∈ {ψ | Mol.IsState ψ}  ⊢ lo ≤ Mol.energy ψ -/ exact h.1.trans (lower H s)
  refine ⟨le_csInf (by_contra fun n => ?_) lb, fun c => ?_⟩
  --> n : ¬((molecule 5 3 nuclei).energy '' {ψ | (molecule 5 3 nuclei).IsState ψ}).Nonempty  ⊢ False
  · exact lt_irrefl _ (upper H (b := Numerics.eup) fun ψ s => absurd ⟨_, ψ, s, rfl⟩ n)
  --> c : Claim up  ⊢ False
  · exact (upper H fun ψ s => le_trans c (csInf_le ⟨lo, lb⟩ ⟨ψ, s, rfl⟩)).not_ge h.2
end H7
end

theorem main : Facts → Claim (-2.7956862) ∧ ¬Claim (-2.7904205) :=
  fun H => H7.final H (H7.f_fin H)
```
